# The jellium model of sodium: bounds proved in Lean

## Problem

I want rigorous lower and upper bounds on the ground-state energy of the jellium model of sodium metal, in hartree per electron. There is one electron for each cube of side 6.448 bohr, so the Wigner–Seitz radius is 4 bohr. The electrons are nonrelativistic, have spin 1/2 and repel as 1/r, and a rigid, uniform positive background makes the system neutral. The energy includes the background's own. The n³ electrons move in all of space, and the background fills n × n × n cells, in the limit of large n.

## Result

The exact value is between -0.08628 and -0.0590012. The bounds differ by 32% of the size of the lower one.

## The claim in Lean 4

```lean
import Mathlib

open MeasureTheory

abbrev Space := EuclideanSpace ℝ (Fin 3)

/-- `ψ` is a normalised state of `N` electrons, of which the first `up` have spin up. -/
def IsState (N up : ℕ) (ψ : (Fin N → Space) → ℝ) : Prop :=
  ContDiff ℝ (⊤ : ℕ∞) ψ ∧ HasCompactSupport ψ ∧
    (∀ i j : Fin N, i ≠ j → (i.val < up ↔ j.val < up) → ∀ x, ψ (x ∘ Equiv.swap i j) = -ψ x) ∧
    ∫ x, ψ x ^ 2 = 1

noncomputable def kinetic {N : ℕ} (ψ : (Fin N → Space) → ℝ) : ℝ :=
  1 / 2 * ∫ x, ∑ i, ∑ k, fderiv ℝ ψ x (Pi.single i (EuclideanSpace.single k 1)) ^ 2

/-- The mean energy of `ψ`, if particles at `x` have the potential energy `V x`. -/
noncomputable def energy {N : ℕ} (V ψ : (Fin N → Space) → ℝ) : ℝ :=
  kinetic ψ + ∫ x, V x * ψ x ^ 2

/-- The edges of a cell, which has one electron and a unit of uniform positive charge. -/
noncomputable def edge : Fin 3 → Space :=
  ![!₂[6.448, 0, 0], !₂[0, 6.448, 0], !₂[0, 0, 6.448]]

/-- The electric potential at `r` of the positive charge in `n` cells along each edge. -/
noncomputable def background (n : ℕ) (r : Space) : ℝ :=
  ∫ t in Set.Icc (0 : Fin 3 → ℝ) (fun _ => n), 1 / ‖r - ∑ k, t k • edge k‖

/-- The Coulomb energy of electrons at `x` and of that positive charge. -/
noncomputable def coulomb {N : ℕ} (n : ℕ) (x : Fin N → Space) : ℝ :=
  (∑ i, ∑ j ∈ Finset.Iio i, 1 / ‖x i - x j‖) - (∑ i, background n (x i)) +
    (∫ t in Set.Icc (0 : Fin 3 → ℝ) (fun _ => n), background n (∑ k, t k • edge k)) / 2

/-- At every large enough size, every state's energy per electron is at least `bound`. -/
def Claim (bound : ℝ) : Prop :=
  ∀ᶠ n : ℕ in Filter.atTop, ∀ ψ, IsState (n ^ 3) (n ^ 3 / 2) ψ →
    n ^ 3 * bound ≤ energy (coulomb n) ψ
```

## Numerical facts

These assertions were checked in ball arithmetic. The proof assumes them, as the proposition `Facts` about exact real numbers, with their definitions in the namespace `Numerics`. A body of `...` stands for an array in the certificate.

```python
# ---------------------------------------------------------------- Upper bound
# Momenta are in units of the Fermi momentum, and volumes in units of the Fermi ball.
def sizeU(i: Nat) -> Nat: ...
def parU(i: Nat) -> Real: ...
def lensC(i: Nat) -> Real: ...
def lensS(i: Nat) -> Real: ...
# Radial grids: 0 and 1 for transfers (coarse, fine), 2 and 3 for momenta (coarse, fine).
def grid(g: Nat, i: Nat) -> Real: ...
def parent(i: Nat) -> Nat: ...

assert all(grid(g, 0) == 0 and 23 <= grid(g, sizeU(g)) and all(0 <= grid(g, i) and grid(g, i) <= grid(g, i + 1) and grid(g, i + 1) <= 30 for i in range(sizeU(g))) for g in range(4))
assert all(0 < parU(i) for i in range(8))
assert all(0 <= lensC(i) and 0 < lensS(i) and lensS(i) <= 2.5 for i in range(sizeU(4)))
assert all(parent(i) < sizeU(2) and grid(2, parent(i)) <= grid(3, i) and grid(3, i + 1) <= grid(2, parent(i) + 1) for i in range(sizeU(3)))

kF = exp(log(3 * pi ** 2) / 3) / 6.448
vF = 2 * kF / (3 * pi)
damp = 1 / (1 + parU(1))

def lens(x: Real) -> Real:
    return max(2 - x, 0) ** 2 * (4 + x) / 16
def amp(x: Real) -> Real:
    return sum(lensC(j) * lens(x / lensS(j)) for j in range(sizeU(4)))
# Bounds over an interval [a, b] of the amplitude, the structure factor, and the bare and screened potentials.
def uLo(a: Real, b: Real) -> Real:
    return amp(b) if 0.000000001 < a else 0
def sLo(a: Real) -> Real:
    return max(1 - lens(a) - 0.000000000001, 0)
def sHi(b: Real) -> Real:
    return 1 - lens(b) + 0.000000000001
def vLo(a: Real, b: Real) -> Real:
    return vF / b ** 2 if parU(0) <= a and b <= 13.9 else 0
def vHi(a: Real) -> Real:
    return vF / max(a, parU(0)) ** 2 if a <= 14.01 else 0
def gLo(a: Real, b: Real) -> Real:
    return 1 - 2 * damp * amp(a) * sHi(b)
def gHi(a: Real, b: Real) -> Real:
    return 1 - 2 * damp * uLo(a, b) * sLo(a)

# One-dimensional integrals.
def fine(i: Nat) -> Real:
    return 20 * (i / sizeU(5)) ** 2
def shellSum(a: Real, b: Real, g: Real) -> Real:
    return g * (b ** 3 - a ** 3) + abs(g) * 2e-30
def radial(s: Nat, a: Real, b: Real) -> Real:
    return (max(vLo(a, b) * (gHi(a, b) ** 2 * sHi(b) + sHi(b) - 2), vHi(a) * (gHi(a, b) ** 2 * sHi(b) + sHi(b) - 2)) if s == 0
        else (b ** 2 if a <= 1.000000000001 else 0) if s == 1
        else b ** 2 * (amp(a) ** 2 * sHi(b)) if s == 2
        else sHi(b) * (amp(a) ** 2 * sHi(b)) if s == 3
        else -(uLo(a, b) * uLo(a, b) * sLo(a)) if s == 4
        else -(vLo(a, b) * gLo(a, b) * uLo(a, b) * sLo(a)))
@table(6)
def radSum(s: Nat) -> Real:
    return sum(shellSum(fine(i), fine(i + 1), radial(s, fine(i), fine(i + 1))) for i in range(sizeU(5)))
assert 0 < sizeU(5)
assert all(0 <= gLo(grid(1, i), grid(1, i + 1)) for i in range(sizeU(1)))
assert show(radSum(3)) <= parU(1) * 0.999999999999

# The floor of x, clipped to [k, k + 2^n - 1].
def flo(x: Real, n: Nat, k: Nat) -> Nat:
    return k if n == 0 else flo(x, n - 1, k + 2 ** (n - 1) if k + 2 ** (n - 1) <= x else k)

# Cells in radius and polar angle, and the distances between their points.
@table(161)
def cosT(j: Nat) -> Real:
    return cos(j * pi / 160)
def cellV(a: Real, b: Real, j: Nat) -> Real:
    return abs((cosT(j) - cosT(j + 1)) * (b ** 3 - a ** 3) / 2) + 1e-30
def dLo(a: Real, b: Real, c: Real, d: Real, n: Real) -> Real:
    return sqrt(max(max(a - d, c - b), 0) ** 2 + 2 * a * c * (1 - n))
def dHi(a: Real, b: Real, c: Real, d: Real, m: Real) -> Real:
    return sqrt(max(b - c, d - a) ** 2 + 2 * b * d * (1 - m))
# Whether a difference can be inside (s = 0) or outside (s = 1) the Fermi ball.
def side(s: Nat, a: Real, b: Real, c: Real, d: Real, m: Real, n: Real) -> Nat:
    return 1 if (dLo(a, b, c, d, n) <= 1.000000000001 if s == 0 else 0.999999999999 <= dHi(a, b, c, d, m)) else 0
def side1(s: Nat, a: Real, b: Real) -> Nat:
    return 1 if (a <= 1.000000000001 if s == 0 else 0.999999999999 <= b) else 0

# The volume common to three balls, by counting lattice points.
def sqd(a: Nat, b: Nat) -> Nat:
    return (a - b + (b - a)) * (a - b + (b - a))
@table(2432000)
def column(m: Nat) -> Nat:
    return sum(1 if sqd(8 * z + 3064, 4096) < m else 0 for z in range(259))
def slab(y: Nat, r: Nat, s: Nat) -> Nat:
    return 0 if min(r, s) == 0 else sum(column(min(r - sqd(8 * j + 3064, 4096), s - sqd(8 * j + 3064, y))) for j in range(259))
@table(38000)
def chord(m: Nat) -> Nat:
    return column(64 * m)
@table(38000, 860)
def disc(m: Nat, n: Nat) -> Nat:
    return 0 if n == 0 else disc(m, n - 1) + chord(m - sqd(n - 1, 729))
def slabFast(y: Nat, r: Nat, s: Nat) -> Nat:
    v = (y - 4096) // 8
    j = min(259, (r + 64 * (v * v) + 16512 * v - s + 128 * v - 1) // (128 * v))
    return (disc((s + 63) // 64, 600 - v + j) - disc((s + 63) // 64, 600 - v) + (disc((r + 63) // 64, 600 + j + (259 - j)) - disc((r + 63) // 64, 600 + j))
        if y == 4096 + 8 * v and 0 < v and v <= 600 else slab(y, r, s))
def count3(w: Nat, x: Nat, y: Nat, r: Nat, s: Nat, t: Nat) -> Nat:
    return sum(slabFast(y, min(r - sqd(8 * i + 3064, 4096), s - sqd(8 * i + 3064, w)), t - sqd(8 * i + 3064, x)) for i in range(259))
def snap(x: Real) -> Nat:
    return flo(1024 * x + 4096.5000001, 13, 0)
def snapY(x: Real) -> Nat:
    return max(4104, (snap(x) + 4) // 8 * 8)
def place(n: Nat) -> Real:
    return n / 1024 - 4
def radius(s: Nat, e: Real) -> Nat:
    return flo((1024 * (0.9932 - e)) ** 2, 22, 0) if s == 0 else flo((1024 * (1.0068 + e)) ** 2, 22, 0) + 1
def triple(s: Nat, w: Real, x: Real, y: Real, d1: Real, d2: Real) -> Real:
    sw = snap(w)
    sx = snap(x)
    sy = snapY(y)
    e1 = d1 + abs(w - place(sw))
    e2 = d2 + sqrt((x - place(sx)) ** 2 + (y - place(sy)) ** 2)
    return count3(sw, sx, sy, radius(s, 0), radius(s, e1), radius(s, e2)) / 2097152 / (4 * pi / 3) if e1 < 0.4999 and e2 < 0.4999 else 2 * real(s)

nG = sizeU(0)
@table(nG)
def sT(i: Nat) -> Real:
    return sHi(grid(0, i + 1))
@table(nG)
def oT(i: Nat) -> Real:
    return 1.000000000001 - sLo(grid(0, i))
@table(2, nG)
def wT(s: Nat, i: Nat) -> Real:
    return amp(grid(0, i)) if s == 0 else vHi(grid(0, i)) * gHi(grid(0, i), grid(0, i + 1))

# Triangles with sides Q in bin p, q in bin i, and the angle between them in bin j.
def thirdLo(p: Nat, i: Nat, j: Nat) -> Real:
    return max(dLo(grid(0, i), grid(0, i + 1), grid(0, p), grid(0, p + 1), cosT(j)), max(grid(0, i), grid(0, p) / 2))
# By symmetry only triangles with |q| <= |Q - q| are needed.
@table(nG, nG, 160)
def nearer(p: Nat, i: Nat, j: Nat) -> Nat:
    return 1 if grid(0, p) <= 0 or 2 * grid(0, i) * cosT(j + 1) <= grid(0, p + 1) else 0
def medLo(p: Nat, g: Nat, i: Nat, j: Nat) -> Real:
    return dLo(grid(g, i), grid(g, i + 1), grid(0, p) / 2, grid(0, p + 1) / 2, cosT(j))
def medHi(p: Nat, g: Nat, i: Nat, j: Nat) -> Real:
    return dHi(grid(g, i), grid(g, i + 1), grid(0, p) / 2, grid(0, p + 1) / 2, cosT(j + 1))
@table(nG, nG, 160)
def s3(p: Nat, i: Nat, j: Nat) -> Real:
    return sHi(dHi(grid(0, i), grid(0, i + 1), grid(0, p), grid(0, p + 1), cosT(j + 1)))
@table(nG, nG, 160)
def o3(p: Nat, i: Nat, j: Nat) -> Real:
    return 1.000000000001 - sLo(thirdLo(p, i, j))
@table(nG, nG, 160)
def u3(p: Nat, i: Nat, j: Nat) -> Real:
    return amp(thirdLo(p, i, j))
@table(nG, nG, 160)
def w3(p: Nat, i: Nat, j: Nat) -> Real:
    a = thirdLo(p, i, j)
    return vHi(a) * gHi(a, dHi(grid(0, i), grid(0, i + 1), grid(0, p), grid(0, p + 1), cosT(j + 1)))
@table(2, nG, nG, 160)
def tri(s: Nat, p: Nat, i: Nat, j: Nat) -> Real:
    r = (grid(0, i) + grid(0, i + 1)) / 2
    t = (j + 0.5) * pi / 160
    return triple(s, (grid(0, p) + grid(0, p + 1)) / 2, r * cos(t), r * sin(t), (grid(0, p + 1) - grid(0, p)) / 2,
        sqrt(((grid(0, i + 1) - grid(0, i)) / 2) ** 2 + grid(0, i + 1) * r * (pi / 320) ** 2)) if nearer(p, i, j) == 1 and 0.0005 < min(min(oT(p), oT(i)), o3(p, i, j)) and 0.02 < min(sT(p), sT(i)) else 2 * real(s)
def sMin(p: Nat, i: Nat, j: Nat) -> Real:
    return min(min(sT(p), sT(i)), s3(p, i, j))
def kHi(p: Nat, i: Nat, j: Nat) -> Real:
    return sT(p) + sT(i) + s3(p, i, j) - 1.999999999998 + 2 * min(tri(1, p, i, j), min(min(oT(p), oT(i)), o3(p, i, j)))
@table(nG, nG, 160)
def ovM(p: Nat, i: Nat, j: Nat) -> Real:
    return min(min(sMin(p, i, j), 1.000000000001 - sLo(2 * medLo(p, 0, i, j))), min(oT(i), o3(p, i, j)) - tri(0, p, i, j))
@table(nG, nG, 160)
def ovP(p: Nat, i: Nat, j: Nat) -> Real:
    return min(sMin(p, i, j), kHi(p, i, j) + ovM(p, i, j))
@table(nG, nG, 160)
def ovR(p: Nat, i: Nat, j: Nat) -> Real:
    return sqrt(min(sT(p), ovP(p, i, j) + ovM(p, i, j)))
@table(nG, nG, 160)
def kAbs(p: Nat, i: Nat, j: Nat) -> Real:
    return max(min(sMin(p, i, j), kHi(p, i, j)), min(ovM(p, i, j), oT(p) + oT(i) + o3(p, i, j) - 1 - 2 * tri(0, p, i, j)))
def frac(s: Nat, p: Nat, i: Nat, j: Nat, c: Real) -> Real:
    return ovP(p, i, j) if s == 0 else ovM(p, i, j) if s == 1 else min(c, oT(p) - tri(0, p, i, j))
@table(nG, 160)
def cellT(i: Nat, j: Nat) -> Real:
    return cellV(grid(0, i), grid(0, i + 1), j)
def shellV(g: Nat, i: Nat) -> Real:
    return sum(cellV(grid(g, i), grid(g, i + 1), j) for j in range(160))

third = sum(shellV(0, p) * max(wT(0, p) * sum(cellT(i, j) * max((wT(1, i) * u3(p, i, j) + w3(p, i, j) * wT(0, i)) * kAbs(p, i, j) ** 2 if nearer(p, i, j) == 1 else 0, 0)
    for i in range(nG) for j in range(160)), 0) for p in range(nG))
quadV = sum(shellV(0, p) * max(vHi(grid(0, p)) * (
    sum(cellT(i, j) * max(4 * (wT(0, i) * u3(p, i, j) * kAbs(p, i, j)) ** 2 * (sT(i) * s3(p, i, j)) if nearer(p, i, j) == 1 else 0, 0) for i in range(nG) for j in range(160))
    + sum(cellT(i, j) * max(2 * (wT(0, i) * u3(p, i, j) * kAbs(p, i, j)) * ovR(p, i, j) if nearer(p, i, j) == 1 else 0, 0) for i in range(nG) for j in range(160)) ** 2), 0)
    for p in range(nG))
@table(3)
def fourth(s: Nat) -> Real:
    return sum(shellV(0, p) * max(
        2 * sum(cellT(i, j) * max(((wT(1, i) * u3(p, i, j)) ** 2 * frac(s, p, i, j, sT(i)) + (w3(p, i, j) * wT(0, i)) ** 2 * frac(s, p, i, j, s3(p, i, j)))
            * (sT(i) * s3(p, i, j)) if nearer(p, i, j) == 1 else 0, 0) for i in range(nG) for j in range(160))
        + sum(cellT(i, j) * max((wT(1, i) * u3(p, i, j) * sqrt(frac(s, p, i, j, sT(i))) + w3(p, i, j) * wT(0, i) * sqrt(frac(s, p, i, j, s3(p, i, j))))
            * ovR(p, i, j) if nearer(p, i, j) == 1 else 0, 0) for i in range(nG) for j in range(160)) ** 2, 0)
        for p in range(nG))

# Majorants that are radial about Q / 2.
def binLo(x: Real) -> Nat:
    return flo(64 * x - 0.00000001, 10, 0)
def binHi(x: Real) -> Nat:
    return flo(64 * x + 0.00000001, 10, 0)
@table(nG, nG, 160, 2)
def medBin(p: Nat, i: Nat, j: Nat, s: Nat) -> Nat:
    return binLo(medLo(p, 0, i, j)) if s == 0 else binHi(medHi(p, 0, i, j))
def pairV(s: Nat, p: Nat, i: Nat, j: Nat) -> Real:
    return wT(0, i) * u3(p, i, j) * ovR(p, i, j) if s == 0 else (wT(0, i) * u3(p, i, j)) ** 2 * (sT(i) * s3(p, i, j))
def maxJ(s: Nat, p: Nat, t: Nat, i: Nat, j: Nat) -> Real:
    return (0 if j == 0 else max(maxJ(s, p, t, i, j - 1), pairV(s, p, i, j - 1))
        if medBin(p, i, j - 1, 0) <= t and t <= medBin(p, i, j - 1, 1) and nearer(p, i, j - 1) == 1 else maxJ(s, p, t, i, j - 1))
def maxI(s: Nat, p: Nat, t: Nat, i: Nat) -> Real:
    return 0 if i == 0 else max(maxI(s, p, t, i - 1), maxJ(s, p, t, i - 1, 160))
@table(2, nG, 320)
def major(s: Nat, p: Nat, t: Nat) -> Real:
    return maxI(s, p, t, nG)
def midSide(s: Nat, b: Nat, t: Nat, m: Real, n: Real) -> Real:
    return s if t + 66 < b or b + 66 < t else side(s, t / 64, (t + 1) / 64, b / 64, (b + 1) / 64, m, n)
@table(320, 160)
def midCell(t: Nat, j: Nat) -> Real:
    return cellV(t / 64, (t + 1) / 64, j)
@table(2, 2, 1024, 320)
def midV(c: Nat, s: Nat, b: Nat, t: Nat) -> Real:
    return sum(midCell(t, j) * midSide(s, b, t, cosT(j + 1), cosT(j)) * (1 if c == 0 else 1 + midSide(s, b, t, -cosT(j), -cosT(j + 1))) for j in range(160))
@table(2, nG, 1024)
def kernel(s: Nat, p: Nat, b: Nat) -> Real:
    return sum(midV(1, s, b, t) * max(major(1, p, t), 0) for t in range(320)) + sum(midV(0, s, b, t) * max(major(0, p, t), 0) for t in range(320)) ** 2
def maxK(s: Nat, p: Nat, b: Nat, n: Nat) -> Real:
    return 0 if n == 0 else max(maxK(s, p, b, n - 1), kernel(s, p, b + (n - 1)))
def maxR(s: Nat, p: Nat, b: Nat, c: Nat) -> Real:
    return maxK(s, p, b, c + 1 - b)
def endSide(s: Nat, k: Nat, p: Nat, j: Nat) -> Real:
    return side(s, grid(0, p), grid(0, p + 1), grid(2, k), grid(2, k + 1), cosT(j + 1), cosT(j))
@table(2, sizeU(2))
def rowT(s: Nat, k: Nat) -> Real:
    return sum(cellT(p, j) * max(endSide(1 - s, k, p, j) * maxR(s, p, binLo(medLo(p, 2, k, j)), binHi(medHi(p, 2, k, j))), 0) for p in range(nG) for j in range(160))
@table(2, 2, sizeU(2))
def meanT(w: Nat, s: Nat, k: Nat) -> Real:
    return sum(cellT(p, j) * max(wT(w, p) * wT(0, p) * endSide(s, k, p, j) * sT(p), 0) for p in range(nG) for j in range(160))
@table(sizeU(2))
def fockT(k: Nat) -> Real:
    return sum(cellT(p, j) * max(vHi(grid(0, p)) * endSide(0, k, p, j), 0) for p in range(nG) for j in range(160))
def devT(w: Nat, k: Nat) -> Real:
    return max(meanT(w, 1, k) - parU(1 + w), parU(1 + w) + meanT(w, 0, k) + radSum(4 + w)) ** 2

# Weights for the density that the nonlinear terms displace.
def invW(a: Real, b: Real) -> Real:
    return max(parU(4), parU(5) * (max(1 - a, 0) + parU(6) * max(1 - a, 0) ** 2 + (1 - 1 / (1 + parU(7) * max(b - 1, 0))) / parU(7)))
@table(sizeU(3), 160)
def luneV(i: Nat, j: Nat) -> Real:
    return cellV(grid(3, i), grid(3, i + 1), j) * invW(grid(3, i), grid(3, i + 1))
def luneT(s: Nat, p: Nat) -> Real:
    return vHi(grid(1, p)) * sum(0 if side1(s, grid(3, i), grid(3, i + 1)) == 0 else
        sum(0 if side(1 - s, grid(3, i), grid(3, i + 1), grid(1, p), grid(1, p + 1), cosT(j + 1), cosT(j)) == 0 else luneV(i, j) for j in range(160)) for i in range(sizeU(3)))
assert all(luneT(s, p) <= 1 for s in range(2) for p in range(sizeU(1)))

def holeV(c: Nat, i: Nat) -> Real:
    k = parent(i)
    return (devT(1, k) if c == 0 else rowT(1, k) + devT(0, k) if c == 1 else rowT(0, k) if c == 2 else fockT(k) * rowT(0, k) if c == 3
        else (1.6 * damp ** 2 * (rowT(1, k) + devT(0, k)) + 0.61 * rowT(0, k)) / invW(grid(3, i + 1), grid(3, i)))
@table(5)
def holeSum(c: Nat) -> Real:
    return sum(shellV(3, i) * max(side1(0, grid(3, i), grid(3, i + 1)) * holeV(c, i), 0) for i in range(sizeU(3)))
partSum = sum(shellV(3, i) * max(side1(1, grid(3, i), grid(3, i + 1)) * (rowT(1, parent(i)) / invW(grid(3, i + 1), grid(3, i))), 0) for i in range(sizeU(3)))
traceN = sum(lensC(j) * ((lensS(j) ** 3 + 1e-30) * (1.000000000001 + lensS(j)) ** 3 / lensS(j) ** 3) for j in range(sizeU(4)))
sMax = 1.000000000001 * (12 + 4.4 * traceN ** 2) + 4 * holeSum(2)
kinU = kF ** 2 * (2 * radSum(1) + 2.000000000002 * radSum(2) + 0.00000000001 * radSum(3))
potU = (show(radSum(0)) + 2 * damp * (show(third) + 1 / parU(3) * (show(fourth(2)) + show(holeSum(0)))
    + 1 / (8 * parU(3)) * (1.32 * show(fourth(0)) + 4.125 * show(fourth(1))) + parU(3) * show(holeSum(1)))
    + 1.1 * (show(holeSum(4)) + 0.742 * show(partSum)) + 5.5 * show(quadV) + 4 * show(holeSum(3)))
upperE = (show(kinU) + potU + show(vF * parU(0) * 39 / (2 * pi) * sMax)) / 4
assert show(upperE) < -0.0590012

# ---------------------------------------------------------------- Lower bound
# Momenta are in units of 1 / (2.6 bohr). Polynomials are expanded in (kx + i ky)^a (kx - i ky)^b kz^c.
# Functions 0..4 are the cubic operators' amplitudes and 5..8 the particle-hole ones, as polynomials in dot products.
def sizeL(i: Nat) -> Nat: ...
def parL(i: Nat) -> Real: ...
def wordCount(w: Nat) -> Nat: ...
def wordStart(w: Nat) -> Nat: ...
def wordLen(j: Nat) -> Nat: ...
def wordCode(j: Nat) -> Nat: ...
def wordCoef(j: Nat, r: Nat) -> Real: ...
def linC(r: Nat, j: Nat) -> Real: ...
def lamC(r: Nat, j: Nat) -> Real: ...
def conC(r: Nat) -> Real: ...

# Hermite coefficients, Gaussian moments, and Wick's rule.
@table(21, 21, 21, 21)
def her2(a: Nat, b: Nat, c: Nat, d: Nat) -> Real:
    return ((1 if c == 0 and d == b else 0) if a == 0 else (her2(a - 1, b, c - 1, d) if 1 <= c else 0) + b * her2(a - 1, b - 1, c, d))
@table(41, 41)
def her1(a: Nat, c: Nat) -> Real:
    return ((1 if c == 0 else 0) if a == 0 else (her1(a - 1, c - 1) if 1 <= c else 0) + (a - 1) / 2 * her1(a - 2, c))
@table(81)
def gauss1(c: Nat) -> Real:
    return 1 if c == 0 else (c - 1) / 2 * gauss1(c - 2)
def gauss(a: Nat, b: Nat, c: Nat) -> Real:
    return factorial(a) * gauss1(c) if a == b else 0
assert all(sum(factorial(e) * factorial(f) * (her2(a, b, e, f) * her2(c, d, f, e)) for e in range(11) for f in range(11)) == her2(a + c, b + d, 0, 0)
    for a in range(11) for b in range(11) for c in range(11) for d in range(11))
assert all(sum(factorial(e) / 2 ** e * (her1(a, e) * her1(c, e)) for e in range(21)) == her1(a + c, 0) for a in range(21) for c in range(21))
@table(11, 11, 21)
def wick(a: Nat, b: Nat, c: Nat) -> Real:
    return factorial(a) * factorial(b) * (factorial(c) / 2 ** c)

# The coefficients of a product of n doubled dot products.
@table(9, 3, 3, 3)
def need(c: Nat, t: Nat, v: Nat, w: Nat) -> Nat:
    return (1 if c % 3 == v and t == w else 0) + (1 if c // 3 == v and (4 - t) % 3 == w else 0)
def expand(n: Nat, code: Nat, a1: Nat, b1: Nat, c1: Nat, a2: Nat, b2: Nat, c2: Nat, a3: Nat, b3: Nat, c3: Nat) -> Nat:
    return ((1 if a1 + b1 + c1 + a2 + b2 + c2 + a3 + b3 + c3 == 0 else 0) if n == 0 else
        sum((t // 2 + 1) * (expand(n - 1, code // 9, a1 - need(code % 9, t, 0, 0), b1 - need(code % 9, t, 0, 1), c1 - need(code % 9, t, 0, 2),
                a2 - need(code % 9, t, 1, 0), b2 - need(code % 9, t, 1, 1), c2 - need(code % 9, t, 1, 2),
                a3 - need(code % 9, t, 2, 0), b3 - need(code % 9, t, 2, 1), c3 - need(code % 9, t, 2, 2))
            if (need(code % 9, t, 0, 0) <= a1 and need(code % 9, t, 0, 1) <= b1 and need(code % 9, t, 0, 2) <= c1)
                and (need(code % 9, t, 1, 0) <= a2 and need(code % 9, t, 1, 1) <= b2 and need(code % 9, t, 1, 2) <= c2)
                and (need(code % 9, t, 2, 0) <= a3 and need(code % 9, t, 2, 1) <= b3 and need(code % 9, t, 2, 2) <= c3) else 0) for t in range(3)))
def weight(n: Nat, code: Nat) -> Nat:
    return 0 if n == 0 else weight(n - 1, code // 9) + (32 ** (code % 9 % 3) + 32 ** (code % 9 // 3))

# Sparse tables. Slot i holds the entry with key key3(i), and key3(slot3(k)) = k whatever the data are.
def keys3(i: Nat) -> Nat: ...
def hash3(s: Nat, k: Nat) -> Nat: ...
n3 = sizeL(0)
def key3(i: Nat) -> Nat:
    return keys3(i) if i < n3 else i - n3
def slot3(k: Nat) -> Nat:
    i = hash3(0, k % 32768) + hash3(1, k // 32768 % 32768) + hash3(2, k // 1073741824)
    return i if i < n3 and keys3(i) == k else n3 + k
def pack(a: Nat, b: Nat, c: Nat) -> Nat:
    return a + 32768 * (b + 32768 * c)
# The slot of the monomial with x as argument y, and p and q as the other two.
def arrange(y: Nat, x: Nat, p: Nat, q: Nat) -> Nat:
    return slot3(x + 32 * (p + 32 * q) if y == 0 else p + 32 * (x + 32 * q) if y == 1 else p + 32 * (q + 32 * x))
def digit(k: Nat, n: Nat) -> Nat:
    return k % 32 if n == 0 else digit(k // 32, n - 1)
def keyWeight(k: Nat) -> Nat:
    return digit(k, 0) + digit(k, 3) + digit(k, 6) + 32 * (digit(k, 1) + digit(k, 4) + digit(k, 7) + 32 * (digit(k, 2) + digit(k, 5) + digit(k, 8)))
@table(n3, sizeL(1))
def wordT(i: Nat, j: Nat) -> Nat:
    k = key3(i)
    w = keyWeight(k)
    return (expand(wordLen(wordStart(w) + j), wordCode(wordStart(w) + j), digit(k, 0), digit(k, 3), digit(k, 6), digit(k, 1), digit(k, 4), digit(k, 7), digit(k, 2), digit(k, 5), digit(k, 8))
        if weight(wordLen(wordStart(w) + j), wordCode(wordStart(w) + j)) == w and wordLen(wordStart(w) + j) <= 10 else 0)
@table(n3, 9)
def monoT(i: Nat, r: Nat) -> Real:
    w = keyWeight(key3(i))
    return sum(wordCoef(wordStart(w) + j, r) * wordT(i, j) for j in range(wordCount(w)))
def room(a: Nat, c: Nat) -> Nat:
    return 11 - (a + (c + 1) // 2)
def coef(y: Nat, r: Nat, a: Nat, b: Nat, c: Nat, a1: Nat, b1: Nat, c1: Nat, a2: Nat, b2: Nat, c2: Nat) -> Real:
    return (monoT(arrange(y, pack(a, b, c), pack(a1, b1, c1), pack(a2, b2, c2)), r)
        if a + a1 + a2 == b + b1 + b2 and (c + c1 + c2) % 2 == 0 and 2 * (a + a1 + a2) + (c + c1 + c2) <= 20 else 0)
def herCoef(y: Nat, r: Nat, a: Nat, b: Nat, c: Nat, a1: Nat, b1: Nat, c1: Nat, a2: Nat, b2: Nat, c2: Nat) -> Real:
    return sum(her2(a + i, b + i, a, b) * her1(c + 2 * j, c) * coef(y, r, a + i, b + i, c + 2 * j, a1, b1, c1, a2, b2, c2)
        for i in range(room(a + a1 + a2, c + c1 + c2)) for j in range(room(a + a1 + a2, c + c1 + c2)))
# Type 3 is the difference of types 2 and 1.
@table(3, n3, 5)
def herT0(y: Nat, i: Nat, r: Nat) -> Real:
    k = key3(i)
    return herCoef(y, r, digit(k, 0), digit(k, 3), digit(k, 6), digit(k, 1), digit(k, 4), digit(k, 7), digit(k, 2), digit(k, 5), digit(k, 8))
@table(4, n3, 5)
def herT(y: Nat, i: Nat, r: Nat) -> Real:
    return wick(digit(key3(i), 0), digit(key3(i), 3), digit(key3(i), 6)) * (herT0(2, i, r) - herT0(1, i, r) if y == 3 else herT0(y, i, r))
def dot5(y: Nat, z: Nat, i: Nat, j: Nat) -> Real:
    return herT(y, i, 0) * herT0(z, j, 0) + herT(y, i, 1) * herT0(z, j, 1) + herT(y, i, 2) * herT0(z, j, 2) + herT(y, i, 3) * herT0(z, j, 3) + herT(y, i, 4) * herT0(z, j, 4)
# The contraction of two amplitudes over one argument, for a monomial without angular momentum and even in z.
def contract(y: Nat, z: Nat, a1: Nat, b1: Nat, c1: Nat, a2: Nat, b2: Nat, c2: Nat, a3: Nat, b3: Nat, c3: Nat, a4: Nat, b4: Nat, c4: Nat) -> Real:
    n = min(room(max(a1 + a2, b1 + b2), c1 + c2), room(max(a3 + a4, b3 + b4), c3 + c4))
    a = b1 + b2 - (a1 + a2)
    b = a1 + a2 - (b1 + b2)
    c = (c1 + c2) % 2
    return sum(dot5(y, z, arrange(0, pack(a + i, b + i, c + 2 * j), pack(a1, b1, c1), pack(a2, b2, c2)),
        arrange(0, pack(b + i, a + i, c + 2 * j), pack(a3, b3, c3), pack(a4, b4, c4))) for i in range(n) for j in range(n - i))
def linCoef(r: Nat, a: Nat, b: Nat, c: Nat) -> Real:
    return linC(r, a + c // 2) * choose(a + c // 2, a) if a == b and c % 2 == 0 and a + c // 2 < 11 else 0
def lamCoef(r: Nat, a: Nat, b: Nat, c: Nat) -> Real:
    return lamC(r, a + c // 2) * choose(a + c // 2, a) if a == b and c % 2 == 0 and a + c // 2 < 21 else 0
# The five terms of the two-body kernel.
def term(t: Nat, a1: Nat, b1: Nat, c1: Nat, a2: Nat, b2: Nat, c2: Nat, a3: Nat, b3: Nat, c3: Nat, a4: Nat, b4: Nat, c4: Nat) -> Real:
    return (contract(0, 0, a2, b2, c2, a1, b1, c1, a4, b4, c4, a3, b3, c3) if t == 0
        else contract(1, 1, a4, b4, c4, a1, b1, c1, a2, b2, c2, a3, b3, c3) if t == 1
        else contract(3, 2, a3, b3, c3, a1, b1, c1, a2, b2, c2, a4, b4, c4) if t == 2
        else (sum(coef(0, r, a4, b4, c4, a2, b2, c2, a1, b1, c1) * linCoef(r, a3, b3, c3) for r in range(5)) if a3 == b3 and c3 % 2 == 0 else 0) if t == 3
        else (sum(coef(2, 5 + r, 0, 0, 0, a3, b3, c3, a1, b1, c1) * coef(2, 5 + r, 0, 0, 0, a2, b2, c2, a4, b4, c4) for r in range(4))
            if a3 + a1 == b3 + b1 and (c3 + c1) % 2 == 0 else 0))
def termRoom(t: Nat, a1: Nat, c1: Nat, a2: Nat, c2: Nat, a3: Nat, c3: Nat, a4: Nat, c4: Nat) -> Nat:
    return (min(room(a2 + a1, c2 + c1), room(a4 + a3, c4 + c3)) if t == 0 else min(room(a4 + a1, c4 + c1), room(a2 + a3, c2 + c3)) if t == 1
        else min(room(a4 + a2 + a1, c4 + c2 + c1), room(a3, c3)) if t == 3 else min(room(a3 + a1, c3 + c1), room(a2 + a4, c2 + c4)))
def termWeight(t: Nat) -> Real:
    return -1 if t == 1 else 2 if t == 2 or t == 3 else 1
# The kernel when the total momentum is along z.
def across(a: Nat, b: Nat, c: Nat, d: Nat, z1: Nat, z2: Nat, z3: Nat, z4: Nat) -> Real:
    return sum(termWeight(t) * sum(0 if termRoom(t, a - i, z1, i, z2, c - j, z3, j, z4) == 0 else
        sum(0 if termRoom(t, b - k, z1, k, z2, d - l, z3, l, z4) == 0
            else term(t, a - i, b - k, z1, i, k, z2, c - j, d - l, z3, j, l, z4) if (i + k + (j + l)) % 2 == 0
            else -term(t, a - i, b - k, z1, i, k, z2, c - j, d - l, z3, j, l, z4) for k in range(b + 1) for l in range(d + 1))
        for i in range(a + 1) for j in range(c + 1)) for t in range(5))
def keysT(i: Nat) -> Nat: ...
def keysZ(i: Nat) -> Nat: ...
def startT(k: Nat) -> Nat: ...
n4 = sizeL(2)
def key4(i: Nat) -> Nat:
    return keysT(i) + 2825761 * keysZ(i - startT(keysT(i))) if i < n4 else i - n4
@table(n4)
def acrossT(i: Nat) -> Real:
    k = key4(i)
    z = k // 41 // 41 // 41 // 41
    return across(k % 41, k // 41 % 41, k // 41 // 41 % 41, k // 41 // 41 // 41 % 41, z % 41, z // 41 % 41, z // 41 // 41 % 41, z // 41 // 41 // 41)
def slot4(k: Nat, i: Nat) -> Nat:
    return i if key4(i) == k else n4 + k
def rank4(a: Nat, b: Nat, c: Nat, d: Nat) -> Nat:
    return a + b * (b + 1) // 2 + c * (c + 1) * (c + 2) // 6 + sum((2 * e + 1) * (2 * e + 2) * (2 * e + 3) // 6 for e in range(d // 2))
def acrossMemo(a: Nat, b: Nat, c: Nat, d: Nat, z1: Nat, z2: Nat, z3: Nat, z4: Nat) -> Real:
    return acrossT(slot4(a + 41 * (b + 41 * (c + 41 * (d + 41 * (z1 + 41 * (z2 + 41 * (z3 + 41 * z4)))))),
        startT(a + 41 * (b + 41 * (c + 41 * d))) + rank4(z1, z1 + z2, z1 + z2 + z3, z1 + z2 + z3 + z4)))
# The coefficient of z^j K^n in (K + z)^a (K - z)^b.
@table(41, 41, 41, 41)
def along(a: Nat, b: Nat, j: Nat, n: Nat) -> Real:
    return ((choose(b, j) * (-1) ** j if j + n == b else 0) if a == 0
        else (along(a - 1, b, j, n - 1) if 1 <= n else 0) + (along(a - 1, b, j - 1, n) if 1 <= j else 0))
def relative(a: Nat, b: Nat, y: Nat, m: Nat, c: Nat, d: Nat, z: Nat, n: Nat) -> Real:
    return sum(along(y + m - i, i, y, m) * along(z + n - j, j, z, n) * acrossMemo(a, b, c, d, y + m - i, i, z + n - j, j)
        for i in range(y + m + 1) for j in range(z + n + 1))

# Monomials of the relative momentum, in 82 blocks of equal angular momentum about z and parity.
def blockSize(b: Nat) -> Nat: ...
def expo(b: Nat, i: Nat, d: Nat) -> Nat: ...
def position(a: Nat, b: Nat, c: Nat) -> Nat: ...
assert all(2 * max(expo(b, i, 0), expo(b, i, 1)) + expo(b, i, 2) <= 40 and 2 * (expo(b, i, 0) + 20 - expo(b, i, 1)) + expo(b, i, 2) % 2 == b
    and position(expo(b, i, 0), expo(b, i, 1), expo(b, i, 2)) == i for b in range(82) for i in range(blockSize(b)))
assert all(position(a, b, c) < blockSize(2 * (a + 20 - b) + c % 2) and expo(2 * (a + 20 - b) + c % 2, position(a, b, c), 0) == a
    and expo(2 * (a + 20 - b) + c % 2, position(a, b, c), 1) == b and expo(2 * (a + 20 - b) + c % 2, position(a, b, c), 2) == c
    for a in range(21) for b in range(21) for c in range(41 - 2 * max(a, b)))
@table(82, 231)
def degree(b: Nat, i: Nat) -> Nat:
    return expo(b, i, 0) + expo(b, i, 1) + expo(b, i, 2)
def powers(b: Nat, i: Nat, j: Nat) -> Nat:
    return (42 - (degree(b, i) + degree(b, j))) // 2
@table(82, 231, 231, 21)
def kernelT(b: Nat, i: Nat, j: Nat, n: Nat) -> Real:
    return (sum(relative(expo(b, i, 0), expo(b, i, 1), expo(b, i, 2), m, expo(b, j, 1), expo(b, j, 0), expo(b, j, 2), 2 * n - m) for m in range(2 * n + 1))
        if n < powers(b, i, j) and 40 <= b else 0)

# The short-range potential V, with r V(r) = pair(r).
def sincQ(j: Nat) -> Real: ...
def sincC(j: Nat) -> Real: ...
nS = sizeL(3)
nR = sizeL(4)
assert all(0 < sincQ(j) and 0 <= sincC(j) for j in range(nS))
assert 0 < parL(0) and parL(0) <= parL(1) and parL(1) <= parL(2) and parL(2) <= 0.1 and 0 < nR and 0 < sizeL(6)
@table(3)
def sincM(n: Nat) -> Real:
    return sum(sincC(j) / sincQ(j) * sincQ(j) ** n for j in range(nS))
assert 1 + sincM(1) <= 2 / sqrt(pi) * (parL(1) - parL(0)) * exp((parL(2) ** 2 - parL(1) ** 2) * 640000)
def pair(r: Real) -> Real:
    return 1 - erf(parL(0) * r) - sum(sincC(j) / sincQ(j) * sin(sincQ(j) * r) for j in range(nS)) * exp(-parL(2) ** 2 * r ** 2)
def curve(a: Real, b: Real) -> Real:
    return (4 / sqrt(pi) * parL(0) ** 3 * b * exp(-(parL(0) * a) ** 2)
        + (sincM(2) + 4 * parL(2) ** 2 * b * sincM(1) + (4 * parL(2) ** 4 * b ** 2 + 2 * parL(2) ** 2) * sincM(0)) * exp(-(parL(2) * a) ** 2))
@table(nR + 1)
def node(i: Nat) -> Real:
    return 30 * (i / nR) + 770 * (i / nR) ** 20
@table(nR + 1)
def pairT(i: Nat) -> Real:
    # Far out 1 - erf would cancel, so it is bounded from below.
    return (pair(node(i)) if node(i) < 300.1 else 2 / sqrt(pi) * (0.03 * exp(-(parL(0) * node(i) + 0.03) ** 2))
        - sum(sincC(j) / sincQ(j) * sin(sincQ(j) * node(i)) for j in range(nS)) * exp(-parL(2) ** 2 * node(i) ** 2))
@table(nR)
def pairLo(i: Nat) -> Real:
    return min(pairT(i), pairT(i + 1)) - abs(curve(node(i), node(i + 1))) * (node(i + 1) - node(i)) ** 2 / 8
assert all(0 < pairLo(i) for i in range(nR))
@table(nR)
def stepT(i: Nat) -> Real:
    return exp(-(node(i) / 5.2) ** 2) ** 2 * node(i + 1) / pairLo(i)
def halfGamma(d: Nat) -> Real:
    return sqrt(pi) / 4 if d == 0 else (d + 0.5) * halfGamma(d - 1)
@table(41)
def ratio(d: Nat) -> Real:
    return sqrt(pi) ** 3 * (exp(-10000) + sum(stepT(i) * (((node(i + 1) / 5.2) ** (2 * d + 3) - (node(i) / 5.2) ** (2 * d + 3)) / (2 * d + 3)) for i in range(nR)) / halfGamma(d))

# A finite-rank operator below V.
def frameData(s: Nat, m: Nat, p: Nat, k: Nat, i: Nat) -> Real: ...
@table(82, 231, 231)
def frame(b: Nat, k: Nat, i: Nat) -> Real:
    return sum(frameData(s, b // 2 - 20 + (20 - b // 2), b % 2, k, i) for s in range(2))
@table(82, 231, 231)
def frameH(b: Nat, k: Nat, j: Nat) -> Real:
    return (sum(frame(b, k, i) * (her2(expo(b, i, 0), expo(b, i, 1), expo(b, j, 0), expo(b, j, 1)) * her1(expo(b, i, 2), expo(b, j, 2))) for i in range(blockSize(b)))
        if j < blockSize(b) else 0)
@table(82, 231, 231)
def moment(b: Nat, i: Nat, j: Nat) -> Real:
    return (5.2 ** 3 * ((-1) ** ((degree(b, i) + degree(b, j)) // 2 + degree(b, j)) * (ratio((degree(b, i) + degree(b, j)) // 2)
        * gauss(expo(b, i, 0) + expo(b, j, 1), expo(b, i, 1) + expo(b, j, 0), expo(b, i, 2) + expo(b, j, 2)))) if i < blockSize(b) and j < blockSize(b) else 0)
@table(82, 231, 231)
def frameM(b: Nat, k: Nat, i: Nat) -> Real:
    return sum(moment(b, i, j) * frameH(b, k, j) for j in range(blockSize(b)))
assert all(psd(blockSize(b), lambda k, l: (1 if k == l else 0) - sum(frameH(b, k, i) * frameM(b, l, i) for i in range(blockSize(b)))) for b in range(82))
@table(82, 231, 231)
def below(b: Nat, i: Nat, j: Nat) -> Real:
    return sum(frame(b, k, i) * frame(b, k, j) for k in range(blockSize(b))) / 2

# The one-body symbol along z.
@table(5, 11, 11, 21)
def lamMoment(r: Nat, a: Nat, b: Nat, c: Nat) -> Real:
    return sum(lamCoef(r, i, i, j) * gauss(i + a, i + b, j + c) for i in range(21) for j in range(41))
@table(21, 21)
def oneT(y: Nat, z: Nat) -> Real:
    return (sum((sum((gauss(a + d, b + e, c + f) * (contract(2, 2, 0, 0, y, a, b, c, 0, 0, z, d, e, f) + contract(3, 2, 0, 0, y, a, b, c, 0, 0, z, d, e, f)
            + sum(coef(2, 5 + r, 0, 0, 0, a, b, c, 0, 0, y) * coef(2, 5 + r, 0, 0, 0, d, e, f, 0, 0, z) for r in range(4))) if (y + c + z + f) % 2 == 0 and (c + f) % 2 == 0 else 0)
            for f in range(21)) if a + d == b + e else 0) for a in range(11) for b in range(11) for c in range(21) for d in range(11) for e in range(11))
        + 2 * sum((2 * coef(2, r, a, b, c, 0, 0, y, 0, 0, z) - coef(1, r, a, b, c, 0, 0, y, 0, 0, z)) * lamMoment(r, a, b, c)
            for r in range(5) for a in range(11) for b in range(11) for c in range(21))
        + 2 * sum(conC(r) * coef(2, 5 + r, 0, 0, 0, 0, 0, y, 0, 0, z) for r in range(4)))
@table(32)
def symbol(n: Nat) -> Real:
    return ((2 * pi * 2.6) ** 3 / sqrt(pi) ** 3 * (sum((oneT(y, z) if (y + z) % 2 == 0 else 0) if (y + z) // 2 == n else 0 for y in range(21) for z in range(21))
        + sum(sum(linC(r, y) * linC(r, z) if y + z == n else 0 for y in range(11) for z in range(11))
            + 2 * sum(linC(r, y) * lamC(r, z) if y + z == n else 0 for y in range(11) for z in range(21)) for r in range(5))) if n < 31 else 0)
@table(31, 31)
def slopeC(j: Nat, n: Nat) -> Real:
    return ((n + 1) * symbol(n + 1) - symbol(n)) * choose(n, j)
def excess(x: Real) -> Real:
    return exp(-x) * sum(symbol(n) * x ** n for n in range(31)) + parL(3) - x / 13.52
def excessHi(a: Real, b: Real) -> Real:
    @table(31)
    def power(n: Nat) -> Real:
        return a ** n
    d = (sum(slopeC(0, n) * power(n) for n in range(31))
        + sum(abs(sum(slopeC(j + 1, n) * power(n - (j + 1)) for n in range(31))) * (b - a) ** (j + 1) for j in range(30)))
    return excess(a) + max(max(exp(-a) * d, exp(-b) * d) - 1 / 13.52, 0) * (b - a)
def knot(i: Nat) -> Real:
    return 5 * (i / sizeL(6)) + 10 * (i / sizeL(6)) ** 8
assert exp(-225) * sum(abs(symbol(n)) * real(225) ** n for n in range(31)) + parL(3) <= 16
pauli = sum(4 * pi / 3 * (knot(i + 1) ** 3 - knot(i) ** 3) * max(excessHi(knot(i) ** 2, knot(i + 1) ** 2), 0) for i in range(sizeL(6)))
vacuum = (sum(2 * sum(lamCoef(r, a, a, c) * sum(lamCoef(r, i, i, j) * gauss(i + a, i + a, j + c) for i in range(21) for j in range(41))
    for a in range(21) for c in range(41)) for r in range(5)) + sum(conC(r) ** 2 for r in range(4)))
lowerE = (show(parL(3) - (vacuum + 2 * pauli / (2 * pi * 2.6) ** 3) * 6.448 ** 3) - (2 / sqrt(pi) * parL(0) + sincM(1)) / 2
    - (pi / parL(0) ** 2 - sum(sincC(j) * ((sqrt(pi) / parL(2)) ** 3 * exp(-sincQ(j) ** 2 / (4 * parL(2) ** 2))) for j in range(nS))) / 6.448 ** 3 / 2)
assert -0.08628 < show(lowerE)

# The kernel is below that operator at every total momentum: Bernstein coefficients in x = K^2, on intervals of which the last is unbounded.
def cutX(v: Nat) -> Real: ...
nX = sizeL(5)
assert cutX(0) == 0
@table(nX + 1, 21, 21)
def bern(v: Nat, j: Nat, n: Nat) -> Real:
    return sum((cutX(v + 1) if v < nX else 1) ** i * cutX(v) ** (n - i) * choose(n, i) * ((1 if v < nX else real(0)) ** k * choose(20 - n, k)) if i + k == j else 0
        for i in range(n + 1) for k in range(20 - n + 1))
@table(nX + 1, 21)
def bernExp(v: Nat, j: Nat) -> Real:
    return sum(exp(2 * cutX(v)) * real(2) ** i / factorial(i) * ((-cutX(v)) ** (i - n) * choose(i, n)) * bern(v, j, n) for i in range(21) for n in range(i + 1))
# Blocks below 40 are mirror images of the others.
assert all(b < 40 or psd(blockSize(b), lambda i, j: bernExp(v, c) * below(b, i, j) - sum(bern(v, c, n) * kernelT(b, i, j, n) for n in range(powers(b, i, j))))
    for v in range(nX + 1) for b in range(82) for c in range(21))
def mirror(b: Nat) -> Nat:
    return 80 - b + 2 * (b % 2) if b < 40 else b
assert all(blockSize(mirror(b)) == blockSize(b) and all(expo(mirror(b), i, 0) == expo(b, i, 1) and expo(mirror(b), i, 1) == expo(b, i, 0)
    and expo(mirror(b), i, 2) == expo(b, i, 2) for i in range(blockSize(b))) for b in range(40))
```

The certificate's arrays, by value or by size: wordCount: 32768; wordStart: 32768; wordLen: 8048; wordCode: 8048; wordCoef: 8008 × 9; linC: 5 × 11; lamC: 5 × 21; conC = [0.03772087481096488, 0.011580284528716055, 0.0028699410046879037, -0.002210732758538762]; keys3: 400543; hash3: 3 × 32768; keysT: 5315530; keysZ: 71071; startT: 2825761; sizeL = [400543, 40, 5315530, 296, 400000, 31, 60000]; sincQ: 296; sincC: 296; cutX: 36; parL = [0.0245, 0.0246, 0.025, 1.5427571660880404]; expo: 82 × 231 × 3; position: 21 × 21 × 41; blockSize: 82; frameData: 2 × 21 × 2 × 231 × 231; sizeU = [231, 827, 108, 1608, 8, 300007]; parU = [1.5e-06, 0.02417738593700984, 0.020899112207663918, 1.9, 4.8706221668601795e-06, 32.470814445734526, 0.85, 0.55]; lensC: 8; lensS = [0.325, 0.475, 0.65, 0.85, 1.05, 1.35, 1.75, 2.495]; parent: 1608; grid: 4 × 4000.

The calls to `show` printed:

```text
[0.02238863704900548881767166 +/- 3.6e-30]
[0.0005099106493791965089238095 +/- 9.96e-30]
[7.385844006651299494085367e-5 +/- 2.42e-30]
[0.001774951365459098851468532 +/- 4.28e-28]
[0.002716208281361182740135012 +/- 2.72e-29]
[0.0006763139734192687584422513 +/- 4.81e-29]
[0.0009770741612787219343332387 +/- 1.13e-29]
[0.007892845111182147024953397 +/- 4.52e-29]
[3.915828833617371313952144e-5 +/- 4.06e-31]
[0.001118058046560880634995683 +/- 4.11e-28]
[0.003469126157010979688932868 +/- 2.71e-28]
[-0.5471967031851430393219255 +/- 2.86e-26]
[0.0001857919504287833049693336 +/- 2.10e-29]
[0.2917942279934620370619645 +/- 1.13e-26]
[-0.05900120463304386528821066 +/- 2.62e-27]
[0.7514718673383350988919223 +/- 8.11e-25]
[-0.08627390480333452330642522 +/- 7.85e-25]
```

## Proof

Comments that start with `-->` or `/->` are Lean's own output: what is new in the first goal and its hypotheses before the next tactic, apart from very long entries. In them, … is a subterm that hasn't changed since that goal or hypothesis was last shown.

```lean
/-
Jellium at r_s = 4.

Upper bound (`upper_bound`): the up spins form a Fermi sea, and for each of their configurations the down spins form a
Slater determinant polarised linearly by them. Matrix inequalities bound its energy by density moments of order at most
four, and these are bounded by sums over cells in momentum space.

Lower bound (`Low.lower_bound`): a translation average of squares of quadratic and cubic fermion operators (the G and T2'
conditions) lies below the kinetic energy plus a short-range potential. The rest of the Coulomb potential is positive definite.
-/
def FactsU : Prop :=
  (∀ «g» : ℕ, «g» < (4 : ℕ) → (((Numerics.«grid» «g» (0 : ℕ)) = (0 : ℝ)) ∧ (((23 : ℝ) ≤ (Numerics.«grid» «g» (Numerics.«sizeU» «g»))) ∧ (∀ «i» : ℕ, «i» < (Numerics.«sizeU» «g») → (((0 : ℝ) ≤ (Numerics.«grid» «g» «i»)) ∧ (((Numerics.«grid» «g» «i») ≤ (Numerics.«grid» «g» («i» + … (the rest restates the numerics in Lean)

def FactsL : Prop :=
  (∀ «a» : ℕ, «a» < (11 : ℕ) → (∀ «b» : ℕ, «b» < (11 : ℕ) → (∀ «c» : ℕ, «c» < (11 : ℕ) → (∀ «d» : ℕ, «d» < (11 : ℕ) → ((∑ «e» ∈ Finset.range (11 : ℕ), (∑ «f» ∈ Finset.range (11 : ℕ), (((Nat.cast (Nat.factorial «e») : ℝ) * (Nat.cast (Nat.factorial «f») : ℝ)) * ((Numerics.«her2» … (the rest restates the numerics in Lean)

-- Arch
noncomputable section
open MeasureTheory Set Real
open scoped ENNReal RealInnerProductSpace

lemma inner3 (x y : Space) : ⟪x, y⟫ = x 0 * y 0 + x 1 * y 1 + x 2 * y 2 := by
  simp [PiLp.inner_apply, Fin.sum_univ_three, mul_comm]
lemma norm3 (x : Space) : ‖x‖^2 = x 0^2 + x 1^2 + x 2^2 := by
  rw [← real_inner_self_eq_norm_sq, inner3]; ring
lemma exists_iso {x y : Space} (h : ‖x‖ = ‖y‖) : ∃ R : Space ≃ₗᵢ[ℝ] Space, R x = y :=
  ⟨_, Submodule.reflection_sub h⟩
lemma exists_dir (x : Space) : ∃ e : Space, ‖e‖ = 1 ∧ x = ‖x‖ • e := …  -- left out, as it's much like another proof

lemma arch2 (F : ℝ → ℝ≥0∞) (hF : Measurable F) (z : ℝ) :
    ∫⁻ p : ℝ × ℝ, F √(z^2 + p.1^2 + p.2^2) = ∫⁻ r in Ioi |z|, .ofReal (2*π*r) * F r := …  -- left out, as it's proved elsewhere

lemma mp3 : MeasurePreserving (fun x : Space => (x 0, x 1, x 2)) := by
  have h1 := volume_preserving_piFinSuccAbove (fun _ : Fin 3 => ℝ) 0
  have h2 := (MeasurePreserving.id (volume : Measure ℝ)).prod (volume_preserving_finTwoArrow ℝ)
  exact (h2.comp h1).comp (PiLp.volume_preserving_ofLp (Fin 3))

lemma arch {e : Space} (he : ‖e‖ = 1) (F : ℝ × ℝ → ℝ≥0∞) (hF : Measurable F) :
    ∫⁻ x : Space, F (‖x‖, ⟪x, e⟫) = ∫⁻ r, .ofReal (2*π*r) * ∫⁻ z in Icc (-r) r, F (r, z) := by
  obtain ⟨R, rfl⟩ := exists_iso (x := EuclideanSpace.single 0 1) (y := e) (by simp [he])
  --> R : Space ≃ₗᵢ[ℝ] Space;  he : ‖R (EuclideanSpace.single 0 1)‖ = 1
  --> ⊢ ∫⁻ (x : Space), F (‖x‖, ⟪x, R (EuclideanSpace.single 0 1)⟫) = …
  rw [← R.measurePreserving.lintegral_comp (by fun_prop)]
  --> ⊢ ∫⁻ (a : Space), F (‖R a‖, ⟪R a, R (EuclideanSpace.single 0 1)⟫) ∂volume = …
  have h1 (x : Space) : (‖R x‖, ⟪R x, R (EuclideanSpace.single 0 1)⟫) = (√(x 0^2+x 1^2+x 2^2), x 0) := by
    rw [R.inner_map_map, ← norm3]; /-> ⊢ (‖R x‖, ⟪x, EuclideanSpace.single 0 1⟫) = (√(‖x‖ ^ 2), x.ofLp 0) -/ simp [inner3]
  simp only [h1]
  --> ⊢ ∫⁻ (a : Space), F (√(a.ofLp 0 ^ 2 + a.ofLp 1 ^ 2 + a.ofLp 2 ^ 2), a.ofLp 0) ∂volume = …
  rw [mp3.lintegral_comp (f := fun p => F (√(p.1^2+p.2.1^2+p.2.2^2), p.1)) (by fun_prop),
    Measure.volume_eq_prod, lintegral_prod _ (by fun_prop)]
  --> ⊢ ∫⁻ (x : (fun x => ℝ) 0) (y : (fun x => ℝ) 1 × (fun x => ℝ) 2), F (√((x, y).1 ^ 2 + (x, y).2.1 ^ 2 + (x, y).2.2 ^ 2), (x, y).1) = …
  simp only [fun z => arch2 (fun r => F (r, z)) (by fun_prop) z, ← lintegral_indicator measurableSet_Ioi, indicator_apply, mem_Ioi]
  --> ⊢ (∫⁻ (x : ℝ) (a : ℝ), if |x| < a then ENNReal.ofReal (2 * π * a) * F (a, x) else 0) = …
  rw [lintegral_lintegral_swap]
  --> ⊢ (∫⁻ (y : ℝ) (x : ℝ), if |x| < y then ENNReal.ofReal (2 * π * y) * F (y, x) else 0) = …
  · congr 1; ext r
    --> r : ℝ  ⊢ (∫⁻ (x : ℝ), if |x| < r then ENNReal.ofReal (2 * π * r) * F (r, x) else 0) = …
    rw [← restrict_Ioo_eq_restrict_Icc, ← lintegral_const_mul _ (by fun_prop), ← lintegral_indicator measurableSet_Ioo]
    --> ⊢ … = ∫⁻ (a : ℝ), (Ioo (-r) r).indicator (fun a => ENNReal.ofReal (2 * π * r) * F (r, a)) a
    simp only [indicator_apply, mem_Ioo, abs_lt]
  --> ⊢ AEMeasurable (Function.uncurry fun x a => …) (volume.prod volume)
  · exact (Measurable.ite (measurableSet_lt (by fun_prop) (by fun_prop)) (by fun_prop) (by fun_prop)).aemeasurable

lemma arch' {e : Space} (he : ‖e‖ = 1) (F : ℝ × ℝ → ℝ≥0∞) (hF : Measurable F) {a b : ℝ} (ha : 0 ≤ a) (hab : a ≤ b)
    (c d : ℝ) (h : ∀ r ∈ Ioc a b, 0 ≤ c*r-d ∧ ∫⁻ z in Icc (-r) r, F (r, z) = .ofReal (c*r-d)) :
    ∫⁻ x : Space in {x | ‖x‖ ∈ Icc a b}, F (‖x‖, ⟪x, e⟫) = .ofReal (2*π*(c*((b^3-a^3)/3) - d*((b^2-a^2)/2))) := by
  rw [← lintegral_indicator (by exact measurable_norm measurableSet_Icc)]
  --> ⊢ ∫⁻ (a_1 : Space), {x | ‖x‖ ∈ Icc a b}.indicator (fun x => F (‖x‖, ⟪x, e⟫)) a_1 = …
  refine (arch he ({p : ℝ × ℝ | p.1 ∈ Icc a b}.indicator F) (hF.indicator (measurable_fst measurableSet_Icc))).trans ?_
  --> ⊢ ∫⁻ (r : ℝ), ENNReal.ofReal (2 * π * r) * ∫⁻ (z : ℝ) in Icc (-r) r, {p | p.1 ∈ Icc a b}.indicator F (r, z) = …
  rw [← setLIntegral_eq_of_support_subset (s := Icc a b), ← restrict_Ioc_eq_restrict_Icc,
    setLIntegral_congr_fun measurableSet_Ioc (g := fun r => .ofReal (2*π*(c*r^2-d*r))), ← ofReal_integral_eq_lintegral_ofReal]
  --> ⊢ ENNReal.ofReal (∫ (x : ℝ) in Ioc a b, 2 * π * (c * x ^ 2 - d * x) ∂volume) = …
  · rw [← intervalIntegral.integral_of_le hab, intervalIntegral.integral_const_mul, intervalIntegral.integral_sub
      (Continuous.intervalIntegrable (by fun_prop) _ _) (Continuous.intervalIntegrable (by fun_prop) _ _),
      intervalIntegral.integral_const_mul, intervalIntegral.integral_const_mul]
    --> ⊢ ENNReal.ofReal (2 * π * ((c * ∫ (x : ℝ) in a..b, x ^ 2) - d * ∫ (x : ℝ) in a..b, x)) = …
    norm_num
  --> ⊢ Integrable (fun x => 2 * π * (c * x ^ 2 - d * x)) (volume.restrict (Ioc a b))
  · exact Continuous.integrableOn_Ioc (by fun_prop)
  --> ⊢ 0 ≤ᵐ[volume.restrict (Ioc a b)] fun x => 2 * π * (c * x ^ 2 - d * x)
  · filter_upwards [ae_restrict_mem measurableSet_Ioc] with r hr
    --> r : ℝ;  hr : r ∈ Ioc a b  ⊢ 0 r ≤ 2 * π * (c * r ^ 2 - d * r)
    exact mul_nonneg (by positivity) (by nlinarith [(h r hr).1, hr.1])
  --> ⊢ EqOn (fun x => ENNReal.ofReal (2 * π * x) * ∫⁻ (z : ℝ) in Icc (-x) x, {p | p.1 ∈ Icc a b}.indicator F (x, z)) (fun r => ENNReal.ofReal (2 * π * (c * r ^ 2 - d * r))) (Ioc a b)
  · intro r hr
    --> r : ℝ;  hr : r ∈ Ioc a b
    --> ⊢ (fun x => ENNReal.ofReal (2 * π * x) * ∫⁻ (z : ℝ) in Icc (-x) x, {p | p.1 ∈ Icc a b}.indicator F (x, z)) r = (fun r => ENNReal.ofReal (2 * π * (c * r ^ 2 - d * r))) r
    simp only [indicator_apply, mem_setOf_eq, Ioc_subset_Icc_self hr, if_true, (h r hr).2]
    --> ⊢ ENNReal.ofReal (2 * π * r) * ENNReal.ofReal (c * r - d) = ENNReal.ofReal (2 * π * (c * r ^ 2 - d * r))
    rw [← ENNReal.ofReal_mul' (h r hr).1]; congr 1; /-> ⊢ 2 * π * r * (c * r - d) = 2 * π * (c * r ^ 2 - d * r) -/ ring
  --> ⊢ (Function.support fun r => …) ⊆ Icc a b
  · intro r; contrapose; intro hr
    --> r : ℝ;  hr : r ∉ Icc a b  ⊢ r ∉ Function.support …
    simp [-mem_Icc, indicator_apply, hr]

lemma vol_rev {e : Space} (he : ‖e‖ = 1) {a b : ℝ} (ha : 0 ≤ a) (hab : a ≤ b) (m n d : ℝ)
    (h : ∀ r ∈ Ioc a b, -r ≤ m*r+d ∧ m*r+d ≤ n*r ∧ n*r ≤ r) :
    volume {x : Space | ⟪x, e⟫ ∈ Icc (m*‖x‖+d) (n*‖x‖) ∧ ‖x‖ ∈ Icc a b} =
      .ofReal (2*π*((n-m)*((b^3-a^3)/3) - d*((b^2-a^2)/2))) := by
  have hm : MeasurableSet {p : ℝ × ℝ | p.2 ∈ Icc (m*p.1+d) (n*p.1)} := by
    simp only [mem_Icc]; /-> ⊢ MeasurableSet {p | m * p.1 + d ≤ p.2 ∧ p.2 ≤ n * p.1} -/ measurability
  have hm' : MeasurableSet {x : Space | ⟪x, e⟫ ∈ Icc (m*‖x‖+d) (n*‖x‖)} :=
    hm.preimage (f := fun x : Space => (‖x‖, ⟪x, e⟫)) (by fun_prop)
  rw [← arch' he (indicator _ 1) (measurable_one.indicator hm) ha hab]
  --> ⊢ … = ∫⁻ (x : Space) in {x | ‖x‖ ∈ Icc a b}, {p | p.2 ∈ Icc (m * p.1 + d) (n * p.1)}.indicator 1 (‖x‖, ⟪x, e⟫)
  · exact ((lintegral_indicator_one hm').trans (Measure.restrict_apply hm')).symm
  --> ⊢ ∀ r ∈ Ioc a b, 0 ≤ (n - m) * r - d ∧ ∫⁻ (z : ℝ) in Icc (-r) r, {p | p.2 ∈ Icc (m * p.1 + d) (n * p.1)}.indicator 1 (r, z) = ENNReal.ofReal ((n - m) * r - d)
  · intro r hr
    --> r : ℝ;  hr : r ∈ Ioc a b
    obtain ⟨h1, h2, h3⟩ := h r hr
    --> h1 : -r ≤ m * r + d;  h2 : m * r + d ≤ n * r;  h3 : n * r ≤ r
    refine ⟨by linarith, (lintegral_indicator_one (measurableSet_Icc (a := m*r+d) (b := n*r))).trans ?_⟩
    --> ⊢ (volume.restrict (Icc (-r) r)) (Icc (m * r + d) (n * r)) = ENNReal.ofReal ((n - m) * r - d)
    rw [Measure.restrict_eq_self _ (Icc_subset_Icc h1 h3), volume_Icc]; congr 1; /-> ⊢ n * r - (m * r + d) = (n - m) * r - d -/ ring

/-- The overlap fraction of two unit balls at distance `x`. -/
def Ov (x : ℝ) : ℝ := (max (2-x) 0)^2 * (4+x) / 16

lemma Ov_nonneg {x : ℝ} (h : 0 ≤ x) : 0 ≤ Ov x := by unfold Ov; /-> ⊢ 0 ≤ max (2 - x) 0 ^ 2 * (4 + x) / 16 -/ positivity
lemma Ov_zero {x : ℝ} (h : 2 ≤ x) : Ov x = 0 := by simp [Ov, h]
lemma Ov_anti {x y : ℝ} (h : 0 ≤ x) (h' : x ≤ y) : Ov y ≤ Ov x := by
  rcases le_total 2 y with h2 | h2
  --> h2 : 2 ≤ y
  · rw [Ov_zero h2]; /-> ⊢ 0 ≤ Ov x -/ exact Ov_nonneg h
  --> h2 : y ≤ 2
  · rw [Ov, Ov, max_eq_left (by linarith), max_eq_left (by linarith)]
    --> ⊢ (2 - y) ^ 2 * (4 + y) / 16 ≤ (2 - x) ^ 2 * (4 + x) / 16
    have : 0 ≤ 12 - x^2 - x*y - y^2 := by nlinarith
    nlinarith [mul_nonneg this (sub_nonneg.2 h')]
lemma Ov_le {x : ℝ} (h : 0 ≤ x) : Ov x ≤ 1 := (Ov_anti le_rfl h).trans (by norm_num [Ov])

lemma vol_ball (p : Space) {s : ℝ} (hs : 0 ≤ s) : volume (Metric.closedBall p s) = .ofReal (4*π/3*s^3) := by
  rw [EuclideanSpace.volume_closedBall_fin_three, ← ENNReal.ofReal_pow hs, ← ENNReal.ofReal_mul (by positivity)]
  --> ⊢ ENNReal.ofReal (s ^ 3 * (π * 4 / 3)) = ENNReal.ofReal (4 * π / 3 * s ^ 3)
  congr 1; /-> ⊢ s ^ 3 * (π * 4 / 3) = 4 * π / 3 * s ^ 3 -/ ring

lemma vol_lens (p q : Space) {s : ℝ} (hs : 0 < s) :
    volume (Metric.closedBall p s ∩ Metric.closedBall q s) = .ofReal (4*π/3*s^3*Ov (‖q-p‖/s)) := by
  rcases lt_or_ge (s+s) ‖q-p‖ with h | h
  --> h : s + s < ‖q - p‖
  · rw [(Metric.closedBall_disjoint_closedBall (by rwa [dist_eq_norm'])).inter_eq, Ov_zero (by rw [le_div_iff₀ hs]; linarith)]; /-> ⊢ volume ∅ = ENNReal.ofReal (4 * π / 3 * s ^ 3 * 0) -/ simp
  --> h : ‖q - p‖ ≤ s + s
  obtain ⟨e, he, hq⟩ := exists_dir (q-p)
  --> e : Space;  he : ‖e‖ = 1;  hq : q - p = ‖q - p‖ • e
  have hd := norm_nonneg (q-p)
  --> hd : 0 ≤ ‖q - p‖
  generalize ‖q-p‖ = d at *
  --> d : ℝ;  h : d ≤ s + s;  hq : q - p = d • e;  hd : 0 ≤ d
  --> ⊢ volume (Metric.closedBall p s ∩ Metric.closedBall q s) = ENNReal.ofReal (4 * π / 3 * s ^ 3 * Ov (d / s))
  obtain rfl := eq_add_of_sub_eq hq
  --> hq : d • e + p - p = d • e  ⊢ volume (Metric.closedBall p s ∩ Metric.closedBall (d • e + p) s) = …
  have hv := vol_rev he (a := d/2) (b := s) (by linarith) (by linarith) 0 1 (d/2)
    (fun r hr => by have := hr.1; /-> r : ℝ;  hr : r ∈ Ioc (d / 2) s;  this : d / 2 < r  ⊢ -r ≤ 0 * r + d / 2 ∧ 0 * r + d / 2 ≤ 1 * r ∧ 1 * r ≤ r -/ refine ⟨?_, ?_, ?_⟩ <;> linarith)
  --> hv : volume {x | ⟪x, e⟫ ∈ Icc (0 * ‖x‖ + d / 2) (1 * ‖x‖) ∧ ‖x‖ ∈ Icc (d / 2) s} = ENNReal.ofReal (2 * π * ((1 - 0) * ((s ^ 3 - (d / 2) ^ 3) / 3) - d / 2 * ((s ^ 2 - (d / 2) ^ 2) / 2)))
  let C := {x : Space | d/2 ≤ ⟪x, e⟫ ∧ ‖x‖ ≤ s}
  have hC : MeasurableSet C := by unfold C; /-> ⊢ MeasurableSet {x | d / 2 ≤ ⟪x, e⟫ ∧ ‖x‖ ≤ s} -/ measurability
  rw [show {x : Space | ⟪x, e⟫ ∈ Icc (0*‖x‖+d/2) (1*‖x‖) ∧ ‖x‖ ∈ Icc (d/2) s} = C by
    ext x; have := real_inner_le_norm x e; simp [C, he] at this ⊢; exact ⟨by tauto, fun h => ⟨⟨h.1, this⟩, h.1.trans this, h.2⟩⟩] at hv
  --> hv : volume C = …
  have e1 (x : Space) : ⟪d • e - x, e⟫ = d - ⟪x, e⟫ := by simp [inner_sub_left, inner_smul_left, he]
  have e2 (x : Space) : ‖d • e - x‖^2 = d^2 - 2*d*⟪x, e⟫ + ‖x‖^2 := by
    simp [norm_sub_sq_real, norm_smul, he, inner_smul_left, real_inner_comm e, mul_assoc]
  have hU : (· + p) ⁻¹' (Metric.closedBall p s ∩ Metric.closedBall (d • e + p) s) = C ∪ (d • e - ·) ⁻¹' C := by
    ext x
    --> x : Space  ⊢ x ∈ … ↔ x ∈ C ∪ (fun x => d • e - x) ⁻¹' C
    simp only [C, mem_preimage, mem_inter_iff, Metric.mem_closedBall, dist_add_right, dist_add_self_left, dist_eq_norm' x, mem_union, mem_setOf_eq, e1]
    --> ⊢ ‖x‖ ≤ s ∧ ‖d • e - x‖ ≤ s ↔ d / 2 ≤ ⟪x, e⟫ ∧ ‖x‖ ≤ s ∨ d / 2 ≤ d - ⟪x, e⟫ ∧ ‖d • e - x‖ ≤ s
    have h1 : d/2 ≤ ⟪x, e⟫ → ‖d • e - x‖ ≤ ‖x‖ := fun h => le_of_sq_le_sq (by nlinarith [e2 x]) (norm_nonneg _)
    have h2 : ⟪x, e⟫ ≤ d/2 → ‖x‖ ≤ ‖d • e - x‖ := fun h => le_of_sq_le_sq (by nlinarith [e2 x]) (norm_nonneg _)
    rw [show d/2 ≤ d - ⟪x, e⟫ ↔ ⟪x, e⟫ ≤ d/2 by constructor <;> intro <;> linarith]
    --> ⊢ ‖x‖ ≤ s ∧ ‖d • e - x‖ ≤ s ↔ d / 2 ≤ ⟪x, e⟫ ∧ ‖x‖ ≤ s ∨ ⟪x, e⟫ ≤ d / 2 ∧ ‖d • e - x‖ ≤ s
    generalize d/2 = c at h1 h2 ⊢
    --> c : ℝ;  h1 : c ≤ ⟪x, e⟫ → ‖d • e - x‖ ≤ ‖x‖;  h2 : ⟪x, e⟫ ≤ c → ‖x‖ ≤ ‖d • e - x‖
    --> ⊢ ‖x‖ ≤ s ∧ ‖d • e - x‖ ≤ s ↔ c ≤ ⟪x, e⟫ ∧ ‖x‖ ≤ s ∨ ⟪x, e⟫ ≤ c ∧ ‖d • e - x‖ ≤ s
    exact ⟨fun h => (le_total c _).imp (⟨·, h.1⟩) (⟨·, h.2⟩), fun h => h.elim (fun h => ⟨h.2, (h1 h.1).trans h.2⟩) fun h => ⟨(h2 h.1).trans h.2, h.2⟩⟩
  have mp := Measure.measurePreserving_sub_left (volume : Measure Space) (d • e)
  --> mp : MeasurePreserving (fun t => d • e - t) volume volume
  rw [← measure_preimage_add_right _ p, hU, measure_union₀ (mp.measurable hC).nullMeasurableSet, mp.measure_preimage hC.nullMeasurableSet, hv,
    ← two_mul, ← ENNReal.ofReal_ofNat 2, ← ENNReal.ofReal_mul (by norm_num), Ov, max_eq_left (by rw [sub_nonneg, div_le_iff₀ hs]; /-> ⊢ d ≤ 2 * s -/ linarith)]
  --> ⊢ ENNReal.ofReal (OfNat.ofNat 2 * (2 * π * ((1 - 0) * ((s ^ 3 - (d / 2) ^ 3) / 3) - d / 2 * ((s ^ 2 - (d / 2) ^ 2) / 2)))) = ENNReal.ofReal (4 * π / 3 * s ^ 3 * ((2 - d / s) ^ 2 * (4 + d / s) / 16))
  · congr 1; field_simp; /-> ⊢ (OfNat.ofNat 2 * (1 - 0) * (OfNat.ofNat 2 ^ 3 * s ^ 3 - d ^ 3) - d * 3 * (OfNat.ofNat 2 ^ 2 * s ^ 2 - d ^ 2)) * 16 = OfNat.ofNat 2 ^ 2 * 4 * (OfNat.ofNat 2 * s - d) ^ 2 * (s * 4 + d) -/ ring
  --> ⊢ AEDisjoint volume C ((fun t => d • e - t) ⁻¹' C)
  · have := arch he (fun p => ({d/2} : Set ℝ).indicator 1 p.2) ((measurable_one.indicator (by simp)).comp measurable_snd)
    --> this : ∫⁻ (x : Space), {d / 2}.indicator 1 (‖x‖, ⟪x, e⟫).2 = ∫⁻ (r : ℝ), ENNReal.ofReal (2 * π * r) * ∫⁻ (z : ℝ) in Icc (-r) r, {d / 2}.indicator 1 (r, z).2
    simp only [lintegral_indicator_one (measurableSet_singleton _), measure_singleton, mul_zero, lintegral_zero] at this
    --> this : ∫⁻ (x : Space), {d / 2}.indicator 1 ⟪x, e⟫ = 0
    refine measure_mono_null (t := {x : Space | ⟪x, e⟫ = d/2}) ?_ ((lintegral_indicator_one (measurableSet_eq_fun (by fun_prop) (by fun_prop))).symm.trans this)
    --> ⊢ C ∩ (fun t => d • e - t) ⁻¹' C ⊆ {x | ⟪x, e⟫ = d / 2}
    rintro x ⟨⟨h1, -⟩, h2, -⟩
    --> x : Space;  h1 : d / 2 ≤ ⟪x, e⟫;  h2 : d / 2 ≤ ⟪(fun t => d • e - t) x, e⟫
    --> ⊢ x ∈ {x | ⟪x, e⟫ = d / 2}
    rw [e1] at h2; /-> h2 : d / 2 ≤ d - ⟪x, e⟫ -/ exact le_antisymm (by linarith) h1
end

-- Coul
noncomputable section
open MeasureTheory Set Real Filter Topology
open scoped ENNReal RealInnerProductSpace ComplexConjugate

def ei (t : ℝ) : ℂ := Complex.exp (t * Complex.I)
@[simp] lemma ei_zero : ei 0 = 1 := by simp [ei]
@[simp] lemma norm_ei (t : ℝ) : ‖ei t‖ = 1 := by simp [ei]
lemma ei_add (s t : ℝ) : ei (s+t) = ei s * ei t := by simp [ei, add_mul, Complex.exp_add]
lemma ei_neg (t : ℝ) : ei (-t) = conj (ei t) := by simp [ei, ← Complex.exp_conj]
lemma ei_sub (s t : ℝ) : ei (s-t) = ei s * conj (ei t) := by rw [sub_eq_add_neg, ei_add, ei_neg]
@[simp] lemma ei_re (t : ℝ) : (ei t).re = cos t := by simp [ei]
@[simp] lemma ei_im (t : ℝ) : (ei t).im = sin t := by simp [ei]
@[fun_prop] lemma ei_cont : Continuous ei := by unfold ei; fun_prop
@[fun_prop] lemma ei_meas : Measurable ei := ei_cont.measurable

lemma int_cos {α} [MeasurableSpace α] {ν : Measure α} [IsFiniteMeasure ν] {f : α → ℝ} (h : Measurable f := by fun_prop) :
    Integrable (fun k => cos (f k)) ν := .of_bound h.cos.aestronglyMeasurable 1 (.of_forall fun _ => abs_cos_le_one _)
lemma int_ei {α} [MeasurableSpace α] {ν : Measure α} [IsFiniteMeasure ν] {f : α → ℝ} (h : Measurable f := by fun_prop) :
    Integrable (fun k => ei (f k)) ν := .of_bound (ei_meas.comp h).aestronglyMeasurable 1 (by simp)
lemma re_int {α} [MeasurableSpace α] {ν : Measure α} {f : α → ℂ} (h : Integrable f ν) : (∫ x, f x ∂ν).re = ∫ x, (f x).re ∂ν :=
  (integral_re h).symm

def PD (f : Space → ℝ) : Prop := ∃ ν : Measure Space, IsFiniteMeasure ν ∧ ∀ x, f x = ∫ k, cos ⟪k, x⟫ ∂ν

lemma PD.mk' {α} [MeasurableSpace α] (ν : Measure α) [IsFiniteMeasure ν] (g : α → Space) (hg : Measurable g) {f : Space → ℝ}
    (h : ∀ x, f x = ∫ k, cos ⟪g k, x⟫ ∂ν) : PD f :=
  ⟨ν.map g, inferInstance, fun x => by rw [h, integral_map hg.aemeasurable (by fun_prop)]⟩
lemma PD.add {f g} : PD f → PD g → PD fun x => f x + g x := by
  rintro ⟨a, _, ha⟩ ⟨b, _, hb⟩
  --> a : Measure Space;  left✝¹ : IsFiniteMeasure a
  --> ha : ∀ (x : Space), f x = ∫ (k : Space), cos ⟪k, x⟫ ∂a;  b : Measure Space;  left✝ : IsFiniteMeasure b
  --> hb : ∀ (x : Space), g x = ∫ (k : Space), cos ⟪k, x⟫ ∂b
  exact ⟨a+b, inferInstance, fun x => by rw [integral_add_measure int_cos int_cos, ← ha, ← hb]⟩
lemma PD.smul {f} {c : ℝ} (hc : 0 ≤ c) : PD f → PD fun x => c * f x := by
  rintro ⟨a, _, ha⟩
  --> a : Measure Space;  left✝ : IsFiniteMeasure a;  ha : ∀ (x : Space), f x = ∫ (k : Space), cos ⟪k, x⟫ ∂a
  exact ⟨ENNReal.ofReal c • a, a.smul_finite (by simp), fun x => by simp [ha, hc]⟩
lemma PD.sum {f : ℕ → Space → ℝ} (n : ℕ) (h : ∀ i, PD (f i)) : PD fun x => ∑ i ∈ Finset.range n, f i x := by
  induction n with
  --> ⊢ PD fun x => ∑ i ∈ Finset.range 0, f i x
  | zero => exact ⟨0, inferInstance, by simp⟩
  --> ih : PD fun x => ∑ i ∈ Finset.range n, f i x  ⊢ PD fun x => ∑ i ∈ Finset.range (n + 1), f i x
  | succ n ih => simpa only [Finset.sum_range_succ] using ih.add (h n)
lemma PD.mul {f g} : PD f → PD g → PD fun x => f x * g x := by
  rintro ⟨a, _, ha⟩ ⟨b, _, hb⟩
  --> a : Measure Space;  left✝¹ : IsFiniteMeasure a
  --> ha : ∀ (x : Space), f x = ∫ (k : Space), cos ⟪k, x⟫ ∂a;  b : Measure Space;  left✝ : IsFiniteMeasure b
  --> hb : ∀ (x : Space), g x = ∫ (k : Space), cos ⟪k, x⟫ ∂b
  convert ((PD.mk' (a.prod b) (fun p => p.1+p.2) (by fun_prop) fun _ => rfl).add
    (PD.mk' (a.prod b) (fun p => p.1-p.2) (by fun_prop) fun _ => rfl)).smul (c := 1/2) (by norm_num) using 2 with x
  --> x : Space
  --> ⊢ f x * g x = 1 / 2 * (∫ (k : Space × Space), cos ⟪k.1 + k.2, x⟫ ∂a.prod b + ∫ (k : Space × Space), cos ⟪k.1 - k.2, x⟫ ∂a.prod b)
  rw [← integral_add int_cos int_cos, ha, hb, ← integral_prod_mul, ← integral_const_mul]
  --> ⊢ ∫ (z : Space × Space), cos ⟪z.1, x⟫ * cos ⟪z.2, x⟫ ∂a.prod b = ∫ (a : Space × Space), 1 / 2 * (cos ⟪a.1 + a.2, x⟫ + cos ⟪a.1 - a.2, x⟫) ∂a.prod b
  congr 1; ext p; rw [inner_add_left, inner_sub_left, cos_add, cos_sub]; /-> p : Space × Space  ⊢ cos ⟪p.1, x⟫ * cos ⟪p.2, x⟫ = 1 / 2 * (cos ⟪p.1, x⟫ * cos ⟪p.2, x⟫ - sin ⟪p.1, x⟫ * sin ⟪p.2, x⟫ + (cos ⟪p.1, x⟫ * cos ⟪p.2, x⟫ + sin ⟪p.1, x⟫ * sin ⟪p.2, x⟫)) -/ ring
lemma PD.cont {f} : PD f → Continuous f := by
  rintro ⟨a, _, ha⟩
  --> a : Measure Space;  left✝ : IsFiniteMeasure a;  ha : ∀ (x : Space), f x = ∫ (k : Space), cos ⟪k, x⟫ ∂a
  rw [funext ha]
  --> ⊢ Continuous fun x => ∫ (k : Space), cos ⟪k, x⟫ ∂a
  exact continuous_of_dominated (bound := fun _ => 1) (fun _ => by fun_prop) (fun _ => .of_forall fun _ => abs_cos_le_one _) (by simp) (.of_forall fun _ => by fun_prop)
lemma PD.bd {f} (h : PD f) (x) : ‖f x‖ ≤ f 0 := by
  obtain ⟨a, _, ha⟩ := h
  --> a : Measure Space;  left✝ : IsFiniteMeasure a;  ha : ∀ (x : Space), f x = ∫ (k : Space), cos ⟪k, x⟫ ∂a
  rw [ha, ha]; /-> ⊢ ‖∫ (k : Space), cos ⟪k, x⟫ ∂a‖ ≤ ∫ (k : Space), cos ⟪k, 0⟫ ∂a -/ exact norm_integral_le_of_norm_le int_cos (by simp [abs_cos_le_one])
lemma PD.even {f} (h : PD f) (x y) : f (x-y) = f (y-x) := by
  obtain ⟨a, _, ha⟩ := h
  --> a : Measure Space;  left✝ : IsFiniteMeasure a;  ha : ∀ (x : Space), f x = ∫ (k : Space), cos ⟪k, x⟫ ∂a
  rw [← neg_sub]; /-> ⊢ f (-(y - x)) = f (y - x) -/ simp only [ha, inner_neg_right, cos_neg]

lemma pd_sinc (q : ℝ) : PD fun x => sinc (q*‖x‖) := by
  have hs : {x : Space | ‖x‖ ∈ Icc 0 1} = Metric.closedBall 0 1 := by ext; /-> x✝ : Space  ⊢ x✝ ∈ {x | ‖x‖ ∈ Icc 0 1} ↔ x✝ ∈ Metric.closedBall 0 1 -/ simp
  have : IsFiniteMeasure (volume.restrict {x : Space | ‖x‖ ∈ Icc 0 1}) := by
    rw [hs]; /-> ⊢ IsFiniteMeasure (volume.restrict (Metric.closedBall 0 1)) -/ exact isFiniteMeasure_restrict.2 measure_closedBall_lt_top.ne
  convert (PD.mk' (volume.restrict {x : Space | ‖x‖ ∈ Icc 0 1}) (fun k => (q/‖k‖) • k) (by fun_prop) fun _ => rfl).smul
    (c := 3/(4*π)) (by positivity) using 2 with x
  --> x : Space
  --> ⊢ sinc (q * ‖x‖) = 3 / (4 * π) * ∫ (k : Space) in {x | ‖x‖ ∈ Icc 0 1}, cos ⟪(q / ‖k‖) • k, x⟫
  obtain ⟨e, he, hx⟩ := exists_dir x
  --> e : Space;  he : ‖e‖ = 1;  hx : x = ‖x‖ • e
  have e1 (k : Space) : ⟪(q/‖k‖) • k, x⟫ = q*‖x‖/‖k‖*⟪k, e⟫ := by
    conv_lhs => rw [hx, real_inner_smul_left, real_inner_smul_right]
    --> ⊢ q / ‖k‖ * (‖x‖ * ⟪k, e⟫) = q * ‖x‖ / ‖k‖ * ⟪k, e⟫
    ring
  simp only [e1]
  --> ⊢ sinc (q * ‖x‖) = 3 / (4 * π) * ∫ (k : Space) in {x | ‖x‖ ∈ Icc 0 1}, cos (q * ‖x‖ / ‖k‖ * ⟪k, e⟫)
  generalize q*‖x‖ = t
  --> t : ℝ  ⊢ sinc t = 3 / (4 * π) * ∫ (k : Space) in {x | ‖x‖ ∈ Icc 0 1}, cos (t / ‖k‖ * ⟪k, e⟫)
  have c0 (y : ℝ) : 0 ≤ 1 + cos y := by linarith [neg_one_le_cos y]
  have s0 : 0 ≤ 1 + sinc t := by linarith [neg_one_le_sinc t]
  have h := arch' he (fun p => .ofReal (1 + cos (t/p.1*p.2))) (by fun_prop) le_rfl zero_le_one (2*(1+sinc t)) 0 (by
    --> ⊢ ∀ r ∈ Ioc 0 1, 0 ≤ 2 * (1 + sinc t) * r - 0 ∧ ∫⁻ (z : ℝ) in Icc (-r) r, ENNReal.ofReal (1 + cos (t / (r, z).1 * (r, z).2)) = ENNReal.ofReal (2 * (1 + sinc t) * r - 0)
    rintro r ⟨hr, -⟩
    --> r : ℝ;  hr : 0 < r
    rw [sub_zero]
    --> ⊢ 0 ≤ 2 * (1 + sinc t) * r ∧ … = ENNReal.ofReal (2 * (1 + sinc t) * r)
    refine ⟨by positivity, ?_⟩
    --> ⊢ ∫⁻ (z : ℝ) in Icc (-r) r, ENNReal.ofReal (1 + cos (t / (r, z).1 * (r, z).2)) = ENNReal.ofReal (2 * (1 + sinc t) * r)
    rw [← ofReal_integral_eq_lintegral_ofReal (Continuous.integrableOn_Icc (by dsimp only; fun_prop)) (.of_forall fun _ => c0 _),
      integral_Icc_eq_integral_Ioc, ← intervalIntegral.integral_of_le (by linarith)]
    --> ⊢ ENNReal.ofReal (∫ (x : ℝ) in -r..r, 1 + cos (t / (r, x).1 * (r, x).2)) = ENNReal.ofReal (2 * (1 + sinc t) * r)
    congr 1
    --> ⊢ ∫ (x : ℝ) in -r..r, 1 + cos (t / (r, x).1 * (r, x).2) = 2 * (1 + sinc t) * r
    by_cases ht : t = 0
    --> ht : t = 0
    · simp [ht]; /-> ⊢ r + r + (r + r) = 2 * (1 + 1) * r -/ ring
    --> ht : ¬t = 0
    · dsimp only
      --> ⊢ ∫ (x : ℝ) in -r..r, 1 + cos (t / r * x) = 2 * (1 + sinc t) * r
      rw [intervalIntegral.integral_comp_mul_left (fun x => 1 + cos x) (by positivity)]
      --> ⊢ (t / r)⁻¹ • ∫ (x : ℝ) in t / r * -r..t / r * r, 1 + cos x = 2 * (1 + sinc t) * r
      simp [hr.ne', sinc_of_ne_zero ht]; field_simp; /-> ⊢ (1 + 1) * (t + sin t) = (t + sin t) * 2 -/ ring)
  --> h : ∫⁻ (x : Space) in {x | ‖x‖ ∈ Icc 0 1}, ENNReal.ofReal (1 + cos (t / (‖x‖, ⟪x, e⟫).1 * (‖x‖, ⟪x, e⟫).2)) = ENNReal.ofReal (2 * π * (2 * (1 + sinc t) * ((1 ^ 3 - 0 ^ 3) / 3) - 0 * ((1 ^ 2 - 0 ^ 2) / 2)))
  rw [← ofReal_integral_eq_lintegral_ofReal (by exact (integrable_const _).add int_cos) (.of_forall fun _ => c0 _),
    ENNReal.ofReal_eq_ofReal_iff (integral_nonneg fun _ => c0 _) (by norm_num; positivity), integral_add (integrable_const _) int_cos,
    setIntegral_const, Measure.real] at h
  --> h : (volume {x | ‖x‖ ∈ Icc 0 1}).toReal • 1 + ∫ (a : Space) in {x | ‖x‖ ∈ Icc 0 1}, cos (t / (‖a‖, ⟪a, e⟫).1 * (‖a‖, ⟪a, e⟫).2) = 2 * π * …
  rw [hs] at h ⊢
  --> h : (volume (Metric.closedBall 0 1)).toReal • 1 + ∫ (a : Space) in Metric.closedBall 0 1, … = …
  --> ⊢ sinc t = 3 / (4 * π) * ∫ (k : Space) in Metric.closedBall 0 1, cos (t / ‖k‖ * ⟪k, e⟫)
  rw [vol_ball _ zero_le_one, ENNReal.toReal_ofReal (by positivity), smul_eq_mul] at h
  --> h : 4 * π / 3 * 1 ^ 3 * 1 + … = …
  rw [eq_sub_of_add_eq' h]; field_simp; /-> ⊢ sinc t * 4 = 2 ^ 2 * (1 + sinc t) * (1 - 0 ^ 3) - 3 * 0 * (1 - 0 ^ 2) - 4 -/ ring

def gs (t : ℝ) (x : Space) : ℝ := exp (-t^2*‖x‖^2)

lemma gs_ft {t : ℝ} (ht : 0 < t) (q : Space) : Integrable (fun x => gs t x * cos ⟪q, x⟫) ∧
    ∫ x, gs t x * cos ⟪q, x⟫ = (√π/t)^3 * exp (-‖q‖^2/(4*t^2)) := by
  have hb : 0 < ((t^2 : ℝ) : ℂ).re := by rw [Complex.ofReal_re]; /-> ⊢ 0 < t ^ 2 -/ positivity
  have h1 := GaussianFourier.integrable_cexp_neg_mul_sq_norm_add hb Complex.I q
  --> h1 : Integrable (fun v => Complex.exp (-↑(t ^ 2) * ↑‖v‖ ^ 2 + Complex.I * ↑⟪q, v⟫)) volume
  have h2 := GaussianFourier.integral_cexp_neg_mul_sq_norm_add hb Complex.I q
  --> h2 : ∫ (v : Space), Complex.exp (-↑(t ^ 2) * ↑‖v‖ ^ 2 + Complex.I * ↑⟪q, v⟫) = (↑π / ↑(t ^ 2)) ^ (↑(Module.finrank ℝ Space) / 2) * Complex.exp (Complex.I ^ 2 * ↑‖q‖ ^ 2 / (4 * ↑(t ^ 2)))
  have e (x : Space) : gs t x * cos ⟪q, x⟫ = (Complex.exp (-((t^2 : ℝ) : ℂ) * ‖x‖^2 + Complex.I * ⟪q, x⟫)).re := by
    simp [Complex.exp_re, gs, sq]
  simp only [e]
  --> ⊢ Integrable (fun x => (Complex.exp (-↑(t ^ 2) * ↑‖x‖ ^ 2 + Complex.I * ↑⟪q, x⟫)).re) volume ∧ ∫ (x : Space), (Complex.exp (-↑(t ^ 2) * ↑‖x‖ ^ 2 + Complex.I * ↑⟪q, x⟫)).re = …
  refine ⟨h1.re, ?_⟩
  --> ⊢ ∫ (x : Space), (Complex.exp (-↑(t ^ 2) * ↑‖x‖ ^ 2 + Complex.I * ↑⟪q, x⟫)).re = (√π / t) ^ 3 * rexp (-‖q‖ ^ 2 / (4 * t ^ 2))
  rw [← re_int h1, h2]
  --> ⊢ ((↑π / ↑(t ^ 2)) ^ (↑(Module.finrank ℝ Space) / 2) * Complex.exp (Complex.I ^ 2 * ↑‖q‖ ^ 2 / (4 * ↑(t ^ 2)))).re = …
  have : (√π/t)^3 = (π/t^2)^(3/2:ℝ) := by
    rw [rpow_div_two_eq_sqrt _ (by positivity), sqrt_div pi_pos.le, sqrt_sq ht.le]; /-> ⊢ (√π / t) ^ 3 = (√π / t) ^ 3 -/ norm_cast
  rw [this, ← Complex.ofReal_re (_ * exp _), Complex.ofReal_mul, Complex.ofReal_cpow (by positivity)]
  --> ⊢ … = (↑(π / t ^ 2) ^ ↑(3 / 2) * ↑(rexp (-‖q‖ ^ 2 / (4 * t ^ 2)))).re
  simp

lemma gs_rep : ∃ ν : Measure Space, IsFiniteMeasure ν ∧ ∀ t x, gs t x = ∫ k, cos ⟪t • k, x⟫ ∂ν := by
  obtain ⟨ν, h1, h2⟩ : PD (gs 1) := by
    refine PD.mk' (ProbabilityTheory.stdGaussian Space) (fun k => √2 • k) (by fun_prop) fun x => ?_
    --> x : Space  ⊢ gs 1 x = ∫ (k : Space), cos ⟪√2 • k, x⟫ ∂ProbabilityTheory.stdGaussian Space
    simp only [← ei_re, real_inner_smul_left]
    --> ⊢ gs 1 x = ∫ (k : Space), (ei (√2 * ⟪k, x⟫)).re ∂ProbabilityTheory.stdGaussian Space
    simp only [← real_inner_smul_right]
    --> ⊢ gs 1 x = ∫ (k : Space), (ei ⟪k, √2 • x⟫).re ∂ProbabilityTheory.stdGaussian Space
    rw [← re_int int_ei]
    --> ⊢ gs 1 x = (∫ (x_1 : Space), ei ⟪x_1, √2 • x⟫ ∂ProbabilityTheory.stdGaussian Space).re
    change _ = (charFun _ (√2 • x)).re
    --> ⊢ gs 1 x = (charFun (ProbabilityTheory.stdGaussian Space) (√2 • x)).re
    rw [ProbabilityTheory.charFun_stdGaussian]
    --> ⊢ gs 1 x = (Complex.exp (-↑‖√2 • x‖ ^ 2 / 2)).re
    norm_cast
    --> ⊢ gs 1 x = rexp (-‖√2 • x‖ ^ 2 / 2)
    simp [gs, norm_smul, mul_pow]; /-> ⊢ -‖x‖ ^ 2 = -(2 * ‖x‖ ^ 2) / 2 -/ ring
  refine ⟨ν, h1, fun t x => ?_⟩
  --> t : ℝ;  x : Space
  simpa [gs, norm_smul, mul_pow, real_inner_smul_left, real_inner_smul_right] using h2 (t • x)

lemma pd_gs (t : ℝ) : PD (gs t) := by
  obtain ⟨ν, _, h⟩ := gs_rep
  --> ν : Measure Space;  left✝ : IsFiniteMeasure ν
  --> h : ∀ (t : ℝ) (x : Space), gs t x = ∫ (k : Space), cos ⟪t • k, x⟫ ∂ν
  exact PD.mk' ν _ (by fun_prop) (h t)

def vl (a b : ℝ) (x : Space) : ℝ := 2/√π * ∫ t in a..b, gs t x
def vs (a : ℝ) (x : Space) : ℝ := 2/√π * ∫ t in Ioi a, gs t x

lemma pd_vl {a b : ℝ} (hab : a ≤ b) : PD (vl a b) := by
  obtain ⟨ν, _, h⟩ := gs_rep
  --> ν : Measure Space;  left✝ : IsFiniteMeasure ν
  --> h : ∀ (t : ℝ) (x : Space), gs t x = ∫ (k : Space), cos ⟪t • k, x⟫ ∂ν
  refine PD.smul (by positivity) (PD.mk' ((volume.restrict (Ioc a b)).prod ν) (fun p => p.1 • p.2) (by fun_prop) fun x => ?_)
  --> x : Space
  --> ⊢ ∫ (t : ℝ) in a..b, gs t x = ∫ (k : ℝ × Space), cos ⟪k.1 • k.2, x⟫ ∂(volume.restrict (Ioc a b)).prod ν
  rw [intervalIntegral.integral_of_le hab, integral_prod _ int_cos]; /-> ⊢ ∫ (x_1 : ℝ) in Ioc a b, gs x_1 x ∂volume = ∫ (x_1 : ℝ) in Ioc a b, ∫ (y : Space), cos ⟪(x_1, y).1 • (x_1, y).2, x⟫ ∂ν -/ simp only [h]

lemma vl_add (a b c : ℝ) (x : Space) : vl a b x + vl b c x = vl a c x := by
  unfold vl gs
  --> ⊢ (2 / √π * ∫ (t : ℝ) in a..b, rexp (-t ^ 2 * ‖x‖ ^ 2)) + 2 / √π * ∫ (t : ℝ) in b..c, rexp (-t ^ 2 * ‖x‖ ^ 2) = 2 / √π * ∫ (t : ℝ) in a..c, rexp (-t ^ 2 * ‖x‖ ^ 2)
  rw [← mul_add, intervalIntegral.integral_add_adjacent_intervals] <;> exact Continuous.intervalIntegrable (by fun_prop) _ _
lemma vl_zero (a b : ℝ) : vl a b 0 = 2/√π*(b-a) := by simp [vl, gs]
lemma vl_nonneg {a b : ℝ} (hab : a ≤ b) (x) : 0 ≤ vl a b x :=
  mul_nonneg (by positivity) (intervalIntegral.integral_nonneg hab fun _ _ => (exp_pos _).le)
lemma vs_nonneg (a x) : 0 ≤ vs a x := by unfold vs gs; positivity
lemma vl_vs (a b : ℝ) {x : Space} (hx : x ≠ 0) : vl a b x + vs b x = vs a x := by
  have : Integrable (gs · x) := by
    simpa [gs, mul_comm] using integrable_exp_neg_mul_sq (b := ‖x‖^2) (by positivity)
  unfold vl vs
  --> ⊢ (2 / √π * ∫ (t : ℝ) in a..b, gs t x) + 2 / √π * ∫ (t : ℝ) in Ioi b, gs t x = 2 / √π * ∫ (t : ℝ) in Ioi a, gs t x
  rw [← mul_add, intervalIntegral.integral_interval_add_Ioi this.integrableOn this.integrableOn]
lemma coul_split (b : ℝ) {x : Space} (hx : x ≠ 0) : 1/‖x‖ = vl 0 b x + vs b x := by
  rw [vl_vs _ _ hx, vs]
  --> ⊢ 1 / ‖x‖ = 2 / √π * ∫ (t : ℝ) in Ioi 0, gs t x
  have (t : ℝ) : gs t x = exp (-‖x‖^2*t^2) := by simp [gs, mul_comm]
  simp only [this, integral_gaussian_Ioi]
  --> ⊢ 1 / ‖x‖ = 2 / √π * (√(π / ‖x‖ ^ 2) / 2)
  rw [sqrt_div pi_pos.le, sqrt_sq (norm_nonneg _)]; /-> ⊢ 1 / ‖x‖ = 2 / √π * (√π / ‖x‖ / 2) -/ field_simp
@[fun_prop] lemma vs_meas (a) : Measurable (vs a) :=
  (StronglyMeasurable.integral_prod_left (f := gs) (by unfold gs; fun_prop)).measurable.const_mul _

lemma gs_int {t : ℝ} (ht : 0 < t) : Integrable (gs t) ∧ ∫ x, gs t x = (√π/t)^3 := by simpa using gs_ft ht 0

lemma cube_tail {a : ℝ} (ha : 0 < a) : IntegrableOn (fun t => (√π/t)^3) (Ioi a) ∧ ∫ t in Ioi a, (√π/t)^3 = 0 - -√π^3/2/a^2 := by
  have h1 : ∀ t ∈ Ici a, HasDerivAt (fun t => -√π^3/2/t^2) ((√π/t)^3) t := fun t ht => by
    --> t : ℝ;  ht : t ∈ Ici a  ⊢ HasDerivAt (fun t => -√π ^ 3 / 2 / t ^ 2) ((√π / t) ^ 3) t
    have := ha.trans_le ht
    --> this : 0 < t
    refine ((hasDerivAt_const _ _).div (hasDerivAt_pow 2 t) (by positivity)).congr_deriv ?_
    --> ⊢ (0 * t ^ 2 - -√π ^ 3 / 2 * (↑2 * t ^ (2 - 1))) / (t ^ 2) ^ 2 = (√π / t) ^ 3
    simp; /-> ⊢ -(-√π ^ 3 / 2 * (2 * t)) / (t ^ 2) ^ 2 = (√π / t) ^ 3 -/ field_simp
  have h2 : ∀ t ∈ Ioi a, 0 ≤ (√π/t)^3 := fun t ht => by have := ha.trans ht; /-> t : ℝ;  ht : t ∈ Ioi a;  this : 0 < t  ⊢ 0 ≤ (√π / t) ^ 3 -/ positivity
  have h3 : Tendsto (fun t : ℝ => -√π^3/2/t^2) atTop (𝓝 0) := tendsto_const_nhds.div_atTop (tendsto_pow_atTop two_ne_zero)
  exact ⟨integrableOn_Ioi_deriv_of_nonneg' h1 h2 h3, integral_Ioi_of_hasDerivAt_of_nonneg' h1 h2 h3⟩

lemma gs_prod {a : ℝ} (ha : 0 < a) : Integrable (Function.uncurry gs) ((volume.restrict (Ioi a)).prod volume) := by
  rw [integrable_prod_iff (by unfold gs; /-> ⊢ AEStronglyMeasurable (Function.uncurry fun t x => rexp (-t ^ 2 * ‖x‖ ^ 2)) … -/ fun_prop)]
  --> ⊢ (∀ᵐ (x : ℝ) ∂volume.restrict (Ioi a), Integrable (fun y => Function.uncurry gs (x, y)) volume) ∧ Integrable (fun x => ∫ (y : Space), ‖Function.uncurry gs (x, y)‖) (volume.restrict (Ioi a))
  refine ⟨?_, Integrable.congr (cube_tail ha).1 ?_⟩ <;> filter_upwards [ae_restrict_mem measurableSet_Ioi] with t ht
  --> t : ℝ;  ht : t ∈ Ioi a  ⊢ Integrable (fun y => Function.uncurry gs (t, y)) volume
  · exact (gs_int (ha.trans ht)).1
  --> t : ℝ;  ht : t ∈ Ioi a  ⊢ (√π / t) ^ 3 = ∫ (y : Space), ‖Function.uncurry gs (t, y)‖
  · rw [← (gs_int (ha.trans ht)).2]; /-> ⊢ ∫ (x : Space), gs t x = ∫ (y : Space), ‖Function.uncurry gs (t, y)‖ -/ simp [gs]

lemma vs_int {a : ℝ} (ha : 0 < a) : Integrable (vs a) := (gs_prod ha).integral_prod_right.const_mul _

lemma vs_ft0 {a : ℝ} (ha : 0 < a) (q : Space) : ∫ x, vs a x * cos ⟪q, x⟫ = 2/√π * ∫ t in Ioi a, (√π/t)^3 * exp (-‖q‖^2/(4*t^2)) := by
  simp only [vs, mul_assoc, ← integral_mul_const]
  --> ⊢ ∫ (x : Space), 2 / √π * ∫ (a : ℝ) in Ioi a, gs a x * cos ⟪q, x⟫ = …
  rw [integral_const_mul, ← integral_integral_swap (f := fun t x => gs t x * cos ⟪q, x⟫)]
  --> ⊢ 2 / √π * ∫ (x : ℝ) in Ioi a, ∫ (y : Space), gs x y * cos ⟪q, y⟫ ∂volume ∂volume = …
  · congr 1; /-> ⊢ ∫ (x : ℝ) in Ioi a, ∫ (y : Space), gs x y * cos ⟪q, y⟫ ∂volume ∂volume = ∫ (t : ℝ) in Ioi a, (√π / t) ^ 3 * rexp (-‖q‖ ^ 2 / (4 * t ^ 2)) -/ exact setIntegral_congr_fun measurableSet_Ioi fun t ht => (gs_ft (ha.trans ht) q).2
  --> ⊢ Integrable (Function.uncurry fun t x => gs t x * cos ⟪q, x⟫) ((volume.restrict (Ioi a)).prod volume)
  · exact (gs_prod ha).mul_bdd (c := 1) (by fun_prop) (.of_forall fun _ => abs_cos_le_one _)

lemma vs_total {a : ℝ} (ha : 0 < a) : ∫ x, vs a x = π/a^2 := by
  have := vs_ft0 ha 0
  simp at this
  rw [this, (cube_tail ha).2]; field_simp; simp [pow_succ, pi_pos.le]; ring

lemma vs_ft {a : ℝ} (ha : 0 < a) {q : Space} (hq : q ≠ 0) :
    ∫ x, vs a x * cos ⟪q, x⟫ = 4*π/‖q‖^2 * (1 - exp (-‖q‖^2/(4*a^2))) := by
  have hq := norm_pos_iff.2 hq
  --> hq : 0 < ‖q‖
  rw [vs_ft0 ha, integral_Ioi_of_hasDerivAt_of_nonneg' (g := fun t => 2*√π^3/‖q‖^2 * exp (-‖q‖^2/(4*t^2))) (l := 2*√π^3/‖q‖^2 * exp 0)]
  --> ⊢ 2 / √π * (2 * √π ^ 3 / ‖q‖ ^ 2 * rexp 0 - 2 * √π ^ 3 / ‖q‖ ^ 2 * rexp (-‖q‖ ^ 2 / (4 * a ^ 2))) = …
  · rw [exp_zero]; field_simp; rw [sq_sqrt pi_pos.le]; /-> ⊢ 2 ^ 2 * π * (1 - rexp (-(‖q‖ ^ 2 / (4 * a ^ 2)))) = 4 * (1 - rexp (-(‖q‖ ^ 2 / (4 * a ^ 2)))) * π -/ ring
  --> ⊢ ∀ x ∈ Ici a, HasDerivAt (fun t => 2 * √π ^ 3 / ‖q‖ ^ 2 * rexp (-‖q‖ ^ 2 / (4 * t ^ 2))) ((√π / x) ^ 3 * rexp (-‖q‖ ^ 2 / (4 * x ^ 2))) x
  · intro t ht
    --> t : ℝ;  ht : t ∈ Ici a  ⊢ HasDerivAt … ((√π / t) ^ 3 * rexp (-‖q‖ ^ 2 / (4 * t ^ 2))) t
    have := ha.trans_le ht
    --> this : 0 < t
    refine (((hasDerivAt_const _ _).fun_div ((hasDerivAt_pow 2 t).const_mul 4) (by positivity)).exp.const_mul _).congr_deriv ?_
    --> ⊢ 2 * √π ^ 3 / ‖q‖ ^ 2 * (rexp (-‖q‖ ^ 2 / (4 * t ^ 2)) * ((0 * (4 * t ^ 2) - -‖q‖ ^ 2 * (4 * (↑2 * t ^ (2 - 1)))) / (4 * t ^ 2) ^ 2)) = (√π / t) ^ 3 * rexp (-‖q‖ ^ 2 / (4 * t ^ 2))
    simp; field_simp; /-> ⊢ 2 ^ 2 = 4 -/ norm_num
  --> ⊢ ∀ x ∈ Ioi a, 0 ≤ (√π / x) ^ 3 * rexp (-‖q‖ ^ 2 / (4 * x ^ 2))
  · intro t ht; have := ha.trans ht; /-> t : ℝ;  ht : t ∈ Ioi a;  this : 0 < t  ⊢ 0 ≤ (√π / t) ^ 3 * rexp (-‖q‖ ^ 2 / (4 * t ^ 2)) -/ positivity
  --> ⊢ Tendsto (fun t => 2 * √π ^ 3 / ‖q‖ ^ 2 * rexp (-‖q‖ ^ 2 / (4 * t ^ 2))) atTop (𝓝 (2 * √π ^ 3 / ‖q‖ ^ 2 * rexp 0))
  · exact (tendsto_const_nhds.div_atTop ((tendsto_pow_atTop two_ne_zero).const_mul_atTop (by norm_num))).rexp.const_mul _

def box (a b : ℝ) : Set Space := {x | ∀ i, x i ∈ Icc a b}
lemma box_eq (a b : ℝ) : box a b = WithLp.ofLp ⁻¹' Icc (fun _ => a) (fun _ => b) := by
  ext; simp [box, Pi.le_def, forall_and]
lemma box_cpt (a b : ℝ) : IsCompact (box a b) := by
  rw [box_eq]; exact (EuclideanSpace.equiv (Fin 3) ℝ).toHomeomorph.isCompact_preimage.2 isCompact_Icc
lemma box_meas (a b : ℝ) : MeasurableSet (box a b) := (box_cpt a b).measurableSet
instance box_fin (a b : ℝ) : IsFiniteMeasure (volume.restrict (box a b)) := isFiniteMeasure_restrict.2 (box_cpt a b).measure_ne_top
lemma box_vol {a b : ℝ} (h : a ≤ b) : volume.real (box a b) = (b-a)^3 := by
  rw [Measure.real, box_eq, (PiLp.volume_preserving_ofLp _).measure_preimage measurableSet_Icc.nullMeasurableSet]
  simp [volume_Icc_pi, h]
lemma box_far {a b c d R : ℝ} {x y : Space} (hx : x ∈ box a b) (hy : y ∉ box c d) (h1 : c+R ≤ a) (h2 : b+R ≤ d) : R ≤ ‖x-y‖ := by
  contrapose! hy; intro i
  --> hy : ‖x - y‖ < R;  i : Fin 3  ⊢ y.ofLp i ∈ Icc c d
  have := abs_le.1 ((PiLp.norm_apply_le (x-y) i).trans hy.le)
  --> this : -R ≤ (x - y).ofLp i ∧ (x - y).ofLp i ≤ R
  have := hx i
  --> this : x.ofLp i ∈ Icc a b
  simp at *; /-> this✝ : y.ofLp i ≤ x.ofLp i + R ∧ x.ofLp i ≤ R + y.ofLp i;  this : a ≤ x.ofLp i ∧ x.ofLp i ≤ b  ⊢ c ≤ y.ofLp i ∧ y.ofLp i ≤ d -/ constructor <;> linarith

def dens : ℝ := 1/6.448^3
lemma dens_pos : 0 < dens := by unfold dens; positivity
lemma cell_int (n : ℕ) (f : Space → ℝ) :
    ∫ t in Icc (0 : Fin 3 → ℝ) (fun _ => n), f (∑ k, t k • edge k) = dens * ∫ y in box 0 (6.448*n), f y := by
  have h := Measure.integral_comp_smul_of_nonneg volume ((box 0 (6.448*n)).indicator f) 6.448 (hR := by norm_num)
  --> h : ∫ (x : Space), (box 0 (6.448 * ↑n)).indicator f (6.448 • x) = (6.448 ^ Module.finrank ℝ Space)⁻¹ • ∫ (x : Space), (box 0 (6.448 * ↑n)).indicator f x
  rw [integral_indicator (box_meas _ _), finrank_euclideanSpace_fin, smul_eq_mul] at h
  --> h : … = (6.448 ^ 3)⁻¹ * ∫ (x : Space) in box 0 (6.448 * ↑n), f x ∂volume
  rw [dens, one_div, ← h, ← integral_indicator measurableSet_Icc,
    ← (PiLp.volume_preserving_toLp _).integral_comp (MeasurableEquiv.toLp 2 _).measurableEmbedding]
  --> ⊢ ∫ (x : Fin 3 → ℝ), (Icc 0 fun x => ↑n).indicator (fun t => f (∑ k, t k • edge k)) x = ∫ (x : Fin 3 → ℝ), (box 0 (6.448 * ↑n)).indicator f (6.448 • WithLp.toLp 2 x) ∂volume
  congr 1; ext t
  --> t : Fin 3 → ℝ
  --> ⊢ (Icc 0 fun x => ↑n).indicator (fun t => f (∑ k, t k • edge k)) t = (box 0 (6.448 * ↑n)).indicator f (6.448 • WithLp.toLp 2 t)
  have : ∑ k, t k • edge k = (6.448:ℝ) • WithLp.toLp 2 t := by
    ext i; /-> i : Fin 3  ⊢ (∑ k, t k • edge k).ofLp i = (6.448 • WithLp.toLp 2 t).ofLp i -/ fin_cases i <;> simp [edge, Fin.sum_univ_three, mul_comm]
  have h0 : (0:ℝ) < 6.448 := by norm_num
  simp [indicator, this, box, Pi.le_def, forall_and, h0]

lemma tail_small {f : Space → ℝ} (hf : Integrable f) {ε : ℝ} (hε : 0 < ε) :
    ∃ R ≥ 0, ∀ x (S : Set Space), (∀ y ∈ S, R ≤ ‖x-y‖) → |∫ y in S, f (x-y)| ≤ ε := by
  have := (aecover_ball (μ := volume) (x := (0 : Space)) (tendsto_id (x := atTop))).integral_tendsto_of_countably_generated hf.abs
  --> this : Tendsto (fun i => ∫ (x : Space) in Metric.ball 0 (id i), |f x|) atTop (𝓝 (∫ (x : Space), |f x|))
  obtain ⟨R, h, h0⟩ := ((this.eventually (lt_mem_nhds (sub_lt_self _ hε))).and (eventually_ge_atTop 0)).exists
  --> R : ℝ;  h : (∫ (x : Space), |f x|) - ε < ∫ (x : Space) in Metric.ball 0 (id R), |f x|;  h0 : 0 ≤ R
  refine ⟨R, h0, fun x S hS => abs_integral_le_integral_abs.trans ?_⟩
  --> x : Space;  S : Set Space;  hS : ∀ y ∈ S, R ≤ ‖x - y‖  ⊢ ∫ (a : Space) in S, |f (x - a)| ≤ ε
  refine (setIntegral_mono_set (t := (x - ·) ⁻¹' (Metric.ball 0 R)ᶜ) (hf.abs.comp_sub_left x).integrableOn (.of_forall fun _ => abs_nonneg _)
    (HasSubset.Subset.eventuallyLE fun y hy => by simpa using hS y hy)).trans ?_
  --> ⊢ ∫ (x_1 : Space) in (fun x_1 => x - x_1) ⁻¹' (Metric.ball 0 R)ᶜ, |f (x - x_1)| ≤ ε
  rw [(Measure.measurePreserving_sub_left volume x).setIntegral_preimage_emb (measurableEmbedding_subLeft x) (fun y => |f y|),
    setIntegral_compl measurableSet_ball hf.abs]
  --> ⊢ (∫ (x : Space), |f x|) - ∫ (x : Space) in Metric.ball 0 R, |f x| ≤ ε
  dsimp at h; /-> h : (∫ (x : Space), |f x|) - ε < ∫ (x : Space) in Metric.ball 0 R, |f x| -/ linarith

lemma conv_int {f : Space → ℝ} (hf : Integrable f) (μ : Measure Space) [IsFiniteMeasure μ] :
    Integrable (fun p : Space × Space => f (p.1-p.2)) (μ.prod volume) := by
  simpa [Function.comp_def] using (measurePreserving_prod_sub μ volume).integrable_comp_of_integrable (hf.comp_neg.comp_snd μ)

def pot (f : Space → ℝ) (L : ℝ) (x : Space) : ℝ := ∫ y in box 0 L, f (x-y)
lemma pot_int {f : Space → ℝ} (hf : Integrable f) (μ : Measure Space) [IsFiniteMeasure μ] (L : ℝ) : Integrable (pot f L) μ :=
  ((conv_int hf μ).mono_measure (Measure.prod_mono le_rfl Measure.restrict_le_self)).integral_prod_left
lemma set_le {f : Space → ℝ} (hf : Integrable f) (h0 : 0 ≤ᵐ[volume] f) (S x) : ∫ y in S, f (x-y) ≤ ∫ y, f y :=
  (setIntegral_le_integral (hf.comp_sub_left x) ((Measure.measurePreserving_sub_left volume x).quasiMeasurePreserving.ae h0)).trans (integral_sub_left_eq_self _ _ _).le
lemma set_nonneg {f : Space → ℝ} (h0 : 0 ≤ᵐ[volume] f) (S x) : 0 ≤ ∫ y in S, f (x-y) :=
  setIntegral_nonneg_of_ae ((Measure.measurePreserving_sub_left volume x).quasiMeasurePreserving.ae h0)

lemma cube_ev {a b : ℝ} (h : a < b) (c d : ℝ) : ∀ᶠ L : ℝ in atTop, a*(L+c)^3 ≤ b*(L+d)^3 := by
  have t (a c : ℝ) : Tendsto (fun L : ℝ => a*(1+c/L)^3) atTop (𝓝 a) := by
    simpa using ((((tendsto_const_nhds (x := c)).div_atTop tendsto_id).const_add 1).pow 3).const_mul a
  filter_upwards [(t a c).eventually_lt (t b d) h, eventually_gt_atTop 0] with L h hL
  --> L : ℝ;  h : a * (1 + c / L) ^ 3 < b * (1 + d / L) ^ 3;  hL : 0 < L
  field_simp at h; /-> h : a * (L + c) ^ 3 < b * (L + d) ^ 3 -/ exact h.le

lemma self_ev {f : Space → ℝ} (hf : Integrable f) (h0 : 0 ≤ᵐ[volume] f) {c : ℝ} (hc : c < ∫ y, f y) :
    ∀ᶠ L in atTop, ∀ a ≤ 1, c * L^3 ≤ ∫ x in box a L, ∫ y in box a L, f (x-y) := by
  obtain ⟨d, h1, h2⟩ := exists_between hc
  --> d : ℝ;  h1 : c < d;  h2 : d < ∫ (y : Space), f y
  obtain ⟨R, hR, h⟩ := tail_small hf (sub_pos.2 h2)
  --> R : ℝ;  hR : R ≥ 0
  --> h : ∀ (x : Space) (S : Set Space), (∀ y ∈ S, R ≤ ‖x - y‖) → |∫ (y : Space) in S, f (x - y)| ≤ (∫ (y : Space), f y) - d
  filter_upwards [cube_ev h1 0 (-2*R-1), eventually_ge_atTop (2*R+1)] with L h3 h4 a ha
  --> L : ℝ;  h3 : c * (L + 0) ^ 3 ≤ d * (L + (-2 * R - 1)) ^ 3;  h4 : 2 * R + 1 ≤ L;  a : ℝ;  ha : a ≤ 1
  have hi : IntegrableOn (fun x => ∫ y in box a L, f (x-y)) (box a L) :=
    ((conv_int hf _).mono_measure (Measure.prod_mono le_rfl Measure.restrict_le_self)).integral_prod_left
  have hs : box (R+1) (L-R) ⊆ box a L := fun x hx i => ⟨by linarith [(hx i).1], by linarith [(hx i).2]⟩
  refine le_trans ?_ (setIntegral_mono_set hi (.of_forall (set_nonneg h0 _)) hs.eventuallyLE)
  --> ⊢ c * L ^ 3 ≤ ∫ (x : Space) in box (R + 1) (L - R), ∫ (y : Space) in box a L, f (x - y)
  refine le_trans ?_ (setIntegral_ge_of_const_le_real (c := d) (box_meas _ _) (box_cpt _ _).measure_ne_top (fun x hx => ?_) (hi.mono_set hs))
  --> ⊢ c * L ^ 3 ≤ d * volume.real (box (R + 1) (L - R))
  · rw [box_vol (by linarith)]; /-> ⊢ c * L ^ 3 ≤ d * (L - R - (R + 1)) ^ 3 -/ linarith
  --> x : Space;  hx : x ∈ box (R + 1) (L - R)  ⊢ d ≤ ∫ (y : Space) in box a L, f (x - y)
  · have := le_of_abs_le (h x (box a L)ᶜ fun y hy => box_far hx hy (by linarith) (by linarith))
    --> this : ∫ (y : Space) in (box a L)ᶜ, f (x - y) ≤ (∫ (y : Space), f y) - d
    rw [setIntegral_compl (box_meas _ _) (hf.comp_sub_left x), integral_sub_left_eq_self] at this
    --> this : ∫ (x : Space), f x ∂volume - ∫ (x_1 : Space) in box a L, f (x - x_1) ∂volume ≤ (∫ (y : Space), f y) - d
    linarith

lemma side_top : Tendsto (fun n : ℕ => (6.448:ℝ)*n) atTop atTop := tendsto_natCast_atTop_atTop.const_mul_atTop (by norm_num)
lemma dens_side (n : ℕ) : dens * (6.448*n)^3 = n^3 := by unfold dens; /-> ⊢ 1 / 6.448 ^ 3 * (6.448 * ↑n) ^ 3 = ↑n ^ 3 -/ ring

lemma coulomb_eq {N : ℕ} (n : ℕ) (x : Fin N → Space) : coulomb n x =
    (∑ i, ∑ j, 1/‖x i - x j‖)/2 - dens * ∑ i, pot (1/‖·‖) (6.448*n) (x i) + dens^2/2 * ∫ y in box 0 (6.448*n), pot (1/‖·‖) (6.448*n) y := by
  have h (r) : background n r = dens * pot (1/‖·‖) (6.448*n) r := cell_int n (fun y => 1/‖r-y‖)
  rw [coulomb, cell_int]
  --> ⊢ ∑ i, ∑ j < i, 1 / ‖x i - x j‖ - ∑ i, background n (x i) + (dens * ∫ (y : Space) in box 0 (6.448 * ↑n), background n y) / 2 = …
  simp only [h, integral_const_mul, ← Finset.mul_sum]
  --> ⊢ ∑ i, ∑ j < i, 1 / ‖x i - x j‖ - … + dens * (dens * ∫ (a : Space) in box 0 (6.448 * ↑n), pot (fun x => 1 / ‖x‖) (6.448 * ↑n) a) / 2 = (∑ i, ∑ j, 1 / ‖x i - x j‖) / 2 - dens * ∑ i, pot (fun x => 1 / ‖x‖) (6.448 * ↑n) (x i) + dens ^ 2 / 2 * ∫ (a : Space) in box 0 (6.448 * ↑n), pot (fun x => 1 / ‖x‖) (6.448 * ↑n) a
  have : ∑ i, ∑ j, 1/‖x i - x j‖ = ∑ i, ∑ j ∈ Finset.Iio i, 1/‖x i - x j‖ + ∑ i, ∑ j ∈ Finset.Iio i, 1/‖x i - x j‖ := by
    simp only [← Finset.filter_gt_eq_Iio, Finset.sum_filter]
    --> ⊢ ∑ i, ∑ j, 1 / ‖x i - x j‖ = (∑ x_1, ∑ a, if a < x_1 then 1 / ‖x x_1 - x a‖ else 0) + ∑ x_1, ∑ a, if a < x_1 then 1 / ‖x x_1 - x a‖ else 0
    nth_rw 2 [Finset.sum_comm]
    --> ⊢ ∑ i, ∑ j, 1 / ‖x i - x j‖ = (∑ y, ∑ x_1, if y < x_1 then 1 / ‖x x_1 - x y‖ else 0) + …
    simp only [← Finset.sum_add_distrib]
    --> ⊢ ∑ i, ∑ j, 1 / ‖x i - x j‖ = ∑ x_1, ∑ x_2, ((if x_1 < x_2 then 1 / ‖x x_2 - x x_1‖ else 0) + if x_2 < x_1 then 1 / ‖x x_1 - x x_2‖ else 0)
    congr! 2 with i _ j
    --> i : Fin N;  a✝¹ : i ∈ Finset.univ;  j : Fin N;  a✝ : j ∈ Finset.univ
    --> ⊢ 1 / ‖x i - x j‖ = (if i < j then 1 / ‖x j - x i‖ else 0) + if j < i then 1 / ‖x i - x j‖ else 0
    rcases lt_trichotomy i j with h | h | h
    --> h : i < j
    · simp [h, h.not_gt, norm_sub_rev]
    --> h : i = j
    · simp [h]
    --> h : j < i
    · simp [h, h.not_gt]
  rw [this]; /-> ⊢ … = (∑ i, ∑ j < i, 1 / ‖x i - x j‖ + ∑ i, ∑ j < i, 1 / ‖x i - x j‖) / 2 - … + … -/ ring

lemma PD.int {f} (h : PD f) {α} [MeasurableSpace α] {ν : Measure α} [IsFiniteMeasure ν] {g : α → Space} (hg : Measurable g := by fun_prop) :
    Integrable (fun k => f (g k)) ν := .of_bound (h.cont.measurable.comp hg).aestronglyMeasurable _ (.of_forall fun _ => h.bd _)

lemma ae_ne0 : ∀ᵐ x : Space, x ≠ 0 := Measure.ae_ne _ _

def kk (f : Space → ℝ) (μ ν : Measure Space) : ℝ := ∫ x, ∫ y, f (x-y) ∂ν ∂μ

lemma kk_cos (a b : Measure Space) [IsFiniteMeasure a] [IsFiniteMeasure b] (k : Space) :
    ∫ p, cos ⟪k, p.1-p.2⟫ ∂(a.prod b) = ((∫ x, ei ⟪k, x⟫ ∂a) * conj (∫ x, ei ⟪k, x⟫ ∂b)).re := by
  rw [← integral_conj, ← integral_prod_mul]
  --> ⊢ … = (∫ (z : Space × Space), ei ⟪k, z.1⟫ * (starRingEnd ℂ) (ei ⟪k, z.2⟫) ∂a.prod b).re
  simp only [← ei_sub, inner_sub_right]
  --> ⊢ ∫ (p : Space × Space), cos (⟪k, p.1⟫ - ⟪k, p.2⟫) ∂a.prod b = (∫ (z : Space × Space), ei (⟪k, z.1⟫ - ⟪k, z.2⟫) ∂a.prod b).re
  rw [re_int int_ei]; /-> ⊢ … = ∫ (x : Space × Space), (ei (⟪k, x.1⟫ - ⟪k, x.2⟫)).re ∂a.prod b -/ simp

lemma PD.ineq {f} (h : PD f) (a b : Measure Space) [IsFiniteMeasure a] [IsFiniteMeasure b] (s : ℝ) :
    2*s*kk f a b ≤ kk f a a + s^2 * kk f b b := by
  obtain ⟨ν, _, hν⟩ := id h
  --> ν : Measure Space;  left✝ : IsFiniteMeasure ν;  hν : ∀ (x : Space), f x = ∫ (k : Space), cos ⟪k, x⟫ ∂ν
  have e (a b : Measure Space) [IsFiniteMeasure a] [IsFiniteMeasure b] : kk f a b = ∫ k, ∫ p, cos ⟪k, p.1-p.2⟫ ∂(a.prod b) ∂ν := by
    rw [kk, integral_integral (by exact h.int)]
    --> ⊢ ∫ (z : Space × Space), f (z.1 - z.2) ∂a.prod b = …
    simp only [hν]; /-> ⊢ ∫ (z : Space × Space), ∫ (k : Space), cos ⟪k, z.1 - z.2⟫ ∂ν ∂a.prod b = … -/ exact integral_integral_swap int_cos
  have i (a b : Measure Space) [IsFiniteMeasure a] [IsFiniteMeasure b] : Integrable (fun k => ∫ p, cos ⟪k, p.1-p.2⟫ ∂(a.prod b)) ν :=
    (int_cos (f := fun p : Space × Space × Space => ⟪p.1, p.2.1-p.2.2⟫)).integral_prod_left
  rw [e, e, e, ← integral_const_mul, ← integral_const_mul, ← integral_add (i _ _) ((i _ _).const_mul _)]
  --> ⊢ ∫ (a_1 : Space), 2 * s * ∫ (p : Space × Space), cos ⟪a_1, p.1 - p.2⟫ ∂a.prod b ∂ν ≤ ∫ (a_1 : Space), ∫ (p : Space × Space), cos ⟪a_1, p.1 - p.2⟫ ∂a.prod a + s ^ 2 * ∫ (p : Space × Space), cos ⟪a_1, p.1 - p.2⟫ ∂b.prod b ∂ν
  refine integral_mono ((i _ _).const_mul _) ((i _ _).add ((i _ _).const_mul _)) fun k => ?_
  --> k : Space
  --> ⊢ 2 * s * ∫ (p : Space × Space), cos ⟪k, p.1 - p.2⟫ ∂a.prod b ≤ ∫ (p : Space × Space), cos ⟪k, p.1 - p.2⟫ ∂a.prod a + s ^ 2 * ∫ (p : Space × Space), cos ⟪k, p.1 - p.2⟫ ∂b.prod b
  simp only [kk_cos]
  --> ⊢ 2 * s * ((∫ (x : Space), ei ⟪k, x⟫ ∂a) * (starRingEnd ℂ) (∫ (x : Space), ei ⟪k, x⟫ ∂b)).re ≤ ((∫ (x : Space), ei ⟪k, x⟫ ∂a) * (starRingEnd ℂ) (∫ (x : Space), ei ⟪k, x⟫ ∂a)).re + s ^ 2 * ((∫ (x : Space), ei ⟪k, x⟫ ∂b) * (starRingEnd ℂ) (∫ (x : Space), ei ⟪k, x⟫ ∂b)).re
  generalize ∫ x, ei ⟪k, x⟫ ∂a = u; generalize ∫ x, ei ⟪k, x⟫ ∂b = v
  --> u v : ℂ
  --> ⊢ 2 * s * (u * (starRingEnd ℂ) v).re ≤ (u * (starRingEnd ℂ) u).re + s ^ 2 * (v * (starRingEnd ℂ) v).re
  simp; /-> ⊢ 2 * s * (u.re * v.re + u.im * v.im) ≤ u.re * u.re + u.im * u.im + s ^ 2 * (v.re * v.re + v.im * v.im) -/ nlinarith [sq_nonneg (u.re-s*v.re), sq_nonneg (u.im-s*v.im)]
end

-- Mat
noncomputable section
open Matrix
open scoped ComplexOrder ComplexConjugate
namespace Mat
variable {K : Type} [Fintype K] [DecidableEq K]
local notation "𝕄" => Matrix K K ℂ

def ip (A B : 𝕄) : ℝ := (Aᴴ * B).trace.re
def hs (A : 𝕄) : ℝ := ∑ j, ∑ i, ‖A i j‖^2
lemma hs_eq (A : 𝕄) : hs A = (Aᴴ * A).trace.re := by
  simp [hs, trace, Matrix.mul_apply, Complex.sq_norm, Complex.normSq_apply]
lemma hs_nonneg (A : 𝕄) : 0 ≤ hs A := by unfold hs; /-> ⊢ 0 ≤ ∑ j, ∑ i, ‖A i j‖ ^ 2 -/ positivity
@[simp] lemma hs_adj (A : 𝕄) : hs Aᴴ = hs A := by rw [hs, Finset.sum_comm]; /-> ⊢ ∑ y, ∑ x, ‖Aᴴ y x‖ ^ 2 = hs A -/ simp [hs]
lemma hs_sub (A B : 𝕄) : hs (A - B) ≤ 2 * hs A + 2 * hs B := by
  simp only [hs, Finset.mul_sum, ← Finset.sum_add_distrib]
  --> ⊢ ∑ j, ∑ i, ‖(A - B) i j‖ ^ 2 ≤ ∑ x, ∑ x_1, (2 * ‖A x_1 x‖ ^ 2 + 2 * ‖B x_1 x‖ ^ 2)
  gcongr with j _ i
  --> j : K;  a✝¹ : j ∈ Finset.univ;  i : K;  a✝ : i ∈ Finset.univ
  --> ⊢ ‖(A - B) i j‖ ^ 2 ≤ 2 * ‖A i j‖ ^ 2 + 2 * ‖B i j‖ ^ 2
  have := parallelogram_law_with_norm ℝ (A i j) (B i j)
  --> this : ‖A i j + B i j‖ ^ 2 + ‖A i j - B i j‖ ^ 2 = 2 * (‖A i j‖ ^ 2 + ‖B i j‖ ^ 2)
  rw [Matrix.sub_apply]; /-> ⊢ ‖A i j - B i j‖ ^ 2 ≤ 2 * ‖A i j‖ ^ 2 + 2 * ‖B i j‖ ^ 2 -/ nlinarith [sq_nonneg ‖A i j + B i j‖]
lemma young (A B : 𝕄) {l : ℝ} (hl : 0 < l) : -(Aᴴ * B).trace.re ≤ l * hs A + hs B / (4*l) := by
  simp only [hs, trace, diag, Matrix.mul_apply, Complex.re_sum, Finset.mul_sum, Finset.sum_div, ← Finset.sum_add_distrib, ← Finset.sum_neg_distrib]
  --> ⊢ ∑ x, ∑ x_1, -(Aᴴ x x_1 * B x_1 x).re ≤ ∑ x, ∑ x_1, (l * ‖A x_1 x‖ ^ 2 + ‖B x_1 x‖ ^ 2 / (4 * l))
  gcongr with j _ i
  --> j : K;  a✝¹ : j ∈ Finset.univ;  i : K;  a✝ : i ∈ Finset.univ
  --> ⊢ -(Aᴴ j i * B i j).re ≤ l * ‖A i j‖ ^ 2 + ‖B i j‖ ^ 2 / (4 * l)
  simp [Complex.sq_norm, Complex.normSq_apply]; field_simp
  --> ⊢ -((A i j).im * (B i j).im * l * 4) ≤ l ^ 2 * ((A i j).re ^ 2 + (A i j).im ^ 2) * 4 + ((B i j).re ^ 2 + (B i j).im ^ 2) + l * (A i j).re * (B i j).re * 4
  nlinarith [sq_nonneg (2*l*(A i j).re + (B i j).re), sq_nonneg (2*l*(A i j).im + (B i j).im)]

def Ctr (C : 𝕄) : Prop := ∀ X, hs (C * X) ≤ hs X
lemma Ctr.mul {A B : 𝕄} (h : Ctr A) (k : Ctr B) : Ctr (A * B) := fun X => by rw [mul_assoc]; /-> ⊢ hs (A * (B * X)) ≤ hs X -/ exact (h _).trans (k _)
lemma Ctr.adj {A : 𝕄} (h : Ctr A) : Ctr Aᴴ := fun X => by
  --> ⊢ hs (Aᴴ * X) ≤ hs X
  have h1 := young (-X) (A * (Aᴴ * X)) (l := 1/2) (by norm_num)
  --> h1 : -((-X)ᴴ * (A * (Aᴴ * X))).trace.re ≤ 1 / 2 * hs (-X) + hs (A * (Aᴴ * X)) / (4 * (1 / 2))
  have h2 := h (Aᴴ * X)
  --> h2 : hs (A * (Aᴴ * X)) ≤ hs (Aᴴ * X)
  have h3 : hs (-X) = hs X := by simp [hs]
  have h4 := hs_eq (Aᴴ * X)
  --> h4 : hs (Aᴴ * X) = ((Aᴴ * X)ᴴ * (Aᴴ * X)).trace.re
  simp [mul_assoc] at h1 h4; norm_num at h1; /-> h4 : hs (Aᴴ * X) = (Xᴴ * (A * (Aᴴ * X))).trace.re;  h1 : (Xᴴ * (A * (Aᴴ * X))).trace.re ≤ 1 / 2 * hs (-X) + hs (A * (Aᴴ * X)) / 2 -/ linarith
lemma Ctr.right {A : 𝕄} (h : Ctr A) (X) : hs (X * A) ≤ hs X := by
  rw [← hs_adj, conjTranspose_mul, ← hs_adj X]; /-> ⊢ hs (Aᴴ * Xᴴ) ≤ hs Xᴴ -/ exact h.adj _
lemma Ctr.vec {A : 𝕄} (h : Ctr A) (v : K → ℂ) : ∑ i, ‖∑ j, A i j * v j‖^2 ≤ ∑ i, ‖v i‖^2 := by
  cases isEmpty_or_nonempty K
  --> h✝ : IsEmpty K
  · simp
  --> h✝ : Nonempty K
  · simpa [hs, Matrix.mul_apply, Fintype.card_pos] using h (of fun i _ => v i)
lemma ctr_of {A : 𝕄} (B : 𝕄) (h : Aᴴ * A + Bᴴ * B = 1) : Ctr A := fun X => by
  --> ⊢ hs (A * X) ≤ hs X
  have := congrArg (fun M => (Xᴴ * M * X).trace.re) h
  --> this : (Xᴴ * (Aᴴ * A + Bᴴ * B) * X).trace.re = (Xᴴ * 1 * X).trace.re
  have h2 := hs_nonneg (B * X)
  --> h2 : 0 ≤ hs (B * X)
  simp [hs_eq, mul_add, add_mul, mul_assoc] at this h2 ⊢; /-> this : (Xᴴ * (Aᴴ * (A * X))).trace.re + (Xᴴ * (Bᴴ * (B * X))).trace.re = (Xᴴ * X).trace.re;  h2 : 0 ≤ (Xᴴ * (Bᴴ * (B * X))).trace.re  ⊢ (Xᴴ * (Aᴴ * (A * X))).trace.re ≤ (Xᴴ * X).trace.re -/ linarith
structure Pj (P : 𝕄) : Prop where
  adj : Pᴴ = P
  sq : P * P = P
lemma Pj.ctr {P : 𝕄} (h : Pj P) : Ctr P := ctr_of (1-P) (by simp [h.adj, h.sq, mul_sub, sub_mul])
lemma Pj.compl {P : 𝕄} (h : Pj P) : Pj (1-P) := by constructor <;> simp [h.adj, h.sq, mul_sub, sub_mul]

lemma rank_bound {T E A B : 𝕄} (s : K → Prop) [DecidablePred s] (hT : Ctr T)
    (h : T = E + A * diagonal (fun k => if s k then 1 else 0) * B) : hs T ≤ hs E + (Finset.univ.filter s).card := by
  classical
  let col (M : 𝕄) (j : K) : EuclideanSpace ℂ K := .toLp 2 (M · j)
  let V := Submodule.span ℂ (((Finset.univ.filter s).image (col A) : Finset _) : Set (EuclideanSpace ℂ K))
  have hV : Module.finrank ℂ V ≤ (Finset.univ.filter s).card := (finrank_span_finset_le_card _).trans Finset.card_image_le
  let b := stdOrthonormalBasis ℂ V
  have e (M : 𝕄) : hs M = ∑ j, ‖col M j‖^2 := by simp [hs, EuclideanSpace.norm_sq_eq, col]
  have h1 (j) : ‖col T j‖^2 ≤ ‖col E j‖^2 + ∑ i, ‖inner ℂ (b i).1 (col T j)‖^2 := by
    have e1 : col T j = col E j + ∑ k with s k, B k j • col A k := by
      ext i; simp only [h, col, Matrix.add_apply, Matrix.mul_apply (N := B)]; /-> i : K  ⊢ E i j + ∑ j_1, (A * diagonal fun k => if s k then 1 else 0) i j_1 * B j_1 j = ((WithLp.toLp 2 fun x => E x j) + ∑ x with s x, B x j • WithLp.toLp 2 fun x_1 => A x_1 x).ofLp i -/ simp [Finset.sum_filter, mul_comm, apply_ite (fun v : EuclideanSpace ℂ K => v i)]
    have m : ∑ k with s k, B k j • col A k ∈ V :=
      V.sum_mem fun k hk => V.smul_mem _ (Submodule.subset_span (Finset.mem_image_of_mem _ hk))
    rw [V.norm_sq_eq_add_norm_sq_projection (col T j), add_comm, ← b.sum_sq_norm_inner_right]
    --> ⊢ ‖Vᗮ.orthogonalProjectionOnto (col T j)‖ ^ 2 + ∑ i, ‖inner ℂ (b i) (V.orthogonalProjectionOnto (col T j))‖ ^ 2 ≤ …
    refine add_le_add ?_ (by simp)
    --> ⊢ ‖Vᗮ.orthogonalProjectionOnto (col T j)‖ ^ 2 ≤ ‖col E j‖ ^ 2
    rw [e1, map_add, Submodule.orthogonalProjection_orthogonal_apply_eq_zero m, add_zero]
    --> ⊢ ‖Vᗮ.orthogonalProjectionOnto (col E j)‖ ^ 2 ≤ ‖col E j‖ ^ 2
    gcongr; /-> ⊢ ‖Vᗮ.orthogonalProjectionOnto (col E j)‖ ≤ ‖col E j‖ -/ exact Submodule.norm_orthogonalProjection_apply_le _ _
  rw [e, e]
  --> ⊢ ∑ j, ‖col T j‖ ^ 2 ≤ ∑ j, ‖col E j‖ ^ 2 + ↑(Finset.filter s Finset.univ).card
  refine (Finset.sum_le_sum fun j _ => h1 j).trans ?_
  --> ⊢ ∑ i, (‖col E i‖ ^ 2 + ∑ i_1, ‖inner ℂ (↑(b i_1)) (col T i)‖ ^ 2) ≤ …
  rw [Finset.sum_add_distrib, Finset.sum_comm]
  --> ⊢ ∑ x, ‖col E x‖ ^ 2 + ∑ y, ∑ x, ‖inner ℂ (↑(b y)) (col T x)‖ ^ 2 ≤ …
  gcongr
  --> ⊢ ∑ y, ∑ x, ‖inner ℂ (↑(b y)) (col T x)‖ ^ 2 ≤ ↑(Finset.filter s Finset.univ).card
  refine (Finset.sum_le_sum (g := fun _ => 1) fun i _ => ?_).trans (by simpa using hV)
  --> i : Fin (Module.finrank ℂ ↥V);  x✝ : i ∈ Finset.univ  ⊢ ∑ x, ‖inner ℂ (↑(b i)) (col T x)‖ ^ 2 ≤ 1
  have h2 := hT.adj.vec (b i).1
  --> h2 : ∑ i_1, ‖∑ j, Tᴴ i_1 j * (↑(b i)).ofLp j‖ ^ 2 ≤ ∑ i_1, ‖(↑(b i)).ofLp i_1‖ ^ 2
  rw [← EuclideanSpace.norm_sq_eq, show ‖(b i).1‖ = 1 from b.norm_eq_one i, one_pow] at h2
  --> h2 : ∑ i_1, ‖∑ j, Tᴴ i_1 j * (↑(b i)).ofLp j‖ ^ 2 ≤ 1
  simp only [norm_inner_symm (b i).1]
  --> ⊢ ∑ x, ‖inner ℂ (col T x) ↑(b i)‖ ^ 2 ≤ 1
  simpa [PiLp.inner_apply, col, mul_comm] using h2

/-- The range of `P + Z` is a graph over that of `P`, and `R` inverts its Gram matrix. -/
structure Th (P Z R : 𝕄) : Prop extends Pj P where
  ra : Rᴴ = R
  zp : Z * P = Z
  pz : P * Z = 0
  pr : P * R = R
  mr : Zᴴ * (Z * R) = P - R

def res (P Z : 𝕄) : 𝕄 := (1 + Zᴴ * Z)⁻¹ + P - 1
def gam (P Z R : 𝕄) : 𝕄 := (P + Z) * R * (P + Z)ᴴ
lemma gram_pos (Z : 𝕄) : (1 + Zᴴ * Z).PosDef := PosDef.one.add_posSemidef (posSemidef_conjTranspose_mul_self Z)
lemma as2 {A B C : 𝕄} (h : A * B = C) : A * B = C ∧ ∀ X : 𝕄, A * (B * X) = C * X := ⟨h, fun X => by rw [← mul_assoc, h]⟩
lemma th_res {P Z : 𝕄} (h : Pj P) (zp : Z * P = Z) (pz : P * Z = 0) : Th P Z (res P Z) := by
  have h1 := mul_nonsing_inv _ ((isUnit_iff_isUnit_det _).1 (gram_pos Z).isUnit)
  --> h1 : (1 + Zᴴ * Z) * (1 + Zᴴ * Z)⁻¹ = 1
  have h2 : P * Zᴴ = Zᴴ := by simpa [h.adj] using congrArg conjTranspose zp
  have h3 := (gram_pos Z).1.inv.eq
  --> h3 : (1 + Zᴴ * Z)⁻¹ᴴ = (1 + Zᴴ * Z)⁻¹
  unfold res
  --> ⊢ Th P Z ((1 + Zᴴ * Z)⁻¹ + P - 1)
  generalize (1 + Zᴴ * Z)⁻¹ = S at *
  --> S : 𝕄;  h1 : (1 + Zᴴ * Z) * S = 1;  h3 : Sᴴ = S  ⊢ Th P Z (S + P - 1)
  have h4 := congrArg (P * ·) h1
  --> h4 : P * ((1 + Zᴴ * Z) * S) = P * 1
  simp [add_mul, mul_add, mul_assoc, as2 h2] at h1 h4
  --> h1 : S + Zᴴ * (Z * S) = 1;  h4 : P * S + Zᴴ * (Z * S) = P
  refine ⟨h, by simp [h3, h.adj], zp, pz, ?_, ?_⟩ <;> simp only [mul_add, mul_sub, h.sq, zp, mul_one]
  --> ⊢ P * S + P - P = S + P - 1
  · linear_combination (norm := abel) h4 - h1
  --> ⊢ Zᴴ * (Z * S) + Zᴴ * Z - Zᴴ * Z = P - (S + P - 1)
  · linear_combination (norm := abel) h1

variable {P Z R : Matrix K K ℂ}
lemma Th.rules (h : Th P Z R) : Pᴴ = P ∧ Rᴴ = R ∧ P * P = P ∧ Z * P = Z ∧ P * Z = 0 ∧ P * R = R ∧ P * Zᴴ = Zᴴ ∧ Zᴴ * P = 0 ∧ R * P = R ∧
    Zᴴ * (Z * R) = P - R ∧ R * (Zᴴ * Z) = P - R ∧
    ∀ X : 𝕄, P * (P * X) = P * X ∧ Z * (P * X) = Z * X ∧ P * (Z * X) = 0 ∧ P * (R * X) = R * X ∧ P * (Zᴴ * X) = Zᴴ * X ∧
      Zᴴ * (P * X) = 0 ∧ R * (P * X) = R * X ∧ Zᴴ * (Z * (R * X)) = (P - R) * X ∧ R * (Zᴴ * (Z * X)) = (P - R) * X := by
  have h1 := congrArg conjTranspose h.zp
  --> h1 : (Z * P)ᴴ = Zᴴ
  have h2 := congrArg conjTranspose h.pz
  --> h2 : (P * Z)ᴴ = 0ᴴ
  have h3 := congrArg conjTranspose h.pr
  --> h3 : (P * R)ᴴ = Rᴴ
  have h4 := congrArg conjTranspose h.mr
  --> h4 : (Zᴴ * (Z * R))ᴴ = (P - R)ᴴ
  have h5 := h.mr
  --> h5 : Zᴴ * (Z * R) = P - R
  simp [h.adj, h.ra, ← mul_assoc] at h1 h2 h3 h4 h5
  --> h1 : P * Zᴴ = Zᴴ;  h2 : Zᴴ * P = 0;  h3 : R * P = R;  h4 : R * Zᴴ * Z = P - R
  --> h5 : Zᴴ * Z * R = P - R
  simp [h.adj, h.ra, h.sq, h.zp, h.pz, h.pr, ← mul_assoc, *]
lemma Th.rules' (h : Th P Z R) : (R * Z = 0 ∧ ∀ X : 𝕄, R * (Z * X) = 0 * X) ∧ (Zᴴ * R = 0 ∧ ∀ X : 𝕄, Zᴴ * (R * X) = 0 * X) :=
  ⟨as2 (by rw [show R = R * P by simp [h.rules], mul_assoc, h.pz, mul_zero]), as2 (by rw [← h.pr, ← mul_assoc]; /-> ⊢ Zᴴ * P * R = 0 -/ simp [h.rules])⟩

macro "mnf" h:term : tactic => `(tactic| simp only [Th.rules $h, Th.rules' $h, gam, mul_assoc, mul_add, add_mul, mul_sub, sub_mul, mul_one, one_mul,
  mul_zero, zero_mul, add_zero, zero_add, sub_zero, smul_zero, conjTranspose_mul, conjTranspose_add, conjTranspose_sub, conjTranspose_conjTranspose,
  conjTranspose_one, conjTranspose_smul, star_trivial, Matrix.smul_mul, Matrix.mul_smul])

lemma Th.gpj (h : Th P Z R) : Pj (gam P Z R) := by constructor <;> (mnf h; abel)
lemma Th.gG (h : Th P Z R) : gam P Z R * (P + Z) = P + Z := by mnf h; /-> ⊢ R + Z * R + (P - R + (Z - Z * R)) = P + Z -/ abel
lemma Th.geq (h : Th P Z R) : gam P Z R = P + Z * R + R * Zᴴ + Z * R * Zᴴ - R * Zᴴ * Z := by mnf h; /-> ⊢ R + Z * R + (R * Zᴴ + Z * (R * Zᴴ)) = P + Z * R + R * Zᴴ + Z * (R * Zᴴ) - (P - R) -/ abel

lemma Th.norms (h : Th P Z R) (X : 𝕄) : hs (R * X) + 2 * hs (Z * R * X) ≤ hs X ∧ 4 * hs (Z * R * X) ≤ hs X ∧
    hs (Z * R * X) + hs ((P - R) * X) ≤ hs (Z * X) := by
  have h1 := hs_nonneg ((1 - R) * X)
  --> h1 : 0 ≤ hs ((1 - R) * X)
  have h2 := hs_nonneg ((1 - R - R) * X)
  --> h2 : 0 ≤ hs ((1 - R - R) * X)
  have h3 := hs_nonneg (Z * (P - R) * X)
  --> h3 : 0 ≤ hs (Z * (P - R) * X)
  have h4 := hs_nonneg ((P - R) * X)
  --> h4 : 0 ≤ hs ((P - R) * X)
  revert h1 h2 h3 h4
  --> ⊢ 0 ≤ hs ((1 - R) * X) → 0 ≤ hs ((1 - R - R) * X) → 0 ≤ hs (Z * (P - R) * X) → 0 ≤ hs ((P - R) * X) → …
  simp only [hs_eq]; mnf h
  simp only [trace_sub, trace_add, Complex.sub_re, Complex.add_re]
  intros; refine ⟨?_, ?_, ?_⟩ <;> linarith
lemma Th.ctr (h : Th P Z R) : Ctr R := fun X => by linarith [(h.norms X).1, hs_nonneg (Z * R * X)]
lemma Th.ctrG (h : Th P Z R) : Ctr (R * (P + Z)ᴴ) := by
  suffices Ctr ((P + Z) * R) by simpa [h.ra] using this.adj
  intro X
  --> X : 𝕄  ⊢ hs ((P + Z) * R * X) ≤ hs X
  have : hs ((P + Z) * R * X) = hs (R * X) + hs (Z * R * X) := by simp only [hs_eq]; mnf h; /-> ⊢ (Xᴴ * (R * (R * X)) + (Xᴴ * (R * X) - Xᴴ * (R * (R * X)))).trace.re = (Xᴴ * (R * (R * X))).trace.re + (Xᴴ * (R * X) - Xᴴ * (R * (R * X))).trace.re -/ simp
  linarith [(h.norms X).1, hs_nonneg (Z * R * X)]

lemma Th.rexp (h : Th P Z R) {a m : ℝ} (ha : a * (1+m) = 1) : R = a • P - a • (R * (Zᴴ * Z - m • P)) := by
  mnf h; /-> ⊢ R = a • P - a • (P - R - m • R) -/ linear_combination (norm := module) (-ha) • R

lemma Th.pot (h : Th P Z R) {W : 𝕄} (hW : Wᴴ = W) {a m b l : ℝ} (ha : a * (1+m) = 1) (h0 : 0 ≤ a) (hb : 0 ≤ b) (hl : 0 < l) :
    (W * gam P Z R).trace.re ≤ (W * P).trace.re + a * (b * a * (hs Z - m * P.trace.re) + 2 * ip Z W + ip Z ((1-P) * W * Z - Z * W * P) +
      (hs (P * W * Z + (P * W * Z)ᴴ + b • P) + hs ((1-P) * W * Z - Z * W * P) / 2) / (4*l) + l * hs (Zᴴ * Z - m • P)) := by
  have hr := h.rexp ha
  --> hr : R = a • P - a • (R * (Zᴴ * Z - m • P))
  set δ := Zᴴ * Z - m • P
  --> ⊢ (W * gam P Z R).trace.re ≤ (W * P).trace.re + a * (… + l * hs δ)
  have e1 : (W * gam P Z R).trace = (W * P).trace + (Rᴴ * (P * W * Z + (P * W * Z)ᴴ)).trace +
      ((Z * R)ᴴ * ((1-P) * W * Z - Z * W * P)).trace := by
    have c (A B : 𝕄) : (A * (W * B)).trace = (W * (B * A)).trace := by rw [trace_mul_comm, mul_assoc]
    have c1 := c (R * Zᴴ) Z
    --> c1 : (R * Zᴴ * (W * Z)).trace = (W * (Z * (R * Zᴴ))).trace
    have c2 := c (R * Zᴴ) P
    --> c2 : (R * Zᴴ * (W * P)).trace = (W * (P * (R * Zᴴ))).trace
    simp only [mul_assoc] at c1 c2
    --> c1 : (R * (Zᴴ * (W * Z))).trace = (W * (Z * (R * Zᴴ))).trace
    --> c2 : (R * (Zᴴ * (W * P))).trace = (W * (P * (R * Zᴴ))).trace
    mnf h; simp only [hW, trace_add, trace_sub, c, c1, c2]; mnf h; /-> ⊢ (W * R).trace + (W * (Z * R)).trace + ((W * (R * Zᴴ)).trace + (W * (Z * (R * Zᴴ))).trace) = (W * P).trace + ((W * (Z * R)).trace + (W * (R * Zᴴ)).trace) + ((W * (Z * (R * Zᴴ))).trace - ((W * P).trace - (W * R).trace)) -/ ring
  have e2 : (P * (P * W * Z + (P * W * Z)ᴴ)).trace.re = 2 * ip Z W := by
    have c : (P * W * Z)ᴴ.trace = (Zᴴ * W).trace := by
      rw [mul_assoc, conjTranspose_mul, trace_mul_comm]; mnf h; /-> ⊢ (Zᴴ * Wᴴ).trace = (Zᴴ * W).trace -/ rw [hW]
    have c2 := congrArg Complex.re c
    --> c2 : (P * W * Z)ᴴ.trace.re = (Zᴴ * W).trace.re
    rw [trace_conjTranspose] at c2
    --> c2 : (star (P * W * Z).trace).re = (Zᴴ * W).trace.re
    rw [show P * (P * W * Z + (P * W * Z)ᴴ) = P * W * Z + (P * W * Z)ᴴ by mnf h, trace_add, c, ip]
    --> ⊢ ((P * W * Z).trace + (Zᴴ * W).trace).re = 2 * (Zᴴ * W).trace.re
    simp at c2 ⊢; /-> c2 : (P * W * Z).trace.re = (Zᴴ * W).trace.re  ⊢ (P * W * Z).trace.re + (Zᴴ * W).trace.re = 2 * (Zᴴ * W).trace.re -/ linarith
  have e3 : ((R * δ)ᴴ * P).trace.re ≤ a * (hs Z - m * P.trace.re) := by
    have hd : δᴴ = δ := by unfold δ; /-> ⊢ (Zᴴ * Z - m • P)ᴴ = Zᴴ * Z - m • P -/ mnf h
    have p1 : P * δ = δ := by unfold δ; /-> ⊢ P * (Zᴴ * Z - m • P) = Zᴴ * Z - m • P -/ mnf h
    have p2 : hs (R * δ) + hs (Z * R * δ) = (δ * (R * δ)).trace.re := by
      simp only [hs_eq]; mnf h; /-> ⊢ (δᴴ * (R * (R * δ))).trace.re + (δᴴ * (R * δ) - δᴴ * (R * (R * δ))).trace.re = (δ * (R * δ)).trace.re -/ simp [hd]
    have p3 : δ.trace.re = hs Z - m * P.trace.re := by simp [δ, hs_eq]
    mnf h
    --> ⊢ (δᴴ * R).trace.re ≤ a * hs Z - a * (m * P.trace.re)
    rw [hd, hr, mul_sub, Matrix.mul_smul, Matrix.mul_smul, trace_sub, trace_smul, trace_smul, trace_mul_comm δ P, p1]
    --> ⊢ (a • δ.trace - a • (δ * (R * δ)).trace).re ≤ a * hs Z - a * (m * P.trace.re)
    simp only [Complex.sub_re, Complex.smul_re, smul_eq_mul]
    --> ⊢ a * δ.trace.re - a * (δ * (R * δ)).trace.re ≤ a * hs Z - a * (m * P.trace.re)
    nlinarith [hs_nonneg (R * δ), hs_nonneg (Z * R * δ)]
  generalize P * W * Z + (P * W * Z)ᴴ = A at *
  --> A : 𝕄
  --> e1 : (W * gam P Z R).trace = (W * P).trace + (Rᴴ * A).trace + ((Z * R)ᴴ * ((1 - P) * W * Z - Z * W * P)).trace
  --> e2 : (P * A).trace.re = 2 * ip Z W
  --> ⊢ (W * gam P Z R).trace.re ≤ (W * P).trace.re + a * (… + (hs (A + b • P) + …) / (4 * l) + l * hs δ)
  generalize (1-P) * W * Z - Z * W * P = C at *
  --> C : 𝕄;  e1 : (W * gam P Z R).trace = (W * P).trace + (Rᴴ * A).trace + ((Z * R)ᴴ * C).trace
  --> ⊢ (W * gam P Z R).trace.re ≤ (W * P).trace.re + a * (… + ip Z C + (hs (A + b • P) + hs C / 2) / (4 * l) + l * hs δ)
  have y1 := young (R * δ) (A + b • P) hl
  --> y1 : -((R * δ)ᴴ * (A + b • P)).trace.re ≤ l * hs (R * δ) + hs (A + b • P) / (4 * l)
  have y2 := young (Z * R * δ) C (l := 2*l) (by positivity)
  --> y2 : -((Z * R * δ)ᴴ * C).trace.re ≤ 2 * l * hs (Z * R * δ) + hs C / (4 * (2 * l))
  have y3 := mul_le_mul_of_nonneg_left (h.norms δ).1 hl.le
  --> y3 : l * (hs (R * δ) + 2 * hs (Z * R * δ)) ≤ l * hs δ
  rw [mul_assoc Z] at y2 y3
  --> y2 : -((Z * (R * δ))ᴴ * C).trace.re ≤ 2 * l * hs (Z * (R * δ)) + hs C / (4 * (2 * l))
  --> y3 : l * (hs (R * δ) + 2 * hs (Z * (R * δ))) ≤ l * hs δ
  generalize R * δ = S at *
  --> S : 𝕄;  hr : R = a • P - a • S;  e3 : (Sᴴ * P).trace.re ≤ a * (hs Z - m * P.trace.re)
  --> y1 : -(Sᴴ * (A + b • P)).trace.re ≤ l * hs S + hs (A + b • P) / (4 * l)
  --> y2 : -((Z * S)ᴴ * C).trace.re ≤ 2 * l * hs (Z * S) + hs C / (4 * (2 * l))
  --> y3 : l * (hs S + 2 * hs (Z * S)) ≤ l * hs δ
  rw [e1, hr]
  --> ⊢ ((W * P).trace + ((a • P - a • S)ᴴ * A).trace + ((Z * (a • P - a • S))ᴴ * C).trace).re ≤ …
  simp only [mul_sub, sub_mul, Matrix.mul_smul, Matrix.smul_mul, conjTranspose_sub, conjTranspose_smul, star_trivial, h.zp, h.adj,
    Matrix.mul_add, trace_add, trace_sub, trace_smul, Complex.add_re, Complex.sub_re, Complex.smul_re, smul_eq_mul, e2, ip] at y1 ⊢
  --> y1 : -((Sᴴ * A).trace.re + b * (Sᴴ * P).trace.re) ≤ l * hs S + hs (A + b • P) / (4 * l)
  --> ⊢ (W * P).trace.re + (a * (2 * (Zᴴ * W).trace.re) - a * (Sᴴ * A).trace.re) + (a * (Zᴴ * C).trace.re - a * ((Z * S)ᴴ * C).trace.re) ≤ (W * P).trace.re + a * (b * a * hs Z - b * a * (m * P.trace.re) + 2 * (Zᴴ * W).trace.re + (Zᴴ * C).trace.re + … + l * hs δ)
  linear_combination a * (y1 + y2 + y3 + b * e3)

lemma Th.density (h : Th P Z R) {φ f : 𝕄} (hφ : φᴴ = φ) (hZ : Z = (1-P) * φ * P) (hf : f * φ * P = φ * f * P) {a m : ℝ} (ha : a * (1+m) = 1) :
    (f * gam P Z R).trace = (f * P).trace + a * ((f * Z).trace + (f * Zᴴ).trace) -
      a * ((f * (Z * R * (Zᴴ * Z - m • P))).trace + (f * (Z * R * (Zᴴ * Z - m • P))ᴴ).trace) +
      (f * ((1-P) * φ * Z * R)ᴴ).trace - (f * (Z * R * φ * P)ᴴ).trace := by
  have e1 : gam P Z R = P + Z * R + (Z * R)ᴴ + ((1-P) * φ * Z * R)ᴴ - (Z * R * φ * P)ᴴ + (φ * P * (R * Zᴴ) - P * (R * Zᴴ) * φ) := by
    have a1 := congrArg (fun X => X * (R * Zᴴ) - R * Zᴴ * X) hZ
    --> a1 : Z * (R * Zᴴ) - R * Zᴴ * Z = (1 - P) * φ * P * (R * Zᴴ) - R * Zᴴ * ((1 - P) * φ * P)
    revert a1; mnf h; simp only [hφ]; intro a1
    --> a1 : Z * (R * Zᴴ) - (P - R) = φ * (R * Zᴴ) - P * (φ * (R * Zᴴ)) - R * (Zᴴ * (φ * P))
    --> ⊢ R + Z * R + (R * Zᴴ + Z * (R * Zᴴ)) = P + Z * R + R * Zᴴ + (R * (Zᴴ * φ) - R * (Zᴴ * (φ * P))) - P * (φ * (R * Zᴴ)) + (φ * (R * Zᴴ) - R * (Zᴴ * φ))
    linear_combination (norm := abel) a1
  have e2 : (f * (φ * P * (R * Zᴴ) - P * (R * Zᴴ) * φ)).trace = 0 := by
    rw [mul_sub, trace_sub, ← mul_assoc f, ← mul_assoc f, hf, mul_assoc, mul_assoc, trace_mul_comm]; /-> ⊢ (f * (P * (R * Zᴴ)) * φ).trace - (f * (P * (R * Zᴴ) * φ)).trace = 0 -/ simp [mul_assoc]
  have e3 : Z * R = a • Z - a • (Z * R * (Zᴴ * Z - m • P)) := by
    conv_lhs => rw [h.rexp ha, mul_sub, Matrix.mul_smul, Matrix.mul_smul, h.zp, ← mul_assoc]
  rw [e1, mul_add, trace_add, e2]
  --> ⊢ (f * (P + Z * R + (Z * R)ᴴ + ((1 - P) * φ * Z * R)ᴴ - (Z * R * φ * P)ᴴ)).trace + 0 = …
  generalize Z * R * (Zᴴ * Z - m • P) = X at *
  --> X : 𝕄;  e3 : Z * R = a • Z - a • X
  --> ⊢ … = … - ↑a * ((f * X).trace + (f * Xᴴ).trace) + (f * ((1 - P) * φ * Z * R)ᴴ).trace - (f * (Z * R * φ * P)ᴴ).trace
  generalize Z * R * φ * P = X2; generalize (1-P) * φ * Z * R = X3
  --> X2 X3 : 𝕄
  --> ⊢ (f * (P + Z * R + (Z * R)ᴴ + X3ᴴ - X2ᴴ)).trace + 0 = … + (f * X3ᴴ).trace - (f * X2ᴴ).trace
  rw [e3]; simp [mul_add, mul_sub]; /-> ⊢ (f * P).trace + (↑a * (f * Z).trace - ↑a * (f * X).trace) + (↑a * (f * Zᴴ).trace - ↑a * (f * Xᴴ).trace) = (f * P).trace + (↑a * (f * Z).trace + ↑a * (f * Zᴴ).trace) - (↑a * (f * X).trace + ↑a * (f * Xᴴ).trace) -/ ring

lemma Th.diff {Z' R' f : 𝕄} (h : Th P Z R) (h' : Th P Z' R') (hf : Ctr f) {t : ℝ} (ht : ∀ C, Ctr C → ‖(C * (Z - Z')).trace‖ ≤ t) :
    ‖(f * gam P Z R).trace - (f * gam P Z' R').trace‖ ≤ 2 * t := by
  have e {Z R Z' R' : 𝕄} (h' : Th P Z' R') (f : 𝕄) : (f * ((1 - gam P Z' R') * gam P Z R)).trace =
      (R * (P + Z)ᴴ * f * (1 - gam P Z' R') * (Z - Z')).trace := by
    have : (1 - gam P Z' R') * (Z - Z') = (1 - gam P Z' R') * (P + Z) := by linear_combination (norm := noncomm_ring) h'.gG
    rw [mul_assoc, this, mul_assoc, trace_mul_comm (R * _), gam.eq_1 P Z]; /-> ⊢ (f * ((1 - gam P Z' R') * ((P + Z) * R * (P + Z)ᴴ))).trace = (f * ((1 - gam P Z' R') * (P + Z)) * (R * (P + Z)ᴴ)).trace -/ simp only [mul_assoc]
  have h1 := ht _ ((h.ctrG.mul hf).mul h'.gpj.compl.ctr)
  --> h1 : ‖(R * (P + Z)ᴴ * f * (1 - gam P Z' R') * (Z - Z')).trace‖ ≤ t
  have h2 := ht _ ((h'.ctrG.mul hf.adj).mul h.gpj.compl.ctr)
  --> h2 : ‖(R' * (P + Z')ᴴ * fᴴ * (1 - gam P Z R) * (Z - Z')).trace‖ ≤ t
  rw [← e h'] at h1
  --> h1 : ‖(f * ((1 - gam P Z' R') * gam P Z R)).trace‖ ≤ t
  rw [← neg_sub Z', mul_neg, trace_neg, norm_neg, ← e h, ← norm_star, ← trace_conjTranspose, conjTranspose_mul, conjTranspose_mul,
    h.gpj.compl.adj, h'.gpj.adj, conjTranspose_conjTranspose, trace_mul_comm] at h2
  --> h2 : ‖(f * (gam P Z' R' * (1 - gam P Z R))).trace‖ ≤ t
  convert norm_sub_le_of_le h1 h2 using 1
  --> ⊢ … = ‖(f * ((1 - gam P Z' R') * gam P Z R)).trace - (f * (gam P Z' R' * (1 - gam P Z R))).trace‖
  · simp [mul_sub, sub_mul]
  --> ⊢ 2 * t = t + t
  · ring

lemma Th.diag (h : Th P Z R) (k : K) : ((Z * R * Zᴴ) k k).re ∈ Set.Icc 0 (∑ j, ‖Z k j‖^2) ∧ ((R * Zᴴ * Z) k k).re ≤ ∑ j, ‖Z j k‖^2 := by
  let E : 𝕄 := diagonal (Pi.single k 1)
  have e (A : 𝕄) : A k k = (Eᴴ * A * E).trace := by simp [E, trace, Pi.single_apply]
  have e' (A : 𝕄) : hs (A * E) = ∑ j, ‖A j k‖^2 := by simp [E, hs, Pi.single_apply, apply_ite]
  have e1 : ((Z * R * Zᴴ) k k).re = hs (R * (Zᴴ * E)) + hs (Z * R * (Zᴴ * E)) := by rw [e (Z * R * Zᴴ)]; simp only [hs_eq]; mnf h; /-> ⊢ (Eᴴ * (Z * (R * (Zᴴ * E)))).trace.re = (Eᴴ * (Z * (R * (R * (Zᴴ * E))))).trace.re + (Eᴴ * (Z * (R * (Zᴴ * E))) - Eᴴ * (Z * (R * (R * (Zᴴ * E))))).trace.re -/ simp
  have e2 : ((R * Zᴴ * Z) k k).re = hs (Z * R * E) + hs ((P - R) * E) := by rw [e (R * Zᴴ * Z)]; simp only [hs_eq]; mnf h; /-> ⊢ (Eᴴ * (P * E) - Eᴴ * (R * E)).trace.re = (Eᴴ * (R * E) - Eᴴ * (R * (R * E))).trace.re + (Eᴴ * (P * E) - Eᴴ * (R * E) - (Eᴴ * (R * E) - Eᴴ * (R * (R * E)))).trace.re -/ simp
  have e3 := e' Zᴴ
  --> e3 : hs (Zᴴ * E) = ∑ j, ‖Zᴴ j k‖ ^ 2
  simp only [conjTranspose_apply, norm_star] at e3
  --> e3 : hs (Zᴴ * E) = ∑ x, ‖Z k x‖ ^ 2
  refine ⟨⟨?_, ?_⟩, ?_⟩ <;>
    linarith [hs_nonneg (R * (Zᴴ * E)), hs_nonneg (Z * R * (Zᴴ * E)), (h.norms (Zᴴ * E)).1, (h.norms E).2.2, e' Z]

lemma Th.exchange (h : Th P Z R) {φ f J : 𝕄} (hZ : Z = (1-P) * φ * P) (hf : f * φ * P = φ * f * P) (cf : Ctr f)
    (s : K → Prop) [DecidablePred s] (hJ : J = diagonal fun k => if s k then 1 else 0) (pj : P * J = J) (fj : P * f * (P - J) = f * (P - J)) (fj' : P * f * J = 0) :
    hs ((1 - gam P Z R) * f * gam P Z R) ≤ (Finset.univ.filter s).card + 2 * hs ((1-P) * (φ * J * φ) * (P - J)) +
      2 * hs ((1-P) * φ * (P * f * (1-P)) * φ * (P - J)) := by
  have g1 : (1 - gam P Z R) * (P + Z) = 0 := by rw [sub_mul, h.gG]; /-> ⊢ 1 * (P + Z) - (P + Z) = 0 -/ simp
  have g2 : gam P Z R = (P + Z) * (R * (P + Z)ᴴ) := mul_assoc ..
  have g3 := h.gpj
  --> g3 : Pj (gam P Z R)
  have g4 := h.ctrG
  --> g4 : Ctr (R * (P + Z)ᴴ)
  generalize gam P Z R = γ at *
  --> γ : 𝕄;  g1 : (1 - γ) * (P + Z) = 0;  g2 : γ = (P + Z) * (R * (P + Z)ᴴ);  g3 : Pj γ
  --> ⊢ hs ((1 - γ) * f * γ) ≤ …
  generalize R * (P + Z)ᴴ = S at *
  --> S : 𝕄;  g4 : Ctr S;  g2 : γ = (P + Z) * S
  have ph : P * (P - J) = P - J := by rw [mul_sub, h.sq, pj]
  have key : (1-γ) * f * (P + Z) * ((P - J) + J * φ * (P - J)) =
      (1-γ) * (f * ((1-P) * (φ * J * φ) * (P - J)) - (1-P) * φ * (P * f * (1-P)) * φ * (P - J)) := by
    have e : f * J = f * P - P * f * P := by linear_combination (norm := noncomm_ring) fj + fj'
    generalize P - J = H at *
    --> H : 𝕄;  fj : P * f * H = f * H;  ph : P * H = H
    --> ⊢ (1 - γ) * f * (P + Z) * (H + J * φ * H) = (1 - γ) * (f * ((1 - P) * (φ * J * φ) * H) - (1 - P) * φ * (P * f * (1 - P)) * φ * H)
    have c : f * (φ * H) = φ * (f * H) := by simpa [mul_assoc, ph] using congrArg (· * H) hf
    have : f * (P + Z) * (H + J * φ * H) = f * ((1-P) * (φ * J * φ) * H) - (1-P) * φ * (P * f * (1-P)) * φ * H +
        (P + Z) * (f * H + f * (1-P) * φ * H) := by
      rw [mul_assoc] at fj
      --> fj : P * (f * H) = f * H
      simp only [hZ, mul_add, add_mul, mul_sub, sub_mul, mul_assoc, one_mul, mul_one, ph, as2 pj, fj, c, as2 e]
      abel
    rw [mul_assoc (1-γ), mul_assoc (1-γ), this, mul_add (1-γ), ← mul_assoc (1-γ) (P + Z), g1]; /-> ⊢ … + 0 * (f * H + f * (1 - P) * φ * H) = (1 - γ) * (f * ((1 - P) * (φ * J * φ) * H) - (1 - P) * φ * (P * f * (1 - P)) * φ * H) -/ simp
  have := rank_bound s ((g3.compl.ctr.mul cf).mul g3.ctr) (E := (1-γ) * f * (P + Z) * ((P - J) + J * φ * (P - J)) * S)
    (A := (1-γ) * f * (P + Z)) (B := (1 - φ * (P - J)) * S) (by
      --> ⊢ (1 - γ) * f * γ = (1 - γ) * f * (P + Z) * (P - J + J * φ * (P - J)) * S + ((1 - γ) * f * (P + Z) * diagonal fun k => if s k then 1 else 0) * ((1 - φ * (P - J)) * S)
      rw [← hJ]
      --> ⊢ (1 - γ) * f * γ = … + (1 - γ) * f * (P + Z) * J * ((1 - φ * (P - J)) * S)
      have : (P + Z) * P = P + Z := by mnf h
      generalize (1-γ) * f = T; generalize P + Z = G at *
      --> T G : 𝕄;  g1 : (1 - γ) * G = 0;  g2 : γ = G * S
      --> key : (1 - γ) * f * G * (P - J + J * φ * (P - J)) = …;  this : G * P = G
      --> ⊢ T * γ = T * G * (P - J + J * φ * (P - J)) * S + T * G * J * ((1 - φ * (P - J)) * S)
      linear_combination (norm := noncomm_ring) T * g2 - T * this * S)
  --> this : hs ((1 - γ) * f * γ) ≤ hs ((1 - γ) * f * (P + Z) * (P - J + J * φ * (P - J)) * S) + ↑(Finset.filter s Finset.univ).card
  rw [key] at this
  --> this : hs ((1 - γ) * f * γ) ≤ hs ((1 - γ) * (f * ((1 - P) * (φ * J * φ) * (P - J)) - (1 - P) * φ * (P * f * (1 - P)) * φ * (P - J)) * S) + ↑(Finset.filter s Finset.univ).card
  grw [this, g4.right, g3.compl.ctr _, hs_sub, cf _]; /-> ⊢ … + … + ↑(Finset.filter s Finset.univ).card ≤ ↑(Finset.filter s Finset.univ).card + 2 * hs ((1 - P) * (φ * J * φ) * (P - J)) + 2 * hs ((1 - P) * φ * (P * f * (1 - P)) * φ * (P - J)) -/ linarith
end Mat
end

-- Slater
noncomputable section
open Matrix
open scoped ComplexOrder ComplexConjugate ComplexInnerProductSpace
namespace Mat
variable {K ι : Type} [Fintype K] [DecidableEq K] [Fintype ι] [DecidableEq ι]
local notation "𝕄" => Matrix K K ℂ
abbrev Ten (K ι : Type) := EuclideanSpace ℂ (ι → K)

def tp (A : ι → 𝕄) : Matrix (ι → K) (ι → K) ℂ := of fun k l => ∏ i, A i (k i) (l i)
lemma tp_mul (A B : ι → 𝕄) : tp A * tp B = tp (A * B) := by
  ext k l; /-> k l : ι → K  ⊢ (tp A * tp B) k l = tp (A * B) k l -/ simp [tp, Matrix.mul_apply, Finset.prod_univ_sum, Finset.prod_mul_distrib]
lemma tp_single (i : ι) (A : 𝕄) (k l) : tp (Pi.mulSingle i A) k l = A (k i) (l i) * ∏ j ∈ {i}ᶜ, (1 : 𝕄) (k j) (l j) := by
  rw [tp, of_apply, Fintype.prod_eq_mul_prod_compl i]
  --> ⊢ Pi.mulSingle i A i (k i) (l i) * ∏ i_1 ∈ {i}ᶜ, Pi.mulSingle i A i_1 (k i_1) (l i_1) = …
  congr 1
  --> ⊢ Pi.mulSingle i A i (k i) (l i) = A (k i) (l i)
  · simp
  --> ⊢ ∏ i_1 ∈ {i}ᶜ, Pi.mulSingle i A i_1 (k i_1) (l i_1) = ∏ j ∈ {i}ᶜ, 1 (k j) (l j)
  · exact Finset.prod_congr rfl (by simp +contextual)
def dGm (ι : Type) [Fintype ι] [DecidableEq ι] : 𝕄 →ₗ[ℂ] Matrix (ι → K) (ι → K) ℂ where
  toFun A := ∑ i, tp (Pi.mulSingle i A)
  map_add' A B := by ext; /-> i✝ j✝ : ι → K  ⊢ (∑ i, tp (Pi.mulSingle i (A + B))) i✝ j✝ = (∑ i, tp (Pi.mulSingle i A) + ∑ i, tp (Pi.mulSingle i B)) i✝ j✝ -/ simp [Matrix.sum_apply, tp_single, add_mul, Finset.sum_add_distrib]
  map_smul' c A := by ext; /-> i✝ j✝ : ι → K  ⊢ (∑ i, tp (Pi.mulSingle i (c • A))) i✝ j✝ = ((RingHom.id ℂ) c • ∑ i, tp (Pi.mulSingle i A)) i✝ j✝ -/ simp [Matrix.sum_apply, tp_single, Finset.mul_sum, mul_assoc]
/-- A one-body operator acting on tensors. -/
def dG : 𝕄 →ₗ[ℂ] Ten K ι →ₗ[ℂ] Ten K ι := toEuclideanLin.toLinearMap ∘ₗ dGm ι
lemma dG_apply (A : 𝕄) (v : Ten K ι) : (dG A v).ofLp = dGm ι A *ᵥ v.ofLp := rfl
lemma dG_comm (A B : 𝕄) (v : Ten K ι) : dG A (dG B v) = dG B (dG A v) + dG (A * B - B * A) v := by
  have : dGm ι (A * B - B * A) = dGm ι A * dGm ι B - dGm ι B * dGm ι A := by
    rw [map_sub]
    --> ⊢ (dGm ι) (A * B) - (dGm ι) (B * A) = (dGm ι) A * (dGm ι) B - (dGm ι) B * (dGm ι) A
    simp only [dGm, LinearMap.coe_mk, AddHom.coe_mk, Finset.sum_mul_sum, tp_mul]
    --> ⊢ ∑ i, tp (Pi.mulSingle i (A * B)) - ∑ i, tp (Pi.mulSingle i (B * A)) = ∑ x, ∑ x_1, tp (Pi.mulSingle x A * Pi.mulSingle x_1 B) - ∑ x, ∑ x_1, tp (Pi.mulSingle x B * Pi.mulSingle x_1 A)
    nth_rw 2 [Finset.sum_comm]
    --> ⊢ … = … - ∑ y, ∑ x, tp (Pi.mulSingle x B * Pi.mulSingle y A)
    simp only [← Finset.sum_sub_distrib]
    --> ⊢ ∑ x, (tp (Pi.mulSingle x (A * B)) - tp (Pi.mulSingle x (B * A))) = ∑ x, ∑ x_1, (… - tp (Pi.mulSingle x_1 B * Pi.mulSingle x A))
    congr! 1 with i
    --> i : ι;  a✝ : i ∈ Finset.univ
    --> ⊢ tp (Pi.mulSingle i (A * B)) - tp (Pi.mulSingle i (B * A)) = ∑ x, (tp (Pi.mulSingle i A * Pi.mulSingle x B) - tp (Pi.mulSingle x B * Pi.mulSingle i A))
    rw [Fintype.sum_eq_single i]
    --> ⊢ … = tp (Pi.mulSingle i A * Pi.mulSingle i B) - tp (Pi.mulSingle i B * Pi.mulSingle i A)
    · simp [Pi.mulSingle_mul]
    --> ⊢ ∀ (x : ι), x ≠ i → tp (Pi.mulSingle i A * Pi.mulSingle x B) - tp (Pi.mulSingle x B * Pi.mulSingle i A) = 0
    · intro j h; /-> j : ι;  h : j ≠ i  ⊢ tp (Pi.mulSingle i A * Pi.mulSingle j B) - tp (Pi.mulSingle j B * Pi.mulSingle i A) = 0 -/ rw [(Pi.mulSingle_commute (f := fun _ => 𝕄) h B A).eq, sub_self]
  apply WithLp.ofLp_injective
  --> ⊢ ((dG A) ((dG B) v)).ofLp = ((dG B) ((dG A) v) + (dG (A * B - B * A)) v).ofLp
  simp only [WithLp.ofLp_add, dG_apply, this, sub_mulVec, mulVec_mulVec]; /-> ⊢ ((dGm ι) A * (dGm ι) B) *ᵥ v.ofLp = ((dGm ι) B * (dGm ι) A) *ᵥ v.ofLp + (((dGm ι) A * (dGm ι) B) *ᵥ v.ofLp - ((dGm ι) B * (dGm ι) A) *ᵥ v.ofLp) -/ abel
lemma dG_adj (A : 𝕄) (u v : Ten K ι) : ⟪dG A u, v⟫ = ⟪u, dG Aᴴ v⟫ := by
  have : dGm ι Aᴴ = (dGm ι A)ᴴ := by
    ext; /-> i✝ j✝ : ι → K  ⊢ (dGm ι) Aᴴ i✝ j✝ = ((dGm ι) A)ᴴ i✝ j✝ -/ simp [dGm, Matrix.sum_apply, tp_single, Matrix.one_apply, eq_comm]
  change _ = ⟪u, toEuclideanLin (dGm ι Aᴴ) v⟫
  --> ⊢ ⟪(dG A) u, v⟫ = ⟪u, (toEuclideanLin ((dGm ι) Aᴴ)) v⟫
  rw [this, toEuclideanLin_conjTranspose_eq_adjoint, LinearMap.adjoint_inner_right]; /-> ⊢ ⟪(dG A) u, v⟫ = ⟪(toEuclideanLin ((dGm ι) A)) u, v⟫ -/ rfl

def sl (V : Matrix K ι ℂ) : Ten K ι := .toLp 2 fun k => (V.submatrix k id).det
lemma det_row (M : Matrix ι ι ℂ) : M.det = ∑ π : Equiv.Perm ι, π.sign * ∏ i, M i (π i) := by
  rw [← det_transpose, det_apply']; /-> ⊢ ∑ σ, ↑↑(Equiv.Perm.sign σ) * ∏ i, Mᵀ (σ i) i = ∑ π, ↑↑(Equiv.Perm.sign π) * ∏ i, M i (π i) -/ rfl
lemma sl_pair (V : Matrix K ι ℂ) (e : Matrix ι K ℂ) : ∑ k : ι → K, (∏ i, e i (k i)) * sl V k = (e * V).det := by
  simp only [sl, det_row, Matrix.mul_apply, Finset.prod_univ_sum, Finset.mul_sum, Fintype.piFinset_univ, Finset.prod_mul_distrib]
  --> ⊢ ∑ x, ∑ i, (∏ i, e i (x i)) * (↑↑(Equiv.Perm.sign i) * ∏ i_1, V.submatrix x id i_1 (i i_1)) = ∑ x, ∑ i, ↑↑(Equiv.Perm.sign x) * ((∏ x, e x (i x)) * ∏ x_1, V (i x_1) (x x_1))
  rw [Finset.sum_comm]; congr! 2; simp only [submatrix_apply, id]; /-> x✝¹ : Equiv.Perm ι;  a✝¹ : x✝¹ ∈ Finset.univ;  x✝ : ι → K;  a✝ : x✝ ∈ Finset.univ  ⊢ (∏ i, e i (x✝ i)) * (↑↑(Equiv.Perm.sign x✝¹) * ∏ i, V (x✝ i) (x✝¹ i)) = ↑↑(Equiv.Perm.sign x✝¹) * ((∏ i, e i (x✝ i)) * ∏ i, V (x✝ i) (x✝¹ i)) -/ ring
def dd (M N : Matrix ι ι ℂ) : ℂ := ∑ i, (M.updateRow i (N i)).det
lemma dd_mul (M B : Matrix ι ι ℂ) : dd M (M * B) = B.trace * M.det := by
  have (N : Matrix ι ι ℂ) : dd M N = (N * M.adjugate).trace := by
    simp only [dd, ← cramer_transpose_apply, cramer_eq_adjugate_mulVec, ← adjugate_transpose]
    --> ⊢ ∑ x, (M.adjugateᵀ *ᵥ N x) x = (N * M.adjugate).trace
    simp [mulVec, dotProduct, trace, Matrix.mul_apply, mul_comm]
  rw [this, trace_mul_cycle, adjugate_mul]; /-> ⊢ (M.det • 1 * B).trace = B.trace * M.det -/ simp [mul_comm]
lemma dG_sl (A : 𝕄) (V : Matrix K ι ℂ) (k) : dG A (sl V) k = dd (V.submatrix k id) ((A * V).submatrix k id) := by
  simp only [dG_apply, dGm, LinearMap.coe_mk, AddHom.coe_mk, sum_mulVec, Finset.sum_apply, dd]
  --> ⊢ ∑ c, (tp (Pi.mulSingle c A) *ᵥ (sl V).ofLp) k = ∑ i, ((V.submatrix k id).updateRow i ((A * V).submatrix k id i)).det
  congr! 1 with i
  --> i : ι;  a✝ : i ∈ Finset.univ
  --> ⊢ (tp (Pi.mulSingle i A) *ᵥ (sl V).ofLp) k = ((V.submatrix k id).updateRow i ((A * V).submatrix k id i)).det
  refine (sl_pair V (of fun j l => (Pi.mulSingle i A : ι → 𝕄) j (k j) l)).trans ?_
  --> ⊢ ((of fun j l => Pi.mulSingle i A j (k j) l) * V).det = …
  congr 1; ext j l
  --> j l : ι  ⊢ … j l = (V.submatrix k id).updateRow i ((A * V).submatrix k id i) j l
  by_cases h : j = i <;> simp [Matrix.mul_apply, h, Matrix.one_apply]
lemma det_deriv {M : ℝ → Matrix ι ι ℂ} {N : Matrix ι ι ℂ} (h : ∀ i j, HasDerivAt (M · i j) (N i j) 0) :
    HasDerivAt (fun t => (M t).det) (dd (M 0) N) 0 := by
  simp only [dd, det_row]
  --> ⊢ HasDerivAt (fun t => ∑ π, ↑↑(Equiv.Perm.sign π) * ∏ i, M t i (π i)) (∑ x, ∑ π, ↑↑(Equiv.Perm.sign π) * ∏ i, (M 0).updateRow x (N x) i (π i)) 0
  rw [Finset.sum_comm]
  --> ⊢ HasDerivAt … (∑ y, ∑ x, ↑↑(Equiv.Perm.sign y) * ∏ i, (M 0).updateRow x (N x) i (y i)) 0
  refine HasDerivAt.fun_sum fun π _ => ?_
  --> π : Equiv.Perm ι;  x✝ : π ∈ Finset.univ
  --> ⊢ HasDerivAt (fun t => …) (∑ x, ↑↑(Equiv.Perm.sign π) * ∏ i, (M 0).updateRow x (N x) i (π i)) 0
  rw [← Finset.mul_sum]
  --> ⊢ HasDerivAt … (↑↑(Equiv.Perm.sign π) * ∑ i, ∏ i_1, (M 0).updateRow i (N i) i_1 (π i_1)) 0
  refine HasDerivAt.const_mul _ ((HasDerivAt.fun_finset_prod fun i _ => h i (π i)).congr_deriv ?_)
  --> ⊢ ∑ i, (∏ j ∈ Finset.univ.erase i, M 0 j (π j)) • N i (π i) = ∑ i, ∏ i_1, (M 0).updateRow i (N i) i_1 (π i_1)
  congr! 1 with i hi
  --> i : ι;  hi : i ∈ Finset.univ
  --> ⊢ (∏ j ∈ Finset.univ.erase i, M 0 j (π j)) • N i (π i) = ∏ i_1, (M 0).updateRow i (N i) i_1 (π i_1)
  rw [← Finset.prod_erase_mul _ _ hi, smul_eq_mul, updateRow_self]
  --> ⊢ … * N i (π i) = (∏ x ∈ Finset.univ.erase i, (M 0).updateRow i (N i) x (π x)) * N i (π i)
  congr 1; /-> ⊢ ∏ j ∈ Finset.univ.erase i, M 0 j (π j) = ∏ x ∈ Finset.univ.erase i, (M 0).updateRow i (N i) x (π x) -/ exact Finset.prod_congr rfl (by simp +contextual)
lemma sl_deriv {V : ℝ → Matrix K ι ℂ} {A : 𝕄} (h : ∀ i j, HasDerivAt (V · i j) ((A * V 0) i j) 0) :
    HasDerivAt (fun t => sl (V t)) (dG A (sl (V 0))) 0 := by
  have : HasDerivAt (fun t k => sl (V t) k) (fun k => dG A (sl (V 0)) k) 0 :=
    hasDerivAt_pi.2 fun k => by rw [dG_sl]; /-> k : ι → K  ⊢ HasDerivAt (fun x => (sl (V x)).ofLp k) (dd ((V 0).submatrix k id) ((A * V 0).submatrix k id)) 0 -/ exact det_deriv (M := fun t => (V t).submatrix k id) fun i j => h _ _
  exact (PiLp.continuousLinearEquiv 2 ℝ (fun _ : ι → K => ℂ)).symm.hasFDerivAt.comp_hasDerivAt _ this

def nsl (V : Matrix K ι ℂ) : Ten K ι := ‖sl V‖⁻¹ • sl V

lemma nsl_deriv {V : ℝ → Matrix K ι ℂ} {A : 𝕄} (h : ∀ i j, HasDerivAt (V · i j) ((A * V 0) i j) 0) (h0 : sl (V 0) ≠ 0) :
    HasDerivAt (fun t => nsl (V t)) (dG A (nsl (V 0)) - ⟪nsl (V 0), dG A (nsl (V 0))⟫.re • nsl (V 0)) 0 := by
  have h1 := sl_deriv h
  --> h1 : HasDerivAt (fun t => sl (V t)) ((dG A) (sl (V 0))) 0
  have h2 := h1.norm_sq.sqrt (by simpa)
  --> h2 : HasDerivAt (fun y => √(‖sl (V y)‖ ^ 2)) (2 * inner ℝ (sl (V 0)) ((dG A) (sl (V 0))) / (2 * √(‖sl (V 0)‖ ^ 2))) 0
  simp only [Real.sqrt_sq (norm_nonneg _)] at h2
  --> h2 : HasDerivAt (fun y => ‖sl (V y)‖) (2 * inner ℝ (sl (V 0)) ((dG A) (sl (V 0))) / (2 * ‖sl (V 0)‖)) 0
  refine ((h2.fun_inv (by simpa)).smul h1).congr_deriv ?_
  --> ⊢ ‖sl (V 0)‖⁻¹ • (dG A) (sl (V 0)) + (-(2 * inner ℝ (sl (V 0)) ((dG A) (sl (V 0))) / (2 * ‖sl (V 0)‖)) / ‖sl (V 0)‖ ^ 2) • sl (V 0) = (dG A) (nsl (V 0)) - …
  have e (u v : Ten K ι) : ⟪u, v⟫.re = inner ℝ u v := by simp [PiLp.inner_apply]
  simp only [nsl, LinearMap.map_smul_of_tower, e, real_inner_smul_left, real_inner_smul_right]
  --> ⊢ … = ‖sl (V 0)‖⁻¹ • (dG A) (sl (V 0)) - (‖sl (V 0)‖⁻¹ * (‖sl (V 0)‖⁻¹ * inner ℝ (sl (V 0)) ((dG A) (sl (V 0))))) • ‖sl (V 0)‖⁻¹ • sl (V 0)
  module
attribute [irreducible] dG

structure QF (P : 𝕄) (c : Ten K ι) : Prop extends Pj P where
  one : ‖c‖ = 1
  eig : ∀ A, (1-P) * A * P = 0 → dG A c = (A * P).trace • c

lemma qf_nsl {P : 𝕄} (h : Pj P) {V : Matrix K ι ℂ} {U : Matrix ι K ℂ} (h1 : V * U = P) (h2 : P * V = V) (h0 : sl V ≠ 0) : QF P (nsl V) := by
  refine ⟨h, by simp [nsl, norm_smul, h0], fun A hA => ?_⟩
  --> A : 𝕄;  hA : (1 - P) * A * P = 0  ⊢ (dG A) (nsl V) = (A * P).trace • nsl V
  rw [nsl, LinearMap.map_smul_of_tower, smul_comm]; congr 1
  --> ⊢ (dG A) (sl V) = (A * P).trace • sl V
  have : A * V = V * (U * A * V) := by
    have := congrArg (· * V) hA
    --> this : (1 - P) * A * P * V = 0 * V
    simp only [Matrix.mul_assoc, h2, Matrix.sub_mul, Matrix.one_mul, Matrix.zero_mul, sub_eq_zero] at this
    --> this : A * V = P * (A * V)
    rw [this, ← h1]; /-> ⊢ V * U * (A * V) = V * (U * A * V) -/ simp only [Matrix.mul_assoc]
  ext k
  --> k : ι → K  ⊢ ((dG A) (sl V)).ofLp k = ((A * P).trace • sl V).ofLp k
  rw [dG_sl, this]
  --> ⊢ dd (V.submatrix k id) ((V * (U * A * V)).submatrix k id) = ((A * P).trace • sl V).ofLp k
  refine (dd_mul (V.submatrix k id) (U * A * V)).trans ?_
  --> ⊢ (U * A * V).trace * (V.submatrix k id).det = ((A * P).trace • sl V).ofLp k
  rw [trace_mul_cycle, h1, trace_mul_comm]; /-> ⊢ (A * P).trace * (V.submatrix k id).det = ((A * P).trace • sl V).ofLp k -/ rfl

variable {P A B C D : Matrix K K ℂ} {c : Ten K ι}
structure Up (P A : 𝕄) : Prop where
  r : A * P = A
  l : P * A = 0
lemma Pj.up (h : Pj P) (A : 𝕄) : Up P ((1-P) * A * P) := by
  constructor <;> simp [mul_assoc, as2 h.sq, sub_mul, mul_sub]
lemma Up.zero (a : Up P A) (b : Up P B) : A * B = 0 := by rw [← a.r, mul_assoc, b.l, mul_zero]
lemma Up.adj (a : Up P A) (h : Pj P) : P * Aᴴ = Aᴴ ∧ Aᴴ * P = 0 := by
  simpa [h.adj] using And.intro (congrArg conjTranspose a.r) (congrArg conjTranspose a.l)
lemma QF.q1 (h : QF P c) (A : 𝕄) : dG A c = (A * P).trace • c + dG ((1-P) * A * P) c := by
  have := h.eig (A - (1-P) * A * P) (by simp [mul_assoc, as2 h.sq, sub_mul, mul_sub])
  --> this : (dG (A - (1 - P) * A * P)) c = ((A - (1 - P) * A * P) * P).trace • c
  rw [sub_mul A, trace_sub, trace_mul_comm (_ * P), (h.up A).l, map_sub, LinearMap.sub_apply, sub_eq_iff_eq_add] at this
  --> this : (dG A) c = ((A * P).trace - trace 0) • c + (dG ((1 - P) * A * P)) c
  simpa using this
lemma QF.kill (h : QF P c) (a : Up P A) : dG Aᴴ c = 0 := by
  rw [h.eig] <;> simp [mul_assoc, a.adj h.toPj]
lemma QF.orth (h : QF P c) (a : Up P A) (v) : ⟪c, dG A v⟫ = 0 := by
  rw [← conjTranspose_conjTranspose A, ← dG_adj, h.kill a, inner_zero_left]
lemma QF.mean (h : QF P c) (A : 𝕄) : ⟪c, dG A c⟫ = (A * P).trace := by
  rw [h.q1, inner_add_right, h.orth (h.up A), inner_smul_right]; /-> ⊢ (A * P).trace * ⟪c, c⟫ + 0 = (A * P).trace -/ simp [h.one]
lemma QF.q3 (h : QF P c) (a : Up P A) (b : Up P B) : ⟪dG A c, dG B c⟫ = (Aᴴ * B).trace := by
  rw [dG_adj, dG_comm, inner_add_right, h.orth b, h.mean]; /-> ⊢ 0 + ((Aᴴ * B - B * Aᴴ) * P).trace = (Aᴴ * B).trace -/ simp [sub_mul, mul_assoc, a.adj h.toPj, b.r]
lemma QF.norm_up (h : QF P c) (a : Up P A) : ‖dG A c‖^2 = hs A := by
  rw [hs_eq, ← h.q3 a a, ← inner_self_eq_norm_sq (𝕜 := ℂ)]; /-> ⊢ RCLike.re ⟪(dG A) c, (dG A) c⟫ = ⟪(dG A) c, (dG A) c⟫.re -/ rfl
lemma QF.var (h : QF P c) (A : 𝕄) (z : ℂ) : ‖z • c + dG ((1-P) * A * P) c‖^2 = ‖z‖^2 + hs ((1-P) * A * P) := by
  rw [norm_add_sq (𝕜 := ℂ), inner_smul_left, h.orth (h.up A), h.norm_up (h.up A)]; /-> ⊢ ‖z • c‖ ^ 2 + 2 * RCLike.re ((starRingEnd ℂ) z * 0) + hs ((1 - P) * A * P) = ‖z‖ ^ 2 + hs ((1 - P) * A * P) -/ simp [norm_smul, h.one]
lemma QF.q4 (h : QF P c) (A : 𝕄) (b : Up P B) : dG A (dG B c) = dG B (dG ((1-P) * A * P) c) + (A * P).trace • dG B c +
    (A * B).trace • c + dG ((1-P) * (A * B - B * A) * P) c := by
  rw [dG_comm A, h.q1 A, h.q1 (_ - _), sub_mul (A * B), trace_sub, mul_assoc A, b.r, trace_mul_cycle B, b.l]
  --> ⊢ (dG B) ((A * P).trace • c + (dG ((1 - P) * A * P)) c) + (((A * B).trace - (0 * A).trace) • c + …) = (dG B) ((dG ((1 - P) * A * P)) c) + (A * P).trace • (dG B) c + (A * B).trace • c + (dG ((1 - P) * (A * B - B * A) * P)) c
  simp; /-> ⊢ (A * P).trace • (dG B) c + (dG B) ((dG ((1 - P) * A * P)) c) + ((A * B).trace • c + …) = … -/ abel
lemma QF.q5 (h : QF P c) (a : Up P A) (b : Up P B) (d : Up P C) : dG Aᴴ (dG B (dG C c)) =
    dG ((Aᴴ * C).trace • B + (Aᴴ * B).trace • C - (B * Aᴴ * C + C * Aᴴ * B)) c := by
  rw [dG_comm, h.q4 _ d, h.q4 _ d]
  --> ⊢ (dG B) ((dG C) ((dG ((1 - P) * Aᴴ * P)) c) + (Aᴴ * P).trace • (dG C) c + (Aᴴ * C).trace • c + (dG ((1 - P) * (Aᴴ * C - C * Aᴴ) * P)) c) + ((dG C) ((dG ((1 - P) * (Aᴴ * B - B * Aᴴ) * P)) c) + ((Aᴴ * B - B * Aᴴ) * P).trace • (dG C) c + ((Aᴴ * B - B * Aᴴ) * C).trace • c + (dG ((1 - P) * ((Aᴴ * B - B * Aᴴ) * C - C * (Aᴴ * B - B * Aᴴ)) * P)) c) = …
  have e := a.adj h.toPj
  --> e : P * Aᴴ = Aᴴ ∧ Aᴴ * P = 0
  have : (B * (Aᴴ * C)).trace = 0 := by rw [trace_mul_comm, mul_assoc, d.zero b]; /-> ⊢ (Aᴴ * 0).trace = 0 -/ simp
  simp [mul_assoc, sub_mul, mul_sub, as2 e.1, as2 e.2, as2 b.r, as2 b.l, as2 d.r, as2 d.l, as2 (b.zero d), as2 (d.zero b), this]
  --> ⊢ (Aᴴ * C).trace • (dG B) c + ((Aᴴ * B).trace • (dG C) c + (-(dG (B * (Aᴴ * C))) c - (dG (C * (Aᴴ * B))) c)) = (Aᴴ * C).trace • (dG B) c + (Aᴴ * B).trace • (dG C) c - ((dG (B * (Aᴴ * C))) c + (dG (C * (Aᴴ * B))) c)
  abel
lemma QF.q6 (h : QF P c) (a : Up P A) (b : Up P B) (d : Up P C) : ⟪dG A c, dG B (dG C c)⟫ = 0 := by
  rw [dG_adj, h.q5 a b d, h.orth]
  --> ⊢ Up P ((Aᴴ * C).trace • B + (Aᴴ * B).trace • C - (B * Aᴴ * C + C * Aᴴ * B))
  constructor <;> simp [mul_assoc, sub_mul, mul_sub, add_mul, mul_add, b.r, as2 b.l, d.r, as2 d.l]
lemma QF.q7 (h : QF P c) (a : Up P A) (a' : Up P D) (b : Up P B) (d : Up P C) : ⟪dG A (dG D c), dG B (dG C c)⟫ =
    (Aᴴ * C).trace * (Dᴴ * B).trace + (Aᴴ * B).trace * (Dᴴ * C).trace - (Dᴴ * (B * Aᴴ * C + C * Aᴴ * B)).trace := by
  rw [dG_adj, h.q5 a b d, h.q3 a']
  --> ⊢ (Dᴴ * ((Aᴴ * C).trace • B + (Aᴴ * B).trace • C - (B * Aᴴ * C + C * Aᴴ * B))).trace = …
  · simp [mul_sub, mul_add]
  --> ⊢ Up P ((Aᴴ * C).trace • B + (Aᴴ * B).trace • C - (B * Aᴴ * C + C * Aᴴ * B))
  constructor <;> simp [mul_assoc, sub_mul, mul_sub, add_mul, mul_add, b.r, as2 b.l, d.r, as2 d.l]
end Mat
end

-- Torus
noncomputable section
open MeasureTheory Set Filter Topology Function
open scoped ENNReal RealInnerProductSpace ComplexConjugate BoundedContinuousFunction

abbrev Z3 := Fin 3 → ℤ
def vec (κ : ℝ) : Z3 →+ Space := AddMonoidHom.mk' (fun q => .toLp 2 fun i => κ * q i) (by intro a b; ext; /-> a b : Z3;  i✝ : Fin 3  ⊢ (WithLp.toLp 2 fun i => κ * ↑((a + b) i)).ofLp i✝ = ((WithLp.toLp 2 fun i => κ * ↑(a i)) + WithLp.toLp 2 fun i => κ * ↑(b i)).ofLp i✝ -/ simp [mul_add])
@[simp] lemma vec_apply (κ q i) : vec κ q i = κ * q i := rfl
def pw (κ : ℝ) (q : Z3) (x : Space) : ℂ := ei ⟪vec κ q, x⟫
@[simp] lemma pw_zero (κ x) : pw κ 0 x = 1 := by simp [pw]
@[simp] lemma pw_norm (κ q x) : ‖pw κ q x‖ = 1 := by simp [pw]
lemma pw_add (κ p q x) : pw κ (p+q) x = pw κ p x * pw κ q x := by simp [pw, inner_add_left, ei_add]
lemma pw_neg (κ q x) : pw κ (-q) x = conj (pw κ q x) := by simp [pw, ei_neg]
lemma pw_sub (κ p q x) : pw κ (p-q) x = pw κ p x * conj (pw κ q x) := by rw [sub_eq_add_neg, pw_add, pw_neg]
lemma pw_shift (κ q x y) : pw κ q (x+y) = pw κ q x * pw κ q y := by simp [pw, inner_add_right, ei_add]
lemma pw_sum {ι} (κ) (s : Finset ι) (k : ι → Z3) (x) : pw κ (∑ i ∈ s, k i) x = ∏ i ∈ s, pw κ (k i) x := by
  induction s using Finset.cons_induction <;> simp [pw_add, *]
@[fun_prop] lemma pw_smooth (κ q n) : ContDiff ℝ n (pw κ q) :=
  ((Complex.ofRealCLM.contDiff.comp (contDiff_const.inner ℝ contDiff_id)).mul contDiff_const).cexp
@[fun_prop] lemma pw_cont (κ q) : Continuous (pw κ q) := (pw_smooth κ q 0).continuous

/-- A compactly supported probability measure. -/
class CP {α} [MeasurableSpace α] [TopologicalSpace α] (σ : Measure α) : Prop where
  cpt : ∃ K, IsCompact K ∧ ∀ᵐ x ∂σ, x ∈ K
lemma cint {α E} [MeasurableSpace α] [TopologicalSpace α] [T2Space α] [OpensMeasurableSpace α] [NormedAddCommGroup E]
    {σ : Measure α} [IsFiniteMeasure σ] [h : CP σ] {f : α → E} (hf : Continuous f := by fun_prop) : Integrable f σ := by
  obtain ⟨K, h1, h2⟩ := h
  --> K : Set α;  h1 : IsCompact K;  h2 : ∀ᵐ (x : α) ∂σ, x ∈ K
  rw [← Measure.restrict_eq_self_of_ae_mem h2]; /-> ⊢ Integrable f (σ.restrict K) -/ exact hf.continuousOn.integrableOn_compact h1

structure Tor where
  κ : ℝ
  σ : Measure Space
  pos : 0 < κ
  prob : IsProbabilityMeasure σ
  cp : CP σ
  orth : ∀ q ≠ 0, ∫ x, pw κ q x ∂σ = 0
attribute [instance] Tor.prob Tor.cp

namespace Tor
variable (T : Tor) {ι : Type} [Fintype ι] [DecidableEq ι]
abbrev m (ι : Type) [Fintype ι] : Measure (ι → Space) := Measure.pi fun _ => T.σ
instance : CP (T.m ι) := by
  obtain ⟨K, h1, h2⟩ := T.cp
  --> K : Set Space;  h1 : IsCompact K;  h2 : ∀ᵐ (x : Space) ∂T.σ, x ∈ K
  refine ⟨_, isCompact_univ_pi fun _ => h1, ?_⟩
  --> ⊢ ∀ᵐ (x : ι → Space) ∂T.m ι, x ∈ univ.pi fun x => K
  simp only [mem_univ_pi, ae_all_iff]
  --> ⊢ ∀ (i : ι), ∀ᵐ (a : ι → Space) ∂T.m ι, a i ∈ K
  exact fun i => (Measure.tendsto_eval_ae_ae (μ := fun _ : ι => T.σ) (i := i)).eventually h2
def E (k : ι → Z3) (x : ι → Space) : ℂ := ∏ i, pw T.κ (k i) (x i)
def rho (q : Z3) (x : ι → Space) : ℂ := ∑ i, pw T.κ q (x i)
@[fun_prop] lemma E_cont (k : ι → Z3) : Continuous (T.E k) := by unfold E; /-> ⊢ Continuous fun x => ∏ i, pw T.κ (k i) (x i) -/ fun_prop
@[fun_prop] lemma rho_cont (q) : Continuous (T.rho (ι := ι) q) := by unfold rho; /-> ⊢ Continuous fun x => ∑ i, pw T.κ q (x i) -/ fun_prop
lemma rho_neg (q) (x : ι → Space) : T.rho (-q) x = conj (T.rho q x) := by simp [rho, pw_neg]
lemma E_sub (k l : ι → Z3) (x) : T.E k x * conj (T.E l x) = T.E (k-l) x := by simp [E, pw_sub, Finset.prod_mul_distrib]
lemma E_shift (k : ι → Z3) (x t) : T.E k (fun i => x i + t) = T.E k x * pw T.κ (∑ i, k i) t := by
  simp [E, pw_shift, pw_sum, Finset.prod_mul_distrib]
lemma E_int (k : ι → Z3) : ∫ x, T.E k x ∂T.m ι = if k = 0 then 1 else 0 := by
  unfold E; rw [integral_fintype_prod_eq_prod]
  --> ⊢ ∏ i, ∫ (x : Space), pw T.κ (k i) x ∂T.σ = if k = 0 then 1 else 0
  split_ifs with h
  --> h : k = 0  ⊢ ∏ i, ∫ (x : Space), pw T.κ (k i) x ∂T.σ = 1
  · simp [h]
  --> h : ¬k = 0  ⊢ ∏ i, ∫ (x : Space), pw T.κ (k i) x ∂T.σ = 0
  · obtain ⟨i, hi⟩ := ne_iff.1 h
    --> i : ι;  hi : k i ≠ 0 i
    exact Finset.prod_eq_zero (Finset.mem_univ i) (T.orth _ hi)

lemma mp_update (i : ι) : MeasurePreserving (fun p : (ι → Space) × Space => update p.1 i p.2) ((T.m ι).prod T.σ) (T.m ι) := by
  refine ⟨by fun_prop, (Measure.pi_eq fun s hs => ?_).symm⟩
  --> s : ι → Set Space;  hs : ∀ (i : ι), MeasurableSet (s i)
  --> ⊢ (Measure.map (fun p => update p.1 i p.2) ((T.m ι).prod T.σ)) (univ.pi s) = ∏ i, T.σ (s i)
  rw [Measure.map_apply (by fun_prop) (.univ_pi hs), show (fun p : (ι → Space) × Space => update p.1 i p.2) ⁻¹' univ.pi s =
    univ.pi (update s i univ) ×ˢ s i by ext p; simp only [mem_preimage, mem_univ_pi, mem_prod]; grind, Measure.prod_prod, Measure.pi_pi,
    Fintype.prod_eq_prod_compl_mul i, Fintype.prod_eq_prod_compl_mul i]
  --> ⊢ (∏ i_1 ∈ {i}ᶜ, T.σ (update s i univ i_1)) * T.σ (update s i univ i) * T.σ (s i) = (∏ i ∈ {i}ᶜ, T.σ (s i)) * T.σ (s i)
  simp only [update_self, measure_univ, mul_one]
  --> ⊢ (∏ i_1 ∈ {i}ᶜ, T.σ (update s i univ i_1)) * T.σ (s i) = (∏ i ∈ {i}ᶜ, T.σ (s i)) * T.σ (s i)
  congr 1; /-> ⊢ ∏ i_1 ∈ {i}ᶜ, T.σ (update s i univ i_1) = ∏ i ∈ {i}ᶜ, T.σ (s i) -/ exact Finset.prod_congr rfl (by simp +contextual)

lemma indep {k : ι → Z3} {i : ι} (hk : k i ≠ 0) {g : (ι → Space) → ℂ} (hg : Measurable g) (h : ∀ x y, g (update x i y) = g x) :
    ∫ x, T.E k x * g x ∂T.m ι = 0 := by
  rw [← (T.mp_update i).map_eq, integral_map (by fun_prop) (by exact ((T.E_cont k).measurable.mul hg).aestronglyMeasurable)]
  --> ⊢ ∫ (x : (ι → Space) × Space), T.E k (update x.1 i x.2) * g (update x.1 i x.2) ∂(T.m ι).prod T.σ = 0
  have e (x y) : T.E k (update x i y) * g x = ((∏ j ∈ {i}ᶜ, pw T.κ (k j) (x j)) * g x) * pw T.κ (k i) y := by
    rw [E, Fintype.prod_eq_prod_compl_mul i, update_self, mul_right_comm]
    --> ⊢ (∏ i_1 ∈ {i}ᶜ, pw T.κ (k i_1) (update x i y i_1)) * g x * pw T.κ (k i) y = …
    congr 2; /-> ⊢ ∏ i_1 ∈ {i}ᶜ, pw T.κ (k i_1) (update x i y i_1) = ∏ j ∈ {i}ᶜ, pw T.κ (k j) (x j) -/ exact Finset.prod_congr rfl (by simp +contextual)
  simp only [h, e]
  --> ⊢ ∫ (x : (ι → Space) × Space), (∏ j ∈ {i}ᶜ, pw T.κ (k j) (x.1 j)) * g x.1 * pw T.κ (k i) x.2 ∂(T.m ι).prod T.σ = 0
  rw [integral_prod_mul (fun x : ι → Space => (∏ j ∈ {i}ᶜ, pw T.κ (k j) (x j)) * g x), T.orth _ hk, mul_zero]

def Per {β} (f : (ι → Space) → β) : Prop := ∀ x y, (∀ i q, pw T.κ q (x i) = pw T.κ q (y i)) → f x = f y

def toT : C(ι → Space, UnitAddTorus (ι × Fin 3)) := ⟨fun x p => (T.κ * x p.1 p.2 / (2*Real.pi) : ℝ), by fun_prop⟩
lemma pw_toT (q) (x : ι → Space) (i) : pw T.κ q (x i) = ∏ d, fourier (q d) (T.toT x (i, d)) := by
  simp only [toT, ContinuousMap.coe_mk, fourier_coe_apply, Fin.prod_univ_three, ← Complex.exp_add, pw, ei, inner3, vec_apply]
  --> ⊢ Complex.exp (↑(T.κ * ↑(q 0) * (x i).ofLp 0 + T.κ * ↑(q 1) * (x i).ofLp 1 + T.κ * ↑(q 2) * (x i).ofLp 2) * Complex.I) = Complex.exp (2 * ↑Real.pi * Complex.I * ↑(q 0) * ↑(T.κ * (x i).ofLp 0 / (2 * Real.pi)) / ↑1 + 2 * ↑Real.pi * Complex.I * ↑(q 1) * ↑(T.κ * (x i).ofLp 1 / (2 * Real.pi)) / ↑1 + 2 * ↑Real.pi * Complex.I * ↑(q 2) * ↑(T.κ * (x i).ofLp 2 / (2 * Real.pi)) / ↑1)
  congr 1; push_cast; /-> ⊢ (↑T.κ * ↑(q 0) * ↑((x i).ofLp 0) + ↑T.κ * ↑(q 1) * ↑((x i).ofLp 1) + ↑T.κ * ↑(q 2) * ↑((x i).ofLp 2)) * Complex.I = 2 * ↑Real.pi * Complex.I * ↑(q 0) * (↑T.κ * ↑((x i).ofLp 0) / (2 * ↑Real.pi)) / 1 + 2 * ↑Real.pi * Complex.I * ↑(q 1) * (↑T.κ * ↑((x i).ofLp 1) / (2 * ↑Real.pi)) / 1 + 2 * ↑Real.pi * Complex.I * ↑(q 2) * (↑T.κ * ↑((x i).ofLp 2) / (2 * ↑Real.pi)) / 1 -/ field_simp
def Eb (k : ι → Z3) : (ι → Space) →ᵇ ℂ := .ofNormedAddCommGroup (T.E k) (T.E_cont k) 1 (by simp [E])
@[simp] lemma Eb_apply (k : ι → Z3) (x) : T.Eb k x = T.E k x := rfl

lemma dense {f : (ι → Space) → ℂ} (hc : Continuous f) (hp : T.Per f) :
    ∃ F ∈ (Submodule.span ℂ (range (T.Eb (ι := ι)))).topologicalClosure, ⇑F = f := by
  have hq : IsQuotientMap (T.toT (ι := ι)) := by
    have := T.pos
    --> this : 0 < T.κ
    let h : (ι → Space) ≃ₜ (ι × Fin 3 → ℝ) := ⟨⟨fun x p => T.κ * x p.1 p.2 / (2*Real.pi), fun y i => .toLp 2 fun d => 2*Real.pi/T.κ * y (i, d),
      fun x => by ext; dsimp only; field_simp, fun x => by ext; dsimp only; field_simp⟩, by dsimp only; fun_prop, by dsimp only; /-> ⊢ Continuous fun y i => WithLp.toLp 2 fun d => 2 * Real.pi / T.κ * y (i, d) -/ fun_prop⟩
    exact (IsOpenQuotientMap.piMap fun _ => QuotientAddGroup.isOpenQuotientMap_mk).isQuotientMap.comp h.isQuotientMap
  have hf : FactorsThrough (⟨f, hc⟩ : C(_, ℂ)) T.toT := fun x y h => hp x y fun i q => by rw [pw_toT, pw_toT, h]
  --> hf : FactorsThrough ⇑{ toFun := f, continuous_toFun := hc } ⇑T.toT
  let L : C(UnitAddTorus (ι × Fin 3), ℂ) →L[ℂ] (ι → Space) →ᵇ ℂ := (BoundedContinuousFunction.compContinuousCLM ℂ ℂ T.toT).comp
    (ContinuousMap.linearIsometryBoundedOfCompact _ ℂ ℂ).toLinearIsometry.toContinuousLinearMap
  refine ⟨L (hq.lift _ hf), ?_, congrArg DFunLike.coe (hq.lift_comp _ hf)⟩
  --> ⊢ L (hq.lift { toFun := f, continuous_toFun := hc } hf) ∈ (Submodule.span ℂ (range T.Eb)).topologicalClosure
  have := Submodule.topologicalClosure_minimal (Submodule.span ℂ (range UnitAddTorus.mFourier))
    (t := (Submodule.span ℂ (range (T.Eb (ι := ι)))).topologicalClosure.comap L.toLinearMap) ?_ (isClosed_closure.preimage L.continuous)
  --> this : (Submodule.span ℂ (range UnitAddTorus.mFourier)).topologicalClosure ≤ Submodule.comap (↑L) (Submodule.span ℂ (range T.Eb)).topologicalClosure
  · rw [UnitAddTorus.span_mFourier_closure_eq_top] at this; /-> this : ⊤ ≤ Submodule.comap (↑L) (Submodule.span ℂ (range T.Eb)).topologicalClosure -/ exact this Submodule.mem_top
  --> ⊢ Submodule.span ℂ (range UnitAddTorus.mFourier) ≤ Submodule.comap (↑L) …
  rw [Submodule.span_le]; rintro _ ⟨k, rfl⟩
  --> k : ι × Fin 3 → ℤ
  --> ⊢ UnitAddTorus.mFourier k ∈ ↑(Submodule.comap (↑L) (Submodule.span ℂ (range T.Eb)).topologicalClosure)
  refine subset_closure (Submodule.subset_span ⟨fun i d => k (i, d), ?_⟩)
  --> ⊢ (T.Eb fun i d => k (i, d)) = ↑L (UnitAddTorus.mFourier k)
  ext x
  --> x : ι → Space  ⊢ (T.Eb fun i d => k (i, d)) x = (↑L (UnitAddTorus.mFourier k)) x
  simp only [Eb_apply, E, pw_toT]
  --> ⊢ ∏ x_1, ∏ d, (fourier (k (x_1, d))) (T.toT x (x_1, d)) = (↑L (UnitAddTorus.mFourier k)) x
  exact (Fintype.prod_prod_type fun p => fourier (k p) (T.toT x p)).symm

lemma shift {f : (ι → Space) → ℂ} (hc : Continuous f) (hp : T.Per f) (t : Space) :
    ∫ x, f (fun i => x i + t) ∂T.m ι = ∫ x, f x ∂T.m ι := by
  obtain ⟨F, h, rfl⟩ := T.dense hc hp
  --> F : (ι → Space) →ᵇ ℂ;  h : F ∈ (Submodule.span ℂ (range T.Eb)).topologicalClosure;  hc : Continuous ⇑F
  --> hp : T.Per ⇑F  ⊢ ∫ (x : ι → Space), F fun i => x i + t ∂T.m ι = ∫ (x : ι → Space), F x ∂T.m ι
  have c : Continuous fun F : (ι → Space) →ᵇ ℂ => ∫ x, F x ∂T.m ι :=
    (continuous_integral.comp (BoundedContinuousFunction.toLp 1 (T.m ι) ℂ).continuous).congr fun F =>
      integral_congr_ae (BoundedContinuousFunction.coeFn_toLp 1 _ ℂ F)
  refine closure_minimal (t := {F : (ι → Space) →ᵇ ℂ | ∫ x, F (fun i => x i + t) ∂T.m ι = ∫ x, F x ∂T.m ι}) (fun G hG => ?_)
    (isClosed_eq (c.comp (BoundedContinuousFunction.continuous_compContinuous ⟨fun (x : ι → Space) i => x i + t, by fun_prop⟩)) c) h
  --> G : (ι → Space) →ᵇ ℂ;  hG : G ∈ ↑(Submodule.span ℂ (range T.Eb)).toAddSubmonoid
  --> ⊢ G ∈ {F | ∫ (x : ι → Space), F fun i => x i + t ∂T.m ι = ∫ (x : ι → Space), F x ∂T.m ι}
  induction hG using Submodule.span_induction with
  --> h : G ∈ range T.Eb
  | mem G h => obtain ⟨k, rfl⟩ := h; /-> h : F ∈ (Submodule.span ℂ (range T.Eb)).topologicalClosure;  k : ι → Z3  ⊢ T.Eb k ∈ {F | ∫ (x : ι → Space), F fun i => x i + t ∂T.m ι = ∫ (x : ι → Space), F x ∂T.m ι} -/ by_cases h : k = 0 <;> simp [E_shift, integral_mul_const, E_int, h]
  --> ⊢ 0 ∈ {F | ∫ (x : ι → Space), F fun i => x i + t ∂T.m ι = ∫ (x : ι → Space), F x ∂T.m ι}
  | zero => simp
  --> a b : (ι → Space) →ᵇ ℂ;  hx✝ : a ∈ Submodule.span ℂ (range T.Eb)
  --> hy✝ : b ∈ Submodule.span ℂ (range T.Eb)
  --> h1 : a ∈ {F | ∫ (x : ι → Space), F fun i => x i + t ∂T.m ι = ∫ (x : ι → Space), F x ∂T.m ι}
  --> h2 : b ∈ {F | ∫ (x : ι → Space), F fun i => x i + t ∂T.m ι = ∫ (x : ι → Space), F x ∂T.m ι}
  --> ⊢ a + b ∈ {F | ∫ (x : ι → Space), F fun i => x i + t ∂T.m ι = ∫ (x : ι → Space), F x ∂T.m ι}
  | add a b _ _ h1 h2 => simp at h1 h2 ⊢; /-> h1 : ∫ (x : ι → Space), a fun i => x i + t ∂T.m ι = ∫ (x : ι → Space), a x ∂T.m ι;  h2 : ∫ (x : ι → Space), b fun i => x i + t ∂T.m ι = ∫ (x : ι → Space), b x ∂T.m ι  ⊢ ∫ (x : ι → Space), (a fun i => x i + t) + b fun i => x i + t ∂T.m ι = ∫ (x : ι → Space), a x + b x ∂T.m ι -/ rw [integral_add cint cint, integral_add cint cint, h1, h2]
  --> a : ℂ;  b : (ι → Space) →ᵇ ℂ;  hx✝ : b ∈ Submodule.span ℂ (range T.Eb)
  --> h1 : b ∈ {F | ∫ (x : ι → Space), F fun i => x i + t ∂T.m ι = ∫ (x : ι → Space), F x ∂T.m ι}
  --> ⊢ a • b ∈ {F | ∫ (x : ι → Space), F fun i => x i + t ∂T.m ι = ∫ (x : ι → Space), F x ∂T.m ι}
  | smul a b _ h1 => simp at h1; /-> h1 : ∫ (x : ι → Space), b fun i => x i + t ∂T.m ι = ∫ (x : ι → Space), b x ∂T.m ι -/ simp [integral_const_mul, h1]

lemma parseval {f g : (ι → Space) → ℂ} (hc : Continuous f) (hp : T.Per f) (hg : MemLp g 2 (T.m ι)) :
    HasSum (fun k => (∫ x, f x * conj (T.E k x) ∂T.m ι) * ∫ x, T.E k x * g x ∂T.m ι) (∫ x, f x * g x ∂T.m ι) := by
  obtain ⟨F, h, rfl⟩ := T.dense hc hp
  --> F : (ι → Space) →ᵇ ℂ;  h : F ∈ (Submodule.span ℂ (range T.Eb)).topologicalClosure;  hc : Continuous ⇑F
  --> hp : T.Per ⇑F
  --> ⊢ HasSum (fun k => (∫ (x : ι → Space), F x * (starRingEnd ℂ) (T.E k x) ∂T.m ι) * …) (∫ (x : ι → Space), F x * g x ∂T.m ι)
  let L := BoundedContinuousFunction.toLp (E := ℂ) 2 (T.m ι) ℂ
  have o : Orthonormal ℂ fun k => L (T.Eb k) := orthonormal_iff_ite.2 fun k l => by
    --> k l : ι → Z3  ⊢ inner ℂ (L (T.Eb k)) (L (T.Eb l)) = if k = l then 1 else 0
    simp only [L, BoundedContinuousFunction.inner_toLp, Eb_apply, E_sub, E_int, sub_eq_zero, eq_comm (a := k)]
  obtain ⟨w, hw⟩ : L F ∈ LinearMap.range o.orthogonalFamily.linearIsometry.toLinearMap := by
    refine Submodule.topologicalClosure_minimal _ (t := (LinearMap.range o.orthogonalFamily.linearIsometry.toLinearMap).comap L.toLinearMap) ?_
      (o.orthogonalFamily.linearIsometry.isometry.isClosedEmbedding.isClosed_range.preimage L.continuous) h
    --> ⊢ Submodule.span ℂ (range T.Eb) ≤ Submodule.comap ↑L ⋯.linearIsometry.range
    rw [Submodule.span_le]; rintro _ ⟨k, rfl⟩
    --> k : ι → Z3  ⊢ T.Eb k ∈ ↑(Submodule.comap ↑L ⋯.linearIsometry.range)
    exact ⟨lp.single 2 k 1, by simp⟩
  have hs : HasSum (fun k => w k • L (T.Eb k)) (L F) := hw ▸ o.orthogonalFamily.hasSum_linearIsometry w
  have e1 (k) : ∫ x, F x * conj (T.E k x) ∂T.m ι = w k := by
    have := (hs.mapL (innerSL ℂ (L (T.Eb k)))).tsum_eq
    --> this : ∑' (b : ι → Z3), ((innerSL ℂ) (L (T.Eb k))) (↑w b • L (T.Eb b)) = ((innerSL ℂ) (L (T.Eb k))) (L F)
    simp only [innerSL_apply_apply, inner_smul_right, orthonormal_iff_ite.1 o] at this
    --> this : (∑' (b : ι → Z3), ↑w b * if k = b then 1 else 0) = inner ℂ (L (T.Eb k)) (L F)
    simpa [L, BoundedContinuousFunction.inner_toLp, eq_comm (a := k)] using this.symm
  have e2 (G) : inner ℂ (hg.star.toLp _) (L G) = ∫ x, G x * g x ∂T.m ι := by
    refine integral_congr_ae ?_
    --> ⊢ (fun a => inner ℂ (↑↑(MemLp.toLp (star g) ⋯) a) (↑↑(L G) a)) =ᵐ[T.m ι] fun x => G x * g x
    filter_upwards [hg.star.coeFn_toLp, BoundedContinuousFunction.coeFn_toLp 2 (T.m ι) ℂ G] with x h1 h2
    --> x : ι → Space;  h1 : ↑↑(MemLp.toLp (star g) ⋯) x = star g x
    --> h2 : ↑↑((BoundedContinuousFunction.toLp 2 (T.m ι) ℂ) G) x = G x
    --> ⊢ inner ℂ (↑↑(MemLp.toLp (star g) ⋯) x) (↑↑(L G) x) = G x * g x
    simp [h1, h2, L]
  --> e2 : ∀ (G : (ι → Space) →ᵇ ℂ), inner ℂ (MemLp.toLp (star g) ⋯) (L G) = ∫ (x : ι → Space), G x * g x ∂T.m ι
  simpa only [innerSL_apply_apply, inner_smul_right, e1, e2, Eb_apply] using hs.mapL (innerSL ℂ (hg.star.toLp _))

lemma parseval_sq {f : (ι → Space) → ℂ} (hc : Continuous f) (hp : T.Per f) :
    HasSum (fun k => ‖∫ x, f x * conj (T.E k x) ∂T.m ι‖^2) (∫ x, ‖f x‖^2 ∂T.m ι) := by
  have := T.parseval hc hp (g := fun x => conj (f x)) ((memLp_two_iff_integrable_sq_norm (by fun_prop)).2 cint)
  --> this : HasSum (fun k => (∫ (x : ι → Space), f x * (starRingEnd ℂ) (T.E k x) ∂T.m ι) * ∫ (x : ι → Space), T.E k x * (starRingEnd ℂ) (f x) ∂T.m ι) (∫ (x : ι → Space), f x * (starRingEnd ℂ) (f x) ∂T.m ι)
  rw [← Complex.hasSum_ofReal, ← integral_complex_ofReal]
  --> ⊢ HasSum (fun x => ↑(‖∫ (x_1 : ι → Space), f x_1 * (starRingEnd ℂ) (T.E x x_1) ∂T.m ι‖ ^ 2)) (∫ (x : ι → Space), ↑(‖f x‖ ^ 2) ∂T.m ι)
  simpa [← Complex.mul_conj', ← integral_conj, mul_comm] using this

lemma mp_equiv {ι' : Type} [Fintype ι'] (e : ι' ≃ ι) {V} [NormedAddCommGroup V] [NormedSpace ℝ V] (f : (ι' → Space) → V) :
    ∫ x, f (x ∘ e) ∂T.m ι = ∫ x, f x ∂T.m ι' :=
  (measurePreserving_piCongrLeft (fun _ => T.σ) e).symm.integral_comp' f

def Det (k : ι → Z3) (x : ι → Space) : ℂ := (Matrix.of fun i j => pw T.κ (k j) (x i)).det
@[fun_prop] lemma Det_cont (k : ι → Z3) : Continuous (T.Det k) := Continuous.matrix_det (continuous_matrix fun i j => by dsimp; /-> ⊢ Continuous fun a => pw T.κ (k j) (a i) -/ fun_prop)
lemma Det_perm (k : ι → Z3) (x) (π : Equiv.Perm ι) : T.Det k (x ∘ π) = π.sign * T.Det k x :=
  Matrix.det_permute π (Matrix.of fun i j => pw T.κ (k j) (x i))

lemma poincare (k : ι → Z3) {F : (ι → Space) → ℂ} {G : ι → (ι → Space) → ℂ} (hF : Continuous F) (pF : T.Per F)
    (hG : ∀ i, Continuous (G i)) (pG : ∀ i, T.Per (G i)) (iG : ∀ i x y, G i (update x i y) = G i x)
    (sF : ∀ x (π : Equiv.Perm ι), F (x ∘ π) = F x) (h0 : ∫ x, F x * T.Det k x * conj (T.Det k x) ∂T.m ι = 0) :
    ∫ x, ‖F x * T.Det k x‖^2 ∂T.m ι ≤ ∑ i, ∫ x, ‖(F x - G i x) * T.Det k x‖^2 ∂T.m ι := by
  refine hasSum_le (fun l => ?_) (T.parseval_sq (f := fun x => F x * T.Det k x) (by fun_prop) fun x y h => by simp only [pF x y h, Det, h])
    (hasSum_sum fun i _ => T.parseval_sq (f := fun x => (F x - G i x) * T.Det k x) (by fun_prop) fun x y h => by simp only [pF x y h, pG i x y h, Det, h])
  --> l : ι → Z3
  --> ⊢ ‖∫ (x : ι → Space), F x * T.Det k x * (starRingEnd ℂ) (T.E l x) ∂T.m ι‖ ^ 2 ≤ ∑ i, ‖∫ (x : ι → Space), (F x - G i x) * T.Det k x * (starRingEnd ℂ) (T.E l x) ∂T.m ι‖ ^ 2
  by_cases h : ∀ i, ∃ j, k j = l i
  --> h : ∀ (i : ι), ∃ j, k j = l i
  · choose f hf using h
    --> f : ι → ι;  hf : ∀ (i : ι), k (f i) = l i
    have e1 (x) : T.Det l x = T.Det k x * (Matrix.of fun i j => if i = f j then (1:ℂ) else 0).det := by
      rw [Det, Det, ← Matrix.det_mul]; congr 1; ext i j; /-> i j : ι  ⊢ Matrix.of (fun i j => pw T.κ (l j) (x i)) i j = ((Matrix.of fun i j => pw T.κ (k j) (x i)) * Matrix.of fun i j => if i = f j then 1 else 0) i j -/ simp [Matrix.mul_apply, hf]
    have e2 : ∫ x, F x * T.Det k x * conj (T.Det l x) ∂T.m ι = 0 := by
      simp only [e1, map_mul, ← mul_assoc, integral_mul_const, h0, zero_mul]
    have e3 (x) : F x * T.Det k x * conj (T.Det l x) = ∑ π : Equiv.Perm ι, F (x ∘ π) * T.Det k (x ∘ π) * conj (T.E l (x ∘ π)) := by
      rw [Det.eq_1 T l, Matrix.det_apply', map_sum, Finset.mul_sum]
      --> ⊢ ∑ i, F x * T.Det k x * (starRingEnd ℂ) (↑↑(Equiv.Perm.sign i) * ∏ i_1, Matrix.of (fun i j => pw T.κ (l j) (x i)) (i i_1) i_1) = …
      congr! 1 with π
      --> π : Equiv.Perm ι;  a✝ : π ∈ Finset.univ
      --> ⊢ F x * T.Det k x * (starRingEnd ℂ) (↑↑(Equiv.Perm.sign π) * ∏ i, Matrix.of (fun i j => pw T.κ (l j) (x i)) (π i) i) = …
      simp [sF, Det_perm, E]; /-> ⊢ F x * T.Det k x * (↑↑(Equiv.Perm.sign π) * ∏ x_1, (starRingEnd ℂ) (pw T.κ (l x_1) (x (π x_1)))) = F x * (↑↑(Equiv.Perm.sign π) * T.Det k x) * ∏ x_1, (starRingEnd ℂ) (pw T.κ (l x_1) (x (π x_1))) -/ ring
    simp only [e3] at e2
    --> e2 : ∫ (x : ι → Space), ∑ π, F (x ∘ ⇑π) * T.Det k (x ∘ ⇑π) * (starRingEnd ℂ) (T.E l (x ∘ ⇑π)) ∂T.m ι = 0
    rw [integral_finset_sum _ fun _ _ => cint (by simp only [comp_def]; fun_prop)] at e2
    --> e2 : ∑ i, ∫ (a : ι → Space), F (a ∘ ⇑i) * T.Det k (a ∘ ⇑i) * (starRingEnd ℂ) (T.E l (a ∘ ⇑i)) ∂T.m ι = 0
    simp only [T.mp_equiv _ fun x => F x * T.Det k x * conj (T.E l x)] at e2
    --> e2 : ∑ x, ∫ (x : ι → Space), F x * T.Det k x * (starRingEnd ℂ) (T.E l x) ∂T.m ι = 0
    simp at e2
    --> e2 : ∫ (x : ι → Space), F x * T.Det k x * (starRingEnd ℂ) (T.E l x) ∂T.m ι = 0
    rw [e2]; simp; /-> ⊢ 0 ≤ ∑ i, ‖∫ (x : ι → Space), (F x - G i x) * T.Det k x * (starRingEnd ℂ) (T.E l x) ∂T.m ι‖ ^ 2 -/ positivity
  --> h : ¬∀ (i : ι), ∃ j, k j = l i
  · push Not at h; obtain ⟨i, hi⟩ := h
    --> i : ι;  hi : ∀ (j : ι), k j ≠ l i
    refine le_trans ?_ (Finset.single_le_sum (fun _ _ => by positivity) (Finset.mem_univ i))
    --> ⊢ ‖∫ (x : ι → Space), F x * T.Det k x * (starRingEnd ℂ) (T.E l x) ∂T.m ι‖ ^ 2 ≤ ‖∫ (x : ι → Space), (F x - G i x) * T.Det k x * (starRingEnd ℂ) (T.E l x) ∂T.m ι‖ ^ 2
    have e (x) : G i x * T.Det k x * conj (T.E l x) = ∑ π : Equiv.Perm ι, π.sign * (T.E (k ∘ π - l) x * G i x) := by
      rw [Det, ← Matrix.det_transpose, Matrix.det_apply', Finset.mul_sum, Finset.sum_mul]
      --> ⊢ ∑ i_1, G i x * (↑↑(Equiv.Perm.sign i_1) * ∏ i, (Matrix.of fun i j => pw T.κ (k j) (x i)).transpose (i_1 i) i) * (starRingEnd ℂ) (T.E l x) = …
      congr! 1 with π
      --> π : Equiv.Perm ι;  a✝ : π ∈ Finset.univ
      --> ⊢ G i x * (↑↑(Equiv.Perm.sign π) * ∏ i, … (π i) i) * (starRingEnd ℂ) (T.E l x) = …
      rw [← E_sub]; simp [E]; /-> ⊢ G i x * (↑↑(Equiv.Perm.sign π) * ∏ i, pw T.κ (k (π i)) (x i)) * ∏ x_1, (starRingEnd ℂ) (pw T.κ (l x_1) (x x_1)) = ↑↑(Equiv.Perm.sign π) * (((∏ i, pw T.κ (k (π i)) (x i)) * ∏ x_1, (starRingEnd ℂ) (pw T.κ (l x_1) (x x_1))) * G i x) -/ ring
    have : ∫ x, G i x * T.Det k x * conj (T.E l x) ∂T.m ι = 0 := by
      simp only [e]
      --> ⊢ ∫ (x : ι → Space), ∑ π, ↑↑(Equiv.Perm.sign π) * (T.E (k ∘ ⇑π - l) x * G i x) ∂T.m ι = 0
      rw [integral_finset_sum _ fun _ _ => cint]
      --> ⊢ ∑ i_1, ∫ (a : ι → Space), ↑↑(Equiv.Perm.sign i_1) * (T.E (k ∘ ⇑i_1 - l) a * G i a) ∂T.m ι = 0
      refine Finset.sum_eq_zero fun π _ => ?_
      --> π : Equiv.Perm ι;  x✝ : π ∈ Finset.univ
      --> ⊢ ∫ (a : ι → Space), ↑↑(Equiv.Perm.sign π) * (T.E (k ∘ ⇑π - l) a * G i a) ∂T.m ι = 0
      rw [integral_const_mul, T.indep (i := i) (by exact sub_ne_zero.2 (hi _)) (hG i).measurable (iG i), mul_zero]
    simp only [sub_mul]
    --> ⊢ … ≤ ‖∫ (x : ι → Space), F x * T.Det k x * (starRingEnd ℂ) (T.E l x) - G i x * T.Det k x * (starRingEnd ℂ) (T.E l x) ∂T.m ι‖ ^ 2
    rw [integral_sub cint cint, this, sub_zero]

lemma charged {f : (ι → Space) → ℂ} (hc : Continuous f) (hp : T.Per f) {q} (hq : q ≠ 0)
    (h : ∀ x t, f (fun i => x i + t) = f x * pw T.κ q t) : ∫ x, f x ∂T.m ι = 0 := by
  have := congrArg (fun g => ∫ t, g t ∂T.σ) (funext (T.shift hc hp))
  --> this : ∫ (t : Space), (fun x => ∫ (x_1 : ι → Space), f fun i => x_1 i + x ∂T.m ι) t ∂T.σ = ∫ (t : Space), (fun x => ∫ (x : ι → Space), f x ∂T.m ι) t ∂T.σ
  simpa [h, integral_mul_const, integral_const_mul, T.orth q hq] using this.symm

/-- A periodic, translation-invariant probability density. -/
structure Dens (p : (ι → Space) → ℝ) : Prop where
  cont : Continuous p
  per : T.Per p
  inv : ∀ x t, p (fun i => x i + t) = p x
  one : ∫ x, p x ∂T.m ι = 1

variable {T} {p : (ι → Space) → ℝ}
lemma Dens.coeff (h : T.Dens p) {k : ι → Z3} (hk : ∑ i, k i ≠ 0) : ∫ x, p x * conj (T.E k x) ∂T.m ι = 0 := by
  have := h.cont
  --> this : Continuous p
  refine T.charged (by fun_prop) (fun x y e => by simp only [h.per x y e, E, e]) (neg_ne_zero.2 hk) fun x t => ?_
  --> x : ι → Space;  t : Space
  --> ⊢ ↑(p fun i => x i + t) * (starRingEnd ℂ) (T.E k fun i => x i + t) = ↑(p x) * (starRingEnd ℂ) (T.E k x) * pw T.κ (-∑ i, k i) t
  simp [h.inv, E_shift, pw_neg, mul_assoc]

lemma Dens.single (h : T.Dens p) (i : ι) {g : Space → ℝ} (hm : Measurable g) (hg : MemLp g 2 T.σ) :
    ∫ x, p x * g (x i) ∂T.m ι = ∫ y, g y ∂T.σ := by
  have mp := measurePreserving_eval (fun _ : ι => T.σ) i
  --> mp : MeasurePreserving (eval i) (Measure.pi fun x => T.σ) T.σ
  have := T.parseval (f := fun x => p x) (g := fun x => g (x i)) (Complex.continuous_ofReal.comp h.cont) (fun x y e => by simp only [h.per x y e])
    (hg.comp_measurePreserving mp).ofReal
  --> this : HasSum (fun k => (∫ (x : ι → Space), ↑(p x) * (starRingEnd ℂ) (T.E k x) ∂T.m ι) * ∫ (x : ι → Space), T.E k x * ↑(g (x i)) ∂T.m ι) (∫ (x : ι → Space), ↑(p x) * ↑(g (x i)) ∂T.m ι)
  have := this.unique (hasSum_single 0 fun k hk => ?_)
  --> this : ∫ (x : ι → Space), ↑(p x) * ↑(g (x i)) ∂T.m ι = (∫ (x : ι → Space), ↑(p x) * (starRingEnd ℂ) (T.E 0 x) ∂T.m ι) * ∫ (x : ι → Space), T.E 0 x * ↑(g (x i)) ∂T.m ι
  · simp [E] at this; norm_cast at this
    --> this : ∫ (x : ι → Space), p x * g (x i) ∂T.m ι = (∫ (x : ι → Space), p x ∂T.m ι) * ∫ (x : ι → Space), g (x i) ∂T.m ι
    rw [this, h.one, one_mul]; /-> ⊢ ∫ (x : ι → Space), g (x i) ∂T.m ι = ∫ (y : Space), g y ∂T.σ -/ exact integral_comp_eval hg.1
  --> k : ι → Z3;  hk : k ≠ 0
  --> ⊢ (∫ (x : ι → Space), ↑(p x) * (starRingEnd ℂ) (T.E k x) ∂T.m ι) * ∫ (x : ι → Space), T.E k x * ↑(g (x i)) ∂T.m ι = 0
  by_cases e : ∃ j ≠ i, k j ≠ 0
  --> e : ∃ j, j ≠ i ∧ k j ≠ 0
  · obtain ⟨j, h1, h2⟩ := e
    --> j : ι;  h1 : j ≠ i;  h2 : k j ≠ 0
    rw [T.indep h2 (by fun_prop) (by simp [h1.symm]), mul_zero]
  --> e : ¬∃ j, j ≠ i ∧ k j ≠ 0
  · push Not at e
    --> e : ∀ (j : ι), j ≠ i → k j = 0
    rw [h.coeff, zero_mul]
    --> ⊢ ∑ i, k i ≠ 0
    rw [Fintype.sum_eq_single i e]
    --> ⊢ k i ≠ 0
    contrapose! hk; funext j; /-> hk : k i = 0;  j : ι  ⊢ k j = 0 j -/ by_cases j = i <;> simp [*]

lemma mp_pair {i j : ι} (h : i ≠ j) : MeasurePreserving (fun x : ι → Space => (x i, x j)) (T.m ι) (T.σ.prod T.σ) := by
  refine ⟨by fun_prop, ?_⟩
  --> ⊢ Measure.map (fun x => (x i, x j)) (T.m ι) = T.σ.prod T.σ
  rw [← (T.mp_update j).map_eq, Measure.map_map (by fun_prop) (by fun_prop),
    ← ((measurePreserving_eval (fun _ : ι => T.σ) i).prod (.id T.σ)).map_eq]
  --> ⊢ Measure.map ((fun x => (x i, x j)) ∘ fun p => update p.1 j p.2) ((T.m ι).prod T.σ) = Measure.map (Prod.map (eval i) id) ((Measure.pi fun x => T.σ).prod T.σ)
  congr 1; funext x; /-> x : (ι → Space) × Space  ⊢ ((fun x => (x i, x j)) ∘ fun p => update p.1 j p.2) x = Prod.map (eval i) id x -/ simp [h, Prod.map]

variable (T) in
def Dq (f : Space → ℝ) (q : Z3) : ℝ := ∫ z, f (z.1-z.2) * Real.cos ⟪vec T.κ q, z.1-z.2⟫ ∂T.σ.prod T.σ

lemma Dens.pair (h : T.Dens p) {i j : ι} (hij : i ≠ j) {f : Space → ℝ} (hm : Measurable f) (he : ∀ x y, f (x-y) = f (y-x))
    (hf : MemLp (fun z : Space × Space => f (z.1-z.2)) 2 (T.σ.prod T.σ)) :
    HasSum (fun q => (∫ x, p x * Real.cos ⟪vec T.κ q, x i - x j⟫ ∂T.m ι) * T.Dq f q) (∫ x, p x * f (x i - x j) ∂T.m ι) := by
  have mp := mp_pair (T := T) hij
  --> mp : MeasurePreserving (fun x => (x i, x j)) (T.m ι) (T.σ.prod T.σ)
  have hc := h.cont
  --> hc : Continuous p
  have H := T.parseval (f := fun x => p x) (g := fun x => f (x i - x j)) (by fun_prop) (fun x y e => by simp only [h.per x y e])
    (hf.comp_measurePreserving mp).ofReal
  --> H : HasSum (fun k => (∫ (x : ι → Space), ↑(p x) * (starRingEnd ℂ) (T.E k x) ∂T.m ι) * ∫ (x : ι → Space), T.E k x * ↑(f (x i - x j)) ∂T.m ι) (∫ (x : ι → Space), ↑(p x) * ↑(f (x i - x j)) ∂T.m ι)
  let e (q : Z3) : ι → Z3 := Pi.single i q - Pi.single j q
  have inj : Injective e := fun a b h => by simpa [e, hij] using congrFun h i
  have e1 (q x) : T.E (e q) x = ei ⟪vec T.κ q, x i - x j⟫ := by
    rw [E, Fintype.prod_eq_mul i j hij (by simp +contextual [e])]
    --> ⊢ pw T.κ (e q i) (x i) * pw T.κ (e q j) (x j) = ei ⟪(vec T.κ) q, x i - x j⟫
    simp [e, hij, hij.symm, pw, inner_sub_right, ei_sub, ei_neg]
  rw [← inj.hasSum_iff] at H
  --> H : HasSum (… ∘ e) …
  · convert Complex.hasSum_re H using 1
    --> ⊢ … = fun x => (((fun k => (∫ (x : ι → Space), ↑(p x) * (starRingEnd ℂ) (T.E k x) ∂T.m ι) * ∫ (x : ι → Space), T.E k x * ↑(f (x i - x j)) ∂T.m ι) ∘ e) x).re
    · ext q
      --> q : Z3
      --> ⊢ (∫ (x : ι → Space), p x * Real.cos ⟪(vec T.κ) q, x i - x j⟫ ∂T.m ι) * T.Dq f q = (((fun k => (∫ (x : ι → Space), ↑(p x) * (starRingEnd ℂ) (T.E k x) ∂T.m ι) * ∫ (x : ι → Space), T.E k x * ↑(f (x i - x j)) ∂T.m ι) ∘ e) q).re
      have e2 : ∫ x, ei ⟪vec T.κ q, x i - x j⟫ * f (x i - x j) ∂T.m ι = ∫ z, ei ⟪vec T.κ q, z.1-z.2⟫ * f (z.1-z.2) ∂T.σ.prod T.σ := by
        rw [← mp.map_eq, integral_map (by fun_prop) (Measurable.aestronglyMeasurable (by fun_prop))]
      have e3 : ∫ z, ei ⟪vec T.κ q, z.1-z.2⟫ * f (z.1-z.2) ∂T.σ.prod T.σ = T.Dq f q := by
        refine (Complex.conj_eq_iff_re.1 ?_).symm.trans ?_
        --> ⊢ (starRingEnd ℂ) (∫ (z : Space × Space), … ∂T.σ.prod T.σ) = ∫ (z : Space × Space), ei ⟪(vec T.κ) q, z.1 - z.2⟫ * ↑(f (z.1 - z.2)) ∂T.σ.prod T.σ
        · rw [← integral_conj, ← integral_prod_swap]
          --> ⊢ ∫ (z : Space × Space), (starRingEnd ℂ) (ei ⟪(vec T.κ) q, z.swap.1 - z.swap.2⟫ * ↑(f (z.swap.1 - z.swap.2))) ∂T.σ.prod T.σ = …
          congr 1; ext z; /-> z : Space × Space  ⊢ (starRingEnd ℂ) (ei ⟪(vec T.κ) q, z.swap.1 - z.swap.2⟫ * ↑(f (z.swap.1 - z.swap.2))) = ei ⟪(vec T.κ) q, z.1 - z.2⟫ * ↑(f (z.1 - z.2)) -/ simp [← ei_neg, inner_sub_right, he z.1]
        --> ⊢ ↑(∫ (z : Space × Space), ei ⟪(vec T.κ) q, z.1 - z.2⟫ * ↑(f (z.1 - z.2)) ∂T.σ.prod T.σ).re = ↑(T.Dq f q)
        · rw [re_int (by exact (hf.integrable one_le_two).ofReal.bdd_mul (c := 1) (by fun_prop) (by simp))]; /-> ⊢ ↑(∫ (x : Space × Space), (ei ⟪(vec T.κ) q, x.1 - x.2⟫ * ↑(f (x.1 - x.2))).re ∂T.σ.prod T.σ) = ↑(T.Dq f q) -/ simp [Dq, mul_comm]
      simp only [comp, e1, e2, e3, Complex.re_mul_ofReal]
      --> ⊢ … = (∫ (x : ι → Space), ↑(p x) * (starRingEnd ℂ) (ei ⟪(vec T.κ) q, x i - x j⟫) ∂T.m ι).re * T.Dq f q
      rw [re_int cint]; /-> ⊢ … = (∫ (x : ι → Space), (↑(p x) * …).re ∂T.m ι) * T.Dq f q -/ simp
    --> ⊢ ∫ (x : ι → Space), p x * f (x i - x j) ∂T.m ι = (∫ (x : ι → Space), ↑(p x) * ↑(f (x i - x j)) ∂T.m ι).re
    · norm_cast
  --> ⊢ ∀ x ∉ range e, (∫ (x_1 : ι → Space), ↑(p x_1) * (starRingEnd ℂ) (T.E x x_1) ∂T.m ι) * ∫ (x_1 : ι → Space), T.E x x_1 * ↑(f (x_1 i - x_1 j)) ∂T.m ι = 0
  intro k hk
  --> k : ι → Z3;  hk : k ∉ range e
  --> ⊢ (∫ (x : ι → Space), ↑(p x) * (starRingEnd ℂ) (T.E k x) ∂T.m ι) * ∫ (x : ι → Space), T.E k x * ↑(f (x i - x j)) ∂T.m ι = 0
  by_cases c : ∃ l, (l ≠ i ∧ l ≠ j) ∧ k l ≠ 0
  --> c : ∃ l, (l ≠ i ∧ l ≠ j) ∧ k l ≠ 0
  · obtain ⟨l, h1, h2⟩ := c
    --> l : ι;  h1 : l ≠ i ∧ l ≠ j;  h2 : k l ≠ 0
    rw [T.indep h2 (by fun_prop) (by simp [h1.1.symm, h1.2.symm]), mul_zero]
  --> c : ¬∃ l, (l ≠ i ∧ l ≠ j) ∧ k l ≠ 0
  · push Not at c
    --> c : ∀ (l : ι), l ≠ i ∧ l ≠ j → k l = 0
    rw [h.coeff, zero_mul]
    --> ⊢ ∑ i, k i ≠ 0
    rw [Fintype.sum_eq_add i j hij c]
    --> ⊢ k i + k j ≠ 0
    contrapose! hk
    --> hk : k i + k j = 0  ⊢ k ∈ range e
    refine ⟨k i, funext fun l => ?_⟩
    --> l : ι  ⊢ e (k i) l = k l
    by_cases h1 : l = i
    --> h1 : l = i
    · simp [e, h1, hij]
    --> h1 : ¬l = i
    by_cases h2 : l = j
    --> h2 : l = j
    · simp [e, h2, hij.symm, neg_eq_of_add_eq_zero_right hk]
    --> h2 : ¬l = j
    · simp [e, h1, h2, c]
end Tor
end

-- Mom
noncomputable section
open MeasureTheory Matrix Mat
open scoped ComplexOrder ComplexConjugate ComplexInnerProductSpace

namespace Tor
variable (T : Tor) {K : Finset Z3} {ι : Type} [Fintype ι] [DecidableEq ι]
def ev (c : Ten K ι) (x : ι → Space) : ℂ := ∑ k : ι → K, T.E (fun i => k i) x * c k
@[fun_prop] lemma ev_cont {α} [TopologicalSpace α] {c : α → Ten K ι} {x : α → ι → Space} (hc : Continuous c) (hx : Continuous x) :
    Continuous fun a => T.ev (c a) (x a) := by unfold ev; /-> ⊢ Continuous fun a => ∑ k, T.E (fun i => ↑(k i)) (x a) * (c a).ofLp k -/ fun_prop
lemma ev_add (u v : Ten K ι) (x) : T.ev (u + v) x = T.ev u x + T.ev v x := by simp [ev, mul_add, Finset.sum_add_distrib]
lemma ev_smul (a : ℂ) (v : Ten K ι) (x) : T.ev (a • v) x = a * T.ev v x := by simp [ev, Finset.mul_sum, mul_left_comm]
lemma ev_inner (u v : Ten K ι) : ∫ x, conj (T.ev u x) * T.ev v x ∂T.m ι = ⟪u, v⟫ := by
  have (x : ι → Space) : conj (T.ev u x) * T.ev v x = ∑ p : (ι → K) × (ι → K), T.E ((fun i => (p.2 i).1) - fun i => (p.1 i).1) x * (v p.2 * conj (u p.1)) := by
    simp only [ev, map_sum, Finset.sum_mul_sum, Fintype.sum_prod_type, ← E_sub, map_mul]
    --> ⊢ ∑ i, ∑ j, (starRingEnd ℂ) (T.E (fun i_1 => ↑(i i_1)) x) * (starRingEnd ℂ) (u.ofLp i) * (T.E (fun i => ↑(j i)) x * v.ofLp j) = ∑ x_1, ∑ x_2, T.E (fun i => ↑(x_2 i)) x * (starRingEnd ℂ) (T.E (fun i => ↑(x_1 i)) x) * (v.ofLp x_2 * (starRingEnd ℂ) (u.ofLp x_1))
    congr! 2; /-> x✝¹ : ι → ↥K;  a✝¹ : x✝¹ ∈ Finset.univ;  x✝ : ι → ↥K;  a✝ : x✝ ∈ Finset.univ  ⊢ (starRingEnd ℂ) (T.E (fun i => ↑(x✝¹ i)) x) * (starRingEnd ℂ) (u.ofLp x✝¹) * (T.E (fun i => ↑(x✝ i)) x * v.ofLp x✝) = T.E (fun i => ↑(x✝ i)) x * (starRingEnd ℂ) (T.E (fun i => ↑(x✝¹ i)) x) * (v.ofLp x✝ * (starRingEnd ℂ) (u.ofLp x✝¹)) -/ ring
  simp only [this]
  --> ⊢ ∫ (x : ι → Space), ∑ x_1, T.E ((fun i => ↑(x_1.2 i)) - fun i => ↑(x_1.1 i)) x * (v.ofLp x_1.2 * (starRingEnd ℂ) (u.ofLp x_1.1)) ∂T.m ι = ⟪u, v⟫
  rw [integral_finset_sum _ fun _ _ => cint]
  --> ⊢ ∑ i, ∫ (a : ι → Space), T.E ((fun i_1 => ↑(i.2 i_1)) - fun i_1 => ↑(i.1 i_1)) a * (v.ofLp i.2 * (starRingEnd ℂ) (u.ofLp i.1)) ∂T.m ι = ⟪u, v⟫
  have (k l : ι → K) : (fun i => (k i).1) = (fun i => (l i).1) ↔ k = l := by rw [funext_iff, funext_iff]; /-> ⊢ (∀ (x : ι), ↑(k x) = ↑(l x)) ↔ ∀ (x : ι), k x = l x -/ simp only [Subtype.val_inj]
  simp [integral_mul_const, E_int, sub_eq_zero, this, Fintype.sum_prod_type, PiLp.inner_apply]
lemma ev_norm (v : Ten K ι) : ∫ x, ‖T.ev v x‖^2 ∂T.m ι = ‖v‖^2 := by
  have := T.ev_inner v v
  --> this : ∫ (x : ι → Space), (starRingEnd ℂ) (T.ev v x) * T.ev v x ∂T.m ι = ⟪v, v⟫
  simp [Complex.conj_mul'] at this; /-> this : ∫ (x : ι → Space), ↑‖T.ev v x‖ ^ 2 ∂T.m ι = ↑‖v‖ ^ 2 -/ exact_mod_cast this
end Tor

def sh (K : Finset Z3) (q : Z3) (g : Z3 → ℝ) : Matrix K K ℂ := of fun k l => if k.1 = l.1 + q then (g l : ℂ) else 0
def dg (K : Finset Z3) (g : Z3 → ℝ) : Matrix K K ℂ := diagonal fun k => (g k : ℂ)
section
variable {K : Finset Z3} {ι : Type} [Fintype ι] [DecidableEq ι]
lemma sum_pick (a : Z3) (f : Z3 → ℂ) : ∑ k : K, (if k.1 = a then f k else 0) = if a ∈ K then f a else 0 := by
  rw [Finset.sum_coe_sort K fun k => if k = a then f k else 0]; /-> ⊢ (∑ i ∈ K, if i = a then f i else 0) = if a ∈ K then f a else 0 -/ simp
lemma dg_sh (g) : dg K g = sh K 0 g := by
  ext k l; /-> k l : ↥K  ⊢ dg K g k l = sh K 0 g k l -/ by_cases h : k = l <;> simp [dg, sh, h]
lemma mul_sh (f : Z3 → ℂ) (q g) (l : K) : ∑ m : K, f m * sh K q g m l = if l.1+q ∈ K then f (l+q) * g l else 0 := by
  simp only [sh, of_apply, mul_ite, mul_zero]; /-> ⊢ (∑ m, if ↑m = ↑l + q then f ↑m * ↑(g ↑l) else 0) = if ↑l + q ∈ K then f (↑l + q) * ↑(g ↑l) else 0 -/ exact sum_pick _ fun k => f k * g l
lemma sh_mul {q r g h} (H : ∀ l ∈ K, g (l+r) * h l ≠ 0 → l+r ∈ K) : sh K q g * sh K r h = sh K (r+q) fun l => g (l+r) * h l := by
  ext k l
  --> k l : ↥K  ⊢ (sh K q g * sh K r h) k l = sh K (r + q) (fun l => g (l + r) * h l) k l
  refine (mul_sh (fun m => if k.1 = m + q then (g m : ℂ) else 0) r h l).trans ?_
  --> ⊢ (if ↑l + r ∈ K then (if ↑k = ↑l + r + q then ↑(g (↑l + r)) else 0) * ↑(h ↑l) else 0) = …
  by_cases c : l.1+r ∈ K
  --> c : ↑l + r ∈ K
  · simp [c, sh, add_assoc]
  --> c : ↑l + r ∉ K
  · simp only [c, sh, of_apply, not_imp_comm.1 (H l l.2) c]; /-> ⊢ (if False then … else 0) = if ↑k = ↑l + (r + q) then ↑0 else 0 -/ simp
lemma dg_mul (q g h) : dg K g * sh K q h = sh K q fun l => g (l+q) * h l := by
  ext k l; /-> k l : ↥K  ⊢ (dg K g * sh K q h) k l = sh K q (fun l => g (l + q) * h l) k l -/ simp +contextual [dg, sh]
lemma mul_dg (q g h) : sh K q h * dg K g = sh K q fun l => h l * g l := by
  ext k l; /-> k l : ↥K  ⊢ (sh K q h * dg K g) k l = sh K q (fun l => h l * g l) k l -/ simp [dg, sh]
lemma sh_sub (q g h) : sh K q g - sh K q h = sh K q (g - h) := by
  ext k l; simp [sh]; /-> k l : ↥K  ⊢ ((if ↑k = ↑l + q then ↑(g ↑l) else 0) - if ↑k = ↑l + q then ↑(h ↑l) else 0) = if ↑k = ↑l + q then ↑(g ↑l) - ↑(h ↑l) else 0 -/ split_ifs <;> simp
lemma dg_compl (g) : 1 - dg K g = dg K fun k => 1 - g k := by simp [dg, ← diagonal_sub]
lemma sh_adj (q) : (sh K q 1)ᴴ = sh K (-q) 1 := by
  ext k l; /-> k l : ↥K  ⊢ (sh K q 1)ᴴ k l = sh K (-q) 1 k l -/ simp [sh, eq_add_neg_iff_add_eq, eq_comm (a := l.1)]

lemma dG_at (A : Matrix K K ℂ) (c : Ten K ι) (k) : dG A c k = ∑ l, (∑ i, tp (Pi.mulSingle i A) k l) * c l := by
  simp only [dG_apply, dGm, LinearMap.coe_mk, AddHom.coe_mk, mulVec, dotProduct, Matrix.sum_apply]
def Supp (S : Z3 → Prop) (c : Ten K ι) : Prop := ∀ k, c k ≠ 0 → ∀ i, S (k i)
lemma supp_nsl {S : Z3 → Prop} {V : Matrix K ι ℂ} (h : ∀ (k : K) j, ¬S k → V k j = 0) : Supp S (nsl V) := by
  intro k hk i; contrapose! hk
  --> k : ι → ↥K;  i : ι;  hk : ¬S ↑(k i)  ⊢ (nsl V).ofLp k = 0
  simp [nsl, sl, det_eq_zero_of_row_eq_zero (A := V.submatrix k id) i fun j => h _ _ hk]
lemma Supp.shift {S S' : Z3 → Prop} {c : Ten K ι} (h : Supp S c) {q} (H : ∀ l, S l → S' l ∧ S' (l+q)) : Supp S' (dG (sh K q 1) c) := by
  intro k hk j
  --> k : ι → ↥K;  hk : ((dG (sh K q 1)) c).ofLp k ≠ 0;  j : ι  ⊢ S' ↑(k j)
  rw [dG_at] at hk
  --> hk : ∑ l, (∑ i, tp (Pi.mulSingle i (sh K q 1)) k l) * c.ofLp l ≠ 0
  obtain ⟨l, -, hl⟩ := Finset.exists_ne_zero_of_sum_ne_zero hk
  --> l : ι → ↥K;  hl : (∑ i, tp (Pi.mulSingle i (sh K q 1)) k l) * c.ofLp l ≠ 0
  obtain ⟨i, -, hi⟩ := Finset.exists_ne_zero_of_sum_ne_zero (left_ne_zero_of_mul hl)
  --> i : ι;  hi : tp (Pi.mulSingle i (sh K q 1)) k l ≠ 0
  have h1 := H _ (h l (right_ne_zero_of_mul hl) j)
  --> h1 : S' ↑(l j) ∧ S' (↑(l j) + q)
  have h2 := Finset.prod_ne_zero_iff.1 hi j (Finset.mem_univ j)
  --> h2 : Pi.mulSingle i (sh K q 1) j (k j) (l j) ≠ 0
  by_cases e : j = i
  --> e : j = i
  · subst e; simp [sh] at h2; rw [h2]; /-> hi : tp (Pi.mulSingle j (sh K q 1)) k l ≠ 0;  h2 : ↑(k j) = ↑(l j) + q  ⊢ S' (↑(l j) + q) -/ exact h1.2
  --> e : ¬j = i
  · simp [e, Matrix.one_apply] at h2; rw [h2]; /-> h2 : k j = l j  ⊢ S' ↑(l j) -/ exact h1.1
lemma Supp.rho {S : Z3 → Prop} {c : Ten K ι} (h : Supp S c) {q} (H : ∀ l, S l → l+q ∈ K) (T : Tor) (x) :
    T.ev (dG (sh K q 1) c) x = T.rho q x * T.ev c x := by
  simp only [Tor.ev, dG_at, Finset.mul_sum]
  --> ⊢ ∑ x_1, ∑ i, T.E (fun i => ↑(x_1 i)) x * ((∑ i_1, tp (Pi.mulSingle i_1 (sh K q 1)) x_1 i) * c.ofLp i) = ∑ i, T.rho q x * (T.E (fun i_1 => ↑(i i_1)) x * c.ofLp i)
  rw [Finset.sum_comm]; congr! 1 with l
  --> l : ι → ↥K;  a✝ : l ∈ Finset.univ
  --> ⊢ ∑ x_1, T.E (fun i => ↑(x_1 i)) x * ((∑ i, tp (Pi.mulSingle i (sh K q 1)) x_1 l) * c.ofLp l) = T.rho q x * (T.E (fun i => ↑(l i)) x * c.ofLp l)
  by_cases hl : c l = 0
  --> hl : c.ofLp l = 0
  · simp [hl]
  --> hl : ¬c.ofLp l = 0
  simp only [← mul_assoc]; rw [← Finset.sum_mul]; congr 1
  --> ⊢ ∑ i, T.E (fun i_1 => ↑(i i_1)) x * ∑ i_1, tp (Pi.mulSingle i_1 (sh K q 1)) i l = T.rho q x * T.E (fun i => ↑(l i)) x
  simp only [Finset.mul_sum]; rw [Finset.sum_comm, Tor.rho, Finset.sum_mul]; congr! 1 with i
  --> i : ι;  a✝ : i ∈ Finset.univ
  --> ⊢ ∑ x_1, T.E (fun i => ↑(x_1 i)) x * tp (Pi.mulSingle i (sh K q 1)) x_1 l = pw T.κ q (x i) * T.E (fun i => ↑(l i)) x
  simp only [Tor.E, tp, of_apply, ← Finset.prod_mul_distrib]
  --> ⊢ ∑ x_1, ∏ x_2, pw T.κ (↑(x_1 x_2)) (x x_2) * Pi.mulSingle i (sh K q 1) x_2 (x_1 x_2) (l x_2) = pw T.κ q (x i) * ∏ x_1, pw T.κ (↑(l x_1)) (x x_1)
  rw [← Fintype.prod_sum fun j (k : K) => pw T.κ k (x j) * (Pi.mulSingle i (sh K q 1) : ι → Matrix K K ℂ) j k (l j),
    ← Fintype.prod_ite_eq' i fun j => pw T.κ q (x j), ← Finset.prod_mul_distrib]
  --> ⊢ ∏ i_1, ∑ j, pw T.κ (↑j) (x i_1) * Pi.mulSingle i (sh K q 1) i_1 j (l i_1) = ∏ x_1, (if x_1 = i then pw T.κ q (x x_1) else 1) * pw T.κ (↑(l x_1)) (x x_1)
  congr! 1 with j
  --> j : ι;  a✝ : j ∈ Finset.univ
  --> ⊢ ∑ j_1, pw T.κ (↑j_1) (x j) * Pi.mulSingle i (sh K q 1) j j_1 (l j) = (if j = i then pw T.κ q (x j) else 1) * pw T.κ (↑(l j)) (x j)
  split_ifs with e
  --> e : j = i
  --> ⊢ ∑ j_1, pw T.κ (↑j_1) (x j) * Pi.mulSingle i (sh K q 1) j j_1 (l j) = pw T.κ q (x j) * pw T.κ (↑(l j)) (x j)
  · rw [e, Pi.mulSingle_eq_same, mul_sh (pw T.κ · (x i)), if_pos (H _ (h l hl i)), pw_add]; /-> ⊢ pw T.κ (↑(l i)) (x i) * pw T.κ q (x i) * ↑(1 ↑(l i)) = pw T.κ q (x i) * pw T.κ (↑(l i)) (x i) -/ simp [mul_comm]
  --> e : ¬j = i
  --> ⊢ ∑ j_1, pw T.κ (↑j_1) (x j) * Pi.mulSingle i (sh K q 1) j j_1 (l j) = 1 * pw T.κ (↑(l j)) (x j)
  · simp [e, Matrix.one_apply]
lemma dG_dg (g : Z3 → ℝ) (c : Ten K ι) (k) : dG (dg K g) c k = (∑ i, g (k i) : ℝ) * c k := by
  rw [dG_at, Fintype.sum_eq_single k]
  --> ⊢ (∑ i, tp (Pi.mulSingle i (dg K g)) k k) * c.ofLp k = ↑(∑ i, g ↑(k i)) * c.ofLp k
  · simp [tp_single, dg]
  --> ⊢ ∀ (x : ι → ↥K), x ≠ k → (∑ i, tp (Pi.mulSingle i (dg K g)) k x) * c.ofLp x = 0
  · intro l h
    --> l : ι → ↥K;  h : l ≠ k  ⊢ (∑ i, tp (Pi.mulSingle i (dg K g)) k l) * c.ofLp l = 0
    obtain ⟨j, hj⟩ := Function.ne_iff.1 h.symm
    --> j : ι;  hj : k j ≠ l j
    rw [Finset.sum_eq_zero, zero_mul]
    --> ⊢ ∀ x ∈ Finset.univ, tp (Pi.mulSingle x (dg K g)) k l = 0
    refine fun i _ => Finset.prod_eq_zero (Finset.mem_univ j) ?_
    --> i : ι;  x✝ : i ∈ Finset.univ  ⊢ Pi.mulSingle i (dg K g) j (k j) (l j) = 0
    rw [Pi.mulSingle_apply]; /-> ⊢ (if j = i then dg K g else 1) (k j) (l j) = 0 -/ split_ifs <;> simp [dg, hj]
end

def nr (η : ℝ) (q : Z3) : ℝ := ‖vec η q‖
@[simp] lemma nr_zero (η) : nr η 0 = 0 := by simp [nr]
@[simp] lemma nr_neg (η q) : nr η (-q) = nr η q := by simp [nr]
lemma nr_nonneg (η q) : 0 ≤ nr η q := norm_nonneg _
lemma nr_add (η p q) : nr η (p+q) ≤ nr η p + nr η q := by simp [nr, norm_add_le]
lemma nr_sub (η p q) : nr η (p-q) ≤ nr η p + nr η q := by simp [nr, norm_sub_le]
lemma nr_le (η p q) : nr η p ≤ nr η q + nr η (p-q) := by simpa using nr_add η q (p-q)

/-- A Fermi sea `F`, inside a large set `K` of momenta. -/
structure Sea (η : ℝ) where
  F : Finset Z3
  K : Finset Z3
  hF : ∀ k ∈ F, nr η k ≤ 2
  hK : ∀ k, nr η k ≤ 100 → k ∈ K

namespace Sea
variable {η : ℝ} (S : Sea η) (T : Tor)
lemma sub : S.F ⊆ S.K := fun k h => S.hK k (by linarith [S.hF k h])
lemma addK {k q} (h : nr η k + nr η q ≤ 100) : k + q ∈ S.K := S.hK _ ((nr_add ..).trans h)
lemma addF {k q} (h : k ∈ S.F) (hq : nr η q ≤ 40) : k + q ∈ S.K := S.addK (by linarith [S.hF k h])
def n (k : Z3) : ℝ := if k ∈ S.F then 1 else 0
lemma n0 (k) : 0 ≤ S.n k := by unfold n; /-> ⊢ 0 ≤ if k ∈ S.F then 1 else 0 -/ positivity
lemma n1 (k) : 0 ≤ 1 - S.n k := by unfold n; /-> ⊢ 0 ≤ 1 - if k ∈ S.F then 1 else 0 -/ split_ifs <;> simp
lemma sum_n (f : Z3 → ℝ) : ∑ k : S.K, S.n k * f k = ∑ k ∈ S.F, f k := by
  rw [Finset.sum_coe_sort S.K fun k => S.n k * f k]; /-> ⊢ ∑ i ∈ S.K, S.n i * f i = ∑ k ∈ S.F, f k -/ simp [n, Finset.inter_eq_right.2 S.sub]
def P : Matrix S.K S.K ℂ := dg S.K S.n
lemma pj : Pj S.P := by constructor <;> simp +contextual [P, dg, n, apply_ite]
def inc : Matrix S.K S.F ℂ := of fun k h => if k = ⟨h, S.sub h.2⟩ then 1 else 0
lemma mul_inc (A : Matrix S.K S.K ℂ) (k h) : (A * S.inc) k h = A k ⟨h, S.sub h.2⟩ := by simp [inc, Matrix.mul_apply]
lemma inc_inc : S.inc * S.incᵀ = S.P := by
  ext k l
  --> k l : ↥S.K  ⊢ (S.inc * S.incᵀ) k l = S.P k l
  simp only [Matrix.mul_apply, inc, transpose_apply, of_apply, Subtype.ext_iff, eq_comm (a := l.1), mul_ite, mul_one, mul_zero]
  --> ⊢ (∑ j, if ↑j = ↑l then if ↑k = ↑j then 1 else 0 else 0) = S.P k l
  rw [sum_pick _ fun m => if k.1 = m then 1 else 0]
  --> ⊢ (if ↑l ∈ S.F then if ↑k = ↑l then 1 else 0 else 0) = S.P k l
  by_cases h : k = l <;> simp [P, dg, n, h, apply_ite Complex.ofReal]
lemma P_inc : S.P * S.inc = S.inc := by ext k h; rw [mul_inc]; /-> k : ↥S.K;  h : ↥S.F  ⊢ S.P k ⟨↑h, ⋯⟩ = S.inc k h -/ simp +contextual [P, dg, inc, diagonal_apply, n]
lemma sl_ne {V : Matrix S.K S.F ℂ} (h : S.P * V = S.inc) : sl V ≠ 0 := fun e => by
  --> ⊢ False
  have : V.submatrix (fun h : S.F => ⟨h, S.sub h.2⟩) id = 1 := by
    ext i j; /-> i j : ↥S.F  ⊢ V.submatrix (fun h => ⟨↑h, ⋯⟩) id i j = 1 i j -/ simpa [P, dg, n, inc, Matrix.one_apply] using congrFun₂ h ⟨i, S.sub i.2⟩ j
  simpa [sl, this] using congrArg (fun c : Ten S.K S.F => c fun h => ⟨h, S.sub h.2⟩) e
def c : Ten S.K S.F := nsl S.inc
lemma qf : QF S.P S.c := qf_nsl S.pj S.inc_inc S.P_inc (S.sl_ne S.P_inc)
lemma supp : Supp (nr η · ≤ 2) S.c := supp_nsl fun k j h => if_neg (by rintro rfl; /-> h : ¬nr η ↑⟨↑j, ⋯⟩ ≤ 2  ⊢ False -/ exact h (S.hF _ j.2))
lemma ev_c (x) : T.ev S.c x = (‖sl S.inc‖⁻¹ : ℝ) * T.Det (fun h : S.F => h) x := by
  rw [c, nsl, ← Complex.coe_smul, T.ev_smul]
  --> ⊢ ↑‖sl S.inc‖⁻¹ * T.ev (sl S.inc) x = ↑‖sl S.inc‖⁻¹ * T.Det (fun h => ↑h) x
  refine (congrArg _ ((sl_pair S.inc (of fun i k => pw T.κ k (x i))).trans (congrArg det ?_)))
  --> ⊢ (of fun i k => pw T.κ (↑k) (x i)) * S.inc = of fun i j => pw T.κ ((fun h => ↑h) j) (x i)
  ext; /-> i✝ j✝ : ↥S.F  ⊢ ((of fun i k => pw T.κ (↑k) (x i)) * S.inc) i✝ j✝ = of (fun i j => pw T.κ ((fun h => ↑h) j) (x i)) i✝ j✝ -/ simp [inc, Matrix.mul_apply]

def μ : Measure (S.F → Space) := (T.m S.F).withDensity fun x => .ofReal (‖T.ev S.c x‖^2)
lemma int_μ {E} [NormedAddCommGroup E] [NormedSpace ℝ E] (f : _ → E) : ∫ x, f x ∂S.μ T = ∫ x, ‖T.ev S.c x‖^2 • f x ∂T.m S.F := by
  rw [μ, integral_withDensity_eq_integral_toReal_smul (Continuous.measurable (by fun_prop)).ennreal_ofReal (by simp)]; /-> ⊢ ∫ (x : ↥S.F → Space), (ENNReal.ofReal (‖T.ev S.c x‖ ^ 2)).toReal • f x ∂T.m ↥S.F = … -/ simp
instance : IsProbabilityMeasure (S.μ T) := isProbabilityMeasure_iff_real.2 (by simpa [T.ev_norm, S.qf.one] using S.int_μ T fun _ => (1:ℝ))
instance : CP (S.μ T) := ⟨(CP.cpt (σ := T.m S.F)).imp fun _ h => ⟨h.1, (withDensity_absolutelyContinuous _ _).ae_le h.2⟩⟩
lemma cov {f g : _ → ℂ} {u v : Ten S.K S.F} (hf : ∀ x, T.ev u x = f x * T.ev S.c x) (hg : ∀ x, T.ev v x = g x * T.ev S.c x) :
    ∫ x, conj (f x) * g x ∂S.μ T = ⟪u, v⟫ := by
  rw [int_μ, ← T.ev_inner]; congr 1; ext x; simp [hf, hg, ← Complex.mul_conj']; /-> x : ↥S.F → Space  ⊢ T.ev S.c x * (starRingEnd ℂ) (T.ev S.c x) * ((starRingEnd ℂ) (f x) * g x) = (starRingEnd ℂ) (f x) * (starRingEnd ℂ) (T.ev S.c x) * (g x * T.ev S.c x) -/ ring

def s (q : Z3) : ℝ := ∑ k ∈ S.F, (1 - S.n (k+q))
lemma s0 (q) : 0 ≤ S.s q := Finset.sum_nonneg fun _ _ => S.n1 _
lemma s_eq (q) : S.s q = S.F.card - (S.F.filter (· + q ∈ S.F)).card := by simp [s, n]
@[simp] lemma s_neg (q) : S.s (-q) = S.s q := by
  rw [s_eq, s_eq]; congr 2
  --> ⊢ {x ∈ S.F | x + -q ∈ S.F}.card = {x ∈ S.F | x + q ∈ S.F}.card
  exact Finset.card_equiv (Equiv.addRight (-q)) (by simp [and_comm])
def sg (q r k : Z3) : ℝ := 1 - S.n (k+q) - S.n (k+r)
def ph (q : Z3) (g : Z3 → ℝ) : Matrix S.K S.K ℂ := (1 - S.P) * sh S.K q g * S.P
lemma ph_up {q g} : Up S.P (S.ph q g) := S.pj.up _
lemma ph_eq (q g) : S.ph q g = sh S.K q fun l => (1 - S.n (l+q)) * g l * S.n l := by rw [ph, P, dg_compl, dg_mul, mul_dg]
lemma tr_sh (g h) {q r} (hr : nr η r ≤ 40) : ((sh S.K q g)ᴴ * S.ph r h).trace = (if q = r then ∑ k ∈ S.F, (1 - S.n (k+q)) * (g k * h k) else 0 : ℝ) := by
  have (l : S.K) : ((sh S.K q g)ᴴ * S.ph r h) l l = (if q = r then S.n l * ((1 - S.n (l+q)) * (g l * h l)) else 0 : ℝ) := by
    rw [ph_eq]
    --> ⊢ ((sh S.K q g)ᴴ * sh S.K r fun l => (1 - S.n (l + r)) * h l * S.n l) l l = …
    refine (mul_sh (fun m => star (if m = l.1 + q then (g l : ℂ) else 0)) _ _ l).trans ?_
    --> ⊢ (if ↑l + r ∈ S.K then star (if ↑l + r = ↑l + q then ↑(g ↑l) else 0) * ↑((1 - S.n (↑l + r)) * h ↑l * S.n ↑l) else 0) = …
    by_cases e : l.1 ∈ S.F
    --> e : ↑l ∈ S.F
    · by_cases e' : q = r <;> simp [S.addF e hr, eq_comm (a := r), e']; /-> e' : q = r  ⊢ ↑(g ↑l) * ((1 - ↑(S.n (↑l + r))) * ↑(h ↑l) * ↑(S.n ↑l)) = ↑(S.n ↑l) * ((1 - ↑(S.n (↑l + r))) * (↑(g ↑l) * ↑(h ↑l))) -/ ring
    --> e : ↑l ∉ S.F
    · simp [n, e]
  simp only [trace, diag, this, ← Complex.ofReal_sum, Finset.sum_ite_irrel, Finset.sum_const_zero]
  --> ⊢ ↑(if q = r then ∑ x, S.n ↑x * ((1 - S.n (↑x + q)) * (g ↑x * h ↑x)) else 0) = …
  rw [← S.sum_n]
lemma tr_ph (g h) {q r} (hr : nr η r ≤ 40) : ((S.ph q g)ᴴ * S.ph r h).trace = (if q = r then ∑ k ∈ S.F, (1 - S.n (k+q)) * (g k * h k) else 0 : ℝ) := by
  rw [← S.tr_sh g h hr, ph, conjTranspose_mul, mul_assoc, trace_mul_comm]
  --> ⊢ (((1 - S.P) * sh S.K q g)ᴴ * S.ph r h * S.Pᴴ).trace = ((sh S.K q g)ᴴ * S.ph r h).trace
  simp [S.pj.adj, mul_assoc, S.ph_up.r, sub_mul, S.ph_up.l]
lemma tr_P {q} (h : q ≠ 0) : (sh S.K q 1 * S.P).trace = 0 := by simp [trace, P, dg, sh, h]

def Ok (η : ℝ) (q : Z3) : Prop := q ≠ 0 ∧ nr η q ≤ 40
lemma v1 {q} (hq : Ok η q) (x) : T.ev (dG (S.ph q 1) S.c) x = T.rho q x * T.ev S.c x := by
  rw [← S.supp.rho fun l h => S.addK (by linarith [hq.2]), S.qf.q1 (sh _ _ _), S.tr_P hq.1]; /-> ⊢ T.ev ((dG (S.ph q 1)) S.c) x = T.ev (0 • S.c + (dG ((1 - S.P) * sh S.K q 1 * S.P)) S.c) x -/ simp [ph]
def pr (q r : Z3) (x : S.F → Space) : ℂ := T.rho q x * T.rho r x - (if q + r = 0 then S.s q else 0 : ℝ)
@[fun_prop] lemma pr_cont (q r) : Continuous (S.pr T q r) := by unfold pr; /-> ⊢ Continuous fun x => T.rho q x * T.rho r x - ↑(if q + r = 0 then S.s q else 0) -/ fun_prop
lemma v2 {q r} (hq : Ok η q) (hr : Ok η r) (x) :
    T.ev (dG (S.ph r 1) (dG (S.ph q 1) S.c) + dG (S.ph (q+r) (S.sg q r)) S.c) x = S.pr T q r x * T.ev S.c x := by
  have h := (S.supp.shift (q := r) (S' := (nr η · ≤ 42)) fun l h => ⟨by linarith, by linarith [nr_add η l r, hr.2]⟩).rho (q := q)
    (fun l h => S.addK (by linarith [hq.2])) T x
  --> h : T.ev ((dG (sh S.K q 1)) ((dG (sh S.K r 1)) S.c)) x = T.rho q x * T.ev ((dG (sh S.K r 1)) S.c) x
  rw [S.qf.q1 (sh _ _ _), S.tr_P hr.1, zero_smul, zero_add, ← ph, S.v1 T hr, S.qf.q4 _ S.ph_up, S.tr_P hq.1, ← ph] at h
  --> h : T.ev ((dG (S.ph r 1)) ((dG (S.ph q 1)) S.c) + 0 • (dG (S.ph r 1)) S.c + (sh S.K q 1 * S.ph r 1).trace • S.c + (dG ((1 - S.P) * (sh S.K q 1 * S.ph r 1 - S.ph r 1 * sh S.K q 1) * S.P)) S.c) x = T.rho q x * (T.rho r x * T.ev S.c x)
  have e1 := S.tr_sh 1 1 (q := -q) hr.2
  --> e1 : ((sh S.K (-q) 1)ᴴ * S.ph r 1).trace = ↑(if -q = r then ∑ k ∈ S.F, (1 - S.n (k + -q)) * (1 k * 1 k) else 0)
  simp only [sh_adj, neg_neg, Pi.one_apply, mul_one, neg_eq_iff_add_eq_zero] at e1
  --> e1 : (sh S.K q 1 * S.ph r 1).trace = ↑(if q + r = 0 then ∑ x ∈ S.F, (1 - S.n (x + -q)) else 0)
  rw [← s, s_neg] at e1
  --> e1 : (sh S.K q 1 * S.ph r 1).trace = ↑(if q + r = 0 then S.s q else 0)
  have e2 : (1 - S.P) * (sh S.K q 1 * S.ph r 1 - S.ph r 1 * sh S.K q 1) * S.P = S.ph (q+r) (S.sg q r) := by
    rw [ph_eq, sh_mul, sh_mul, add_comm r, sh_sub, ← ph, ph_eq, ph_eq]
    --> ⊢ (sh S.K (q + r) fun l => (1 - S.n (l + (q + r))) * ((fun l => 1 (l + r) * ((1 - S.n (l + r)) * 1 l * S.n l)) - fun l => (1 - S.n (l + q + r)) * 1 (l + q) * S.n (l + q) * 1 l) l * S.n l) = sh S.K (q + r) fun l => (1 - S.n (l + (q + r))) * S.sg q r l * S.n l
    · congr 1; ext l; simp only [Pi.sub_apply, Pi.one_apply, sg, add_assoc, n]; /-> l : Z3  ⊢ ((1 - if l + (q + r) ∈ S.F then 1 else 0) * (1 * ((1 - if l + r ∈ S.F then 1 else 0) * 1 * if l ∈ S.F then 1 else 0) - ((1 - if l + (q + r) ∈ S.F then 1 else 0) * 1 * if l + q ∈ S.F then 1 else 0) * 1) * if l ∈ S.F then 1 else 0) = (1 - if l + (q + r) ∈ S.F then 1 else 0) * ((1 - if l + q ∈ S.F then 1 else 0) - if l + r ∈ S.F then 1 else 0) * if l ∈ S.F then 1 else 0 -/ split_ifs <;> norm_num
    --> ⊢ ∀ l ∈ S.K, (1 - S.n (l + q + r)) * 1 (l + q) * S.n (l + q) * 1 l ≠ 0 → l + q ∈ S.K
    · intro l _ h; refine S.sub ?_; contrapose! h; /-> l : Z3;  a✝ : l ∈ S.K;  h : l + q ∉ S.F  ⊢ (1 - S.n (l + q + r)) * 1 (l + q) * S.n (l + q) * 1 l = 0 -/ simp [n, h]
    --> ⊢ ∀ l ∈ S.K, 1 (l + r) * ((1 - S.n (l + r)) * 1 l * S.n l) ≠ 0 → l + r ∈ S.K
    · intro l _ h; refine S.addF ?_ hr.2; contrapose! h; /-> l : Z3;  a✝ : l ∈ S.K;  h : l ∉ S.F  ⊢ 1 (l + r) * ((1 - S.n (l + r)) * 1 l * S.n l) = 0 -/ simp [n, h]
  simp only [e1, e2, T.ev_add, T.ev_smul, pr] at h ⊢
  --> h : T.ev ((dG (S.ph r 1)) ((dG (S.ph q 1)) S.c)) x + 0 * T.ev ((dG (S.ph r 1)) S.c) x + ↑(if q + r = 0 then S.s q else 0) * T.ev S.c x + T.ev ((dG (S.ph (q + r) (S.sg q r))) S.c) x = …
  --> ⊢ T.ev ((dG (S.ph r 1)) ((dG (S.ph q 1)) S.c)) x + T.ev ((dG (S.ph (q + r) (S.sg q r))) S.c) x = (T.rho q x * T.rho r x - ↑(if q + r = 0 then S.s q else 0)) * T.ev S.c x
  linear_combination h

lemma m2 {q} (hq : Ok η q) : ∫ x, ‖T.rho q x‖^2 ∂S.μ T = S.s q := by
  have := S.cov T (S.v1 T hq) (S.v1 T hq)
  --> this : ∫ (x : ↥S.F → Space), (starRingEnd ℂ) (T.rho q x) * T.rho q x ∂S.μ T = ⟪(dG (S.ph q 1)) S.c, (dG (S.ph q 1)) S.c⟫
  rw [S.qf.q3 S.ph_up S.ph_up, S.tr_ph _ _ hq.2] at this
  --> this : … = ↑(if q = q then ∑ k ∈ S.F, (1 - S.n (k + q)) * (1 k * 1 k) else 0)
  simp only [Complex.conj_mul', if_true, Pi.one_apply, mul_one] at this
  --> this : ∫ (x : ↥S.F → Space), ↑‖T.rho q x‖ ^ 2 ∂S.μ T = ↑(∑ x ∈ S.F, (1 - S.n (x + q)))
  exact_mod_cast this
lemma m2' {q r} (hq : Ok η q) (hr : Ok η r) : ∫ x, S.pr T q r x ∂S.μ T = 0 := by
  simpa [inner_add_right, S.qf.orth S.ph_up] using S.cov T (u := S.c) (f := 1) (by simp) (S.v2 T hq hr)
def k3 (Q q : Z3) : ℝ := ∑ k ∈ S.F, (1 - S.n (k+Q)) * S.sg q (Q-q) k
def ov (Q q : Z3) : ℝ := ∑ k ∈ S.F, (1 - S.n (k+Q)) * S.sg q (Q-q) k ^ 2
lemma m3 {Q q} (hQ : Ok η Q) (hq : Ok η q) (hr : Ok η (Q-q)) :
    ∫ x, conj (T.rho Q x) * (T.rho q x * T.rho (Q-q) x) ∂S.μ T = S.k3 Q q := by
  have := S.cov T (S.v1 T hQ) (S.v2 T hq hr)
  --> this : ∫ (x : ↥S.F → Space), (starRingEnd ℂ) (T.rho Q x) * S.pr T q (Q - q) x ∂S.μ T = ⟪(dG (S.ph Q 1)) S.c, (dG (S.ph (Q - q) 1)) ((dG (S.ph q 1)) S.c) + (dG (S.ph (q + (Q - q)) (S.sg q (Q - q)))) S.c⟫
  rw [inner_add_right, S.qf.q6 S.ph_up S.ph_up S.ph_up, S.qf.q3 S.ph_up S.ph_up, add_sub_cancel, S.tr_ph _ _ hQ.2] at this
  --> this : … = 0 + ↑(if Q = Q then ∑ k ∈ S.F, (1 - S.n (k + Q)) * (1 k * S.sg q (Q - q) k) else 0)
  simpa [pr, k3, hQ.1] using this

lemma wcs {α} (s : Finset α) (w f g : α → ℝ) (h : ∀ k, 0 ≤ w k) :
    ∑ k ∈ s, w k * (f k * g k) ≤ √(∑ k ∈ s, w k * f k ^ 2) * √(∑ k ∈ s, w k * g k ^ 2) := by
  have := Real.sum_mul_le_sqrt_mul_sqrt s (fun k => √(w k) * f k) (fun k => √(w k) * g k)
  --> this : ∑ i ∈ s, √(w i) * f i * (√(w i) * g i) ≤ √(∑ i ∈ s, (√(w i) * f i) ^ 2) * √(∑ i ∈ s, (√(w i) * g i) ^ 2)
  simpa only [mul_pow, Real.sq_sqrt (h _), mul_mul_mul_comm _ (f _) _ (g _), Real.mul_self_sqrt (h _)] using this

lemma m4 {Q q r} (hQ : nr η Q ≤ 40) (hq : Ok η q ∧ Ok η (Q-q)) (hr : Ok η r ∧ Ok η (Q-r)) :
    (∫ x, conj (S.pr T q (Q-q) x) * S.pr T r (Q-r) x ∂S.μ T).re ≤
    ((if q = r then 1 else 0) + (if Q-q = r then 1 else 0)) * (S.s q * S.s (Q-q)) + √(S.ov Q q) * √(S.ov Q r) := by
  rw [S.cov T (S.v2 T hq.1 hq.2) (S.v2 T hr.1 hr.2), inner_add_right, inner_add_left, inner_add_left, S.qf.q6 S.ph_up S.ph_up S.ph_up,
    inner_eq_zero_symm.1 (S.qf.q6 S.ph_up S.ph_up S.ph_up), S.qf.q3 S.ph_up S.ph_up, S.qf.q7 S.ph_up S.ph_up S.ph_up S.ph_up,
    add_zero, zero_add, add_sub_cancel, add_sub_cancel, S.tr_ph _ _ hQ, if_pos rfl, Complex.add_re, Complex.sub_re, Complex.ofReal_re]
  --> ⊢ (((S.ph (Q - q) 1)ᴴ * S.ph r 1).trace * ((S.ph q 1)ᴴ * S.ph (Q - r) 1).trace + ((S.ph (Q - q) 1)ᴴ * S.ph (Q - r) 1).trace * ((S.ph q 1)ᴴ * S.ph r 1).trace).re - ((S.ph q 1)ᴴ * (S.ph (Q - r) 1 * (S.ph (Q - q) 1)ᴴ * S.ph r 1 + S.ph r 1 * (S.ph (Q - q) 1)ᴴ * S.ph (Q - r) 1)).trace.re + ∑ k ∈ S.F, (1 - S.n (k + Q)) * (S.sg q (Q - q) k * S.sg r (Q - r) k) ≤ …
  refine add_le_add ((sub_le_self _ ?_).trans (le_of_eq ?_)) (wcs _ _ _ _ fun _ => S.n1 _)
  --> ⊢ 0 ≤ ((S.ph q 1)ᴴ * (S.ph (Q - r) 1 * (S.ph (Q - q) 1)ᴴ * S.ph r 1 + S.ph r 1 * (S.ph (Q - q) 1)ᴴ * S.ph (Q - r) 1)).trace.re
  · let N (A : Matrix S.K S.K ℂ) := ∀ k l, 0 ≤ A k l
    have n1 {q} : N (S.ph q 1) := fun k l => by
      --> hq : Ok η q✝ ∧ Ok η (Q - q✝);  k l : ↥S.K  ⊢ 0 ≤ S.ph q 1 k l
      rw [ph_eq, sh, of_apply]; unfold n; /-> ⊢ 0 ≤ if ↑k = ↑l + q then ↑((1 - if ↑l + q ∈ S.F then 1 else 0) * 1 ↑l * if ↑l ∈ S.F then 1 else 0) else 0 -/ split_ifs <;> simp
    have n2 {q} : N (S.ph q 1)ᴴ := fun k l => star_nonneg_iff.2 (n1 l k)
    have n3 {A B} (a : N A) (b : N B) : N (A * B) := fun k l => Finset.sum_nonneg fun _ _ => mul_nonneg (a _ _) (b _ _)
    have n4 {A B} (a : N A) (b : N B) : N (A + B) := fun k l => add_nonneg (a _ _) (b _ _)
    have n5 {A} (a : N A) : 0 ≤ A.trace.re := (Complex.nonneg_iff.1 (Finset.sum_nonneg fun _ _ => a _ _)).1
    exact n5 (n3 n2 (n4 (n3 (n3 n1 n2) n1) (n3 (n3 n1 n2) n1)))
  --> ⊢ (((S.ph (Q - q) 1)ᴴ * S.ph r 1).trace * ((S.ph q 1)ᴴ * S.ph (Q - r) 1).trace + ((S.ph (Q - q) 1)ᴴ * S.ph (Q - r) 1).trace * ((S.ph q 1)ᴴ * S.ph r 1).trace).re = ((if q = r then 1 else 0) + if Q - q = r then 1 else 0) * (S.s q * S.s (Q - q))
  · simp only [S.tr_ph _ _ hr.1.2, S.tr_ph _ _ hr.2.2, Pi.one_apply, mul_one, ← s.eq_1, sub_right_inj, show q = Q-r ↔ Q-q = r by grind]
    --> ⊢ (↑(if Q - q = r then S.s (Q - q) else 0) * ↑(if Q - q = r then S.s q else 0) + ↑(if q = r then S.s (Q - q) else 0) * ↑(if q = r then S.s q else 0)).re = …
    split_ifs <;> simp <;> ring

def bq (B : Finset Z3) (Q : Z3) (c : Z3 → ℝ) : ℝ :=
  ∑ q ∈ B, c q * (c q + c (Q-q)) * (S.s q * S.s (Q-q)) + (∑ q ∈ B, c q * √(S.ov Q q))^2
lemma bq_mono (B Q) {c d : Z3 → ℝ} (h0 : ∀ q, 0 ≤ c q) (h : ∀ q, c q ≤ d q) : S.bq B Q c ≤ S.bq B Q d := by
  unfold bq
  --> ⊢ ∑ q ∈ B, c q * (c q + c (Q - q)) * (S.s q * S.s (Q - q)) + (∑ q ∈ B, c q * √(S.ov Q q)) ^ 2 ≤ ∑ q ∈ B, d q * (d q + d (Q - q)) * (S.s q * S.s (Q - q)) + (∑ q ∈ B, d q * √(S.ov Q q)) ^ 2
  refine add_le_add (Finset.sum_le_sum fun q _ => ?_) (pow_le_pow_left₀ (Finset.sum_nonneg fun q _ => mul_nonneg (h0 q) (by positivity)) (by gcongr; apply h) _)
  --> q : Z3;  x✝ : q ∈ B
  --> ⊢ c q * (c q + c (Q - q)) * (S.s q * S.s (Q - q)) ≤ d q * (d q + d (Q - q)) * (S.s q * S.s (Q - q))
  exact mul_le_mul_of_nonneg_right (mul_le_mul (h _) (add_le_add (h _) (h _)) (add_nonneg (h0 _) (h0 _)) ((h0 _).trans (h _))) (mul_nonneg (S.s0 _) (S.s0 _))
lemma bq_nonneg (B Q) {c : Z3 → ℝ} (h0 : ∀ q, 0 ≤ c q) : 0 ≤ S.bq B Q c :=
  le_trans (by simp [bq]) (S.bq_mono B Q (fun _ => le_rfl) h0)

lemma var4 (B : Finset Z3) {Q} (hQ : nr η Q ≤ 40) {c : Z3 → ℝ} (h0 : ∀ q, 0 ≤ c q) (hc : ∀ q, c q ≠ 0 → Ok η q ∧ Ok η (Q-q)) (z : ℝ) :
    ∫ x, ‖∑ q ∈ B, c q * (T.rho q x * T.rho (Q-q) x) - (if Q = 0 then z else 0 : ℝ)‖^2 ∂S.μ T ≤
      S.bq B Q c + if Q = 0 then (∑ q ∈ B, c q * S.s q - z)^2 else 0 := by
  let f x := ∑ q ∈ B, c q * S.pr T q (Q-q) x
  let d := if Q = 0 then ∑ q ∈ B, c q * S.s q - z else 0
  have e1 (x) : ∑ q ∈ B, c q * (T.rho q x * T.rho (Q-q) x) - (if Q = 0 then z else 0 : ℝ) = f x + d := by
    by_cases h : Q = 0 <;> simp [f, d, pr, h, mul_sub]
  have e2 : ∫ x, f x ∂S.μ T = 0 := by
    rw [integral_finset_sum _ fun _ _ => cint]
    --> ⊢ ∑ i ∈ B, ∫ (a : ↥S.F → Space), ↑(c i) * S.pr T i (Q - i) a ∂S.μ T = 0
    refine Finset.sum_eq_zero fun q _ => ?_
    --> q : Z3;  x✝ : q ∈ B  ⊢ ∫ (a : ↥S.F → Space), ↑(c q) * S.pr T q (Q - q) a ∂S.μ T = 0
    by_cases h : c q = 0
    --> h : c q = 0
    · simp [h]
    --> h : ¬c q = 0
    · rw [integral_const_mul, S.m2' T (hc q h).1 (hc q h).2, mul_zero]
  have e3 (x) : ‖f x + d‖^2 = (conj (f x) * f x + 2 * d * f x + d^2).re := by
    rw [Complex.sq_norm]; simp [Complex.normSq_apply, sq]; /-> ⊢ ((f x).re + d) * ((f x).re + d) + (f x).im * (f x).im = (f x).re * (f x).re + (f x).im * (f x).im + 2 * d * (f x).re + d * d -/ ring
  simp only [e1, e3]
  --> ⊢ ∫ (x : ↥S.F → Space), ((starRingEnd ℂ) (f x) * f x + 2 * ↑d * f x + ↑d ^ 2).re ∂S.μ T ≤ …
  rw [← re_int cint, integral_add cint cint, integral_add cint cint, integral_const_mul, e2, mul_zero, add_zero, Complex.add_re]
  --> ⊢ (∫ (a : ↥S.F → Space), (starRingEnd ℂ) (f a) * f a ∂S.μ T).re + (∫ (a : ↥S.F → Space), ↑d ^ 2 ∂S.μ T).re ≤ …
  refine add_le_add ?_ (by unfold d; /-> ⊢ (∫ (a : ↥S.F → Space), ↑(if Q = 0 then ∑ q ∈ B, c q * S.s q - z else 0) ^ 2 ∂S.μ T).re ≤ … -/ split_ifs <;> simp [sq])
  --> ⊢ (∫ (a : ↥S.F → Space), (starRingEnd ℂ) (f a) * f a ∂S.μ T).re ≤ S.bq B Q c
  have e4 (x) : conj (f x) * f x = ∑ q ∈ B, ∑ r ∈ B, (c q * c r : ℝ) * (conj (S.pr T q (Q-q) x) * S.pr T r (Q-r) x) := by
    simp only [f, map_sum, Finset.sum_mul_sum]; congr! 2; simp; /-> a✝¹ : x✝¹ ∈ B;  a✝ : x✝ ∈ B  ⊢ ↑(c x✝¹) * (starRingEnd ℂ) (S.pr T x✝¹ (Q - x✝¹) x) * (↑(c x✝) * S.pr T x✝ (Q - x✝) x) = ↑(c x✝¹) * ↑(c x✝) * ((starRingEnd ℂ) (S.pr T x✝¹ (Q - x✝¹) x) * S.pr T x✝ (Q - x✝) x) -/ ring
  simp only [e4]
  --> ⊢ (∫ (a : ↥S.F → Space), ∑ q ∈ B, ∑ r ∈ B, ↑(c q * c r) * ((starRingEnd ℂ) (S.pr T q (Q - q) a) * S.pr T r (Q - r) a) ∂S.μ T).re ≤ S.bq B Q c
  rw [integral_finset_sum _ fun _ _ => cint, Complex.re_sum, bq, sq, Finset.sum_mul_sum, ← Finset.sum_add_distrib]
  --> ⊢ ∑ i ∈ B, (∫ (a : ↥S.F → Space), ∑ r ∈ B, ↑(c i * c r) * ((starRingEnd ℂ) (S.pr T i (Q - i) a) * S.pr T r (Q - r) a) ∂S.μ T).re ≤ ∑ x ∈ B, (c x * (c x + c (Q - x)) * (S.s x * S.s (Q - x)) + ∑ j ∈ B, c x * √(S.ov Q x) * (c j * √(S.ov Q j)))
  gcongr with q hq
  --> q : Z3;  hq : q ∈ B
  --> ⊢ (∫ (a : ↥S.F → Space), ∑ r ∈ B, ↑(c q * c r) * ((starRingEnd ℂ) (S.pr T q (Q - q) a) * S.pr T r (Q - r) a) ∂S.μ T).re ≤ c q * (c q + c (Q - q)) * (S.s q * S.s (Q - q)) + ∑ j ∈ B, c q * √(S.ov Q q) * (c j * √(S.ov Q j))
  trans ∑ r ∈ B, (c q * ((if q = r then c r else 0) + (if Q-q = r then c r else 0)) * (S.s q * S.s (Q-q)) + c q * √(S.ov Q q) * (c r * √(S.ov Q r)))
  --> ⊢ … ≤ ∑ r ∈ B, (c q * ((if q = r then c r else 0) + if Q - q = r then c r else 0) * (S.s q * S.s (Q - q)) + c q * √(S.ov Q q) * (c r * √(S.ov Q r)))
  · rw [integral_finset_sum _ fun _ _ => cint, Complex.re_sum]
    --> ⊢ ∑ i ∈ B, (∫ (a : ↥S.F → Space), ↑(c q * c i) * (… * S.pr T i (Q - i) a) ∂S.μ T).re ≤ …
    gcongr with r
    --> r : Z3;  a✝ : r ∈ B
    --> ⊢ (∫ (a : ↥S.F → Space), ↑(c q * c r) * (… * S.pr T r (Q - r) a) ∂S.μ T).re ≤ … + …
    rw [integral_const_mul, Complex.re_ofReal_mul]
    --> ⊢ c q * c r * (∫ (a : ↥S.F → Space), … * S.pr T r (Q - r) a ∂S.μ T).re ≤ …
    by_cases h : c q = 0
    --> h : c q = 0
    · simp [h]
    --> h : ¬c q = 0
    by_cases h' : c r = 0
    --> h' : c r = 0
    · simp [h']
    --> h' : ¬c r = 0
    refine (mul_le_mul_of_nonneg_left (S.m4 T hQ (hc q h) (hc r h')) (mul_nonneg (h0 _) (h0 _))).trans (le_of_eq ?_)
    --> ⊢ c q * c r * (((if q = r then 1 else 0) + if Q - q = r then 1 else 0) * (S.s q * S.s (Q - q)) + √(S.ov Q q) * √(S.ov Q r)) = …
    split_ifs <;> ring
  --> ⊢ ∑ r ∈ B, (c q * ((if q = r then c r else 0) + if Q - q = r then c r else 0) * (S.s q * S.s (Q - q)) + c q * √(S.ov Q q) * (c r * √(S.ov Q r))) ≤ …
  · simp only [Finset.sum_add_distrib, ← Finset.sum_mul, ← Finset.mul_sum, Finset.sum_ite_eq, if_pos hq]
    --> ⊢ c q * (c q + if Q - q ∈ B then c (Q - q) else 0) * (S.s q * S.s (Q - q)) + c q * √(S.ov Q q) * ∑ i ∈ B, c i * √(S.ov Q i) ≤ … + c q * √(S.ov Q q) * ∑ i ∈ B, c i * √(S.ov Q i)
    have := h0 q; have := S.s0 q; have := S.s0 (Q-q)
    --> this✝¹ : 0 ≤ c q;  this✝ : 0 ≤ S.s q;  this : 0 ≤ S.s (Q - q)
    gcongr; /-> ⊢ (if Q - q ∈ B then c (Q - q) else 0) ≤ c (Q - q) -/ split_ifs <;> simp [h0]
end Sea
end

-- Wave
noncomputable section
open MeasureTheory Matrix Mat
open scoped ComplexOrder ComplexConjugate ComplexInnerProductSpace

def dir {ι} [DecidableEq ι] (i : ι) (d : Fin 3) : ι → Space := Pi.single i (EuclideanSpace.single d 1)
def kd {ι} [Fintype ι] [DecidableEq ι] (Ψ : (ι → Space) → ℂ) (x : ι → Space) : ℝ := ∑ i, ∑ d, ‖fderiv ℝ Ψ x (dir i d)‖^2
lemma kd_cont {ι} [Fintype ι] [DecidableEq ι] {Ψ : (ι → Space) → ℂ} (h : ContDiff ℝ (⊤ : ℕ∞) Ψ) : Continuous (kd Ψ) := by
  have := h.continuous_fderiv (by simp); unfold kd; /-> this : Continuous (fderiv ℝ Ψ)  ⊢ Continuous fun x => ∑ i, ∑ d, ‖(fderiv ℝ Ψ x) (dir i d)‖ ^ 2 -/ fun_prop
lemma fderiv_line {E F} [NormedAddCommGroup E] [NormedSpace ℝ E] [NormedAddCommGroup F] [NormedSpace ℝ F] {f : E → F} (hf : ContDiff ℝ (⊤ : ℕ∞) f) {x v a}
    (h : HasDerivAt (fun t : ℝ => f (x + t • v)) a 0) : fderiv ℝ f x v = a :=
  ((hf.differentiable (by simp) x).hasFDerivAt.hasLineDerivAt v).unique h

namespace Tor
variable (T : Tor) {K : Finset Z3} {ι : Type} [Fintype ι] [DecidableEq ι]
lemma pw_deriv (q) (x : ι → Space) (i j d) : HasDerivAt (fun t : ℝ => pw T.κ q ((x + t • dir i d) j))
    (pw T.κ q (x j) * if j = i then vec T.κ q d * Complex.I else 0) 0 := by
  split_ifs with h
  --> h : j = i  ⊢ HasDerivAt … (pw T.κ q (x j) * (↑(((_root_.vec T.κ) q).ofLp d) * Complex.I)) 0
  · simp only [Pi.add_apply, pw_shift]
    --> ⊢ HasDerivAt (fun t => pw T.κ q (x j) * pw T.κ q ((t • dir i d) j)) … 0
    refine .const_mul _ ?_
    --> ⊢ HasDerivAt (fun t => pw T.κ q ((t • dir i d) j)) (↑(((_root_.vec T.κ) q).ofLp d) * Complex.I) 0
    simpa [h, dir, pw, ei, inner_smul_right, EuclideanSpace.inner_single_right] using
      (((hasDerivAt_id (0:ℝ)).mul_const (vec T.κ q d)).ofReal_comp.mul_const Complex.I).cexp
  --> h : ¬j = i  ⊢ HasDerivAt (fun t => pw T.κ q ((x + t • dir i d) j)) (pw T.κ q (x j) * 0) 0
  · simp [dir, h, hasDerivAt_const]
def dv (i : ι) (d : Fin 3) (c : Ten K ι) : Ten K ι := .toLp 2 fun k => vec T.κ (k i) d * Complex.I * c k
lemma ev_deriv (c : Ten K ι) (x i d) : HasDerivAt (fun t : ℝ => T.ev c (x + t • dir i d)) (T.ev (T.dv i d c) x) 0 := by
  refine .fun_sum fun k _ => ((HasDerivAt.fun_finset_prod fun j _ => T.pw_deriv (k j) x i j d).mul_const _).congr_deriv ?_
  --> k : ι → ↥K;  x✝ : k ∈ Finset.univ
  --> ⊢ (∑ i_1, (∏ j ∈ Finset.univ.erase i_1, pw T.κ (↑(k j)) ((x + 0 • dir i d) j)) • (pw T.κ (↑(k i_1)) (x i_1) * if i_1 = i then ↑(((_root_.vec T.κ) ↑(k i_1)).ofLp d) * Complex.I else 0)) * c.ofLp k = T.E (fun i => ↑(k i)) x * (T.dv i d c).ofLp k
  simp only [smul_eq_mul, mul_ite, mul_zero, Fintype.sum_ite_eq', dv, E, ← mul_assoc, zero_smul, add_zero]
  --> ⊢ (∏ x_1 ∈ Finset.univ.erase i, pw T.κ (↑(k x_1)) (x x_1)) * pw T.κ (↑(k i)) (x i) * ↑(((_root_.vec T.κ) ↑(k i)).ofLp d) * Complex.I * c.ofLp k = (∏ x_1, pw T.κ (↑(k x_1)) (x x_1)) * ↑(((_root_.vec T.κ) ↑(k i)).ofLp d) * Complex.I * c.ofLp k
  rw [← Finset.prod_erase_mul _ _ (Finset.mem_univ i)]
lemma dv_norm {P} {c : Ten K ι} (h : QF P c) : ∑ i, ∑ d, ‖T.dv i d c‖^2 = (dg K (nr T.κ ·^2) * P).trace.re := by
  rw [← h.mean, PiLp.inner_apply, Complex.re_sum]
  --> ⊢ ∑ i, ∑ d, ‖T.dv i d c‖ ^ 2 = ∑ i, ⟪c.ofLp i, ((dG (dg K fun x => nr T.κ x ^ 2)) c).ofLp i⟫.re
  simp only [dG_dg, nr, EuclideanSpace.norm_sq_eq, RCLike.inner_apply, mul_assoc, Complex.re_ofReal_mul, Finset.sum_mul, Complex.mul_conj, Complex.ofReal_re, ← Complex.sq_norm]
  --> ⊢ ∑ x, ∑ x_1, ∑ x_2, ‖(T.dv x x_1 c).ofLp x_2‖ ^ 2 = ∑ x, ∑ x_1, ∑ i, ‖((_root_.vec T.κ) ↑(x x_1)).ofLp i‖ ^ 2 * ‖c.ofLp x‖ ^ 2
  symm; rw [Finset.sum_comm]; congr! 1; rw [Finset.sum_comm]; /-> x✝ : ι;  a✝ : x✝ ∈ Finset.univ  ⊢ ∑ y, ∑ x, ‖((_root_.vec T.κ) ↑(x x✝)).ofLp y‖ ^ 2 * ‖c.ofLp x‖ ^ 2 = ∑ x, ∑ x_1, ‖(T.dv x✝ x c).ofLp x_1‖ ^ 2 -/ simp [dv, mul_pow]
def toe (K : Finset Z3) (U : Z3 → ℝ) (r : Z3 → ℂ) : Matrix K K ℂ := of fun k l => U (l - k) * r (l - k)
@[fun_prop] lemma toe_cont (U) : Continuous (toe K U) := continuous_matrix fun _ _ => by simp only [toe, of_apply]; /-> ⊢ Continuous fun a => ↑(U (↑x✝ - ↑x✝¹)) * a (↑x✝ - ↑x✝¹) -/ fun_prop

lemma split {ι' : Type} [Fintype ι'] [DecidableEq ι'] {E} [NormedAddCommGroup E] [NormedSpace ℝ E] {f : (ι ⊕ ι' → Space) → E} (hf : Continuous f) :
    ∫ z, f z ∂T.m _ = ∫ x, ∫ y, f (Sum.elim x y) ∂T.m ι' ∂T.m ι := by
  have mp := measurePreserving_sumPiEquivProdPi_symm (fun _ : ι ⊕ ι' => T.σ)
  --> mp : MeasurePreserving (⇑(MeasurableEquiv.sumPiEquivProdPi fun x => Space).symm) ((Measure.pi fun i => T.σ).prod (Measure.pi fun i => T.σ)) (Measure.pi fun x => T.σ)
  rw [← mp.integral_comp']; /-> ⊢ ∫ (x : (ι → Space) × (ι' → Space)), f ((MeasurableEquiv.sumPiEquivProdPi fun x => Space).symm x) ∂(Measure.pi fun i => T.σ).prod (Measure.pi fun i => T.σ) = … -/ exact integral_prod _ (mp.integrable_comp_of_integrable (cint (σ := T.m _) hf))
end Tor

@[fun_prop] lemma hs_cont {K : Type} [Fintype K] : Continuous (hs (K := K)) :=
  continuous_finset_sum _ fun j _ => continuous_finset_sum _ fun i _ => (continuous_id.matrix_elem i j).norm.pow 2

structure Amp (η r : ℝ) (U : Z3 → ℝ) : Prop where
  nn : ∀ q, 0 ≤ U q
  ev : ∀ q, U (-q) = U q
  z : U 0 = 0
  sp : ∀ q, r < nr η q → U q = 0
lemma Amp.sw {η r U} (h : Amp η r U) (k l) : U (k-l) = U (l-k) := by rw [← h.ev, neg_sub]
lemma Amp.herm {η r U} (h : Amp η r U) (T : Tor) (K) {ι : Type} [Fintype ι] [DecidableEq ι] (x : ι → Space) :
    (Tor.toe K U (T.rho · x))ᴴ = Tor.toe K U (T.rho · x) := by
  ext k l; /-> k l : ↥K  ⊢ (Tor.toe K U fun x_1 => T.rho x_1 x)ᴴ k l = Tor.toe K U (fun x_1 => T.rho x_1 x) k l -/ simp [Tor.toe, ← T.rho_neg, h.sw k.1]

/-- The data of the trial state: the sea `A` of up spins steers the sea `B` of down spins. -/
structure Cfg extends Tor where
  η : ℝ
  (A B : Sea η)
  U : Z3 → ℝ
  hU : Amp η 5 U
  τ : Z3
  sF : ∀ k, τ - k ∈ B.F ↔ k ∈ B.F
  sK : ∀ k, τ - k ∈ B.K ↔ k ∈ B.K

namespace Cfg
variable (C : Cfg)
abbrev X := C.A.F → Space
abbrev M := Matrix C.B.K C.B.K ℂ
abbrev μ := C.A.μ C.toTor
def Zr (r : Z3 → ℂ) : C.M := (1 - C.B.P) * -Tor.toe _ C.U r * C.B.P
def Rr (r : Z3 → ℂ) : C.M := res C.B.P (C.Zr r)
def γr (r : Z3 → ℂ) : C.M := gam C.B.P (C.Zr r) (C.Rr r)
lemma th (r) : Th C.B.P (C.Zr r) (C.Rr r) := th_res C.B.pj (C.B.pj.up _).r (C.B.pj.up _).l
lemma Z_at (r k l) : C.Zr r k l = -(((1 - C.B.n k) * C.B.n l * C.U (l - k) : ℝ) * r (l - k)) := by
  rw [Zr, Sea.P, dg_compl]; simp [dg, Tor.toe]; /-> ⊢ (1 - ↑(C.B.n ↑k)) * (↑(C.U (↑l - ↑k)) * r (↑l - ↑k)) * ↑(C.B.n ↑l) = (1 - ↑(C.B.n ↑k)) * ↑(C.B.n ↑l) * ↑(C.U (↑l - ↑k)) * r (↑l - ↑k) -/ ring
@[fun_prop] lemma Z_cont : Continuous C.Zr := by unfold Zr; /-> ⊢ Continuous fun r => (1 - C.B.P) * -Tor.toe C.B.K C.U r * C.B.P -/ fun_prop
@[fun_prop] lemma R_cont : Continuous C.Rr := by
  unfold Rr res; simp only [Matrix.inv_def, Ring.inverse_eq_inv]
  --> ⊢ Continuous fun r => (1 + (C.Zr r)ᴴ * C.Zr r).det⁻¹ • (1 + (C.Zr r)ᴴ * C.Zr r).adjugate + C.B.P - 1
  have : Continuous fun r => 1 + (C.Zr r)ᴴ * C.Zr r := by fun_prop
  exact (((this.matrix_det.inv₀ fun r => (gram_pos _).det_pos.ne').smul this.matrix_adjugate).add continuous_const).sub continuous_const
@[fun_prop] lemma γ_cont : Continuous C.γr := by unfold γr gam; /-> ⊢ Continuous fun r => (C.B.P + C.Zr r) * C.Rr r * (C.B.P + C.Zr r)ᴴ -/ fun_prop
abbrev Z (x : C.X) := C.Zr (C.rho · x)
abbrev γ (x : C.X) := C.γr (C.rho · x)
def V (x : C.X) := (C.B.P + C.Z x) * C.B.inc
def c (x : C.X) := nsl (C.V x)
lemma V_ne (x) : sl (C.V x) ≠ 0 := C.B.sl_ne (by rw [V, ← Matrix.mul_assoc, mul_add, (C.th _).pz, C.B.pj.sq, add_zero, Sea.P_inc])
lemma V_at (x k h) : C.V x k h = C.B.inc k h - ((1 - C.B.n k) * C.B.n h * C.U (h - k) : ℝ) * C.rho (h - k) x := by
  rw [V, Matrix.add_mul, Sea.P_inc, Matrix.add_apply, Sea.mul_inc, Z, Z_at]; /-> ⊢ C.B.inc k h + -(↑((1 - C.B.n ↑k) * C.B.n ↑⟨↑h, ⋯⟩ * C.U (↑⟨↑h, ⋯⟩ - ↑k)) * C.rho (↑⟨↑h, ⋯⟩ - ↑k) x) = … -/ rfl
lemma qf (x) : QF (C.γ x) (C.c x) := by
  refine qf_nsl (C.th _).gpj (U := C.B.incᵀ * (C.Rr (C.rho · x) * (C.B.P + C.Z x)ᴴ)) ?_ ?_ (C.V_ne x)
  --> ⊢ C.V x * (C.B.incᵀ * ((C.Rr fun x_1 => C.rho x_1 x) * (C.B.P + C.Z x)ᴴ)) = gam C.B.P (C.Zr fun x_1 => C.rho x_1 x) (C.Rr fun x_1 => C.rho x_1 x)
  · rw [V, Matrix.mul_assoc, ← Matrix.mul_assoc C.B.inc, Sea.inc_inc, (as2 (C.th _).pr).2, ← mul_assoc]; /-> ⊢ ((C.B.P + C.Z x) * C.Rr fun x_1 => C.rho x_1 x) * (C.B.P + C.Z x)ᴴ = … -/ rfl
  --> ⊢ gam C.B.P (C.Zr fun x_1 => C.rho x_1 x) (C.Rr fun x_1 => C.rho x_1 x) * C.V x = C.V x
  · rw [V, ← Matrix.mul_assoc]; /-> ⊢ … * (C.B.P + C.Z x) * C.B.inc = (C.B.P + C.Z x) * C.B.inc -/ exact congrArg (· * C.B.inc) (C.th _).gG
lemma supp (x) : Supp (nr C.η · ≤ 7) (C.c x) := supp_nsl fun k j h => by
  --> ⊢ C.V x k j = 0
  have := C.B.hF _ j.2
  --> this : nr C.η ↑j ≤ 2
  rw [V_at, C.hU.sw, C.hU.sp _ (by linarith [nr_le C.η k j]), show C.B.inc k j = 0 from if_neg (by rintro rfl; exact h (by dsimp only; linarith))]; /-> ⊢ 0 - ↑((1 - C.B.n ↑k) * C.B.n ↑j * 0) * C.rho (↑j - ↑k) x = 0 -/ simp
lemma c_smooth (n) : ContDiff ℝ n C.c := by
  have : ContDiff ℝ n fun x => sl (C.V x) := (contDiff_piLp 2).2 fun k => by
    --> k : ↥C.B.F → ↥C.B.K  ⊢ ContDiff ℝ n fun x => (sl (C.V x)).ofLp k
    simp only [sl, det_row, submatrix_apply, V_at, Tor.rho]; /-> ⊢ ContDiff ℝ n fun x => ∑ x_1, ↑↑(Equiv.Perm.sign x_1) * ∏ i, (C.B.inc (k i) (id (x_1 i)) - ↑((1 - C.B.n ↑(k i)) * C.B.n ↑(id (x_1 i)) * C.U (↑(id (x_1 i)) - ↑(k i))) * ∑ i_1, pw C.κ (↑(id (x_1 i)) - ↑(k i)) (x i_1)) -/ fun_prop
  exact ((this.norm ℂ C.V_ne).inv (by simp [C.V_ne])).smul this
@[fun_prop] lemma c_cont : Continuous C.c := (C.c_smooth 0).continuous

abbrev I := C.A.F ⊕ C.B.F
def Ψ (z : C.I → Space) : ℂ := C.ev C.A.c (fun i => z (.inl i)) * C.ev (C.c fun i => z (.inl i)) fun i => z (.inr i)
lemma Ψ_smooth (n) : ContDiff ℝ n C.Ψ := by
  have := C.c_smooth n
  --> this : ContDiff ℝ n C.c
  unfold Ψ Tor.ev Tor.E; generalize C.c = f at *; /-> f : C.X → Ten ↥C.B.K ↥C.B.F;  this : ContDiff ℝ n f  ⊢ ContDiff ℝ n fun z => (∑ k, (∏ i, pw C.κ ((fun i => ↑(k i)) i) ((fun i => z (Sum.inl i)) i)) * C.A.c.ofLp k) * ∑ k, (∏ i, pw C.κ ((fun i => ↑(k i)) i) ((fun i => z (Sum.inr i)) i)) * (f fun i => z (Sum.inl i)).ofLp k -/ fun_prop
@[fun_prop] lemma Ψ_cont : Continuous C.Ψ := (C.Ψ_smooth 0).continuous
lemma Ψ_per : C.Per C.Ψ := fun x y h => by simp only [Ψ, Tor.ev, Tor.E, c, V, Z, Tor.rho, h]
lemma rho_perm (q) (x : C.X) (π : Equiv.Perm C.A.F) : C.rho q (x ∘ π) = C.rho q x := Equiv.sum_comp π fun i => pw C.κ q (x i)
lemma ev_perm {K : Finset Z3} {ι : Type} [Fintype ι] [DecidableEq ι] (V : Matrix K ι ℂ) (x) (π : Equiv.Perm ι) :
    C.ev (nsl V) (x ∘ π) = π.sign * C.ev (nsl V) x := by
  have e (x) : C.ev (nsl V) x = (‖sl V‖⁻¹ : ℝ) * ((of fun i (k : K) => pw C.κ k (x i)) * V).det :=
    by rw [nsl, ← Complex.coe_smul, C.ev_smul]; /-> ⊢ ↑‖sl V‖⁻¹ * C.ev (sl V) x = ↑‖sl V‖⁻¹ * ((of fun i k => pw C.κ (↑k) (x i)) * V).det -/ exact (congrArg _ (sl_pair V (of fun i k => pw C.κ k (x i))))
  rw [e, e, mul_left_comm, ← det_permute]; /-> ⊢ ↑‖sl V‖⁻¹ * ((of fun i k => pw C.κ (↑k) ((x ∘ ⇑π) i)) * V).det = ↑‖sl V‖⁻¹ * (((of fun i k => pw C.κ (↑k) (x i)) * V).submatrix (⇑π) id).det -/ rfl
lemma Ψ_anti (i j : C.I) (h : i ≠ j) (hs : i.isLeft = j.isLeft) (z) : C.Ψ (z ∘ Equiv.swap i j) = -C.Ψ z := by
  have (a : Equiv.Perm C.A.F) (b : Equiv.Perm C.B.F) : C.Ψ (z ∘ a.sumCongr b) = (a.sumCongr b).sign * C.Ψ z := by
    change C.ev _ ((fun i => z (.inl i)) ∘ a) * C.ev (C.c ((fun i => z (.inl i)) ∘ a)) ((fun i => z (.inr i)) ∘ b) = _
    --> ⊢ C.ev C.A.c ((fun i => z (Sum.inl i)) ∘ ⇑a) * C.ev (C.c ((fun i => z (Sum.inl i)) ∘ ⇑a)) ((fun i => z (Sum.inr i)) ∘ ⇑b) = …
    simp only [Ψ, c, Sea.c, ev_perm, V, Z, rho_perm, Equiv.Perm.sign_sumCongr]; push_cast; /-> ⊢ (↑↑(Equiv.Perm.sign a) * C.ev (nsl C.A.inc) fun i => z (Sum.inl i)) * (↑↑(Equiv.Perm.sign b) * C.ev (nsl ((C.B.P + C.Zr fun x => C.rho x fun i => z (Sum.inl i)) * C.B.inc)) fun i => z (Sum.inr i)) = ↑↑(Equiv.Perm.sign a) * ↑↑(Equiv.Perm.sign b) * ((C.ev (nsl C.A.inc) fun i => z (Sum.inl i)) * C.ev (nsl ((C.B.P + C.Zr fun x => C.rho x fun i => z (Sum.inl i)) * C.B.inc)) fun i => z (Sum.inr i)) -/ ring
  obtain ⟨a, b, e⟩ : ∃ (a : Equiv.Perm C.A.F) (b : Equiv.Perm C.B.F), a.sumCongr b = Equiv.swap i j := by
    rcases i with i | i <;> rcases j with j | j <;> simp at hs
    --> i j : ↥C.A.F;  h : Sum.inl i ≠ Sum.inl j;  hs : True
    --> ⊢ ∃ a b, a.sumCongr b = Equiv.swap (Sum.inl i) (Sum.inl j)
    · exact ⟨_, _, Equiv.Perm.sumCongr_swap_refl i j⟩
    --> i j : ↥C.B.F;  h : Sum.inr i ≠ Sum.inr j;  hs : True
    --> ⊢ ∃ a b, a.sumCongr b = Equiv.swap (Sum.inr i) (Sum.inr j)
    · exact ⟨_, _, Equiv.Perm.sumCongr_refl_swap i j⟩
  rw [← e, this, e]; /-> ⊢ ↑↑(Equiv.Perm.sign (Equiv.swap i j)) * C.Ψ z = -C.Ψ z -/ simp [h]

lemma ev_shift {K F : Finset Z3} {V V' : Matrix K F ℂ} {t} (h : ∀ (k : K) (j : F), V' k j = pw C.κ (j - k) t * V k j) (x) :
    ‖C.ev (nsl V') fun i => x i + t‖ = ‖C.ev (nsl V) x‖ := by
  have e (k) : sl V' k = pw C.κ (∑ j : F, j.1 - ∑ i, (k i).1) t * sl V k := by
    simp only [sl, det_row, submatrix_apply, h, Finset.prod_mul_distrib, ← pw_sum, Finset.sum_sub_distrib, Finset.mul_sum, id]
    --> ⊢ ∑ x, ↑↑(Equiv.Perm.sign x) * (pw C.κ (∑ x_1, ↑(x x_1) - ∑ x, ↑(k x)) t * ∏ x_1, V (k x_1) (x x_1)) = ∑ i, pw C.κ (∑ j, ↑j - ∑ x, ↑(k x)) t * (↑↑(Equiv.Perm.sign i) * ∏ i_1, V (k i_1) (i i_1))
    congr! 1 with π; rw [Equiv.sum_comp π Subtype.val]; /-> π : Equiv.Perm ↥F;  a✝ : π ∈ Finset.univ  ⊢ ↑↑(Equiv.Perm.sign π) * (pw C.κ (∑ i, ↑i - ∑ x, ↑(k x)) t * ∏ x, V (k x) (π x)) = pw C.κ (∑ j, ↑j - ∑ x, ↑(k x)) t * (↑↑(Equiv.Perm.sign π) * ∏ i, V (k i) (π i)) -/ ring
  have n : ‖sl V'‖ = ‖sl V‖ := by simp [EuclideanSpace.norm_eq, e]
  suffices C.ev (nsl V') (fun i => x i + t) = pw C.κ (∑ j : F, j.1) t * C.ev (nsl V) x by simp [this]
  simp only [Tor.ev, Finset.mul_sum, nsl, n, PiLp.smul_apply, e, Tor.E_shift, Complex.real_smul]
  --> ⊢ ∑ x_1, C.E (fun i => ↑(x_1 i)) x * pw C.κ (∑ i, ↑(x_1 i)) t * (↑‖sl V‖⁻¹ * (pw C.κ (∑ j, ↑j - ∑ i, ↑(x_1 i)) t * (sl V).ofLp x_1)) = ∑ i, pw C.κ (∑ j, ↑j) t * (C.E (fun i_1 => ↑(i i_1)) x * (↑‖sl V‖⁻¹ * (sl V).ofLp i))
  congr! 1 with k
  --> k : ↥F → ↥K;  a✝ : k ∈ Finset.univ
  --> ⊢ C.E (fun i => ↑(k i)) x * pw C.κ (∑ i, ↑(k i)) t * (↑‖sl V‖⁻¹ * (pw C.κ (∑ j, ↑j - ∑ i, ↑(k i)) t * (sl V).ofLp k)) = pw C.κ (∑ j, ↑j) t * (C.E (fun i => ↑(k i)) x * (↑‖sl V‖⁻¹ * (sl V).ofLp k))
  conv_rhs => rw [← sub_add_cancel (∑ j : F, j.1) (∑ i, (k i).1), pw_add]
  --> ⊢ … = pw C.κ (∑ j, ↑j - ∑ i, ↑(k i)) t * pw C.κ (∑ i, ↑(k i)) t * …
  ring

lemma Ψ_int {E} [NormedAddCommGroup E] [NormedSpace ℝ E] {f : (C.I → Space) → E} (hf : Continuous f := by fun_prop) :
    ∫ z, ‖C.Ψ z‖^2 • f z ∂C.m _ = ∫ x, ∫ y, ‖C.ev (C.c x) y‖^2 • f (Sum.elim x y) ∂C.m _ ∂C.μ := by
  rw [C.split (by fun_prop), Sea.int_μ]
  --> ⊢ ∫ (x : ↥C.A.F → Space), ∫ (y : ↥C.B.F → Space), ‖C.Ψ (x ⊕ᵥ y)‖ ^ 2 • f (x ⊕ᵥ y) ∂C.m ↥C.B.F ∂C.m ↥C.A.F = ∫ (x : ↥C.A.F → Space), ‖C.ev C.A.c x‖ ^ 2 • … ∂C.m ↥C.A.F
  simp only [Ψ, Sum.elim_inl, Sum.elim_inr, norm_mul, mul_pow, mul_smul, integral_smul]

lemma Ψ_dens : C.Dens (‖C.Ψ ·‖^2) := by
  refine ⟨by fun_prop, fun x y h => by simp only [C.Ψ_per x y h], fun z t => ?_, ?_⟩
  --> z : C.I → Space;  t : Space  ⊢ ‖C.Ψ fun i => z i + t‖ ^ 2 = ‖C.Ψ z‖ ^ 2
  · have e (S : Sea C.η) (k : S.K) (j : S.F) : S.inc k j = pw C.κ (j - k) t * S.inc k j := by simp +contextual [Sea.inc]
    simp only [Ψ, norm_mul]
    --> ⊢ (‖C.ev C.A.c fun i => z (Sum.inl i) + t‖ * ‖C.ev (C.c fun i => z (Sum.inl i) + t) fun i => z (Sum.inr i) + t‖) ^ 2 = (‖C.ev C.A.c fun i => z (Sum.inl i)‖ * ‖C.ev (C.c fun i => z (Sum.inl i)) fun i => z (Sum.inr i)‖) ^ 2
    refine congrArg₂ (fun a b : ℝ => (a*b)^2) ?_ ?_
    --> ⊢ ‖C.ev C.A.c fun i => z (Sum.inl i) + t‖ = ‖C.ev C.A.c fun i => z (Sum.inl i)‖
    · exact C.ev_shift (e _) _
    --> ⊢ ‖C.ev (C.c fun i => z (Sum.inl i) + t) fun i => z (Sum.inr i) + t‖ = ‖C.ev (C.c fun i => z (Sum.inl i)) fun i => z (Sum.inr i)‖
    · refine C.ev_shift (fun k j => ?_) _
      --> k : ↥C.B.K;  j : ↥C.B.F
      --> ⊢ C.V (fun i => z (Sum.inl i) + t) k j = pw C.κ (↑j - ↑k) t * C.V (fun i => z (Sum.inl i)) k j
      simp only [V_at, Tor.rho, pw_shift, ← Finset.sum_mul]
      --> ⊢ C.B.inc k j - ↑((1 - C.B.n ↑k) * C.B.n ↑j * C.U (↑j - ↑k)) * ((∑ i, pw C.κ (↑j - ↑k) (z (Sum.inl i))) * pw C.κ (↑j - ↑k) t) = pw C.κ (↑j - ↑k) t * (C.B.inc k j - ↑((1 - C.B.n ↑k) * C.B.n ↑j * C.U (↑j - ↑k)) * ∑ i, pw C.κ (↑j - ↑k) (z (Sum.inl i)))
      linear_combination e _ k j
  --> ⊢ ∫ (x : C.I → Space), ‖C.Ψ x‖ ^ 2 ∂C.m C.I = 1
  · simpa [C.ev_norm, (C.qf _).one] using C.Ψ_int (f := fun _ => (1:ℝ))

def t (q : Z3) (x : C.X) : ℂ := (sh _ q 1 * C.γ x).trace
@[fun_prop] lemma t_cont (q) : Continuous (C.t q) := by unfold t; /-> ⊢ Continuous fun x => (sh C.B.K q 1 * C.γ x).trace -/ fun_prop
lemma rho_c {q} (hq : nr C.η q ≤ 40) (x y) : C.ev (dG (sh _ q 1) (C.c x)) y = C.rho q y * C.ev (C.c x) y :=
  (C.supp x).rho (fun l h => C.B.addK (by linarith)) _ _

lemma t_mean {q} (hq : Sea.Ok C.η q) : ∫ x, C.t q x ∂C.μ = 0 := by
  have h := C.Ψ_int (f := fun z => C.rho q fun i => z (.inr i))
  --> h : ∫ (z : C.I → Space), ‖C.Ψ z‖ ^ 2 • C.rho q fun i => z (Sum.inr i) ∂C.m C.I = ∫ (x : ↥C.A.F → Space), ∫ (y : ↥C.B.F → Space), ‖C.ev (C.c x) y‖ ^ 2 • C.rho q fun i => (x ⊕ᵥ y) (Sum.inr i) ∂C.m ↥C.B.F ∂C.μ
  rw [C.charged (by fun_prop) (fun x y h => by simp only [C.Ψ_per x y h, Tor.rho, h]) hq.1 fun x t => by
    --> x : C.I → Space;  t : Space
    --> ⊢ (‖C.Ψ fun i => x i + t‖ ^ 2 • C.rho q fun i => (fun i => x i + t) (Sum.inr i)) = (‖C.Ψ x‖ ^ 2 • C.rho q fun i => x (Sum.inr i)) * pw C.κ q t
    simp only [C.Ψ_dens.inv x t, Tor.rho, pw_shift, ← Finset.sum_mul, smul_mul_assoc]] at h
  --> h : 0 = ∫ (x : ↥C.A.F → Space), ∫ (y : ↥C.B.F → Space), ‖C.ev (C.c x) y‖ ^ 2 • C.rho q fun i => (x ⊕ᵥ y) (Sum.inr i) ∂C.m ↥C.B.F ∂C.μ
  rw [h]; congr 1; ext x
  --> x : ↥C.A.F → Space
  --> ⊢ C.t q x = ∫ (y : ↥C.B.F → Space), ‖C.ev (C.c x) y‖ ^ 2 • C.rho q fun i => (x ⊕ᵥ y) (Sum.inr i) ∂C.m ↥C.B.F
  rw [t, ← (C.qf x).mean, ← C.ev_inner]; congr 1; ext y
  --> y : ↥C.B.F → Space  ⊢ (starRingEnd ℂ) (C.ev (C.c x) y) * C.ev ((dG (sh C.B.K q 1)) (C.c x)) y = …
  simp [C.rho_c hq.2, ← Complex.mul_conj']; /-> ⊢ (starRingEnd ℂ) (C.ev (C.c x) y) * (C.rho q y * C.ev (C.c x) y) = C.ev (C.c x) y * (starRingEnd ℂ) (C.ev (C.c x) y) * C.rho q fun i => y i -/ ring

def SF (q : Z3) : ℝ := ∫ z, ‖C.Ψ z‖^2 * ‖C.rho q z‖^2 ∂C.m _
lemma SF_eq0 (q) : C.SF q = ∫ x, ∫ y, ‖(C.rho q x + C.rho q y) * C.ev (C.c x) y‖^2 ∂C.m _ ∂C.μ := by
  refine (C.Ψ_int (f := fun z => ‖C.rho q z‖^2)).trans ?_
  --> ⊢ ∫ (x : ↥C.A.F → Space), ∫ (y : ↥C.B.F → Space), ‖C.ev (C.c x) y‖ ^ 2 • ‖C.rho q (x ⊕ᵥ y)‖ ^ 2 ∂C.m ↥C.B.F ∂C.μ = …
  simp only [Tor.rho, Fintype.sum_sum_type, Sum.elim_inl, Sum.elim_inr, norm_mul, mul_pow, smul_eq_mul, mul_comm]
lemma SF_eq {q} (hq : nr C.η q ≤ 40) : C.SF q = ∫ x, ‖C.rho q x + C.t q x‖^2 + hs ((1 - C.γ x) * sh _ q 1 * C.γ x) ∂C.μ := by
  rw [SF_eq0]; congr 1; ext x
  --> x : ↥C.A.F → Space
  --> ⊢ ∫ (y : ↥C.B.F → Space), ‖(C.rho q x + C.rho q y) * C.ev (C.c x) y‖ ^ 2 ∂C.m ↥C.B.F = …
  rw [← (C.qf x).var, add_smul, add_assoc, t, ← (C.qf x).q1, ← C.ev_norm]
  --> ⊢ … = ∫ (x_1 : ↥C.B.F → Space), ‖C.ev (C.rho q x • C.c x + (dG (sh C.B.K q 1)) (C.c x)) x_1‖ ^ 2 ∂C.m ↥C.B.F
  simp only [C.ev_add, C.ev_smul, C.rho_c hq, add_mul]

lemma far {K : Finset Z3} {ι : Type} [Fintype ι] [DecidableEq ι] {c : Ten K ι} (h : Supp (nr C.η · ≤ 7) c) (h1 : ‖c‖ = 1) {q} (hq : 14 < nr C.η q) (a : ℂ) :
    ∫ y, ‖(a + C.rho q y) * C.ev c y‖^2 ∂C.m _ = ‖a‖^2 + Fintype.card ι := by
  have key (m : ι → Z3) (i) (hm : m i = q) : ∫ y, C.E m y * (C.ev c y * conj (C.ev c y)) ∂C.m _ = 0 := by
    simp only [Tor.ev, map_sum, Finset.sum_mul_sum]; simp only [Finset.mul_sum]
    --> ⊢ ∫ (y : ι → Space), ∑ x, ∑ i, C.E m y * (C.E (fun i => ↑(x i)) y * c.ofLp x * (starRingEnd ℂ) (C.E (fun i_1 => ↑(i i_1)) y * c.ofLp i)) ∂C.m ι = 0
    rw [integral_finset_sum _ fun _ _ => cint]; refine Finset.sum_eq_zero fun k _ => ?_
    --> k : ι → ↥K;  x✝ : k ∈ Finset.univ
    --> ⊢ ∫ (a : ι → Space), ∑ i, C.E m a * (C.E (fun i => ↑(k i)) a * c.ofLp k * (starRingEnd ℂ) (C.E (fun i_1 => ↑(i i_1)) a * c.ofLp i)) ∂C.m ι = 0
    rw [integral_finset_sum _ fun _ _ => cint]; refine Finset.sum_eq_zero fun l _ => ?_
    --> l : ι → ↥K;  x✝ : l ∈ Finset.univ
    --> ⊢ ∫ (a : ι → Space), C.E m a * (C.E (fun i => ↑(k i)) a * c.ofLp k * (starRingEnd ℂ) (C.E (fun i => ↑(l i)) a * c.ofLp l)) ∂C.m ι = 0
    trans ∫ y, C.E (fun i => m i + k i - l i) y * (c k * conj (c l)) ∂C.m _
    --> ⊢ … = ∫ (y : ι → Space), C.E (fun i => m i + ↑(k i) - ↑(l i)) y * (c.ofLp k * (starRingEnd ((fun x => ℂ) l)) (c.ofLp l)) ∂C.m ι
    · congr 1; ext y; simp [Tor.E, pw_sub, pw_add, Finset.prod_mul_distrib]; /-> y : ι → Space  ⊢ (∏ i, pw C.κ (m i) (y i)) * ((∏ x, pw C.κ (↑(k x)) (y x)) * c.ofLp k * ((∏ x, (starRingEnd ℂ) (pw C.κ (↑(l x)) (y x))) * (starRingEnd ℂ) (c.ofLp l))) = (((∏ i, pw C.κ (m i) (y i)) * ∏ x, pw C.κ (↑(k x)) (y x)) * ∏ x, (starRingEnd ℂ) (pw C.κ (↑(l x)) (y x))) * (c.ofLp k * (starRingEnd ℂ) (c.ofLp l)) -/ ring
    --> ⊢ ∫ (y : ι → Space), C.E (fun i => m i + ↑(k i) - ↑(l i)) y * (c.ofLp k * (starRingEnd ((fun x => ℂ) l)) (c.ofLp l)) ∂C.m ι = 0
    rw [integral_mul_const, C.E_int]
    --> ⊢ (if (fun i => m i + ↑(k i) - ↑(l i)) = 0 then 1 else 0) * … = 0
    by_contra e; simp at e
    --> e : (fun i => m i + ↑(k i) - ↑(l i)) = 0 ∧ ¬c.ofLp k = 0 ∧ ¬c.ofLp l = 0  ⊢ False
    have := nr_sub C.η (l i) (k i)
    --> this : nr C.η (↑(l i) - ↑(k i)) ≤ nr C.η ↑(l i) + nr C.η ↑(k i)
    rw [← sub_eq_zero.1 (congrFun e.1 i), add_sub_cancel_right, sub_eq_zero.1 (congrFun e.1 i), hm] at this
    --> this : nr C.η q ≤ nr C.η ↑(l i) + nr C.η ↑(k i)
    linarith [h k e.2.1 i, h l e.2.2 i]
  --> key : ∀ (m : ι → Z3) (i : ι), m i = q → ∫ (y : ι → Space), C.E m y * (C.ev c y * (starRingEnd ℂ) (C.ev c y)) ∂C.m ι = 0
  have s (i : ι) (y) : pw C.κ q (y i) = C.E (Pi.single i q) y := by rw [Tor.E, Fintype.prod_eq_single i] <;> simp +contextual
  have n : ∫ y, C.ev c y * conj (C.ev c y) ∂C.m _ = 1 := by simpa [h1, mul_comm] using C.ev_inner c c
  --> n : ∫ (y : ι → Space), C.ev c y * (starRingEnd ℂ) (C.ev c y) ∂C.m ι = 1
  have k1 : ∫ y, C.rho q y * (C.ev c y * conj (C.ev c y)) ∂C.m _ = 0 := by
    simp only [Tor.rho, Finset.sum_mul, s]
    --> ⊢ ∫ (y : ι → Space), ∑ i, C.E (Pi.single i q) y * (C.ev c y * (starRingEnd ℂ) (C.ev c y)) ∂C.m ι = 0
    rw [integral_finset_sum _ fun _ _ => cint]; /-> ⊢ ∑ i, ∫ (a : ι → Space), C.E (Pi.single i q) a * (C.ev c a * (starRingEnd ℂ) (C.ev c a)) ∂C.m ι = 0 -/ exact Finset.sum_eq_zero fun i _ => key _ i (by simp)
  --> k1 : ∫ (y : ι → Space), C.rho q y * (C.ev c y * (starRingEnd ℂ) (C.ev c y)) ∂C.m ι = 0
  have k2 : ∫ y, C.rho q y * conj (C.rho q y) * (C.ev c y * conj (C.ev c y)) ∂C.m _ = ∑ i : ι, 1 := by
    simp only [Tor.rho, map_sum, Finset.sum_mul_sum, s, C.E_sub]; simp only [Finset.sum_mul]
    --> ⊢ ∫ (y : ι → Space), ∑ x, ∑ i, C.E (Pi.single x q - Pi.single i q) y * … ∂C.m ι = ∑ i, 1
    rw [integral_finset_sum _ fun _ _ => cint]; congr! 1 with i
    --> i : ι;  a✝ : i ∈ Finset.univ
    --> ⊢ ∫ (a : ι → Space), ∑ i_1, C.E (Pi.single i q - Pi.single i_1 q) a * (C.ev c a * (starRingEnd ℂ) (C.ev c a)) ∂C.m ι = 1
    rw [integral_finset_sum _ fun _ _ => cint, Fintype.sum_eq_single i fun j h => key _ i (by simp [h.symm])]
    --> ⊢ ∫ (y : ι → Space), C.E (Pi.single i q - Pi.single i q) y * (C.ev c y * (starRingEnd ℂ) (C.ev c y)) ∂C.m ι = 1
    simpa [Tor.E] using n
  --> k2 : ∫ (y : ι → Space), C.rho q y * (starRingEnd ℂ) (C.rho q y) * (C.ev c y * (starRingEnd ℂ) (C.ev c y)) ∂C.m ι = ∑ i, 1
  have e (r z : ℂ) : ‖(a + r) * z‖^2 = (a * conj a * (z * conj z) + 2 * conj a * (r * (z * conj z)) + r * conj r * (z * conj z)).re := by
    rw [Complex.sq_norm]; simp [Complex.normSq_apply]; ring
  simp only [e]
  --> ⊢ ∫ (y : ι → Space), (a * (starRingEnd ℂ) a * (C.ev c y * (starRingEnd ℂ) (C.ev c y)) + 2 * (starRingEnd ℂ) a * (C.rho q y * (C.ev c y * (starRingEnd ℂ) (C.ev c y))) + C.rho q y * (starRingEnd ℂ) (C.rho q y) * (C.ev c y * (starRingEnd ℂ) (C.ev c y))).re ∂C.m ι = ‖a‖ ^ 2 + ↑(Fintype.card ι)
  rw [← re_int cint, integral_add cint cint, integral_add cint cint, integral_const_mul, integral_const_mul, n, k1, k2]
  --> ⊢ (a * (starRingEnd ℂ) a * 1 + 2 * (starRingEnd ℂ) a * 0 + ∑ i, 1).re = ‖a‖ ^ 2 + ↑(Fintype.card ι)
  simp [Complex.mul_conj, Complex.sq_norm]

lemma SF_far {q} (hq : 14 < nr C.η q) : C.SF q = C.A.F.card + C.B.F.card := by
  simp only [SF_eq0, C.far (C.supp _) (C.qf _).one hq]
  --> ⊢ ∫ (x : ↥C.A.F → Space), ‖C.rho q x‖ ^ 2 + ↑(Fintype.card ↥C.B.F) ∂C.μ = ↑C.A.F.card + ↑C.B.F.card
  rw [integral_add cint cint, Sea.int_μ]
  --> ⊢ ∫ (x : ↥C.A.F → Space), ‖C.ev C.A.c x‖ ^ 2 • ‖C.rho q x‖ ^ 2 ∂C.m ↥C.A.F + ∫ (a : ↥C.A.F → Space), ↑(Fintype.card ↥C.B.F) ∂C.μ = ↑C.A.F.card + ↑C.B.F.card
  simpa [mul_pow, mul_comm] using C.far (fun k h i => (C.A.supp k h i).trans (by norm_num)) C.A.qf.one hq 0

lemma berry {r r' : Z3 → ℂ} (h : ∀ q, r (-q) = conj (r q)) (h' : ∀ q, r' (-q) = conj (r' q)) :
    conj (C.Zr r' * C.γr r).trace = (C.Zr r' * C.γr r).trace := by
  let e : C.B.K ≃ C.B.K := (Equiv.subLeft C.τ).subtypeEquiv fun k => (C.sK k).symm
  have he (k) : (e k).1 = C.τ - k := rfl
  let J : C.M →+* C.M := (starRingEnd ℂ).mapMatrix.comp (reindexAlgEquiv ℂ ℂ e.symm).toRingHom
  have hJ (A k l) : J A k l = conj (A (e k) (e l)) := rfl
  clear_value J e
  have n (k) : C.B.n (C.τ - k) = C.B.n k := by simp [Sea.n, C.sF]
  have j1 : J C.B.P = C.B.P := by ext k l; /-> k l : ↥C.B.K  ⊢ J C.B.P k l = C.B.P k l -/ by_cases h : k = l <;> simp [hJ, Sea.P, dg, h, he, n]
  have j2 {r : Z3 → ℂ} (h : ∀ q, r (-q) = conj (r q)) : J (C.Zr r) = C.Zr r := by
    ext k l; /-> k l : ↥C.B.K  ⊢ J (C.Zr r) k l = C.Zr r k l -/ simp [hJ, Z_at, he, n, ← h, C.hU.sw k.1]
  have j3 (A) : J Aᴴ = (J A)ᴴ := by ext; /-> i✝ j✝ : ↥C.B.K  ⊢ J Aᴴ i✝ j✝ = (J A)ᴴ i✝ j✝ -/ simp [hJ]
  have j4 : J (1 + (C.Zr r)ᴴ * C.Zr r)⁻¹ = (1 + (C.Zr r)ᴴ * C.Zr r)⁻¹ := by
    refine (inv_eq_right_inv ?_).symm
    --> ⊢ (1 + (C.Zr r)ᴴ * C.Zr r) * J (1 + (C.Zr r)ᴴ * C.Zr r)⁻¹ = 1
    simpa [j3, j2 h] using congrArg J (mul_nonsing_inv _ (gram_pos (C.Zr r)).det_pos.ne'.isUnit)
  have j5 : J (C.Zr r' * C.γr r) = C.Zr r' * C.γr r := by simp [γr, gam, Rr, res, j1, j2 h, j2 h', j3, j4]
  conv_rhs => rw [← j5]
  --> ⊢ (starRingEnd ℂ) (C.Zr r' * C.γr r).trace = trace (J (C.Zr r' * C.γr r))
  simp only [trace, diag, hJ, map_sum]; /-> ⊢ ∑ x, (starRingEnd ℂ) ((C.Zr r' * C.γr r) x x) = ∑ i, (starRingEnd ℂ) ((C.Zr r' * C.γr r) (e i) (e i)) -/ exact (e.sum_comp _).symm

def dZ (x : C.X) (i : C.A.F) (d : Fin 3) : C.M := C.Zr fun q => pw C.κ q (x i) * (vec C.κ q d * Complex.I)
lemma c_deriv (x i d) : HasDerivAt (fun t : ℝ => C.c (x + t • dir i d)) (dG ((1 - C.γ x) * C.dZ x i d * C.γ x) (C.c x)) 0 := by
  refine (nsl_deriv (V := fun t : ℝ => C.V (x + t • dir i d)) (A := C.dZ x i d) (fun k h => ?_) (C.V_ne _)).congr_deriv ?_
  --> k : ↥C.B.K;  h : ↥C.B.F
  --> ⊢ HasDerivAt (fun x_1 => C.V (x + x_1 • dir i d) k h) ((C.dZ x i d * C.V (x + 0 • dir i d)) k h) 0
  · have u (r) : Up C.B.P (C.Zr r) := C.B.pj.up _
    rw [V, ← Matrix.mul_assoc, mul_add, dZ, (u _).r, (u _).zero (u _), add_zero, Sea.mul_inc, Z_at]
    --> ⊢ HasDerivAt … (-(↑((1 - C.B.n ↑k) * C.B.n ↑⟨↑h, ⋯⟩ * C.U (↑⟨↑h, ⋯⟩ - ↑k)) * (pw C.κ (↑⟨↑h, ⋯⟩ - ↑k) (x i) * (↑(((_root_.vec C.κ) (↑⟨↑h, ⋯⟩ - ↑k)).ofLp d) * Complex.I)))) 0
    simp only [V_at]
    --> ⊢ HasDerivAt (fun x_1 => C.B.inc k h - ↑((1 - C.B.n ↑k) * C.B.n ↑h * C.U (↑h - ↑k)) * C.rho (↑h - ↑k) (x + x_1 • dir i d)) (-(↑((1 - C.B.n ↑k) * C.B.n ↑h * C.U (↑h - ↑k)) * (pw C.κ (↑h - ↑k) (x i) * (↑(((_root_.vec C.κ) (↑h - ↑k)).ofLp d) * Complex.I)))) 0
    exact (((HasDerivAt.fun_sum fun j _ => C.pw_deriv _ x i j d).congr_deriv (Fintype.sum_eq_single i (by simp +contextual))).const_mul _).const_sub _ |>.congr_deriv (by simp)
  --> ⊢ (dG (C.dZ x i d)) (nsl (C.V (x + 0 • dir i d))) - ⟪nsl (C.V (x + 0 • dir i d)), (dG (C.dZ x i d)) (nsl (C.V (x + 0 • dir i d)))⟫.re • nsl (C.V (x + 0 • dir i d)) = … (C.c x)
  · rw [zero_smul, add_zero, ← c, (C.qf x).mean, (C.qf x).q1, ← Complex.coe_smul, Complex.conj_eq_iff_re.1, add_sub_cancel_left]
    --> ⊢ (starRingEnd ℂ) (C.dZ x i d * C.γ x).trace = (C.dZ x i d * C.γ x).trace
    exact C.berry (C.rho_neg · x) (by simp [pw_neg])

def zs (g : Z3 → ℝ) : ℝ := ∑ l : C.B.K, ∑ k : C.B.K, C.B.n l * ((1 - C.B.n k) * (C.U (k - l)^2 * g (k - l)))
lemma Z_sq (r k l) : ‖C.Zr r k l‖^2 = C.B.n l * ((1 - C.B.n k) * (C.U (k - l)^2 * ‖r (-(k - l))‖^2)) := by
  rw [Z_at, C.hU.sw]; unfold Sea.n; /-> ⊢ ‖-(↑(((1 - if ↑k ∈ C.B.F then 1 else 0) * if ↑l ∈ C.B.F then 1 else 0) * C.U (↑k - ↑l)) * r (↑l - ↑k))‖ ^ 2 = (if ↑l ∈ C.B.F then 1 else 0) * ((1 - if ↑k ∈ C.B.F then 1 else 0) * …) -/ split_ifs <;> simp [mul_pow]

set_option maxHeartbeats 1000000 in
lemma kin_le : ∫ z, kd C.Ψ z ∂C.m _ ≤ ∑ k ∈ C.A.F, nr C.κ k ^ 2 +
    (C.A.F.card * C.zs (nr C.κ ·^2) + ∫ x, (dg _ (nr C.κ ·^2) * C.γ x).trace.re ∂C.μ) := by
  have d1 (x y i d) : fderiv ℝ C.Ψ (Sum.elim x y) (dir (.inl i) d) =
      C.ev (C.ev (C.dv i d C.A.c) x • C.c x + dG ((1 - C.γ x) * (C.ev C.A.c x • C.dZ x i d) * C.γ x) (C.c x)) y := by
    have : HasDerivAt (fun t : ℝ => C.ev (C.c (x + t • dir i d)) y) (C.ev (dG ((1 - C.γ x) * C.dZ x i d * C.γ x) (C.c x)) y) 0 :=
      .fun_sum fun k _ => ((PiLp.proj (𝕜 := ℝ) 2 (fun _ : C.B.F → C.B.K => ℂ) k).hasFDerivAt.comp_hasDerivAt _ (C.c_deriv x i d)).const_mul _
    refine fderiv_line (C.Ψ_smooth _) ((((C.ev_deriv C.A.c x i d).mul this).congr_deriv ?_).congr_of_eventuallyEq (.of_forall fun t => ?_))
    --> ⊢ C.ev (C.dv i d C.A.c) x * C.ev (C.c (x + 0 • dir i d)) y + C.ev C.A.c (x + 0 • dir i d) * C.ev ((dG ((1 - C.γ x) * C.dZ x i d * C.γ x)) (C.c x)) y = …
    · simp [C.ev_add, C.ev_smul]
    --> t : ℝ
    --> ⊢ (fun t => C.Ψ (x ⊕ᵥ y + t • dir (Sum.inl i) d)) t = ((fun t => C.ev C.A.c (x + t • dir i d)) * fun t => C.ev (C.c (x + t • dir i d)) y) t
    · simp [Ψ, dir, Pi.single_apply, Pi.add_def]
  have d2 (x y i d) : fderiv ℝ C.Ψ (Sum.elim x y) (dir (.inr i) d) = C.ev (C.ev C.A.c x • C.dv i d (C.c x)) y := by
    rw [C.ev_smul]
    --> ⊢ (fderiv ℝ C.Ψ (x ⊕ᵥ y)) (dir (Sum.inr i) d) = C.ev C.A.c x * C.ev (C.dv i d (C.c x)) y
    refine fderiv_line (C.Ψ_smooth _) (((C.ev_deriv (C.c x) y i d).const_mul _).congr_of_eventuallyEq (.of_forall fun t => ?_))
    --> t : ℝ
    --> ⊢ (fun t => C.Ψ (x ⊕ᵥ y + t • dir (Sum.inr i) d)) t = (fun y_1 => C.ev C.A.c x * C.ev (C.c x) (y + y_1 • dir i d)) t
    simp [Ψ, dir, Pi.single_apply, Pi.add_def]
  have d3 (x i) : ∑ d, hs (C.dZ x i d) = C.zs (nr C.κ ·^2) := by
    simp only [hs, zs, dZ, Z_sq, Fin.sum_univ_three, ← Finset.sum_add_distrib, nr, norm3, norm_mul, pw_norm, Complex.norm_I, Complex.norm_real, Real.norm_eq_abs, one_mul, mul_one, sq_abs, map_neg, PiLp.neg_apply]
    congr! 2; /-> x✝¹ : ↥C.B.K;  a✝¹ : x✝¹ ∈ Finset.univ;  x✝ : ↥C.B.K;  a✝ : x✝ ∈ Finset.univ  ⊢ (long) -/ ring
  have d4 (a : ℂ) (A : C.M) : hs (a • A) = ‖a‖^2 * hs A := by simp [hs, mul_pow, Finset.mul_sum]
  have d5 : ∑ k ∈ C.A.F, nr C.κ k ^ 2 = ∫ x, ∑ p : _ × _, ‖C.ev (C.dv p.1 p.2 C.A.c) x‖^2 ∂C.m _ := by
    rw [integral_finset_sum _ fun _ _ => cint]
    --> ⊢ ∑ k ∈ C.A.F, nr C.κ k ^ 2 = ∑ i, ∫ (a : ↥C.A.F → Space), ‖C.ev (C.dv i.1 i.2 C.A.c) a‖ ^ 2 ∂C.m ↥C.A.F
    simp only [C.ev_norm, Fintype.sum_prod_type, C.dv_norm C.A.qf]
    --> ⊢ ∑ k ∈ C.A.F, nr C.κ k ^ 2 = ((dg C.A.K fun k => nr C.κ k ^ 2) * C.A.P).trace.re
    rw [← Sea.sum_n]; /-> ⊢ ∑ k, C.A.n ↑k * nr C.κ ↑k ^ 2 = ((dg C.A.K fun k => nr C.κ k ^ 2) * C.A.P).trace.re -/ simp [Sea.P, dg, sq, mul_comm]
  --> d5 : ∑ k ∈ C.A.F, nr C.κ k ^ 2 = ∫ (x : ↥C.A.F → Space), ∑ p, ‖C.ev (C.dv p.1 p.2 C.A.c) x‖ ^ 2 ∂C.m ↥C.A.F
  have cd := (C.Ψ_smooth 1).continuous_fderiv (by simp)
  --> cd : Continuous (fderiv ℝ C.Ψ)
  rw [show C.A.F.card * C.zs (nr C.κ ·^2) = ∫ x, C.A.F.card * C.zs (nr C.κ ·^2) ∂C.μ by simp, ← integral_add cint cint, Sea.int_μ, d5,
    ← integral_add cint cint, C.split (kd_cont (C.Ψ_smooth _))]
  --> ⊢ ∫ (x : ↥C.A.F → Space), ∫ (y : ↥C.B.F → Space), kd C.Ψ (x ⊕ᵥ y) ∂C.m ↥C.B.F ∂C.m ↥C.A.F ≤ ∫ (a : ↥C.A.F → Space), ∑ p, ‖C.ev (C.dv p.1 p.2 C.A.c) a‖ ^ 2 + ‖C.ev C.A.c a‖ ^ 2 • (… + ((dg C.B.K fun x => nr C.κ x ^ 2) * C.γ a).trace.re) ∂C.m ↥C.A.F
  refine integral_mono_of_nonneg (.of_forall fun x => by unfold kd; positivity) cint (.of_forall fun x => ?_)
  --> x : ↥C.A.F → Space  ⊢ (fun x => …) x ≤ (fun a => …) x
  simp only [kd, ← Fintype.sum_prod_type']
  --> ⊢ ∫ (y : ↥C.B.F → Space), ∑ x_1, ‖(fderiv ℝ C.Ψ (x ⊕ᵥ y)) (dir x_1.1 x_1.2)‖ ^ 2 ∂C.m ↥C.B.F ≤ ∑ p, ‖C.ev (C.dv p.1 p.2 C.A.c) x‖ ^ 2 + ‖C.ev C.A.c x‖ ^ 2 • (… + ((dg C.B.K fun x => nr C.κ x ^ 2) * C.γ x).trace.re)
  rw [integral_finset_sum _ fun _ _ => cint (by
    --> x✝¹ : (↥C.A.F ⊕ ↥C.B.F) × Fin 3;  x✝ : x✝¹ ∈ Finset.univ
    --> ⊢ Continuous fun y => ‖(fderiv ℝ C.Ψ (x ⊕ᵥ y)) (dir x✝¹.1 x✝¹.2)‖ ^ 2
    have : Continuous (Sum.elim x : _ → C.I → Space) := continuous_pi (by rintro (i | i) <;> dsimp <;> fun_prop)
    --> this : Continuous (Sum.elim x)
    exact ((cd.comp this).clm_apply continuous_const).norm.pow 2)]
  --> ⊢ ∑ i, ∫ (a : ↥C.B.F → Space), ‖(fderiv ℝ C.Ψ (x ⊕ᵥ a)) (dir i.1 i.2)‖ ^ 2 ∂C.m ↥C.B.F ≤ …
  simp only [Fintype.sum_prod_type, Fintype.sum_sum_type, d1, d2, C.ev_norm, (C.qf x).var, norm_smul, mul_pow, ← Finset.mul_sum, C.dv_norm (C.qf x), Finset.sum_add_distrib,
    smul_eq_mul, mul_add, ← add_assoc]
  --> ⊢ ∑ x_1, ∑ x_2, ‖C.ev (C.dv x_1 x_2 C.A.c) x‖ ^ 2 + ∑ x_1, ∑ x_2, hs ((1 - C.γ x) * C.ev C.A.c x • C.dZ x x_1 x_2 * C.γ x) + ‖C.ev C.A.c x‖ ^ 2 * … ≤ ∑ x_1, ∑ x_2, ‖C.ev (C.dv x_1 x_2 C.A.c) x‖ ^ 2 + ‖C.ev C.A.c x‖ ^ 2 * (↑C.A.F.card * C.zs fun x => nr C.κ x ^ 2) + ‖C.ev C.A.c x‖ ^ 2 * ((dg C.B.K fun x => nr C.κ x ^ 2) * C.γ x).trace.re
  refine add_le_add (add_le_add le_rfl ?_) le_rfl
  --> ⊢ ∑ x_1, ∑ x_2, hs ((1 - C.γ x) * C.ev C.A.c x • C.dZ x x_1 x_2 * C.γ x) ≤ ‖C.ev C.A.c x‖ ^ 2 * (↑C.A.F.card * C.zs fun x => nr C.κ x ^ 2)
  trans ∑ i, ∑ d, hs (C.ev C.A.c x • C.dZ x i d)
  --> ⊢ … ≤ ∑ i, ∑ d, hs (C.ev C.A.c x • C.dZ x i d)
  · exact Finset.sum_le_sum fun i _ => Finset.sum_le_sum fun d _ => ((C.qf x).ctr.right _).trans ((C.qf x).compl.ctr _)
  --> ⊢ ∑ i, ∑ d, hs (C.ev C.A.c x • C.dZ x i d) ≤ ‖C.ev C.A.c x‖ ^ 2 * (↑C.A.F.card * C.zs fun x => nr C.κ x ^ 2)
  · simp [d4, ← Finset.mul_sum, d3, mul_left_comm]

def TN (t : ℝ) : Prop := ∀ (A : C.M) y, Ctr A → ‖(A * C.Zr (pw C.κ · y)).trace‖ ≤ t

lemma ctr_sh (K : Finset Z3) (q) : Ctr (sh K q 1) := by
  refine ctr_of (K := K) (dg K fun k => if k + q ∈ K then 0 else 1) ?_
  --> ⊢ ((sh K q 1)ᴴ * sh K q 1 + (dg K fun k => if k + q ∈ K then 0 else 1)ᴴ * dg K fun k => if k + q ∈ K then 0 else 1) = 1
  ext k l
  --> k l : ↥K  ⊢ … k l = 1 k l
  rw [Matrix.add_apply, show ((sh K q 1)ᴴ * sh K q 1) k l = _ from mul_sh (fun m => star (if m = k.1 + q then ((1:ℝ):ℂ) else 0)) q 1 l]
  --> ⊢ (if ↑l + q ∈ K then star (if ↑l + q = ↑k + q then ↑1 else 0) * ↑(1 ↑l) else 0) + (… * …) k l = 1 k l
  by_cases h : k = l <;> by_cases h' : l.1 + q ∈ K <;> simp [dg, Matrix.one_apply, h, h', eq_comm (a := l)]

lemma t_var {t q} (ht : C.TN t) (hq : Sea.Ok C.η q) : ∫ x, ‖C.t q x‖^2 ∂C.μ ≤ C.A.F.card * (2*t)^2 := by
  let G (i : C.A.F) (x : C.X) := (sh _ q 1 * C.γr fun p => ∑ j ∈ {i}ᶜ, pw C.κ p (x j)).trace
  have cG (i) : Continuous (G i) := by fun_prop
  have e (f : C.X → ℂ) : ∫ x, ‖f x‖^2 ∂C.μ = ‖sl C.A.inc‖⁻¹^2 * ∫ x, ‖f x * C.Det (fun h : C.A.F => h) x‖^2 ∂C.m _ := by
    rw [Sea.int_μ, ← integral_const_mul]; congr 1; ext x; simp [Sea.ev_c]; /-> x : ↥C.A.F → Space  ⊢ (‖sl C.A.inc‖⁻¹ * ‖C.Det (fun h => ↑h) x‖) ^ 2 * ‖f x‖ ^ 2 = (‖sl C.A.inc‖ ^ 2)⁻¹ * (‖f x‖ * ‖C.Det (fun h => ↑h) x‖) ^ 2 -/ ring
  --> e : ∀ (f : C.X → ℂ), ∫ (x : ↥C.A.F → Space), ‖f x‖ ^ 2 ∂C.μ = ‖sl C.A.inc‖⁻¹ ^ 2 * ∫ (x : ↥C.A.F → Space), ‖f x * C.Det (fun h => ↑h) x‖ ^ 2 ∂C.m ↥C.A.F
  have := C.poincare (fun h : C.A.F => h) (C.t_cont q) (fun x y h => by simp only [Cfg.t, γ, Tor.rho, h]) cG (fun i x y h => by simp only [G, h])
    (fun i x y => by unfold G; congr 3; ext p; exact Finset.sum_congr rfl (by simp +contextual)) (fun x π => by simp only [Cfg.t, γ, rho_perm]) (by
      --> ⊢ ∫ (x : ↥C.A.F → Space), C.t q x * C.Det (fun h => ↑h) x * (starRingEnd ℂ) (C.Det (fun h => ↑h) x) ∂C.m ↥C.A.F = 0
      refine (mul_eq_zero_iff_left (a := (‖sl C.A.inc‖⁻¹^2 : ℂ)) (by simp [C.A.sl_ne C.A.P_inc])).1 ?_
      --> ⊢ ↑‖sl C.A.inc‖⁻¹ ^ 2 * … = 0
      rw [← C.t_mean hq, Sea.int_μ, ← integral_const_mul]; congr 1; ext x
      --> x : ↥C.A.F → Space
      --> ⊢ ↑‖sl C.A.inc‖⁻¹ ^ 2 * (C.t q x * C.Det (fun h => ↑h) x * …) = ‖C.ev C.A.c x‖ ^ 2 • C.t q x
      rw [mul_assoc, Complex.mul_conj']; simp [Sea.ev_c]; /-> ⊢ (↑‖sl C.A.inc‖ ^ 2)⁻¹ * (C.t q x * ↑‖C.Det (fun h => ↑h) x‖ ^ 2) = ((↑‖sl C.A.inc‖)⁻¹ * ↑‖C.Det (fun h => ↑h) x‖) ^ 2 * C.t q x -/ ring)
  --> this : ∫ (x : ↥C.A.F → Space), ‖C.t q x * C.Det (fun h => ↑h) x‖ ^ 2 ∂C.m ↥C.A.F ≤ ∑ i, ∫ (x : ↥C.A.F → Space), ‖(C.t q x - G i x) * C.Det (fun h => ↑h) x‖ ^ 2 ∂C.m ↥C.A.F
  grw [e, this, Finset.mul_sum]
  --> ⊢ ∑ i, ‖sl C.A.inc‖⁻¹ ^ 2 * ∫ (x : ↥C.A.F → Space), ‖(C.t q x - G i x) * C.Det (fun h => ↑h) x‖ ^ 2 ∂C.m ↥C.A.F ≤ ↑C.A.F.card * (2 * t) ^ 2
  refine (Finset.sum_le_sum (g := fun _ => ∫ _, (2*t)^2 ∂C.μ) fun i _ => ?_).trans (by simp)
  --> i : ↥C.A.F;  x✝ : i ∈ Finset.univ  ⊢ … ≤ ∫ (x : ↥C.A.F → Space), (2 * t) ^ 2 ∂C.μ
  rw [← e]
  --> ⊢ ∫ (x : ↥C.A.F → Space), ‖C.t q x - G i x‖ ^ 2 ∂C.μ ≤ ∫ (x : ↥C.A.F → Space), (2 * t) ^ 2 ∂C.μ
  refine integral_mono cint cint fun x => pow_le_pow_left₀ (norm_nonneg _) ((C.th _).diff (C.th _) (ctr_sh _ q) fun A hA => ?_) 2
  --> x : ↥C.A.F → Space;  A : Matrix ↥C.B.K ↥C.B.K ℂ;  hA : Ctr A
  --> ⊢ ‖(A * ((C.Zr fun x_1 => C.rho x_1 x) - C.Zr fun p => ∑ j ∈ {i}ᶜ, pw C.κ p (x j))).trace‖ ≤ t
  refine le_trans (le_of_eq ?_) (ht A (x i) hA)
  --> ⊢ … = ‖(A * C.Zr fun x_1 => pw C.κ x_1 (x i)).trace‖
  congr 3; ext k l
  --> k l : ↥C.B.K  ⊢ … k l = C.Zr (fun x_1 => pw C.κ x_1 (x i)) k l
  simp only [Matrix.sub_apply, Z_at, Tor.rho, Fintype.sum_eq_add_sum_compl i]; /-> ⊢ -(↑((1 - C.B.n ↑k) * C.B.n ↑l * C.U (↑l - ↑k)) * (pw C.κ (↑l - ↑k) (x i) + ∑ i ∈ {i}ᶜ, pw C.κ (↑l - ↑k) (x i))) - -(↑((1 - C.B.n ↑k) * C.B.n ↑l * C.U (↑l - ↑k)) * ∑ i ∈ {i}ᶜ, pw C.κ (↑l - ↑k) (x i)) = -(↑((1 - C.B.n ↑k) * C.B.n ↑l * C.U (↑l - ↑k)) * pw C.κ (↑l - ↑k) (x i)) -/ ring
end Cfg
end

-- Ener
noncomputable section
open MeasureTheory Matrix Mat Finset
open scoped ComplexConjugate

namespace Mat
variable {K : Finset Z3}
def rn (A : Matrix K K ℂ) (k : K) : ℝ := ∑ l, ‖A k l‖^2
@[fun_prop] lemma rn_cont (k : K) : Continuous (rn · k) := continuous_finset_sum _ fun i _ => (continuous_id.matrix_elem k i).norm.pow 2
lemma hs_rn (A : Matrix K K ℂ) : hs A = ∑ k, rn A k := sum_comm
lemma rn_dg (g) (A : Matrix K K ℂ) (k : K) : rn (dg K g * A) k = g k ^ 2 * rn A k := by simp [rn, dg, mul_pow, Finset.mul_sum]
lemma rn_hs (A : Matrix K K ℂ) (k : K) : rn Aᴴ k = hs (A * diagonal (Pi.single k 1)) := by
  rw [hs, Fintype.sum_eq_single k] <;> simp +contextual [rn]
@[simp] lemma dg_adj (g) : (dg K g)ᴴ = dg K g := by simp [dg]
lemma ip_eq (A B : Matrix K K ℂ) : ip A B = ∑ l, ∑ k, (A k l * Bᴴ l k).re := by simp [ip, trace, Matrix.mul_apply]
@[fun_prop] lemma ip_cont {α} [TopologicalSpace α] {A B : α → Matrix K K ℂ} (a : Continuous A) (b : Continuous B) :
    Continuous fun x => ip (A x) (B x) := by unfold ip; /-> ⊢ Continuous fun x => ((A x)ᴴ * B x).trace.re -/ fun_prop
lemma Th.half {P Z R : Matrix K K ℂ} (h : Th P Z R) (X Y : Matrix K K ℂ) : hs ((R + R - 1) * X) ≤ hs X ∧
    hs (Z * (R + R - 1) * X + Z * (R + R) * Y) ≤ hs (Z * X) + hs Y := by
  constructor
  --> ⊢ hs ((R + R - 1) * X) ≤ hs X
  · have h1 := hs_nonneg (Z * R * X)
    --> h1 : 0 ≤ hs (Z * R * X)
    revert h1; simp only [hs_eq]; mnf h
    --> ⊢ 0 ≤ (Xᴴ * (R * X) - Xᴴ * (R * (R * X))).trace.re → (Xᴴ * (R * (R * X)) + Xᴴ * (R * (R * X)) - Xᴴ * (R * X) + (Xᴴ * (R * (R * X)) + Xᴴ * (R * (R * X)) - Xᴴ * (R * X)) - (Xᴴ * (R * X) + Xᴴ * (R * X) - Xᴴ * X)).trace.re ≤ (Xᴴ * X).trace.re
    simp only [trace_sub, trace_add, Complex.sub_re, Complex.add_re]; intro; /-> h1✝ : 0 ≤ (Xᴴ * (R * X)).trace.re - (Xᴴ * (R * (R * X))).trace.re  ⊢ (Xᴴ * (R * (R * X))).trace.re + (Xᴴ * (R * (R * X))).trace.re - (Xᴴ * (R * X)).trace.re + ((Xᴴ * (R * (R * X))).trace.re + (Xᴴ * (R * (R * X))).trace.re - (Xᴴ * (R * X)).trace.re) - ((Xᴴ * (R * X)).trace.re + (Xᴴ * (R * X)).trace.re - (Xᴴ * X).trace.re) ≤ (Xᴴ * X).trace.re -/ linarith
  --> ⊢ hs (Z * (R + R - 1) * X + Z * (R + R) * Y) ≤ hs (Z * X) + hs Y
  have c : Ctr (gam P Z R + gam P Z R - 1) := ctr_of 0 (by simp [h.gpj.adj, h.gpj.sq, mul_add, add_mul, mul_sub, sub_mul])
  have e : Z * (R + R - 1) * X + Z * (R + R) * Y = (1 - P) * (gam P Z R + gam P Z R - 1) * (P * Y - Z * X) := by
    have z : Z * (Z * X) = 0 := by rw [← mul_assoc, Up.zero ⟨h.zp, h.pz⟩ ⟨h.zp, h.pz⟩, zero_mul]
    mnf h; /-> ⊢ Z * (R * X) + Z * (R * X) - Z * X + (Z * (R * Y) + Z * (R * Y)) = R * Y - R * Y + Z * (R * Y) + (R * Y - R * Y + Z * (R * Y)) - (P * Y - P * Y) - (P * X - R * X - (P * X - R * X) + (Z * X - Z * (R * X)) + (P * X - R * X - (P * X - R * X) + (Z * X - Z * (R * X))) - Z * X) -/ abel
  grw [e, h.compl.ctr.mul c _, ← h.toPj.ctr Y]
  --> ⊢ hs (P * Y - Z * X) ≤ hs (Z * X) + hs (P * Y)
  simp only [hs_eq]; mnf h; /-> ⊢ (Yᴴ * (P * Y) - (0 - Xᴴ * (Zᴴ * (Z * X)))).trace.re ≤ (Xᴴ * (Zᴴ * (Z * X))).trace.re + (Yᴴ * (P * Y)).trace.re -/ simp [add_comm]
end Mat
lemma sq_add_le {E} [SeminormedAddCommGroup E] (u v : E) {t : ℝ} (ht : 0 < t) : ‖u + v‖^2 ≤ (1+t) * ‖u‖^2 + (1+1/t) * ‖v‖^2 := by
  grw [norm_add_le]; field_simp; /-> ⊢ (‖u‖ + ‖v‖) ^ 2 * t ≤ ‖u‖ ^ 2 * t * (1 + t) + ‖v‖ ^ 2 * (t + 1) -/ nlinarith [sq_nonneg (t*‖u‖-‖v‖)]

namespace Sea
variable {η : ℝ} (S : Sea η)
def Bs : Finset Z3 := S.K.filter (nr η · ≤ 20)
lemma mem_Bs {q} : q ∈ S.Bs ↔ nr η q ≤ 20 := by simpa [Bs] using fun h => S.hK _ (by linarith)
lemma Bs_neg (f : Z3 → ℝ) : ∑ q ∈ S.Bs, f (-q) = ∑ q ∈ S.Bs, f q := sum_equiv (Equiv.neg _) (by simp [mem_Bs]) (by simp)
lemma reidx {M} [AddCommMonoid M] (f : Z3 → M) (k) (h : ∀ q, f (k+q) ≠ 0 → k+q ∈ S.K ∧ nr η q ≤ 20) : ∑ m : S.K, f m = ∑ q ∈ S.Bs, f (k+q) := by
  rw [sum_coe_sort]; symm
  --> ⊢ ∑ q ∈ S.Bs, f (k + q) = ∑ i ∈ S.K, f i
  exact sum_bij_ne_zero (fun q _ _ => k+q) (fun q _ e => (h q e).1) (by simp)
    (fun m _ e => ⟨m-k, S.mem_Bs.2 (h _ (by simpa)).2, by simpa, by simp⟩) (by simp)
lemma sum_ph (f : Z3 → Z3 → ℝ) (h : ∀ l q, 20 < nr η q → f l (l+q) = 0) :
    ∑ l : S.K, ∑ k : S.K, S.n l * ((1 - S.n k) * f l k) = ∑ q ∈ S.Bs, ∑ l ∈ S.F, (1 - S.n (l+q)) * f l (l+q) := by
  simp only [← Finset.mul_sum]
  --> ⊢ ∑ x, S.n ↑x * ∑ i, (1 - S.n ↑i) * f ↑x ↑i = ∑ q ∈ S.Bs, ∑ l ∈ S.F, (1 - S.n (l + q)) * f l (l + q)
  rw [S.sum_n fun l => ∑ k : S.K, (1 - S.n k) * f l k, sum_comm (s := S.Bs)]
  --> ⊢ ∑ k ∈ S.F, ∑ k_1, (1 - S.n ↑k_1) * f k ↑k_1 = ∑ y ∈ S.F, ∑ x ∈ S.Bs, (1 - S.n (y + x)) * f y (y + x)
  refine sum_congr rfl fun l hl => S.reidx (fun k => (1 - S.n k) * f l k) l fun q e => ?_
  --> l : Z3;  hl : l ∈ S.F;  q : Z3;  e : (1 - S.n (l + q)) * f l (l + q) ≠ 0  ⊢ l + q ∈ S.K ∧ nr η q ≤ 20
  have := not_lt.1 (mt (h l q) (right_ne_zero_of_mul e))
  --> this : nr η q ≤ 20
  exact ⟨S.addF hl (by linarith), this⟩
lemma sum_ph' (f : Z3 → ℝ) (h : ∀ q, 20 < nr η q → f q = 0) :
    ∑ l : S.K, ∑ k : S.K, S.n l * ((1 - S.n k) * f (k - l)) = ∑ q ∈ S.Bs, S.s q * f q := by
  rw [S.sum_ph (fun l k => f (k-l)) (by simpa)]; /-> ⊢ ∑ q ∈ S.Bs, ∑ l ∈ S.F, (1 - S.n (l + q)) * f (l + q - l) = ∑ q ∈ S.Bs, S.s q * f q -/ simp only [add_sub_cancel_left, s, Finset.sum_mul]
@[simp] lemma n_sq (k) : S.n k ^ 2 = S.n k := by unfold n; /-> ⊢ (if k ∈ S.F then 1 else 0) ^ 2 = if k ∈ S.F then 1 else 0 -/ split_ifs <;> simp
lemma up_zero {X} (h : Up S.P X) (k l : S.K) (e : k.1 ∈ S.F ∨ l.1 ∉ S.F) : X k l = 0 := by
  rcases e with e | e
  --> e : ↑k ∈ S.F
  · simpa [P, dg, n, e] using congrFun₂ h.l k l
  --> e : ↑l ∉ S.F
  · simpa [P, dg, n, e] using (congrFun₂ h.r k l).symm

def Lune (V : Z3 → ℝ) (w : Z3 → Z3 → ℝ) : Prop := ∀ q, V q * ∑ l ∈ S.F, (1 - S.n (l+q)) / w (l+q) l ≤ 1
lemma lune {X} (h : Up S.P X) {V w} (hV : Amp η 14 V) (w0 : ∀ k l, 0 < w k l) (hw : S.Lune V w) :
    ∑ q ∈ S.Bs, V q * ‖(sh S.K q 1 * Xᴴ).trace‖^2 ≤ ∑ k : S.K, ∑ l : S.K, w k l * ‖X k l‖^2 := by
  trans ∑ q ∈ S.Bs, ∑ p : S.K × S.K, if p.1.1 = p.2.1 + q then w p.1 p.2 * ‖X p.1 p.2‖^2 else 0
  --> ⊢ … ≤ ∑ q ∈ S.Bs, ∑ p, if ↑p.1 = ↑p.2 + q then w ↑p.1 ↑p.2 * ‖X p.1 p.2‖ ^ 2 else 0
  · gcongr with q hq
    --> q : Z3;  hq : q ∈ S.Bs
    --> ⊢ V q * ‖(sh S.K q 1 * Xᴴ).trace‖ ^ 2 ≤ ∑ p, if ↑p.1 = ↑p.2 + q then w ↑p.1 ↑p.2 * ‖X p.1 p.2‖ ^ 2 else 0
    have e : ∑ p : S.K × S.K, (if p.1.1 = p.2.1 + q then S.n p.2 * ((1 - S.n (p.2+q)) / w (p.2+q) p.2) else 0) = ∑ l ∈ S.F, (1 - S.n (l+q)) / w (l+q) l := by
      rw [← S.sum_n, Fintype.sum_prod_type_right]; congr! 1 with l
      --> l : ↥S.K;  a✝ : l ∈ univ
      --> ⊢ (∑ x, if ↑(x, l).1 = ↑(x, l).2 + q then S.n ↑(x, l).2 * ((1 - S.n (↑(x, l).2 + q)) / w (↑(x, l).2 + q) ↑(x, l).2) else 0) = S.n ↑l * ((1 - S.n (↑l + q)) / w (↑l + q) ↑l)
      by_cases e : l.1 ∈ S.F
      --> e : ↑l ∈ S.F
      · rw [Fintype.sum_eq_single ⟨_, S.addF (q := q) e (by linarith [S.mem_Bs.1 hq])⟩] <;> simp +contextual
      --> e : ↑l ∉ S.F
      · simp [n, e]
    have c := sum_sq_le_sum_mul_sum_of_sq_le_mul (univ : Finset (S.K × S.K)) (r := fun p => ‖sh S.K q 1 p.1 p.2 * Xᴴ p.2 p.1‖)
      (f := fun p => if p.1.1 = p.2.1 + q then S.n p.2 * ((1 - S.n (p.2+q)) / w (p.2+q) p.2) else 0)
      (g := fun p => if p.1.1 = p.2.1 + q then w p.1 p.2 * ‖X p.1 p.2‖^2 else 0)
      (fun p _ => ite_nonneg (mul_nonneg (S.n0 _) (div_nonneg (S.n1 _) (w0 _ _).le)) le_rfl) (fun p _ => by have := w0 p.1 p.2; positivity) (fun p _ => by
        --> p : ↥S.K × ↥S.K;  x✝ : p ∈ univ
        --> ⊢ ‖sh S.K q 1 p.1 p.2 * Xᴴ p.2 p.1‖ ^ 2 ≤ (if ↑p.1 = ↑p.2 + q then S.n ↑p.2 * ((1 - S.n (↑p.2 + q)) / w (↑p.2 + q) ↑p.2) else 0) * …
        split_ifs with e
        --> e : ↑p.1 = ↑p.2 + q  ⊢ … ≤ … * (w ↑p.1 ↑p.2 * ‖X p.1 p.2‖ ^ 2)
        · by_cases z : p.1.1 ∈ S.F ∨ p.2.1 ∉ S.F
          --> z : ↑p.1 ∈ S.F ∨ ↑p.2 ∉ S.F
          · simp [S.up_zero h _ _ z]
          --> z : ¬(↑p.1 ∈ S.F ∨ ↑p.2 ∉ S.F)
          · push Not at z; /-> z : ↑p.1 ∉ S.F ∧ ↑p.2 ∈ S.F -/ simp [sh, ← e, n, z, (w0 _ _).ne']
        --> e : ¬↑p.1 = ↑p.2 + q  ⊢ ‖sh S.K q 1 p.1 p.2 * Xᴴ p.2 p.1‖ ^ 2 ≤ 0 * 0
        · simp [sh, e])
    --> c : (∑ i, ‖sh S.K q 1 i.1 i.2 * Xᴴ i.2 i.1‖) ^ 2 ≤ (∑ i, if ↑i.1 = ↑i.2 + q then S.n ↑i.2 * ((1 - S.n (↑i.2 + q)) / w (↑i.2 + q) ↑i.2) else 0) * ∑ i, if ↑i.1 = ↑i.2 + q then w ↑i.1 ↑i.2 * ‖X i.1 i.2‖ ^ 2 else 0
    have := hV.nn q
    --> this : 0 ≤ V q
    rw [show (sh S.K q 1 * Xᴴ).trace = ∑ p : S.K × S.K, sh S.K q 1 p.1 p.2 * Xᴴ p.2 p.1 by rw [Fintype.sum_prod_type]; /-> ⊢ (sh S.K q 1 * Xᴴ).trace = ∑ x, ∑ y, sh S.K q 1 (x, y).1 (x, y).2 * Xᴴ (x, y).2 (x, y).1 -/ rfl]
    --> ⊢ V q * ‖∑ p, sh S.K q 1 p.1 p.2 * Xᴴ p.2 p.1‖ ^ 2 ≤ …
    grw [norm_sum_le, c, e, ← mul_assoc]
    --> ⊢ ((V q * ∑ l ∈ S.F, (1 - S.n (l + q)) / w (l + q) l) * ∑ i, if ↑i.1 = ↑i.2 + q then w ↑i.1 ↑i.2 * ‖X i.1 i.2‖ ^ 2 else 0) ≤ …
    exact mul_le_of_le_one_left (sum_nonneg fun p _ => by have := w0 p.1 p.2; positivity) (hw q)
  --> ⊢ (∑ q ∈ S.Bs, ∑ p, if ↑p.1 = ↑p.2 + q then w ↑p.1 ↑p.2 * ‖X p.1 p.2‖ ^ 2 else 0) ≤ ∑ k, ∑ l, w ↑k ↑l * ‖X k l‖ ^ 2
  · rw [sum_comm, Fintype.sum_prod_type]
    --> ⊢ (∑ x, ∑ y, ∑ x_1 ∈ S.Bs, if ↑(x, y).1 = ↑(x, y).2 + x_1 then w ↑(x, y).1 ↑(x, y).2 * ‖X (x, y).1 (x, y).2‖ ^ 2 else 0) ≤ ∑ k, ∑ l, w ↑k ↑l * ‖X k l‖ ^ 2
    gcongr with k _ l
    --> k : ↥S.K;  a✝¹ : k ∈ univ;  l : ↥S.K;  a✝ : l ∈ univ
    --> ⊢ (∑ x ∈ S.Bs, if ↑(k, l).1 = ↑(k, l).2 + x then w ↑(k, l).1 ↑(k, l).2 * ‖X (k, l).1 (k, l).2‖ ^ 2 else 0) ≤ w ↑k ↑l * ‖X k l‖ ^ 2
    have := w0 k l
    --> this : 0 < w ↑k ↑l
    simp only [← sub_eq_iff_eq_add', sum_ite_eq]; split_ifs
    --> h✝ : ↑k - ↑l ∈ S.Bs  ⊢ w ↑k ↑l * ‖X k l‖ ^ 2 ≤ w ↑k ↑l * ‖X k l‖ ^ 2
    · rfl
    --> h✝ : ↑k - ↑l ∉ S.Bs  ⊢ 0 ≤ w ↑k ↑l * ‖X k l‖ ^ 2
    · positivity
end Sea

namespace Cfg
variable (C : Cfg)
def Op (U : Z3 → ℝ) (x : C.X) : C.M := Tor.toe _ U (C.rho · x)
@[fun_prop] lemma Op_cont (U) : Continuous (C.Op U) := by unfold Op; /-> ⊢ Continuous fun x => Tor.toe C.B.K U fun x_1 => C.rho x_1 x -/ fun_prop
lemma Op_adj {r U} (h : Amp C.η r U) (x) : (C.Op U x)ᴴ = C.Op U x := h.herm _ _ _
lemma Z_eq (x) : C.Z x = (1 - C.B.P) * -C.Op C.U x * C.B.P := rfl
lemma _root_.Amp.le {η r U q} (h : Amp η r U) (e : U q ≠ 0) : nr η q ≤ r := not_lt.1 (mt (h.sp q) e)
lemma _root_.Amp.ok {η U q} (h : Amp η 14 U) (e : U q ≠ 0) : Sea.Ok η q := ⟨by rintro rfl; exact e h.z, by linarith [h.le e]⟩
lemma hU' : Amp C.η 14 C.U := { C.hU with sp := fun q h => C.hU.sp q (by linarith) }
variable {U W V : Z3 → ℝ}

/-- `f` is continuous with mean at most `b`. -/
def Ex (f : C.X → ℝ) (b : ℝ) : Prop := Continuous f ∧ ∫ x, f x ∂C.μ ≤ b
section
variable {C} {f g : C.X → ℝ} {a b : ℝ}
lemma Ex.add (h : C.Ex f a) (k : C.Ex g b) : C.Ex (fun x => f x + g x) (a + b) :=
  ⟨h.1.add k.1, by rw [integral_add (cint h.1) (cint k.1)]; /-> ⊢ ∫ (a : C.X), f a ∂C.μ + ∫ (a : C.X), g a ∂C.μ ≤ a + b -/ exact add_le_add h.2 k.2⟩
lemma Ex.mul (h : C.Ex f a) (c : ℝ) (hc : 0 ≤ c := by positivity) : C.Ex (fun x => c * f x) (c * a) :=
  ⟨continuous_const.mul h.1, by grw [integral_const_mul, h.2]⟩
lemma Ex.const (a : ℝ) : C.Ex (fun _ => a) a := ⟨continuous_const, by simp⟩
lemma Ex.sum {ι} {s : Finset ι} {f : ι → C.X → ℝ} {a : ι → ℝ} (h : ∀ i ∈ s, C.Ex (f i) (a i)) : C.Ex (fun x => ∑ i ∈ s, f i x) (∑ i ∈ s, a i) :=
  ⟨continuous_finset_sum _ fun i hi => (h i hi).1, by rw [integral_finset_sum _ fun i hi => cint (h i hi).1]; /-> ⊢ ∑ i ∈ s, ∫ (a : C.X), f i a ∂C.μ ≤ ∑ i ∈ s, a i -/ exact sum_le_sum fun i hi => (h i hi).2⟩
lemma Ex.mono (h : C.Ex f a) (h1 : ∀ x, g x ≤ f x) (h2 : a ≤ b) (hg : Continuous g := by fun_prop) : C.Ex g b :=
  ⟨hg, (integral_mono (cint hg) (cint h.1) h1).trans (h.2.trans h2)⟩
end

lemma entry (hU : Amp C.η 14 U) (hW : Amp C.η 14 W) (d : Z3 → ℝ) (x) (k l : C.B.K) (h : nr C.η k ≤ 40 ∨ nr C.η l ≤ 40) :
    (C.Op U x * dg _ d * C.Op W x : C.M) k l = ∑ q ∈ C.B.Bs, (U q * W (l-k-q) * d (k+q) : ℝ) * (C.rho q x * C.rho (l-k-q) x) := by
  rw [Matrix.mul_apply]; simp only [dg, mul_diagonal]
  --> ⊢ ∑ x_1, C.Op U x k x_1 * ↑(d ↑x_1) * C.Op W x x_1 l = …
  refine (C.B.reidx (fun m => U (m-k) * C.rho (m-k) x * d m * (W (l-m) * C.rho (l-m) x)) k fun q e => ?_).trans (sum_congr rfl fun q _ => ?_)
  --> q : Z3
  --> e : ↑(U (↑k + q - ↑k)) * C.rho (↑k + q - ↑k) x * ↑(d (↑k + q)) * (↑(W (↑l - (↑k + q))) * C.rho (↑l - (↑k + q)) x) ≠ 0
  --> ⊢ ↑k + q ∈ C.B.K ∧ nr C.η q ≤ 20
  · have h1 := hU.le (q := q) (by contrapose! e; /-> e : U q = 0  ⊢ ↑(U (↑k + q - ↑k)) * C.rho (↑k + q - ↑k) x * ↑(d (↑k + q)) * (↑(W (↑l - (↑k + q))) * C.rho (↑l - (↑k + q)) x) = 0 -/ simp [e])
    --> h1 : nr C.η q ≤ 14
    have h2 := hW.le (q := k+q-l) (by contrapose! e; /-> e : W (↑k + q - ↑l) = 0  ⊢ ↑(U (↑k + q - ↑k)) * C.rho (↑k + q - ↑k) x * ↑(d (↑k + q)) * (↑(W (↑l - (↑k + q))) * C.rho (↑l - (↑k + q)) x) = 0 -/ simp [hW.sw l.1, e])
    --> h2 : nr C.η (↑k + q - ↑l) ≤ 14
    exact ⟨C.B.hK _ (by rcases h with h | h <;> linarith [nr_add C.η k q, nr_le C.η (k+q) l]), by linarith⟩
  --> q : Z3;  x✝ : q ∈ C.B.Bs
  --> ⊢ ↑(U (↑k + q - ↑k)) * C.rho (↑k + q - ↑k) x * ↑(d (↑k + q)) * (↑(W (↑l - (↑k + q))) * C.rho (↑l - (↑k + q)) x) = …
  · simp [sub_sub]; /-> ⊢ ↑(U q) * C.rho q x * ↑(d (↑k + q)) * … = ↑(U q) * ↑(W (↑l - (↑k + q))) * ↑(d (↑k + q)) * (C.rho q x * C.rho (↑l - (↑k + q)) x) -/ ring

def row (W d e : Z3 → ℝ) (k : Z3) : ℝ := ∑ Q ∈ C.B.Bs, e (k+Q)^2 * C.A.bq C.B.Bs Q fun q => W q * C.U (Q-q) * d (k+q)
def mean (W d : Z3 → ℝ) (k : Z3) : ℝ := ∑ q ∈ C.B.Bs, W q * C.U q * d (k+q) * C.A.s q
lemma prod_zero (hW : Amp C.η 14 W) {Q} (h : 20 < nr C.η Q) (q) : W q * C.U (Q-q) = 0 := by
  by_contra e; /-> e : ¬W q * C.U (Q - q) = 0  ⊢ False -/ linarith [hW.le (left_ne_zero_of_mul e), C.hU.le (right_ne_zero_of_mul e), nr_le C.η Q q]

lemma row_gen (hW : Amp C.η 14 W) (d : Z3 → Z3 → ℝ) (hd : ∀ Q q, 0 ≤ d Q q) (e : Z3 → ℝ) (z : ℝ) (k : Z3)
    (h : nr C.η k ≤ 40 ∨ ∀ l, e l ≠ 0 → nr C.η l ≤ 40) :
    C.Ex (fun x => ∑ l : C.B.K, e l^2 * ‖∑ q ∈ C.B.Bs, (W q * C.U (l-k-q) * d (l-k) q : ℝ) * (C.rho q x * C.rho (l-k-q) x) - (if l-k = 0 then z else 0 : ℝ)‖^2)
      (∑ Q ∈ C.B.Bs, e (k+Q)^2 * C.A.bq C.B.Bs Q (fun q => W q * C.U (Q-q) * d Q q) + e k^2 * (∑ q ∈ C.B.Bs, W q * C.U q * d 0 q * C.A.s q - z)^2) := by
  have (Q) (hQ : Q ∈ C.B.Bs) := Ex.mul (C := C) (.symm ⟨C.A.var4 C.toTor C.B.Bs (Q := Q) (by linarith [C.B.mem_Bs.1 hQ])
    (c := fun q => W q * C.U (Q-q) * d Q q) (fun q => mul_nonneg (mul_nonneg (hW.nn _) (C.hU.nn _)) (hd _ _))
    (fun q e => (mul_ne_zero_iff.1 (left_ne_zero_of_mul e)).imp hW.ok C.hU'.ok) z, by fun_prop⟩) (e (k+Q)^2)
  --> this : ∀ Q ∈ C.B.Bs, C.Ex (fun x => e (k + Q) ^ 2 * ‖∑ q ∈ C.B.Bs, ↑(W q * C.U (Q - q) * d Q q) * (C.rho q x * C.rho (Q - q) x) - ↑(if Q = 0 then z else 0)‖ ^ 2) (e (k + Q) ^ 2 * ((C.A.bq C.B.Bs Q fun q => W q * C.U (Q - q) * d Q q) + if Q = 0 then (∑ q ∈ C.B.Bs, W q * C.U (Q - q) * d Q q * C.A.s q - z) ^ 2 else 0))
  refine (Ex.sum this).mono (fun x => le_of_eq ?_) (by simp [mul_add, sum_add_distrib, Sea.mem_Bs, C.hU.ev])
  --> x : C.X
  --> ⊢ … = ∑ i ∈ C.B.Bs, e (k + i) ^ 2 * ‖∑ q ∈ C.B.Bs, ↑(W q * C.U (i - q) * d i q) * (C.rho q x * C.rho (i - q) x) - ↑(if i = 0 then z else 0)‖ ^ 2
  refine (C.B.reidx (fun l => e l^2 * ‖∑ q ∈ C.B.Bs, (W q * C.U (l-k-q) * d (l-k) q : ℝ) * (C.rho q x * C.rho (l-k-q) x) - (if l-k = 0 then z else 0 : ℝ)‖^2)
    k fun Q hQ => ?_).trans (by simp only [add_sub_cancel_left])
  --> Q : Z3
  --> hQ : e (k + Q) ^ 2 * ‖∑ q ∈ C.B.Bs, ↑(W q * C.U (k + Q - k - q) * d (k + Q - k) q) * (C.rho q x * C.rho (k + Q - k - q) x) - ↑(if k + Q - k = 0 then z else 0)‖ ^ 2 ≠ 0
  --> ⊢ k + Q ∈ C.B.K ∧ nr C.η Q ≤ 20
  have : nr C.η Q ≤ 20 := by
    contrapose! hQ
    --> hQ : 20 < nr C.η Q
    --> ⊢ e (k + Q) ^ 2 * ‖∑ q ∈ C.B.Bs, ↑(W q * C.U (k + Q - k - q) * d (k + Q - k) q) * (C.rho q x * C.rho (k + Q - k - q) x) - ↑(if k + Q - k = 0 then z else 0)‖ ^ 2 = 0
    simp only [add_sub_cancel_left, C.prod_zero hW hQ, if_neg (show Q ≠ 0 by rintro rfl; norm_num at hQ)]; /-> ⊢ e (k + Q) ^ 2 * ‖∑ x_1 ∈ C.B.Bs, ↑(0 * d Q x_1) * (C.rho x_1 x * C.rho (Q - x_1) x) - ↑0‖ ^ 2 = 0 -/ simp
  refine ⟨h.elim (fun h => C.B.addK (by linarith)) fun h => C.B.hK _ ((h _ ?_).trans (by norm_num)), this⟩
  --> h : ∀ (l : Z3), e l ≠ 0 → nr C.η l ≤ 40  ⊢ e (k + Q) ≠ 0
  simpa using left_ne_zero_of_mul hQ

lemma row_le (hW : Amp C.η 14 W) {d : Z3 → ℝ} (hd : ∀ q, 0 ≤ d q) (e : Z3 → ℝ) (z : ℝ) (k : C.B.K)
    (h : nr C.η k ≤ 40 ∨ ∀ l, e l ≠ 0 → nr C.η l ≤ 40) :
    C.Ex (fun x => rn ((C.Op W x * dg _ d * C.Op C.U x - z • 1 : C.M) * dg _ e) k) (C.row W d e k + e k^2 * (C.mean W d k - z)^2) := by
  refine (C.row_gen hW (fun _ q => d (k+q)) (fun _ _ => hd _) e z k h).mono (fun x => sum_le_sum fun l _ => ?_) le_rfl
  --> x : C.X;  l : ↥C.B.K;  x✝ : l ∈ univ
  --> ⊢ ‖… k l‖ ^ 2 ≤ e ↑l ^ 2 * ‖∑ q ∈ C.B.Bs, ↑(W q * C.U (↑l - ↑k - q) * d (↑k + q)) * (C.rho q x * C.rho (↑l - ↑k - q) x) - ↑(if ↑l - ↑k = 0 then z else 0)‖ ^ 2
  rw [dg.eq_1 _ e, mul_diagonal]
  --> ⊢ ‖… k l * ↑(e ↑l)‖ ^ 2 ≤ …
  by_cases c : e l = 0
  --> c : e ↑l = 0
  · simp [c]
  --> c : ¬e ↑l = 0
  rw [Matrix.sub_apply, C.entry hW C.hU' _ _ _ _ (h.imp_right (· _ c)), norm_mul, mul_pow, mul_comm]
  --> ⊢ ‖↑(e ↑l)‖ ^ 2 * ‖… - (z • 1) k l‖ ^ 2 ≤ e ↑l ^ 2 * ‖∑ q ∈ C.B.Bs, ↑(W q * C.U (↑l - ↑k - q) * d (↑k + q)) * (C.rho q x * C.rho (↑l - ↑k - q) x) - ↑(if ↑l - ↑k = 0 then z else 0)‖ ^ 2
  simp [Matrix.one_apply, sub_eq_zero, eq_comm (a := k), apply_ite Complex.ofReal]

abbrev o (k : Z3) : ℝ := 1 - C.B.n k
def rowM (W : Z3 → ℝ) (z : ℝ) (k : Z3) : ℝ := C.row W C.o C.B.n k + C.B.n k * (C.mean W C.o k - z)^2
def rowX (k : Z3) : ℝ := C.row C.U C.B.n C.o k
def XM (W : Z3 → ℝ) (z : ℝ) (x : C.X) : C.M := (C.Op W x * (1 - C.B.P) * C.Op C.U x - z • 1) * C.B.P
def XX (d : Z3 → ℝ) (x : C.X) : C.M := C.Op C.U x * dg _ d * C.Op C.U x * (1 - C.B.P)
@[fun_prop] lemma XX_cont (d) : Continuous (C.XX d) := by unfold XX; /-> ⊢ Continuous fun x => C.Op C.U x * dg C.B.K d * C.Op C.U x * (1 - C.B.P) -/ fun_prop
lemma ex_M (hW : Amp C.η 14 W) (z) (w : Z3 → ℝ) (hw : ∀ k, 0 ≤ w k) :
    C.Ex (fun x => ∑ k : C.B.K, w k * rn (C.XM W z x) k) (∑ k : C.B.K, w k * C.rowM W z k) := by
  refine .sum fun k _ => .mul ?_ _ (hw _)
  --> k : ↥C.B.K;  x✝ : k ∈ univ  ⊢ C.Ex (fun x => rn (C.XM W z x) k) (C.rowM W z ↑k)
  have := C.row_le hW C.B.n1 C.B.n z k (.inr fun l h => by linarith [C.B.hF l (by simpa [Sea.n] using h)])
  --> this : C.Ex (fun x => rn (((C.Op W x * dg C.B.K fun q => 1 - C.B.n q) * C.Op C.U x - z • 1) * dg C.B.K C.B.n) k) (C.row W (fun q => 1 - C.B.n q) C.B.n ↑k + C.B.n ↑k ^ 2 * (C.mean W (fun q => 1 - C.B.n q) ↑k - z) ^ 2)
  rwa [← dg_compl, Sea.n_sq] at this
lemma ex_X {d : Z3 → ℝ} (h0 : ∀ k, 0 ≤ d k) (h1 : ∀ k, d k ≤ C.B.n k) (w : Z3 → ℝ) (hw : ∀ k, 0 ≤ w k) :
    C.Ex (fun x => ∑ k : C.B.K, C.B.n k * (w k * rn (C.XX d x) k)) (∑ k ∈ C.B.F, w k * C.rowX k) := by
  rw [← Sea.sum_n]
  --> ⊢ C.Ex (fun x => ∑ k, C.B.n ↑k * (w ↑k * rn (C.XX d x) k)) (∑ k, C.B.n ↑k * (w ↑k * C.rowX ↑k))
  refine .sum fun k _ => ?_
  --> k : ↥C.B.K;  x✝ : k ∈ univ
  --> ⊢ C.Ex (fun x => C.B.n ↑k * (w ↑k * rn (C.XX d x) k)) (C.B.n ↑k * (w ↑k * C.rowX ↑k))
  by_cases h : k.1 ∈ C.B.F
  swap; /-> h : ↑k ∉ C.B.F -/ simpa [Sea.n, h] using Ex.const 0
  --> h : ↑k ∈ C.B.F
  refine .mul (.mul ((C.row_le C.hU' h0 C.o 0 k (.inl (by linarith [C.B.hF k h]))).mono (fun x => ?_) ?_) _ (hw _)) _ (C.B.n0 _)
  --> x : C.X  ⊢ rn (C.XX d x) k ≤ rn ((C.Op C.U x * dg C.B.K d * C.Op C.U x - 0 • 1) * dg C.B.K C.o) k
  · rw [XX, Sea.P, dg_compl, zero_smul, sub_zero]
  --> ⊢ C.row C.U d C.o ↑k + C.o ↑k ^ 2 * (C.mean C.U d ↑k - 0) ^ 2 ≤ C.rowX ↑k
  · rw [show C.o k = 0 by simp [o, Sea.n, h], sq, zero_mul, zero_mul, add_zero]
    --> ⊢ C.row C.U d C.o ↑k ≤ C.rowX ↑k
    have (p q : Z3) := mul_nonneg (C.hU.nn p) (C.hU.nn q)
    --> this : ∀ (p q : Z3), 0 ≤ C.U p * C.U q
    exact sum_le_sum fun Q _ => mul_le_mul_of_nonneg_left (C.A.bq_mono _ _ (fun q => mul_nonneg (this _ _) (h0 _))
      fun q => mul_le_mul_of_nonneg_left (h1 _) (this _ _)) (sq_nonneg _)

lemma comm {q} (hq : nr C.η q ≤ 20) (x) : sh _ q 1 * C.Op C.U x * C.B.P = C.Op C.U x * sh _ q 1 * C.B.P := by
  ext k l
  --> k l : ↥C.B.K  ⊢ (sh C.B.K q 1 * C.Op C.U x * C.B.P) k l = (C.Op C.U x * sh C.B.K q 1 * C.B.P) k l
  rw [Sea.P, dg, mul_diagonal, mul_diagonal]
  --> ⊢ (sh C.B.K q 1 * C.Op C.U x) k l * ↑(C.B.n ↑l) = (C.Op C.U x * sh C.B.K q 1) k l * ↑(C.B.n ↑l)
  by_cases h : l.1 ∈ C.B.F
  swap; /-> h : ↑l ∉ C.B.F -/ simp [Sea.n, h]
  --> h : ↑l ∈ C.B.F
  congr 1
  --> ⊢ (sh C.B.K q 1 * C.Op C.U x) k l = (C.Op C.U x * sh C.B.K q 1) k l
  refine .trans ?_ (mul_sh (fun m => C.U (m-k) * C.rho (m-k) x) q 1 l).symm
  --> ⊢ (sh C.B.K q 1 * C.Op C.U x) k l = if ↑l + q ∈ C.B.K then ↑(C.U (↑l + q - ↑k)) * C.rho (↑l + q - ↑k) x * ↑(1 ↑l) else 0
  simp only [Matrix.mul_apply, sh, of_apply, Op, Tor.toe, ite_mul, zero_mul, Pi.one_apply, Complex.ofReal_one, one_mul, mul_one, eq_comm (a := k.1), ← eq_sub_iff_add_eq]
  --> ⊢ (∑ j, if ↑j = ↑k - q then ↑(C.U (↑l - ↑j)) * C.rho (↑l - ↑j) x else 0) = if ↑l + q ∈ C.B.K then … else 0
  rw [sum_pick _ fun m => C.U (l-m) * C.rho (l-m) x, if_pos (C.B.addF h (by linarith)), ← sub_sub_eq_add_sub, ite_eq_left_iff]
  --> ⊢ ↑k - q ∉ C.B.K → 0 = ↑(C.U (↑l - (↑k - q))) * C.rho (↑l - (↑k - q)) x
  intro e; rw [C.hU.sw, C.hU.sp]; /-> e : ↑k - q ∉ C.B.K  ⊢ 0 = ↑0 * C.rho (↑l - (↑k - q)) x -/ simp
  --> e : ↑k - q ∉ C.B.K  ⊢ 5 < nr C.η (↑k - q - ↑l)
  contrapose! e; /-> e : nr C.η (↑k - q - ↑l) ≤ 5  ⊢ ↑k - q ∈ C.B.K -/ exact C.B.hK _ (by linarith [nr_le C.η (k-q) l, C.B.hF l h])

lemma ex_exch {q} (hq : nr C.η q ≤ 20) : C.Ex (fun x => hs ((1 - C.γ x) * sh _ q 1 * C.γ x))
    (C.B.s q + 2 * ∑ k ∈ C.B.F, C.B.n (k+q) * C.rowX k + 2 * ∑ k ∈ C.B.F, C.B.n (k + -q) * C.rowX k) := by
  let j (q k) := C.B.n k * (1 - C.B.n (k+q))
  have h (q) := (C.ex_X (d := j q) (fun k => mul_nonneg (C.B.n0 _) (C.B.n1 _))
    (fun k => mul_le_of_le_one_right (C.B.n0 _) (sub_le_self _ (C.B.n0 _))) (fun k => C.B.n (k+q)) fun _ => C.B.n0 _).mul 2
  --> h : ∀ (q : Z3), C.Ex (fun x => 2 * ∑ k, C.B.n ↑k * (C.B.n (↑k + q) * rn (C.XX (j q) x) k)) (2 * ∑ k ∈ C.B.F, C.B.n (k + q) * C.rowX k)
  refine (((Ex.const _).add (h q)).add (h (-q))).mono (fun x => ?_) le_rfl
  --> x : C.X
  --> ⊢ … ≤ C.B.s q + 2 * ∑ k, C.B.n ↑k * (C.B.n (↑k + q) * rn (C.XX (j q) x) k) + 2 * ∑ k, C.B.n ↑k * (C.B.n (↑k + -q) * rn (C.XX (j (-q)) x) k)
  have eH (q) : C.B.P - dg _ (j q) = dg _ fun k => C.B.n k * C.B.n (k+q) := by simp [Sea.P, dg, j, mul_sub]
  --> eH : ∀ (q : Z3), C.B.P - dg C.B.K (j q) = dg C.B.K fun k => C.B.n k * C.B.n (k + q)
  have e (q) : hs ((1 - C.B.P) * (C.Op C.U x * dg _ (j q) * C.Op C.U x) * (C.B.P - dg _ (j q))) =
      ∑ k : C.B.K, C.B.n k * (C.B.n (k+q) * rn (C.XX (j q) x) k) := by
    rw [← hs_adj, hs_rn, eH]; /-> ⊢ ∑ k, rn (… * dg C.B.K fun k => C.B.n k * C.B.n (k + q))ᴴ k = … -/ simp [rn_dg, XX, mul_pow, mul_assoc, C.B.pj.adj, C.Op_adj C.hU]
  --> e : ∀ (q : Z3), hs ((1 - C.B.P) * (C.Op C.U x * dg C.B.K (j q) * C.Op C.U x) * (C.B.P - dg C.B.K (j q))) = ∑ k, C.B.n ↑k * (C.B.n (↑k + q) * rn (C.XX (j q) x) k)
  have pj : C.B.P * dg _ (j q) = dg _ (j q) := by simp [Sea.P, dg, j, ← mul_assoc, ← sq, ← Complex.ofReal_pow]
  --> pj : C.B.P * dg C.B.K (j q) = dg C.B.K (j q)
  refine ((C.th _).exchange (f := sh _ q 1) (C.Z_eq x) (by simp [C.comm hq]) (ctr_sh _ _) (fun k => k.1 ∈ C.B.F ∧ k.1+q ∉ C.B.F) ?_ pj ?_ ?_).trans ?_
  --> ⊢ dg C.B.K (j q) = diagonal fun k => if ↑k ∈ C.B.F ∧ ↑k + q ∉ C.B.F then 1 else 0
  · unfold dg; congr 1; ext k; /-> k : ↥C.B.K  ⊢ ↑(j q ↑k) = if ↑k ∈ C.B.F ∧ ↑k + q ∉ C.B.F then 1 else 0 -/ by_cases a : k.1 ∈ C.B.F <;> by_cases b : k.1+q ∈ C.B.F <;> simp [j, Sea.n, a, b]
  --> ⊢ C.B.P * sh C.B.K q 1 * (C.B.P - dg C.B.K (j q)) = sh C.B.K q 1 * (C.B.P - dg C.B.K (j q))
  · rw [eH]; simp only [Sea.P, dg_mul, mul_dg]; congr 1; ext; unfold Sea.n; /-> ⊢ (if x✝ + q ∈ C.B.F then 1 else 0) * 1 x✝ * ((if x✝ ∈ C.B.F then 1 else 0) * if x✝ + q ∈ C.B.F then 1 else 0) = 1 x✝ * ((if x✝ ∈ C.B.F then 1 else 0) * if x✝ + q ∈ C.B.F then 1 else 0) -/ split_ifs <;> simp
  --> ⊢ C.B.P * sh C.B.K q 1 * dg C.B.K (j q) = 0
  · simp only [Sea.P, dg_mul, mul_dg]; ext; simp only [sh, j, Sea.n, of_apply]; /-> i✝ j✝ : ↥C.B.K  ⊢ (if ↑i✝ = ↑j✝ + q then ↑((if ↑j✝ + q ∈ C.B.F then 1 else 0) * 1 ↑j✝ * ((if ↑j✝ ∈ C.B.F then 1 else 0) * (1 - if ↑j✝ + q ∈ C.B.F then 1 else 0))) else 0) = 0 i✝ j✝ -/ split_ifs <;> simp
  --> ⊢ ↑(#{k | ↑k ∈ C.B.F ∧ ↑k + q ∉ C.B.F}) + 2 * hs ((1 - C.B.P) * (-C.Op C.U x * dg C.B.K (j q) * -C.Op C.U x) * (C.B.P - dg C.B.K (j q))) + 2 * hs ((1 - C.B.P) * -C.Op C.U x * (C.B.P * sh C.B.K q 1 * (1 - C.B.P)) * -C.Op C.U x * (C.B.P - dg C.B.K (j q))) ≤ …
  rw [← e, ← e]
  --> ⊢ … ≤ C.B.s q + 2 * hs ((1 - C.B.P) * (C.Op C.U x * dg C.B.K (j q) * C.Op C.U x) * (C.B.P - dg C.B.K (j q))) + 2 * hs ((1 - C.B.P) * (C.Op C.U x * dg C.B.K (j (-q)) * C.Op C.U x) * (C.B.P - dg C.B.K (j (-q))))
  gcongr ?_ + 2 * ?_ + 2 * ?_
  --> ⊢ ↑(#{k | ↑k ∈ C.B.F ∧ ↑k + q ∉ C.B.F}) ≤ C.B.s q
  · rw [Sea.s, ← Sea.sum_n, natCast_card_filter]
    --> ⊢ (∑ a, if ↑a ∈ C.B.F ∧ ↑a + q ∉ C.B.F then 1 else 0) ≤ ∑ k, C.B.n ↑k * (1 - C.B.n (↑k + q))
    gcongr with k; /-> k : ↥C.B.K;  a✝ : k ∈ univ  ⊢ (if ↑k ∈ C.B.F ∧ ↑k + q ∉ C.B.F then 1 else 0) ≤ C.B.n ↑k * (1 - C.B.n (↑k + q)) -/ by_cases a : k.1 ∈ C.B.F <;> by_cases b : k.1+q ∈ C.B.F <;> simp [Sea.n, a, b]
  --> ⊢ hs ((1 - C.B.P) * (-C.Op C.U x * dg C.B.K (j q) * -C.Op C.U x) * (C.B.P - dg C.B.K (j q))) ≤ hs ((1 - C.B.P) * (C.Op C.U x * dg C.B.K (j q) * C.Op C.U x) * (C.B.P - dg C.B.K (j q)))
  · simp
  --> ⊢ hs ((1 - C.B.P) * -C.Op C.U x * (C.B.P * sh C.B.K q 1 * (1 - C.B.P)) * -C.Op C.U x * (C.B.P - dg C.B.K (j q))) ≤ hs ((1 - C.B.P) * (C.Op C.U x * dg C.B.K (j (-q)) * C.Op C.U x) * (C.B.P - dg C.B.K (j (-q))))
  · refine le_trans (le_of_eq (congrArg hs ?_)) ((ctr_sh _ q).right _)
    --> ⊢ … * (C.B.P - dg C.B.K (j q)) = … * (C.B.P - dg C.B.K (j (-q))) * sh C.B.K q 1
    have a1 : C.B.P * sh _ q 1 * (1 - C.B.P) = dg _ (j (-q)) * sh _ q 1 := by simp [Sea.P, dg_compl, dg_mul, mul_dg, j]
    --> a1 : C.B.P * sh C.B.K q 1 * (1 - C.B.P) = dg C.B.K (j (-q)) * sh C.B.K q 1
    have a2 : (C.B.P - dg _ (j (-q))) * sh _ q 1 = sh _ q 1 * (C.B.P - dg _ (j q)) := by simp [eH, dg_mul, mul_dg, mul_comm]
    --> a2 : (C.B.P - dg C.B.K (j (-q))) * sh C.B.K q 1 = sh C.B.K q 1 * (C.B.P - dg C.B.K (j q))
    have a3 := congrArg (· * (C.B.P - dg _ (j q))) (C.comm hq x)
    --> a3 : sh C.B.K q 1 * C.Op C.U x * C.B.P * (C.B.P - dg C.B.K (j q)) = C.Op C.U x * sh C.B.K q 1 * C.B.P * (C.B.P - dg C.B.K (j q))
    simp only [mul_assoc, mul_sub C.B.P, pj, C.B.pj.sq] at a3
    --> a3 : sh C.B.K q 1 * (C.Op C.U x * (C.B.P - dg C.B.K (j q))) = C.Op C.U x * (sh C.B.K q 1 * (C.B.P - dg C.B.K (j q)))
    rw [a1]; /-> ⊢ (1 - C.B.P) * -C.Op C.U x * (dg C.B.K (j (-q)) * sh C.B.K q 1) * -C.Op C.U x * (C.B.P - dg C.B.K (j q)) = … -/ simp only [mul_assoc, mul_neg, neg_mul, neg_neg, a2, a3]

def res (a : ℝ) (q : Z3) (x : C.X) : ℂ := C.t q x + (2*a*C.U q*C.B.s q : ℝ) * C.rho q x
@[fun_prop] lemma res_cont (a q) : Continuous (C.res a q) := by unfold res; /-> ⊢ Continuous fun x => C.t q x + ↑(2 * a * C.U q * C.B.s q) * C.rho q x -/ fun_prop
lemma tr_Z {q} (hq : nr C.η q ≤ 20) (x) : (sh _ q 1 * (C.Z x)ᴴ).trace = -(C.B.s q * C.U q * C.rho q x) := by
  rw [trace_mul_comm, Sea.s, ← Sea.sum_n, Complex.ofReal_sum, Finset.sum_mul, Finset.sum_mul, ← sum_neg_distrib]
  --> ⊢ ((C.Z x)ᴴ * sh C.B.K q 1).trace = ∑ x_1, -(↑(C.B.n ↑x_1 * (1 - C.B.n (↑x_1 + q))) * ↑(C.U q) * C.rho q x)
  refine sum_congr rfl fun l _ => ?_
  --> l : ↥C.B.K;  x✝ : l ∈ univ
  --> ⊢ ((C.Z x)ᴴ * sh C.B.K q 1).diag l = -(↑(C.B.n ↑l * (1 - C.B.n (↑l + q))) * ↑(C.U q) * C.rho q x)
  simp only [Matrix.diag, Matrix.mul_apply, conjTranspose_apply, Z, Z_at]
  --> ⊢ ∑ x_1, star (-(↑((1 - C.B.n ↑x_1) * C.B.n ↑l * C.U (↑l - ↑x_1)) * C.rho (↑l - ↑x_1) x)) * sh C.B.K q 1 x_1 l = …
  rw [mul_sh fun k => star (-(((1 - C.B.n k) * C.B.n l * C.U (l - k) : ℝ) * C.rho (l - k) x))]
  --> ⊢ (if ↑l + q ∈ C.B.K then star (-(↑((1 - C.B.n (↑l + q)) * C.B.n ↑l * C.U (↑l - (↑l + q))) * C.rho (↑l - (↑l + q)) x)) * ↑(1 ↑l) else 0) = …
  by_cases h : l.1 ∈ C.B.F
  --> h : ↑l ∈ C.B.F
  · rw [if_pos (C.B.addF h (by linarith))]; /-> ⊢ star (-(↑((1 - C.B.n (↑l + q)) * C.B.n ↑l * C.U (↑l - (↑l + q))) * C.rho (↑l - (↑l + q)) x)) * ↑(1 ↑l) = -(↑(C.B.n ↑l * (1 - C.B.n (↑l + q))) * ↑(C.U q) * C.rho q x) -/ simp [C.hU.ev, C.rho_neg, mul_comm]
  --> h : ↑l ∉ C.B.F
  · simp [Sea.n, h]
lemma delta_eq (m : ℝ) (x) : (C.Z x)ᴴ * C.Z x - m • C.B.P = C.B.P * C.XM C.U m x := by
  simp [Z_eq, XM, C.Op_adj C.hU, C.B.pj.adj, mul_assoc, as2 C.B.pj.compl.sq, sub_mul _ _ C.B.P, mul_sub C.B.P, C.B.pj.sq]

def Cm (W : Z3 → ℝ) (x : C.X) : C.M := (1 - C.B.P) * C.Op W x * C.Z x - C.Z x * C.Op W x * C.B.P
@[fun_prop] lemma Cm_cont (W) : Continuous (C.Cm W) := by unfold Cm; /-> ⊢ Continuous fun x => (1 - C.B.P) * C.Op W x * C.Z x - C.Z x * C.Op W x * C.B.P -/ fun_prop
def quad (q : Z3) (x : C.X) : ℂ := (sh _ q 1 * (C.Cm C.U x)ᴴ).trace
@[fun_prop] lemma quad_cont (q) : Continuous (C.quad q) := by unfold quad; /-> ⊢ Continuous fun x => (sh C.B.K q 1 * (C.Cm C.U x)ᴴ).trace -/ fun_prop

set_option maxHeartbeats 1000000 in
lemma ex_res0 (hV : Amp C.η 14 V) {a m : ℝ} (ha : a * (1+m) = 1) {w : Z3 → ℝ} (w0 : ∀ k, 0 < w k)
    (w1 : C.B.Lune V fun k _ => w k) (w2 : C.B.Lune V fun _ l => w l) :
    C.Ex (fun x => ∑ q ∈ C.B.Bs, V q * ‖C.res a q x + C.quad q x / 2‖^2)
      (∑ k : C.B.K, w k * (1.6 * a^2 * C.B.n k + 0.742 * C.o k^2) * C.rowM C.U m k + 0.61 * ∑ k ∈ C.B.F, w k * C.rowX k) := by
  refine ((C.ex_M C.hU' m (fun k => w k * (1.6 * a^2 * C.B.n k + 0.742 * C.o k^2)) fun k => by have := w0 k; have := C.B.n0 k; positivity).add
    ((C.ex_X C.B.n0 (fun _ => le_rfl) w fun k => (w0 k).le).mul 0.61)).mono (fun x => ?_) le_rfl
  --> x : C.X  ⊢ … ≤ ∑ k, … * rn (C.XM C.U m x) k + 0.61 * ∑ k, C.B.n ↑k * (w ↑k * rn (C.XX C.B.n x) k)
  obtain ⟨R, h, hR⟩ : ∃ R, Th C.B.P (C.Z x) R ∧ C.γ x = gam C.B.P (C.Z x) R := ⟨_, C.th _, rfl⟩
  let X1 := C.Z x * R * ((C.Z x)ᴴ * C.Z x - m • C.B.P)
  let X2 := (1 - C.B.P) * -C.Op C.U x * C.Z x * (R + R - 1)
  let X3 := C.Z x * (R + R - 1) * (-C.Op C.U x * C.B.P) + C.Z x * (R + R) * (a • ((C.Z x)ᴴ * C.Z x - m • C.B.P))
  let D (X : C.M) (q) := V q * ‖(sh _ q 1 * Xᴴ).trace‖^2
  have d1 : ∑ q ∈ C.B.Bs, D X1 q ≤ _ := C.B.lune (X := X1) (by constructor <;> (unfold X1; mnf h)) hV (fun _ l => w0 l) w2
  --> d1 : ∑ q ∈ C.B.Bs, D X1 q ≤ ∑ k, ∑ l, w ↑l * ‖X1 k l‖ ^ 2
  have d2 : ∑ q ∈ C.B.Bs, D X2 q ≤ _ := C.B.lune (X := X2) (by constructor <;> (unfold X2; mnf h); simp) hV (fun k _ => w0 k) w1
  --> d2 : ∑ q ∈ C.B.Bs, D X2 q ≤ ∑ k, ∑ l, w ↑k * ‖X2 k l‖ ^ 2
  have d3 : ∑ q ∈ C.B.Bs, D X3 q ≤ _ := C.B.lune (X := X3) (by constructor <;> (unfold X3; mnf h)) hV (fun _ l => w0 l) w2
  --> d3 : ∑ q ∈ C.B.Bs, D X3 q ≤ ∑ k, ∑ l, w ↑l * ‖X3 k l‖ ^ 2
  trans ∑ q ∈ C.B.Bs, (3.96 * a^2 * D X1 (-q) + 0.742 * D X2 q + 0.61 * D X3 q)
  --> ⊢ … ≤ ∑ q ∈ C.B.Bs, (3.96 * a ^ 2 * D X1 (-q) + 0.742 * D X2 q + 0.61 * D X3 q)
  · refine sum_le_sum fun q hq => ?_
    --> q : Z3;  hq : q ∈ C.B.Bs
    --> ⊢ V q * ‖C.res a q x + C.quad q x / 2‖ ^ 2 ≤ 3.96 * a ^ 2 * D X1 (-q) + 0.742 * D X2 q + 0.61 * D X3 q
    rw [Sea.mem_Bs] at hq
    --> hq : nr C.η q ≤ 20
    by_cases z : q = 0
    --> z : q = 0
    · simp [D, z, hV.z]
    --> z : ¬q = 0
    have t (X : C.M) : (sh _ q 1 * X).trace = star (sh _ (-q) 1 * Xᴴ).trace := by
      rw [← trace_conjTranspose, trace_mul_comm, conjTranspose_mul, sh_adj]; /-> ⊢ (X * sh C.B.K q 1).trace = (Xᴴᴴ * sh C.B.K (- -q) 1).trace -/ simp
    --> t : ∀ (X : C.M), (sh C.B.K q 1 * X).trace = star (sh C.B.K (-q) 1 * Xᴴ).trace
    have e : C.res a q x = -a * ((sh _ q 1 * X1).trace + (sh _ q 1 * X1ᴴ).trace) + (sh _ q 1 * ((1 - C.B.P) * -C.Op C.U x * C.Z x * R)ᴴ).trace -
        (sh _ q 1 * (C.Z x * R * -C.Op C.U x * C.B.P)ᴴ).trace := by
      rw [res, Cfg.t, hR, h.density (by simp [C.Op_adj C.hU]) (C.Z_eq x) (by simp [C.comm hq]) ha, C.B.tr_P z, t (C.Z x), C.tr_Z hq, C.tr_Z (by simpa)]
      simp only [star_neg, star_mul', Complex.star_def, Complex.conj_ofReal, ← C.rho_neg, neg_neg, Sea.s_neg, C.hU.ev, X1, X2, X3]; push_cast; ring
    --> e : C.res a q x = -↑a * ((sh C.B.K q 1 * X1).trace + (sh C.B.K q 1 * X1ᴴ).trace) + (sh C.B.K q 1 * ((1 - C.B.P) * -C.Op C.U x * C.Z x * R)ᴴ).trace - (sh C.B.K q 1 * (C.Z x * R * -C.Op C.U x * C.B.P)ᴴ).trace
    replace e : C.res a q x + C.quad q x / 2 = -a * (sh _ q 1 * X1).trace + (sh _ q 1 * X2ᴴ).trace / 2 - (sh _ q 1 * X3ᴴ).trace / 2 := by
      simp only [e, quad, Cm, X1, X2, X3]
      generalize (C.Z x)ᴴ * C.Z x - m • C.B.P = δ; generalize 1 - C.B.P = Q
      --> δ Q : Matrix ↥C.B.K ↥C.B.K ℂ  ⊢ (long)
      simp only [mul_add, add_mul, mul_sub, sub_mul, mul_one, mul_neg, neg_mul, Matrix.mul_smul, mul_assoc, conjTranspose_add, conjTranspose_sub, conjTranspose_neg,
        conjTranspose_smul, star_trivial, trace_add, trace_sub, trace_neg, trace_smul, Complex.real_smul]; ring
    --> e : C.res a q x + C.quad q x / 2 = -↑a * (sh C.B.K q 1 * X1).trace + (sh C.B.K q 1 * X2ᴴ).trace / 2 - (sh C.B.K q 1 * X3ᴴ).trace / 2
    have i (u y z : ℂ) : ‖-a * star u + y/2 - z/2‖^2 ≤ 3.96 * a^2 * ‖u‖^2 + 0.742 * ‖y‖^2 + 0.61 * ‖z‖^2 := by
      grw [norm_sub_le, norm_add_le, norm_mul]
      --> ⊢ (‖-↑a‖ * ‖star u‖ + ‖y / 2‖ + ‖z / 2‖) ^ 2 ≤ 3.96 * a ^ 2 * ‖u‖ ^ 2 + 0.742 * ‖y‖ ^ 2 + 0.61 * ‖z‖ ^ 2
      rw [norm_neg, norm_star, Complex.norm_real, Real.norm_eq_abs, ← sq_abs a, norm_div, norm_div, Complex.norm_two]
      --> ⊢ (|a| * ‖u‖ + ‖y‖ / 2 + ‖z‖ / 2) ^ 2 ≤ 3.96 * |a| ^ 2 * ‖u‖ ^ 2 + 0.742 * ‖y‖ ^ 2 + 0.61 * ‖z‖ ^ 2
      linear_combination 1/3.96/2.968 * sq_nonneg (3.96 * |a| * ‖u‖ - 1.484 * ‖y‖) + 1/3.96/2.44 * sq_nonneg (3.96 * |a| * ‖u‖ - 1.22 * ‖z‖) +
        1/2.968/2.44 * sq_nonneg (1.484 * ‖y‖ - 1.22 * ‖z‖) + mul_nonneg (show (0:ℝ) ≤ 1 - 1/3.96 - 1/2.968 - 1/2.44 by norm_num)
          (show 0 ≤ 3.96 * |a|^2 * ‖u‖^2 + 0.742 * ‖y‖^2 + 0.61 * ‖z‖^2 by positivity)
    rw [e, t X1]
    --> ⊢ V q * ‖-↑a * star (sh C.B.K (-q) 1 * X1ᴴ).trace + (sh C.B.K q 1 * X2ᴴ).trace / 2 - (sh C.B.K q 1 * X3ᴴ).trace / 2‖ ^ 2 ≤ …
    exact (mul_le_mul_of_nonneg_left (i ..) (hV.nn q)).trans (le_of_eq (by simp only [D, hV.ev]; /-> ⊢ V q * (3.96 * a ^ 2 * ‖(sh C.B.K (-q) 1 * X1ᴴ).trace‖ ^ 2 + 0.742 * ‖(sh C.B.K q 1 * X2ᴴ).trace‖ ^ 2 + 0.61 * ‖(sh C.B.K q 1 * X3ᴴ).trace‖ ^ 2) = 3.96 * a ^ 2 * (V q * ‖(sh C.B.K (-q) 1 * X1ᴴ).trace‖ ^ 2) + 0.742 * (V q * ‖(sh C.B.K q 1 * X2ᴴ).trace‖ ^ 2) + 0.61 * (V q * ‖(sh C.B.K q 1 * X3ᴴ).trace‖ ^ 2) -/ ring))
  --> ⊢ ∑ q ∈ C.B.Bs, (3.96 * a ^ 2 * D X1 (-q) + 0.742 * D X2 q + 0.61 * D X3 q) ≤ …
  conv_rhs at d1 => rw [sum_comm]
  --> d1 : ∑ q ∈ C.B.Bs, D X1 q ≤ ∑ y, ∑ x, w ↑y * ‖X1 x y‖ ^ 2
  conv_rhs at d3 => rw [sum_comm]
  --> d3 : ∑ q ∈ C.B.Bs, D X3 q ≤ ∑ y, ∑ x, w ↑y * ‖X3 x y‖ ^ 2
  simp only [← Finset.mul_sum, sum_add_distrib, C.B.Bs_neg (D X1)] at d1 d2 d3 ⊢
  --> d1 : ∑ q ∈ C.B.Bs, D X1 q ≤ ∑ x, w ↑x * ∑ i, ‖X1 i x‖ ^ 2
  --> d2 : ∑ q ∈ C.B.Bs, D X2 q ≤ ∑ x, w ↑x * ∑ i, ‖X2 x i‖ ^ 2
  --> d3 : ∑ q ∈ C.B.Bs, D X3 q ≤ ∑ x, w ↑x * ∑ i, ‖X3 i x‖ ^ 2
  --> ⊢ 3.96 * a ^ 2 * ∑ q ∈ C.B.Bs, D X1 q + 0.742 * ∑ i ∈ C.B.Bs, D X2 i + 0.61 * ∑ i ∈ C.B.Bs, D X3 i ≤ …
  grw [d1, d2, d3]
  --> ⊢ 3.96 * a ^ 2 * ∑ x, w ↑x * ∑ i, ‖X1 i x‖ ^ 2 + 0.742 * ∑ x, w ↑x * ∑ i, ‖X2 x i‖ ^ 2 + 0.61 * ∑ x, w ↑x * ∑ i, ‖X3 i x‖ ^ 2 ≤ …
  rw [Finset.mul_sum, Finset.mul_sum, Finset.mul_sum, Finset.mul_sum]; simp only [← sum_add_distrib]
  --> ⊢ ∑ x, (3.96 * a ^ 2 * (w ↑x * ∑ i, ‖X1 i x‖ ^ 2) + 0.742 * (w ↑x * ∑ i, ‖X2 x i‖ ^ 2) + 0.61 * (w ↑x * ∑ i, ‖X3 i x‖ ^ 2)) ≤ ∑ x_1, (w ↑x_1 * (1.6 * a ^ 2 * C.B.n ↑x_1 + 0.742 * C.o ↑x_1 ^ 2) * rn (C.XM C.U m x) x_1 + 0.61 * (C.B.n ↑x_1 * (w ↑x_1 * rn (C.XX C.B.n x) x_1)))
  refine sum_le_sum fun k _ => ?_
  --> k : ↥C.B.K;  x✝ : k ∈ univ
  --> ⊢ 3.96 * a ^ 2 * (w ↑k * ∑ i, ‖X1 i k‖ ^ 2) + 0.742 * (w ↑k * ∑ i, ‖X2 k i‖ ^ 2) + 0.61 * (w ↑k * ∑ i, ‖X3 i k‖ ^ 2) ≤ w ↑k * (1.6 * a ^ 2 * C.B.n ↑k + 0.742 * C.o ↑k ^ 2) * rn (C.XM C.U m x) k + 0.61 * (C.B.n ↑k * (w ↑k * rn (C.XX C.B.n x) k))
  have c (X : C.M) : ∑ l, ‖X l k‖^2 = rn Xᴴ k := by simp [rn]
  have r1 : 4 * rn X1ᴴ k ≤ C.B.n k * rn (C.XM C.U m x) k := by
    have := (h.norms (((C.Z x)ᴴ * C.Z x - m • C.B.P) * diagonal (Pi.single k 1))).2.1
    --> this : 4 * hs (C.Z x * R * (((C.Z x)ᴴ * C.Z x - m • C.B.P) * diagonal (Pi.single k 1))) ≤ hs (((C.Z x)ᴴ * C.Z x - m • C.B.P) * diagonal (Pi.single k 1))
    rw [← mul_assoc, ← rn_hs, ← rn_hs] at this
    --> this : 4 * rn (C.Z x * R * ((C.Z x)ᴴ * C.Z x - m • C.B.P))ᴴ k ≤ rn ((C.Z x)ᴴ * C.Z x - m • C.B.P)ᴴ k
    rw [← Sea.n_sq, ← rn_dg, ← Sea.P, ← delta_eq]
    --> ⊢ 4 * rn X1ᴴ k ≤ rn ((C.Z x)ᴴ * C.Z x - m • C.B.P) k
    exact this.trans (by simp [h.adj])
  have r2 : rn X2 k ≤ C.o k^2 * rn (C.XM C.U m x) k := by
    have := (h.half (((1 - C.B.P) * C.XM C.U m x)ᴴ * diagonal (Pi.single k 1)) 0).1
    --> this : hs ((R + R - 1) * (((1 - C.B.P) * C.XM C.U m x)ᴴ * diagonal (Pi.single k 1))) ≤ hs (((1 - C.B.P) * C.XM C.U m x)ᴴ * diagonal (Pi.single k 1))
    rw [← mul_assoc, ← rn_hs, ← rn_hs, conjTranspose_mul, conjTranspose_conjTranspose] at this
    --> this : rn ((1 - C.B.P) * C.XM C.U m x * (R + R - 1)ᴴ) k ≤ rn ((1 - C.B.P) * C.XM C.U m x) k
    rw [← rn_dg, ← dg_compl]
    --> ⊢ rn X2 k ≤ rn ((1 - dg C.B.K C.B.n) * C.XM C.U m x) k
    refine le_trans (le_of_eq (congrArg (rn · k) ?_)) this
    --> ⊢ X2 = (1 - C.B.P) * C.XM C.U m x * (R + R - 1)ᴴ
    simp [X2, XM, Z_eq, h.ra, mul_assoc, sub_mul _ _ C.B.P, mul_sub (1 - C.B.P), h.sq]
  have r3 : rn X3ᴴ k ≤ C.B.n k * rn (C.XX C.B.n x) k + a^2 * (C.B.n k * rn (C.XM C.U m x) k) := by
    have := (h.half (-C.Op C.U x * C.B.P * diagonal (Pi.single k 1)) (a • ((C.Z x)ᴴ * C.Z x - m • C.B.P) * diagonal (Pi.single k 1))).2
    --> this : hs (C.Z x * (R + R - 1) * (-C.Op C.U x * C.B.P * diagonal (Pi.single k 1)) + C.Z x * (R + R) * (a • ((C.Z x)ᴴ * C.Z x - m • C.B.P) * diagonal (Pi.single k 1))) ≤ hs (C.Z x * (-C.Op C.U x * C.B.P * diagonal (Pi.single k 1))) + hs (a • ((C.Z x)ᴴ * C.Z x - m • C.B.P) * diagonal (Pi.single k 1))
    simp only [← mul_assoc _ _ (diagonal _), ← add_mul, ← rn_hs] at this
    --> this : rn (C.Z x * (R + R - 1) * (-C.Op C.U x * C.B.P) + C.Z x * (R + R) * a • ((C.Z x)ᴴ * C.Z x - m • C.B.P))ᴴ k ≤ rn (C.Z x * (-C.Op C.U x * C.B.P))ᴴ k + rn (a • ((C.Z x)ᴴ * C.Z x - m • C.B.P))ᴴ k
    rw [← Sea.n_sq, ← rn_dg, ← rn_dg, XX, ← Sea.P, ← delta_eq]
    --> ⊢ rn X3ᴴ k ≤ rn (C.B.P * (C.Op C.U x * C.B.P * C.Op C.U x * (1 - C.B.P))) k + a ^ 2 * rn ((C.Z x)ᴴ * C.Z x - m • C.B.P) k
    refine this.trans (add_le_add (by simp [Z_eq, h.adj, C.Op_adj C.hU, mul_assoc]) ?_)
    --> ⊢ rn (a • ((C.Z x)ᴴ * C.Z x - m • C.B.P))ᴴ k ≤ a ^ 2 * rn ((C.Z x)ᴴ * C.Z x - m • C.B.P) k
    have e (X : C.M) : rn (a • X) k = a^2 * rn X k := by simp [rn, mul_pow, Finset.mul_sum]
    simp [h.adj, e]
  rw [c, c, ← rn]
  --> ⊢ 3.96 * a ^ 2 * (w ↑k * rn X1ᴴ k) + 0.742 * (w ↑k * rn X2 k) + 0.61 * (w ↑k * rn X3ᴴ k) ≤ …
  have := w0 k
  --> this : 0 < w ↑k
  linear_combination w k * (0.99 * a^2 * r1 + 0.742 * r2 + 0.61 * r3)

lemma int_Z (k l) : ∫ x, ‖C.Z x k l‖^2 ∂C.μ = C.B.n l * ((1 - C.B.n k) * (C.U (k - l)^2 * C.A.s (k - l))) := by
  simp only [Z, Z_sq, integral_const_mul, C.rho_neg, RCLike.norm_conj]
  --> ⊢ C.B.n ↑l * ((1 - C.B.n ↑k) * (C.U (↑k - ↑l) ^ 2 * ∫ (a : ↥C.A.F → Space), ‖C.rho (↑k - ↑l) a‖ ^ 2 ∂C.μ)) = …
  by_cases h : C.U (k - l) = 0
  --> h : C.U (↑k - ↑l) = 0
  · simp [h]
  --> h : ¬C.U (↑k - ↑l) = 0
  · rw [C.A.m2 _ (C.hU'.ok h)]
lemma ex_Z (g : Z3 → Z3 → ℝ) : C.Ex (fun x => ∑ l : C.B.K, ∑ k : C.B.K, g l k * ‖C.Z x k l‖^2)
    (∑ q ∈ C.B.Bs, (∑ l ∈ C.B.F, (1 - C.B.n (l+q)) * g l (l+q)) * (C.U q^2 * C.A.s q)) := by
  have := C.B.sum_ph (fun l k => g l k * (C.U (k - l)^2 * C.A.s (k - l))) fun l q h => by simp [C.hU.sp q (by linarith)]
  --> this : ∑ l, ∑ k, C.B.n ↑l * ((1 - C.B.n ↑k) * (g ↑l ↑k * (C.U (↑k - ↑l) ^ 2 * C.A.s (↑k - ↑l)))) = ∑ q ∈ C.B.Bs, ∑ l ∈ C.B.F, (1 - C.B.n (l + q)) * (g l (l + q) * (C.U (l + q - l) ^ 2 * C.A.s (l + q - l)))
  simp only [add_sub_cancel_left] at this
  --> this : … = ∑ x ∈ C.B.Bs, ∑ x_1 ∈ C.B.F, (1 - C.B.n (x_1 + x)) * (g x_1 (x_1 + x) * (C.U x ^ 2 * C.A.s x))
  simp only [Finset.sum_mul, mul_assoc, ← this]
  --> ⊢ C.Ex … (∑ l, ∑ k, C.B.n ↑l * ((1 - C.B.n ↑k) * (g ↑l ↑k * (C.U (↑k - ↑l) ^ 2 * C.A.s (↑k - ↑l)))))
  refine .sum fun l _ => .sum fun k _ => ⟨by simp only [Z, Z_at]; fun_prop, ?_⟩
  --> l : ↥C.B.K;  x✝¹ : l ∈ univ;  k : ↥C.B.K;  x✝ : k ∈ univ
  --> ⊢ ∫ (x : ↥C.A.F → Space), (fun x => g ↑l ↑k * ‖C.Z x k l‖ ^ 2) x ∂C.μ ≤ …
  rw [integral_const_mul, int_Z]; /-> ⊢ g ↑l ↑k * (C.B.n ↑l * ((1 - C.B.n ↑k) * …)) ≤ C.B.n ↑l * ((1 - C.B.n ↑k) * (g ↑l ↑k * (C.U (↑k - ↑l) ^ 2 * C.A.s (↑k - ↑l)))) -/ linarith
def nu : ℝ := ∑ q ∈ C.B.Bs, C.B.s q * (C.U q^2 * C.A.s q)
lemma ex_nu : C.Ex (fun x => hs (C.Z x)) C.nu := by simpa only [one_mul, mul_one, hs, nu, Sea.s] using C.ex_Z fun _ _ => 1

lemma ex_kin {m g : ℝ} (hg : 0 ≤ g) (h1 : ∀ k ∈ C.B.F, nr C.κ k^2 ≤ m) (h2 : ∀ k ∉ C.B.F, m ≤ nr C.κ k^2 + g) :
    C.Ex (fun x => (dg _ (nr C.κ ·^2) * C.γ x).trace.re)
      (∑ k ∈ C.B.F, nr C.κ k^2 + ∑ q ∈ C.B.Bs, C.B.F.card * nr C.κ q^2 * (C.U q^2 * C.A.s q) + g * C.nu) := by
  refine (((Ex.const (∑ k ∈ C.B.F, nr C.κ k^2)).add (C.ex_Z fun l k => nr C.κ k^2 - nr C.κ l^2)).add (C.ex_nu.mul g)).mono (fun x => ?_) ?_
  --> x : C.X
  --> ⊢ … ≤ ∑ k ∈ C.B.F, nr C.κ k ^ 2 + ∑ l, ∑ k, (nr C.κ ↑k ^ 2 - nr C.κ ↑l ^ 2) * ‖C.Z x k l‖ ^ 2 + g * hs (C.Z x)
  · obtain ⟨R, h, hR⟩ : ∃ R, Th C.B.P (C.Z x) R ∧ C.γ x = gam C.B.P (C.Z x) R := ⟨_, C.th _, rfl⟩
    generalize C.Z x = Z at *
    --> Z : C.M;  h : Th C.B.P Z R;  hR : C.γ x = gam C.B.P Z R
    --> ⊢ … ≤ ∑ k ∈ C.B.F, nr C.κ k ^ 2 + ∑ l, ∑ k, (nr C.κ ↑k ^ 2 - nr C.κ ↑l ^ 2) * ‖Z k l‖ ^ 2 + g * hs Z
    have t : ∑ k, m * (((Z * R * Zᴴ) k k).re - ((R * Zᴴ * Z) k k).re) = 0 := by
      rw [← Finset.mul_sum, sum_sub_distrib, ← Complex.re_sum, ← Complex.re_sum, show ∑ k, (R * Zᴴ * Z) k k = ∑ k, (Z * R * Zᴴ) k k from trace_mul_cycle ..]; /-> ⊢ m * ((∑ i, (Z * R * Zᴴ) i i).re - (∑ k, (Z * R * Zᴴ) k k).re) = 0 -/ simp
    replace t : ∑ k, (m * (((Z * R * Zᴴ) k k).re - ((R * Zᴴ * Z) k k).re) - m * (∑ j, ‖Z k j‖^2 - ∑ j, ‖Z j k‖^2)) = 0 := by
      rw [sum_sub_distrib, t, ← Finset.mul_sum, sum_sub_distrib, sum_comm]; /-> ⊢ 0 - m * (∑ y, ∑ x, ‖Z x y‖ ^ 2 - ∑ x, ∑ j, ‖Z j x‖ ^ 2) = 0 -/ simp
    simp only [sub_mul, sum_sub_distrib]
    --> ⊢ … ≤ ∑ x ∈ C.B.F, nr C.κ x ^ 2 + (∑ x, ∑ x_1, nr C.κ ↑x_1 ^ 2 * ‖Z x_1 x‖ ^ 2 - ∑ x, ∑ x_1, nr C.κ ↑x ^ 2 * ‖Z x_1 x‖ ^ 2) + g * hs Z
    rw [← sub_zero (Complex.re _), ← t, hR, h.geq, ← Sea.sum_n, sum_comm, hs_rn, Finset.mul_sum, trace, Complex.re_sum, ← sum_sub_distrib, ← sum_sub_distrib, ← sum_add_distrib, ← sum_add_distrib]
    --> ⊢ ∑ x, ((((dg C.B.K fun x => nr C.κ x ^ 2) * (C.B.P + Z * R + R * Zᴴ + Z * R * Zᴴ - R * Zᴴ * Z)).diag x).re - (m * (((Z * R * Zᴴ) x x).re - ((R * Zᴴ * Z) x x).re) - m * (∑ j, ‖Z x j‖ ^ 2 - ∑ j, ‖Z j x‖ ^ 2))) ≤ ∑ x, (C.B.n ↑x * nr C.κ ↑x ^ 2 + (∑ x_1, nr C.κ ↑x ^ 2 * ‖Z x x_1‖ ^ 2 - …) + g * rn Z x)
    refine sum_le_sum fun k _ => ?_
    --> k : ↥C.B.K;  x✝ : k ∈ univ
    --> ⊢ (… k).re - (m * (((Z * R * Zᴴ) k k).re - ((R * Zᴴ * Z) k k).re) - m * (∑ j, ‖Z k j‖ ^ 2 - ∑ j, ‖Z j k‖ ^ 2)) ≤ C.B.n ↑k * nr C.κ ↑k ^ 2 + (∑ x, nr C.κ ↑k ^ 2 * ‖Z k x‖ ^ 2 - ∑ x, nr C.κ ↑k ^ 2 * ‖Z x k‖ ^ 2) + g * rn Z k
    have z1 : (Z * R) k k = 0 := C.B.up_zero (by constructor <;> mnf h) k k (em _)
    have z2 : (R * Zᴴ) k k = 0 := by rw [← h.ra, ← conjTranspose_mul, conjTranspose_apply, z1, star_zero]
    obtain ⟨⟨a1, a2⟩, a3⟩ := h.diag k
    --> a3 : ((R * Zᴴ * Z) k k).re ≤ ∑ j, ‖Z j k‖ ^ 2;  a1 : 0 ≤ ((Z * R * Zᴴ) k k).re
    --> a2 : ((Z * R * Zᴴ) k k).re ≤ ∑ j, ‖Z k j‖ ^ 2
    rw [Matrix.diag, dg, diagonal_mul]
    --> ⊢ (↑(nr C.κ ↑k ^ 2) * … k k).re - … ≤ …
    simp only [Matrix.diag, dg, diagonal_mul, Complex.re_ofReal_mul, Matrix.sub_apply, Matrix.add_apply, z1, z2, add_zero, Sea.P, diagonal_apply_eq,
      Complex.sub_re, Complex.add_re, Complex.ofReal_re, ← Finset.mul_sum, rn, Sea.n]
    --> ⊢ nr C.κ ↑k ^ 2 * ((if ↑k ∈ C.B.F then 1 else 0) + ((Z * R * Zᴴ) k k).re - ((R * Zᴴ * Z) k k).re) - … ≤ (if ↑k ∈ C.B.F then 1 else 0) * nr C.κ ↑k ^ 2 + (nr C.κ ↑k ^ 2 * ∑ j, ‖Z k j‖ ^ 2 - nr C.κ ↑k ^ 2 * ∑ j, ‖Z j k‖ ^ 2) + g * ∑ j, ‖Z k j‖ ^ 2
    split_ifs with c
    --> c : ↑k ∈ C.B.F
    --> ⊢ nr C.κ ↑k ^ 2 * (1 + ((Z * R * Zᴴ) k k).re - ((R * Zᴴ * Z) k k).re) - … ≤ 1 * nr C.κ ↑k ^ 2 + … + g * ∑ j, ‖Z k j‖ ^ 2
    · have : ∑ j, ‖Z k j‖^2 = 0 := by simp [C.B.up_zero ⟨h.zp, h.pz⟩ k _ (.inl c)]
      rw [this] at a2 ⊢; rw [a2.antisymm a1]
      --> a2 : ((Z * R * Zᴴ) k k).re ≤ 0
      --> ⊢ nr C.κ ↑k ^ 2 * (1 + 0 - ((R * Zᴴ * Z) k k).re) - (m * (0 - ((R * Zᴴ * Z) k k).re) - m * (0 - ∑ j, ‖Z j k‖ ^ 2)) ≤ 1 * nr C.κ ↑k ^ 2 + (nr C.κ ↑k ^ 2 * 0 - nr C.κ ↑k ^ 2 * ∑ j, ‖Z j k‖ ^ 2) + g * 0
      linear_combination mul_nonneg (sub_nonneg.2 (h1 k c)) (sub_nonneg.2 a3)
    --> c : ↑k ∉ C.B.F
    --> ⊢ nr C.κ ↑k ^ 2 * (0 + ((Z * R * Zᴴ) k k).re - ((R * Zᴴ * Z) k k).re) - … ≤ 0 * nr C.κ ↑k ^ 2 + … + g * ∑ j, ‖Z k j‖ ^ 2
    · have : ∑ j, ‖Z j k‖^2 = 0 := by simp [C.B.up_zero ⟨h.zp, h.pz⟩ _ k (.inr c)]
      rw [this, show (R * Zᴴ * Z) k k = 0 by simp [Matrix.mul_apply, C.B.up_zero ⟨h.zp, h.pz⟩ _ k (.inr c)], Complex.zero_re]
      --> ⊢ nr C.κ ↑k ^ 2 * (0 + ((Z * R * Zᴴ) k k).re - 0) - (m * (((Z * R * Zᴴ) k k).re - 0) - m * (∑ j, ‖Z k j‖ ^ 2 - 0)) ≤ 0 * nr C.κ ↑k ^ 2 + (nr C.κ ↑k ^ 2 * ∑ j, ‖Z k j‖ ^ 2 - nr C.κ ↑k ^ 2 * 0) + g * ∑ j, ‖Z k j‖ ^ 2
      linarith [mul_nonneg (sub_nonneg.2 (h2 k c)) (sub_nonneg.2 a2), mul_nonneg hg a1]
  --> ⊢ ∑ k ∈ C.B.F, nr C.κ k ^ 2 + ∑ q ∈ C.B.Bs, (∑ l ∈ C.B.F, (1 - C.B.n (l + q)) * (nr C.κ (l + q) ^ 2 - nr C.κ l ^ 2)) * (C.U q ^ 2 * C.A.s q) + g * C.nu ≤ … + g * C.nu
  · let f (q) := ∑ l ∈ C.B.F, (1 - C.B.n (l+q)) * (nr C.κ (l+q)^2 - nr C.κ l^2)
    have (q : Z3) : f q + f (-q) = 2 * (C.B.F.card * nr C.κ q^2) := by
      have e1 : ∑ l ∈ C.B.F, C.B.n (l+q) * (nr C.κ (l+q)^2 - nr C.κ l^2) = -∑ l ∈ C.B.F, C.B.n (l + -q) * (nr C.κ (l + -q)^2 - nr C.κ l^2) := by
        simp only [Sea.n, ite_mul, zero_mul, ← sum_filter]; rw [← sum_neg_distrib]
        --> ⊢ ∑ a ∈ C.B.F with a + q ∈ C.B.F, 1 * (nr C.κ (a + q) ^ 2 - nr C.κ a ^ 2) = ∑ x ∈ C.B.F with x + -q ∈ C.B.F, -(1 * (nr C.κ (x + -q) ^ 2 - nr C.κ x ^ 2))
        exact sum_equiv (Equiv.addRight q) (by simp [and_comm]) (by simp)
      simp only [f, sub_mul, one_mul]
      --> ⊢ ∑ x ∈ C.B.F, (nr C.κ (x + q) ^ 2 - nr C.κ x ^ 2 - C.B.n (x + q) * (nr C.κ (x + q) ^ 2 - nr C.κ x ^ 2)) + ∑ x ∈ C.B.F, (nr C.κ (x + -q) ^ 2 - nr C.κ x ^ 2 - C.B.n (x + -q) * (nr C.κ (x + -q) ^ 2 - nr C.κ x ^ 2)) = 2 * (↑(#C.B.F) * nr C.κ q ^ 2)
      rw [sum_sub_distrib, e1, add_comm, sum_sub_distrib, sub_neg_eq_add, sub_add_add_cancel, ← sum_add_distrib, mul_left_comm, ← nsmul_eq_mul, ← sum_const]
      --> ⊢ ∑ x ∈ C.B.F, (nr C.κ (x + -q) ^ 2 - nr C.κ x ^ 2 + (nr C.κ (x + q) ^ 2 - nr C.κ x ^ 2)) = ∑ _x ∈ C.B.F, 2 * nr C.κ q ^ 2
      congr! 1; simp only [nr, map_add, map_neg, norm_add_sq_real, inner_neg_right, norm_neg]; /-> a✝ : x✝ ∈ C.B.F  ⊢ ‖(_root_.vec C.κ) x✝‖ ^ 2 + 2 * -inner ℝ ((_root_.vec C.κ) x✝) ((_root_.vec C.κ) q) + ‖(_root_.vec C.κ) q‖ ^ 2 - ‖(_root_.vec C.κ) x✝‖ ^ 2 + (‖(_root_.vec C.κ) x✝‖ ^ 2 + 2 * inner ℝ ((_root_.vec C.κ) x✝) ((_root_.vec C.κ) q) + ‖(_root_.vec C.κ) q‖ ^ 2 - ‖(_root_.vec C.κ) x✝‖ ^ 2) = 2 * ‖(_root_.vec C.κ) q‖ ^ 2 -/ ring
    have e := C.B.Bs_neg fun q => f q * (C.U q^2 * C.A.s q)
    --> e : ∑ q ∈ C.B.Bs, f (-q) * (C.U (-q) ^ 2 * C.A.s (-q)) = ∑ q ∈ C.B.Bs, f q * (C.U q ^ 2 * C.A.s q)
    simp only [C.hU.ev, Sea.s_neg, fun q => eq_sub_of_add_eq' (this q), sub_mul, sum_sub_distrib, mul_assoc (2:ℝ), ← Finset.mul_sum] at e
    --> e : 2 * ∑ i ∈ C.B.Bs, ↑(#C.B.F) * nr C.κ i ^ 2 * (C.U i ^ 2 * C.A.s i) - ∑ x ∈ C.B.Bs, f x * (C.U x ^ 2 * C.A.s x) = …
    simp only [f] at e; /-> e : … - ∑ x ∈ C.B.Bs, (∑ l ∈ C.B.F, (1 - C.B.n (l + x)) * (nr C.κ (l + x) ^ 2 - nr C.κ l ^ 2)) * (C.U x ^ 2 * C.A.s x) = ∑ x ∈ C.B.Bs, (∑ l ∈ C.B.F, (1 - C.B.n (l + x)) * (nr C.κ (l + x) ^ 2 - nr C.κ l ^ 2)) * (C.U x ^ 2 * C.A.s x) -/ linarith

lemma Cm_at (hW : Amp C.η 14 W) (x k l) : (C.Cm W x)ᴴ k l = (-(C.B.n k * C.o l) : ℝ) *
    ∑ q ∈ C.B.Bs, (W q * C.U (l-k-q) * C.B.sg q (l-k-q) k : ℝ) * (C.rho q x * C.rho (l-k-q) x) := by
  have : (C.Cm W x)ᴴ = C.B.P * (C.Op W x * C.B.P * C.Op C.U x - C.Op C.U x * (1 - C.B.P) * C.Op W x) * (1 - C.B.P) := by
    simp [Cm, Z_eq, C.Op_adj hW, C.Op_adj C.hU, C.B.pj.adj]; /-> ⊢ -(C.B.P * (C.Op C.U x * (1 - C.B.P)) * (C.Op W x * (1 - C.B.P))) + C.B.P * (C.Op W x * (C.B.P * (C.Op C.U x * (1 - C.B.P)))) = … -/ noncomm_ring
  rw [this, Sea.P, dg_compl]
  --> ⊢ (dg C.B.K C.B.n * (C.Op W x * dg C.B.K C.B.n * C.Op C.U x - (C.Op C.U x * dg C.B.K fun k => 1 - C.B.n k) * C.Op W x) * dg C.B.K fun k => 1 - C.B.n k) k l = …
  refine (mul_diagonal ..).trans ((congrArg (· * _) (diagonal_mul ..)).trans ?_)
  --> ⊢ ↑(C.B.n ↑k) * … k l * ↑((fun k => 1 - C.B.n k) ↑l) = …
  by_cases h : k.1 ∈ C.B.F
  swap; simp [Sea.n, h]
  --> h : ↑k ∈ C.B.F
  have hk : nr C.η k ≤ 40 := by linarith [C.B.hF k h]
  rw [Matrix.sub_apply, C.entry hW C.hU' _ _ _ _ (.inl hk), C.entry C.hU' hW _ _ _ _ (.inl hk)]
  --> ⊢ ↑(C.B.n ↑k) * (∑ q ∈ C.B.Bs, ↑(W q * C.U (↑l - ↑k - q) * C.B.n (↑k + q)) * (C.rho q x * C.rho (↑l - ↑k - q) x) - ∑ q ∈ C.B.Bs, ↑(C.U q * W (↑l - ↑k - q) * (1 - C.B.n (↑k + q))) * (C.rho q x * C.rho (↑l - ↑k - q) x)) * ↑((fun k => 1 - C.B.n k) ↑l) = …
  generalize l.1 - k.1 = Q
  --> Q : Z3
  --> ⊢ ↑(C.B.n ↑k) * (∑ q ∈ C.B.Bs, ↑(W q * C.U (Q - q) * C.B.n (↑k + q)) * (C.rho q x * C.rho (Q - q) x) - ∑ q ∈ C.B.Bs, ↑(C.U q * W (Q - q) * (1 - C.B.n (↑k + q))) * (C.rho q x * C.rho (Q - q) x)) * ↑((fun k => 1 - C.B.n k) ↑l) = ↑(-(C.B.n ↑k * C.o ↑l)) * ∑ q ∈ C.B.Bs, ↑(W q * C.U (Q - q) * C.B.sg q (Q - q) ↑k) * (C.rho q x * C.rho (Q - q) x)
  have : ∑ q ∈ C.B.Bs, (C.U q * W (Q-q) * (1 - C.B.n (k+q)) : ℝ) * (C.rho q x * C.rho (Q-q) x) =
      ∑ q ∈ C.B.Bs, (C.U (Q-q) * W q * (1 - C.B.n (k+(Q-q))) : ℝ) * (C.rho (Q-q) x * C.rho q x) := by
    refine sum_bij_ne_zero (fun q _ _ => Q-q) (fun q _ e => ?_) (by simp) (fun q _ e => ⟨Q-q, ?_, by rwa [sub_sub_cancel], by simp⟩) (by simp)
    --> q : Z3;  x✝ : q ∈ C.B.Bs
    --> e : ↑(C.U q * W (Q - q) * (1 - C.B.n (↑k + q))) * (C.rho q x * C.rho (Q - q) x) ≠ 0  ⊢ Q - q ∈ C.B.Bs
    · rw [Sea.mem_Bs]; contrapose! e; /-> e : 20 < nr C.η (Q - q)  ⊢ ↑(C.U q * W (Q - q) * (1 - C.B.n (↑k + q))) * (C.rho q x * C.rho (Q - q) x) = 0 -/ simp [hW.sp (Q-q) (by linarith)]
    --> q : Z3;  x✝ : q ∈ C.B.Bs
    --> e : ↑(C.U (Q - q) * W q * (1 - C.B.n (↑k + (Q - q)))) * (C.rho (Q - q) x * C.rho q x) ≠ 0
    --> ⊢ Q - q ∈ C.B.Bs
    · rw [Sea.mem_Bs]; contrapose! e; /-> e : 20 < nr C.η (Q - q)  ⊢ ↑(C.U (Q - q) * W q * (1 - C.B.n (↑k + (Q - q)))) * (C.rho (Q - q) x * C.rho q x) = 0 -/ simp [C.hU.sp (Q-q) (by linarith)]
  simp only [this, ← sum_sub_distrib, Finset.mul_sum, Finset.sum_mul, Sea.sg, o]
  --> ⊢ ∑ i ∈ C.B.Bs, ↑(C.B.n ↑k) * (↑(W i * C.U (Q - i) * C.B.n (↑k + i)) * (C.rho i x * C.rho (Q - i) x) - ↑(C.U (Q - i) * W i * (1 - C.B.n (↑k + (Q - i)))) * (C.rho (Q - i) x * C.rho i x)) * ↑(1 - C.B.n ↑l) = ∑ i ∈ C.B.Bs, ↑(-(C.B.n ↑k * (1 - C.B.n ↑l))) * (↑(W i * C.U (Q - i) * (1 - C.B.n (↑k + i) - C.B.n (↑k + (Q - i)))) * (C.rho i x * C.rho (Q - i) x))
  congr! 1; push_cast; /-> a✝ : x✝ ∈ C.B.Bs  ⊢ ↑(C.B.n ↑k) * (↑(W x✝) * ↑(C.U (Q - x✝)) * ↑(C.B.n (↑k + x✝)) * (C.rho x✝ x * C.rho (Q - x✝) x) - ↑(C.U (Q - x✝)) * ↑(W x✝) * (1 - ↑(C.B.n (↑k + (Q - x✝)))) * (C.rho (Q - x✝) x * C.rho x✝ x)) * (1 - ↑(C.B.n ↑l)) = -(↑(C.B.n ↑k) * (1 - ↑(C.B.n ↑l))) * (↑(W x✝) * ↑(C.U (Q - x✝)) * (1 - ↑(C.B.n (↑k + x✝)) - ↑(C.B.n (↑k + (Q - x✝)))) * (C.rho x✝ x * C.rho (Q - x✝) x)) -/ ring

def PB (V : Z3 → ℝ) : ℝ := ∑ Q ∈ C.B.Bs, V Q * C.A.bq C.B.Bs Q fun q => C.U q * C.U (Q-q) * |C.B.k3 Q q|
lemma ex_quad {Q} (hQ : nr C.η Q ≤ 40) : C.Ex (‖C.quad Q ·‖^2) (2 * C.A.bq C.B.Bs Q fun q => C.U q * C.U (Q-q) * |C.B.k3 Q q|) := by
  have e (x) : C.quad Q x = ∑ q ∈ C.B.Bs, (C.U q * C.U (Q-q) * -C.B.k3 Q q : ℝ) * (C.rho q x * C.rho (Q-q) x) := by
    simp only [Sea.k3, ← Sea.sum_n, ← sum_neg_distrib, Finset.mul_sum, Complex.ofReal_sum, Finset.sum_mul]
    --> ⊢ C.quad Q x = ∑ x_1 ∈ C.B.Bs, ∑ i, ↑(C.U x_1 * C.U (Q - x_1) * -(C.B.n ↑i * ((1 - C.B.n (↑i + Q)) * C.B.sg x_1 (Q - x_1) ↑i))) * (C.rho x_1 x * C.rho (Q - x_1) x)
    rw [quad, trace_mul_comm, sum_comm]
    --> ⊢ ((C.Cm C.U x)ᴴ * sh C.B.K Q 1).trace = ∑ y, ∑ x_1 ∈ C.B.Bs, ↑(C.U x_1 * C.U (Q - x_1) * -(C.B.n ↑y * ((1 - C.B.n (↑y + Q)) * C.B.sg x_1 (Q - x_1) ↑y))) * (C.rho x_1 x * C.rho (Q - x_1) x)
    refine sum_congr rfl fun l _ => ?_
    --> l : ↥C.B.K;  x✝ : l ∈ univ
    --> ⊢ ((C.Cm C.U x)ᴴ * sh C.B.K Q 1).diag l = ∑ x_1 ∈ C.B.Bs, ↑(C.U x_1 * C.U (Q - x_1) * -(C.B.n ↑l * ((1 - C.B.n (↑l + Q)) * C.B.sg x_1 (Q - x_1) ↑l))) * (C.rho x_1 x * C.rho (Q - x_1) x)
    simp only [Matrix.diag, Matrix.mul_apply, C.Cm_at C.hU']
    --> ⊢ ∑ x_1, (↑(-(C.B.n ↑l * C.o ↑x_1)) * ∑ q ∈ C.B.Bs, ↑(C.U q * C.U (↑x_1 - ↑l - q) * C.B.sg q (↑x_1 - ↑l - q) ↑l) * (C.rho q x * C.rho (↑x_1 - ↑l - q) x)) * sh C.B.K Q 1 x_1 l = …
    by_cases h : l.1 ∈ C.B.F
    swap; simp [Sea.n, h]
    --> h : ↑l ∈ C.B.F
    rw [Fintype.sum_eq_single ⟨_, C.B.addF h hQ⟩ fun k z => mul_eq_zero_of_right _ (if_neg fun e => z (Subtype.ext e))]
    --> ⊢ (↑(-(C.B.n ↑l * C.o ↑⟨↑l + Q, ⋯⟩)) * ∑ q ∈ C.B.Bs, ↑(C.U q * C.U (↑⟨↑l + Q, ⋯⟩ - ↑l - q) * C.B.sg q (↑⟨↑l + Q, ⋯⟩ - ↑l - q) ↑l) * (C.rho q x * C.rho (↑⟨↑l + Q, ⋯⟩ - ↑l - q) x)) * sh C.B.K Q 1 ⟨↑l + Q, ⋯⟩ l = …
    simp only [sh, of_apply, if_true, add_sub_cancel_left, Finset.mul_sum, Finset.sum_mul, Pi.one_apply, o]
    --> ⊢ ∑ i ∈ C.B.Bs, ↑(-(C.B.n ↑l * (1 - C.B.n (↑l + Q)))) * (↑(C.U i * C.U (Q - i) * C.B.sg i (Q - i) ↑l) * (C.rho i x * C.rho (Q - i) x)) * ↑1 = …
    exact sum_congr rfl fun _ _ => by push_cast; /-> x✝ : x✝¹ ∈ C.B.Bs  ⊢ -(↑(C.B.n ↑l) * (1 - ↑(C.B.n (↑l + Q)))) * (↑(C.U x✝¹) * ↑(C.U (Q - x✝¹)) * ↑(C.B.sg x✝¹ (Q - x✝¹) ↑l) * (C.rho x✝¹ x * C.rho (Q - x✝¹) x)) * 1 = ↑(C.U x✝¹) * ↑(C.U (Q - x✝¹)) * -(↑(C.B.n ↑l) * ((1 - ↑(C.B.n (↑l + Q))) * ↑(C.B.sg x✝¹ (Q - x✝¹) ↑l))) * (C.rho x✝¹ x * C.rho (Q - x✝¹) x) -/ ring
  have n (s : ℝ) (q) : 0 ≤ C.U q * C.U (Q-q) * max (s * C.B.k3 Q q) 0 := mul_nonneg (mul_nonneg (C.hU.nn _) (C.hU.nn _)) (le_max_right ..)
  have v (s : ℝ) : C.Ex _ _ := .symm ⟨C.A.var4 C.toTor C.B.Bs hQ (n s) (fun q e => (mul_ne_zero_iff.1 (left_ne_zero_of_mul e)).imp C.hU'.ok C.hU'.ok) 0, by fun_prop⟩
  --> v : ∀ (s : ℝ), C.Ex (fun x => ‖∑ q ∈ C.B.Bs, ↑(C.U q * C.U (Q - q) * max (s * C.B.k3 Q q) 0) * (C.rho q x * C.rho (Q - q) x) - ↑(if Q = 0 then 0 else 0)‖ ^ 2) ((C.A.bq C.B.Bs Q fun q => C.U q * C.U (Q - q) * max (s * C.B.k3 Q q) 0) + if Q = 0 then (∑ q ∈ C.B.Bs, C.U q * C.U (Q - q) * max (s * C.B.k3 Q q) 0 * C.A.s q - 0) ^ 2 else 0)
  refine (((v (-1)).mul (1+1)).add ((v 1).mul (1+1/1))).mono (fun x => ?_) ?_
  --> x : C.X
  --> ⊢ ‖C.quad Q x‖ ^ 2 ≤ (1 + 1) * ‖∑ q ∈ C.B.Bs, ↑(C.U q * C.U (Q - q) * max (-1 * C.B.k3 Q q) 0) * (C.rho q x * C.rho (Q - q) x) - ↑(if Q = 0 then 0 else 0)‖ ^ 2 + (1 + 1 / 1) * ‖∑ q ∈ C.B.Bs, ↑(C.U q * C.U (Q - q) * max (1 * C.B.k3 Q q) 0) * (C.rho q x * C.rho (Q - q) x) - ↑(if Q = 0 then 0 else 0)‖ ^ 2
  · simp only [ite_self, Complex.ofReal_zero, sub_zero]
    --> ⊢ ‖C.quad Q x‖ ^ 2 ≤ (1 + 1) * ‖…‖ ^ 2 + (1 + 1 / 1) * ‖…‖ ^ 2
    nth_rw 3 [← norm_neg]
    --> ⊢ ‖C.quad Q x‖ ^ 2 ≤ … + (1 + 1 / 1) * ‖-…‖ ^ 2
    refine le_trans (le_of_eq ?_) (sq_add_le _ _ one_pos)
    --> ⊢ ‖C.quad Q x‖ ^ 2 = ‖… + …‖ ^ 2
    have m (t : ℝ) : max (-1 * t) 0 - max (1 * t) 0 = -t := by rw [← neg_sub]; /-> ⊢ -(max (1 * t) 0 - max (-1 * t) 0) = -t -/ simp
    simp only [e, ← sub_eq_add_neg, ← sum_sub_distrib, ← sub_mul, ← Complex.ofReal_sub, ← mul_sub, m]
  --> ⊢ (1 + 1) * ((C.A.bq C.B.Bs Q fun q => C.U q * C.U (Q - q) * max (-1 * C.B.k3 Q q) 0) + if Q = 0 then (∑ q ∈ C.B.Bs, C.U q * C.U (Q - q) * max (-1 * C.B.k3 Q q) 0 * C.A.s q - 0) ^ 2 else 0) + (1 + 1 / 1) * ((C.A.bq C.B.Bs Q fun q => C.U q * C.U (Q - q) * max (1 * C.B.k3 Q q) 0) + if Q = 0 then (∑ q ∈ C.B.Bs, C.U q * C.U (Q - q) * max (1 * C.B.k3 Q q) 0 * C.A.s q - 0) ^ 2 else 0) ≤ 2 * …
  have z (s : ℝ) : (if Q = 0 then (∑ q ∈ C.B.Bs, C.U q * C.U (Q-q) * max (s * C.B.k3 Q q) 0 * C.A.s q - 0)^2 else 0) = 0 := by
    have (q : Z3) : C.B.k3 0 q = 0 := sum_eq_zero fun k h => by simp [Sea.n, h]
    simp +contextual [this]
  have sup {c d : Z3 → ℝ} (c0 : ∀ q, 0 ≤ c q) (d0 : ∀ q, 0 ≤ d q) : C.A.bq C.B.Bs Q c + C.A.bq C.B.Bs Q d ≤ C.A.bq C.B.Bs Q fun q => c q + d q := by
    unfold Sea.bq; rw [add_add_add_comm, ← sum_add_distrib]
    --> ⊢ ∑ x ∈ C.B.Bs, (c x * (c x + c (Q - x)) * (C.A.s x * C.A.s (Q - x)) + d x * (d x + d (Q - x)) * (C.A.s x * C.A.s (Q - x))) + ((∑ q ∈ C.B.Bs, c q * √(C.A.ov Q q)) ^ 2 + (∑ q ∈ C.B.Bs, d q * √(C.A.ov Q q)) ^ 2) ≤ ∑ q ∈ C.B.Bs, (fun q => c q + d q) q * ((fun q => c q + d q) q + (fun q => c q + d q) (Q - q)) * (C.A.s q * C.A.s (Q - q)) + (∑ q ∈ C.B.Bs, (fun q => c q + d q) q * √(C.A.ov Q q)) ^ 2
    refine add_le_add (sum_le_sum fun q _ => ?_) ?_
    --> q : Z3;  x✝ : q ∈ C.B.Bs
    --> ⊢ c q * (c q + c (Q - q)) * (C.A.s q * C.A.s (Q - q)) + d q * (d q + d (Q - q)) * (C.A.s q * C.A.s (Q - q)) ≤ …
    · linarith [mul_nonneg (add_nonneg (mul_nonneg (c0 q) (add_nonneg (d0 q) (d0 (Q-q)))) (mul_nonneg (d0 q) (add_nonneg (c0 q) (c0 (Q-q))))) (mul_nonneg (C.A.s0 q) (C.A.s0 (Q-q)))]
    --> ⊢ (∑ q ∈ C.B.Bs, c q * √(C.A.ov Q q)) ^ 2 + (∑ q ∈ C.B.Bs, d q * √(C.A.ov Q q)) ^ 2 ≤ (∑ q ∈ C.B.Bs, (fun q => c q + d q) q * √(C.A.ov Q q)) ^ 2
    · simp only [add_mul, sum_add_distrib]
      --> ⊢ … ≤ (∑ q ∈ C.B.Bs, c q * √(C.A.ov Q q) + ∑ q ∈ C.B.Bs, d q * √(C.A.ov Q q)) ^ 2
      exact pow_add_pow_le (sum_nonneg fun q _ => mul_nonneg (c0 q) (by positivity)) (sum_nonneg fun q _ => mul_nonneg (d0 q) (by positivity)) two_ne_zero
  have := sup (n 1) (n (-1))
  --> this : ((C.A.bq C.B.Bs Q fun q => C.U q * C.U (Q - q) * max (1 * C.B.k3 Q q) 0) + C.A.bq C.B.Bs Q fun q => C.U q * C.U (Q - q) * max (-1 * C.B.k3 Q q) 0) ≤ C.A.bq C.B.Bs Q fun q => C.U q * C.U (Q - q) * max (1 * C.B.k3 Q q) 0 + C.U q * C.U (Q - q) * max (-1 * C.B.k3 Q q) 0
  rw [z, z]; simp only [← mul_add, one_mul, neg_one_mul, max_zero_add_max_neg_zero_eq_abs_self] at this ⊢
  --> this : ((C.A.bq C.B.Bs Q fun q => C.U q * C.U (Q - q) * max (C.B.k3 Q q) 0) + C.A.bq C.B.Bs Q fun q => C.U q * C.U (Q - q) * max (-C.B.k3 Q q) 0) ≤ C.A.bq C.B.Bs Q fun q => C.U q * C.U (Q - q) * |C.B.k3 Q q|
  --> ⊢ (1 + 1) * ((C.A.bq C.B.Bs Q fun q => C.U q * C.U (Q - q) * max (-C.B.k3 Q q) 0) + 0) + (1 + 1 / 1) * ((C.A.bq C.B.Bs Q fun q => C.U q * C.U (Q - q) * max (C.B.k3 Q q) 0) + 0) ≤ …
  linarith

lemma ex_res (hV : Amp C.η 14 V) {a m : ℝ} (ha : a * (1+m) = 1) {w : Z3 → ℝ} (w0 : ∀ k, 0 < w k)
    (w1 : C.B.Lune V fun k _ => w k) (w2 : C.B.Lune V fun _ l => w l) :
    C.Ex (fun x => ∑ q ∈ C.B.Bs, V q * ‖C.res a q x‖^2)
      (1.1 * (∑ k : C.B.K, w k * (1.6 * a^2 * C.B.n k + 0.742 * C.o k^2) * C.rowM C.U m k + 0.61 * ∑ k ∈ C.B.F, w k * C.rowX k) + 5.5 * C.PB V) := by
  refine (((C.ex_res0 hV ha w0 w1 w2).mul 1.1).add ((Ex.sum (s := C.B.Bs) fun Q h =>
    (C.ex_quad (Q := Q) (by linarith [C.B.mem_Bs.1 h])).mul _ (hV.nn Q)).mul 2.75)).mono (fun x => ?_) ?_
  --> x : C.X
  --> ⊢ … ≤ 1.1 * ∑ q ∈ C.B.Bs, V q * ‖C.res a q x + C.quad q x / 2‖ ^ 2 + 2.75 * ∑ i ∈ C.B.Bs, V i * ‖C.quad i x‖ ^ 2
  · rw [Finset.mul_sum, Finset.mul_sum, ← sum_add_distrib]
    --> ⊢ … ≤ ∑ x_1 ∈ C.B.Bs, (1.1 * (V x_1 * ‖C.res a x_1 x + C.quad x_1 x / 2‖ ^ 2) + 2.75 * (V x_1 * ‖C.quad x_1 x‖ ^ 2))
    refine sum_le_sum fun q _ => ?_
    --> q : Z3;  x✝ : q ∈ C.B.Bs
    --> ⊢ V q * ‖C.res a q x‖ ^ 2 ≤ 1.1 * (V q * ‖C.res a q x + C.quad q x / 2‖ ^ 2) + 2.75 * (V q * ‖C.quad q x‖ ^ 2)
    have k := sq_add_le (C.res a q x + C.quad q x / 2) (-(C.quad q x / 2)) (t := 1/10) (by simp)
    --> k : ‖C.res a q x + C.quad q x / 2 + -(C.quad q x / 2)‖ ^ 2 ≤ (1 + 1 / 10) * ‖C.res a q x + C.quad q x / 2‖ ^ 2 + (1 + 1 / (1 / 10)) * ‖-(C.quad q x / 2)‖ ^ 2
    rw [add_neg_cancel_right, norm_neg, norm_div, Complex.norm_two] at k
    --> k : ‖C.res a q x‖ ^ 2 ≤ … + (1 + 1 / (1 / 10)) * (‖C.quad q x‖ / 2) ^ 2
    refine (mul_le_mul_of_nonneg_left k (hV.nn q)).trans_eq ?_
    --> ⊢ V q * ((1 + 1 / 10) * ‖C.res a q x + C.quad q x / 2‖ ^ 2 + (1 + 1 / (1 / 10)) * (‖C.quad q x‖ / 2) ^ 2) = …
    norm_num; /-> ⊢ V q * (11 / 10 * ‖C.res a q x + C.quad q x / 2‖ ^ 2 + 11 * (‖C.quad q x‖ / 2) ^ 2) = 11 / 10 * … + 11 / 4 * (V q * ‖C.quad q x‖ ^ 2) -/ ring
  --> ⊢ … + 2.75 * ∑ i ∈ C.B.Bs, V i * (2 * C.A.bq C.B.Bs i fun q => C.U q * C.U (i - q) * |C.B.k3 i q|) ≤ 1.1 * (∑ k, w ↑k * (1.6 * a ^ 2 * C.B.n ↑k + 0.742 * C.o ↑k ^ 2) * C.rowM C.U m ↑k + 0.61 * ∑ k ∈ C.B.F, w k * C.rowX k) + 5.5 * C.PB V
  · simp only [mul_left_comm (V _) 2, ← Finset.mul_sum, PB]; /-> ⊢ … + 2.75 * (2 * ∑ i ∈ C.B.Bs, V i * …) ≤ … + 5.5 * ∑ Q ∈ C.B.Bs, V Q * C.A.bq C.B.Bs Q fun q => C.U q * C.U (Q - q) * |C.B.k3 Q q| -/ linarith

def T3 (W : Z3 → ℝ) : ℝ := ∑ Q ∈ C.B.Bs, C.U Q * ∑ q ∈ C.B.Bs, W q * C.U (Q-q) * (C.B.k3 Q q * C.A.k3 Q q)
lemma ex_T3 (hW : Amp C.η 14 W) : C.Ex (fun x => ip (C.Z x) (C.Cm W x)) (C.T3 W) := by
  let f (k l : Z3) := ∑ q ∈ C.B.Bs, C.U (l-k) * W q * C.U (l-k-q) * C.B.sg q (l-k-q) k * C.A.k3 (l-k) q
  have : C.T3 W = ∑ k : C.B.K, ∑ l : C.B.K, C.B.n k * ((1 - C.B.n l) * f k l) := by
    rw [C.B.sum_ph f fun l q h => by simp [f, C.hU.sp q (by linarith)]]
    --> ⊢ C.T3 W = ∑ q ∈ C.B.Bs, ∑ l ∈ C.B.F, (1 - C.B.n (l + q)) * f l (l + q)
    refine sum_congr rfl fun Q _ => ?_
    --> Q : Z3;  x✝ : Q ∈ C.B.Bs
    --> ⊢ C.U Q * ∑ q ∈ C.B.Bs, W q * C.U (Q - q) * (C.B.k3 Q q * C.A.k3 Q q) = ∑ l ∈ C.B.F, (1 - C.B.n (l + Q)) * f l (l + Q)
    simp only [f, add_sub_cancel_left, Sea.k3.eq_1 C.B, Finset.mul_sum, Finset.sum_mul]
    --> ⊢ ∑ x ∈ C.B.Bs, ∑ i ∈ C.B.F, C.U Q * (W x * C.U (Q - x) * ((1 - C.B.n (i + Q)) * C.B.sg x (Q - x) i * C.A.k3 Q x)) = ∑ x ∈ C.B.F, ∑ i ∈ C.B.Bs, (1 - C.B.n (x + Q)) * (C.U Q * W i * C.U (Q - i) * C.B.sg i (Q - i) x * C.A.k3 Q i)
    rw [sum_comm]; congr! 2; /-> a✝¹ : x✝¹ ∈ C.B.F;  a✝ : x✝ ∈ C.B.Bs  ⊢ C.U Q * (W x✝ * C.U (Q - x✝) * ((1 - C.B.n (x✝¹ + Q)) * C.B.sg x✝ (Q - x✝) x✝¹ * C.A.k3 Q x✝)) = (1 - C.B.n (x✝¹ + Q)) * (C.U Q * W x✝ * C.U (Q - x✝) * C.B.sg x✝ (Q - x✝) x✝¹ * C.A.k3 Q x✝) -/ ring
  have e (x k l) : C.Z x l k * (C.Cm W x)ᴴ k l = ∑ q ∈ C.B.Bs, (C.B.n k * (1 - C.B.n l) * C.U (l-k) * W q * C.U (l-k-q) * C.B.sg q (l-k-q) k : ℝ) *
      (conj (C.rho (l-k) x) * (C.rho q x * C.rho (l-k-q) x)) := by
    simp only [C.Cm_at hW, Z, Z_at, Finset.mul_sum, ← C.rho_neg, neg_sub, C.hU.sw k.1, o, Sea.n]
    congr! 1; /-> x✝ : Z3;  a✝ : x✝ ∈ C.B.Bs  ⊢ (long) -/ split_ifs <;> push_cast <;> ring
  simp only [this, ip_eq, e, f, Finset.mul_sum, Complex.re_sum, Complex.re_ofReal_mul]
  --> ⊢ C.Ex (fun x => ∑ x_1, ∑ x_2, ∑ x_3 ∈ C.B.Bs, C.B.n ↑x_1 * (1 - C.B.n ↑x_2) * C.U (↑x_2 - ↑x_1) * W x_3 * C.U (↑x_2 - ↑x_1 - x_3) * C.B.sg x_3 (↑x_2 - ↑x_1 - x_3) ↑x_1 * ((starRingEnd ℂ) (C.rho (↑x_2 - ↑x_1) x) * (C.rho x_3 x * C.rho (↑x_2 - ↑x_1 - x_3) x)).re) (∑ x, ∑ x_1, ∑ i ∈ C.B.Bs, C.B.n ↑x * ((1 - C.B.n ↑x_1) * (C.U (↑x_1 - ↑x) * W i * C.U (↑x_1 - ↑x - i) * C.B.sg i (↑x_1 - ↑x - i) ↑x * C.A.k3 (↑x_1 - ↑x) i)))
  refine .sum fun k _ => .sum fun l _ => .sum fun q _ => ⟨by fun_prop, ?_⟩
  --> k : ↥C.B.K;  x✝² : k ∈ univ;  l : ↥C.B.K;  x✝¹ : l ∈ univ;  q : Z3;  x✝ : q ∈ C.B.Bs
  --> ⊢ ∫ (x : ↥C.A.F → Space), (fun x => C.B.n ↑k * (1 - C.B.n ↑l) * C.U (↑l - ↑k) * W q * C.U (↑l - ↑k - q) * C.B.sg q (↑l - ↑k - q) ↑k * ((starRingEnd ℂ) (C.rho (↑l - ↑k) x) * (C.rho q x * C.rho (↑l - ↑k - q) x)).re) x ∂C.μ ≤ C.B.n ↑k * ((1 - C.B.n ↑l) * (C.U (↑l - ↑k) * W q * C.U (↑l - ↑k - q) * C.B.sg q (↑l - ↑k - q) ↑k * C.A.k3 (↑l - ↑k) q))
  by_cases h : C.U (l-k) = 0 ∨ W q = 0 ∨ C.U (l-k-q) = 0
  --> h : C.U (↑l - ↑k) = 0 ∨ W q = 0 ∨ C.U (↑l - ↑k - q) = 0
  · rcases h with h | h | h <;> simp [h]
  --> h : ¬(C.U (↑l - ↑k) = 0 ∨ W q = 0 ∨ C.U (↑l - ↑k - q) = 0)
  push Not at h
  --> h : C.U (↑l - ↑k) ≠ 0 ∧ W q ≠ 0 ∧ C.U (↑l - ↑k - q) ≠ 0
  rw [integral_const_mul, ← re_int cint, C.A.m3 _ (C.hU'.ok h.1) (hW.ok h.2.1) (C.hU'.ok h.2.2)]; /-> ⊢ … * (↑(C.A.k3 (↑l - ↑k) q)).re ≤ … -/ simp [mul_assoc]

lemma ex_lin (W) : C.Ex (fun x => ip (C.Z x) (C.Op W x)) (∑ q ∈ C.B.Bs, C.B.s q * -(C.U q * W (-q) * C.A.s q)) := by
  rw [← C.B.sum_ph' _ fun q h => by simp [C.hU.sp q (by linarith)]]
  --> ⊢ C.Ex (fun x => ip (C.Z x) (C.Op W x)) (∑ l, ∑ k, C.B.n ↑l * ((1 - C.B.n ↑k) * -(C.U (↑k - ↑l) * W (-(↑k - ↑l)) * C.A.s (↑k - ↑l))))
  have e (x k l) : C.Z x l k * (C.Op W x)ᴴ k l = (-(C.B.n k * (1 - C.B.n l) * C.U (l-k) * W (k-l)) * ‖C.rho (-(l-k)) x‖^2 : ℝ) := by
    simp [Z, Z_at, Op, Tor.toe, C.hU.sw k.1, ← Complex.mul_conj']; /-> ⊢ (1 - ↑(C.B.n ↑l)) * ↑(C.B.n ↑k) * ↑(C.U (↑l - ↑k)) * C.rho (↑k - ↑l) x * (↑(W (↑k - ↑l)) * (starRingEnd ℂ) (C.rho (↑k - ↑l) x)) = ↑(C.B.n ↑k) * (1 - ↑(C.B.n ↑l)) * ↑(C.U (↑l - ↑k)) * ↑(W (↑k - ↑l)) * (C.rho (↑k - ↑l) x * (starRingEnd ℂ) (C.rho (↑k - ↑l) x)) -/ ring
  simp only [ip_eq, e, Complex.ofReal_re, C.rho_neg, RCLike.norm_conj]
  --> ⊢ C.Ex (fun x => ∑ x_1, ∑ x_2, -(C.B.n ↑x_1 * (1 - C.B.n ↑x_2) * C.U (↑x_2 - ↑x_1) * W (↑x_1 - ↑x_2)) * ‖C.rho (↑x_2 - ↑x_1) x‖ ^ 2) …
  refine .sum fun k _ => .sum fun l _ => ⟨by fun_prop, ?_⟩
  --> k : ↥C.B.K;  x✝¹ : k ∈ univ;  l : ↥C.B.K;  x✝ : l ∈ univ
  --> ⊢ ∫ (x : ↥C.A.F → Space), (fun x => -(C.B.n ↑k * (1 - C.B.n ↑l) * C.U (↑l - ↑k) * W (↑k - ↑l)) * ‖C.rho (↑l - ↑k) x‖ ^ 2) x ∂C.μ ≤ C.B.n ↑k * ((1 - C.B.n ↑l) * -(C.U (↑l - ↑k) * W (-(↑l - ↑k)) * C.A.s (↑l - ↑k)))
  by_cases h : C.U (l-k) = 0
  --> h : C.U (↑l - ↑k) = 0
  · simp [h]
  --> h : ¬C.U (↑l - ↑k) = 0
  rw [integral_const_mul, C.A.m2 _ (C.hU'.ok h)]; /-> ⊢ … * C.A.s (↑l - ↑k) ≤ … -/ simp [mul_assoc]

def dC (W : Z3 → ℝ) (s : ℝ) : ℝ := ∑ k ∈ C.B.F, ∑ Q ∈ C.B.Bs, C.o (k+Q)^2 * C.A.bq C.B.Bs Q fun q => W q * C.U (Q-q) * max (s * C.B.sg q (Q-q) k) 0
lemma ex_C (hW : Amp C.η 14 W) : C.Ex (fun x => hs (C.Cm W x)) ((1+0.32) * C.dC W 1 + (1+1/0.32) * C.dC W (-1)) := by
  simp only [dC, ← Sea.sum_n, ← hs_adj (C.Cm W _)]; simp only [hs_rn]
  --> ⊢ C.Ex (fun x => ∑ k, rn (C.Cm W x)ᴴ k) (((1 + 0.32) * ∑ k, C.B.n ↑k * ∑ Q ∈ C.B.Bs, C.o (↑k + Q) ^ 2 * C.A.bq C.B.Bs Q fun q => W q * C.U (Q - q) * max (1 * C.B.sg q (Q - q) ↑k) 0) + (1 + 1 / 0.32) * ∑ k, C.B.n ↑k * ∑ Q ∈ C.B.Bs, C.o (↑k + Q) ^ 2 * C.A.bq C.B.Bs Q fun q => W q * C.U (Q - q) * max (-1 * C.B.sg q (Q - q) ↑k) 0)
  rw [Finset.mul_sum, Finset.mul_sum, ← sum_add_distrib]
  --> ⊢ C.Ex (fun x => ∑ k, rn (C.Cm W x)ᴴ k) (∑ x, ((1 + 0.32) * (C.B.n ↑x * ∑ Q ∈ C.B.Bs, C.o (↑x + Q) ^ 2 * C.A.bq C.B.Bs Q fun q => W q * C.U (Q - q) * max (1 * C.B.sg q (Q - q) ↑x) 0) + (1 + 1 / 0.32) * (C.B.n ↑x * ∑ Q ∈ C.B.Bs, C.o (↑x + Q) ^ 2 * C.A.bq C.B.Bs Q fun q => W q * C.U (Q - q) * max (-1 * C.B.sg q (Q - q) ↑x) 0)))
  refine .sum fun k _ => ?_
  --> k : ↥C.B.K;  x✝ : k ∈ univ
  --> ⊢ C.Ex (fun x => rn (C.Cm W x)ᴴ k) ((1 + 0.32) * (C.B.n ↑k * ∑ Q ∈ C.B.Bs, C.o (↑k + Q) ^ 2 * C.A.bq C.B.Bs Q fun q => W q * C.U (Q - q) * max (1 * C.B.sg q (Q - q) ↑k) 0) + (1 + 1 / 0.32) * (C.B.n ↑k * ∑ Q ∈ C.B.Bs, C.o (↑k + Q) ^ 2 * C.A.bq C.B.Bs Q fun q => W q * C.U (Q - q) * max (-1 * C.B.sg q (Q - q) ↑k) 0))
  by_cases h : k.1 ∈ C.B.F
  swap; simp only [rn, C.Cm_at hW]; /-> h : ↑k ∉ C.B.F  ⊢ C.Ex (fun x => ∑ x_1, ‖↑(-(C.B.n ↑k * C.o ↑x_1)) * ∑ q ∈ C.B.Bs, ↑(W q * C.U (↑x_1 - ↑k - q) * C.B.sg q (↑x_1 - ↑k - q) ↑k) * (C.rho q x * C.rho (↑x_1 - ↑k - q) x)‖ ^ 2) … -/ simpa [Sea.n, h] using Ex.const 0
  --> h : ↑k ∈ C.B.F
  have n : C.B.n k = 1 := if_pos h
  have r (s : ℝ) := C.row_gen hW (fun Q q => max (s * C.B.sg q (Q-q) k) 0) (by simp) C.o 0 k (.inl (by linarith [C.B.hF k h]))
  --> r : ∀ (s : ℝ), C.Ex (fun x => ∑ l, C.o ↑l ^ 2 * ‖∑ q ∈ C.B.Bs, ↑(W q * C.U (↑l - ↑k - q) * max (s * C.B.sg q (↑l - ↑k - q) ↑k) 0) * (C.rho q x * C.rho (↑l - ↑k - q) x) - ↑(if ↑l - ↑k = 0 then 0 else 0)‖ ^ 2) ((∑ Q ∈ C.B.Bs, C.o (↑k + Q) ^ 2 * C.A.bq C.B.Bs Q fun q => W q * C.U (Q - q) * max (s * C.B.sg q (Q - q) ↑k) 0) + C.o ↑k ^ 2 * (∑ q ∈ C.B.Bs, W q * C.U q * max (s * C.B.sg q (0 - q) ↑k) 0 * C.A.s q - 0) ^ 2)
  refine (((r 1).mul (1+0.32)).add ((r (-1)).mul (1+1/0.32))).mono (fun x => ?_) (by simp [o, n])
  --> x : C.X
  --> ⊢ rn (C.Cm W x)ᴴ k ≤ (1 + 0.32) * ∑ l, C.o ↑l ^ 2 * ‖∑ q ∈ C.B.Bs, ↑(W q * C.U (↑l - ↑k - q) * max (1 * C.B.sg q (↑l - ↑k - q) ↑k) 0) * (C.rho q x * C.rho (↑l - ↑k - q) x) - ↑(if ↑l - ↑k = 0 then 0 else 0)‖ ^ 2 + (1 + 1 / 0.32) * ∑ l, C.o ↑l ^ 2 * ‖∑ q ∈ C.B.Bs, ↑(W q * C.U (↑l - ↑k - q) * max (-1 * C.B.sg q (↑l - ↑k - q) ↑k) 0) * (C.rho q x * C.rho (↑l - ↑k - q) x) - ↑(if ↑l - ↑k = 0 then 0 else 0)‖ ^ 2
  rw [Finset.mul_sum, Finset.mul_sum, ← sum_add_distrib]
  refine sum_le_sum fun l _ => ?_
  --> l : ↥C.B.K;  x✝ : l ∈ univ
  --> ⊢ ‖(C.Cm W x)ᴴ k l‖ ^ 2 ≤ (1 + 0.32) * (C.o ↑l ^ 2 * …) + (1 + 1 / 0.32) * (C.o ↑l ^ 2 * …)
  rw [C.Cm_at hW, mul_left_comm (1+0.32:ℝ), mul_left_comm (1+1/0.32:ℝ), ← mul_add, n, norm_mul, mul_pow]
  --> ⊢ ‖↑(-(1 * C.o ↑l))‖ ^ 2 * ‖∑ q ∈ C.B.Bs, ↑(W q * C.U (↑l - ↑k - q) * C.B.sg q (↑l - ↑k - q) ↑k) * (C.rho q x * C.rho (↑l - ↑k - q) x)‖ ^ 2 ≤ C.o ↑l ^ 2 * ((1 + 0.32) * … + (1 + 1 / 0.32) * …)
  simp only [ite_self, Complex.ofReal_zero, sub_zero, one_mul, Complex.norm_real, Real.norm_eq_abs, sq_abs, neg_sq]
  --> ⊢ C.o ↑l ^ 2 * … ≤ C.o ↑l ^ 2 * ((1 + 0.32) * ‖∑ x_1 ∈ C.B.Bs, ↑(W x_1 * C.U (↑l - ↑k - x_1) * max (C.B.sg x_1 (↑l - ↑k - x_1) ↑k) 0) * (C.rho x_1 x * C.rho (↑l - ↑k - x_1) x)‖ ^ 2 + (1 + 1 / 0.32) * ‖…‖ ^ 2)
  gcongr
  --> ⊢ ‖∑ q ∈ C.B.Bs, ↑(W q * C.U (↑l - ↑k - q) * C.B.sg q (↑l - ↑k - q) ↑k) * (C.rho q x * C.rho (↑l - ↑k - q) x)‖ ^ 2 ≤ (1 + 0.32) * ‖∑ x_1 ∈ C.B.Bs, ↑(W x_1 * C.U (↑l - ↑k - x_1) * max (C.B.sg x_1 (↑l - ↑k - x_1) ↑k) 0) * (C.rho x_1 x * C.rho (↑l - ↑k - x_1) x)‖ ^ 2 + (1 + 1 / 0.32) * ‖∑ q ∈ C.B.Bs, ↑(W q * C.U (↑l - ↑k - q) * max (-1 * C.B.sg q (↑l - ↑k - q) ↑k) 0) * (C.rho q x * C.rho (↑l - ↑k - q) x)‖ ^ 2
  nth_rw 3 [← norm_neg]
  --> ⊢ … ≤ … + (1 + 1 / 0.32) * ‖-…‖ ^ 2
  refine le_trans (le_of_eq ?_) (sq_add_le _ _ (by norm_num))
  --> ⊢ … = ‖… + …‖ ^ 2
  simp only [← sub_eq_add_neg, ← sum_sub_distrib, ← sub_mul, ← Complex.ofReal_sub, ← mul_sub, neg_one_mul, max_zero_sub_max_neg_zero_eq_self]

lemma ex_pot (hW : Amp C.η 14 W) {a m b l : ℝ} (ha : a * (1+m) = 1) (h0 : 0 ≤ a) (hb : 0 ≤ b) (hl : 0 < l) (hm : C.nu ≤ m * C.B.F.card) :
    C.Ex (fun x => (C.Op W x * C.γ x).trace.re) (a * (2 * ∑ q ∈ C.B.Bs, C.B.s q * -(C.U q * W q * C.A.s q) + C.T3 W +
      1/l * ∑ k ∈ C.B.F, C.rowM W b k + 1/(8*l) * ((1+0.32) * C.dC W 1 + (1+1/0.32) * C.dC W (-1)) + l * ∑ k ∈ C.B.F, C.rowM C.U m k)) := by
  have hP : C.B.P.trace.re = C.B.F.card := by simpa [Sea.P, dg] using C.B.sum_n 1
  refine (((((((C.ex_lin W).mul 2).add (C.ex_T3 hW)).add ((C.ex_M hW b _ C.B.n0).mul (1/l))).add ((C.ex_C hW).mul (1/(8*l)))).add
    ((C.ex_M C.hU' m _ C.B.n0).mul l)).add ((C.ex_nu.add (.const (-(m * C.B.F.card)))).mul (2*b*a))).mul a |>.mono (fun x => ?_) ?_
  --> x : C.X
  --> ⊢ (C.Op W x * C.γ x).trace.re ≤ a * (2 * ip (C.Z x) (C.Op W x) + ip (C.Z x) (C.Cm W x) + 1 / l * ∑ k, C.B.n ↑k * rn (C.XM W b x) k + 1 / (8 * l) * hs (C.Cm W x) + l * ∑ k, C.B.n ↑k * rn (C.XM C.U m x) k + 2 * b * a * (hs (C.Z x) + -(m * ↑(#C.B.F))))
  · refine ((C.th _).pot (C.Op_adj hW x) (b := 2*b) ha h0 (by positivity) hl).trans ?_
    have e (X : C.M) : ∑ k : C.B.K, C.B.n k * rn X k = hs (C.B.P * X) := by simp [hs_rn, Sea.P, rn_dg]
    have e1 : (C.Op W x * C.B.P).trace = 0 := by simp [trace, Sea.P, dg, Op, Tor.toe, hW.z]
    have e2 : C.B.P * C.Op W x * C.Z x + (C.B.P * C.Op W x * C.Z x)ᴴ + (2*b) • C.B.P = -(C.B.P * C.XM W b x) - (C.B.P * C.XM W b x)ᴴ := by
      simp [XM, Z_eq, sub_mul _ _ C.B.P, mul_sub C.B.P, C.B.pj.sq, C.B.pj.adj, mul_assoc]; /-> ⊢ -(C.B.P * (C.Op W x * ((1 - C.B.P) * (C.Op C.U x * C.B.P)))) + -(C.B.P * ((C.Op C.U x)ᴴ * ((1 - C.B.P) * ((C.Op W x)ᴴ * C.B.P)))) + (2 * b) • C.B.P = b • C.B.P - C.B.P * (C.Op W x * ((1 - C.B.P) * (C.Op C.U x * C.B.P))) - (C.B.P * ((C.Op C.U x)ᴴ * ((1 - C.B.P) * ((C.Op W x)ᴴ * C.B.P))) - b • C.B.P) -/ module
    have e3 (X : C.M) : hs (-X) = hs X := by simp [hs]
    rw [e, e, e1, Complex.zero_re, zero_add, hP, ← Z, e2, ← Cm, delta_eq]
    --> ⊢ a * (2 * b * a * (hs (C.Z x) - m * ↑(#C.B.F)) + 2 * ip (C.Z x) (C.Op W x) + ip (C.Z x) (C.Cm W x) + (hs (-(C.B.P * C.XM W b x) - (C.B.P * C.XM W b x)ᴴ) + hs (C.Cm W x) / 2) / (4 * l) + l * hs (C.B.P * C.XM C.U m x)) ≤ a * (… + 1 / l * hs (C.B.P * C.XM W b x) + 1 / (8 * l) * hs (C.Cm W x) + l * hs (C.B.P * C.XM C.U m x) + …)
    grw [hs_sub]; rw [e3, hs_adj]
    --> ⊢ a * (… + (2 * hs (C.B.P * C.XM W b x) + 2 * hs (C.B.P * C.XM W b x) + hs (C.Cm W x) / 2) / (4 * l) + l * hs (C.B.P * C.XM C.U m x)) ≤ …
    apply le_of_eq; field_simp; ring
  --> ⊢ a * (2 * ∑ q ∈ C.B.Bs, C.B.s q * -(C.U q * W (-q) * C.A.s q) + C.T3 W + 1 / l * ∑ k, C.B.n ↑k * C.rowM W b ↑k + … + l * ∑ k, C.B.n ↑k * C.rowM C.U m ↑k + 2 * b * a * (C.nu + -(m * ↑(#C.B.F)))) ≤ a * (2 * ∑ q ∈ C.B.Bs, C.B.s q * -(C.U q * W q * C.A.s q) + C.T3 W + 1 / l * ∑ k ∈ C.B.F, C.rowM W b k + 1 / (8 * l) * ((1 + 0.32) * C.dC W 1 + (1 + 1 / 0.32) * C.dC W (-1)) + l * ∑ k ∈ C.B.F, C.rowM C.U m k)
  · simp only [Sea.sum_n, hW.ev]; grw [hm]; /-> ⊢ a * (2 * ∑ x ∈ C.B.Bs, C.B.s x * -(C.U x * W x * C.A.s x) + C.T3 W + 1 / l * ∑ k ∈ C.B.F, C.rowM W b k + … + l * ∑ k ∈ C.B.F, C.rowM C.U m k + 2 * b * a * (m * ↑(#C.B.F) + -(m * ↑(#C.B.F)))) ≤ a * (2 * ∑ x ∈ C.B.Bs, C.B.s x * -(C.U x * W x * C.A.s x) + C.T3 W + 1 / l * ∑ k ∈ C.B.F, C.rowM W b k + … + l * ∑ k ∈ C.B.F, C.rowM C.U m k) -/ simp

lemma tr_Op (hW : Amp C.η 14 W) (x) : (C.Op W x * C.γ x).trace.re = ∑ q ∈ C.B.Bs, W q * (conj (C.rho q x) * C.t q x).re := by
  have : C.Op W x = ∑ q ∈ C.B.Bs, (W q * conj (C.rho q x)) • sh _ q 1 := by
    ext k l
    --> k l : ↥C.B.K
    --> ⊢ C.Op W x k l = (∑ q ∈ C.B.Bs, (↑(W q) * (starRingEnd ℂ) (C.rho q x)) • sh C.B.K q 1) k l
    simp +contextual [Matrix.sum_apply, sh, ← sub_eq_iff_eq_add', Op, Tor.toe, ← C.rho_neg, hW.sw l.1, Sea.mem_Bs]
    --> ⊢ 20 < nr C.η (↑k - ↑l) → W (↑k - ↑l) = 0 ∨ C.rho (↑l - ↑k) x = 0
    exact fun h => .inl (hW.sp _ (by linarith))
  --> this : C.Op W x = ∑ q ∈ C.B.Bs, (↑(W q) * (starRingEnd ℂ) (C.rho q x)) • sh C.B.K q 1
  simp only [this, Finset.sum_mul, trace_sum, Matrix.smul_mul, trace_smul, smul_eq_mul, Complex.re_sum, mul_assoc, Complex.re_ofReal_mul, t]

lemma SF_sum (hV : Amp C.η 14 V) (hW : Amp C.η 14 W) {a P D : ℝ} (e : ∀ q, W q = V q * (1 - 2*a*C.U q*C.B.s q))
    (hP : C.Ex (fun x => (C.Op W x * C.γ x).trace.re) P) (hD : C.Ex (fun x => ∑ q ∈ C.B.Bs, V q * ‖C.res a q x‖^2) D) :
    ∑ q ∈ C.B.Bs, V q * C.SF q ≤ ∑ q ∈ C.B.Bs, V q * ((1 - (2*a*C.U q*C.B.s q)^2) * C.A.s q + C.B.s q) + 2*P + D +
      4 * ∑ k ∈ C.B.F, (∑ q ∈ C.B.Bs, V q * C.B.n (k+q)) * C.rowX k := by
  let X (q) := V q * ∑ k ∈ C.B.F, C.B.n (k+q) * C.rowX k
  have e1 : 4 * ∑ k ∈ C.B.F, (∑ q ∈ C.B.Bs, V q * C.B.n (k+q)) * C.rowX k = ∑ q ∈ C.B.Bs, 2 * (X q + X (-q)) := by
    rw [← Finset.mul_sum, sum_add_distrib, C.B.Bs_neg]
    --> ⊢ 4 * ∑ k ∈ C.B.F, (∑ q ∈ C.B.Bs, V q * C.B.n (k + q)) * C.rowX k = 2 * (∑ x ∈ C.B.Bs, X x + ∑ q ∈ C.B.Bs, X q)
    simp only [X, Finset.sum_mul, Finset.mul_sum _ _ (V _), mul_assoc]; rw [sum_comm]; /-> ⊢ 4 * ∑ y ∈ C.B.Bs, ∑ x ∈ C.B.F, V y * (C.B.n (x + y) * C.rowX x) = 2 * (∑ q ∈ C.B.Bs, ∑ i ∈ C.B.F, V q * (C.B.n (i + q) * C.rowX i) + ∑ q ∈ C.B.Bs, ∑ i ∈ C.B.F, V q * (C.B.n (i + q) * C.rowX i)) -/ ring
  grw [← hP.2, ← hD.2]
  --> ⊢ ∑ q ∈ C.B.Bs, V q * C.SF q ≤ … + 2 * ∫ (x : ↥C.A.F → Space), (fun x => (C.Op W x * C.γ x).trace.re) x ∂C.μ + ∫ (x : ↥C.A.F → Space), (fun x => ∑ q ∈ C.B.Bs, V q * ‖C.res a q x‖ ^ 2) x ∂C.μ + …
  simp only [C.tr_Op hW]
  --> ⊢ ∑ q ∈ C.B.Bs, V q * C.SF q ≤ … + 2 * ∫ (x : ↥C.A.F → Space), ∑ q ∈ C.B.Bs, W q * ((starRingEnd ℂ) (C.rho q x) * C.t q x).re ∂C.μ + ∫ (x : ↥C.A.F → Space), … ∂C.μ + …
  rw [e1, integral_finset_sum _ fun _ _ => cint, integral_finset_sum _ fun _ _ => cint, Finset.mul_sum]
  --> ⊢ ∑ q ∈ C.B.Bs, V q * C.SF q ≤ … + ∑ i ∈ C.B.Bs, 2 * ∫ (a : ↥C.A.F → Space), W i * ((starRingEnd ℂ) (C.rho i a) * C.t i a).re ∂C.μ + ∑ i ∈ C.B.Bs, ∫ (a_1 : ↥C.A.F → Space), V i * ‖C.res a i a_1‖ ^ 2 ∂C.μ + ∑ q ∈ C.B.Bs, 2 * (X q + X (-q))
  simp only [← sum_add_distrib, integral_const_mul]
  --> ⊢ ∑ q ∈ C.B.Bs, V q * C.SF q ≤ ∑ x ∈ C.B.Bs, (V x * ((1 - (2 * a * C.U x * C.B.s x) ^ 2) * C.A.s x + C.B.s x) + 2 * (W x * ∫ (a : ↥C.A.F → Space), ((starRingEnd ℂ) (C.rho x a) * C.t x a).re ∂C.μ) + V x * ∫ (a_1 : ↥C.A.F → Space), ‖C.res a x a_1‖ ^ 2 ∂C.μ + 2 * (X x + X (-x)))
  refine sum_le_sum fun q hq => ?_
  --> q : Z3;  hq : q ∈ C.B.Bs
  --> ⊢ V q * C.SF q ≤ V q * ((1 - (2 * a * C.U q * C.B.s q) ^ 2) * C.A.s q + C.B.s q) + 2 * (W q * ∫ (a : ↥C.A.F → Space), ((starRingEnd ℂ) (C.rho q a) * C.t q a).re ∂C.μ) + V q * ∫ (a_1 : ↥C.A.F → Space), ‖C.res a q a_1‖ ^ 2 ∂C.μ + 2 * (X q + X (-q))
  by_cases z : V q = 0
  --> z : V q = 0
  · simp [X, e, hV.ev, z]
  --> z : ¬V q = 0
  have e2 (x : C.X) : ‖C.rho q x + C.t q x‖^2 = (1 - (2*a*C.U q*C.B.s q)^2) * ‖C.rho q x‖^2 +
      2 * (1 - 2*a*C.U q*C.B.s q) * (conj (C.rho q x) * C.t q x).re + ‖C.res a q x‖^2 := by
    simp [res, Complex.sq_norm, Complex.normSq_apply]; ring
  have := hV.nn q
  --> this : 0 ≤ V q
  grw [C.SF_eq (hV.ok z).2, integral_add cint cint, (C.ex_exch (C.B.mem_Bs.1 hq)).2]
  --> ⊢ V q * (∫ (a : ↥C.A.F → Space), ‖C.rho q a + C.t q a‖ ^ 2 ∂C.μ + (C.B.s q + 2 * ∑ k ∈ C.B.F, C.B.n (k + q) * C.rowX k + 2 * ∑ k ∈ C.B.F, C.B.n (k + -q) * C.rowX k)) ≤ …
  simp only [e2, X, hV.ev, e]
  --> ⊢ V q * (∫ (a_1 : ↥C.A.F → Space), (1 - (2 * a * C.U q * C.B.s q) ^ 2) * ‖C.rho q a_1‖ ^ 2 + 2 * (1 - 2 * a * C.U q * C.B.s q) * ((starRingEnd ℂ) (C.rho q a_1) * C.t q a_1).re + ‖C.res a q a_1‖ ^ 2 ∂C.μ + …) ≤ … + 2 * (V q * (1 - 2 * a * C.U q * C.B.s q) * …) + … + 2 * (V q * ∑ k ∈ C.B.F, C.B.n (k + q) * C.rowX k + V q * ∑ k ∈ C.B.F, C.B.n (k + -q) * C.rowX k)
  rw [integral_add cint cint, integral_add cint cint, integral_const_mul, integral_const_mul, C.A.m2 _ (hV.ok z)]
  apply le_of_eq; ring

lemma SF_le {t q} (ht : C.TN t) (h0 : q ≠ 0) (hq : nr C.η q ≤ 20) :
    C.SF q ≤ C.A.F.card * (11 + 4.4*t^2) + C.B.F.card + 4 * ∑ k ∈ C.B.F, C.rowX k := by
  have ok : Sea.Ok C.η q := ⟨h0, by linarith⟩
  have h1 : C.Ex (‖C.rho q ·‖^2) _ := ⟨by fun_prop, (C.A.m2 _ ok).le⟩
  --> h1 : C.Ex (fun x => ‖C.rho q x‖ ^ 2) (C.A.s q)
  have h2 : C.Ex (‖C.t q ·‖^2) _ := ⟨by fun_prop, C.t_var ht ok⟩
  --> h2 : C.Ex (fun x => ‖C.t q x‖ ^ 2) (↑(#C.A.F) * (2 * t) ^ 2)
  rw [C.SF_eq ok.2]
  --> ⊢ ∫ (x : ↥C.A.F → Space), ‖C.rho q x + C.t q x‖ ^ 2 + hs ((1 - C.γ x) * sh C.B.K q 1 * C.γ x) ∂C.μ ≤ …
  refine And.right (Ex.mono (((h1.mul (1+10)).add (h2.mul (1+1/10))).add (C.ex_exch hq)) (fun x => ?_) ?_)
  --> x : C.X
  --> ⊢ … ≤ (1 + 10) * ‖C.rho q x‖ ^ 2 + (1 + 1 / 10) * ‖C.t q x‖ ^ 2 + hs ((1 - C.γ x) * sh C.B.K q 1 * C.γ x)
  · grw [sq_add_le _ _ (t := 10) (by norm_num)]
  --> ⊢ (1 + 10) * C.A.s q + (1 + 1 / 10) * (↑(#C.A.F) * (2 * t) ^ 2) + (C.B.s q + 2 * ∑ k ∈ C.B.F, C.B.n (k + q) * C.rowX k + 2 * ∑ k ∈ C.B.F, C.B.n (k + -q) * C.rowX k) ≤ …
  have s (S : Sea C.η) : S.s q ≤ S.F.card := by simp [S.s_eq]
  have x (q) : ∑ k ∈ C.B.F, C.B.n (k+q) * C.rowX k ≤ ∑ k ∈ C.B.F, C.rowX k := sum_le_sum fun k _ =>
    mul_le_of_le_one_left (sum_nonneg fun Q _ => mul_nonneg (sq_nonneg _) (C.A.bq_nonneg _ _ fun _ =>
      mul_nonneg (mul_nonneg (C.hU.nn _) (C.hU.nn _)) (C.B.n0 _))) (sub_nonneg.1 (C.B.n1 _))
  linarith [s C.A, s C.B, x q, x (-q)]
end Cfg
end

-- Cut
noncomputable section
open MeasureTheory Set Real Filter Topology
open scoped ENNReal RealInnerProductSpace ComplexConjugate

lemma nr_sq (η q) : nr η q ^ 2 = η^2 * (q 0^2 + q 1^2 + q 2^2) := by rw [nr, norm3]; simp only [vec_apply]; /-> ⊢ (η * ↑(q 0)) ^ 2 + (η * ↑(q 1)) ^ 2 + (η * ↑(q 2)) ^ 2 = η ^ 2 * (↑(q 0) ^ 2 + ↑(q 1) ^ 2 + ↑(q 2) ^ 2) -/ ring
lemma nr_coord {η} (h : 0 < η) (q : Z3) (i) : η * |(q i : ℝ)| ≤ nr η q := by
  simpa [abs_of_pos h, nr] using PiLp.norm_apply_le (vec η q) i
lemma nr_pos {η} (h : 0 < η) {q : Z3} (hq : q ≠ 0) : 0 < nr η q := by
  obtain ⟨i, hi⟩ := Function.ne_iff.1 hq
  --> i : Fin 3;  hi : q i ≠ 0 i
  exact (mul_pos h (by simpa using hi)).trans_le (nr_coord h q i)
def zbox (R : ℕ) : Finset Z3 := Fintype.piFinset fun _ => Finset.Icc (-R) R
lemma mem_zbox {η r} (h : 0 < η) {q} (hq : nr η q ≤ r) : q ∈ zbox ⌊r/η⌋₊ := by
  simp only [zbox, Fintype.mem_piFinset, Finset.mem_Icc]; intro i
  --> i : Fin 3  ⊢ -↑⌊r / η⌋₊ ≤ q i ∧ q i ≤ ↑⌊r / η⌋₊
  have : (q i).natAbs ≤ ⌊r/η⌋₊ := Nat.le_floor (by rw [le_div_iff₀' h]; /-> ⊢ η * ↑(q i).natAbs ≤ r -/ simpa using (nr_coord h q i).trans hq)
  omega
lemma sum_inv_sq {η r} (h : 0 < η) (hr : 0 ≤ r) (s : Finset Z3) (hs : ∀ q ∈ s, nr η q ≤ r) : ∑ q ∈ s, 1 / nr η q ^ 2 ≤ 26 * r / η^3 := by
  have (R : ℕ) : ∑ q ∈ zbox R, 1 / nr η q ^ 2 ≤ 26 * R / η^2 := by
    induction R with
    --> ⊢ ∑ q ∈ zbox 0, 1 / nr η q ^ 2 ≤ 26 * ↑0 / η ^ 2
    | zero => simp [zbox, nr_sq]
    | succ R ih =>
      --> ih : ∑ q ∈ zbox R, 1 / nr η q ^ 2 ≤ 26 * ↑R / η ^ 2
      --> ⊢ ∑ q ∈ zbox (R + 1), 1 / nr η q ^ 2 ≤ 26 * ↑(R + 1) / η ^ 2
      have sub : zbox R ⊆ zbox (R+1) := Fintype.piFinset_subset _ _ fun _ => Finset.Icc_subset_Icc (by omega) (by omega)
      have c (R : ℕ) : (zbox R).card = (2*R+1)^3 := by simp [zbox]; /-> ⊢ (↑R + 1 + ↑R).toNat = 2 * R + 1 -/ omega
      rw [← Finset.sum_sdiff sub]
      --> ⊢ ∑ x ∈ zbox (R + 1) \ zbox R, 1 / nr η x ^ 2 + ∑ x ∈ zbox R, 1 / nr η x ^ 2 ≤ 26 * ↑(R + 1) / η ^ 2
      grw [ih, Finset.sum_le_sum (g := fun _ => 1/(η*(R+1))^2)]
      --> ⊢ ∑ i ∈ zbox (R + 1) \ zbox R, 1 / (η * (↑R + 1)) ^ 2 + 26 * ↑R / η ^ 2 ≤ 26 * ↑(R + 1) / η ^ 2
      · rw [Finset.sum_sdiff_eq_sub sub]; simp only [Finset.sum_const, c, nsmul_eq_mul]; push_cast; field_simp
        --> ⊢ (2 * (↑R + 1) + 1) ^ 3 - (2 * ↑R + 1) ^ 3 + ↑R * (↑R + 1) ^ 2 * 26 ≤ (↑R + 1) ^ 3 * 26
        nlinarith [R.cast_nonneg (α := ℝ)]
      --> ⊢ ∀ i ∈ zbox (R + 1) \ zbox R, 1 / nr η i ^ 2 ≤ 1 / (η * (↑R + 1)) ^ 2
      · intro q hq
        --> q : Z3;  hq : q ∈ zbox (R + 1) \ zbox R  ⊢ 1 / nr η q ^ 2 ≤ 1 / (η * (↑R + 1)) ^ 2
        obtain ⟨i, hi⟩ := not_forall.1 (mt Fintype.mem_piFinset.2 (Finset.mem_sdiff.1 hq).2)
        --> i : Fin 3;  hi : q i ∉ Finset.Icc (-↑R) ↑R
        gcongr; refine le_trans ?_ (nr_coord h q i); gcongr
        --> ⊢ ↑R + 1 ≤ |↑(q i)|
        rw [Finset.mem_Icc, ← abs_le] at hi; norm_cast; /-> hi : ¬|q i| ≤ ↑R  ⊢ ↑(R + 1) ≤ |q i| -/ omega
  refine (Finset.sum_le_sum_of_subset_of_nonneg (fun q hq => mem_zbox h (hs q hq)) (by intros; positivity)).trans ?_
  --> ⊢ ∑ i ∈ zbox ⌊r / η⌋₊, 1 / nr η i ^ 2 ≤ 26 * r / η ^ 3
  grw [this, Nat.floor_le (by positivity)]; field_simp; /-> ⊢ r ≤ r -/ rfl

namespace Cut
def ang (x : ℝ) : ℝ := π/2 * smoothTransition x
lemma ang_mem (x) : 0 ≤ ang x ∧ ang x ≤ π/2 :=
  ⟨mul_nonneg (by positivity) (smoothTransition.nonneg _), mul_le_of_le_one_right (by positivity) (smoothTransition.le_one _)⟩
lemma ang_lip : ∃ K, LipschitzWith K ang := by
  have h : ContDiff ℝ 1 ang := by unfold ang; /-> ⊢ ContDiff ℝ 1 fun x => π / 2 * x.smoothTransition -/ fun_prop
  obtain ⟨K, hK⟩ := h.contDiffOn.exists_lipschitzOnWith (s := Icc 0 1) (by simp) (convex_Icc _ _) isCompact_Icc
  --> K : NNReal;  hK : LipschitzOnWith K ang (Icc 0 1)
  exact ⟨K, by simpa [Function.comp_def, ang, funext ang.eq_1] using hK.to_restrict.comp (LipschitzWith.projIcc zero_le_one)⟩
def th (R x : ℝ) : ℝ := sin (ang (R*x)) * cos (ang (R*(x-R^2)))
def chi (R : ℝ) (x : Space) : ℝ := ∏ d, th R (x d)
@[fun_prop] lemma chi_smooth (R) : ContDiff ℝ (⊤ : ℕ∞) (chi R) := by unfold chi th ang; /-> ⊢ ContDiff ℝ ↑⊤ fun x => ∏ d, sin (π / 2 * (R * x.ofLp d).smoothTransition) * cos (π / 2 * (R * (x.ofLp d - R ^ 2)).smoothTransition) -/ fun_prop
@[fun_prop] lemma chi_cont (R) : Continuous (chi R) := (chi_smooth R).continuous
@[fun_prop] lemma th_cont (R) : Continuous (th R) := by unfold th ang; /-> ⊢ Continuous fun x => sin (π / 2 * (R * x).smoothTransition) * cos (π / 2 * (R * (x - R ^ 2)).smoothTransition) -/ fun_prop
lemma th_mem (R x) : 0 ≤ th R x ∧ th R x ≤ 1 := by
  have c (x : ℝ) : 0 ≤ cos (ang x) := cos_nonneg_of_mem_Icc ⟨by linarith [(ang_mem x).1, pi_pos], (ang_mem x).2⟩
  exact ⟨mul_nonneg (sin_nonneg_of_nonneg_of_le_pi (ang_mem _).1 ((ang_mem _).2.trans (half_le_self pi_pos.le))) (c _), mul_le_one₀ (sin_le_one _) (c _) (cos_le_one _)⟩
lemma chi0 (R x) : 0 ≤ chi R x := Finset.prod_nonneg fun _ _ => (th_mem ..).1
lemma chi1 (R x) : chi R x ≤ 1 := Finset.prod_le_one (fun _ _ => (th_mem ..).1) fun _ _ => (th_mem ..).2
lemma chi2 (R x) : chi R x ^ 2 ≤ 1 := pow_le_one₀ (chi0 ..) (chi1 ..)
variable {R : ℝ}
lemma th_out (h : 1 ≤ R) {x} (hx : x ∉ Icc 0 (R^2+1/R)) : th R x = 0 := by
  rw [mem_Icc, not_and_or, not_le, not_le] at hx
  --> hx : x < 0 ∨ R ^ 2 + 1 / R < x
  rcases hx with hx | hx
  --> hx : x < 0
  · simp [th, ang, smoothTransition.zero_of_nonpos (x := R*x) (by nlinarith)]
  --> hx : R ^ 2 + 1 / R < x
  · simp [th, ang, smoothTransition.one_of_one_le (x := R*(x-R^2)) (by field_simp at hx; /-> hx : R ^ 3 + 1 < R * x  ⊢ 1 ≤ R * (x - R ^ 2) -/ linarith)]
lemma chi_out (h : 1 ≤ R) {x} (hx : x ∉ box 0 (R^2+1/R)) : chi R x = 0 := by
  obtain ⟨i, hi⟩ := not_forall.1 hx
  --> i : Fin 3;  hi : x.ofLp i ∉ Icc 0 (R ^ 2 + 1 / R)
  exact Finset.prod_eq_zero (Finset.mem_univ i) (th_out h hi)
lemma chi_in (h : 1 ≤ R) {x} (hx : x ∈ box (1/R) (R^2)) : chi R x = 1 := Finset.prod_eq_one fun i _ => by
  --> ⊢ th R (x.ofLp i) = 1
  obtain ⟨h1, h2⟩ := hx i
  --> h1 : 1 / R ≤ x.ofLp i;  h2 : x.ofLp i ≤ R ^ 2
  simp [th, ang, smoothTransition.zero_of_nonpos (x := R*(x i-R^2)) (by nlinarith), smoothTransition.one_of_one_le (x := R*x i) (by field_simp at h1; /-> h1 : 1 ≤ R * x.ofLp i  ⊢ 1 ≤ R * x.ofLp i -/ linarith)]
lemma d_zero {x} (h : chi R x = 0) : fderiv ℝ (chi R) x = 0 := IsLocalMin.fderiv_eq_zero (.of_forall fun y => h ▸ chi0 R y)
def shell (R : ℝ) := box 0 (R^2+1/R) \ box (1/R) (R^2)
lemma shell_meas : MeasurableSet (shell R) := (box_meas ..).diff (box_meas ..)
lemma shell_fin : volume (shell R) ≠ ⊤ := measure_ne_top_of_subset diff_subset (box_cpt ..).measure_ne_top
instance : IsFiniteMeasure (volume.restrict (shell R)) := isFiniteMeasure_restrict.2 shell_fin
lemma box_mono {a b c d : ℝ} (h : c ≤ a) (k : b ≤ d) : box a b ⊆ box c d := fun _ hx i => Icc_subset_Icc h k (hx i)
lemma sub1 (h : 1 ≤ R) : box (1/R) (R^2) ⊆ box 0 (R^2) := box_mono (by positivity) le_rfl
lemma sub2 (h : 1 ≤ R) : box 0 (R^2) ⊆ box 0 (R^2+1/R) := box_mono le_rfl (by simp; /-> ⊢ 0 ≤ R -/ linarith)
lemma shell_vol (h : 1 ≤ R) : volume.real (shell R) ≤ 8*R^3 := by
  rw [shell, measureReal_diff ((sub1 h).trans (sub2 h)) (box_meas ..) (box_cpt ..).measure_ne_top, box_vol (by positivity),
    box_vol (by field_simp; /-> ⊢ 1 ≤ R ^ 3 -/ exact one_le_pow₀ h)]
  --> ⊢ (R ^ 2 + 1 / R - 0) ^ 3 - (R ^ 2 - 1 / R) ^ 3 ≤ 8 * R ^ 3
  field_simp; /-> ⊢ (R ^ 3 + 1 - R * 0) ^ 3 - (R ^ 3 - 1) ^ 3 ≤ R ^ 6 * 8 -/ linarith [one_le_pow₀ (n := 6) h]

lemma chi_lip : ∃ K, ∀ R ≥ 1, ∀ x d, fderiv ℝ (chi R) x (EuclideanSpace.single d 1)^2 ≤ (shell R).indicator (fun _ => (K*R)^2) x := by
  obtain ⟨K, hK⟩ := ang_lip
  --> K : NNReal;  hK : LipschitzWith K ang
  refine ⟨6*K, fun R h x d => ?_⟩
  --> R : ℝ;  h : R ≥ 1;  x : Space;  d : Fin 3
  --> ⊢ (fderiv ℝ (chi R) x) (EuclideanSpace.single d 1) ^ 2 ≤ (shell R).indicator (fun x => (6 * ↑K * R) ^ 2) x
  by_cases h1 : x ∈ box 0 (R^2+1/R)
  swap; /-> h1 : x ∉ box 0 (R ^ 2 + 1 / R) -/ simp [shell, h1, d_zero (chi_out h h1), -one_div]
  --> h1 : x ∈ box 0 (R ^ 2 + 1 / R)
  by_cases h2 : x ∈ box (1/R) (R^2)
  --> h2 : x ∈ box (1 / R) (R ^ 2)
  · simp [shell, h2, -one_div, IsLocalMax.fderiv_eq_zero (f := chi R) (a := x) (.of_forall fun y => (chi1 R y).trans (chi_in h h2).ge)]
  --> h2 : x ∉ box (1 / R) (R ^ 2)
  rw [indicator_of_mem (s := shell R) ⟨h1, h2⟩, ← sq_abs]; gcongr
  --> ⊢ |(fderiv ℝ (chi R) x) (EuclideanSpace.single d 1)| ≤ 6 * ↑K * R
  refine ((fderiv ℝ (chi R) x).le_opNorm _).trans ?_
  --> ⊢ ‖fderiv ℝ (chi R) x‖ * ‖EuclideanSpace.single d 1‖ ≤ 6 * ↑K * R
  rw [EuclideanSpace.norm_single, norm_one, mul_one]
  --> ⊢ ‖fderiv ℝ (chi R) x‖ ≤ 6 * ↑K * R
  refine norm_fderiv_le_of_lip' _ (by positivity) (.of_forall fun y => ?_)
  --> y : Space  ⊢ ‖chi R y - chi R x‖ ≤ 6 * ↑K * R * ‖y - x‖
  have m {a b c d : ℝ} (ha : |a| ≤ 1) (hd : |d| ≤ 1) : |a*b-c*d| ≤ |a-c| + |b-d| := by
    grw [show a*b-c*d = (a-c)*d+a*(b-d) by ring, abs_add_le, abs_mul, abs_mul, ha, hd]; /-> ⊢ |a - c| * 1 + 1 * |b - d| ≤ |a - c| + |b - d| -/ simp
  have a (c : ℝ) (i : Fin 3) : |ang (R*(y i-c)) - ang (R*(x i-c))| ≤ K*(R*‖y-x‖) := by
    refine (hK.dist_le_mul _ _).trans ?_
    --> ⊢ ↑K * dist (R * (y.ofLp i - c)) (R * (x.ofLp i - c)) ≤ ↑K * (R * ‖y - x‖)
    rw [Real.dist_eq, ← mul_sub, abs_mul, abs_of_pos (by positivity), sub_sub_sub_cancel_right]
    --> ⊢ ↑K * (R * |y.ofLp i - x.ofLp i|) ≤ ↑K * (R * ‖y - x‖)
    gcongr; /-> ⊢ |y.ofLp i - x.ofLp i| ≤ ‖y - x‖ -/ exact PiLp.norm_apply_le (y-x) i
  have t (i : Fin 3) : |th R (y i) - th R (x i)| ≤ 2*(K*(R*‖y-x‖)) := by
    have := a 0 i; simp only [sub_zero] at this
    --> this : |ang (R * y.ofLp i) - ang (R * x.ofLp i)| ≤ ↑K * (R * ‖y - x‖)
    grw [th, th, m (abs_sin_le_one _) (abs_cos_le_one _), abs_sin_sub_sin_le, abs_cos_sub_cos_le, a, this, two_mul]
  have b (x : ℝ) : |th R x| ≤ 1 := by rw [abs_of_nonneg (th_mem ..).1]; /-> ⊢ th R x ≤ 1 -/ exact (th_mem ..).2
  simp only [chi, Fin.prod_univ_three, norm_eq_abs]
  --> ⊢ |th R (y.ofLp 0) * th R (y.ofLp 1) * th R (y.ofLp 2) - th R (x.ofLp 0) * th R (x.ofLp 1) * th R (x.ofLp 2)| ≤ 6 * ↑K * R * ‖y - x‖
  grw [m (by grw [abs_mul, b, b]; simp) (b _), m (b _) (b _), t, t, t]; /-> ⊢ 2 * (↑K * (R * ‖y - x‖)) + 2 * (↑K * (R * ‖y - x‖)) + 2 * (↑K * (R * ‖y - x‖)) ≤ 6 * ↑K * R * ‖y - x‖ -/ linarith

lemma th_int (h : 1 ≤ R) (k : ℤ) : ∫ x, th R x^2 • ei (2*π/R^2*k*x) = if k = 0 then (R^2:ℂ) else 0 := by
  have h1 : 1/R ≤ R^2 := by field_simp; exact one_le_pow₀ h
  have p : ei (2*π/R^2*k*R^2) = 1 := by
    rw [show 2*π/R^2*k*R^2 = k*(2*π) by field_simp, ← Complex.exp_int_mul_two_pi_mul_I k, ei]; congr 1; push_cast; /-> ⊢ ↑k * (2 * ↑π) * Complex.I = ↑k * (2 * ↑π * Complex.I) -/ ring
  have ii {f : ℝ → ℂ} (hf : Continuous f) {a b : ℝ} : IntervalIntegrable f volume a b := hf.intervalIntegrable _ _
  have s := intervalIntegral.integral_comp_add_right (fun x => th R x^2 • ei (2*π/R^2*k*x)) (R^2) (a := 0) (b := R^2)
  --> s : ∫ (x : ℝ) in 0..R ^ 2, th R (x + R ^ 2) ^ 2 • ei (2 * π / R ^ 2 * ↑k * (x + R ^ 2)) = ∫ (x : ℝ) in 0 + R ^ 2..R ^ 2 + R ^ 2, th R x ^ 2 • ei (2 * π / R ^ 2 * ↑k * x)
  rw [← setIntegral_eq_integral_of_forall_compl_eq_zero (s := Icc 0 (R^2+R^2)) fun x hx => by
    --> x : ℝ;  hx : x ∉ Icc 0 (R ^ 2 + R ^ 2)  ⊢ th R x ^ 2 • ei (2 * π / R ^ 2 * ↑k * x) = 0
    rw [th_out h fun e => hx ⟨e.1, by linarith [e.2]⟩]; simp, integral_Icc_eq_integral_Ioc, ← intervalIntegral.integral_of_le (by positivity),
    ← intervalIntegral.integral_add_adjacent_intervals (b := 0+R^2) (ii (by fun_prop)) (ii (by fun_prop)), ← s, zero_add,
    ← intervalIntegral.integral_add (ii (by fun_prop)) (ii (by fun_prop)), intervalIntegral.integral_congr (g := fun x => ei (2*π/R^2*k*x))]
  --> ⊢ ∫ (x : ℝ) in 0..R ^ 2, ei (2 * π / R ^ 2 * ↑k * x) = if k = 0 then ↑R ^ 2 else 0
  · split_ifs with e
    --> e : k = 0  ⊢ ∫ (x : ℝ) in 0..R ^ 2, ei (2 * π / R ^ 2 * ↑k * x) = ↑R ^ 2
    · simp [e]
    --> e : ¬k = 0  ⊢ ∫ (x : ℝ) in 0..R ^ 2, ei (2 * π / R ^ 2 * ↑k * x) = 0
    · have : 2*π/R^2*k ≠ 0 := by positivity
      generalize 2*π/R^2*k = c at *
      --> c : ℝ;  p : ei (c * R ^ 2) = 1
      --> s : ∫ (x : ℝ) in 0..R ^ 2, th R (x + R ^ 2) ^ 2 • ei (c * (x + R ^ 2)) = ∫ (x : ℝ) in 0 + R ^ 2..R ^ 2 + R ^ 2, th R x ^ 2 • ei (c * x)
      --> this : c ≠ 0  ⊢ ∫ (x : ℝ) in 0..R ^ 2, ei (c * x) = 0
      simp only [ei, Complex.ofReal_mul, mul_right_comm (c:ℂ) _ Complex.I] at p ⊢
      --> p : Complex.exp (↑c * Complex.I * ↑(R ^ 2)) = 1
      --> ⊢ ∫ (x : ℝ) in 0..R ^ 2, Complex.exp (↑c * Complex.I * ↑x) = 0
      rw [integral_exp_mul_complex (by simpa), p]; /-> ⊢ (1 - Complex.exp (↑c * Complex.I * ↑0)) / (↑c * Complex.I) = 0 -/ simp
  --> ⊢ EqOn (fun x => … + th R (x + R ^ 2) ^ 2 • ei (2 * π / R ^ 2 * ↑k * (x + R ^ 2))) (fun x => ei (2 * π / R ^ 2 * ↑k * x)) (uIcc 0 (R ^ 2))
  intro x hx
  --> x : ℝ;  hx : x ∈ uIcc 0 (R ^ 2)
  --> ⊢ (fun x => th R x ^ 2 • ei (2 * π / R ^ 2 * ↑k * x) + th R (x + R ^ 2) ^ 2 • ei (2 * π / R ^ 2 * ↑k * (x + R ^ 2))) x = (fun x => ei (2 * π / R ^ 2 * ↑k * x)) x
  rw [uIcc_of_le (by positivity)] at hx
  --> hx : x ∈ Icc 0 (R ^ 2)
  dsimp only
  --> ⊢ … = ei (2 * π / R ^ 2 * ↑k * x)
  rw [mul_add, ei_add, p, mul_one, ← add_smul]
  --> ⊢ (th R x ^ 2 + th R (x + R ^ 2) ^ 2) • ei (2 * π / R ^ 2 * ↑k * x) = ei (2 * π / R ^ 2 * ↑k * x)
  convert one_smul ℝ _ using 2
  --> ⊢ th R x ^ 2 + th R (x + R ^ 2) ^ 2 = 1
  simp [th, ang, smoothTransition.zero_of_nonpos (x := R*(x-R^2)) (by nlinarith [hx.2]),
    smoothTransition.one_of_one_le (x := R*(x+R^2)) (by nlinarith [hx.1, one_le_pow₀ (n := 3) h])]

def wd {α} [MeasurableSpace α] (μ : Measure α) (f : α → ℝ) : Measure α := μ.withDensity fun x => .ofReal (f x)
lemma wd_int {α E} [MeasurableSpace α] [NormedAddCommGroup E] [NormedSpace ℝ E] {μ : Measure α} {f : α → ℝ} (hf : Measurable f) (h0 : ∀ x, 0 ≤ f x) (g : α → E) :
    ∫ x, g x ∂wd μ f = ∫ x, f x • g x ∂μ := by
  rw [wd, integral_withDensity_eq_integral_toReal_smul hf.ennreal_ofReal (by simp)]; /-> ⊢ ∫ (x : α), (ENNReal.ofReal (f x)).toReal • g x ∂μ = ∫ (x : α), f x • g x ∂μ -/ simp [h0]
lemma wd_iff {α} [MeasurableSpace α] {μ : Measure α} {f : α → ℝ} (hf : Measurable f) (h0 : ∀ x, 0 ≤ f x) (g : α → ℝ) :
    Integrable g (wd μ f) ↔ Integrable (fun x => f x * g x) μ := by
  rw [wd, integrable_withDensity_iff hf.ennreal_ofReal (by simp)]; /-> ⊢ Integrable (fun x => g x * (ENNReal.ofReal (f x)).toReal) μ ↔ Integrable (fun x => f x * g x) μ -/ simp [h0, mul_comm]
def sig (R : ℝ) : Measure Space := wd volume fun x => (chi R x / R^3)^2
lemma sig_int {E} [NormedAddCommGroup E] [NormedSpace ℝ E] (g : Space → E) : ∫ x, g x ∂sig R = (1/R^6) • ∫ x, chi R x^2 • g x := by
  rw [sig, wd_int (by fun_prop) (fun _ => by positivity), ← integral_smul]; congr 1; ext; /-> x✝ : Space  ⊢ (chi R x✝ / R ^ 3) ^ 2 • g x✝ = (1 / R ^ 6) • chi R x✝ ^ 2 • g x✝ -/ module
lemma sig_pw (h : 1 ≤ R) (q) : ∫ x, pw (2*π/R^2) q x ∂sig R = if q = 0 then 1 else 0 := by
  have e (x : Space) : chi R x^2 • pw (2*π/R^2) q x = ∏ d, th R (x d)^2 • ei (2*π/R^2*q d*x d) := by
    simp only [chi, Fin.prod_univ_three, pw, inner3, ei_add, vec_apply, Complex.real_smul]; push_cast; /-> ⊢ (↑(th R (x.ofLp 0)) * ↑(th R (x.ofLp 1)) * ↑(th R (x.ofLp 2))) ^ 2 * (ei (2 * π / R ^ 2 * ↑(q 0) * x.ofLp 0) * ei (2 * π / R ^ 2 * ↑(q 1) * x.ofLp 1) * ei (2 * π / R ^ 2 * ↑(q 2) * x.ofLp 2)) = ↑(th R (x.ofLp 0)) ^ 2 * ei (2 * π / R ^ 2 * ↑(q 0) * x.ofLp 0) * (↑(th R (x.ofLp 1)) ^ 2 * ei (2 * π / R ^ 2 * ↑(q 1) * x.ofLp 1)) * (↑(th R (x.ofLp 2)) ^ 2 * ei (2 * π / R ^ 2 * ↑(q 2) * x.ofLp 2)) -/ ring
  rw [sig_int, ← (PiLp.volume_preserving_toLp _).integral_comp (MeasurableEquiv.toLp 2 _).measurableEmbedding]
  --> ⊢ (1 / R ^ 6) • ∫ (x : Fin 3 → ℝ), chi R (WithLp.toLp 2 x) ^ 2 • pw (2 * π / R ^ 2) q (WithLp.toLp 2 x) ∂volume = if q = 0 then 1 else 0
  simp only [e]
  --> ⊢ (1 / R ^ 6) • ∫ (x : Fin 3 → ℝ), ∏ x_1, th R (x x_1) ^ 2 • ei (2 * π / R ^ 2 * ↑(q x_1) * x x_1) ∂volume = if q = 0 then 1 else 0
  rw [integral_fintype_prod_volume_eq_prod fun d x => th R x^2 • ei (2*π/R^2*q d*x)]
  --> ⊢ (1 / R ^ 6) • ∏ i, ∫ (x : ℝ), th R x ^ 2 • ei (2 * π / R ^ 2 * ↑(q i) * x) = if q = 0 then 1 else 0
  have : (R:ℂ) ≠ 0 := by norm_cast; /-> ⊢ ¬R = 0 -/ positivity
  simp only [th_int h, Finset.prod_ite_zero]; /-> ⊢ ((1 / R ^ 6) • if ∀ i ∈ Finset.univ, q i = 0 then ∏ i, ↑R ^ 2 else 0) = if q = 0 then 1 else 0 -/ simp [funext_iff, ← pow_mul, this]
lemma sig_le (h : 1 ≤ R) : sig R ≤ volume.restrict (box 0 (R^2+1/R)) := by
  rw [← withDensity_indicator_one (box_meas ..)]
  --> ⊢ sig R ≤ volume.withDensity ((box 0 (R ^ 2 + 1 / R)).indicator 1)
  refine withDensity_mono (.of_forall fun x => ?_)
  --> x : Space
  --> ⊢ (fun x => ENNReal.ofReal ((fun x => (chi R x / R ^ 3) ^ 2) x)) x ≤ (box 0 (R ^ 2 + 1 / R)).indicator 1 x
  by_cases e : x ∈ box 0 (R^2+1/R)
  --> e : x ∈ box 0 (R ^ 2 + 1 / R)
  · rw [indicator_of_mem e]
    --> ⊢ (fun x => ENNReal.ofReal ((fun x => (chi R x / R ^ 3) ^ 2) x)) x ≤ 1 x
    exact ENNReal.ofReal_le_one.2 (by dsimp only; rw [div_pow]; /-> ⊢ chi R x ^ 2 / (R ^ 3) ^ 2 ≤ 1 -/ exact div_le_one_of_le₀ ((chi2 ..).trans (one_le_pow₀ (one_le_pow₀ h))) (by positivity))
  --> e : x ∉ box 0 (R ^ 2 + 1 / R)
  · simp [chi_out h e]
lemma sig_prob (h : 1 ≤ R) : IsProbabilityMeasure (sig R) := isProbabilityMeasure_iff_real.2 (by simpa using sig_pw h 0)
def tor (h : 1 ≤ R) : Tor := ⟨2*π/R^2, sig R, by positivity, sig_prob h,
  ⟨_, box_cpt _ _, ae_mono (sig_le h) (ae_restrict_mem (box_meas ..))⟩, fun q hq => by simp [sig_pw h, hq]⟩

lemma conv_le {f : Space → ℝ} (hf : Integrable f) (μ : Measure Space) [IsFiniteMeasure μ] {ν : Measure Space} (h : ν ≤ volume) :
    Integrable (fun p : Space × Space => f (p.1-p.2)) (μ.prod ν) := (conv_int hf μ).mono_measure (Measure.prod_mono le_rfl h)
lemma coul_L2 (μ : Measure Space) [IsFiniteMeasure μ] {ν : Measure Space} [IsFiniteMeasure ν] (h : ν ≤ volume) :
    MemLp (fun p : Space × Space => 1/‖p.1-p.2‖) 2 (μ.prod ν) := by
  have : Integrable fun x : Space => exp (-‖x‖^2)/‖x‖^2 := by
    rw [integrable_fun_norm_addHaar volume (f := fun r => exp (-r^2)/r^2)]
    --> ⊢ IntegrableOn (fun y => y ^ (Module.finrank ℝ Space - 1) • (rexp (-y ^ 2) / y ^ 2)) (Ioi 0) volume
    exact (integrable_exp_neg_mul_sq one_pos).integrableOn.congr_fun (fun r (h : 0 < r) => by simp; field_simp) measurableSet_Ioi
  rw [memLp_two_iff_integrable_sq (Measurable.aestronglyMeasurable (by fun_prop))]
  --> ⊢ Integrable (fun x => (1 / ‖x.1 - x.2‖) ^ 2) (μ.prod ν)
  refine ((integrable_const (1:ℝ)).add (conv_le this μ h)).mono' (Measurable.aestronglyMeasurable (by fun_prop)) (.of_forall fun p => ?_)
  --> p : Space × Space
  --> ⊢ ‖(1 / ‖p.1 - p.2‖) ^ 2‖ ≤ ((fun x => 1) + fun p => rexp (-‖p.1 - p.2‖ ^ 2) / ‖p.1 - p.2‖ ^ 2) p
  rw [norm_of_nonneg (by positivity), Pi.add_apply]; try dsimp only
  --> ⊢ (1 / ‖p.1 - p.2‖) ^ 2 ≤ 1 + rexp (-‖p.1 - p.2‖ ^ 2) / ‖p.1 - p.2‖ ^ 2
  generalize ‖p.1-p.2‖ = r
  --> r : ℝ  ⊢ (1 / r) ^ 2 ≤ 1 + rexp (-r ^ 2) / r ^ 2
  by_cases e : r = 0
  --> e : r = 0
  · simp [e]
  --> e : ¬r = 0
  · rw [div_pow, one_add_div (by positivity)]; gcongr; /-> ⊢ 1 ^ 2 ≤ r ^ 2 + rexp (-r ^ 2) -/ linarith [add_one_le_exp (-r^2)]
lemma split_ae (m : ℝ) {ν : Measure Space} (h : ν ≤ volume) (x : Space) : ∀ᵐ y ∂ν, 1/‖x-y‖ = vl 0 m (x-y) + vs m (x-y) := by
  filter_upwards [ae_mono h (Measure.ae_ne volume x)] with y hy using coul_split m (sub_ne_zero.2 (Ne.symm hy))
lemma split_int {m : ℝ} (hm : 0 < m) {ν : Measure Space} [IsFiniteMeasure ν] (h : ν ≤ volume) (x : Space) :
    ∫ y, 1/‖x-y‖ ∂ν = ∫ y, vl 0 m (x-y) ∂ν + ∫ y, vs m (x-y) ∂ν := by
  rw [integral_congr_ae (split_ae m h x), integral_add (pd_vl hm.le).int (((vs_int hm).comp_sub_left x).mono_measure h)]
lemma coul_bd {m : ℝ} (hm : 0 < m) (S : Set Space) [IsFiniteMeasure (volume.restrict S)] (x : Space) :
    ‖∫ y in S, 1/‖x-y‖‖ ≤ 2/√π*m * volume.real S + π/m^2 := by
  rw [norm_of_nonneg (by positivity), split_int hm Measure.restrict_le_self, ← vs_total hm]
  --> ⊢ ∫ (y : Space) in S, vl 0 m (x - y) ∂volume + ∫ (y : Space) in S, vs m (x - y) ∂volume ≤ 2 / √π * m * volume.real S + ∫ (x : Space), vs m x
  refine add_le_add ((le_norm_self _).trans ((norm_integral_le_of_norm_le_const (.of_forall fun _ => (pd_vl hm.le).bd _)).trans (by simp [vl_zero])))
    (set_le (vs_int hm) (.of_forall (vs_nonneg m)) _ _)
lemma sig_vol (h : 1 ≤ R) : sig R ≤ volume := (sig_le h).trans Measure.restrict_le_self

lemma wd_prod {f g : Space → ℝ} (hf : Measurable f) (hg : Measurable g) (f0 : ∀ x, 0 ≤ f x) :
    (wd volume f).prod (wd volume g) = wd (volume.prod volume) fun p => f p.1 * g p.2 := by
  simp only [wd, prod_withDensity hf.ennreal_ofReal hg.ennreal_ofReal, ENNReal.ofReal_mul (f0 _)]

lemma hartree (h : 1 ≤ R) : R^12 * ∫ p, 1/‖p.1-p.2‖ ∂(sig R).prod (sig R) - 2*R^6 * ∫ x, pot (1/‖·‖) (R^2) x ∂sig R +
    ∫ x in box 0 (R^2), pot (1/‖·‖) (R^2) x ≤ (128/√π + 8*π) * R^5 := by
  have := sig_prob h
  --> this : IsProbabilityMeasure (sig R)
  let a x := (chi R x / R^3)^2
  let b : Space → ℝ := (box 0 (R^2)).indicator 1
  let G (f : Space → ℝ) := Measurable f ∧ (∀ x, 0 ≤ f x) ∧ IsFiniteMeasure (wd volume f) ∧ wd volume f ≤ volume
  have eb : wd volume b = volume.restrict (box 0 (R^2)) := by
    rw [← withDensity_indicator_one (box_meas ..), wd]; congr 1; ext x; /-> x : Space  ⊢ ENNReal.ofReal (b x) = (box 0 (R ^ 2)).indicator 1 x -/ by_cases e : x ∈ box 0 (R^2) <;> simp [b, e]
  have ga : G a := ⟨by fun_prop, fun _ => sq_nonneg _, inferInstanceAs (IsFiniteMeasure (sig R)), sig_vol h⟩
  have gb : G b := ⟨measurable_one.indicator (box_meas ..), indicator_nonneg (by simp), eb ▸ inferInstance, eb ▸ Measure.restrict_le_self⟩
  have k {f g} (hf : G f) (hg : G g) : Integrable (fun p : Space × Space => f p.1 * g p.2 * (1/‖p.1-p.2‖)) (volume.prod volume) ∧
      ∫ p, f p.1 * g p.2 * (1/‖p.1-p.2‖) ∂volume.prod volume = ∫ p, 1/‖p.1-p.2‖ ∂(wd volume f).prod (wd volume g) := by
    obtain ⟨f1, f2, _, _⟩ := hf; obtain ⟨g1, g2, _, g4⟩ := hg
    --> f1 : Measurable f;  f2 : ∀ (x : Space), 0 ≤ f x;  left✝¹ : IsFiniteMeasure (wd volume f)
    --> right✝ : wd volume f ≤ volume;  g1 : Measurable g;  g2 : ∀ (x : Space), 0 ≤ g x
    --> left✝ : IsFiniteMeasure (wd volume g);  g4 : wd volume g ≤ volume
    have i := (coul_L2 (wd volume f) g4).integrable one_le_two
    --> i : Integrable (fun p => 1 / ‖p.1 - p.2‖) ((wd volume f).prod (wd volume g))
    rw [wd_prod f1 g1 f2] at i ⊢
    --> i : Integrable (fun p => 1 / ‖p.1 - p.2‖) (wd (volume.prod volume) fun p => f p.1 * g p.2)
    --> ⊢ … ∧ … = ∫ (p : Space × Space), 1 / ‖p.1 - p.2‖ ∂wd (volume.prod volume) fun p => f p.1 * g p.2
    exact ⟨(wd_iff (by fun_prop) (fun _ => mul_nonneg (f2 _) (g2 _)) _).1 i, (wd_int (E := ℝ) (by fun_prop) (fun _ => mul_nonneg (f2 _) (g2 _)) _).symm⟩
  have i (μ : Measure Space) [IsFiniteMeasure μ] (S : Set Space) [IsFiniteMeasure (volume.restrict S)] :=
    (coul_L2 μ (ν := volume.restrict S) Measure.restrict_le_self).integrable one_le_two
  --> i : ∀ (μ : Measure Space) [IsFiniteMeasure μ] (S : Set Space) [IsFiniteMeasure (volume.restrict S)], Integrable (fun p => 1 / ‖p.1 - p.2‖) (μ.prod (volume.restrict S))
  have is := i (volume.restrict (shell R)) (shell R)
  --> is : Integrable (fun p => 1 / ‖p.1 - p.2‖) ((volume.restrict (shell R)).prod (volume.restrict (shell R)))
  rw [Measure.prod_restrict, ← IntegrableOn, ← integrable_indicator_iff (shell_meas.prod shell_meas)] at is
  --> is : Integrable ((shell R ×ˢ shell R).indicator fun p => 1 / ‖p.1 - p.2‖) (volume.prod volume)
  have i1 := ((k ga ga).1.const_mul (R^12)).add (k gb gb).1
  --> i1 : Integrable ((fun x => R ^ 12 * (a x.1 * a x.2 * (1 / ‖x.1 - x.2‖))) + fun p => b p.1 * b p.2 * (1 / ‖p.1 - p.2‖)) (volume.prod volume)
  have i2 := ((k ga gb).1.add (k gb ga).1).const_mul (R^6)
  --> i2 : Integrable (fun x => R ^ 6 * ((fun p => a p.1 * b p.2 * (1 / ‖p.1 - p.2‖)) + fun p => b p.1 * a p.2 * (1 / ‖p.1 - p.2‖)) x) (volume.prod volume)
  have m := integral_mono (i1.sub i2) is fun p => by
    --> p : Space × Space
    --> ⊢ (((fun x => R ^ 12 * (a x.1 * a x.2 * (1 / ‖x.1 - x.2‖))) + fun p => b p.1 * b p.2 * (1 / ‖p.1 - p.2‖)) - fun x => R ^ 6 * ((fun p => a p.1 * b p.2 * (1 / ‖p.1 - p.2‖)) + fun p => b p.1 * a p.2 * (1 / ‖p.1 - p.2‖)) x) p ≤ (shell R ×ˢ shell R).indicator (fun p => 1 / ‖p.1 - p.2‖) p
    have d (x : Space) : |chi R x^2 - b x| ≤ (shell R).indicator 1 x := by
      by_cases h1 : x ∈ box 0 (R^2+1/R)
      swap; simp [shell, h1, chi_out h h1, b, mt (@sub2 R h x) h1, -one_div]
      --> h1 : x ∈ box 0 (R ^ 2 + 1 / R)
      by_cases h2 : x ∈ box (1/R) (R^2)
      --> h2 : x ∈ box (1 / R) (R ^ 2)
      · simp [shell, h2, chi_in h h2, b, sub1 h h2, -one_div]
      --> h2 : x ∉ box (1 / R) (R ^ 2)
      rw [indicator_of_mem (s := shell R) ⟨h1, h2⟩]
      --> ⊢ |chi R x ^ 2 - b x| ≤ 1 x
      exact abs_sub_le_of_nonneg_of_le (sq_nonneg _) (chi2 ..) (gb.2.1 _) (indicator_le_self' (by simp) x)
    trans (chi R p.1^2 - b p.1) * (chi R p.2^2 - b p.2) * (1/‖p.1-p.2‖)
    --> ⊢ … ≤ (chi R p.1 ^ 2 - b p.1) * (chi R p.2 ^ 2 - b p.2) * (1 / ‖p.1 - p.2‖)
    · apply le_of_eq; simp only [Pi.add_apply, Pi.sub_apply, a]; field_simp; /-> ⊢ (chi R p.1 ^ 2 * chi R p.2 ^ 2 + b p.1 * b p.2 - (chi R p.1 ^ 2 * b p.2 + chi R p.2 ^ 2 * b p.1)) / ‖p.1 - p.2‖ = … / ‖p.1 - p.2‖ -/ ring
    --> ⊢ (chi R p.1 ^ 2 - b p.1) * (chi R p.2 ^ 2 - b p.2) * (1 / ‖p.1 - p.2‖) ≤ …
    grw [le_abs_self ((_ - _) * _), abs_mul, d p.2, mul_le_mul_of_nonneg_right (d p.1) (indicator_nonneg (by simp) _)]
    --> ⊢ (shell R).indicator 1 p.1 * (shell R).indicator 1 p.2 * (1 / ‖p.1 - p.2‖) ≤ …
    by_cases e : p.1 ∈ shell R <;> by_cases e' : p.2 ∈ shell R <;> simp [e, e']
  --> m : ∫ (x : Space × Space), (((fun x => R ^ 12 * (a x.1 * a x.2 * (1 / ‖x.1 - x.2‖))) + fun p => b p.1 * b p.2 * (1 / ‖p.1 - p.2‖)) - fun x => R ^ 6 * ((fun p => a p.1 * b p.2 * (1 / ‖p.1 - p.2‖)) + fun p => b p.1 * a p.2 * (1 / ‖p.1 - p.2‖)) x) x ∂volume.prod volume ≤ ∫ (x : Space × Space), (shell R ×ˢ shell R).indicator (fun p => 1 / ‖p.1 - p.2‖) x ∂volume.prod volume
  rw [integral_sub' i1 i2, integral_add' ((k ga ga).1.const_mul _) (k gb gb).1, integral_const_mul, integral_const_mul,
    integral_add' (k ga gb).1 (k gb ga).1, (k ga ga).2, (k ga gb).2, (k gb ga).2, (k gb gb).2, eb, show wd volume a = sig R from rfl,
    integral_indicator (shell_meas.prod shell_meas), ← Measure.prod_restrict, ← integral_prod_swap (μ := volume.restrict _) (ν := sig R)] at m
  simp only [Prod.fst_swap, Prod.snd_swap, norm_sub_rev (Prod.snd _)] at m
  rw [integral_prod _ (i _ _), integral_prod _ (i _ _), integral_prod _ (i _ _)] at m
  have m2 := (le_norm_self _).trans (norm_setIntegral_le_of_norm_le_const (shell_fin (R := R)).lt_top fun x _ => coul_bd (m := 1/R) (by positivity) (shell R) x)
  --> m2 : ∫ (x : Space) (y : Space) in shell R, 1 / ‖x - y‖ ≤ (2 / √π * (1 / R) * volume.real (shell R) + π / (1 / R) ^ 2) * volume.real (shell R)
  grw [m2, shell_vol h, shell_vol h] at m
  refine le_trans (le_of_eq ?_) (m.trans (le_of_eq ?_))
  --> ⊢ … = R ^ 12 * ∫ (p : Space × Space), 1 / ‖p.1 - p.2‖ ∂(sig R).prod (sig R) + ∫ (x : Space) in box 0 (R ^ 2), ∫ (y : Space) in box 0 (R ^ 2), 1 / ‖(x, y).1 - (x, y).2‖ ∂volume ∂volume - R ^ 6 * (∫ (x : Space), ∫ (y : Space) in box 0 (R ^ 2), 1 / ‖(x, y).1 - (x, y).2‖ ∂volume ∂sig R + ∫ (x : Space), ∫ (y : Space) in box 0 (R ^ 2), 1 / ‖(x, y).1 - (x, y).2‖ ∂volume ∂sig R)
  · simp only [pot]; /-> ⊢ … - 2 * R ^ 6 * ∫ (x : Space), ∫ (y : Space) in box 0 (R ^ 2), 1 / ‖x - y‖ ∂sig R + ∫ (x : Space) (y : Space) in box 0 (R ^ 2), 1 / ‖x - y‖ = … + ∫ (x : Space) in box 0 (R ^ 2), ∫ (y : Space) in box 0 (R ^ 2), 1 / ‖x - y‖ ∂volume ∂volume - R ^ 6 * (∫ (x : Space), ∫ (y : Space) in box 0 (R ^ 2), 1 / ‖x - y‖ ∂volume ∂sig R + ∫ (x : Space), ∫ (y : Space) in box 0 (R ^ 2), 1 / ‖x - y‖ ∂volume ∂sig R) -/ ring
  --> ⊢ (2 / √π * (1 / R) * (8 * R ^ 3) + π / (1 / R) ^ 2) * (8 * R ^ 3) = (128 / √π + 8 * π) * R ^ 5
  · field_simp; /-> ⊢ 8 * (2 * 8 + √π * π) = 128 + √π * 8 * π -/ ring

lemma bessel (T : Tor) {f} (h : PD f) (s : Finset Z3) : ∑ q ∈ s, |T.Dq f q| ≤ f 0 := by
  obtain ⟨ν, _, hν⟩ := h
  --> ν : Measure Space;  left✝ : IsFiniteMeasure ν;  hν : ∀ (x : Space), f x = ∫ (k : Space), cos ⟪k, x⟫ ∂ν
  let L (k : Space) := BoundedContinuousFunction.toLp (E := ℂ) 2 T.σ ℂ (.ofNormedAddCommGroup (fun x => ei ⟪k, x⟫) (by fun_prop) 1 (by simp))
  have e (k l) : inner ℂ (L k) (L l) = ∫ x, ei ⟪l-k, x⟫ ∂T.σ := by simp [L, BoundedContinuousFunction.inner_toLp, inner_sub_left, ei_sub]
  have o : Orthonormal ℂ fun q => L (vec T.κ q) := orthonormal_iff_ite.2 fun p q => by
    --> p q : Z3  ⊢ inner ℂ (L ((vec T.κ) p)) (L ((vec T.κ) q)) = if p = q then 1 else 0
    rw [e, ← map_sub]; split_ifs with c
    --> c : p = q  ⊢ ∫ (x : Space), ei ⟪(vec T.κ) (q - p), x⟫ ∂T.σ = 1
    · simp [c]
    --> c : ¬p = q  ⊢ ∫ (x : Space), ei ⟪(vec T.κ) (q - p), x⟫ ∂T.σ = 0
    · exact T.orth _ (sub_ne_zero.2 (Ne.symm c))
  let g (k : Space) := ∫ p, cos ⟪k, p.1-p.2⟫ ∂T.σ.prod T.σ
  have g1 (k) : g k = ‖∫ x, ei ⟪k, x⟫ ∂T.σ‖^2 := by simp only [g, kk_cos, Complex.mul_conj, Complex.ofReal_re, Complex.sq_norm]
  have g2 (k) : ∑ q ∈ s, g (k - vec T.κ q) ≤ 1 := by
    have := o.sum_inner_products_le (s := s) (L k)
    --> this : ∑ i ∈ s, ‖inner ℂ (L ((vec T.κ) i)) (L k)‖ ^ 2 ≤ ‖L k‖ ^ 2
    rw [← inner_self_eq_norm_sq (𝕜 := ℂ)] at this; simp only [e] at this
    --> this : ∑ x ∈ s, ‖∫ (x_1 : Space), ei ⟪k - (vec T.κ) x, x_1⟫ ∂T.σ‖ ^ 2 ≤ RCLike.re (∫ (x : Space), ei ⟪k - k, x⟫ ∂T.σ)
    simpa [g1] using this
  have i (q : Z3) := (int_cos (ν := ν.prod (T.σ.prod T.σ)) (f := fun p => ⟪p.1 - vec T.κ q, p.2.1-p.2.2⟫)).add
    (int_cos (f := fun p => ⟪-p.1 - vec T.κ q, p.2.1-p.2.2⟫))
  --> i : ∀ (q : Z3), Integrable ((fun k => cos ⟪k.1 - (vec T.κ) q, k.2.1 - k.2.2⟫) + fun k => cos ⟪-k.1 - (vec T.κ) q, k.2.1 - k.2.2⟫) (ν.prod (T.σ.prod T.σ))
  have g3 (q) : Integrable (fun k => g (k - vec T.κ q) + g (-k - vec T.κ q)) ν :=
    (i q).integral_prod_left.congr (.of_forall fun k => integral_add int_cos int_cos)
  have g4 (q) : T.Dq f q = (∫ k, g (k - vec T.κ q) + g (-k - vec T.κ q) ∂ν) / 2 := by
    simp only [g, fun a b : Space => (integral_add (int_cos (ν := T.σ.prod T.σ) (f := fun p => ⟪a, p.1-p.2⟫)) (int_cos (f := fun p => ⟪b, p.1-p.2⟫))).symm]
    --> ⊢ T.Dq f q = (∫ (k : Space), ∫ (a : Space × Space), cos ⟪k - (vec T.κ) q, a.1 - a.2⟫ + cos ⟪-k - (vec T.κ) q, a.1 - a.2⟫ ∂T.σ.prod T.σ ∂ν) / 2
    rw [integral_integral_swap (by exact i q), Tor.Dq, ← integral_div]
    --> ⊢ ∫ (z : Space × Space), f (z.1 - z.2) * cos ⟪(vec T.κ) q, z.1 - z.2⟫ ∂T.σ.prod T.σ = ∫ (a : Space × Space), (∫ (x : Space), cos ⟪x - (vec T.κ) q, a.1 - a.2⟫ + cos ⟪-x - (vec T.κ) q, a.1 - a.2⟫ ∂ν) / 2 ∂T.σ.prod T.σ
    congr 1; ext p; rw [hν, ← integral_div, ← integral_mul_const]; congr 1; ext k
    --> p : Space × Space;  k : Space
    --> ⊢ cos ⟪k, p.1 - p.2⟫ * cos ⟪(vec T.κ) q, p.1 - p.2⟫ = (cos ⟪k - (vec T.κ) q, p.1 - p.2⟫ + cos ⟪-k - (vec T.κ) q, p.1 - p.2⟫) / 2
    simp only [inner_sub_left, inner_neg_left, cos_sub, cos_neg, sin_neg]; /-> ⊢ … = (cos ⟪k, p.1 - p.2⟫ * cos ⟪(vec T.κ) q, p.1 - p.2⟫ + sin ⟪k, p.1 - p.2⟫ * sin ⟪(vec T.κ) q, p.1 - p.2⟫ + (cos ⟪k, p.1 - p.2⟫ * cos ⟪(vec T.κ) q, p.1 - p.2⟫ + -sin ⟪k, p.1 - p.2⟫ * sin ⟪(vec T.κ) q, p.1 - p.2⟫)) / 2 -/ ring
  have g5 (q) : |T.Dq f q| = T.Dq f q := abs_of_nonneg (by simp only [g4, g1]; /-> q : Z3  ⊢ 0 ≤ (∫ (k : Space), ‖∫ (x : Space), ei ⟪k - (vec T.κ) q, x⟫ ∂T.σ‖ ^ 2 + ‖∫ (x : Space), ei ⟪-k - (vec T.κ) q, x⟫ ∂T.σ‖ ^ 2 ∂ν) / 2 -/ positivity)
  simp only [g5]; simp only [g4]
  --> ⊢ ∑ x ∈ s, (∫ (k : Space), g (k - (vec T.κ) x) + g (-k - (vec T.κ) x) ∂ν) / 2 ≤ f 0
  rw [← Finset.sum_div, ← integral_finset_sum _ fun q _ => g3 q, ← integral_div, hν]
  --> ⊢ ∫ (a : Space), (∑ i ∈ s, (g (a - (vec T.κ) i) + g (-a - (vec T.κ) i))) / 2 ∂ν ≤ ∫ (k : Space), cos ⟪k, 0⟫ ∂ν
  refine integral_mono ((integrable_finset_sum _ fun q _ => g3 q).div_const _) int_cos fun k => ?_
  --> k : Space  ⊢ (∑ i ∈ s, (g (k - (vec T.κ) i) + g (-k - (vec T.κ) i))) / 2 ≤ cos ⟪k, 0⟫
  simp only [Finset.sum_add_distrib, inner_zero_right, cos_zero]; /-> ⊢ (∑ x ∈ s, g (k - (vec T.κ) x) + ∑ x ∈ s, g (-k - (vec T.κ) x)) / 2 ≤ 1 -/ linarith [g2 k, g2 (-k)]

lemma Dq_vs (h : 1 ≤ R) {f : Space → ℝ} (hf : Integrable f) (f0 : ∀ x, 0 ≤ f x) {δ : ℝ}
    (H : ((∫ x, f x) - δ) * (R^2)^3 ≤ ∫ x in box (1/R) (R^2), ∫ y in box (1/R) (R^2), f (x-y)) (k : Space) :
    |R^6 * ∫ p, f (p.1-p.2) * cos ⟪k, p.1-p.2⟫ ∂(sig R).prod (sig R) - ∫ x, f x * cos ⟪k, x⟫| ≤ δ := by
  have := sig_prob h
  --> this : IsProbabilityMeasure (sig R)
  have i {g : Space → ℝ} (hg : Integrable g) : Integrable (fun p : Space × Space => chi R p.2^2 * g (p.1-p.2)) ((sig R).prod volume) := (conv_int hg (sig R)).bdd_mul (f := fun p : Space × Space => chi R p.2^2) (c := 1) (Continuous.aestronglyMeasurable (by fun_prop))
    (.of_forall fun p => by rw [norm_of_nonneg (sq_nonneg _)]; /-> g : Space → ℝ;  hg : Integrable g volume;  p : Space × Space  ⊢ chi R p.2 ^ 2 ≤ 1 -/ apply chi2)
  have e {g : Space → ℝ} (hg : Integrable g) : (∫ x, g x) - R^6 * ∫ p, g (p.1-p.2) ∂(sig R).prod (sig R) =
      ∫ p, g (p.1-p.2) - chi R p.2^2 * g (p.1-p.2) ∂(sig R).prod volume := by
    rw [integral_sub (conv_int hg _) (i hg), integral_prod _ (i hg), integral_prod _ (conv_int hg _), integral_prod _ (conv_le hg _ (sig_vol h)), ← integral_const_mul]
    --> ⊢ (∫ (x : Space), g x) - ∫ (a : Space), R ^ 6 * ∫ (y : Space), g ((a, y).1 - (a, y).2) ∂sig R ∂sig R = ∫ (x : Space), ∫ (y : Space), g ((x, y).1 - (x, y).2) ∂sig R - ∫ (x : Space), ∫ (y : Space), chi R (x, y).2 ^ 2 * g ((x, y).1 - (x, y).2) ∂sig R
    congr 1
    --> ⊢ ∫ (x : Space), g x = ∫ (x : Space), ∫ (y : Space), g ((x, y).1 - (x, y).2) ∂sig R
    · simp [integral_sub_left_eq_self]
    --> ⊢ ∫ (a : Space), R ^ 6 * ∫ (y : Space), g ((a, y).1 - (a, y).2) ∂sig R ∂sig R = ∫ (x : Space), ∫ (y : Space), chi R (x, y).2 ^ 2 * g ((x, y).1 - (x, y).2) ∂sig R
    · congr 1; ext x; rw [sig_int]; simp only [smul_eq_mul]; /-> x : Space  ⊢ R ^ 6 * (1 / R ^ 6 * ∫ (x_1 : Space), chi R x_1 ^ 2 * g (x - x_1)) = ∫ (x_1 : Space), chi R x_1 ^ 2 * g (x - x_1) -/ field_simp
  rw [abs_sub_comm, e (g := fun x => f x * cos ⟪k, x⟫) (hf.mul_bdd (c := 1) (by fun_prop) (.of_forall fun _ => abs_cos_le_one _)), ← norm_eq_abs]
  --> ⊢ ‖∫ (p : Space × Space), f (p.1 - p.2) * cos ⟪k, p.1 - p.2⟫ - chi R p.2 ^ 2 * (f (p.1 - p.2) * cos ⟪k, p.1 - p.2⟫) ∂(sig R).prod volume‖ ≤ δ
  refine (norm_integral_le_of_norm_le ((conv_int hf _).sub (i hf)) (.of_forall fun p => ?_)).trans ((e hf).ge.trans ?_)
  --> p : Space × Space  ⊢ ‖…‖ ≤ ((fun p => f (p.1 - p.2)) - fun p => chi R p.2 ^ 2 * f (p.1 - p.2)) p
  · have := sub_nonneg.2 (chi2 R p.2); have f0 := f0 (p.1-p.2)
    --> this : 0 ≤ 1 - chi R p.2 ^ 2;  f0 : 0 ≤ f (p.1 - p.2)
    simp only [Pi.sub_apply, ← one_sub_mul, norm_mul, norm_of_nonneg this, norm_of_nonneg f0]
    --> ⊢ (1 - chi R p.2 ^ 2) * (f (p.1 - p.2) * ‖cos ⟪k, p.1 - p.2⟫‖) ≤ (1 - chi R p.2 ^ 2) * f (p.1 - p.2)
    grw [norm_eq_abs, abs_cos_le_one, mul_one]
  --> ⊢ (∫ (x : Space), f x) - R ^ 6 * ∫ (p : Space × Space), f (p.1 - p.2) ∂(sig R).prod (sig R) ≤ δ
  have l : ENNReal.ofReal (1/R^6) • volume.restrict (box (1/R) (R^2)) ≤ sig R := by
    rw [← withDensity_const, ← withDensity_indicator (box_meas ..)]
    --> ⊢ volume.withDensity ((box (1 / R) (R ^ 2)).indicator fun x => ENNReal.ofReal (1 / R ^ 6)) ≤ sig R
    exact withDensity_mono (.of_forall (indicator_le fun x hx => by dsimp only; rw [chi_in h hx]; apply le_of_eq; congr 1; /-> x : Space;  hx : x ∈ box (1 / R) (R ^ 2)  ⊢ 1 / R ^ 6 = (1 / R ^ 3) ^ 2 -/ ring))
  have m := integral_mono_measure (Measure.prod_mono l l) (.of_forall fun _ => f0 _) (conv_le hf _ (sig_vol h))
  --> m : ∫ (a : Space × Space), f (a.1 - a.2) ∂(ENNReal.ofReal (1 / R ^ 6) • volume.restrict (box (1 / R) (R ^ 2))).prod (ENNReal.ofReal (1 / R ^ 6) • volume.restrict (box (1 / R) (R ^ 2))) ≤ ∫ (a : Space × Space), f (a.1 - a.2) ∂(sig R).prod (sig R)
  rw [Measure.prod_smul_left, Measure.prod_smul_right, integral_smul_measure, integral_smul_measure, integral_prod _ (conv_le hf _ Measure.restrict_le_self),
    ENNReal.toReal_ofReal (by positivity), smul_eq_mul, smul_eq_mul] at m
  --> m : 1 / R ^ 6 * (1 / R ^ 6 * ∫ (x : Space) in box (1 / R) (R ^ 2), ∫ (y : Space) in box (1 / R) (R ^ 2), f ((x, y).1 - (x, y).2) ∂volume ∂volume) ≤ …
  grw [← m, ← H]; field_simp; /-> ⊢ (∫ (x : Space), f x) - ((∫ (x : Space), f x) - δ) ≤ δ -/ linarith

lemma Dq_sum (K : ℝ) (hK : 0 ≤ K) {ε : ℝ} (hε : 0 < ε) : ∀ᶠ R in atTop, ∀ h : 1 ≤ R, ∀ s : Finset Z3, (∀ q ∈ s, q ≠ 0 ∧ nr (2*π/R^2) q ≤ K) →
    ∑ q ∈ s, |(tor h).Dq (1/‖·‖) q - 4*π/nr (2*π/R^2) q^2/(R^2)^3| ≤ ε := by
  obtain ⟨r, h1, (hr : 0 < r)⟩ : ∃ r, 2/√π*r^2 + (4*π*(26*r) + (r*K^2 + 16*π*r^2)*(26*K))/(2*π)^3 < ε ∧ r ∈ Ioi 0 :=
    (((ContinuousAt.eventually_lt (by fun_prop) continuousAt_const (by simpa)).filter_mono (nhdsWithin_le_nhds (a := 0) (s := Ioi 0))).and self_mem_nhdsWithin).exists
  have hm : 0 < r^2 := by positivity
  filter_upwards [(tendsto_pow_atTop two_ne_zero).eventually (self_ev (vs_int hm) (.of_forall (vs_nonneg _)) (sub_lt_self _ hr))] with R H h s hs
  --> R : ℝ
  --> H : ∀ a ≤ 1, ((∫ (y : Space), vs (r ^ 2) y) - r) * (R ^ 2) ^ 3 ≤ ∫ (x : Space) (y : Space) in box a (R ^ 2), vs (r ^ 2) (x - y)
  --> h : 1 ≤ R;  s : Finset Z3;  hs : ∀ q ∈ s, q ≠ 0 ∧ nr (2 * π / R ^ 2) q ≤ K
  have := sig_prob h
  --> this : IsProbabilityMeasure (sig R)
  have κ0 : 0 < 2*π/R^2 := by positivity
  trans ∑ q ∈ s, (|(tor h).Dq (vl 0 (r^2)) q| + (4*π*(if nr (2*π/R^2) q ≤ r then 1/nr (2*π/R^2) q^2 else 0) + (r*K^2 + 16*π*r^2) * (1/nr (2*π/R^2) q^2))/R^6)
  --> ⊢ … ≤ ∑ q ∈ s, (|(tor h).Dq (vl 0 (r ^ 2)) q| + ((4 * π * if nr (2 * π / R ^ 2) q ≤ r then 1 / nr (2 * π / R ^ 2) q ^ 2 else 0) + (r * K ^ 2 + 16 * π * r ^ 2) * (1 / nr (2 * π / R ^ 2) q ^ 2)) / R ^ 6)
  · refine Finset.sum_le_sum fun q hq => ?_
    --> q : Z3;  hq : q ∈ s  ⊢ … ≤ |(tor h).Dq (vl 0 (r ^ 2)) q| + …
    have q0 := nr_pos κ0 (hs q hq).1
    --> q0 : 0 < nr (2 * π / R ^ 2) q
    have q1 := (hs q hq).2
    --> q1 : nr (2 * π / R ^ 2) q ≤ K
    have a := Dq_vs h (vs_int hm) (vs_nonneg _) (H _ (div_le_one_of_le₀ h (by positivity))) (vec (2*π/R^2) q)
    --> a : |R ^ 6 * ∫ (p : Space × Space), vs (r ^ 2) (p.1 - p.2) * cos ⟪(vec (2 * π / R ^ 2)) q, p.1 - p.2⟫ ∂(sig R).prod (sig R) - ∫ (x : Space), vs (r ^ 2) x * cos ⟪(vec (2 * π / R ^ 2)) q, x⟫| ≤ r
    rw [vs_ft hm (norm_pos_iff.1 q0), ← nr] at a
    --> a : |… - 4 * π / nr (2 * π / R ^ 2) q ^ 2 * (1 - rexp (-nr (2 * π / R ^ 2) q ^ 2 / (4 * (r ^ 2) ^ 2)))| ≤ r
    have e : (tor h).Dq (1/‖·‖) q = (tor h).Dq (vl 0 (r^2)) q + ∫ p, vs (r^2) (p.1-p.2) * cos ⟪vec (2*π/R^2) q, p.1-p.2⟫ ∂(sig R).prod (sig R) := by
      simp only [Tor.Dq, tor]
      --> ⊢ ∫ (z : Space × Space), 1 / ‖z.1 - z.2‖ * cos ⟪(vec (2 * π / R ^ 2)) q, z.1 - z.2⟫ ∂(sig R).prod (sig R) = ∫ (z : Space × Space), vl 0 (r ^ 2) (z.1 - z.2) * cos ⟪(vec (2 * π / R ^ 2)) q, z.1 - z.2⟫ ∂(sig R).prod (sig R) + …
      rw [← integral_add (((pd_vl hm.le).int).mul_bdd (c := 1) (by fun_prop) (.of_forall fun _ => abs_cos_le_one _))
        ((conv_le (vs_int hm) _ (sig_vol h)).mul_bdd (c := 1) (by fun_prop) (.of_forall fun _ => abs_cos_le_one _))]
      --> ⊢ … = ∫ (a : Space × Space), vl 0 (r ^ 2) (a.1 - a.2) * cos ⟪(vec (2 * π / R ^ 2)) q, a.1 - a.2⟫ + vs (r ^ 2) (a.1 - a.2) * cos ⟪(vec (2 * π / R ^ 2)) q, a.1 - a.2⟫ ∂(sig R).prod (sig R)
      have := (pd_vl hm.le).cont
      --> this : Continuous (vl 0 (r ^ 2))
      refine integral_congr_ae ((Measure.ae_prod_iff_ae_ae (measurableSet_eq_fun (by fun_prop) (by fun_prop))).2 (.of_forall fun x => ?_))
      --> x : Space
      --> ⊢ ∀ᵐ (y : Space) ∂sig R, 1 / ‖(x, y).1 - (x, y).2‖ * cos ⟪(vec (2 * π / R ^ 2)) q, (x, y).1 - (x, y).2⟫ = vl 0 (r ^ 2) ((x, y).1 - (x, y).2) * cos ⟪(vec (2 * π / R ^ 2)) q, (x, y).1 - (x, y).2⟫ + vs (r ^ 2) ((x, y).1 - (x, y).2) * cos ⟪(vec (2 * π / R ^ 2)) q, (x, y).1 - (x, y).2⟫
      filter_upwards [split_ae (r^2) (sig_vol h) x] with y hy
      --> y : Space;  hy : 1 / ‖x - y‖ = vl 0 (r ^ 2) (x - y) + vs (r ^ 2) (x - y)
      --> ⊢ 1 / ‖x - y‖ * cos ⟪(vec (2 * π / R ^ 2)) q, x - y⟫ = vl 0 (r ^ 2) (x - y) * cos ⟪(vec (2 * π / R ^ 2)) q, x - y⟫ + vs (r ^ 2) (x - y) * cos ⟪(vec (2 * π / R ^ 2)) q, x - y⟫
      rw [hy, add_mul]
    rw [e, add_sub_assoc]; refine (abs_add_le _ _).trans (add_le_add le_rfl ?_)
    --> ⊢ |∫ (p : Space × Space), vs (r ^ 2) (p.1 - p.2) * cos ⟪(vec (2 * π / R ^ 2)) q, p.1 - p.2⟫ ∂(sig R).prod (sig R) - …| ≤ …
    generalize integral (G := ℝ) ((sig R).prod (sig R)) _ = D at a ⊢
    --> D : ℝ;  a : |R ^ 6 * D - …| ≤ r
    --> ⊢ |D - 4 * π / nr (2 * π / R ^ 2) q ^ 2 / (R ^ 2) ^ 3| ≤ ((4 * π * if nr (2 * π / R ^ 2) q ≤ r then 1 / nr (2 * π / R ^ 2) q ^ 2 else 0) + (r * K ^ 2 + 16 * π * r ^ 2) * (1 / nr (2 * π / R ^ 2) q ^ 2)) / R ^ 6
    generalize nr (2*π/R^2) q = k at *
    --> k : ℝ;  q0 : 0 < k;  q1 : k ≤ K
    --> a : |R ^ 6 * D - 4 * π / k ^ 2 * (1 - rexp (-k ^ 2 / (4 * (r ^ 2) ^ 2)))| ≤ r
    --> ⊢ |D - 4 * π / k ^ 2 / (R ^ 2) ^ 3| ≤ ((4 * π * if k ≤ r then 1 / k ^ 2 else 0) + (r * K ^ 2 + 16 * π * r ^ 2) * (1 / k ^ 2)) / R ^ 6
    rw [show D - 4*π/k^2/(R^2)^3 = (R^6*D - 4*π/k^2*(1-exp (-k^2/(4*(r^2)^2))) - 4*π/k^2*exp (-k^2/(4*(r^2)^2)))/R^6 by field_simp; /-> ⊢ D * k ^ 2 * R ^ 6 - 4 * π = D * k ^ 2 * R ^ 6 - 4 * π * (1 - rexp (-(k ^ 2 / (4 * r ^ 4)))) - 4 * π * rexp (-(k ^ 2 / (4 * r ^ 4))) -/ ring,
      abs_div, abs_of_pos (a := R^6) (by positivity)]
    --> ⊢ |R ^ 6 * D - 4 * π / k ^ 2 * (1 - rexp (-k ^ 2 / (4 * (r ^ 2) ^ 2))) - 4 * π / k ^ 2 * rexp (-k ^ 2 / (4 * (r ^ 2) ^ 2))| / R ^ 6 ≤ …
    grw [abs_sub, a, abs_of_pos (by positivity)]
    --> ⊢ (r + …) / R ^ 6 ≤ …
    gcongr ?_ / _
    --> ⊢ r + 4 * π / k ^ 2 * rexp (-k ^ 2 / (4 * (r ^ 2) ^ 2)) ≤ (4 * π * if k ≤ r then 1 / k ^ 2 else 0) + (r * K ^ 2 + 16 * π * r ^ 2) * (1 / k ^ 2)
    have b : r*k^2 ≤ r*K^2 := by gcongr
    split_ifs with c
    --> c : k ≤ r  ⊢ … ≤ 4 * π * (1 / k ^ 2) + …
    · grw [exp_le_one_iff.2 (by rw [neg_div, neg_nonpos]; positivity)]; field_simp; /-> ⊢ r * k ^ 2 + 4 * π ≤ 4 * π + r * (K ^ 2 + r * π * 16) -/ linarith [mul_pos pi_pos hm]
    --> c : ¬k ≤ r
    --> ⊢ r + 4 * π / k ^ 2 * rexp (-k ^ 2 / (4 * (r ^ 2) ^ 2)) ≤ 4 * π * 0 + (r * K ^ 2 + 16 * π * r ^ 2) * (1 / k ^ 2)
    · rw [neg_div, exp_neg]
      --> ⊢ r + 4 * π / k ^ 2 * (rexp (k ^ 2 / (4 * (r ^ 2) ^ 2)))⁻¹ ≤ …
      grw [inv_anti₀ (b := r^2/(4*(r^2)^2)) (by positivity) (le_trans (by gcongr; linarith) ((lt_add_one (k^2/(4*(r^2)^2))).le.trans (add_one_le_exp _)))]
      --> ⊢ r + 4 * π / k ^ 2 * (r ^ 2 / (4 * (r ^ 2) ^ 2))⁻¹ ≤ 4 * π * 0 + (r * K ^ 2 + 16 * π * r ^ 2) * (1 / k ^ 2)
      field_simp; /-> ⊢ r * (k ^ 2 + r * 4 ^ 2 * π) ≤ 4 * π * k ^ 2 * 0 + r * (K ^ 2 + r * π * 16) -/ nlinarith
  --> ⊢ ∑ q ∈ s, (|(tor h).Dq (vl 0 (r ^ 2)) q| + ((4 * π * if nr (2 * π / R ^ 2) q ≤ r then 1 / nr (2 * π / R ^ 2) q ^ 2 else 0) + (r * K ^ 2 + 16 * π * r ^ 2) * (1 / nr (2 * π / R ^ 2) q ^ 2)) / R ^ 6) ≤ ε
  rw [Finset.sum_add_distrib, ← Finset.sum_div, Finset.sum_add_distrib, ← Finset.mul_sum, ← Finset.mul_sum, ← Finset.sum_filter]
  --> ⊢ ∑ x ∈ s, |(tor h).Dq (vl 0 (r ^ 2)) x| + (4 * π * ∑ a ∈ s with nr (2 * π / R ^ 2) a ≤ r, 1 / nr (2 * π / R ^ 2) a ^ 2 + (r * K ^ 2 + 16 * π * r ^ 2) * ∑ i ∈ s, 1 / nr (2 * π / R ^ 2) i ^ 2) / R ^ 6 ≤ ε
  grw [bessel _ (pd_vl hm.le), sum_inv_sq κ0 hK s fun q hq => (hs q hq).2, sum_inv_sq κ0 hr.le _ (by simp), ← h1, vl_zero, sub_zero]
  --> ⊢ 2 / √π * r ^ 2 + (4 * π * (26 * r / (2 * π / R ^ 2) ^ 3) + (r * K ^ 2 + 16 * π * r ^ 2) * (26 * K / (2 * π / R ^ 2) ^ 3)) / R ^ 6 ≤ 2 / √π * r ^ 2 + (4 * π * (26 * r) + (r * K ^ 2 + 16 * π * r ^ 2) * (26 * K)) / (2 * π) ^ 3
  apply le_of_eq; /-> ⊢ 2 / √π * r ^ 2 + (4 * π * (26 * r / (2 * π / R ^ 2) ^ 3) + (r * K ^ 2 + 16 * π * r ^ 2) * (26 * K / (2 * π / R ^ 2) ^ 3)) / R ^ 6 = 2 / √π * r ^ 2 + (4 * π * (26 * r) + (r * K ^ 2 + 16 * π * r ^ 2) * (26 * K)) / (2 * π) ^ 3 -/ field_simp
end Cut
end

-- Embed
noncomputable section
open MeasureTheory Set Real Filter Topology
open scoped ENNReal RealInnerProductSpace ComplexConjugate
namespace Cut
variable {R : ℝ} {N : ℕ}

def cut (R : ℝ) (x : Fin N → Space) : ℝ := ∏ i, chi R (x i) / R^3
lemma cut_smooth : ContDiff ℝ (⊤ : ℕ∞) (cut (N := N) R) := by unfold cut; /-> ⊢ ContDiff ℝ ↑⊤ fun x => ∏ i, chi R (x i) / R ^ 3 -/ fun_prop
@[fun_prop] lemma cut_cont : Continuous (cut (N := N) R) := cut_smooth.continuous
lemma m_eq (h : 1 ≤ R) : (tor h).m (Fin N) = wd volume (cut R ·^2) := by
  have i : Integrable fun x => (chi R x / R^3)^2 := Continuous.integrable_of_hasCompactSupport (by fun_prop)
    (.intro (box_cpt 0 (R^2+1/R)) fun x hx => by simp [chi_out h hx])
  refine Measure.pi_eq fun s hs => ?_
  --> s : Fin N → Set Space;  hs : ∀ (i : Fin N), MeasurableSet (s i)
  --> ⊢ (wd volume fun x => cut R x ^ 2) (univ.pi s) = ∏ i, (tor h).σ (s i)
  simp only [tor, sig, wd, withDensity_apply _ (hs _), withDensity_apply _ (.univ_pi hs), cut, ← Finset.prod_pow]
  --> ⊢ ∫⁻ (x : Fin N → Space) in univ.pi s, ENNReal.ofReal (∏ x_1, (chi R (x x_1) / R ^ 3) ^ 2) ∂volume = ∏ i, ∫⁻ (x : Space) in s i, ENNReal.ofReal ((chi R x / R ^ 3) ^ 2) ∂volume
  rw [volume_pi, Measure.restrict_pi_pi, ← ofReal_integral_eq_lintegral_ofReal (Integrable.fintype_prod fun _ => i.restrict) (.of_forall fun _ => by dsimp; /-> x✝ : Fin N → Space  ⊢ 0 ≤ ∏ i, (chi R (x✝ i) / R ^ 3) ^ 2 -/ positivity),
    integral_fintype_prod_eq_prod fun _ x => (chi R x / R^3)^2, ENNReal.ofReal_prod_of_nonneg fun _ _ => by positivity]
  --> ⊢ ∏ i, ENNReal.ofReal (∫ (x : Space) in s i, (chi R x / R ^ 3) ^ 2) = …
  congr! 1; /-> x✝ : Fin N;  a✝ : x✝ ∈ Finset.univ  ⊢ ENNReal.ofReal (∫ (x : Space) in s x✝, (chi R x / R ^ 3) ^ 2) = ∫⁻ (x : Space) in s x✝, … ∂volume -/ exact ofReal_integral_eq_lintegral_ofReal i.restrict (.of_forall fun _ => sq_nonneg _)
lemma m_int (h : 1 ≤ R) (f : _ → ℝ) : ∫ x, f x ∂(tor h).m (Fin N) = ∫ x, cut R x^2 * f x := by
  rw [m_eq, wd_int (by fun_prop) fun _ => sq_nonneg _]; /-> ⊢ ∫ (x : Fin N → Space), cut R x ^ 2 • f x ∂volume = ∫ (x : Fin N → Space), cut R x ^ 2 * f x -/ rfl
lemma m_iff (h : 1 ≤ R) {f : _ → ℝ} (hf : Integrable f ((tor h).m (Fin N))) : Integrable fun x => cut R x^2 * f x := by
  rwa [m_eq, wd_iff (by fun_prop) fun _ => sq_nonneg _] at hf

lemma marg {T : Tor} {p : (Fin N → Space) → ℝ} (h : T.Dens p) (h0 : ∀ x, 0 ≤ p x) (i : Fin N) {g : Space → ℝ} (hg : Integrable g T.σ) :
    Integrable (fun x => p x * g (x i)) (T.m _) ∧ ∫ x, p x * g (x i) ∂T.m _ = ∫ y, g y ∂T.σ := by
  have : IsFiniteMeasure (wd (T.m _) p) := isFiniteMeasure_withDensity_ofReal (cint h.cont).2
  --> this : IsFiniteMeasure (wd (T.m (Fin N)) p)
  have mp : MeasurePreserving (fun x => x i) (wd (T.m _) p) T.σ := by
    refine ⟨by fun_prop, Measure.ext fun s hs => ?_⟩
    --> s : Set Space;  hs : MeasurableSet s  ⊢ (Measure.map (fun x => x i) (wd (T.m (Fin N)) p)) s = T.σ s
    rw [← measureReal_eq_measureReal_iff, ← integral_indicator_one hs, ← integral_indicator_one hs,
      integral_map (measurable_pi_apply i).aemeasurable (measurable_one.indicator hs).aestronglyMeasurable, wd_int h.cont.measurable h0]
    --> ⊢ ∫ (x : Fin N → Space), p x • s.indicator 1 (x i) ∂T.m (Fin N) = ∫ (x : Space), s.indicator 1 x ∂T.σ
    exact h.single i (measurable_one.indicator hs) ((memLp_const 1).indicator hs)
  --> mp : MeasurePreserving (fun x => x i) (wd (T.m (Fin N)) p) T.σ
  refine ⟨(wd_iff h.cont.measurable h0 _).1 (mp.integrable_comp_of_integrable hg), ?_⟩
  --> ⊢ ∫ (x : Fin N → Space), p x * g (x i) ∂T.m (Fin N) = ∫ (y : Space), g y ∂T.σ
  conv_rhs => rw [← mp.map_eq, integral_map (measurable_pi_apply i).aemeasurable (by rw [mp.map_eq]; exact hg.1), wd_int h.cont.measurable h0]
  --> ⊢ ∫ (x : Fin N → Space), p x * g (x i) ∂T.m (Fin N) = ∫ (x : Fin N → Space), p x • g (x i) ∂T.m (Fin N)
  rfl

def psi (R : ℝ) (Ψ : (Fin N → Space) → ℂ) (x : Fin N → Space) : ℂ := cut R x • Ψ x
lemma psi_cs (h : 1 ≤ R) (Ψ : (Fin N → Space) → ℂ) : HasCompactSupport (psi R Ψ) :=
  .intro (isCompact_univ_pi fun _ => box_cpt 0 (R^2+1/R)) fun x hx => by
    --> ⊢ psi R Ψ x = 0
    obtain ⟨i, hi⟩ := not_forall.1 (mt mem_univ_pi.2 hx)
    --> i : Fin N;  hi : x i ∉ box 0 (R ^ 2 + 1 / R)
    rw [psi, cut, Finset.prod_eq_zero (Finset.mem_univ i) (by simp [chi_out h hi]), zero_smul]

lemma kin_cut : ∃ K, ∀ (R) (h : 1 ≤ R) (N) (Ψ : (Fin N → Space) → ℂ), ContDiff ℝ (⊤ : ℕ∞) Ψ → (tor h).Dens (‖Ψ ·‖^2) → ∀ t > 0,
    ∫ x, kd (psi R Ψ) x ≤ (1+t) * ∫ x, kd Ψ x ∂(tor h).m _ + (1+1/t) * (N * (K/R)) := by
  obtain ⟨K, hK⟩ := chi_lip
  --> K : ℝ
  --> hK : ∀ R ≥ 1, ∀ (x : Space) (d : Fin 3), (fderiv ℝ (chi R) x) (EuclideanSpace.single d 1) ^ 2 ≤ (shell R).indicator (fun x => (K * R) ^ 2) x
  refine ⟨24*K^2, fun R h N Ψ hs hd t ht => ?_⟩
  --> R : ℝ;  h : 1 ≤ R;  N : ℕ;  Ψ : (Fin N → Space) → ℂ;  hs : ContDiff ℝ (↑⊤) Ψ
  --> hd : (tor h).Dens fun x => ‖Ψ x‖ ^ 2;  t : ℝ;  ht : t > 0
  --> ⊢ … ≤ … + (1 + 1 / t) * (↑N * (24 * K ^ 2 / R))
  let g (d : Fin 3) (y : Space) := fderiv ℝ (chi R) y (EuclideanSpace.single d 1) / chi R y
  have g1 (d y) : chi R y * g d y = fderiv ℝ (chi R) y (EuclideanSpace.single d 1) := mul_div_cancel_of_imp' fun e => by simp [d_zero e]
  have i0 := (integrableOn_const (C := (K*R)^2) (shell_fin (R := R))).integrable_indicator shell_meas
  --> i0 : Integrable ((shell R).indicator fun x => (K * R) ^ 2) volume
  have i1 (d : Fin 3) : Integrable fun y => fderiv ℝ (chi R) y (EuclideanSpace.single d 1)^2 :=
    i0.mono' (Measurable.aestronglyMeasurable (by fun_prop)) (.of_forall fun y => by rw [norm_of_nonneg (sq_nonneg _)]; /-> d : Fin 3;  y : Space  ⊢ (fderiv ℝ (chi R) y) (EuclideanSpace.single d 1) ^ 2 ≤ (shell R).indicator (fun x => (K * R) ^ 2) y -/ exact hK R h y d)
  have g2 (d) : Integrable (g d ·^2) (tor h).σ := (wd_iff (by fun_prop) (fun _ => sq_nonneg _) _).2
    (((i1 d).div_const (R^6)).congr (.of_forall fun y => by simp only [← g1]; /-> d : Fin 3;  y : Space  ⊢ (chi R y * g d y) ^ 2 / R ^ 6 = (chi R y / R ^ 3) ^ 2 * g d y ^ 2 -/ ring))
  have g3 (d) : ∫ y, g d y^2 ∂(tor h).σ ≤ 8*K^2/R := by
    simp only [tor, sig_int, smul_eq_mul, ← mul_pow, g1]
    --> ⊢ 1 / R ^ 6 * ∫ (x : Space), (fderiv ℝ (chi R) x) (EuclideanSpace.single d 1) ^ 2 ≤ 8 * K ^ 2 / R
    grw [integral_mono (i1 d) i0 fun y => hK R h y d, integral_indicator_const _ shell_meas, smul_eq_mul, shell_vol h]
    --> ⊢ 1 / R ^ 6 * (8 * R ^ 3 * (K * R) ^ 2) ≤ 8 * K ^ 2 / R
    field_simp; /-> ⊢ K ^ 2 ≤ K ^ 2 -/ rfl
  have m (i d) := marg hd (fun _ => sq_nonneg _) i (g2 d)
  --> m : ∀ (i : Fin N) (d : Fin 3), Integrable (fun x => ‖Ψ x‖ ^ 2 * g d (x i) ^ 2) ((tor h).m (Fin N)) ∧ ∫ (x : Fin N → Space), ‖Ψ x‖ ^ 2 * g d (x i) ^ 2 ∂(tor h).m (Fin N) = ∫ (y : Space), g d y ^ 2 ∂(tor h).σ
  have i2 := integrable_finset_sum Finset.univ fun (p : Fin N × Fin 3) _ => (m p.1 p.2).1
  --> i2 : Integrable (fun a => ∑ i, ‖Ψ a‖ ^ 2 * g i.2 (a i.1) ^ 2) ((tor h).m (Fin N))
  have i3 := (cint (σ := (tor h).m _) (kd_cont hs)).const_mul (1+t)
  --> i3 : Integrable (fun x => (1 + t) * kd Ψ x) ((tor h).m (Fin N))
  refine (integral_mono_of_nonneg (.of_forall fun x => by unfold kd; positivity) (m_iff h (i3.add (i2.const_mul (1+1/t)))) (.of_forall fun x => ?_)).trans ?_
  --> x : Fin N → Space
  --> ⊢ kd (psi R Ψ) x ≤ (fun x => cut R x ^ 2 * ((fun x => (1 + t) * kd Ψ x) + fun x => (1 + 1 / t) * ∑ i, ‖Ψ x‖ ^ 2 * g i.2 (x i.1) ^ 2) x) x
  · simp only [Pi.add_apply, kd, Fintype.sum_prod_type, Finset.mul_sum, ← Finset.sum_add_distrib]
    --> ⊢ ∑ i, ∑ d, ‖(fderiv ℝ (psi R Ψ) x) (dir i d)‖ ^ 2 ≤ ∑ x_1, ∑ i, cut R x ^ 2 * ((1 + t) * ‖(fderiv ℝ Ψ x) (dir x_1 i)‖ ^ 2 + (1 + 1 / t) * (‖Ψ x‖ ^ 2 * g i (x x_1) ^ 2))
    gcongr with i _ d
    --> i : Fin N;  a✝¹ : i ∈ Finset.univ;  d : Fin 3;  a✝ : d ∈ Finset.univ
    --> ⊢ … ≤ cut R x ^ 2 * ((1 + t) * ‖(fderiv ℝ Ψ x) (dir i d)‖ ^ 2 + (1 + 1 / t) * (‖Ψ x‖ ^ 2 * g d (x i) ^ 2))
    have d1 (j) : HasDerivAt (fun s : ℝ => chi R ((x + s • dir i d) j) / R^3) (chi R (x j) / R^3 * if j = i then g d (x j) else 0) 0 := by
      split_ifs with e
      --> e : j = i
      --> ⊢ HasDerivAt (fun s => chi R ((x + s • dir i d) j) / R ^ 3) (chi R (x j) / R ^ 3 * g d (x j)) 0
      · rw [div_mul_eq_mul_div, g1, e]
        --> ⊢ HasDerivAt (fun s => chi R ((x + s • dir i d) i) / R ^ 3) ((fderiv ℝ (chi R) (x i)) (EuclideanSpace.single d 1) / R ^ 3) 0
        simpa [dir] using HasDerivAt.div_const (((chi_smooth R).differentiable (by simp) (x i)).hasFDerivAt.hasLineDerivAt (EuclideanSpace.single d 1)) (R^3)
      --> e : ¬j = i  ⊢ HasDerivAt (fun s => chi R ((x + s • dir i d) j) / R ^ 3) (chi R (x j) / R ^ 3 * 0) 0
      · simp [dir, e, hasDerivAt_const]
    have d2 : HasDerivAt (fun s : ℝ => cut R (x + s • dir i d)) (cut R x * g d (x i)) 0 := by
      refine (HasDerivAt.fun_finset_prod fun j _ => d1 j).congr_deriv ?_
      --> ⊢ ∑ i_1, (∏ j ∈ Finset.univ.erase i_1, chi R ((x + 0 • dir i d) j) / R ^ 3) • (chi R (x i_1) / R ^ 3 * if i_1 = i then g d (x i_1) else 0) = cut R x * g d (x i)
      simp only [smul_eq_mul, mul_ite, mul_zero, Fintype.sum_ite_eq', ← mul_assoc, zero_smul, add_zero, cut]
      --> ⊢ (∏ x_1 ∈ Finset.univ.erase i, chi R (x x_1) / R ^ 3) * (chi R (x i) / R ^ 3) * g d (x i) = (∏ x_1, chi R (x x_1) / R ^ 3) * g d (x i)
      rw [← Finset.prod_erase_mul _ _ (Finset.mem_univ i)]
    rw [fderiv_line (f := psi R Ψ) (cut_smooth.smul hs) (d2.smul ((hs.differentiable (by simp) x).hasFDerivAt.hasLineDerivAt (dir i d))),
      zero_smul, add_zero, mul_smul, ← smul_add, norm_smul, mul_pow]
    --> ⊢ ‖cut R x‖ ^ 2 * ‖(fderiv ℝ Ψ x) (dir i d) + g d (x i) • Ψ x‖ ^ 2 ≤ …
    grw [sq_add_le _ _ ht]; /-> ⊢ ‖cut R x‖ ^ 2 * (… + (1 + 1 / t) * ‖g d (x i) • Ψ x‖ ^ 2) ≤ cut R x ^ 2 * ((1 + t) * ‖(fderiv ℝ Ψ x) (dir i d)‖ ^ 2 + …) -/ simp [mul_pow, mul_comm]
  --> ⊢ ∫ (a : Fin N → Space), cut R a ^ 2 * ((fun x => (1 + t) * kd Ψ x) + fun x => (1 + 1 / t) * ∑ i, ‖Ψ x‖ ^ 2 * g i.2 (x i.1) ^ 2) a ≤ …
  · rw [← m_int h, integral_add' i3 (i2.const_mul _), integral_const_mul, integral_const_mul, integral_finset_sum _ fun p _ => (m p.1 p.2).1]
    --> ⊢ (1 + t) * ∫ (a : Fin N → Space), kd Ψ a ∂(tor h).m (Fin N) + (1 + 1 / t) * ∑ i, ∫ (a : Fin N → Space), ‖Ψ a‖ ^ 2 * g i.2 (a i.1) ^ 2 ∂(tor h).m (Fin N) ≤ …
    gcongr
    --> ⊢ ∑ i, ∫ (a : Fin N → Space), ‖Ψ a‖ ^ 2 * g i.2 (a i.1) ^ 2 ∂(tor h).m (Fin N) ≤ ↑N * (24 * K ^ 2 / R)
    refine (Finset.sum_le_sum fun p _ => (m p.1 p.2).2.trans_le (g3 _)).trans (le_of_eq ?_)
    --> ⊢ ∑ i, 8 * K ^ 2 / R = ↑N * (24 * K ^ 2 / R)
    simp; /-> ⊢ ↑N * 3 * (8 * K ^ 2 / R) = ↑N * (24 * K ^ 2 / R) -/ ring

def sf (T : Tor) {ι : Type} [Fintype ι] (p : (ι → Space) → ℝ) (q : Z3) : ℝ := ∫ z, p z * ‖T.rho q z‖^2 ∂T.m _

lemma pot_eq (T : Tor) (hT : T.σ ≤ volume) (n : ℕ) {p : (Fin N → Space) → ℝ} (h : T.Dens p) (h0 : ∀ x, 0 ≤ p x) (s : Finset Z3) (z : 0 ∉ s)
    (hs : ∀ q ∉ s, q ≠ 0 → sf T p q = N) : Integrable (fun x => p x * coulomb n x) (T.m _) ∧
    ∫ x, p x * coulomb n x ∂T.m _ = ((N^2 - N) * T.Dq (1/‖·‖) 0 + ∑ q ∈ s, (sf T p q - N) * T.Dq (1/‖·‖) q) / 2 -
      dens * (N * ∫ x, pot (1/‖·‖) (6.448*n) x ∂T.σ) + dens^2/2 * ∫ y in box 0 (6.448*n), pot (1/‖·‖) (6.448*n) y := by
  have hc := h.cont
  --> hc : Continuous p
  have l2 := coul_L2 T.σ hT
  --> l2 : MemLp (fun p => 1 / ‖p.1 - p.2‖) 2 (T.σ.prod T.σ)
  have i1 (i j : Fin N) : Integrable (fun x => p x * (1/‖x i - x j‖)) (T.m _) := by
    by_cases e : i = j
    --> e : i = j
    · simp [e]
    --> e : ¬i = j
    · have a := l2.comp_measurePreserving (Tor.mp_pair e)
      --> a : MemLp ((fun p => 1 / ‖p.1 - p.2‖) ∘ fun x => (x i, x j)) 2 (T.m (Fin N))
      have b : MemLp p 2 (T.m _) := (memLp_two_iff_integrable_sq hc.aestronglyMeasurable).2 cint
      --> b : MemLp p 2 (T.m (Fin N))
      have c := b.integrable_mul a
      --> c : Integrable (p * (fun p => 1 / ‖p.1 - p.2‖) ∘ fun x => (x i, x j)) (T.m (Fin N))
      exact c
  --> i1 : ∀ (i j : Fin N), Integrable (fun x => p x * (1 / ‖x i - x j‖)) (T.m (Fin N))
  have m (i) := marg h h0 i (g := pot (1/‖·‖) (6.448*n))
    ((coul_L2 T.σ (ν := volume.restrict (box 0 (6.448*n))) Measure.restrict_le_self).integrable one_le_two).integral_prod_left
  --> m : ∀ (i : Fin N), Integrable (fun x => p x * pot (fun x => 1 / ‖x‖) (6.448 * ↑n) (x i)) (T.m (Fin N)) ∧ ∫ (x : Fin N → Space), p x * pot (fun x => 1 / ‖x‖) (6.448 * ↑n) (x i) ∂T.m (Fin N) = ∫ (y : Space), pot (fun x => 1 / ‖x‖) (6.448 * ↑n) y ∂T.σ
  have H (i j : Fin N) : HasSum (fun q => (∫ x, p x * cos ⟪vec T.κ q, x i - x j⟫ ∂T.m _ - if i = j then 1 else 0) * T.Dq (1/‖·‖) q)
      (∫ x, p x * (1/‖x i - x j‖) ∂T.m _) := by
    split_ifs with e
    --> e : i = j  ⊢ HasSum (fun q => (… - 1) * T.Dq (fun x => 1 / ‖x‖) q) …
    · simp [e, h.one]
    --> e : ¬i = j  ⊢ HasSum (fun q => (… - 0) * T.Dq (fun x => 1 / ‖x‖) q) …
    · simpa only [sub_zero] using h.pair e (f := (1/‖·‖)) (by fun_prop) (by simp [norm_sub_rev]) l2
  --> H : ∀ (i j : Fin N), HasSum (fun q => (∫ (x : Fin N → Space), p x * cos ⟪(vec T.κ) q, x i - x j⟫ ∂T.m (Fin N) - if i = j then 1 else 0) * T.Dq (fun x => 1 / ‖x‖) q) (∫ (x : Fin N → Space), p x * (1 / ‖x i - x j‖) ∂T.m (Fin N))
  have H := hasSum_sum fun (a : Fin N × Fin N) (_ : a ∈ Finset.univ) => H a.1 a.2
  --> H : HasSum (fun b => ∑ i, (∫ (x : Fin N → Space), p x * cos ⟪(vec T.κ) b, x i.1 - x i.2⟫ ∂T.m (Fin N) - if i.1 = i.2 then 1 else 0) * T.Dq (fun x => 1 / ‖x‖) b) (∑ i, ∫ (x : Fin N → Space), p x * (1 / ‖x i.1 - x i.2‖) ∂T.m (Fin N))
  have e (q) : ∑ a : Fin N × Fin N, (∫ x, p x * cos ⟪vec T.κ q, x a.1 - x a.2⟫ ∂T.m _ - if a.1 = a.2 then 1 else 0) = sf T p q - N := by
    rw [Finset.sum_sub_distrib, ← integral_finset_sum _ fun _ _ => cint, sf]
    --> ⊢ (∫ (a : Fin N → Space), ∑ i, p a * cos ⟪(vec T.κ) q, a i.1 - a i.2⟫ ∂T.m (Fin N) - ∑ x, if x.1 = x.2 then 1 else 0) = ∫ (z : Fin N → Space), p z * ‖T.rho q z‖ ^ 2 ∂T.m (Fin N) - ↑N
    congr 1
    --> ⊢ ∫ (a : Fin N → Space), ∑ i, p a * cos ⟪(vec T.κ) q, a i.1 - a i.2⟫ ∂T.m (Fin N) = ∫ (z : Fin N → Space), p z * ‖T.rho q z‖ ^ 2 ∂T.m (Fin N)
    · congr 1; ext x
      --> x : Fin N → Space  ⊢ ∑ i, p x * cos ⟪(vec T.κ) q, x i.1 - x i.2⟫ = p x * ‖T.rho q x‖ ^ 2
      rw [← Finset.mul_sum, Complex.sq_norm, ← Complex.ofReal_re (Complex.normSq _), ← Complex.mul_conj]
      --> ⊢ p x * ∑ i, cos ⟪(vec T.κ) q, x i.1 - x i.2⟫ = p x * (T.rho q x * (starRingEnd ℂ) (T.rho q x)).re
      simp only [Tor.rho, map_sum, Finset.sum_mul_sum, pw, ← ei_sub, Complex.re_sum, ei_re, Fintype.sum_prod_type, inner_sub_right]
    --> ⊢ (∑ x, if x.1 = x.2 then 1 else 0) = ↑N
    · rw [Fintype.sum_prod_type]; /-> ⊢ (∑ x, ∑ y, if (x, y).1 = (x, y).2 then 1 else 0) = ↑N -/ simp
  --> e : ∀ (q : Z3), ∑ a, (∫ (x : Fin N → Space), p x * cos ⟪(vec T.κ) q, x a.1 - x a.2⟫ ∂T.m (Fin N) - if a.1 = a.2 then 1 else 0) = sf T p q - ↑N
  simp only [← Finset.sum_mul, e] at H
  --> H : HasSum (fun b => (sf T p b - ↑N) * T.Dq (fun x => 1 / ‖x‖) b) …
  have H := H.unique (hasSum_sum_of_ne_finset_zero (s := insert 0 s) fun q hq => by simp at hq; /-> q : Z3;  hq : ¬q = 0 ∧ q ∉ s  ⊢ (sf T p q - ↑N) * T.Dq (fun x => 1 / ‖x‖) q = 0 -/ simp [hs q hq.2 hq.1])
  --> H : ∑ i, … = ∑ b ∈ insert 0 s, (sf T p b - ↑N) * T.Dq (fun x => 1 / ‖x‖) b
  have e (x : Fin N → Space) : p x * coulomb n x = (∑ a : Fin N × Fin N, p x * (1/‖x a.1 - x a.2‖))/2 - dens * ∑ i, p x * pot (1/‖·‖) (6.448*n) (x i) +
      p x * (dens^2/2 * ∫ y in box 0 (6.448*n), pot (1/‖·‖) (6.448*n) y) := by
    rw [coulomb_eq, ← Finset.mul_sum, ← Finset.mul_sum, Fintype.sum_prod_type]; /-> ⊢ p x * ((∑ i, ∑ j, 1 / ‖x i - x j‖) / 2 - dens * ∑ i, … + dens ^ 2 / 2 * …) = (p x * ∑ x_1, ∑ y, 1 / ‖x (x_1, y).1 - x (x_1, y).2‖) / 2 - dens * (p x * ∑ i, pot (fun x => 1 / ‖x‖) (6.448 * ↑n) (x i)) + p x * (dens ^ 2 / 2 * ∫ (y : Space) in box 0 (6.448 * ↑n), pot (fun x => 1 / ‖x‖) (6.448 * ↑n) y) -/ ring
  have j1 := (integrable_finset_sum Finset.univ fun (a : Fin N × Fin N) _ => i1 a.1 a.2).div_const 2
  --> j1 : Integrable (fun x => (∑ i, p x * (1 / ‖x i.1 - x i.2‖)) / 2) (T.m (Fin N))
  have j2 := (integrable_finset_sum Finset.univ fun i _ => (m i).1).const_mul dens
  --> j2 : Integrable (fun x => dens * ∑ i, p x * pot (fun x => 1 / ‖x‖) (6.448 * ↑n) (x i)) (T.m (Fin N))
  simp only [e]
  refine ⟨(j1.sub j2).add cint, ?_⟩
  rw [integral_add (by exact j1.sub j2) cint, integral_sub j1 j2, integral_div, integral_const_mul, integral_mul_const, h.one,
    integral_finset_sum _ fun a _ => i1 a.1 a.2, H, integral_finset_sum _ fun i _ => (m i).1, Finset.sum_insert z,
    show sf T p 0 = N^2 by simp [sf, Tor.rho, integral_mul_const, h.one]]
  simp only [(m _).2, Finset.sum_const, Finset.card_fin, nsmul_eq_mul, one_mul]

lemma claim_hom {up : ℕ} {V : (Fin N → Space) → ℝ} {c : ℝ} (H : ∀ ψ, IsState N up ψ → c ≤ energy V ψ) {ψ : (Fin N → Space) → ℝ}
    (h1 : ContDiff ℝ (⊤ : ℕ∞) ψ) (h2 : HasCompactSupport ψ)
    (h3 : ∀ i j : Fin N, i ≠ j → (i.val < up ↔ j.val < up) → ∀ x, ψ (x ∘ Equiv.swap i j) = -ψ x) : c * ∫ x, ψ x^2 ≤ energy V ψ := …  -- left out, as it's proved elsewhere

lemma cs_sq {f : (Fin N → Space) → ℝ} (h1 : Continuous f) (h2 : HasCompactSupport f) : Integrable (f ·^2) :=
  (h1.memLp_of_hasCompactSupport h2).integrable_sq

lemma claim_cx {up : ℕ} {V : (Fin N → Space) → ℝ} {c : ℝ} (H : ∀ ψ, IsState N up ψ → c ≤ energy V ψ) {ψ : (Fin N → Space) → ℂ}
    (h1 : ContDiff ℝ (⊤ : ℕ∞) ψ) (h2 : HasCompactSupport ψ)
    (h3 : ∀ i j : Fin N, i ≠ j → (i.val < up ↔ j.val < up) → ∀ x, ψ (x ∘ Equiv.swap i j) = -ψ x) (hV : Integrable fun x => ‖ψ x‖^2 * V x) :
    c * ∫ x, ‖ψ x‖^2 ≤ (∫ x, kd ψ x) / 2 + ∫ x, ‖ψ x‖^2 * V x := by
  have hc := h1.continuous
  --> hc : Continuous ψ
  have a (L : ℂ →L[ℝ] ℝ) := claim_hom H (L.contDiff.comp h1) (h2.comp_left L.map_zero) fun i j e f x => by simp [h3 i j e f]
  --> a : ∀ (L : ℂ →L[ℝ] ℝ), c * ∫ (x : Fin N → Space), (⇑L ∘ ψ) x ^ 2 ≤ energy V (⇑L ∘ ψ)
  have d (L : ℂ →L[ℝ] ℝ) (x) := (L.hasFDerivAt.comp x (h1.differentiable (by simp) x).hasFDerivAt).fderiv
  --> d : ∀ (L : ℂ →L[ℝ] ℝ) (x : Fin N → Space), fderiv ℝ (⇑L ∘ ψ) x = L ∘SL fderiv ℝ ψ x
  simp only [energy, kinetic, d, Function.comp_apply, ContinuousLinearMap.comp_apply] at a
  --> a : ∀ (L : ℂ →L[ℝ] ℝ), c * ∫ (x : Fin N → Space), L (ψ x) ^ 2 ≤ (1 / 2 * ∫ (x : Fin N → Space), ∑ x_1, ∑ x_2, L ((fderiv ℝ ψ x) (Pi.single x_1 (EuclideanSpace.single x_2 1))) ^ 2) + ∫ (x : Fin N → Space), V x * L (ψ x) ^ 2
  have n (z : ℂ) : ‖z‖^2 = Complex.reCLM z^2 + Complex.imCLM z^2 := by rw [Complex.sq_norm]; /-> ⊢ Complex.normSq z = Complex.reCLM z ^ 2 + Complex.imCLM z ^ 2 -/ simp [Complex.normSq_apply, sq]
  have i1 (L : ℂ →L[ℝ] ℝ) : Integrable fun x => L (ψ x)^2 := cs_sq (by fun_prop) (h2.comp_left L.map_zero)
  have i2 (L : ℂ →L[ℝ] ℝ) : Integrable fun x => ∑ i, ∑ d, L (fderiv ℝ ψ x (dir i d))^2 := by
    have := h1.continuous_fderiv (by simp)
    --> this : Continuous (fderiv ℝ ψ)
    exact integrable_finset_sum _ fun i _ => integrable_finset_sum _ fun d _ => cs_sq (by fun_prop) ((h2.fderiv_apply ℝ _).comp_left L.map_zero)
  have i3 (L : ℂ →L[ℝ] ℝ) (hL : ‖L‖ = 1) : Integrable fun x => L (ψ x)^2 * V x := by
    refine (hV.bdd_mul (f := fun x => (L (ψ x)/‖ψ x‖)^2) (c := 1) (Measurable.aestronglyMeasurable (by fun_prop)) (.of_forall fun x => ?_)).congr (.of_forall fun x => ?_)
    --> x : Fin N → Space  ⊢ ‖(L (ψ x) / ‖ψ x‖) ^ 2‖ ≤ 1
    · grw [norm_pow, norm_div, L.le_opNorm, hL, one_mul, norm_norm, div_self_le_one, one_pow]
    --> x : Fin N → Space
    --> ⊢ (fun x => (L (ψ x) / ‖ψ x‖) ^ 2 * (‖ψ x‖ ^ 2 * V x)) x = (fun x => L (ψ x) ^ 2 * V x) x
    · by_cases e : ψ x = 0
      --> e : ψ x = 0
      · simp [e]
      --> e : ¬ψ x = 0
      · have := norm_pos_iff.2 e; dsimp only; /-> this : 0 < ‖ψ x‖  ⊢ (L (ψ x) / ‖ψ x‖) ^ 2 * (‖ψ x‖ ^ 2 * V x) = L (ψ x) ^ 2 * V x -/ field_simp
  simp only [kd, n, Finset.sum_add_distrib, add_mul]
  --> ⊢ c * ∫ (x : Fin N → Space), Complex.reCLM (ψ x) ^ 2 + Complex.imCLM (ψ x) ^ 2 ≤ (∫ (x : Fin N → Space), ∑ x_1, ∑ x_2, Complex.reCLM ((fderiv ℝ ψ x) (dir x_1 x_2)) ^ 2 + ∑ x_1, ∑ x_2, Complex.imCLM ((fderiv ℝ ψ x) (dir x_1 x_2)) ^ 2) / 2 + ∫ (x : Fin N → Space), Complex.reCLM (ψ x) ^ 2 * V x + Complex.imCLM (ψ x) ^ 2 * V x
  rw [integral_add (i1 _) (i1 _), integral_add (i2 _) (i2 _), integral_add (i3 _ Complex.reCLM_norm) (i3 _ Complex.imCLM_norm)]
  --> ⊢ c * ((∫ (a : Fin N → Space), Complex.reCLM (ψ a) ^ 2) + ∫ (a : Fin N → Space), Complex.imCLM (ψ a) ^ 2) ≤ ((∫ (a : Fin N → Space), ∑ i, ∑ d, Complex.reCLM ((fderiv ℝ ψ a) (dir i d)) ^ 2) + ∫ (a : Fin N → Space), ∑ i, ∑ d, Complex.imCLM ((fderiv ℝ ψ a) (dir i d)) ^ 2) / 2 + ((∫ (a : Fin N → Space), Complex.reCLM (ψ a) ^ 2 * V a) + ∫ (a : Fin N → Space), Complex.imCLM (ψ a) ^ 2 * V a)
  simp only [dir, mul_comm _ (V _)]
  --> ⊢ … ≤ ((∫ (a : Fin N → Space), ∑ i, ∑ d, Complex.reCLM ((fderiv ℝ ψ a) (Pi.single i (EuclideanSpace.single d 1))) ^ 2) + ∫ (a : Fin N → Space), ∑ i, ∑ d, Complex.imCLM ((fderiv ℝ ψ a) (Pi.single i (EuclideanSpace.single d 1))) ^ 2) / 2 + ((∫ (a : Fin N → Space), V a * Complex.reCLM (ψ a) ^ 2) + ∫ (a : Fin N → Space), V a * Complex.imCLM (ψ a) ^ 2)
  linarith [a Complex.reCLM, a Complex.imCLM]

/-- A periodic trial state with energy at most `b` per particle. -/
structure Trial (T : Tor) {ι : Type} [Fintype ι] [DecidableEq ι] (sp : ι → Prop) (N : ℕ) (L C b : ℝ) (Ψ : (ι → Space) → ℂ) (s : Finset Z3) : Prop where
  smooth : ContDiff ℝ (⊤ : ℕ∞) Ψ
  anti : ∀ i j, i ≠ j → (sp i ↔ sp j) → ∀ x, Ψ (x ∘ Equiv.swap i j) = -Ψ x
  dens : T.Dens (‖Ψ ·‖^2)
  near : ∀ q ∈ s, (q ≠ 0 ∧ nr T.κ q ≤ 14) ∧ sf T (‖Ψ ·‖^2) q ≤ C * N
  far : ∀ q ∉ s, q ≠ 0 → sf T (‖Ψ ·‖^2) q = N
  kin : ∫ x, kd Ψ x ∂T.m _ ≤ C * N
  en : ∫ x, kd Ψ x ∂T.m _ + ∑ q ∈ s, 4*π/nr T.κ q^2/L^3 * (sf T (‖Ψ ·‖^2) q - N) ≤ 2 * N * b

lemma Trial.equiv {T : Tor} {ι ι' : Type} [Fintype ι] [DecidableEq ι] [Fintype ι'] [DecidableEq ι'] {sp : ι → Prop} {sp' : ι' → Prop} {L C b Ψ s}
    (h : Trial T sp N L C b Ψ s) (e : ι ≃ ι') (he : ∀ i, sp' (e i) ↔ sp i) : Trial T sp' N L C b (fun x => Ψ (x ∘ e)) s := by
  have sm : ContDiff ℝ (⊤ : ℕ∞) fun x : ι' → Space => Ψ (x ∘ e) := h.smooth.comp (by simp only [Function.comp_def]; /-> ⊢ ContDiff ℝ ↑⊤ fun x x_1 => x (e x_1) -/ fun_prop)
  have e1 (q) : sf T (fun x => ‖Ψ (x ∘ e)‖^2) q = sf T (‖Ψ ·‖^2) q := by
    rw [sf, sf, ← T.mp_equiv e]; congr 1; ext x; rw [Tor.rho, ← e.sum_comp]; /-> x : ι' → Space  ⊢ ‖Ψ (x ∘ ⇑e)‖ ^ 2 * ‖∑ i, pw T.κ q (x (e i))‖ ^ 2 = ‖Ψ (x ∘ ⇑e)‖ ^ 2 * ‖T.rho q (x ∘ ⇑e)‖ ^ 2 -/ rfl
  have e2 : ∫ x, kd (fun x => Ψ (x ∘ e)) x ∂T.m _ = ∫ x, kd Ψ x ∂T.m _ := by
    rw [← T.mp_equiv e]; congr 1; ext x; rw [kd, ← e.sum_comp]
    --> x : ι' → Space  ⊢ ∑ i, ∑ d, ‖(fderiv ℝ (fun x => Ψ (x ∘ ⇑e)) x) (dir (e i) d)‖ ^ 2 = kd Ψ (x ∘ ⇑e)
    refine Finset.sum_congr rfl fun i _ => Finset.sum_congr rfl fun d _ => congrArg (‖·‖^2) (fderiv_line sm ?_)
    --> i : ι;  x✝¹ : i ∈ Finset.univ;  d : Fin 3;  x✝ : d ∈ Finset.univ
    --> ⊢ HasDerivAt (fun t => Ψ ((x + t • dir (e i) d) ∘ ⇑e)) ((fderiv ℝ Ψ (x ∘ ⇑e)) (dir i d)) 0
    refine HasDerivAt.congr_of_eventuallyEq ((h.smooth.differentiable (by simp) _).hasFDerivAt.hasLineDerivAt _) (.of_forall fun t => congrArg Ψ ?_)
    --> t : ℝ  ⊢ (x + t • dir (e i) d) ∘ ⇑e = x ∘ ⇑e + t • dir i d
    funext j; /-> j : ι  ⊢ ((x + t • dir (e i) d) ∘ ⇑e) j = (x ∘ ⇑e + t • dir i d) j -/ simp [dir, Pi.single_apply]
  --> e2 : ∫ (x : ι' → Space), kd (fun x => Ψ (x ∘ ⇑e)) x ∂T.m ι' = ∫ (x : ι → Space), kd Ψ x ∂T.m ι
  refine ⟨sm, e.forall_congr_right.1 fun i => e.forall_congr_right.1 fun j a b x => ?_,
    ⟨sm.continuous.norm.pow 2, fun x y k => h.dens.per _ _ fun _ => k _, fun x t => h.dens.inv _ t, (T.mp_equiv e _).trans h.dens.one⟩,
    by simpa only [e1] using h.near, by simpa only [e1] using h.far, e2 ▸ h.kin, by simpa only [e1, e2] using h.en⟩
  --> h : Trial T sp N L C b✝ Ψ s;  i j : ι;  a : e i ≠ e j;  b : sp' (e i) ↔ sp' (e j);  x : ι' → Space
  --> ⊢ Ψ ((x ∘ ⇑(Equiv.swap (e i) (e j))) ∘ ⇑e) = -Ψ (x ∘ ⇑e)
  rw [← h.anti i j (by simpa using a) (by simpa [he] using b)]
  --> ⊢ Ψ ((x ∘ ⇑(Equiv.swap (e i) (e j))) ∘ ⇑e) = Ψ ((x ∘ ⇑e) ∘ ⇑(Equiv.swap i j))
  congr 1; funext k; /-> k : ι  ⊢ ((x ∘ ⇑(Equiv.swap (e i) (e j))) ∘ ⇑e) k = ((x ∘ ⇑e) ∘ ⇑(Equiv.swap i j)) k -/ simp [e.injective.swap_apply]

theorem not_claim {C b c : ℝ} (hC : 1 ≤ C) (hb : b < c) (H : ∀ᶠ n : ℕ in atTop, ∀ T : Tor, T.κ = 2*π/(6.448*n) →
    ∃ Ψ s, Trial T (fun i : Fin (n^3) => i.val < n^3/2) (n^3) (6.448*n) C b Ψ s) : ¬Claim c := by
  intro cl
  --> cl : Claim c  ⊢ False
  obtain ⟨K, hK⟩ := kin_cut
  --> K : ℝ
  --> hK : ∀ (R : ℝ) (h : 1 ≤ R) (N : ℕ) (Ψ : (Fin N → Space) → ℂ), ContDiff ℝ (↑⊤) Ψ → ((tor h).Dens fun x => ‖Ψ x‖ ^ 2) → ∀ t > 0, ∫ (x : Fin N → Space), kd (psi R Ψ) x ≤ (1 + t) * ∫ (x : Fin N → Space), kd Ψ x ∂(tor h).m (Fin N) + (1 + 1 / t) * (↑N * (K / R))
  obtain ⟨ε, hε, e⟩ : ∃ ε > 0, C * ε = (c-b)/2 := ⟨(c-b)/2/C, by have := sub_pos.2 hb; positivity, by field_simp⟩
  have gen {P : ℝ → Prop} (h : ∀ᶠ R in atTop, P R) : ∀ᶠ n : ℕ in atTop, ∃ R, P R ∧ R = √(6.448*(n:ℝ)) :=
    ((tendsto_sqrt_atTop.comp side_top).eventually h).mono fun _ h => ⟨_, h, rfl⟩
  have ev := gen (((Dq_sum 14 (by norm_num) hε).and (eventually_ge_atTop 1)).and
    (((tendsto_const_nhds (x := (1+1/ε)*K + dens*(128/√π + 8*π))).div_atTop tendsto_id).eventually (gt_mem_nhds (sub_pos.2 hb))))
  --> ev : ∀ᶠ (n : ℕ) in atTop, ∃ R, (((∀ (h : 1 ≤ R) (s : Finset Z3), (∀ q ∈ s, q ≠ 0 ∧ nr (2 * π / R ^ 2) q ≤ 14) → ∑ q ∈ s, |(tor h).Dq (fun x => 1 / ‖x‖) q - 4 * π / nr (2 * π / R ^ 2) q ^ 2 / (R ^ 2) ^ 3| ≤ ε) ∧ 1 ≤ R) ∧ ((1 + 1 / ε) * K + dens * (128 / √π + 8 * π)) / id R < c - b) ∧ R = √(6.448 * ↑n)
  obtain ⟨n, ⟨cl, H⟩, R, ⟨⟨hD, h⟩, hR⟩, e0⟩ := ((cl.and H).and ev).exists
  --> n : ℕ
  --> cl : ∀ (ψ : (Fin (n ^ 3) → Space) → ℝ), IsState (n ^ 3) (n ^ 3 / 2) ψ → ↑n ^ 3 * c ≤ energy (coulomb n) ψ
  --> H : ∀ (T : Tor), T.κ = 2 * π / (6.448 * ↑n) → ∃ Ψ s, Trial T (fun i => ↑i < n ^ 3 / 2) (n ^ 3) (6.448 * ↑n) C b Ψ s
  --> R : ℝ;  e0 : R = √(6.448 * ↑n);  hR : ((1 + 1 / ε) * K + dens * (128 / √π + 8 * π)) / id R < c - b
  --> hD : ∀ (h : 1 ≤ R) (s : Finset Z3), (∀ q ∈ s, q ≠ 0 ∧ nr (2 * π / R ^ 2) q ≤ 14) → ∑ q ∈ s, |(tor h).Dq (fun x => 1 / ‖x‖) q - 4 * π / nr (2 * π / R ^ 2) q ^ 2 / (R ^ 2) ^ 3| ≤ ε
  --> h : 1 ≤ R
  have eR := sq_sqrt (show 0 ≤ 6.448*(n:ℝ) by positivity)
  --> eR : √(6.448 * ↑n) ^ 2 = 6.448 * ↑n
  simp only [Function.comp, id] at e0 hR
  --> hR : ((1 + 1 / ε) * K + dens * (128 / √π + 8 * π)) / R < c - b
  rw [← e0] at eR; clear e0 ev
  --> eR : R ^ 2 = 6.448 * ↑n
  obtain ⟨Ψ, s, t⟩ := H (tor h) (by rw [← eR]; /-> ⊢ (tor h).κ = 2 * π / R ^ 2 -/ rfl)
  --> Ψ : (Fin (n ^ 3) → Space) → ℂ;  s : Finset Z3
  --> t : Trial (tor h) (fun i => ↑i < n ^ 3 / 2) (n ^ 3) (6.448 * ↑n) C b Ψ s
  obtain ⟨p1, p2⟩ := pot_eq (tor h) (sig_vol h) n t.dens (fun _ => sq_nonneg _) s (fun z => (t.near _ z).1.1 rfl) t.far
  --> p1 : Integrable (fun x => ‖Ψ x‖ ^ 2 * coulomb n x) ((tor h).m (Fin (n ^ 3)))
  --> p2 : ∫ (x : Fin (n ^ 3) → Space), ‖Ψ x‖ ^ 2 * coulomb n x ∂(tor h).m (Fin (n ^ 3)) = ((↑(n ^ 3) ^ 2 - ↑(n ^ 3)) * (tor h).Dq (fun x => 1 / ‖x‖) 0 + ∑ q ∈ s, (sf (tor h) (fun x => ‖Ψ x‖ ^ 2) q - ↑(n ^ 3)) * (tor h).Dq (fun x => 1 / ‖x‖) q) / 2 - dens * (↑(n ^ 3) * ∫ (x : Space), pot (fun x => 1 / ‖x‖) (6.448 * ↑n) x ∂(tor h).σ) + dens ^ 2 / 2 * ∫ (y : Space) in box 0 (6.448 * ↑n), pot (fun x => 1 / ‖x‖) (6.448 * ↑n) y
  have np (x) : ‖psi R Ψ x‖^2 = cut R x^2 * ‖Ψ x‖^2 := by simp [psi, mul_pow]
  have main := claim_cx cl (ψ := psi R Ψ) (cut_smooth.smul t.smooth) (psi_cs h _)
    (fun i j a b x => by simp only [psi, t.anti i j a b, smul_neg, cut]; rw [← Equiv.prod_comp (Equiv.swap i j)]; simp)
    (by simpa only [np, mul_assoc] using m_iff h p1)
  --> main : ↑n ^ 3 * c * ∫ (x : Fin (n ^ 3) → Space), ‖psi R Ψ x‖ ^ 2 ≤ (∫ (x : Fin (n ^ 3) → Space), kd (psi R Ψ) x) / 2 + ∫ (x : Fin (n ^ 3) → Space), ‖psi R Ψ x‖ ^ 2 * coulomb n x
  simp only [np, mul_assoc, ← m_int h] at main
  --> main : ↑n ^ 3 * (c * ∫ (x : Fin (n ^ 3) → Space), ‖Ψ x‖ ^ 2 ∂(tor h).m (Fin (n ^ 3))) ≤ … + ∫ (x : Fin (n ^ 3) → Space), ‖Ψ x‖ ^ 2 * coulomb n x ∂(tor h).m (Fin (n ^ 3))
  rw [t.dens.one, p2, ← eR] at main
  --> main : ↑n ^ 3 * (c * 1) ≤ … + (((↑(n ^ 3) ^ 2 - ↑(n ^ 3)) * (tor h).Dq (fun x => 1 / ‖x‖) 0 + ∑ q ∈ s, (sf (tor h) (fun x => ‖Ψ x‖ ^ 2) q - ↑(n ^ 3)) * (tor h).Dq (fun x => 1 / ‖x‖) q) / 2 - dens * (↑(n ^ 3) * ∫ (x : Space), pot (fun x => 1 / ‖x‖) (R ^ 2) x ∂(tor h).σ) + dens ^ 2 / 2 * ∫ (y : Space) in box 0 (R ^ 2), pot (fun x => 1 / ‖x‖) (R ^ 2) y)
  have k := hK R h _ Ψ t.smooth t.dens ε hε
  --> k : ∫ (x : Fin (n ^ 3) → Space), kd (psi R Ψ) x ≤ (1 + ε) * ∫ (x : Fin (n ^ 3) → Space), kd Ψ x ∂(tor h).m (Fin (n ^ 3)) + (1 + 1 / ε) * (↑(n ^ 3) * (K / R))
  have en := t.en
  --> en : ∫ (x : Fin (n ^ 3) → Space), kd Ψ x ∂(tor h).m (Fin (n ^ 3)) + ∑ q ∈ s, 4 * π / nr (tor h).κ q ^ 2 / (6.448 * ↑n) ^ 3 * (sf (tor h) (fun x => ‖Ψ x‖ ^ 2) q - ↑(n ^ 3)) ≤ 2 * ↑(n ^ 3) * b
  have k2 := t.kin
  --> k2 : ∫ (x : Fin (n ^ 3) → Space), kd Ψ x ∂(tor h).m (Fin (n ^ 3)) ≤ C * ↑(n ^ 3)
  have eN : ((n^3 : ℕ) : ℝ) = dens * R^6 := by rw [Nat.cast_pow, ← dens_side, ← eR]; /-> ⊢ dens * (R ^ 2) ^ 3 = dens * R ^ 6 -/ ring
  have d : ∑ q ∈ s, (sf (tor h) (‖Ψ ·‖^2) q - (n^3 : ℕ)) * (tor h).Dq (1/‖·‖) q ≤
      ∑ q ∈ s, 4*π/nr (tor h).κ q^2/(6.448*n)^3 * (sf (tor h) (‖Ψ ·‖^2) q - (n^3 : ℕ)) + C * (n^3 : ℕ) * ε := by
    grw [← hD h s fun q hq => (t.near q hq).1]
    --> ⊢ … ≤ … + C * ↑(n ^ 3) * ∑ q ∈ s, |(tor h).Dq (fun x => 1 / ‖x‖) q - 4 * π / nr (2 * π / R ^ 2) q ^ 2 / (R ^ 2) ^ 3|
    rw [Finset.mul_sum, ← Finset.sum_add_distrib, ← eR]
    --> ⊢ … ≤ ∑ x ∈ s, (4 * π / nr (tor h).κ x ^ 2 / (R ^ 2) ^ 3 * (sf (tor h) (fun x => ‖Ψ x‖ ^ 2) x - ↑(n ^ 3)) + C * ↑(n ^ 3) * |(tor h).Dq (fun x => 1 / ‖x‖) x - 4 * π / nr (2 * π / R ^ 2) x ^ 2 / (R ^ 2) ^ 3|)
    refine Finset.sum_le_sum fun q hq => ?_
    --> q : Z3;  hq : q ∈ s
    --> ⊢ … ≤ 4 * π / nr (tor h).κ q ^ 2 / (R ^ 2) ^ 3 * (sf (tor h) (fun x => ‖Ψ x‖ ^ 2) q - ↑(n ^ 3)) + C * ↑(n ^ 3) * |(tor h).Dq (fun x => 1 / ‖x‖) q - 4 * π / nr (2 * π / R ^ 2) q ^ 2 / (R ^ 2) ^ 3|
    grw [← abs_sub_le_of_nonneg_of_le (by unfold sf; positivity) (t.near q hq).2 (Nat.cast_nonneg (n^3)) (le_mul_of_one_le_left (by positivity) hC),
      ← abs_mul, ← le_abs_self]
    --> ⊢ … ≤ … + (sf (tor h) (fun x => ‖Ψ x‖ ^ 2) q - ↑(n ^ 3)) * ((tor h).Dq (fun x => 1 / ‖x‖) q - …)
    simp only [tor]; linarith
  have d0 : (tor h).Dq (1/‖·‖) 0 = ∫ p, 1/‖p.1-p.2‖ ∂(sig R).prod (sig R) := by simp [Tor.Dq, tor]
  have ha := hartree h
  --> ha : R ^ 12 * ∫ (p : Space × Space), 1 / ‖p.1 - p.2‖ ∂(sig R).prod (sig R) - 2 * R ^ 6 * ∫ (x : Space), pot (fun x => 1 / ‖x‖) (R ^ 2) x ∂sig R + ∫ (x : Space) in box 0 (R ^ 2), pot (fun x => 1 / ‖x‖) (R ^ 2) x ≤ (128 / √π + 8 * π) * R ^ 5
  have dp := dens_pos
  --> dp : 0 < dens
  have d1 : 0 ≤ ∫ p, 1/‖p.1-p.2‖ ∂(sig R).prod (sig R) := by positivity
  rw [d0, ← Nat.cast_pow, show (tor h).σ = sig R from rfl] at main
  --> main : ↑(n ^ 3) * (c * 1) ≤ … + (((↑(n ^ 3) ^ 2 - ↑(n ^ 3)) * ∫ (p : Space × Space), 1 / ‖p.1 - p.2‖ ∂(sig R).prod (sig R) + …) / 2 - dens * (↑(n ^ 3) * ∫ (x : Space), pot (fun x => 1 / ‖x‖) (R ^ 2) x ∂sig R) + …)
  rw [show R^5 = R^6/R by field_simp] at ha
  --> ha : … ≤ (128 / √π + 8 * π) * (R ^ 6 / R)
  rw [eN] at main k en k2 d
  --> main : dens * R ^ 6 * (c * 1) ≤ … + ((((dens * R ^ 6) ^ 2 - dens * R ^ 6) * … + ∑ q ∈ s, (sf (tor h) (fun x => ‖Ψ x‖ ^ 2) q - dens * R ^ 6) * (tor h).Dq (fun x => 1 / ‖x‖) q) / 2 - dens * (dens * R ^ 6 * …) + …)
  --> k : … ≤ … + (1 + 1 / ε) * (dens * R ^ 6 * (K / R))
  --> en : … + ∑ q ∈ s, … * (sf (tor h) (fun x => ‖Ψ x‖ ^ 2) q - dens * R ^ 6) ≤ 2 * (dens * R ^ 6) * b
  --> k2 : ∫ (x : Fin (n ^ 3) → Space), kd Ψ x ∂(tor h).m (Fin (n ^ 3)) ≤ C * (dens * R ^ 6)
  --> d : ∑ q ∈ s, (sf (tor h) (fun x => ‖Ψ x‖ ^ 2) q - dens * R ^ 6) * (tor h).Dq (fun x => 1 / ‖x‖) q ≤ ∑ q ∈ s, … * (sf (tor h) (fun x => ‖Ψ x‖ ^ 2) q - dens * R ^ 6) + C * (dens * R ^ 6) * ε
  refine lt_irrefl (0:ℝ) ?_
  --> ⊢ 0 < 0
  linear_combination 2*main + k + en + ε*k2 + d + dens^2*ha + dens*R^6*(d1 + hR + 2*e)
end Cut
end

-- Count
noncomputable section
open MeasureTheory Set Real Numerics
open scoped ENNReal RealInnerProductSpace

def rnd (h : ℝ) (x : Space) : Z3 := fun i => round (x i / h)
lemma rnd_near {h : ℝ} (h0 : 0 < h) (x) : ‖x - vec h (rnd h x)‖ ≤ 0.87 * h := by
  have (i : Fin 3) : (x i - h * rnd h x i)^2 ≤ (h * (1/2))^2 := by
    rw [show x i - h * rnd h x i = h * (x i / h - round (x i / h)) by rw [rnd]; field_simp, ← sq_abs, abs_mul, abs_of_pos h0]
    --> ⊢ (h * |x.ofLp i / h - ↑(round (x.ofLp i / h))|) ^ 2 ≤ (h * (1 / 2)) ^ 2
    gcongr; /-> ⊢ |x.ofLp i / h - ↑(round (x.ofLp i / h))| ≤ 1 / 2 -/ exact abs_sub_round _
  refine le_of_sq_le_sq ?_ (by positivity)
  --> ⊢ ‖x - (vec h) (rnd h x)‖ ^ 2 ≤ (0.87 * h) ^ 2
  rw [norm3]; simp only [PiLp.sub_apply, vec_apply]; /-> ⊢ (x.ofLp 0 - h * ↑(rnd h x 0)) ^ 2 + (x.ofLp 1 - h * ↑(rnd h x 1)) ^ 2 + (x.ofLp 2 - h * ↑(rnd h x 2)) ^ 2 ≤ (0.87 * h) ^ 2 -/ linarith [this 0, this 1, this 2, sq_nonneg h]
lemma rnd_vol {h : ℝ} (h0 : 0 < h) (s : Finset Z3) : volume (rnd h ⁻¹' s) = .ofReal (s.card * h^3) := by
  have e (k : Z3) : rnd h ⁻¹' {k} = WithLp.ofLp ⁻¹' univ.pi fun i => Ico ((k i - 1/2) * h) ((k i + 1/2) * h) := by
    ext x; /-> x : Space  ⊢ x ∈ rnd h ⁻¹' {k} ↔ x ∈ WithLp.ofLp ⁻¹' univ.pi fun i => Ico ((↑(k i) - 1 / 2) * h) ((↑(k i) + 1 / 2) * h) -/ simp only [mem_preimage, mem_singleton_iff, funext_iff, rnd, round_eq_iff, mem_univ_pi, mem_Ico, le_div_iff₀ h0, div_lt_iff₀ h0]
  have mp := PiLp.volume_preserving_ofLp (Fin 3)
  --> mp : MeasurePreserving WithLp.ofLp volume volume
  rw [← sum_measure_preimage_singleton _ fun k _ => e k ▸ mp.measurable (.univ_pi fun _ => measurableSet_Ico), ← nsmul_eq_mul, ENNReal.ofReal_nsmul, ← Finset.sum_const]
  --> ⊢ ∑ b ∈ s, volume (rnd h ⁻¹' {b}) = ∑ _x ∈ s, ENNReal.ofReal (h ^ 3)
  congr! 1 with k
  --> k : Z3;  a✝ : k ∈ s  ⊢ volume (rnd h ⁻¹' {k}) = ENNReal.ofReal (h ^ 3)
  rw [e, mp.measure_preimage (MeasurableSet.univ_pi fun _ => measurableSet_Ico).nullMeasurableSet, volume_pi_Ico, ENNReal.ofReal_pow h0.le]
  --> ⊢ ∏ i, ENNReal.ofReal ((↑(k i) + 1 / 2) * h - (↑(k i) - 1 / 2) * h) = ENNReal.ofReal h ^ 3
  norm_num [← sub_mul]
lemma cnt_le {h v : ℝ} (h0 : 0 < h) {s : Finset Z3} {B : Set Space} (hv : volume B ≤ .ofReal v) (v0 : 0 ≤ v)
    (H : ∀ k ∈ s, ∀ x, ‖x - vec h k‖ ≤ 0.87 * h → x ∈ B) : s.card * h^3 ≤ v := by
  rw [← ENNReal.ofReal_le_ofReal_iff v0, ← rnd_vol h0]
  --> ⊢ volume (rnd h ⁻¹' ↑s) ≤ ENNReal.ofReal v
  refine le_trans (measure_mono ?_) hv
  --> ⊢ rnd h ⁻¹' ↑s ⊆ B
  intro y hy; /-> y : Space;  hy : y ∈ rnd h ⁻¹' ↑s  ⊢ y ∈ B -/ exact H (rnd h y) hy y (rnd_near h0 y)
lemma cnt_ge {h v : ℝ} (h0 : 0 < h) {s : Finset Z3} {B : Set Space} (hv : .ofReal v ≤ volume B)
    (H : ∀ x ∈ B, ∀ k, ‖x - vec h k‖ ≤ 0.87 * h → k ∈ s) : v ≤ s.card * h^3 := by
  rw [← ENNReal.ofReal_le_ofReal_iff (by positivity), ← rnd_vol h0]
  --> ⊢ ENNReal.ofReal v ≤ volume (rnd h ⁻¹' ↑s)
  exact hv.trans (measure_mono fun x hx => H x hx _ (rnd_near h0 x))
lemma cnt_cmp {h g : ℝ} (h0 : 0 < h) (g0 : 0 < g) {s t : Finset Z3} (R : Space ≃ₗᵢ[ℝ] Space)
    (H : ∀ k ∈ s, ∀ l, ‖R (vec h k) - vec g l‖ ≤ 0.87 * h + 0.87 * g → l ∈ t) : s.card * h^3 ≤ t.card * g^3 :=
  cnt_le h0 ((R.measurePreserving.measure_preimage_le _).trans (rnd_vol g0 t).le) (by positivity) fun k hk x hx =>
    H k hk _ ((norm_sub_le_norm_sub_add_norm_sub _ (R x) _).trans (add_le_add (by rwa [← map_sub, R.norm_map, norm_sub_rev]) (rnd_near g0 _)))
lemma near {x y : Space} {e : ℝ} (h : ‖x - y‖ ≤ e) (o : Space) : ‖x - o‖ ≤ ‖y - o‖ + e ∧ ‖y - o‖ ≤ ‖x - o‖ + e := by
  constructor <;> linarith [norm_sub_le_norm_sub_add_norm_sub x y o, norm_sub_le_norm_sub_add_norm_sub y x o, norm_sub_rev x y]

/-- A very fine lattice, with `m²` points in the unit ball. -/
structure Sm (η m : ℝ) : Prop where
  pos : 0 < η
  le : η ≤ 1e-80
  m0 : 0 < m
  eq : 4*π/3 = m^2 * η^3
variable {η m : ℝ}
lemma Sm.up (h : Sm η m) {c v : ℝ} (H : c * η^3 ≤ 4*π/3 * v) : c ≤ v * m^2 :=
  le_of_mul_le_mul_right (by rw [h.eq] at H; linarith) (pow_pos h.pos 3)
lemma Sm.dn (h : Sm η m) {c v : ℝ} (H : 4*π/3 * v ≤ c * η^3) : v * m^2 ≤ c :=
  le_of_mul_le_mul_right (by rw [h.eq] at H; linarith) (pow_pos h.pos 3)
lemma cube_lip {a b e : ℝ} (a0 : 0 ≤ a) (b0 : 0 ≤ b) (e0 : 0 ≤ e) (hb : b ≤ 31) (h : b ≤ a + e) : b^3 ≤ a^3 + 3000*e := by
  rcases le_total b a with c | c
  --> c : b ≤ a
  · linarith [pow_le_pow_left₀ b0 c 3]
  --> c : a ≤ b
  · linarith [show (b-a)*(a^2+a*b+b^2) ≤ e*(31^2+31*31+31^2) by gcongr <;> linarith]
lemma Sm.ball_le (h : Sm η m) {r : ℝ} (r0 : 0 ≤ r) (r1 : r ≤ 30) (o : Space) {s : Finset Z3} (H : ∀ k ∈ s, ‖vec η k - o‖ ≤ r) :
    s.card ≤ (r^3 + 1e-30) * m^2 := by
  grw [h.up (cnt_le h.pos (s := s) (vol_ball o (s := r+1e-40) (by positivity)).le (by positivity) fun k hk x hx =>
    mem_closedBall_iff_norm.2 (by linarith [H k hk, (near hx o).1, h.le])), cube_lip r0 (by positivity) (by norm_num) (by linarith) le_rfl]
  --> ⊢ (r ^ 3 + 3000 * 1e-40) * m ^ 2 ≤ (r ^ 3 + 1e-30) * m ^ 2
  gcongr; /-> ⊢ 3000 * 1e-40 ≤ 1e-30 -/ norm_num
lemma Sm.ball_ge (h : Sm η m) {r : ℝ} (r0 : 0 ≤ r) (r1 : r ≤ 30) {s : Finset Z3} (H : ∀ k, nr η k < r → k ∈ s) :
    (r^3 - 1e-30) * m^2 ≤ s.card := by
  rcases le_total r 1e-40 with c | c
  --> c : r ≤ 1e-40
  · exact (mul_nonpos_of_nonpos_of_nonneg (by grw [c]; norm_num) (sq_nonneg m)).trans (by positivity)
  --> c : 1e-40 ≤ r
  grw [← h.dn (cnt_ge h.pos (s := s) (vol_ball 0 (sub_nonneg.2 c)).ge fun x hx k hk =>
    H k (by rw [nr, ← sub_zero (vec η k)]; /-> x : Space;  hx : x ∈ Metric.closedBall 0 (r - 1e-40);  k : Z3;  hk : ‖x - (vec η) k‖ ≤ 0.87 * η  ⊢ ‖(vec η) k - 0‖ < r -/ linarith [mem_closedBall_iff_norm.1 hx, (near hk 0).2, h.le]))]
  --> ⊢ (r ^ 3 - 1e-30) * m ^ 2 ≤ (r - 1e-40) ^ 3 * m ^ 2
  gcongr ?_ * _; /-> ⊢ r ^ 3 - 1e-30 ≤ (r - 1e-40) ^ 3 -/ linarith [cube_lip (sub_nonneg.2 c) r0 (e := 1e-40) (by norm_num) (by linarith) (by linarith)]

def Bin (a b x : ℝ) : Prop := 0 ≤ a ∧ a ≤ x ∧ x ≤ b
def Mu (a b : ℝ) (x v : Space) : Prop := ∃ μ, -1 ≤ a ∧ a ≤ μ ∧ μ ≤ b ∧ b ≤ 1 ∧ ⟪x, v⟫ = ‖x‖ * ‖v‖ * μ
def Ang (j : ℕ) (x v : Space) : Prop := j < 160 ∧ ∃ θ, j*π/160 ≤ θ ∧ θ ≤ (j+1:ℕ)*π/160 ∧ ⟪x, v⟫ = ‖x‖ * ‖v‖ * cos θ
lemma ang_le {j : ℕ} (h : j < 160) : (j+1:ℕ)*π/160 ≤ π := by grw [Nat.add_one_le_iff.2 h]; /-> ⊢ ↑160 * π / 160 ≤ π -/ simp
lemma Ang.mu {j x v} : Ang j x v → Mu (cosT (j+1)) (cosT j) x v := fun ⟨h, θ, a, b, e⟩ =>
  ⟨cos θ, neg_one_le_cos _, cos_le_cos_of_nonneg_of_le_pi (le_trans (by positivity) a) (ang_le h) b,
    cos_le_cos_of_nonneg_of_le_pi (by positivity) (b.trans (ang_le h)) a, cos_le_one _, e⟩
lemma Mu.neg {a b x v} : Mu a b x v → Mu (-b) (-a) (-x) v := fun ⟨μ, _, _, _, _, e⟩ =>
  ⟨-μ, by linarith, by linarith, by linarith, by linarith, by simp [e]⟩
lemma Mu.symm {a b x v} (h : Mu a b x v) : Mu a b v x := by rwa [Mu, real_inner_comm, mul_comm]
lemma Mu.half {a b x v} : Mu a b x v → Mu a b x ((1/2:ℝ) • v) := fun ⟨μ, a, b, c, d, e⟩ =>
  ⟨μ, a, b, c, d, by simp [inner_smul_right, norm_smul, e]; /-> ⊢ 2⁻¹ * (‖x‖ * ‖v‖ * μ) = ‖x‖ * (2⁻¹ * ‖v‖) * μ -/ ring⟩
lemma Bin.half {a b} {v : Space} : Bin a b ‖v‖ → Bin (a/2) (b/2) ‖(1/2:ℝ) • v‖ := fun ⟨_, _, _⟩ => by
  --> ⊢ Bin (a / 2) (b / 2) ‖(1 / 2) • v‖
  rw [norm_smul_of_nonneg (by norm_num)]; /-> ⊢ Bin (a / 2) (b / 2) (1 / 2 * ‖v‖) -/ refine ⟨?_, ?_, ?_⟩ <;> linarith
lemma Mu.dist {a b c d p n x v} : Mu p n x v → Bin a b ‖x‖ → Bin c d ‖v‖ → Bin (dLo a b c d n) (dHi a b c d p) ‖x - v‖ := by
  rintro ⟨μ, _, _, _, _, e⟩ ⟨_, _, _⟩ ⟨_, _, _⟩
  --> μ : ℝ;  left✝⁷ : -1 ≤ p;  left✝⁶ : p ≤ μ;  left✝⁵ : μ ≤ n;  left✝⁴ : n ≤ 1
  --> e : ⟪x, v⟫ = ‖x‖ * ‖v‖ * μ;  left✝³ : 0 ≤ a;  left✝² : a ≤ ‖x‖;  right✝¹ : ‖x‖ ≤ b;  left✝¹ : 0 ≤ c
  --> left✝ : c ≤ ‖v‖;  right✝ : ‖v‖ ≤ d
  rw [← sqrt_sq (norm_nonneg (x-v)), show ‖x-v‖^2 = |‖x‖-‖v‖|^2 + 2*‖x‖*‖v‖*(1-μ) by rw [norm_sub_sq_real, e, sq_abs]; ring, dLo, dHi]
  --> ⊢ Bin √(max (max (a - d) (c - b)) 0 ^ 2 + 2 * a * c * (1 - n)) √(max (b - c) (d - a) ^ 2 + 2 * b * d * (1 - p)) √(|‖x‖ - ‖v‖| ^ 2 + 2 * ‖x‖ * ‖v‖ * (1 - μ))
  have : 0 ≤ b := by linarith
  have : 0 ≤ d := by linarith
  have : 0 ≤ 1-n := by linarith
  have : 0 ≤ 1-μ := by linarith
  refine ⟨sqrt_nonneg _, ?_, ?_⟩ <;> gcongr
  --> ⊢ max (max (a - d) (c - b)) 0 ≤ |‖x‖ - ‖v‖|
  · exact max_le (max_le_max (by linarith) (by linarith)) (abs_nonneg _)
  --> ⊢ |‖x‖ - ‖v‖| ≤ max (b - c) (d - a)
  · exact max_le_max (by linarith) (by linarith)

lemma Sm.cell (h : Sm η m) {e : Space} (he : ‖e‖ = 1) {a b p n : ℝ} (hb : b ≤ 30) (o : Space) {s : Finset Z3}
    (H : ∀ k ∈ s, Bin a b ‖vec η k - o‖ ∧ Mu p n (vec η k - o) e) : s.card ≤ (|(n-p) * (b^3-a^3) / 2| + 1e-30) * m^2 := by
  obtain rfl | ⟨k, hk⟩ := s.eq_empty_or_nonempty
  --> H : ∀ k ∈ ∅, Bin a b ‖(vec η) k - o‖ ∧ Mu p n ((vec η) k - o) e
  --> ⊢ ↑∅.card ≤ (|(n - p) * (b ^ 3 - a ^ 3) / 2| + 1e-30) * m ^ 2
  · simp only [Finset.card_empty, Nat.cast_zero]; /-> ⊢ 0 ≤ (|(n - p) * (b ^ 3 - a ^ 3) / 2| + 1e-30) * m ^ 2 -/ positivity
  --> k : Z3;  hk : k ∈ s
  obtain ⟨a0, ab, p0, pn, n1⟩ : 0 ≤ a ∧ a ≤ b ∧ -1 ≤ p ∧ p ≤ n ∧ n ≤ 1 := by
    obtain ⟨⟨a0, a1, a2⟩, μ, p0, p1, p2, p3, -⟩ := H k hk
    --> a0 : 0 ≤ a;  a1 : a ≤ ‖(vec η) k - o‖;  a2 : ‖(vec η) k - o‖ ≤ b;  μ : ℝ;  p0 : -1 ≤ p;  p1 : p ≤ μ
    --> p2 : μ ≤ n;  p3 : n ≤ 1
    exact ⟨a0, a1.trans a2, p0, p1.trans p2, p3⟩
  clear hk k
  have a1 : max (a-1e-36) 0 ≤ b+1e-36 := max_le (by linarith) (by linarith)
  have p1 : max (p-1e-36) (-1) ≤ min (n+1e-36) 1 := by simp only [max_le_iff, le_min_iff]; /-> ⊢ (p - 1e-36 ≤ n + 1e-36 ∧ -1 ≤ n + 1e-36) ∧ p - 1e-36 ≤ 1 ∧ -1 ≤ 1 -/ and_intros <;> linarith
  have v := vol_rev he (le_max_right _ _) a1 (max (p-1e-36) (-1)) (min (n+1e-36) 1) 0 fun r hr => by
    --> r : ℝ;  hr : r ∈ Ioc (max (a - 1e-36) 0) (b + 1e-36)
    --> ⊢ -r ≤ max (p - 1e-36) (-1) * r + 0 ∧ max (p - 1e-36) (-1) * r + 0 ≤ min (n + 1e-36) 1 * r ∧ min (n + 1e-36) 1 * r ≤ r
    have : 0 ≤ r := (le_max_right _ _).trans hr.1.le
    exact ⟨by linear_combination r * le_max_right (p-1e-36) (-1), by linear_combination r * p1, by linear_combination r * min_le_right (n+1e-36) 1⟩
  --> v : volume {x | ⟪x, e⟫ ∈ Icc (max (p - 1e-36) (-1) * ‖x‖ + 0) (min (n + 1e-36) 1 * ‖x‖) ∧ ‖x‖ ∈ Icc (max (a - 1e-36) 0) (b + 1e-36)} = ENNReal.ofReal (2 * π * ((min (n + 1e-36) 1 - max (p - 1e-36) (-1)) * (((b + 1e-36) ^ 3 - max (a - 1e-36) 0 ^ 3) / 3) - 0 * (((b + 1e-36) ^ 2 - max (a - 1e-36) 0 ^ 2) / 2)))
  have c0 := sub_nonneg.2 (pow_le_pow_left₀ (le_max_right _ _) a1 3)
  --> c0 : 0 ≤ (b + 1e-36) ^ 3 - max (a - 1e-36) 0 ^ 3
  have v := (measure_union_le _ _).trans (add_le_add v.le (vol_ball 0 (s := 1e-36) (by norm_num)).le)
  --> v : volume (… ∪ Metric.closedBall 0 1e-36) ≤ … + ENNReal.ofReal (4 * π / 3 * 1e-36 ^ 3)
  rw [zero_mul, sub_zero, ← ENNReal.ofReal_add (by have := sub_nonneg.2 p1; positivity) (by positivity), ← measure_preimage_add_right _ (-o)] at v
  --> v : volume ((fun h => h + -o) ⁻¹' …) ≤ ENNReal.ofReal (2 * π * (… * …) + 4 * π / 3 * 1e-36 ^ 3)
  refine h.up (cnt_le h.pos (v.trans (ENNReal.ofReal_le_ofReal ?_)) (by positivity) fun k hk x hx => ?_)
  --> ⊢ 2 * π * ((min (n + 1e-36) 1 - max (p - 1e-36) (-1)) * (((b + 1e-36) ^ 3 - max (a - 1e-36) 0 ^ 3) / 3)) + 4 * π / 3 * 1e-36 ^ 3 ≤ 4 * π / 3 * …
  · have b0 := a0.trans ab
    --> b0 : 0 ≤ b
    have c1 := cube_lip (e := 1e-36) b0 (by positivity) (by norm_num) (by linarith) le_rfl
    --> c1 : (b + 1e-36) ^ 3 ≤ b ^ 3 + 3000 * 1e-36
    have c2 := cube_lip (e := 1e-36) (le_max_right (a-1e-36) 0) a0 (by norm_num) (by linarith) (by linarith [le_max_left (a-1e-36) 0])
    --> c2 : a ^ 3 ≤ max (a - 1e-36) 0 ^ 3 + 3000 * 1e-36
    have c3 := mul_le_mul (sub_le_sub (min_le_left (n+1e-36) 1) (le_max_left (p-1e-36) (-1))) (show _ ≤ b^3-a^3+6e-33 by linarith) c0 (by linarith)
    --> c3 : (min (n + 1e-36) 1 - max (p - 1e-36) (-1)) * ((b + 1e-36) ^ 3 - max (a - 1e-36) 0 ^ 3) ≤ (n + 1e-36 - (p - 1e-36)) * (b ^ 3 - a ^ 3 + 6e-33)
    have c4 := pow_le_pow_left₀ b0 hb 3
    --> c4 : b ^ 3 ≤ 30 ^ 3
    have c5 := pow_nonneg a0 3
    --> c5 : 0 ≤ a ^ 3
    grw [← le_abs_self]
    --> ⊢ … ≤ 4 * π / 3 * ((n - p) * (b ^ 3 - a ^ 3) / 2 + 1e-30)
    rw [mul_comm 2 π, mul_comm 4 π]; simp only [mul_div_assoc π, mul_assoc π, ← mul_add π]
    --> ⊢ π * (2 * … + 4 / 3 * 1e-36 ^ 3) ≤ π * (4 / 3 * …)
    exact mul_le_mul_of_nonneg_left (by linarith) pi_pos.le
  --> x : Space;  hx : ‖x - (vec η) k‖ ≤ 0.87 * η
  --> ⊢ x ∈ (fun h => h + -o) ⁻¹' ({x | ⟪x, e⟫ ∈ Icc (max (p - 1e-36) (-1) * ‖x‖ + 0) (min (n + 1e-36) 1 * ‖x‖) ∧ ‖x‖ ∈ Icc (max (a - 1e-36) 0) (b + 1e-36)} ∪ Metric.closedBall 0 1e-36)
  obtain ⟨⟨-, a1, a2⟩, μ, -, p1, p2, -, p3⟩ := H k hk
  --> a1 : a ≤ ‖(vec η) k - o‖;  a2 : ‖(vec η) k - o‖ ≤ b;  μ : ℝ;  p1 : p ≤ μ;  p2 : μ ≤ n
  --> p3 : ⟪(vec η) k - o, e⟫ = ‖(vec η) k - o‖ * ‖e‖ * μ
  obtain ⟨x1, x2⟩ := near hx o
  --> x1 : ‖x - o‖ ≤ ‖(vec η) k - o‖ + 0.87 * η;  x2 : ‖(vec η) k - o‖ ≤ ‖x - o‖ + 0.87 * η
  have i1 := abs_le.1 (abs_real_inner_le_norm (x-o) e)
  --> i1 : -(‖x - o‖ * ‖e‖) ≤ ⟪x - o, e⟫ ∧ ⟪x - o, e⟫ ≤ ‖x - o‖ * ‖e‖
  have i2 := abs_le.1 (abs_real_inner_le_norm ((x-o) - (vec η k - o)) e)
  --> i2 : -(‖x - o - ((vec η) k - o)‖ * ‖e‖) ≤ ⟪x - o - ((vec η) k - o), e⟫ ∧ ⟪x - o - ((vec η) k - o), e⟫ ≤ ‖x - o - ((vec η) k - o)‖ * ‖e‖
  rw [inner_sub_left, sub_sub_sub_cancel_right, p3] at i2
  --> i2 : -(‖x - (vec η) k‖ * ‖e‖) ≤ ⟪x - o, e⟫ - ‖(vec η) k - o‖ * ‖e‖ * μ ∧ ⟪x - o, e⟫ - ‖(vec η) k - o‖ * ‖e‖ * μ ≤ ‖x - (vec η) k‖ * ‖e‖
  simp only [he, mul_one] at i1 i2
  --> i1 : -‖x - o‖ ≤ ⟪x - o, e⟫ ∧ ⟪x - o, e⟫ ≤ ‖x - o‖
  --> i2 : -‖x - (vec η) k‖ ≤ ⟪x - o, e⟫ - ‖(vec η) k - o‖ * μ ∧ ⟪x - o, e⟫ - ‖(vec η) k - o‖ * μ ≤ ‖x - (vec η) k‖
  have := h.le
  --> this : η ≤ 1e-80
  simp only [mem_preimage, ← sub_eq_add_neg, mem_union, mem_setOf_eq, mem_closedBall_zero_iff, mem_Icc, add_zero,
    max_mul_of_nonneg _ _ (norm_nonneg (x-o)), min_mul_of_nonneg _ _ (norm_nonneg (x-o)), max_le_iff, le_min_iff]
  --> ⊢ (((p - 1e-36) * ‖x - o‖ ≤ ⟪x - o, e⟫ ∧ -1 * ‖x - o‖ ≤ ⟪x - o, e⟫) ∧ ⟪x - o, e⟫ ≤ (n + 1e-36) * ‖x - o‖ ∧ ⟪x - o, e⟫ ≤ 1 * ‖x - o‖) ∧ (a - 1e-36 ≤ ‖x - o‖ ∧ 0 ≤ ‖x - o‖) ∧ ‖x - o‖ ≤ b + 1e-36 ∨ ‖x - o‖ ≤ 1e-36
  refine (le_total _ _).imp_left fun c => ?_
  --> c : 1e-36 ≤ ‖x - o‖
  --> ⊢ (((p - 1e-36) * ‖x - o‖ ≤ ⟪x - o, e⟫ ∧ -1 * ‖x - o‖ ≤ ⟪x - o, e⟫) ∧ ⟪x - o, e⟫ ≤ (n + 1e-36) * ‖x - o‖ ∧ ⟪x - o, e⟫ ≤ 1 * ‖x - o‖) ∧ (a - 1e-36 ≤ ‖x - o‖ ∧ 0 ≤ ‖x - o‖) ∧ ‖x - o‖ ≤ b + 1e-36
  have i3 : |(‖x-o‖ - ‖vec η k - o‖) * μ| ≤ 1e-80 * 1 := by rw [abs_mul]; /-> ⊢ |‖x - o‖ - ‖(vec η) k - o‖| * |μ| ≤ 1e-80 * 1 -/ gcongr <;> rw [abs_le] <;> constructor <;> linarith
  rw [abs_le] at i3
  --> i3 : -(1e-80 * 1) ≤ (‖x - o‖ - ‖(vec η) k - o‖) * μ ∧ (‖x - o‖ - ‖(vec η) k - o‖) * μ ≤ 1e-80 * 1
  and_intros <;> linarith [i1.1, i1.2, i2.1, i2.2, i3.1, i3.2, mul_le_mul_of_nonneg_left p1 (norm_nonneg (x-o)), mul_le_mul_of_nonneg_left p2 (norm_nonneg (x-o))]

structure Le (x b : ℝ) : Prop where
  nn : 0 ≤ x
  le : x ≤ b
namespace Le
variable {x y a b : ℝ}
lemma mul (h : Le x a) (k : Le y b) : Le (x*y) (a*b) := ⟨mul_nonneg h.1 k.1, mul_le_mul h.2 k.2 k.1 (h.1.trans h.2)⟩
lemma add (h : Le x a) (k : Le y b) : Le (x+y) (a+b) := ⟨add_nonneg h.1 k.1, add_le_add h.2 k.2⟩
lemma sq (h : Le x a) : Le (x^2) (a^2) := ⟨sq_nonneg _, pow_le_pow_left₀ h.1 h.2 2⟩
lemma sqrt (h : Le x (a*m^2)) (hm : 0 < m) : Le √x (√a*m) := ⟨sqrt_nonneg _, by grw [h.2, sqrt_mul' _ (sq_nonneg m), sqrt_sq hm.le]⟩
lemma tr (h : Le x a) (k : a ≤ b) : Le x b := ⟨h.1, h.2.trans k⟩
lemma eq (h : Le x a) (k : a = b := by field_simp <;> ring) : Le x b := k ▸ h
lemma eq' (h : Le x a) (e : x = y := by ring) (k : a = b := by field_simp <;> ring) : Le y b := e ▸ k ▸ h
lemma refl (h : 0 ≤ x) : Le x x := ⟨h, le_rfl⟩
end Le

structure Grid (r : ℕ → ℝ) (n : ℕ) (top : ℝ) : Prop where
  pos : 0 < top
  z : r 0 = 0
  t : top ≤ r n
  s : ∀ i < n, 0 ≤ r i ∧ r i ≤ r (i+1) ∧ r (i+1) ≤ 30
lemma find_bin (r : ℕ → ℝ) {n : ℕ} {x : ℝ} (hn : 0 < n) (h0 : r 0 ≤ x) (h : x ≤ r n) : ∃ i < n, r i ≤ x ∧ x ≤ r (i+1) := by
  induction n, hn using Nat.le_induction with
  | base => exact ⟨0, by simp, h0, h⟩
  | succ n _ ih => exact (le_total x (r n)).elim (fun c => (ih c).imp fun i h => ⟨by omega, h.2⟩) fun c => ⟨n, by simp, c, h⟩
lemma Grid.find {r n top x} (g : Grid r n top) (h0 : 0 ≤ x) (h : x ≤ top) : ∃ i < n, Bin (r i) (r (i+1)) x :=
  (find_bin r (Nat.pos_of_ne_zero (by rintro rfl; linarith [g.z, g.t, g.pos])) (g.z ▸ h0) (h.trans g.t)).imp fun i h => ⟨h.1, (g.s i h.1).1, h.2⟩

lemma Sm.cells (h : Sm η m) {r n top} (G : Grid r n top) (o v : Space) {s : Finset Z3} {f : Z3 → ℝ} {g : ℕ → ℕ → ℝ} {c : ℝ}
    (h0 : ∀ k ∈ s, top < ‖vec η k - o‖ → f k = 0)
    (H : ∀ k ∈ s, ∀ i < n, ∀ j, Bin (r i) (r (i+1)) ‖vec η k - o‖ → Ang j (vec η k - o) v → Le (f k) (g i j * (c / m^2))) (c0 : 0 ≤ c := by positivity) :
    Le (∑ k ∈ s, f k) ((∑ i ∈ .range n, ∑ j ∈ .range 160, cellV (r i) (r (i+1)) j * max (g i j) 0) * c) := by
  classical
  obtain ⟨e, he, hv⟩ := exists_dir v
  --> e : Space;  he : ‖e‖ = 1;  hv : v = ‖v‖ • e
  have key (k) (hk : k ∈ s) : Le (f k) (∑ p ∈ .range n ×ˢ .range 160,
      if Bin (r p.1) (r (p.1+1)) ‖vec η k - o‖ ∧ Ang p.2 (vec η k - o) e then max (g p.1 p.2) 0 * (c / m^2) else 0) := by
    have h0 := h0 k hk; have H := H k hk
    --> h0 : top < ‖(vec η) k - o‖ → f k = 0
    --> H : ∀ i < n, ∀ (j : ℕ), Bin (r i) (r (i + 1)) ‖(vec η) k - o‖ → Ang j ((vec η) k - o) v → Le (f k) (g i j * (c / m ^ 2))
    generalize vec η k - o = x at *
    --> x : Space;  h0 : top < ‖x‖ → f k = 0
    --> H : ∀ i < n, ∀ (j : ℕ), Bin (r i) (r (i + 1)) ‖x‖ → Ang j x v → Le (f k) (g i j * (c / m ^ 2))
    --> ⊢ Le (f k) (∑ p ∈ Finset.range n ×ˢ Finset.range 160, if Bin (r p.1) (r (p.1 + 1)) ‖x‖ ∧ Ang p.2 x e then max (g p.1 p.2) 0 * (c / m ^ 2) else 0)
    rcases lt_or_ge top ‖x‖ with t | t
    --> t : top < ‖x‖
    · rw [h0 t]; /-> ⊢ Le 0 (∑ p ∈ Finset.range n ×ˢ Finset.range 160, if Bin (r p.1) (r (p.1 + 1)) ‖x‖ ∧ Ang p.2 x e then max (g p.1 p.2) 0 * (c / m ^ 2) else 0) -/ exact ⟨le_rfl, by positivity⟩
    --> t : ‖x‖ ≤ top
    obtain ⟨i, hi, b⟩ := G.find (norm_nonneg _) t
    --> i : ℕ;  hi : i < n;  b : Bin (r i) (r (i + 1)) ‖x‖
    obtain ⟨j, hj, j1, j2⟩ := find_bin (fun j => j*π/160) (n := 160) (x := InnerProductGeometry.angle x e) (by simp)
      (by simp [InnerProductGeometry.angle_nonneg]) (by simp [InnerProductGeometry.angle_le_pi])
    --> j : ℕ;  hj : j < 160;  j1 : ↑j * π / 160 ≤ InnerProductGeometry.angle x e
    --> j2 : InnerProductGeometry.angle x e ≤ ↑(j + 1) * π / 160
    have a := InnerProductGeometry.cos_angle_mul_norm_mul_norm x e
    --> a : cos (InnerProductGeometry.angle x e) * (‖x‖ * ‖e‖) = ⟪x, e⟫
    refine (H i hi j b ⟨hj, _, j1, j2, ?_⟩).tr (le_trans ?_ (Finset.single_le_sum (a := (i, j)) (fun _ _ => by positivity) (by simp [hi, hj])))
    --> ⊢ ⟪x, v⟫ = ‖x‖ * ‖v‖ * cos (InnerProductGeometry.angle x e)
    · nth_rw 1 [hv]; rw [inner_smul_right, ← a, he]; /-> ⊢ ‖v‖ * (cos (InnerProductGeometry.angle x e) * (‖x‖ * 1)) = ‖x‖ * ‖v‖ * cos (InnerProductGeometry.angle x e) -/ ring
    --> ⊢ g i j * (c / m ^ 2) ≤ if Bin (r (i, j).1) (r ((i, j).1 + 1)) ‖x‖ ∧ Ang (i, j).2 x e then max (g (i, j).1 (i, j).2) 0 * (c / m ^ 2) else 0
    · rw [if_pos ⟨b, hj, _, j1, j2, by linarith⟩]; gcongr; /-> ⊢ g i j ≤ max (g (i, j).1 (i, j).2) 0 -/ simp
  refine ⟨Finset.sum_nonneg fun k hk => (key k hk).1, (Finset.sum_le_sum fun k hk => (key k hk).2).trans ?_⟩
  --> ⊢ (∑ i ∈ s, ∑ p ∈ Finset.range n ×ˢ Finset.range 160, if Bin (r p.1) (r (p.1 + 1)) ‖(vec η) i - o‖ ∧ Ang p.2 ((vec η) i - o) e then max (g p.1 p.2) 0 * (c / m ^ 2) else 0) ≤ … * c
  rw [Finset.sum_comm, Finset.sum_product]; simp only [Finset.sum_mul]
  --> ⊢ (∑ x ∈ Finset.range n, ∑ x_1 ∈ Finset.range 160, ∑ x_2 ∈ s, if Bin (r x) (r (x + 1)) ‖(vec η) x_2 - o‖ ∧ Ang x_1 ((vec η) x_2 - o) e then max (g x x_1) 0 * (c / m ^ 2) else 0) ≤ ∑ x ∈ Finset.range n, ∑ i ∈ Finset.range 160, cellV (r x) (r (x + 1)) i * max (g x i) 0 * c
  refine Finset.sum_le_sum fun i hi => Finset.sum_le_sum fun j _ => ?_
  --> i : ℕ;  hi : i ∈ Finset.range n;  j : ℕ;  x✝ : j ∈ Finset.range 160
  --> ⊢ (∑ x ∈ s, if Bin (r i) (r (i + 1)) ‖(vec η) x - o‖ ∧ Ang j ((vec η) x - o) e then max (g i j) 0 * (c / m ^ 2) else 0) ≤ cellV (r i) (r (i + 1)) j * max (g i j) 0 * c
  rw [← Finset.sum_filter, Finset.sum_const, nsmul_eq_mul]
  --> ⊢ ↑{a ∈ s | Bin (r i) (r (i + 1)) ‖(vec η) a - o‖ ∧ Ang j ((vec η) a - o) e}.card * (max (g i j) 0 * (c / m ^ 2)) ≤ …
  have := h.m0
  --> this : 0 < m
  refine (mul_le_mul_of_nonneg_right (h.cell he (G.s i (Finset.mem_range.1 hi)).2.2 o fun k hk => (Finset.mem_filter.1 hk).2.imp_right Ang.mu) (by positivity)).trans (le_of_eq ?_)
  --> ⊢ (|(cosT j - cosT (j + 1)) * (r (i + 1) ^ 3 - r i ^ 3) / 2| + 1e-30) * m ^ 2 * (max (g i j) 0 * (c / m ^ 2)) = …
  rw [← cellV]; /-> ⊢ cellV (r i) (r (i + 1)) j * m ^ 2 * (max (g i j) 0 * (c / m ^ 2)) = … -/ field_simp

lemma Sm.cells0 (h : Sm η m) {r n top} (G : Grid r n top) (v : Z3) {s : Finset Z3} {f : Z3 → ℝ} {g : ℕ → ℕ → ℝ} {c : ℝ}
    (h0 : ∀ k ∈ s, top < nr η k → f k = 0)
    (H : ∀ k ∈ s, ∀ i < n, ∀ j, Bin (r i) (r (i+1)) (nr η k) → Ang j (vec η k) (vec η v) → Le (f k) (g i j * (c / m^2))) (c0 : 0 ≤ c := by positivity) :
    Le (∑ k ∈ s, f k) ((∑ i ∈ .range n, ∑ j ∈ .range 160, cellV (r i) (r (i+1)) j * max (g i j) 0) * c) :=
  h.cells G 0 (vec η v) (by simpa only [sub_zero, nr] using h0) (by simpa only [sub_zero, nr] using H)

lemma Sm.shells (h : Sm η m) {γ n top} (G : Grid (grid γ) n top) {s : Finset Z3} {f : Z3 → ℝ} {g : ℕ → ℝ} {c : ℝ}
    (h0 : ∀ k ∈ s, top < nr η k → f k = 0)
    (H : ∀ k ∈ s, ∀ i < n, Bin (grid γ i) (grid γ (i+1)) (nr η k) → Le (f k) (g i * (c / m^2))) (c0 : 0 ≤ c := by positivity) :
    Le (∑ k ∈ s, f k) ((∑ i ∈ .range n, shellV γ i * max (g i) 0) * c) := by
  simpa only [shellV, Finset.sum_mul] using h.cells0 G 0 h0 (g := fun i _ => g i) fun k hk i hi _ b _ => H k hk i hi b

lemma Sm.radial (h : Sm η m) (S : Sea η) (hn : 0 < sizeU 5) {f : Z3 → ℝ} (t : ℕ) (h0 : ∀ k, 19 < nr η k → f k ≤ 0)
    (H : ∀ k a b, Bin a b (nr η k) → f k ≤ radial t a b) : ∑ k ∈ S.Bs, f k ≤ radSum t * m^2 := by
  have f0 (i) : 0 ≤ fine i := by unfold fine; /-> ⊢ 0 ≤ 20 * (↑i / ↑(sizeU 5)) ^ 2 -/ positivity
  have fm : Monotone fine := fun i j h => by unfold fine; /-> i j : ℕ;  h : i ≤ j  ⊢ 20 * (↑i / ↑(sizeU 5)) ^ 2 ≤ 20 * (↑j / ↑(sizeU 5)) ^ 2 -/ gcongr
  have fe : fine (sizeU 5) = 20 := by simp [fine, hn.ne']
  have c (i) (hi : i ≤ sizeU 5) : |(S.Bs.filter (nr η · < fine i)).card - fine i^3 * m^2| ≤ 1e-30 * m^2 := by
    have := fm hi
    --> this : fine i ≤ fine (sizeU 5)
    have a := h.ball_le (f0 i) (by linarith) 0 (s := S.Bs.filter (nr η · < fine i)) fun k hk => by simpa [nr] using (Finset.mem_filter.1 hk).2.le
    --> a : ↑{x ∈ S.Bs | nr η x < fine i}.card ≤ (fine i ^ 3 + 1e-30) * m ^ 2
    have b := h.ball_ge (f0 i) (by linarith) (s := S.Bs.filter (nr η · < fine i)) fun k hk => Finset.mem_filter.2 ⟨S.mem_Bs.2 (by linarith), hk⟩
    --> b : (fine i ^ 3 - 1e-30) * m ^ 2 ≤ ↑{x ∈ S.Bs | nr η x < fine i}.card
    rw [abs_le]; /-> ⊢ -(1e-30 * m ^ 2) ≤ … ∧ ↑{x ∈ S.Bs | nr η x < fine i}.card - fine i ^ 3 * m ^ 2 ≤ 1e-30 * m ^ 2 -/ constructor <;> linarith
  have key (n) (hi : n ≤ sizeU 5) : ∑ k ∈ S.Bs with nr η k < fine n, f k ≤
      (∑ i ∈ .range n, shellSum (fine i) (fine (i+1)) (Numerics.radial t (fine i) (fine (i+1)))) * m^2 := by
    induction n with
    --> hi : 0 ≤ sizeU 5  ⊢ ∑ k ∈ S.Bs with nr η k < fine 0, f k ≤ (∑ i ∈ Finset.range 0, …) * m ^ 2
    | zero => simp [fine, (nr_nonneg _ _).not_gt]
    | succ n ih =>
      --> ih : n ≤ sizeU 5 → ∑ k ∈ S.Bs with nr η k < fine n, f k ≤ (∑ i ∈ Finset.range n, shellSum (fine i) (fine (i + 1)) (Numerics.radial t (fine i) (fine (i + 1)))) * m ^ 2
      --> hi : n + 1 ≤ sizeU 5
      --> ⊢ ∑ k ∈ S.Bs with nr η k < fine (n + 1), f k ≤ (∑ i ∈ Finset.range (n + 1), …) * m ^ 2
      have sub : S.Bs.filter (nr η · < fine n) ⊆ S.Bs.filter (nr η · < fine (n+1)) :=
        Finset.monotone_filter_right _ fun k _ h => h.trans_le (fm n.le_succ)
      rw [← Finset.sum_sdiff sub, Finset.sum_range_succ, add_mul, add_comm]
      --> ⊢ ∑ x ∈ S.Bs with nr η x < fine n, f x + ∑ x ∈ {x ∈ S.Bs | nr η x < fine (n + 1)} \ {x ∈ S.Bs | nr η x < fine n}, f x ≤ (∑ x ∈ Finset.range n, shellSum (fine x) (fine (x + 1)) (Numerics.radial t (fine x) (fine (x + 1)))) * m ^ 2 + shellSum (fine n) (fine (n + 1)) (Numerics.radial t (fine n) (fine (n + 1))) * m ^ 2
      refine add_le_add (ih (by omega)) ((Finset.sum_le_sum fun k hk => H k (fine n) (fine (n+1)) ?_).trans ?_)
      --> k : Z3;  hk : k ∈ {x ∈ S.Bs | nr η x < fine (n + 1)} \ {x ∈ S.Bs | nr η x < fine n}
      --> ⊢ Bin (fine n) (fine (n + 1)) (nr η k)
      · simp at hk; /-> hk : (k ∈ S.Bs ∧ nr η k < fine (n + 1)) ∧ (k ∈ S.Bs → fine n ≤ nr η k) -/ exact ⟨f0 _, hk.2 hk.1.1, hk.1.2.le⟩
      --> ⊢ ∑ i ∈ …, Numerics.radial t (fine n) (fine (n + 1)) ≤ …
      generalize Numerics.radial t _ _ = g
      --> g : ℝ  ⊢ ∑ i ∈ …, g ≤ shellSum (fine n) (fine (n + 1)) g * m ^ 2
      have := mul_le_mul_of_nonneg_left ((abs_sub _ _).trans (add_le_add (c _ hi) (c n (by omega)))) (abs_nonneg g)
      --> this : |g| * |↑{x ∈ S.Bs | nr η x < fine (n + 1)}.card - fine (n + 1) ^ 3 * m ^ 2 - (↑{x ∈ S.Bs | nr η x < fine n}.card - fine n ^ 3 * m ^ 2)| ≤ |g| * (1e-30 * m ^ 2 + 1e-30 * m ^ 2)
      rw [← abs_mul] at this
      --> this : |g * (… - …)| ≤ …
      rw [Finset.sum_sdiff_eq_sub sub, shellSum]; simp only [Finset.sum_const, nsmul_eq_mul]
      --> ⊢ ↑{x ∈ S.Bs | nr η x < fine (n + 1)}.card * g - ↑{x ∈ S.Bs | nr η x < fine n}.card * g ≤ (g * (fine (n + 1) ^ 3 - fine n ^ 3) + |g| * 2e-30) * m ^ 2
      linarith [le_of_abs_le this]
  refine le_trans ?_ (key _ le_rfl)
  --> ⊢ ∑ k ∈ S.Bs, f k ≤ ∑ k ∈ S.Bs with nr η k < fine (sizeU 5), f k
  rw [Finset.sum_filter]; gcongr with k; split_ifs
  --> k : Z3;  a✝ : k ∈ S.Bs;  h✝ : nr η k < fine (sizeU 5)  ⊢ f k ≤ f k
  · rfl
  --> k : Z3;  a✝ : k ∈ S.Bs;  h✝ : ¬nr η k < fine (sizeU 5)  ⊢ f k ≤ 0
  · exact h0 _ (by linarith)

lemma flo_spec (x : ℝ) (n k : ℕ) : (flo x n k = k ∨ flo x n k ≤ x) ∧ ∀ b < k + 2^n, b ≤ x → b ≤ flo x n k := by
  induction n generalizing k with
  --> ⊢ (flo x 0 k = k ∨ ↑(flo x 0 k) ≤ x) ∧ ∀ b < k + 2 ^ 0, ↑b ≤ x → b ≤ flo x 0 k
  | zero => rw [flo]; /-> ⊢ ((if 0 = 0 then k else flo x (0 - 1) (if ↑(k + 2 ^ (0 - 1)) ≤ x then k + 2 ^ (0 - 1) else k)) = k ∨ ↑(if 0 = 0 then k else flo x (0 - 1) (if ↑(k + 2 ^ (0 - 1)) ≤ x then k + 2 ^ (0 - 1) else k)) ≤ x) ∧ ∀ b < k + 2 ^ 0, ↑b ≤ x → b ≤ if 0 = 0 then k else flo x (0 - 1) (if ↑(k + 2 ^ (0 - 1)) ≤ x then k + 2 ^ (0 - 1) else k) -/ simp +contextual [Nat.lt_succ_iff]
  | succ n ih =>
    --> ih : ∀ (k : ℕ), (flo x n k = k ∨ ↑(flo x n k) ≤ x) ∧ ∀ b < k + 2 ^ n, ↑b ≤ x → b ≤ flo x n k
    --> ⊢ (flo x (n + 1) k = k ∨ ↑(flo x (n + 1) k) ≤ x) ∧ ∀ b < k + 2 ^ (n + 1), ↑b ≤ x → b ≤ flo x (n + 1) k
    rw [flo, if_neg (by omega), Nat.add_sub_cancel]; split_ifs with c
    --> c : ↑(k + 2 ^ n) ≤ x
    --> ⊢ (flo x n (k + 2 ^ n) = k ∨ ↑(flo x n (k + 2 ^ n)) ≤ x) ∧ ∀ b < k + 2 ^ (n + 1), ↑b ≤ x → b ≤ flo x n (k + 2 ^ n)
    · exact ⟨.inr ((ih _).1.elim (fun e => by rwa [e]) id), fun b h => (ih _).2 b (by omega)⟩
    --> c : ¬↑(k + 2 ^ n) ≤ x
    --> ⊢ (flo x n k = k ∨ ↑(flo x n k) ≤ x) ∧ ∀ b < k + 2 ^ (n + 1), ↑b ≤ x → b ≤ flo x n k
    · exact ⟨(ih _).1, fun b _ h => (ih _).2 b (Nat.cast_lt.1 (h.trans_lt (not_le.1 c))) h⟩
lemma bin_spec {a b x : ℝ} {t : ℕ} (h : Bin a b x) (k : Bin (t/64) ((t+1:ℕ)/64) x) (ht : t < 1024) : binLo a ≤ t ∧ t ≤ binHi b := by
  refine ⟨(flo_spec _ 10 0).1.elim (fun e => e.le.trans t.zero_le) fun e => ?_, (flo_spec _ 10 0).2 t ht (by linarith [h.2.2, k.2.1])⟩
  --> e : ↑(flo (64 * a - 1e-8) 10 0) ≤ 64 * a - 1e-8  ⊢ binLo a ≤ t
  exact Nat.le_of_lt_add_one (Nat.cast_lt.1 (e.trans_lt (by linarith [h.2.1, k.2.2])))

lemma sqd_eq (a b : ℕ) : (sqd a b : ℝ) = (a - b)^2 := by
  rcases le_total a b with h | h <;> simp [sqd, Nat.sub_eq_zero_of_le h, h] <;> ring
attribute [local irreducible] sqd
set_option maxRecDepth 10000
lemma slabFast_eq (y r s : ℕ) : slabFast y r s = slab y r s := by
  have c (m d : ℕ) : chord ((m+63)/64 - d) = column (m - 64*d) := by
    rw [chord, column, column]; refine Finset.sum_congr rfl fun z _ => if_congr ?_ rfl rfl
    --> z : ℕ;  x✝ : z ∈ Finset.range 259
    --> ⊢ sqd (8 * z + 3064) 4096 < 64 * ((m + 63) / 64 - d) ↔ sqd (8 * z + 3064) 4096 < m - 64 * d
    rw [show sqd (8*z+3064) 4096 = 64 * sqd z 129 by rify; simp only [sqd_eq]; push_cast; ring]; /-> ⊢ 64 * sqd z 129 < 64 * ((m + 63) / 64 - d) ↔ 64 * sqd z 129 < m - 64 * d -/ omega
  have d (m a n : ℕ) : disc m (a+n) = disc m a + ∑ j ∈ .range n, chord (m - sqd (a+j) 729) := by
    induction n with
    --> ⊢ disc m (a + 0) = disc m a + ∑ j ∈ Finset.range 0, chord (m - sqd (a + j) 729)
    | zero => simp
    --> ih : disc m (a + n) = disc m a + ∑ j ∈ Finset.range n, chord (m - sqd (a + j) 729)
    --> ⊢ disc m (a + (n + 1)) = disc m a + ∑ j ∈ Finset.range (n + 1), chord (m - sqd (a + j) 729)
    | succ n ih => rw [disc, if_neg (by omega), ← add_assoc, Nat.add_sub_cancel, ih, Finset.sum_range_succ, add_assoc]
  have e : slab y r s = ∑ j ∈ .range 259, column (min (r - sqd (8*j+3064) 4096) (s - sqd (8*j+3064) y)) := by
    rw [slab, ite_eq_right_iff]
    --> ⊢ min r s = 0 → 0 = …
    exact fun h => (Finset.sum_eq_zero fun _ _ => by rw [column]; exact Finset.sum_eq_zero fun _ _ => if_neg (by omega)).symm
  simp only [slabFast]; rw [ite_eq_right_iff, e, d, d, Nat.add_sub_cancel_left, Nat.add_sub_cancel_left]
  clear e d
  generalize (y-4096)/8 = v; generalize 259 = n
  --> v n : ℕ  ⊢ (long)
  rintro ⟨rfl, v0, v1⟩
  --> v0 : 0 < v;  v1 : v ≤ 600  ⊢ (long)
  have t (j : ℕ) : (r + 64*(v*v) + 16512*v - s + 128*v - 1) / (128*v) ≤ j ↔ r + sqd (8*j+3064) (4096+8*v) ≤ s + sqd (8*j+3064) 4096 := by
    have : sqd (8*j+3064) (4096+8*v) + 128*v*j = sqd (8*j+3064) 4096 + 64*(v*v) + 16512*v := by rify; simp only [sqd_eq]; push_cast; /-> ⊢ (8 * ↑j + 3064 - (4096 + 8 * ↑v)) ^ 2 + 128 * ↑v * ↑j = (8 * ↑j + 3064 - 4096) ^ 2 + 64 * (↑v * ↑v) + 16512 * ↑v -/ ring
    rw [Nat.div_le_iff_le_mul_add_pred (by omega)]; generalize 16512*v = w at *; /-> w : ℕ;  this : sqd (8 * j + 3064) (4096 + 8 * v) + 128 * v * j = sqd (8 * j + 3064) 4096 + 64 * (v * v) + w  ⊢ r + 64 * (v * v) + w - s + 128 * v - 1 ≤ 128 * v * j + (128 * v - 1) ↔ … -/ omega
  generalize (r + 64*(v*v) + 16512*v - s + 128*v - 1) / (128*v) = J at *
  --> J : ℕ;  t : ∀ (j : ℕ), J ≤ j ↔ r + sqd (8 * j + 3064) (4096 + 8 * v) ≤ s + sqd (8 * j + 3064) 4096
  --> ⊢ ∑ j ∈ Finset.range (min n J), chord ((s + 63) / 64 - sqd (600 - v + j) 729) + ∑ j ∈ Finset.range (n - min n J), chord ((r + 63) / 64 - sqd (600 + min n J + j) 729) = ∑ j ∈ Finset.range n, column (min (r - sqd (8 * j + 3064) 4096) (s - sqd (8 * j + 3064) (4096 + 8 * v)))
  conv_rhs => rw [show n = min n J + (n - min n J) by omega, Finset.sum_range_add]
  --> ⊢ … = ∑ x ∈ Finset.range (min n J), column (min (r - sqd (8 * x + 3064) 4096) (s - sqd (8 * x + 3064) (4096 + 8 * v))) + ∑ x ∈ Finset.range (n - min n J), column (min (r - sqd (8 * (min n J + x) + 3064) 4096) (s - sqd (8 * (min n J + x) + 3064) (4096 + 8 * v)))
  refine congrArg₂ _ (Finset.sum_congr rfl fun j hj => ?_) (Finset.sum_congr rfl fun j hj => ?_) <;> rw [c] <;> apply congrArg <;> rw [Finset.mem_range] at hj
  --> j : ℕ;  hj : j < min n J
  --> ⊢ s - 64 * sqd (600 - v + j) 729 = min (r - sqd (8 * j + 3064) 4096) (s - sqd (8 * j + 3064) (4096 + 8 * v))
  · rw [show 64 * sqd (600-v+j) 729 = sqd (8*j+3064) (4096+8*v) by rify; simp only [sqd_eq]; push_cast [v1]; /-> ⊢ 64 * (600 - ↑v + ↑j - 729) ^ 2 = (8 * ↑j + 3064 - (4096 + 8 * ↑v)) ^ 2 -/ ring]
    --> ⊢ s - sqd (8 * j + 3064) (4096 + 8 * v) = …
    have := t j; /-> this : J ≤ j ↔ r + sqd (8 * j + 3064) (4096 + 8 * v) ≤ s + sqd (8 * j + 3064) 4096 -/ omega
  --> j : ℕ;  hj : j < n - min n J
  --> ⊢ r - 64 * sqd (600 + min n J + j) 729 = min (r - sqd (8 * (min n J + j) + 3064) 4096) (s - sqd (8 * (min n J + j) + 3064) (4096 + 8 * v))
  · rw [show 64 * sqd (600+min n J+j) 729 = sqd (8*(min n J+j)+3064) 4096 by rify; simp only [sqd_eq]; push_cast; /-> ⊢ 64 * (600 + min ↑n ↑J + ↑j - 729) ^ 2 = (8 * (min ↑n ↑J + ↑j) + 3064 - 4096) ^ 2 -/ ring]
    --> ⊢ r - sqd (8 * (min n J + j) + 3064) 4096 = …
    have := t (min n J+j); /-> this : J ≤ min n J + j ↔ r + sqd (8 * (min n J + j) + 3064) (4096 + 8 * v) ≤ s + sqd (8 * (min n J + j) + 3064) 4096 -/ omega

lemma count3_eq (w x y r s t : ℕ) (hr : r ≤ 1070000) : ∃ A : Finset Z3, A.card = count3 w x y r s t ∧ ∀ l, l ∈ A ↔
    (1024*‖vec (1/128) l - 0‖)^2 < r ∧ (1024*‖vec (1/128) l - !₂[place w, 0, 0]‖)^2 < s ∧ (1024*‖vec (1/128) l - !₂[place x, place y, 0]‖)^2 < t := by
  let e : ℕ × ℕ × ℕ ↪ Z3 := ⟨fun p => ![p.1-129, p.2.1-129, p.2.2-129], fun p q => by simp [Prod.ext_iff]⟩
  have he (p) : e p = ![(p.1:ℤ)-129, p.2.1-129, p.2.2-129] := rfl
  clear_value e
  have d (p x y) : (1024*‖vec (1/128) (e p) - !₂[place x, place y, 0]‖)^2 = (sqd (8*p.1+3064) x + sqd (8*p.2.1+3064) y + sqd (8*p.2.2+3064) 4096 : ℕ) := by
    rw [mul_pow, norm3]; simp only [Nat.cast_add, sqd_eq]
    --> ⊢ 1024 ^ 2 * (((vec (1 / 128)) (e p) - !₂[place x, place y, 0]).ofLp 0 ^ 2 + ((vec (1 / 128)) (e p) - !₂[place x, place y, 0]).ofLp 1 ^ 2 + ((vec (1 / 128)) (e p) - !₂[place x, place y, 0]).ofLp 2 ^ 2) = (↑(8 * p.1) + ↑3064 - ↑x) ^ 2 + (↑(8 * p.2.1) + ↑3064 - ↑y) ^ 2 + (↑(8 * p.2.2) + ↑3064 - ↑4096) ^ 2
    simp only [he, place, PiLp.sub_apply, vec_apply, Matrix.cons_val_zero, Matrix.cons_val_one, Matrix.cons_val]; push_cast; /-> ⊢ 1024 ^ 2 * ((1 / 128 * (↑p.1 - 129) - (↑x / 1024 - 4)) ^ 2 + (1 / 128 * (↑p.2.1 - 129) - (↑y / 1024 - 4)) ^ 2 + (1 / 128 * (↑p.2.2 - 129) - 0) ^ 2) = (8 * ↑p.1 + 3064 - ↑x) ^ 2 + (8 * ↑p.2.1 + 3064 - ↑y) ^ 2 + (8 * ↑p.2.2 + 3064 - 4096) ^ 2 -/ ring
  have p0 : place 4096 = 0 := by norm_num [place]
  have d1 := (d · w 4096)
  --> d1 : ∀ (x : ℕ × ℕ × ℕ), (1024 * ‖(vec (1 / 128)) (e x) - !₂[place w, place 4096, 0]‖) ^ 2 = ↑(sqd (8 * x.1 + 3064) w + sqd (8 * x.2.1 + 3064) 4096 + sqd (8 * x.2.2 + 3064) 4096)
  have d0 := (d · 4096 4096)
  --> d0 : ∀ (x : ℕ × ℕ × ℕ), (1024 * ‖(vec (1 / 128)) (e x) - !₂[place 4096, place 4096, 0]‖) ^ 2 = ↑(sqd (8 * x.1 + 3064) 4096 + sqd (8 * x.2.1 + 3064) 4096 + sqd (8 * x.2.2 + 3064) 4096)
  rw [p0] at d1 d0
  --> d1 : ∀ (x : ℕ × ℕ × ℕ), (1024 * ‖(vec (1 / 128)) (e x) - !₂[place w, 0, 0]‖) ^ 2 = …
  --> d0 : ∀ (x : ℕ × ℕ × ℕ), (1024 * ‖(vec (1 / 128)) (e x) - !₂[0, 0, 0]‖) ^ 2 = …
  rw [show !₂[(0:ℝ), 0, 0] = 0 by ext i; fin_cases i <;> rfl] at d0
  --> d0 : ∀ (x : ℕ × ℕ × ℕ), (1024 * ‖(vec (1 / 128)) (e x) - 0‖) ^ 2 = …
  obtain ⟨n, hn⟩ : ∃ n, 259 = n := ⟨_, rfl⟩
  refine ⟨((Finset.range n ×ˢ .range n ×ˢ .range n).map e).filter fun l =>
    (1024*‖vec (1/128) l - 0‖)^2 < r ∧ (1024*‖vec (1/128) l - !₂[place w, 0, 0]‖)^2 < s ∧ (1024*‖vec (1/128) l - !₂[place x, place y, 0]‖)^2 < t, ?_, fun l => ?_⟩
  --> ⊢ {l ∈ Finset.map e (Finset.range n ×ˢ Finset.range n ×ˢ Finset.range n) | …}.card = count3 w x y r s t
  · simp only [Finset.card_filter, Finset.sum_map, d, d0, d1, Nat.cast_lt, Finset.sum_product, count3, slabFast_eq, slab, column, hn]
    refine Finset.sum_congr rfl fun i _ => ?_
    --> i : ℕ;  x✝ : i ∈ Finset.range n  ⊢ (long)
    split_ifs with c
    --> c : min (min (r - sqd (8 * i + 3064) 4096) (s - sqd (8 * i + 3064) w)) (t - sqd (8 * i + 3064) x) = 0
    --> ⊢ (∑ x_1 ∈ Finset.range n, ∑ x_2 ∈ Finset.range n, if sqd (8 * i + 3064) 4096 + sqd (8 * x_1 + 3064) 4096 + sqd (8 * x_2 + 3064) 4096 < r ∧ sqd (8 * i + 3064) w + sqd (8 * x_1 + 3064) 4096 + sqd (8 * x_2 + 3064) 4096 < s ∧ sqd (8 * i + 3064) x + sqd (8 * x_1 + 3064) y + sqd (8 * x_2 + 3064) 4096 < t then 1 else 0) = 0
    · exact Finset.sum_eq_zero fun _ _ => Finset.sum_eq_zero fun _ _ => if_neg (by omega)
    --> c : ¬min (min (r - sqd (8 * i + 3064) 4096) (s - sqd (8 * i + 3064) w)) (t - sqd (8 * i + 3064) x) = 0
    --> ⊢ (long)
    · exact Finset.sum_congr rfl fun _ _ => Finset.sum_congr rfl fun _ _ => if_congr (by omega) rfl rfl
  --> l : Z3
  --> ⊢ l ∈ {l ∈ Finset.map e (Finset.range n ×ˢ Finset.range n ×ˢ Finset.range n) | …} ↔ (1024 * ‖(vec (1 / 128)) l - 0‖) ^ 2 < ↑r ∧ (1024 * ‖(vec (1 / 128)) l - !₂[place w, 0, 0]‖) ^ 2 < ↑s ∧ (1024 * ‖(vec (1 / 128)) l - !₂[place x, place y, 0]‖) ^ 2 < ↑t
  · rw [Finset.mem_filter, and_iff_right_iff_imp]
    --> ⊢ … → l ∈ Finset.map e (Finset.range n ×ˢ Finset.range n ×ˢ Finset.range n)
    rintro ⟨h, -⟩
    --> h : (1024 * ‖(vec (1 / 128)) l - 0‖) ^ 2 < ↑r
    have b (i) : |l i| < 130 := by
      have h := lt_of_pow_lt_pow_left₀ 2 (b := (1040:ℝ)) (by norm_num) (h.trans_le (by norm_cast; /-> ⊢ r ≤ 1040 ^ 2 -/ omega))
      --> h : 1024 * ‖(vec (1 / 128)) l - 0‖ < 1040
      have := PiLp.norm_apply_le (vec (1/128) l) i
      --> this : ‖((vec (1 / 128)) l).ofLp i‖ ≤ ‖(vec (1 / 128)) l‖
      simp at this h; rify; /-> this : 128⁻¹ * |↑(l i)| ≤ ‖(vec 128⁻¹) l‖;  h : 1024 * ‖(vec 128⁻¹) l‖ < 1040  ⊢ |↑(l i)| < 130 -/ linarith
    simp only [abs_lt] at b
    --> b : ∀ (i : Fin 3), -130 < l i ∧ l i < 130
    refine Finset.mem_map.2 ⟨((l 0+129).toNat, (l 1+129).toNat, (l 2+129).toNat), by have := b 0; have := b 1; have := b 2; simp only [Finset.mem_product, Finset.mem_range]; omega, ?_⟩
    --> ⊢ e ((l 0 + 129).toNat, (l 1 + 129).toNat, (l 2 + 129).toNat) = l
    ext i; have := b i; /-> i : Fin 3;  this : -130 < l i ∧ l i < 130  ⊢ e ((l 0 + 129).toNat, (l 1 + 129).toNat, (l 2 + 129).toNat) i = l i -/ fin_cases i <;> simp [he] at this ⊢ <;> omega

lemma radius_lo {e d : ℝ} (he : e < 0.4999) (h : (1024*d)^2 < radius 0 e) : d < 0.9932 - e := by
  have := lt_of_pow_lt_pow_left₀ 2 (b := 1024*(0.9932-e)) (by linarith) (h.trans_le ?_)
  --> this : 1024 * d < 1024 * (0.9932 - e)
  · linarith
  --> ⊢ ↑(radius 0 e) ≤ (1024 * (0.9932 - e)) ^ 2
  rw [radius, if_pos rfl]
  --> ⊢ ↑(flo ((1024 * (0.9932 - e)) ^ 2) 22 0) ≤ (1024 * (0.9932 - e)) ^ 2
  exact (flo_spec _ 22 0).1.elim (fun e => by rw [e, Nat.cast_zero]; positivity) id
lemma radius_hi {e d : ℝ} (he : e < 0.4999) (d0 : 0 ≤ d) (h : d ≤ 1.0068 + e) : (1024*d)^2 < radius 1 e := by
  refine Nat.lt_of_floor_lt (Nat.lt_succ_of_le ((flo_spec _ 22 0).2 _ ?_ ?_))
  --> ⊢ ⌊(1024 * d) ^ 2⌋₊ < 0 + 2 ^ 22
  · rw [Nat.floor_lt (sq_nonneg _)]; grw [show d ≤ 1.6 by linarith]; /-> ⊢ (1024 * 1.6) ^ 2 < ↑(0 + 2 ^ 22) -/ norm_num
  --> ⊢ ↑⌊(1024 * d) ^ 2⌋₊ ≤ (1024 * (1.0068 + e)) ^ 2
  · grw [Nat.floor_le (sq_nonneg _), h]

lemma Ov_scale {s t x : ℝ} (s0 : 0.9 ≤ s) (h : t = s + 1e-14) (t1 : t ≤ 1.1) (x0 : 0 ≤ x) : t^3 * Ov (x/t) ≤ s^3 * Ov (x/s) + 1e-13 := by
  have e {s : ℝ} (h : 0 < s) : s^3 * Ov (x/s) = max (2*s-x) 0^2 * (4*s+x) / 16 := by
    rw [Ov, show max (2-x/s) 0 = max (2*s-x) 0 / s by rw [← max_div_div_right h.le, zero_div]; congr 1; field_simp]; /-> ⊢ s ^ 3 * ((max (2 * s - x) 0 / s) ^ 2 * (4 + x / s) / 16) = max (2 * s - x) 0 ^ 2 * (4 * s + x) / 16 -/ field_simp
  rw [e (by linarith), e (by linarith)]
  --> ⊢ max (2 * t - x) 0 ^ 2 * (4 * t + x) / 16 ≤ max (2 * s - x) 0 ^ 2 * (4 * s + x) / 16 + 1e-13
  rcases le_total (2*t-x) 0 with a | a
  --> a : 2 * t - x ≤ 0
  · rw [max_eq_right a, max_eq_right (by linarith)]; /-> ⊢ 0 ^ 2 * (4 * t + x) / 16 ≤ 0 ^ 2 * (4 * s + x) / 16 + 1e-13 -/ norm_num
  --> a : 0 ≤ 2 * t - x
  rcases le_total (2*s-x) 0 with b | b
  --> b : 2 * s - x ≤ 0
  · grw [max_eq_left a, max_eq_right b, show 4*t+x ≤ 10 by linarith, show 2*t-x ≤ 2e-14 by linarith]; /-> ⊢ 2e-14 ^ 2 * 10 / 16 ≤ 0 ^ 2 * (4 * s + x) / 16 + 1e-13 -/ norm_num
  --> b : 0 ≤ 2 * s - x
  · rw [max_eq_left a, max_eq_left b]; subst h; /-> t1 : s + 1e-14 ≤ 1.1;  a : 0 ≤ 2 * (s + 1e-14) - x  ⊢ (2 * (s + 1e-14) - x) ^ 2 * (4 * (s + 1e-14) + x) / 16 ≤ (2 * s - x) ^ 2 * (4 * s + x) / 16 + 1e-13 -/ nlinarith

structure Good (m : ℝ) (S : Sea η) : Prop extends Sm η m where
  inn : ∀ k, nr η k ≤ 1 - 1e-15 → k ∈ S.F
  out : ∀ k ∈ S.F, nr η k ≤ 1 + 1e-15
  lo : (1 - 1e-15) * m^2 ≤ S.F.card
  hi : S.F.card ≤ (1 + 1e-15) * m^2

variable {S : Sea η}
lemma nr_off (η k q) : nr η (k+q) = ‖vec η k - vec η (-q)‖ := by simp [nr]
lemma nr_off0 (η k) : nr η k = ‖vec η k - 0‖ := by simp [nr]
lemma Good.s_mem (h : Good m S) (q) : (1 - Ov (nr η q) - 2e-13) * m^2 ≤ S.s q ∧ S.s q ≤ (1 - Ov (nr η q) + 2e-13) * m^2 := by
  have a := cnt_le h.pos (s := S.F.filter (· + q ∈ S.F)) (vol_lens 0 (vec η (-q)) (s := 1+1e-14) (by norm_num)).le
    (mul_nonneg (by positivity) (Ov_nonneg (by positivity))) fun k hk x hx => by
    --> k : Z3;  hk : k ∈ {x ∈ S.F | x + q ∈ S.F};  x : Space;  hx : ‖x - (vec η) k‖ ≤ 0.87 * η
    --> ⊢ x ∈ Metric.closedBall 0 (1 + 1e-14) ∩ Metric.closedBall ((vec η) (-q)) (1 + 1e-14)
    have := (Finset.mem_filter.1 hk).imp (h.out _) (h.out _)
    --> this : nr η k ≤ 1 + 1e-15 ∧ nr η (k + q) ≤ 1 + 1e-15
    constructor <;> rw [mem_closedBall_iff_norm] <;> linarith [this.1, this.2, nr_off η k q, nr_off0 η k, (near hx 0).1, (near hx (vec η (-q))).1, h.le]
  --> a : ↑{x ∈ S.F | x + q ∈ S.F}.card * η ^ 3 ≤ 4 * π / 3 * (1 + 1e-14) ^ 3 * Ov (‖(vec η) (-q) - 0‖ / (1 + 1e-14))
  have b := cnt_ge h.pos (s := S.F.filter (· + q ∈ S.F)) (vol_lens 0 (vec η (-q)) (s := 1-1e-14) (by norm_num)).ge fun x hx k hk => by
    --> x : Space;  hx : x ∈ Metric.closedBall 0 (1 - 1e-14) ∩ Metric.closedBall ((vec η) (-q)) (1 - 1e-14)
    --> k : Z3;  hk : ‖x - (vec η) k‖ ≤ 0.87 * η  ⊢ k ∈ {x ∈ S.F | x + q ∈ S.F}
    simp only [mem_inter_iff, mem_closedBall_iff_norm] at hx
    --> hx : ‖x - 0‖ ≤ 1 - 1e-14 ∧ ‖x - (vec η) (-q)‖ ≤ 1 - 1e-14
    refine Finset.mem_filter.2 ⟨h.inn _ ?_, h.inn _ ?_⟩ <;> linarith [hx.1, hx.2, nr_off η k q, nr_off0 η k, (near hk 0).2, (near hk (vec η (-q))).2, h.le]
  --> b : 4 * π / 3 * (1 - 1e-14) ^ 3 * Ov (‖(vec η) (-q) - 0‖ / (1 - 1e-14)) ≤ ↑{x ∈ S.F | x + q ∈ S.F}.card * η ^ 3
  rw [mul_assoc, ← nr_off0, nr_neg] at a b
  --> a : ↑{x ∈ S.F | x + q ∈ S.F}.card * η ^ 3 ≤ 4 * π / 3 * ((1 + 1e-14) ^ 3 * Ov (nr η q / (1 + 1e-14)))
  --> b : 4 * π / 3 * ((1 - 1e-14) ^ 3 * Ov (nr η q / (1 - 1e-14))) ≤ ↑{x ∈ S.F | x + q ∈ S.F}.card * η ^ 3
  have c := Ov_scale (s := 1) (by norm_num) rfl (by norm_num) (nr_nonneg η q)
  --> c : (1 + 1e-14) ^ 3 * Ov (nr η q / (1 + 1e-14)) ≤ 1 ^ 3 * Ov (nr η q / 1) + 1e-13
  have d := Ov_scale (s := 1-1e-14) (t := 1) (by norm_num) (by norm_num) (by norm_num) (nr_nonneg η q)
  --> d : 1 ^ 3 * Ov (nr η q / 1) ≤ (1 - 1e-14) ^ 3 * Ov (nr η q / (1 - 1e-14)) + 1e-13
  rw [div_one] at c d
  --> c : (1 + 1e-14) ^ 3 * Ov (nr η q / (1 + 1e-14)) ≤ 1 ^ 3 * Ov (nr η q) + 1e-13
  --> d : 1 ^ 3 * Ov (nr η q) ≤ (1 - 1e-14) ^ 3 * Ov (nr η q / (1 - 1e-14)) + 1e-13
  rw [S.s_eq]
  --> ⊢ (1 - Ov (nr η q) - 2e-13) * m ^ 2 ≤ ↑S.F.card - ↑{x ∈ S.F | x + q ∈ S.F}.card ∧ ↑S.F.card - ↑{x ∈ S.F | x + q ∈ S.F}.card ≤ (1 - Ov (nr η q) + 2e-13) * m ^ 2
  constructor <;> linarith [h.up a, h.dn b, h.lo, h.hi, sq_nonneg m, mul_le_mul_of_nonneg_left c (sq_nonneg m), mul_le_mul_of_nonneg_left d (sq_nonneg m)]

lemma lens_eq : lens = Ov := rfl
lemma Good.sHi (h : Good m S) {q a b} (B : Bin a b (nr η q)) : Le (S.s q) (sHi b * m^2) :=
  ⟨S.s0 q, (h.s_mem q).2.trans (by gcongr; rw [Numerics.sHi, lens_eq]; /-> ⊢ 1 - Ov (nr η q) + 2e-13 ≤ 1 - Ov b + 1e-12 -/ linarith [Ov_anti (nr_nonneg ..) B.2.2])⟩
lemma Good.sLo (h : Good m S) {q a b} (B : Bin a b (nr η q)) : Le (sLo a * m^2) (S.s q) := by
  rw [Numerics.sLo]; refine ⟨by positivity, ?_⟩
  --> ⊢ max (1 - lens a - 1e-12) 0 * m ^ 2 ≤ S.s q
  rw [max_mul_of_nonneg _ _ (sq_nonneg m), zero_mul, lens_eq]
  --> ⊢ max ((1 - Ov a - 1e-12) * m ^ 2) 0 ≤ S.s q
  exact max_le (le_trans (by gcongr ?_ * _; linarith [Ov_anti B.1 B.2.1]) (h.s_mem q).1) (S.s0 q)

def Sea.t3 (S : Sea η) (Q q : Z3) : ℝ := ∑ k ∈ S.F, S.n (k+Q) * S.n (k+q)

lemma exists_iso2 {a b c d : Space} (h1 : ‖a‖ = ‖c‖) (h2 : ‖b‖ = ‖d‖) (h : ⟪b, a⟫ = ⟪d, c⟫) : ∃ R : Space ≃ₗᵢ[ℝ] Space, R a = c ∧ R b = d := by
  obtain ⟨R, rfl⟩ := exists_iso h1
  --> R : Space ≃ₗᵢ[ℝ] Space;  h1 : ‖a‖ = ‖R a‖;  h : ⟪b, a⟫ = ⟪d, R a⟫  ⊢ ∃ R_1, R_1 a = R a ∧ R_1 b = d
  refine ⟨R.trans (ℝ ∙ (R b - d))ᗮ.reflection, ?_⟩
  --> ⊢ (R.trans (ℝ ∙ (R b - d))ᗮ.reflection) a = R a ∧ (R.trans (ℝ ∙ (R b - d))ᗮ.reflection) b = d
  rw [R.trans_apply, R.trans_apply]
  --> ⊢ (ℝ ∙ (R b - d))ᗮ.reflection (R a) = R a ∧ (ℝ ∙ (R b - d))ᗮ.reflection (R b) = d
  refine ⟨Submodule.reflection_mem_subspace_eq_self ?_, Submodule.reflection_sub (by simpa)⟩
  --> ⊢ R a ∈ (ℝ ∙ (R b - d))ᗮ
  rw [Submodule.mem_orthogonal_singleton_iff_inner_right]; /-> ⊢ ⟪R b - d, R a⟫ = 0 -/ simp [inner_sub_left, h]

lemma Good.triv (h : Good m S) (Q q) : 2 * (0:ℕ) * m^2 ≤ S.t3 Q q ∧ S.t3 Q q ≤ 2 * (1:ℕ) * m^2 := by
  refine ⟨le_trans (by simp) (Finset.sum_nonneg fun _ _ => mul_nonneg (S.n0 _) (S.n0 _)),
    (Finset.sum_le_sum fun _ _ => mul_le_one₀ (sub_nonneg.1 (S.n1 _)) (S.n0 _) (sub_nonneg.1 (S.n1 _))).trans ?_⟩
  --> ⊢ ∑ i ∈ S.F, 1 ≤ 2 * ↑1 * m ^ 2
  simp; /-> ⊢ ↑S.F.card ≤ 2 * m ^ 2 -/ linarith [h.hi, sq_nonneg m]

lemma Good.triple (h : Good m S) {Q q} (R : Space ≃ₗᵢ[ℝ] Space) {w x y d1 d2 : ℝ} (h1 : ‖R (vec η (-Q)) - !₂[w, 0, 0]‖ ≤ d1)
    (h2 : ‖R (vec η (-q)) - !₂[x, y, 0]‖ ≤ d2) : triple 0 w x y d1 d2 * m^2 ≤ S.t3 Q q ∧ S.t3 Q q ≤ triple 1 w x y d1 d2 * m^2 := by
  simp only [Numerics.triple]
  split_ifs with c
  swap; /-> c : ¬(d1 + |w - place (snap w)| < 0.4999 ∧ d2 + √((x - place (snap x)) ^ 2 + (y - place (snapY y)) ^ 2) < 0.4999)  ⊢ 2 * ↑0 * m ^ 2 ≤ S.t3 Q q ∧ S.t3 Q q ≤ 2 * ↑1 * m ^ 2 -/ exact h.triv Q q
  --> c : d1 + |w - place (snap w)| < 0.4999 ∧ d2 + √((x - place (snap x)) ^ 2 + (y - place (snapY y)) ^ 2) < 0.4999
  --> ⊢ ↑(count3 (snap w) (snap x) (snapY y) (radius 0 0) (radius 0 (d1 + |w - place (snap w)|)) (radius 0 (d2 + √((x - place (snap x)) ^ 2 + (y - place (snapY y)) ^ 2)))) / 2097152 / (4 * π / 3) * m ^ 2 ≤ S.t3 Q q ∧ S.t3 Q q ≤ ↑(count3 (snap w) (snap x) (snapY y) (radius 1 0) (radius 1 (d1 + |w - place (snap w)|)) (radius 1 (d2 + √((x - place (snap x)) ^ 2 + (y - place (snapY y)) ^ 2)))) / 2097152 / (4 * π / 3) * m ^ 2
  have a1 : ‖R (vec η (-Q)) - !₂[place (snap w), 0, 0]‖ ≤ d1 + |w - place (snap w)| :=
    (norm_sub_le_norm_sub_add_norm_sub ..).trans (add_le_add h1 (by simp [EuclideanSpace.norm_eq, Fin.sum_univ_three, sqrt_sq_eq_abs]))
  have a2 : ‖R (vec η (-q)) - !₂[place (snap x), place (snapY y), 0]‖ ≤ d2 + √((x - place (snap x))^2 + (y - place (snapY y))^2) :=
    (norm_sub_le_norm_sub_add_norm_sub ..).trans (add_le_add h2 (by simp [EuclideanSpace.norm_eq, Fin.sum_univ_three]))
  have a0 : ‖R (vec η (-0)) - 0‖ ≤ 0 := by simp
  have e : S.t3 Q q = (S.F.filter fun k => k+Q ∈ S.F ∧ k+q ∈ S.F).card := by
    simp only [Sea.t3, Sea.n, ite_zero_mul_ite_zero, mul_one, Finset.sum_boole]
  have n {k p : Z3} {l o : Space} {e : ℝ} (a : ‖R (vec η (-p)) - o‖ ≤ e) (b : ‖R (vec η k) - l‖ ≤ 0.87*η + 0.87*(1/128)) :
      nr η (k+p) ≤ ‖l - o‖ + e + 0.006799 ∧ ‖l - o‖ ≤ nr η (k+p) + e + 0.006799 := by
    rw [nr_off, ← R.norm_map, map_sub]
    --> ⊢ ‖R ((vec η) k) - R ((vec η) (-p))‖ ≤ ‖l - o‖ + e + 6799e-6 ∧ ‖l - o‖ ≤ ‖R ((vec η) k) - R ((vec η) (-p))‖ + e + 6799e-6
    have a := near a l; have b := near b (R (vec η (-p)))
    --> a : ‖R ((vec η) (-p)) - l‖ ≤ ‖o - l‖ + e ∧ ‖o - l‖ ≤ ‖R ((vec η) (-p)) - l‖ + e
    --> b : ‖R ((vec η) k) - R ((vec η) (-p))‖ ≤ ‖l - R ((vec η) (-p))‖ + (0.87 * η + 0.87 * (1 / 128)) ∧ ‖l - R ((vec η) (-p))‖ ≤ ‖R ((vec η) k) - R ((vec η) (-p))‖ + (0.87 * η + 0.87 * (1 / 128))
    simp only [norm_sub_rev _ l] at a
    --> a : ‖l - R ((vec η) (-p))‖ ≤ ‖l - o‖ + e ∧ ‖l - o‖ ≤ ‖l - R ((vec η) (-p))‖ + e
    constructor <;> linarith [a.1, a.2, b.1, b.2, h.le]
  have r0 (s) : radius s 0 ≤ 1070000 := by
    have (x : ℝ) (hx : x ≤ (1069999:ℕ)) : flo x 22 0 ≤ 1069999 := (flo_spec x 22 0).1.elim (by omega) fun e => Nat.cast_le.1 (e.trans hx)
    unfold radius; split_ifs <;> grw [this _ (by norm_num)]; /-> h✝ : s = 0  ⊢ 1069999 ≤ 1070000 -/ norm_num
  have := h.m0; have := h.pos
  --> this✝ : 0 < m;  this : 0 < η
  rw [e, h.eq]; constructor
  --> ⊢ … / (m ^ 2 * η ^ 3) * m ^ 2 ≤ ↑{k ∈ S.F | k + Q ∈ S.F ∧ k + q ∈ S.F}.card
  · obtain ⟨A, eA, hA⟩ := count3_eq (snap w) (snap x) (snapY y) _ (radius 0 (d1 + |w - place (snap w)|)) (radius 0 (d2 + √((x - place (snap x))^2 + (y - place (snapY y))^2))) (r0 0)
    --> A : Finset Z3
    --> eA : A.card = count3 (snap w) (snap x) (snapY y) (radius 0 0) (radius 0 (d1 + |w - place (snap w)|)) (radius 0 (d2 + √((x - place (snap x)) ^ 2 + (y - place (snapY y)) ^ 2)))
    --> hA : ∀ (l : Z3), l ∈ A ↔ (1024 * ‖(vec (1 / 128)) l - 0‖) ^ 2 < ↑(radius 0 0) ∧ (1024 * ‖(vec (1 / 128)) l - !₂[place (snap w), 0, 0]‖) ^ 2 < ↑(radius 0 (d1 + |w - place (snap w)|)) ∧ (1024 * ‖(vec (1 / 128)) l - !₂[place (snap x), place (snapY y), 0]‖) ^ 2 < ↑(radius 0 (d2 + √((x - place (snap x)) ^ 2 + (y - place (snapY y)) ^ 2)))
    rw [← eA]
    --> ⊢ ↑A.card / 2097152 / (m ^ 2 * η ^ 3) * m ^ 2 ≤ ↑{k ∈ S.F | k + Q ∈ S.F ∧ k + q ∈ S.F}.card
    have := cnt_cmp (h := 1/128) (by norm_num) h.pos (s := A) (t := S.F.filter fun k => k+Q ∈ S.F ∧ k+q ∈ S.F) R.symm fun l hl k b => by
      --> l : Z3;  hl : l ∈ A;  k : Z3
      --> b : ‖R.symm ((vec (1 / 128)) l) - (vec η) k‖ ≤ 0.87 * (1 / 128) + 0.87 * η
      --> ⊢ k ∈ {k ∈ S.F | k + Q ∈ S.F ∧ k + q ∈ S.F}
      rw [← R.norm_map, map_sub, R.apply_symm_apply, norm_sub_rev, add_comm] at b
      --> b : ‖R ((vec η) k) - (vec (1 / 128)) l‖ ≤ 0.87 * η + 0.87 * (1 / 128)
      obtain ⟨l0, l1, l2⟩ := (hA l).1 hl
      --> l0 : (1024 * ‖(vec (1 / 128)) l - 0‖) ^ 2 < ↑(radius 0 0)
      --> l1 : (1024 * ‖(vec (1 / 128)) l - !₂[place (snap w), 0, 0]‖) ^ 2 < ↑(radius 0 (d1 + |w - place (snap w)|))
      --> l2 : (1024 * ‖(vec (1 / 128)) l - !₂[place (snap x), place (snapY y), 0]‖) ^ 2 < ↑(radius 0 (d2 + √((x - place (snap x)) ^ 2 + (y - place (snapY y)) ^ 2)))
      refine Finset.mem_filter.2 ⟨add_zero k ▸ h.inn _ ?_, h.inn _ ?_, h.inn _ ?_⟩ <;>
        linarith [(n a0 b).1, (n a1 b).1, (n a2 b).1, radius_lo (by norm_num) l0, radius_lo c.1 l1, radius_lo c.2 l2]
    --> this : ↑A.card * (1 / 128) ^ 3 ≤ ↑{k ∈ S.F | k + Q ∈ S.F ∧ k + q ∈ S.F}.card * η ^ 3
    field_simp; /-> ⊢ ↑A.card ≤ 2097152 * η ^ 3 * ↑{k ∈ S.F | k + Q ∈ S.F ∧ k + q ∈ S.F}.card -/ linarith
  --> ⊢ ↑{k ∈ S.F | k + Q ∈ S.F ∧ k + q ∈ S.F}.card ≤ … / (m ^ 2 * η ^ 3) * m ^ 2
  · obtain ⟨A, eA, hA⟩ := count3_eq (snap w) (snap x) (snapY y) _ (radius 1 (d1 + |w - place (snap w)|)) (radius 1 (d2 + √((x - place (snap x))^2 + (y - place (snapY y))^2))) (r0 1)
    --> A : Finset Z3
    --> eA : A.card = count3 (snap w) (snap x) (snapY y) (radius 1 0) (radius 1 (d1 + |w - place (snap w)|)) (radius 1 (d2 + √((x - place (snap x)) ^ 2 + (y - place (snapY y)) ^ 2)))
    --> hA : ∀ (l : Z3), l ∈ A ↔ (1024 * ‖(vec (1 / 128)) l - 0‖) ^ 2 < ↑(radius 1 0) ∧ (1024 * ‖(vec (1 / 128)) l - !₂[place (snap w), 0, 0]‖) ^ 2 < ↑(radius 1 (d1 + |w - place (snap w)|)) ∧ (1024 * ‖(vec (1 / 128)) l - !₂[place (snap x), place (snapY y), 0]‖) ^ 2 < ↑(radius 1 (d2 + √((x - place (snap x)) ^ 2 + (y - place (snapY y)) ^ 2)))
    rw [← eA]
    --> ⊢ ↑{k ∈ S.F | k + Q ∈ S.F ∧ k + q ∈ S.F}.card ≤ ↑A.card / 2097152 / (m ^ 2 * η ^ 3) * m ^ 2
    have := cnt_cmp (g := 1/128) h.pos (by norm_num) (t := A) (s := S.F.filter fun k => k+Q ∈ S.F ∧ k+q ∈ S.F) R fun k hk l b => by
      --> k : Z3;  hk : k ∈ {k ∈ S.F | k + Q ∈ S.F ∧ k + q ∈ S.F};  l : Z3
      --> b : ‖R ((vec η) k) - (vec (1 / 128)) l‖ ≤ 0.87 * η + 0.87 * (1 / 128)  ⊢ l ∈ A
      obtain ⟨l0, l1, l2⟩ := Finset.mem_filter.1 hk
      --> l0 : k ∈ S.F;  l1 : k + Q ∈ S.F;  l2 : k + q ∈ S.F
      refine (hA l).2 ⟨radius_hi (by norm_num) (norm_nonneg _) ?_, radius_hi c.1 (norm_nonneg _) ?_, radius_hi c.2 (norm_nonneg _) ?_⟩ <;>
        linarith [(n a0 b).2, (n a1 b).2, (n a2 b).2, h.out (k+0) (by simpa), h.out _ l1, h.out _ l2]
    --> this : ↑{k ∈ S.F | k + Q ∈ S.F ∧ k + q ∈ S.F}.card * η ^ 3 ≤ ↑A.card * (1 / 128) ^ 3
    field_simp; /-> ⊢ ↑{k ∈ S.F | k + Q ∈ S.F ∧ k + q ∈ S.F}.card * 2097152 * η ^ 3 ≤ ↑A.card -/ linarith

abbrev GB (g i : ℕ) (x : ℝ) := Bin (grid g i) (grid g (i+1)) x
lemma Good.tri (h : Good m S) {Q q p i j} (hp : GB 0 p (nr η Q)) (hi : GB 0 i (nr η q)) (hj : Ang j (vec η q) (vec η Q)) :
    tri 0 p i j * m^2 ≤ S.t3 Q q ∧ S.t3 Q q ≤ tri 1 p i j * m^2 := by
  simp only [Numerics.tri]
  split_ifs with c
  swap; /-> c : ¬(nearer p i j = 1 ∧ 5e-4 < min (min (oT p) (oT i)) (o3 p i j) ∧ 2e-2 < min (sT p) (sT i))  ⊢ 2 * ↑0 * m ^ 2 ≤ S.t3 Q q ∧ S.t3 Q q ≤ 2 * ↑1 * m ^ 2 -/ exact h.triv Q q
  --> c : nearer p i j = 1 ∧ 5e-4 < min (min (oT p) (oT i)) (o3 p i j) ∧ 2e-2 < min (sT p) (sT i)  ⊢ (long)
  obtain ⟨-, θ, t1, t2, e⟩ := hj
  --> θ : ℝ;  t1 : ↑j * π / 160 ≤ θ;  t2 : θ ≤ ↑(j + 1) * π / 160
  --> e : ⟪(vec η) q, (vec η) Q⟫ = ‖(vec η) q‖ * ‖(vec η) Q‖ * cos θ  ⊢ (long)
  obtain ⟨R, r1, r2⟩ := exists_iso2 (a := vec η (-Q)) (b := vec η (-q)) (c := !₂[nr η Q, 0, 0]) (d := !₂[nr η q * cos θ, nr η q * sin θ, 0])
    (by rw [← nr]; /-> ⊢ nr η (-Q) = ‖!₂[nr η Q, 0, 0]‖ -/ simp [EuclideanSpace.norm_eq, Fin.sum_univ_three, nr_nonneg])
    (by rw [← nr]; /-> ⊢ nr η (-q) = ‖!₂[nr η q * cos θ, nr η q * sin θ, 0]‖ -/ simp [EuclideanSpace.norm_eq, Fin.sum_univ_three, nr_nonneg, mul_pow, ← mul_add])
    (by rw [map_neg, map_neg, inner_neg_neg, e]; simp [inner3, nr]; /-> ⊢ ‖(vec η) q‖ * ‖(vec η) Q‖ * cos θ = ‖(vec η) q‖ * cos θ * ‖(vec η) Q‖ -/ ring)
  --> R : Space ≃ₗᵢ[ℝ] Space;  r1 : R ((vec η) (-Q)) = !₂[nr η Q, 0, 0]
  --> r2 : R ((vec η) (-q)) = !₂[nr η q * cos θ, nr η q * sin θ, 0]  ⊢ (long)
  obtain ⟨_, _, _⟩ := hp; obtain ⟨_, _, i2⟩ := hi
  --> left✝³ : 0 ≤ grid 0 p;  left✝² : grid 0 p ≤ nr η Q;  right✝ : nr η Q ≤ grid 0 (p + 1)
  --> left✝¹ : 0 ≤ grid 0 i;  left✝ : grid 0 i ≤ nr η q;  i2 : nr η q ≤ grid 0 (i + 1)  ⊢ (long)
  apply h.triple R
  --> ⊢ ‖R ((vec η) (-Q)) - !₂[(grid 0 p + grid 0 (p + 1)) / 2, 0, 0]‖ ≤ (grid 0 (p + 1) - grid 0 p) / 2
  · rw [r1]; simp [EuclideanSpace.norm_eq, Fin.sum_univ_three, sqrt_sq_eq_abs, abs_le]; /-> ⊢ (grid 0 p + grid 0 (p + 1)) / 2 ≤ nr η Q + (grid 0 (p + 1) - grid 0 p) / 2 ∧ nr η Q ≤ (grid 0 (p + 1) - grid 0 p) / 2 + (grid 0 p + grid 0 (p + 1)) / 2 -/ constructor <;> linarith
  --> ⊢ ‖R ((vec η) (-q)) - !₂[(grid 0 i + grid 0 (i + 1)) / 2 * cos ((↑j + 0.5) * π / 160), (grid 0 i + grid 0 (i + 1)) / 2 * sin ((↑j + 0.5) * π / 160), 0]‖ ≤ √(((grid 0 (i + 1) - grid 0 i) / 2) ^ 2 + grid 0 (i + 1) * ((grid 0 i + grid 0 (i + 1)) / 2) * (π / 320) ^ 2)
  · rw [r2]; apply le_sqrt_of_sq_le
    --> ⊢ ‖!₂[nr η q * cos θ, nr η q * sin θ, 0] - …‖ ^ 2 ≤ … + …
    have a : |nr η q - (grid 0 i + grid 0 (i+1))/2| ≤ (grid 0 (i+1) - grid 0 i)/2 := by rw [abs_le]; /-> ⊢ -((grid 0 (i + 1) - grid 0 i) / 2) ≤ … ∧ nr η q - (grid 0 i + grid 0 (i + 1)) / 2 ≤ (grid 0 (i + 1) - grid 0 i) / 2 -/ constructor <;> linarith
    have b : |θ - (j+0.5)*π/160| ≤ π/320 := by push_cast at t2; rw [abs_le]; /-> t2 : θ ≤ (↑j + 1) * π / 160  ⊢ -(π / 320) ≤ θ - (↑j + 0.5) * π / 160 ∧ θ - (↑j + 0.5) * π / 160 ≤ π / 320 -/ constructor <;> linarith
    have r0 : 0 ≤ (grid 0 i + grid 0 (i+1))/2 := by linarith
    have := nr_nonneg η q
    --> this : 0 ≤ nr η q
    generalize (grid 0 i + grid 0 (i+1))/2 = r at *
    --> r : ℝ;  a : |nr η q - r| ≤ (grid 0 (i + 1) - grid 0 i) / 2;  r0 : 0 ≤ r
    --> ⊢ ‖… - !₂[r * cos ((↑j + 0.5) * π / 160), r * sin ((↑j + 0.5) * π / 160), 0]‖ ^ 2 ≤ … + grid 0 (i + 1) * r * (π / 320) ^ 2
    generalize (j+0.5)*π/160 = t at *
    --> t : ℝ;  b : |θ - t| ≤ π / 320  ⊢ ‖… - !₂[r * cos t, r * sin t, 0]‖ ^ 2 ≤ …
    have := this.trans i2
    --> this : 0 ≤ grid 0 (i + 1)
    grw [← a, ← b, ← i2]
    --> ⊢ … ≤ |nr η q - r| ^ 2 + nr η q * r * |θ - t| ^ 2
    have c := one_sub_sq_div_two_le_cos (x := θ-t)
    --> c : 1 - (θ - t) ^ 2 / 2 ≤ cos (θ - t)
    rw [cos_sub] at c; rw [norm3]; simp
    --> c : 1 - (θ - t) ^ 2 / 2 ≤ cos θ * cos t + sin θ * sin t
    --> ⊢ (nr η q * cos θ - r * cos t) ^ 2 + (nr η q * sin θ - r * sin t) ^ 2 ≤ (nr η q - r) ^ 2 + nr η q * r * (θ - t) ^ 2
    linear_combination 2 * nr η q * r * c + nr η q^2 * sin_sq_add_cos_sq θ + r^2 * sin_sq_add_cos_sq t
end

-- Bound
noncomputable section
open Finset Real Numerics

namespace Sea
variable {η : ℝ} (S : Sea η)
lemma shift (q) (f : Z3 → ℝ) : ∑ k ∈ S.F, S.n (k+q) * f (k+q) = ∑ k ∈ S.F, S.n (k + -q) * f k := by
  simp only [n, ite_mul, zero_mul, ← sum_filter]
  --> ⊢ ∑ a ∈ S.F with a + q ∈ S.F, 1 * f (a + q) = ∑ a ∈ S.F with a + -q ∈ S.F, 1 * f a
  exact sum_equiv (Equiv.addRight q) (by simp [and_comm]) (by simp)
lemma sum_n1 (q) : ∑ k ∈ S.F, S.n (k+q) = S.F.card - S.s q := by simp [s]
def op (Q q : Z3) (s : ℝ) : ℝ := ∑ k ∈ S.F, (1 - S.n (k+Q))^2 * max (s * S.sg q (Q-q) k) 0^2
def hph (Q q : Z3) : ℝ := ∑ k ∈ S.F, S.n (k+Q)^2 * (1 - S.n (k+q))^2
macro "occ" : tactic => `(tactic| (simp only [Sea.sg, Sea.n]; split_ifs <;> norm_num))
lemma op_sym (Q q s) : S.op Q (Q-q) s = S.op Q q s := by simp only [op, sg, sub_sub_cancel, sub_right_comm]
lemma k3_sym (Q q) : S.k3 Q (Q-q) = S.k3 Q q := by simp only [k3, sg, sub_sub_cancel, sub_right_comm]
lemma ov_sym (Q q) : S.ov Q (Q-q) = S.ov Q q := by simp only [ov, sg, sub_sub_cancel, sub_right_comm]
lemma t3_sym (Q q) : S.t3 Q (Q-q) = S.t3 (-Q) (-q) := by
  rw [t3, t3, ← shift]; /-> ⊢ ∑ k ∈ S.F, S.n (k + Q) * S.n (k + (Q - q)) = ∑ k ∈ S.F, S.n (k + Q) * S.n (k + Q + -q) -/ simp only [add_assoc, sub_eq_add_neg]
lemma op_le (Q q) : S.op Q q 1 ≤ S.s q ∧ S.op Q q (-1) ≤ S.s (Q-q) ∧ S.op Q q (-1) + S.t3 Q q ≤ S.F.card - S.s q := by
  refine ⟨sum_le_sum fun k _ => by occ, ?_, ?_⟩
  --> ⊢ S.op Q q (-1) ≤ S.s (Q - q)
  · refine le_trans (sum_le_sum fun k _ => ?_) ((S.shift q fun k => 1 - S.n (k+(Q-q))).trans_le (sum_le_sum fun k _ => by occ))
    --> k : Z3;  x✝ : k ∈ S.F
    --> ⊢ (1 - S.n (k + Q)) ^ 2 * max (-1 * S.sg q (Q - q) k) 0 ^ 2 ≤ S.n (k + q) * (1 - S.n (k + q + (Q - q)))
    rw [add_add_sub_cancel]; /-> ⊢ (1 - S.n (k + Q)) ^ 2 * max (-1 * S.sg q (Q - q) k) 0 ^ 2 ≤ S.n (k + q) * (1 - S.n (k + Q)) -/ occ
  --> ⊢ S.op Q q (-1) + S.t3 Q q ≤ ↑(#S.F) - S.s q
  · rw [← sum_n1, op, t3, ← sum_add_distrib]; /-> ⊢ ∑ x ∈ S.F, ((1 - S.n (x + Q)) ^ 2 * max (-1 * S.sg q (Q - q) x) 0 ^ 2 + S.n (x + Q) * S.n (x + q)) ≤ ∑ k ∈ S.F, S.n (k + q) -/ exact sum_le_sum fun k _ => by occ
lemma op_rel (Q q) : S.k3 Q q = S.op Q q 1 - S.op Q q (-1) ∧ S.ov Q q = S.op Q q 1 + S.op Q q (-1) ∧ S.ov Q q ≤ S.s Q ∧
    S.k3 Q q = S.s Q - (S.F.card - S.s q) - (S.F.card - S.s (Q-q)) + S.t3 Q q + S.t3 Q (Q-q) ∧
    S.hph Q q + S.t3 Q q = S.F.card - S.s Q ∧ S.hph Q q ≤ S.s q ∧ S.t3 Q (Q-q) ≤ S.F.card - S.s Q ∧ S.t3 Q q ≤ S.F.card - S.s (Q-q) ∧
    S.t3 Q (Q-q) ≤ S.F.card - S.s q ∧ S.op Q q (-1) ≤ S.F.card - S.s (Q-q-q) := by
  have t (Q q) : S.t3 Q q ≤ S.F.card - S.s (Q-q) := by
    rw [← sum_n1]
    --> ⊢ S.t3 Q q ≤ ∑ k ∈ S.F, S.n (k + (Q - q))
    refine le_trans (sum_le_sum fun k _ => ?_) ((S.shift q fun k => S.n (k+(Q-q))).trans_le (sum_le_sum fun k _ => by occ))
    --> k : Z3;  x✝ : k ∈ S.F  ⊢ S.n (k + Q) * S.n (k + q) ≤ S.n (k + q) * S.n (k + q + (Q - q))
    rw [add_add_sub_cancel, mul_comm]
  refine ⟨?_, ?_, ?_, ?_, ?_, ?_, ?_, t _ _, by simpa using t Q (Q-q), le_trans ?_ (t _ _)⟩ <;> (try simp only [← sum_n1]) <;>
    simp only [k3, op, ov, s, t3, hph, ← sum_add_distrib, ← sum_sub_distrib] <;>
    first | (refine sum_le_sum fun k _ => ?_; occ) | (refine sum_congr rfl fun k _ => ?_; occ)

lemma mink (B F : Finset Z3) (Q) (e c : Z3 → ℝ) (χ : Z3 → Z3 → ℝ) (e0 : ∀ k, 0 ≤ e k) (c0 : ∀ q, 0 ≤ c q) (cB : ∀ q, c q ≠ 0 → q ∈ B ∧ Q-q ∈ B) :
    ∑ k ∈ F, e k * S.bq B Q (fun q => c q * χ k q) ≤ 2 * ∑ q ∈ B, c q^2 * (S.s q * S.s (Q-q)) * ∑ k ∈ F, e k * χ k q^2 +
      (∑ q ∈ B, c q * √(S.ov Q q) * √(∑ k ∈ F, e k * χ k q^2))^2 := by
  simp only [bq, mul_add (e _), sum_add_distrib]
  --> ⊢ ∑ x ∈ F, e x * ∑ x_1 ∈ B, c x_1 * χ x x_1 * (c x_1 * χ x x_1 + c (Q - x_1) * χ x (Q - x_1)) * (S.s x_1 * S.s (Q - x_1)) + ∑ x ∈ F, e x * (∑ x_1 ∈ B, c x_1 * χ x x_1 * √(S.ov Q x_1)) ^ 2 ≤ …
  apply add_le_add
  --> ⊢ ∑ x ∈ F, e x * ∑ x_1 ∈ B, c x_1 * χ x x_1 * (c x_1 * χ x x_1 + c (Q - x_1) * χ x (Q - x_1)) * (S.s x_1 * S.s (Q - x_1)) ≤ 2 * ∑ q ∈ B, c q ^ 2 * (S.s q * S.s (Q - q)) * ∑ k ∈ F, e k * χ k q ^ 2
  · simp only [mul_sum _ _ (_ * _)]; rw [sum_comm, mul_sum]
    --> ⊢ … ≤ ∑ i ∈ F, 2 * ∑ x ∈ B, c x ^ 2 * (S.s x * S.s (Q - x)) * (e i * χ i x ^ 2)
    refine sum_le_sum fun k _ => ?_
    --> k : Z3;  x✝ : k ∈ F
    --> ⊢ e k * ∑ x ∈ B, c x * χ k x * (c x * χ k x + c (Q - x) * χ k (Q - x)) * (S.s x * S.s (Q - x)) ≤ 2 * ∑ x ∈ B, c x ^ 2 * (S.s x * S.s (Q - x)) * (e k * χ k x ^ 2)
    let f (q : Z3) := c q^2 * (S.s q * S.s (Q-q)) * (e k * χ k q^2)
    have z (q) (h : f q ≠ 0) := cB q (by contrapose! h; /-> q : Z3;  h : c q = 0  ⊢ f q = 0 -/ simp [f, h])
    --> z : ∀ (q : Z3), f q ≠ 0 → q ∈ B ∧ Q - q ∈ B
    have : ∑ q ∈ B, f q = ∑ q ∈ B, f (Q-q) := sum_bij_ne_zero (fun q _ _ => Q-q) (fun q _ h => (z q h).2) (by simp)
      (fun q _ h => ⟨Q-q, (z _ h).1, h, by simp⟩) (by simp)
    trans ∑ q ∈ B, (3/2 * f q + 1/2 * f (Q-q))
    swap; rw [sum_add_distrib, ← mul_sum, ← mul_sum, ← this]; simp only [f]; /-> ⊢ 3 / 2 * … + 1 / 2 * ∑ x ∈ B, c x ^ 2 * (S.s x * S.s (Q - x)) * (e k * χ k x ^ 2) ≤ 2 * ∑ x ∈ B, c x ^ 2 * (S.s x * S.s (Q - x)) * (e k * χ k x ^ 2) -/ linarith
    --> ⊢ … ≤ ∑ q ∈ B, (3 / 2 * f q + 1 / 2 * f (Q - q))
    rw [mul_sum]
    --> ⊢ ∑ i ∈ B, e k * (c i * χ k i * (c i * χ k i + c (Q - i) * χ k (Q - i)) * (S.s i * S.s (Q - i))) ≤ …
    refine sum_le_sum fun q _ => ?_
    --> q : Z3;  x✝ : q ∈ B
    --> ⊢ e k * (c q * χ k q * (c q * χ k q + c (Q - q) * χ k (Q - q)) * (S.s q * S.s (Q - q))) ≤ 3 / 2 * f q + 1 / 2 * f (Q - q)
    simp only [f, sub_sub_cancel]
    --> ⊢ … ≤ 3 / 2 * (c q ^ 2 * (S.s q * S.s (Q - q)) * (e k * χ k q ^ 2)) + 1 / 2 * (c (Q - q) ^ 2 * (S.s (Q - q) * S.s q) * (e k * χ k (Q - q) ^ 2))
    linarith [mul_nonneg (mul_nonneg (e0 k) (mul_nonneg (S.s0 q) (S.s0 (Q-q)))) (sq_nonneg (c q * χ k q - c (Q-q) * χ k (Q-q)))]
  --> ⊢ ∑ x ∈ F, e x * (∑ x_1 ∈ B, c x_1 * χ x x_1 * √(S.ov Q x_1)) ^ 2 ≤ (∑ q ∈ B, c q * √(S.ov Q q) * √(∑ k ∈ F, e k * χ k q ^ 2)) ^ 2
  · simp only [sq (∑ q ∈ B, _), sum_mul_sum]; simp only [mul_sum]
    --> ⊢ ∑ x ∈ F, ∑ x_1 ∈ B, ∑ i ∈ B, e x * (c x_1 * χ x x_1 * √(S.ov Q x_1) * (c i * χ x i * √(S.ov Q i))) ≤ ∑ i ∈ B, ∑ j ∈ B, c i * √(S.ov Q i) * √(∑ k ∈ F, e k * χ k i ^ 2) * (c j * √(S.ov Q j) * √(∑ k ∈ F, e k * χ k j ^ 2))
    rw [sum_comm]; refine sum_le_sum fun q _ => ?_
    --> q : Z3;  x✝ : q ∈ B
    --> ⊢ ∑ x ∈ F, ∑ i ∈ B, e x * (c q * χ x q * √(S.ov Q q) * (c i * χ x i * √(S.ov Q i))) ≤ ∑ j ∈ B, c q * √(S.ov Q q) * √(∑ k ∈ F, e k * χ k q ^ 2) * …
    rw [sum_comm]; refine sum_le_sum fun r _ => ?_
    --> r : Z3;  x✝ : r ∈ B
    --> ⊢ ∑ x ∈ F, e x * (c q * χ x q * √(S.ov Q q) * (c r * χ x r * √(S.ov Q r))) ≤ … * (c r * √(S.ov Q r) * √(∑ k ∈ F, e k * χ k r ^ 2))
    have := c0 q; have := c0 r
    --> this✝ : 0 ≤ c q;  this : 0 ≤ c r
    grw [mul_mul_mul_comm (c q * _), ← wcs F e (χ · q) (χ · r) e0, mul_sum]
    --> ⊢ … ≤ ∑ i ∈ F, c q * √(S.ov Q q) * (c r * √(S.ov Q r)) * (e i * (χ i q * χ i r))
    exact sum_le_sum fun k _ => by linarith

def sec (s : ℕ) : Z3 → ℝ := if s = 0 then S.n else fun k => 1 - S.n k
lemma sec_sq (s k) : S.sec s k ^ 2 = S.sec s k := by unfold sec; /-> ⊢ (if s = 0 then S.n else fun k => 1 - S.n k) k ^ 2 = (if s = 0 then S.n else fun k => 1 - S.n k) k -/ split_ifs <;> occ
end Sea

namespace Good
variable {η m : ℝ} {S : Sea η} (h : Good m S)
include h
lemma side1 (s) {a b k} (B : Bin a b (nr η k)) : Le (S.sec s k) (side1 s a b) := by
  obtain ⟨-, _, _⟩ := B
  --> left✝ : a ≤ nr η k;  right✝ : nr η k ≤ b
  by_cases e : k ∈ S.F
  --> e : k ∈ S.F
  · have : a ≤ 1.000000000001 := by linarith [h.out k e]
    constructor <;> by_cases z : s = 0 <;> simp [Sea.sec, Sea.n, e, z]
    --> z : s = 0  ⊢ 1 ≤ Numerics.side1 0 a b
    simp [Numerics.side1, this]
  --> e : k ∉ S.F
  · have : 0.999999999999 ≤ b := by contrapose! e; /-> e : b < 0.999999999999  ⊢ k ∈ S.F -/ exact h.inn k (by linarith)
    constructor <;> by_cases z : s = 0 <;> simp [Sea.sec, Sea.n, e, z]
    --> z : ¬s = 0  ⊢ 1 ≤ Numerics.side1 s a b
    simp [Numerics.side1, this, z]
lemma side (s) {a b c d p n x v} (M : Mu p n x v) (X : Bin a b ‖x‖) (V : Bin c d ‖v‖) (k) (e : vec η k = x - v) :
    Le (S.sec s k) (side s a b c d p n) := by
  have := M.dist X V
  --> this : Bin (dLo a b c d n) (dHi a b c d p) ‖x - v‖
  rw [← e] at this; /-> this : Bin (dLo a b c d n) (dHi a b c d p) ‖(vec η) k‖ -/ exact h.side1 s this

variable {Q q : Z3} {p i j : ℕ} (hp : GB 0 p (nr η Q)) (hi : GB 0 i (nr η q)) (hj : Ang j (vec η q) (vec η Q)) (hn : nr η q ≤ nr η (Q-q))
include hp hi hj hn
omit h in
lemma third : Bin (thirdLo p i j) (dHi (grid 0 i) (grid 0 (i+1)) (grid 0 p) (grid 0 (p+1)) (cosT (j+1))) (nr η (Q-q)) := by
  have := hj.mu.dist hi hp
  --> this : Bin (dLo (grid 0 i) (grid 0 (i + 1)) (grid 0 p) (grid 0 (p + 1)) (cosT j)) (dHi (grid 0 i) (grid 0 (i + 1)) (grid 0 p) (grid 0 (p + 1)) (cosT (j + 1))) ‖(vec η) q - (vec η) Q‖
  rw [norm_sub_rev, ← map_sub] at this
  --> this : Bin … … ‖(vec η) (Q - q)‖
  exact ⟨le_max_of_le_left this.1, max_le this.2.1 (max_le (hi.2.1.trans hn) (by linarith [hp.2.1, nr_le η Q q])), this.2.2⟩
omit h in
lemma near : nearer p i j = 1 := by
  rw [nearer]; refine if_pos ((le_or_gt (grid 0 p) 0).imp_right fun z => ?_)
  --> z : 0 < grid 0 p  ⊢ 2 * grid 0 i * cosT (j + 1) ≤ grid 0 (p + 1)
  replace z := z.trans_le hp.2.1
  --> z : 0 < nr η Q
  obtain ⟨μ, -, a, -, -, e⟩ := hj.mu
  --> μ : ℝ;  a : cosT (j + 1) ≤ μ;  e : inner ℝ ((vec η) q) ((vec η) Q) = ‖(vec η) q‖ * ‖(vec η) Q‖ * μ
  have k := pow_le_pow_left₀ (nr_nonneg ..) hn 2
  --> k : nr η q ^ 2 ≤ nr η (Q - q) ^ 2
  rw [nr.eq_1 η (Q-q), map_sub, norm_sub_rev, norm_sub_sq_real, e, ← nr, ← nr] at k
  --> k : nr η q ^ 2 ≤ nr η q ^ 2 - 2 * (nr η q * nr η Q * μ) + nr η Q ^ 2
  have k : 2 * nr η q * μ ≤ nr η Q := le_of_mul_le_mul_left (by linarith) z
  obtain ⟨i0, i1, -⟩ := hi
  --> i0 : 0 ≤ grid 0 i;  i1 : grid 0 i ≤ nr η q
  refine le_trans ?_ hp.2.2
  --> ⊢ 2 * grid 0 i * cosT (j + 1) ≤ nr η Q
  grw [a]; rcases le_total μ 0 with c | c
  --> c : μ ≤ 0  ⊢ 2 * grid 0 i * μ ≤ nr η Q
  · exact (mul_nonpos_of_nonneg_of_nonpos (by positivity) c).trans z.le
  --> c : 0 ≤ μ  ⊢ 2 * grid 0 i * μ ≤ nr η Q
  · grw [i1, k]

lemma shape : Le (S.op Q q 1) (ovP p i j * m^2) ∧ Le (S.op Q q (-1)) (ovM p i j * m^2) ∧
    (Le (S.hph Q q) (frac 2 p i j (sT i) * m^2) ∧ Le (S.hph Q (Q-q)) (frac 2 p i j (s3 p i j) * m^2)) ∧
    Le √(S.ov Q q) (ovR p i j * m) ∧ |S.k3 Q q| ≤ kAbs p i j * m^2 := by
  have h3 := third hp hi hj hn
  --> h3 : Bin (thirdLo p i j) (dHi (grid 0 i) (grid 0 (i + 1)) (grid 0 p) (grid 0 (p + 1)) (cosT (j + 1))) (nr η (Q - q))
  have o {q a b} (B : Bin a b (nr η q)) : S.F.card - S.s q ≤ (1.000000000001 - Numerics.sLo a) * m^2 - 1e-15 * m^2 := by
    linarith [(h.sLo B).2, h.hi, sq_nonneg m]
  have h4 : Bin (2 * medLo p 0 i j) (2 * medHi p 0 i j) (nr η (Q-q-q)) := by
    obtain ⟨_, _, _⟩ := hj.mu.half.dist hi hp.half
    --> left✝¹ : 0 ≤ dLo (grid 0 i) (grid 0 (i + 1)) (grid 0 p / 2) (grid 0 (p + 1) / 2) (cosT j)
    --> left✝ : dLo (grid 0 i) (grid 0 (i + 1)) (grid 0 p / 2) (grid 0 (p + 1) / 2) (cosT j) ≤ ‖(vec η) q - (1 / 2) • (vec η) Q‖
    --> right✝ : ‖(vec η) q - (1 / 2) • (vec η) Q‖ ≤ dHi (grid 0 i) (grid 0 (i + 1)) (grid 0 p / 2) (grid 0 (p + 1) / 2) (cosT (j + 1))
    rw [← nr_neg, nr, show vec η (-(Q-q-q)) = (2:ℝ) • (vec η q - (1/2:ℝ) • vec η Q) by simp only [map_neg, map_sub]; /-> ⊢ -((vec η) Q - (vec η) q - (vec η) q) = 2 • ((vec η) q - (1 / 2) • (vec η) Q) -/ module,
      norm_smul_of_nonneg zero_le_two, medLo, medHi]
    --> ⊢ Bin (2 * dLo (grid 0 i) (grid 0 (i + 1)) (grid 0 p / 2) (grid 0 (p + 1) / 2) (cosT j)) (2 * dHi (grid 0 i) (grid 0 (i + 1)) (grid 0 p / 2) (grid 0 (p + 1) / 2) (cosT (j + 1))) (2 * ‖(vec η) q - (1 / 2) • (vec η) Q‖)
    refine ⟨?_, ?_, ?_⟩ <;> linarith
  have o1 := o hp; have o2 := o hi; have o3 := o h3; have o4 := o h4
  --> o1 : ↑(#S.F) - S.s Q ≤ (1.000000000001 - Numerics.sLo (grid 0 p)) * m ^ 2 - 1e-15 * m ^ 2
  --> o2 : ↑(#S.F) - S.s q ≤ (1.000000000001 - Numerics.sLo (grid 0 i)) * m ^ 2 - 1e-15 * m ^ 2
  --> o3 : ↑(#S.F) - S.s (Q - q) ≤ (1.000000000001 - Numerics.sLo (thirdLo p i j)) * m ^ 2 - 1e-15 * m ^ 2
  --> o4 : ↑(#S.F) - S.s (Q - q - q) ≤ (1.000000000001 - Numerics.sLo (2 * medLo p 0 i j)) * m ^ 2 - 1e-15 * m ^ 2
  have s1 := (h.sHi hp).2; have s2 := (h.sHi hi).2; have s3 := (h.sHi h3).2
  --> s1 : S.s Q ≤ Numerics.sHi (grid 0 (p + 1)) * m ^ 2
  --> s2 : S.s q ≤ Numerics.sHi (grid 0 (i + 1)) * m ^ 2
  --> s3 : S.s (Q - q) ≤ Numerics.sHi (dHi (grid 0 i) (grid 0 (i + 1)) (grid 0 p) (grid 0 (p + 1)) (cosT (j + 1))) * m ^ 2
  rw [← oT] at o1 o2; rw [← sT] at s1 s2; rw [← Numerics.o3] at o3; rw [← Numerics.s3] at s3
  --> o1 : ↑(#S.F) - S.s Q ≤ oT p * m ^ 2 - 1e-15 * m ^ 2
  --> o2 : ↑(#S.F) - S.s q ≤ oT i * m ^ 2 - 1e-15 * m ^ 2
  --> o3 : ↑(#S.F) - S.s (Q - q) ≤ Numerics.o3 p i j * m ^ 2 - 1e-15 * m ^ 2;  s1 : S.s Q ≤ sT p * m ^ 2
  --> s2 : S.s q ≤ sT i * m ^ 2;  s3 : S.s (Q - q) ≤ Numerics.s3 p i j * m ^ 2
  obtain ⟨t1, t2⟩ := h.tri hp hi hj
  --> t1 : Numerics.tri 0 p i j * m ^ 2 ≤ S.t3 Q q;  t2 : S.t3 Q q ≤ Numerics.tri 1 p i j * m ^ 2
  obtain ⟨t3, t4⟩ := h.tri (Q := -Q) (q := -q) (p := p) (i := i) (j := j) (by rwa [nr_neg]) (by rwa [nr_neg]) (by simpa [Ang] using hj)
  --> t3 : Numerics.tri 0 p i j * m ^ 2 ≤ S.t3 (-Q) (-q)
  --> t4 : S.t3 (-Q) (-q) ≤ Numerics.tri 1 p i j * m ^ 2
  rw [← S.t3_sym] at t3 t4
  --> t3 : Numerics.tri 0 p i j * m ^ 2 ≤ S.t3 Q (Q - q)
  --> t4 : S.t3 Q (Q - q) ≤ Numerics.tri 1 p i j * m ^ 2
  obtain ⟨a1, a2, a3⟩ := S.op_le Q q
  --> a1 : S.op Q q 1 ≤ S.s q;  a2 : S.op Q q (-1) ≤ S.s (Q - q)
  --> a3 : S.op Q q (-1) + S.t3 Q q ≤ ↑(#S.F) - S.s q
  obtain ⟨b1, b2, b3⟩ := S.op_le Q (Q-q)
  --> b1 : S.op Q (Q - q) 1 ≤ S.s (Q - q);  b2 : S.op Q (Q - q) (-1) ≤ S.s (Q - (Q - q))
  --> b3 : S.op Q (Q - q) (-1) + S.t3 Q (Q - q) ≤ ↑(#S.F) - S.s (Q - q)
  simp only [S.op_sym, sub_sub_cancel] at b1 b2 b3
  --> b1 : S.op Q q 1 ≤ S.s (Q - q);  b2 : S.op Q q (-1) ≤ S.s q
  --> b3 : S.op Q q (-1) + S.t3 Q (Q - q) ≤ ↑(#S.F) - S.s (Q - q)
  obtain ⟨r1, r2, r3, r4, r5, r6, r7, r8, r9, r10⟩ := S.op_rel Q q
  --> r1 : S.k3 Q q = S.op Q q 1 - S.op Q q (-1);  r2 : S.ov Q q = S.op Q q 1 + S.op Q q (-1)
  --> r3 : S.ov Q q ≤ S.s Q
  --> r4 : S.k3 Q q = S.s Q - (↑(#S.F) - S.s q) - (↑(#S.F) - S.s (Q - q)) + S.t3 Q q + S.t3 Q (Q - q)
  --> r5 : S.hph Q q + S.t3 Q q = ↑(#S.F) - S.s Q;  r6 : S.hph Q q ≤ S.s q
  --> r7 : S.t3 Q (Q - q) ≤ ↑(#S.F) - S.s Q;  r8 : S.t3 Q q ≤ ↑(#S.F) - S.s (Q - q)
  --> r9 : S.t3 Q (Q - q) ≤ ↑(#S.F) - S.s q;  r10 : S.op Q q (-1) ≤ ↑(#S.F) - S.s (Q - q - q)
  obtain ⟨-, -, -, -, r11, r12, -⟩ := S.op_rel Q (Q-q)
  --> r11 : S.hph Q (Q - q) + S.t3 Q (Q - q) = ↑(#S.F) - S.s Q;  r12 : S.hph Q (Q - q) ≤ S.s (Q - q)
  have n1 : 0 ≤ S.op Q q 1 := by unfold Sea.op; /-> ⊢ 0 ≤ ∑ k ∈ S.F, (1 - S.n (k + Q)) ^ 2 * max (1 * S.sg q (Q - q) k) 0 ^ 2 -/ positivity
  have n2 : 0 ≤ S.op Q q (-1) := by unfold Sea.op; /-> ⊢ 0 ≤ ∑ k ∈ S.F, (1 - S.n (k + Q)) ^ 2 * max (-1 * S.sg q (Q - q) k) 0 ^ 2 -/ positivity
  have n3 : 0 ≤ S.hph Q q := by unfold Sea.hph; /-> ⊢ 0 ≤ ∑ k ∈ S.F, S.n (k + Q) ^ 2 * (1 - S.n (k + q)) ^ 2 -/ positivity
  have m0 := sq_nonneg m
  --> m0 : 0 ≤ m ^ 2
  have lo := h.lo
  --> lo : (1 - 1e-15) * m ^ 2 ≤ ↑(#S.F)
  have mn {x a b : ℝ} (h : x ≤ a * m^2) (k : x ≤ b * m^2) : x ≤ min a b * m^2 := by rw [min_mul_of_nonneg _ _ m0]; /-> ⊢ x ≤ min (a * m ^ 2) (b * m ^ 2) -/ exact le_min h k
  have k : S.k3 Q q ≤ kHi p i j * m^2 := by
    have : (S.t3 Q q + S.t3 Q (Q-q)) / 2 ≤ min (Numerics.tri 1 p i j) (min (min (oT p) (oT i)) (Numerics.o3 p i j)) * m^2 := by
      refine mn ?_ (mn (mn ?_ ?_) ?_) <;> linarith
    rw [kHi]; /-> ⊢ S.k3 Q q ≤ (sT p + sT i + Numerics.s3 p i j - 1.999999999998 + 2 * min (Numerics.tri 1 p i j) (min (min (oT p) (oT i)) (Numerics.o3 p i j))) * m ^ 2 -/ linarith
  have M : S.op Q q (-1) ≤ ovM p i j * m^2 := by
    rw [ovM, sMin, ← min_sub_sub_right]; /-> ⊢ S.op Q q (-1) ≤ min (min (min (min (sT p) (sT i)) (Numerics.s3 p i j)) (1.000000000001 - Numerics.sLo (2 * medLo p 0 i j))) (min (oT i - Numerics.tri 0 p i j) (Numerics.o3 p i j - Numerics.tri 0 p i j)) * m ^ 2 -/ refine mn (mn (mn (mn ?_ ?_) ?_) ?_) (mn ?_ ?_) <;> linarith
  have P : S.op Q q 1 ≤ ovP p i j * m^2 := by
    rw [ovP, sMin]; /-> ⊢ S.op Q q 1 ≤ min (min (min (sT p) (sT i)) (Numerics.s3 p i j)) (kHi p i j + ovM p i j) * m ^ 2 -/ refine mn (mn (mn ?_ ?_) ?_) ?_ <;> linarith
  refine ⟨⟨n1, P⟩, ⟨n2, M⟩, ⟨⟨n3, ?_⟩, by unfold Sea.hph; positivity, ?_⟩, ?_, ?_⟩
  --> ⊢ S.hph Q q ≤ frac 2 p i j (sT i) * m ^ 2
  · rw [frac, if_neg (by omega), if_neg (by omega)]; /-> ⊢ S.hph Q q ≤ min (sT i) (oT p - Numerics.tri 0 p i j) * m ^ 2 -/ refine mn ?_ ?_ <;> linarith
  --> ⊢ S.hph Q (Q - q) ≤ frac 2 p i j (Numerics.s3 p i j) * m ^ 2
  · rw [frac, if_neg (by omega), if_neg (by omega)]; /-> ⊢ S.hph Q (Q - q) ≤ min (Numerics.s3 p i j) (oT p - Numerics.tri 0 p i j) * m ^ 2 -/ refine mn ?_ ?_ <;> linarith
  --> ⊢ Le (√(S.ov Q q)) (ovR p i j * m)
  · rw [ovR]; /-> ⊢ Le (√(S.ov Q q)) (√(min (sT p) (ovP p i j + ovM p i j)) * m) -/ refine Le.sqrt ⟨?_, mn ?_ ?_⟩ h.m0 <;> linarith
  --> ⊢ |S.k3 Q q| ≤ kAbs p i j * m ^ 2
  · rw [kAbs, sMin, max_mul_of_nonneg _ _ m0]; /-> ⊢ |S.k3 Q q| ≤ max (min (min (min (sT p) (sT i)) (Numerics.s3 p i j)) (kHi p i j) * m ^ 2) (min (ovM p i j) (oT p + oT i + Numerics.o3 p i j - 1 - 2 * Numerics.tri 0 p i j) * m ^ 2) -/ refine max_le_max (mn (mn (mn ?_ ?_) ?_) k) (mn ?_ ?_) <;> linarith
end Good

lemma kF_pos : 0 < kF := by unfold kF; positivity
lemma vF_pos : 0 < vF := by have := kF_pos; unfold vF; /-> this : 0 < kF  ⊢ 0 < 2 * kF / (3 * π) -/ positivity
namespace FactsU
variable (F : FactsU)
include F
lemma gr (g) (h : g < 4 := by omega) : Grid (grid g) (sizeU g) 23 := ⟨by simp, (F.1 g h).1, (F.1 g h).2.1, (F.1 g h).2.2⟩
lemma par (i) (h : i < 8 := by omega) : 0 < parU i := F.2.1 i h
lemma damp0 : 0 < damp := by have := F.par 1; unfold damp; /-> this : 0 < parU 1  ⊢ 0 < 1 / (1 + parU 1) -/ positivity
lemma amp_le {a b} (h0 : 0 ≤ a) (h : a ≤ b) : Le (amp b) (amp a) := by
  refine ⟨sum_nonneg fun j hj => ?_, sum_le_sum fun j hj => ?_⟩ <;> obtain ⟨c, s, -⟩ := F.2.2.1 j (mem_range.1 hj)
  --> j : ℕ;  hj : j ∈ range (sizeU 4);  c : 0 ≤ lensC j;  s : 0 < lensS j
  --> ⊢ 0 ≤ lensC j * lens (b / lensS j)
  · exact mul_nonneg c (Ov_nonneg (div_nonneg (h0.trans h) s.le))
  --> j : ℕ;  hj : j ∈ range (sizeU 4);  c : 0 ≤ lensC j;  s : 0 < lensS j
  --> ⊢ lensC j * lens (b / lensS j) ≤ lensC j * lens (a / lensS j)
  · exact mul_le_mul_of_nonneg_left (Ov_anti (by positivity) (by gcongr)) c
lemma amp_zero {a} (h : 5 < a) : amp a = 0 := sum_eq_zero fun j hj => by
  --> ⊢ lensC j * lens (a / lensS j) = 0
  obtain ⟨c, s, t⟩ := F.2.2.1 j (mem_range.1 hj)
  --> c : 0 ≤ lensC j;  s : 0 < lensS j;  t : lensS j ≤ 2.5
  rw [lens_eq, Ov_zero (by rw [le_div_iff₀ s]; linarith), mul_zero]
lemma iw_le {a b c d} (h : c ≤ a) (k : b ≤ d) : invW a b ≤ invW c d := by
  have := F.par 5; have := F.par 6; have := F.par 7; unfold invW; /-> this✝¹ : 0 < parU 5;  this✝ : 0 < parU 6;  this : 0 < parU 7  ⊢ max (parU 4) (parU 5 * (max (1 - a) 0 + parU 6 * max (1 - a) 0 ^ 2 + (1 - 1 / (1 + parU 7 * max (b - 1) 0)) / parU 7)) ≤ max (parU 4) (parU 5 * (max (1 - c) 0 + parU 6 * max (1 - c) 0 ^ 2 + (1 - 1 / (1 + parU 7 * max (d - 1) 0)) / parU 7)) -/ gcongr
lemma iw_pos (a b) : 0 < invW a b :=
  lt_of_lt_of_le (F.par 4) (le_max_left ..)
end FactsU

structure Fit (C : Cfg) (m : ℝ) : Prop where
  F : FactsU
  A : Good m C.A
  B : Good m C.B
  U : ∀ q, C.U q = (if q = 0 then 0 else amp (nr C.η q)) / m^2
  N : C.A.F.card + C.B.F.card = 2 * m^2
  κ : C.κ = kF * C.η

def Cfg.Vq (C : Cfg) (m : ℝ) (q : Z3) : ℝ := (if parU 0 ≤ nr C.η q ∧ nr C.η q ≤ 14 then vF / nr C.η q^2 else 0) / m^2
def Cfg.Wq (C : Cfg) (m : ℝ) (q : Z3) : ℝ := C.Vq m q * (1 - 2*damp*C.U q*C.B.s q)
lemma Le.dv {x a : ℝ} (h : Le x a) (m : ℝ) : Le (x / m^2) (a / m^2) := h.mul (.refl (by positivity))

namespace Fit
variable {C : Cfg} {m : ℝ} (h : Fit C m) {a b : ℝ} {q : Z3}
include h
lemma uHi (B : Bin a b (nr C.η q)) : Le (C.U q) (amp a / m^2) := by
  have := h.F.amp_le B.1 B.2.1
  --> this : Le (amp (nr C.η q)) (amp a)
  rw [h.U]; apply Le.dv; split_ifs
  --> h✝ : q = 0  ⊢ Le 0 (amp a)
  exacts [⟨le_rfl, this.1.trans this.2⟩, this]
lemma uLo (B : Bin a b (nr C.η q)) : Le (uLo a b / m^2) (C.U q) := by
  rw [Numerics.uLo]; split_ifs with c
  --> c : 1e-9 < a  ⊢ Le (amp b / m ^ 2) (C.U q)
  · rw [h.U, if_neg (by rintro rfl; linarith [B.2.1, nr_zero C.η])]; /-> ⊢ Le (amp b / m ^ 2) (amp (nr C.η q) / m ^ 2) -/ exact (h.F.amp_le (nr_nonneg ..) B.2.2).dv _
  --> c : ¬1e-9 < a  ⊢ Le (0 / m ^ 2) (C.U q)
  · rw [zero_div]; /-> ⊢ Le 0 (C.U q) -/ exact ⟨le_rfl, C.hU.nn q⟩
lemma vHi (B : Bin a b (nr C.η q)) : Le (C.Vq m q) (vHi a / m^2) := by
  have := vF_pos; have := h.F.par 0
  --> this✝ : 0 < vF;  this : 0 < parU 0
  refine Le.dv ⟨by positivity, ?_⟩ _
  --> ⊢ (if parU 0 ≤ nr C.η q ∧ nr C.η q ≤ 14 then vF / nr C.η q ^ 2 else 0) ≤ Numerics.vHi a
  split_ifs with c
  --> c : parU 0 ≤ nr C.η q ∧ nr C.η q ≤ 14  ⊢ vF / nr C.η q ^ 2 ≤ Numerics.vHi a
  · rw [Numerics.vHi, if_pos (by linarith [B.2.1, c.2])]; gcongr; /-> ⊢ max a (parU 0) ≤ nr C.η q -/ exact max_le B.2.1 c.1
  --> c : ¬(parU 0 ≤ nr C.η q ∧ nr C.η q ≤ 14)  ⊢ 0 ≤ Numerics.vHi a
  · rw [Numerics.vHi]; /-> ⊢ 0 ≤ if a ≤ 14.01 then vF / max a (parU 0) ^ 2 else 0 -/ positivity
lemma vLo (B : Bin a b (nr C.η q)) : Le (vLo a b / m^2) (C.Vq m q) := by
  have := vF_pos
  --> this : 0 < vF
  rw [Numerics.vLo]; refine Le.dv ⟨by positivity, ?_⟩ _
  --> ⊢ (if parU 0 ≤ a ∧ b ≤ 13.9 then vF / b ^ 2 else 0) ≤ if parU 0 ≤ nr C.η q ∧ nr C.η q ≤ 14 then vF / nr C.η q ^ 2 else 0
  split
  --> h✝ : parU 0 ≤ a ∧ b ≤ 13.9
  --> ⊢ vF / b ^ 2 ≤ if parU 0 ≤ nr C.η q ∧ nr C.η q ≤ 14 then vF / nr C.η q ^ 2 else 0
  next c => have := (h.F.par 0).trans_le (c.1.trans B.2.1); rw [if_pos ⟨c.1.trans B.2.1, by linarith [B.2.2, c.2]⟩]; gcongr; /-> c : parU 0 ≤ a ∧ b ≤ 13.9;  this : 0 < nr C.η q  ⊢ nr C.η q ≤ b -/ exact B.2.2
  --> h✝ : ¬(parU 0 ≤ a ∧ b ≤ 13.9)
  --> ⊢ 0 ≤ if parU 0 ≤ nr C.η q ∧ nr C.η q ≤ 14 then vF / nr C.η q ^ 2 else 0
  positivity
lemma gHi (B : Bin a b (nr C.η q)) : 1 - 2*damp*C.U q*C.B.s q ≤ gHi a b := by
  have := h.B.m0; have := h.F.damp0
  --> this✝ : 0 < m;  this : 0 < damp
  grw [mul_assoc (2*damp), ← ((h.uLo B).mul (h.B.sLo B)).2, Numerics.gHi]; apply le_of_eq; /-> ⊢ 1 - 2 * damp * (Numerics.uLo a b / m ^ 2 * (sLo a * m ^ 2)) = 1 - 2 * damp * Numerics.uLo a b * sLo a -/ field_simp
lemma gLo (B : Bin a b (nr C.η q)) : gLo a b ≤ 1 - 2*damp*C.U q*C.B.s q := by
  have := h.B.m0; have := h.F.damp0
  --> this✝ : 0 < m;  this : 0 < damp
  grw [mul_assoc (2*damp), ((h.uHi B).mul (h.B.sHi B)).2, Numerics.gLo]; apply le_of_eq; /-> ⊢ 1 - 2 * damp * amp a * sHi b = 1 - 2 * damp * (amp a / m ^ 2 * (sHi b * m ^ 2)) -/ field_simp
lemma g0 (q) : 0 ≤ 1 - 2*damp*C.U q*C.B.s q := by
  rcases le_total (nr C.η q) 23 with c | c
  --> c : nr C.η q ≤ 23
  · obtain ⟨i, hi, B⟩ := (h.F.gr 1).find (nr_nonneg ..) c
    --> i : ℕ;  hi : i < sizeU 1;  B : Bin (grid 1 i) (grid 1 (i + 1)) (nr C.η q)
    exact (h.F.2.2.2.2.2.1 i hi).trans (h.gLo B)
  --> c : 23 ≤ nr C.η q
  · simp [C.hU.sp q (by linarith)]
lemma aV : Amp C.η 14 (C.Vq m) := ⟨fun q => (h.vHi ⟨le_rfl, nr_nonneg _ q, le_rfl⟩).1, by simp [Cfg.Vq], by simp [Cfg.Vq], fun q c => by simp [Cfg.Vq, c.not_ge]⟩
lemma aW : Amp C.η 14 (C.Wq m) := ⟨fun q => mul_nonneg (h.aV.nn q) (h.g0 q), by simp [Cfg.Wq, h.aV.ev, C.hU.ev], by simp [Cfg.Wq, h.aV.z],
  fun q c => by simp [Cfg.Wq, h.aV.sp q c]⟩
lemma w0 {i} (B : GB 0 i (nr C.η q)) : Le (C.U q) (wT 0 i / m^2) := by rw [wT, if_pos rfl]; /-> ⊢ Le (C.U q) (amp (grid 0 i) / m ^ 2) -/ exact h.uHi B
lemma w1 {i} (B : GB 0 i (nr C.η q)) : Le (C.Wq m q) (wT 1 i / m^2) := by
  rw [wT, if_neg one_ne_zero]; /-> ⊢ Le (C.Wq m q) (Numerics.vHi (grid 0 i) * Numerics.gHi (grid 0 i) (grid 0 (i + 1)) / m ^ 2) -/ exact ((h.vHi B).mul ⟨h.g0 q, h.gHi B⟩).eq (by ring)
lemma w2 {p i j} (B : Bin (thirdLo p i j) (dHi (grid 0 i) (grid 0 (i+1)) (grid 0 p) (grid 0 (p+1)) (cosT (j+1))) (nr C.η q)) : Le (C.Wq m q) (w3 p i j / m^2) :=
  ((h.vHi B).mul ⟨h.g0 q, h.gHi B⟩).eq (by simp only [w3]; /-> ⊢ Numerics.vHi (thirdLo p i j) / m ^ 2 * Numerics.gHi (thirdLo p i j) (dHi (grid 0 i) (grid 0 (i + 1)) (grid 0 p) (grid 0 (p + 1)) (cosT (j + 1))) = Numerics.vHi (thirdLo p i j) * Numerics.gHi (thirdLo p i j) (dHi (grid 0 i) (grid 0 (i + 1)) (grid 0 p) (grid 0 (p + 1)) (cosT (j + 1))) / m ^ 2 -/ ring)

lemma cellsB (v : Z3) {f : Z3 → ℝ} {g : ℕ → ℕ → ℝ} (c : ℝ)
    (H : ∀ q ∈ C.B.Bs, ∀ i j, GB 0 i (nr C.η q) → Ang j (vec C.η q) (vec C.η v) → Le (f q) (g i j * (c / m^2))) (c0 : 0 ≤ c := by positivity) :
    Le (∑ k ∈ C.B.Bs, f k) ((∑ i ∈ range nG, ∑ j ∈ range 160, cellT i j * max (g i j) 0) * c) :=
  h.B.cells0 (h.F.gr 0) v (fun k a b => by linarith [C.B.mem_Bs.1 a]) fun k hk i _ => H k hk i
lemma shellsB {f : Z3 → ℝ} {g : ℕ → ℝ} (H : ∀ q i, GB 0 i (nr C.η q) → Le (f q) (g i)) :
    ∑ k ∈ C.B.Bs, f k ≤ (∑ i ∈ range nG, shellV 0 i * max (g i) 0) * m^2 :=
  have := h.B.m0
  (h.B.shells (h.F.gr 0) (fun k a b => by linarith [C.B.mem_Bs.1 a]) fun k _ i _ B => (H k i B).eq).2

lemma cellsH {W} (aW : Amp C.η 14 W) {Q p} (hp : GB 0 p (nr C.η Q)) {f : Z3 → ℝ} {g : ℕ → ℕ → ℝ} (c : ℝ) (z : ∀ q, W q * C.U (Q-q) = 0 → f q = 0)
    (H : ∀ q i j, GB 0 i (nr C.η q) → Ang j (vec C.η q) (vec C.η Q) → nr C.η q ≤ nr C.η (Q-q) → Le (f q + f (Q-q)) (g i j * (c / m^2))) (c0 : 0 ≤ c := by positivity) :
    Le (∑ k ∈ C.B.Bs, f k) ((∑ i ∈ range nG, ∑ j ∈ range 160, cellT i j * max (if nearer p i j = 1 then g i j else 0) 0) * c) := by
  let w (q : Z3) : ℝ := ((if nr C.η q ≤ nr C.η (Q-q) then 1 else 0) + (if nr C.η (Q-q) ≤ nr C.η q then 0 else 1)) / 2
  have s {q} (e : f q ≠ 0) : q ∈ C.B.Bs ∧ Q-q ∈ C.B.Bs := by
    have z := mt (z q) e
    --> z : ¬W q * C.U (Q - q) = 0
    simp only [Sea.mem_Bs]; /-> ⊢ nr C.η q ≤ 20 ∧ nr C.η (Q - q) ≤ 20 -/ constructor <;> linarith [aW.le (left_ne_zero_of_mul z), C.hU.le (right_ne_zero_of_mul z)]
  have e : ∑ q ∈ C.B.Bs, w q * f (Q-q) = ∑ q ∈ C.B.Bs, w (Q-q) * f q := sum_bij_ne_zero (fun q _ _ => Q-q) (fun q _ k => (s (right_ne_zero_of_mul k)).1) (by simp)
    (fun q _ k => ⟨Q-q, (s (right_ne_zero_of_mul k)).2, by rwa [sub_sub_cancel], by simp⟩) (by simp)
  refine (h.cellsB Q (f := fun q => w q * (f q + f (Q-q))) (g := fun i j => max (if nearer p i j = 1 then g i j else 0) 0) c fun q _ i j hi hj => ?_).eq' ?_ (by simp only [max_assoc, max_self])
  --> q : Z3;  x✝ : q ∈ C.B.Bs;  i j : ℕ;  hi : GB 0 i (nr C.η q);  hj : Ang j ((vec C.η) q) ((vec C.η) Q)
  --> ⊢ Le (w q * (f q + f (Q - q))) (max (if nearer p i j = 1 then g i j else 0) 0 * (c / m ^ 2))
  · by_cases hn : nr C.η q ≤ nr C.η (Q-q)
    --> hn : nr C.η q ≤ nr C.η (Q - q)
    · refine (Le.mul (a := 1) (by unfold w; split_ifs <;> constructor <;> norm_num) (H q i j hi hj hn)).tr ?_
      --> ⊢ 1 * (g i j * (c / m ^ 2)) ≤ max (if nearer p i j = 1 then g i j else 0) 0 * (c / m ^ 2)
      grw [if_pos (Good.near hp hi hj hn), ← le_max_left, one_mul]
    --> hn : ¬nr C.η q ≤ nr C.η (Q - q)
    · rw [show w q = 0 by simp [w, hn, (not_le.1 hn).le], zero_mul]; /-> ⊢ Le 0 (max (if nearer p i j = 1 then g i j else 0) 0 * (c / m ^ 2)) -/ exact ⟨le_rfl, by positivity⟩
  --> ⊢ ∑ k ∈ C.B.Bs, w k * (f k + f (Q - k)) = ∑ k ∈ C.B.Bs, f k
  · simp only [mul_add]; rw [sum_add_distrib, e, ← sum_add_distrib]
    --> ⊢ ∑ x ∈ C.B.Bs, (w x * f x + w (Q - x) * f x) = ∑ k ∈ C.B.Bs, f k
    refine sum_congr rfl fun q _ => ?_
    --> q : Z3;  x✝ : q ∈ C.B.Bs  ⊢ w q * f q + w (Q - q) * f q = f q
    simp only [w, sub_sub_cancel]; /-> ⊢ ((if nr C.η q ≤ nr C.η (Q - q) then 1 else 0) + if nr C.η (Q - q) ≤ nr C.η q then 0 else 1) / 2 * f q + ((if nr C.η (Q - q) ≤ nr C.η q then 1 else 0) + if nr C.η q ≤ nr C.η (Q - q) then 0 else 1) / 2 * f q = f q -/ split_ifs <;> ring

lemma T3 : C.T3 (C.Wq m) ≤ third * m^2 := by
  have := h.B.m0
  --> this : 0 < m
  trans ∑ Q ∈ C.B.Bs, C.U Q * ∑ q ∈ C.B.Bs, C.Wq m q * C.U (Q-q) * (|C.B.k3 Q q| * |C.A.k3 Q q|)
  --> ⊢ C.T3 (C.Wq m) ≤ ∑ Q ∈ C.B.Bs, C.U Q * ∑ q ∈ C.B.Bs, C.Wq m q * C.U (Q - q) * (|C.B.k3 Q q| * |C.A.k3 Q q|)
  · exact sum_le_sum fun Q _ => mul_le_mul_of_nonneg_left (sum_le_sum fun q _ =>
      mul_le_mul_of_nonneg_left ((le_abs_self _).trans (abs_mul _ _).le) (mul_nonneg (h.aW.nn _) (C.hU.nn _))) (C.hU.nn _)
  --> ⊢ ∑ Q ∈ C.B.Bs, C.U Q * ∑ q ∈ C.B.Bs, C.Wq m q * C.U (Q - q) * (|C.B.k3 Q q| * |C.A.k3 Q q|) ≤ third * m ^ 2
  refine h.shellsB fun Q p hp => ((h.w0 hp).mul (h.cellsH h.aW hp (g := fun i j => (wT 1 i * u3 p i j + w3 p i j * wT 0 i) * kAbs p i j^2) (m^2)
    (fun q z => by rw [z, zero_mul]) fun q i j hi hj hn => ?_)).eq
  --> Q : Z3;  p : ℕ;  hp : GB 0 p (nr C.η Q);  q : Z3;  i j : ℕ;  hi : GB 0 i (nr C.η q)
  --> hj : Ang j ((vec C.η) q) ((vec C.η) Q);  hn : nr C.η q ≤ nr C.η (Q - q)
  --> ⊢ Le (… + C.Wq m (Q - q) * C.U (Q - (Q - q)) * (|C.B.k3 Q (Q - q)| * |C.A.k3 Q (Q - q)|)) ((wT 1 i * u3 p i j + w3 p i j * wT 0 i) * kAbs p i j ^ 2 * (m ^ 2 / m ^ 2))
  have h3 := Good.third hp hi hj hn
  --> h3 : Bin (thirdLo p i j) (dHi (grid 0 i) (grid 0 (i + 1)) (grid 0 p) (grid 0 (p + 1)) (cosT (j + 1))) (nr C.η (Q - q))
  simp only [Sea.k3_sym, sub_sub_cancel, ← add_mul, u3]
  --> ⊢ Le ((C.Wq m q * C.U (Q - q) + C.Wq m (Q - q) * C.U q) * (|C.B.k3 Q q| * |C.A.k3 Q q|)) ((wT 1 i * amp (thirdLo p i j) + w3 p i j * wT 0 i) * kAbs p i j ^ 2 * (m ^ 2 / m ^ 2))
  exact ((((h.w1 hi).mul (h.uHi h3)).add ((h.w2 h3).mul (h.w0 hi))).mul (.mul ⟨abs_nonneg _, (h.B.shape hp hi hj hn).2.2.2.2⟩ ⟨abs_nonneg _, (h.A.shape hp hi hj hn).2.2.2.2⟩)).eq

lemma PB : C.PB (C.Vq m) ≤ quadV * m^2 := by
  have m0 := h.B.m0
  --> m0 : 0 < m
  refine h.shellsB fun Q p hp => ((h.vHi hp).mul (.add
    (h.cellsH C.hU' hp (g := fun i j => 4 * (wT 0 i * u3 p i j * kAbs p i j)^2 * (sT i * s3 p i j)) (m^2) (fun q z => by simp only [z, zero_mul]) fun q i j hi hj hn => ?_)
    (h.cellsH C.hU' hp (g := fun i j => 2 * (wT 0 i * u3 p i j * kAbs p i j) * ovR p i j) m (fun q z => by simp only [z, zero_mul]) fun q i j hi hj hn => ?_).sq)).eq
  --> Q : Z3;  p : ℕ;  hp : GB 0 p (nr C.η Q);  q : Z3;  i j : ℕ;  hi : GB 0 i (nr C.η q)
  --> hj : Ang j ((vec C.η) q) ((vec C.η) Q);  hn : nr C.η q ≤ nr C.η (Q - q)  ⊢ (long)
  all_goals
    have h3 := Good.third hp hi hj hn
    have c := ((h.w0 hi).mul (h.uHi h3)).mul ⟨abs_nonneg _, (h.B.shape hp hi hj hn).2.2.2.2⟩
    simp only [Sea.k3_sym, Sea.ov_sym, sub_sub_cancel, u3, sT, s3]
  --> h3 : Bin (thirdLo p i j) (dHi (grid 0 i) (grid 0 (i + 1)) (grid 0 p) (grid 0 (p + 1)) (cosT (j + 1))) (nr C.η (Q - q))
  --> c : Le (C.U q * C.U (Q - q) * |C.B.k3 Q q|) (wT 0 i / m ^ 2 * (amp (thirdLo p i j) / m ^ 2) * (kAbs p i j * m ^ 2))
  --> ⊢ (long)
  · exact (((Le.refl zero_le_four).mul c.sq).mul ((h.A.sHi hi).mul (h.A.sHi h3))).eq'
  --> h3 : Bin (thirdLo p i j) (dHi (grid 0 i) (grid 0 (i + 1)) (grid 0 p) (grid 0 (p + 1)) (cosT (j + 1))) (nr C.η (Q - q))
  --> c : Le (C.U q * C.U (Q - q) * |C.B.k3 Q q|) (wT 0 i / m ^ 2 * (amp (thirdLo p i j) / m ^ 2) * (kAbs p i j * m ^ 2))
  --> ⊢ Le (C.U q * C.U (Q - q) * |C.B.k3 Q q| * √(C.A.ov Q q) + C.U (Q - q) * C.U q * |C.B.k3 Q q| * √(C.A.ov Q q)) (2 * (wT 0 i * amp (thirdLo p i j) * kAbs p i j) * ovR p i j * (m / m ^ 2))
  · exact (((Le.refl zero_le_two).mul c).mul (h.A.shape hp hi hj hn).2.2.2.1).eq'

lemma fourth (s) (e : Z3 → Z3 → ℝ) (χ : Z3 → Z3 → Z3 → ℝ) (H : ∀ {Q q p i j}, GB 0 p (nr C.η Q) → GB 0 i (nr C.η q) → Ang j (vec C.η q) (vec C.η Q) →
    nr C.η q ≤ nr C.η (Q-q) → Le (∑ k ∈ C.B.F, e Q k^2 * χ Q k q^2) (frac s p i j (sT i) * m^2) ∧
    Le (∑ k ∈ C.B.F, e Q k^2 * χ Q k (Q-q)^2) (frac s p i j (s3 p i j) * m^2)) :
    ∑ k ∈ C.B.F, ∑ Q ∈ C.B.Bs, e Q k^2 * C.A.bq C.B.Bs Q (fun q => C.Wq m q * C.U (Q-q) * χ Q k q) ≤ fourth s * m^2 := by
  have m0 := h.B.m0
  --> m0 : 0 < m
  rw [sum_comm]
  --> ⊢ (∑ y ∈ C.B.Bs, ∑ x ∈ C.B.F, e y x ^ 2 * C.A.bq C.B.Bs y fun q => C.Wq m q * C.U (y - q) * χ y x q) ≤ Numerics.fourth s * m ^ 2
  refine (sum_le_sum fun Q _ => C.A.mink _ _ Q (e Q ·^2) (fun q => C.Wq m q * C.U (Q-q)) (χ Q) (fun _ => sq_nonneg _) (fun _ => mul_nonneg (h.aW.nn _) (C.hU.nn _))
    fun q z => ?_).trans (h.shellsB fun Q p hp => ?_)
  --> Q : Z3;  x✝ : Q ∈ C.B.Bs;  q : Z3;  z : C.Wq m q * C.U (Q - q) ≠ 0  ⊢ q ∈ C.B.Bs ∧ Q - q ∈ C.B.Bs
  · simp only [Sea.mem_Bs]; constructor <;> linarith [h.aW.le (left_ne_zero_of_mul z), C.hU.le (right_ne_zero_of_mul z)]
  --> Q : Z3;  p : ℕ;  hp : GB 0 p (nr C.η Q)  ⊢ (long)
  refine .add (.mul (.refl zero_le_two) (.eq (h.cellsH h.aW hp 1 (fun q z => by rw [z]; simp) fun q i j hi hj hn => ?_) (mul_one _))) (.sq (.eq (h.cellsH h.aW hp 1 (fun q z => by rw [z]; simp) fun q i j hi hj hn => ?_) (mul_one _))) <;>
    have h3 := Good.third hp hi hj hn <;> have c := (h.w1 hi).mul (h.uHi h3) <;> have d := (h.w2 h3).mul (h.w0 hi) <;> simp only [u3, sub_sub_cancel, Sea.ov_sym]
  --> q : Z3;  i j : ℕ;  hi : GB 0 i (nr C.η q);  hj : Ang j ((vec C.η) q) ((vec C.η) Q)
  --> hn : nr C.η q ≤ nr C.η (Q - q)
  --> h3 : Bin (thirdLo p i j) (dHi (grid 0 i) (grid 0 (i + 1)) (grid 0 p) (grid 0 (p + 1)) (cosT (j + 1))) (nr C.η (Q - q))
  --> c : Le (C.Wq m q * C.U (Q - q)) (wT 1 i / m ^ 2 * (amp (thirdLo p i j) / m ^ 2))
  --> d : Le (C.Wq m (Q - q) * C.U q) (w3 p i j / m ^ 2 * (wT 0 i / m ^ 2))
  --> ⊢ Le ((C.Wq m q * C.U (Q - q)) ^ 2 * (C.A.s q * C.A.s (Q - q)) * ∑ k ∈ C.B.F, e Q k ^ 2 * χ Q k q ^ 2 + (C.Wq m (Q - q) * C.U q) ^ 2 * (C.A.s (Q - q) * C.A.s q) * ∑ k ∈ C.B.F, e Q k ^ 2 * χ Q k (Q - q) ^ 2) (((wT 1 i * amp (thirdLo p i j)) ^ 2 * frac s p i j (sT i) + (w3 p i j * wT 0 i) ^ 2 * frac s p i j (s3 p i j)) * (sT i * s3 p i j) * (1 / m ^ 2))
  · have x := (h.A.sHi hi).mul (h.A.sHi h3)
    --> x : Le (C.A.s q * C.A.s (Q - q)) (sHi (grid 0 (i + 1)) * m ^ 2 * (sHi (dHi (grid 0 i) (grid 0 (i + 1)) (grid 0 p) (grid 0 (p + 1)) (cosT (j + 1))) * m ^ 2))
    rw [← sT, ← s3] at x
    --> x : Le (C.A.s q * C.A.s (Q - q)) (sT i * m ^ 2 * (s3 p i j * m ^ 2))
    exact (((c.sq.mul x).mul (H hp hi hj hn).1).add ((d.sq.mul x).mul (H hp hi hj hn).2)).eq'
  --> q : Z3;  i j : ℕ;  hi : GB 0 i (nr C.η q);  hj : Ang j ((vec C.η) q) ((vec C.η) Q)
  --> hn : nr C.η q ≤ nr C.η (Q - q)
  --> h3 : Bin (thirdLo p i j) (dHi (grid 0 i) (grid 0 (i + 1)) (grid 0 p) (grid 0 (p + 1)) (cosT (j + 1))) (nr C.η (Q - q))
  --> c : Le (C.Wq m q * C.U (Q - q)) (wT 1 i / m ^ 2 * (amp (thirdLo p i j) / m ^ 2))
  --> d : Le (C.Wq m (Q - q) * C.U q) (w3 p i j / m ^ 2 * (wT 0 i / m ^ 2))
  --> ⊢ Le (C.Wq m q * C.U (Q - q) * √(C.A.ov Q q) * √(∑ k ∈ C.B.F, e Q k ^ 2 * χ Q k q ^ 2) + C.Wq m (Q - q) * C.U q * √(C.A.ov Q q) * √(∑ k ∈ C.B.F, e Q k ^ 2 * χ Q k (Q - q) ^ 2)) ((wT 1 i * amp (thirdLo p i j) * √(frac s p i j (sT i)) + w3 p i j * wT 0 i * √(frac s p i j (s3 p i j))) * ovR p i j * (1 / m ^ 2))
  · have x := (h.A.shape hp hi hj hn).2.2.2.1
    --> x : Le (√(C.A.ov Q q)) (ovR p i j * m)
    exact (((c.mul x).mul ((H hp hi hj hn).1.sqrt m0)).add ((d.mul x).mul ((H hp hi hj hn).2.sqrt m0))).eq

omit h in
lemma major_le {s p t i j} (hi : i < nG) (hj : j < 160) (c : medBin p i j 0 ≤ t ∧ t ≤ medBin p i j 1 ∧ nearer p i j = 1) : pairV s p i j ≤ major s p t := by
  have a (n) (hn : j < n) : pairV s p i j ≤ maxJ s p t i n := by
    induction n, hn using Nat.le_induction with
    --> ⊢ pairV s p i j ≤ maxJ s p t i j.succ
    | base => rw [maxJ]; /-> ⊢ pairV s p i j ≤ if j.succ = 0 then 0 else if medBin p i (j.succ - 1) 0 ≤ t ∧ t ≤ medBin p i (j.succ - 1) 1 ∧ nearer p i (j.succ - 1) = 1 then max (maxJ s p t i (j.succ - 1)) (pairV s p i (j.succ - 1)) else maxJ s p t i (j.succ - 1) -/ simp [c]
    --> hmn✝ : j.succ ≤ n;  ih : pairV s p i j ≤ maxJ s p t i n  ⊢ pairV s p i j ≤ maxJ s p t i (n + 1)
    | succ n _ ih => rw [maxJ, if_neg (by omega)]; /-> ⊢ pairV s p i j ≤ if medBin p i (n + 1 - 1) 0 ≤ t ∧ t ≤ medBin p i (n + 1 - 1) 1 ∧ nearer p i (n + 1 - 1) = 1 then max (maxJ s p t i (n + 1 - 1)) (pairV s p i (n + 1 - 1)) else maxJ s p t i (n + 1 - 1) -/ split_ifs <;> simp [ih]
  rw [major]; generalize nG = n at hi
  --> n : ℕ;  hi : i < n  ⊢ pairV s p i j ≤ maxI s p t n
  induction n, hi using Nat.le_induction with
  --> ⊢ pairV s p i j ≤ maxI s p t i.succ
  | base => rw [maxI]; /-> ⊢ pairV s p i j ≤ if i.succ = 0 then 0 else max (maxI s p t (i.succ - 1)) (maxJ s p t (i.succ - 1) 160) -/ simp [a _ hj]
  --> hmn✝ : i.succ ≤ n;  ih : pairV s p i j ≤ maxI s p t n  ⊢ pairV s p i j ≤ maxI s p t (n + 1)
  | succ n _ ih => rw [maxI]; /-> ⊢ pairV s p i j ≤ if n + 1 = 0 then 0 else max (maxI s p t (n + 1 - 1)) (maxJ s p t (n + 1 - 1) 160) -/ simp [ih]

lemma major {Q p} {t : ℕ} (hp : GB 0 p (nr C.η Q)) (hQ : Q ∈ C.B.Bs) (ht : t < 320) (B : Bin (t/64) ((t+1:ℕ)/64) ‖vec C.η q - (1/2:ℝ) • vec C.η Q‖) :
    Le (C.U q * C.U (Q-q) * √(C.A.ov Q q)) (major 0 p t / m^3) ∧ Le ((C.U q * C.U (Q-q))^2 * (C.A.s q * C.A.s (Q-q))) (major 1 p t / m^4) := by
  have m0 := h.B.m0
  --> m0 : 0 < m
  wlog hn : nr C.η q ≤ nr C.η (Q-q) generalizing q
  --> this : ∀ {q : Z3}, Bin (↑t / 64) (↑(t + 1) / 64) ‖(vec C.η) q - (1 / 2) • (vec C.η) Q‖ → nr C.η q ≤ nr C.η (Q - q) → Le (C.U q * C.U (Q - q) * √(C.A.ov Q q)) (Numerics.major 0 p t / m ^ 3) ∧ Le ((C.U q * C.U (Q - q)) ^ 2 * (C.A.s q * C.A.s (Q - q))) (Numerics.major 1 p t / m ^ 4)
  --> hn : ¬nr C.η q ≤ nr C.η (Q - q)
  · have := this (q := Q-q) (by rw [← norm_neg]; rwa [show -(vec C.η (Q-q) - (1/2:ℝ) • vec C.η Q) = vec C.η q - (1/2:ℝ) • vec C.η Q by rw [map_sub]; module]) (by rw [sub_sub_cancel]; /-> ⊢ nr C.η (Q - q) ≤ nr C.η q -/ linarith)
    --> this : Le (C.U (Q - q) * C.U (Q - (Q - q)) * √(C.A.ov Q (Q - q))) (Numerics.major 0 p t / m ^ 3) ∧ Le ((C.U (Q - q) * C.U (Q - (Q - q))) ^ 2 * (C.A.s (Q - q) * C.A.s (Q - (Q - q)))) (Numerics.major 1 p t / m ^ 4)
    rwa [sub_sub_cancel, Sea.ov_sym, mul_comm (C.U _), mul_comm (C.A.s _)] at this
  --> hn : nr C.η q ≤ nr C.η (Q - q)
  obtain ⟨i, i1, hi⟩ := (h.F.gr 0).find (nr_nonneg C.η q) (by
    --> ⊢ nr C.η q ≤ 23
    have := (norm_sub_norm_le _ _).trans B.2.2
    --> this : ‖(vec C.η) q‖ - ‖(1 / 2) • (vec C.η) Q‖ ≤ ↑(t + 1) / 64
    rw [norm_smul_of_nonneg (by norm_num), ← nr, ← nr] at this
    --> this : nr C.η q - 1 / 2 * nr C.η Q ≤ ↑(t + 1) / 64
    linarith [C.B.mem_Bs.1 hQ, show ((t+1:ℕ):ℝ) ≤ 320 from mod_cast ht])
  --> i : ℕ;  i1 : i < sizeU 0;  hi : Bin (grid 0 i) (grid 0 (i + 1)) (nr C.η q)
  obtain ⟨j, j0, j1, j2⟩ := find_bin (fun j => j*π/160) (n := 160) (x := InnerProductGeometry.angle (vec C.η q) (vec C.η Q)) (by simp)
      (by simp [InnerProductGeometry.angle_nonneg]) (by simp [InnerProductGeometry.angle_le_pi])
  --> j : ℕ;  j0 : j < 160;  j1 : ↑j * π / 160 ≤ InnerProductGeometry.angle ((vec C.η) q) ((vec C.η) Q)
  --> j2 : InnerProductGeometry.angle ((vec C.η) q) ((vec C.η) Q) ≤ ↑(j + 1) * π / 160
  have hj : Ang j (vec C.η q) (vec C.η Q) := ⟨j0, _, j1, j2, by rw [mul_comm, InnerProductGeometry.cos_angle_mul_norm_mul_norm]⟩
  have k (s) : pairV s p i j ≤ Numerics.major s p t := major_le i1 j0 (by
    --> s : ℕ  ⊢ medBin p i j 0 ≤ t ∧ t ≤ medBin p i j 1 ∧ nearer p i j = 1
    rw [medBin, medBin, if_pos rfl, if_neg one_ne_zero]; /-> ⊢ binLo (medLo p 0 i j) ≤ t ∧ t ≤ binHi (medHi p 0 i j) ∧ nearer p i j = 1 -/ exact (bin_spec (hj.mu.half.dist hi hp.half) B (by omega)).imp_right (⟨·, Good.near hp hi hj hn⟩))
  have h3 := Good.third hp hi hj hn
  --> h3 : Bin (thirdLo p i j) (dHi (grid 0 i) (grid 0 (i + 1)) (grid 0 p) (grid 0 (p + 1)) (cosT (j + 1))) (nr C.η (Q - q))
  have c := (h.w0 hi).mul (h.uHi h3)
  --> c : Le (C.U q * C.U (Q - q)) (wT 0 i / m ^ 2 * (amp (thirdLo p i j) / m ^ 2))
  refine ⟨(c.mul (h.A.shape hp hi hj hn).2.2.2.1).tr ?_, (c.sq.mul ((h.A.sHi hi).mul (h.A.sHi h3))).tr ?_⟩ <;> grw [← k] <;>
    simp only [pairV, u3, s3, sT, one_ne_zero, if_true, if_false] <;> apply le_of_eq <;> field_simp

lemma mid (s) (hs : s < 2) {b t : ℕ} {p n x v} (M : Mu p n x v) (X : Bin (t/64) ((t+1:ℕ)/64) ‖x‖) (V : Bin (b/64) ((b+1:ℕ)/64) ‖v‖) (k) (e : vec C.η k = x - v) :
    Le (C.B.sec s k) (midSide s b t p n) := by
  rw [midSide]; split_ifs with c
  swap; /-> c : ¬(t + 66 < b ∨ b + 66 < t)  ⊢ Le (C.B.sec s k) ↑(side s (↑t / 64) (↑(t + 1) / 64) (↑b / 64) (↑(b + 1) / 64) p n) -/ exact h.B.side s M X V k e
  --> c : t + 66 < b ∨ b + 66 < t  ⊢ Le (C.B.sec s k) ↑s
  have : k ∉ C.B.F := fun z => by
    --> z : k ∈ C.B.F  ⊢ False
    have z := h.B.out k z
    --> z : nr C.η k ≤ 1 + 1e-15
    rw [nr, e] at z; rify at c; push_cast at X V
    --> z : ‖x - v‖ ≤ 1 + 1e-15;  c : ↑t + 66 < ↑b ∨ ↑b + 66 < ↑t;  X : Bin (↑t / 64) ((↑t + 1) / 64) ‖x‖
    --> V : Bin (↑b / 64) ((↑b + 1) / 64) ‖v‖
    rcases c with c | c <;> linarith [X.2.1, X.2.2, V.2.1, V.2.2, norm_sub_norm_le x v, norm_sub_norm_le v x, norm_sub_rev x v]
  interval_cases s <;> constructor <;> simp [Sea.sec, Sea.n, this]

lemma kernel (s) (hs : s < 2) {Q p k} {b : ℕ} (hp : GB 0 p (nr C.η Q)) (hQ : Q ∈ C.B.Bs) (B : Bin (b/64) ((b+1:ℕ)/64) ‖vec C.η (-k) - (1/2:ℝ) • vec C.η Q‖) :
    Le (C.A.bq C.B.Bs Q fun q => C.U q * C.U (Q-q) * C.B.sec s (k+q)) (kernel s p b / m^2) := by
  have m0 := h.B.m0
  --> m0 : 0 < m
  have G : Grid (fun t : ℕ => t/64) 320 5 := ⟨by simp, by simp, by norm_num, fun i hi => ⟨by positivity, by gcongr; simp, by grw [hi]; /-> i : ℕ;  hi : i < 320  ⊢ ↑(320 + 1) / 64 ≤ 30 -/ norm_num⟩⟩
  have z (q) (c : 5 < ‖vec C.η q - (1/2:ℝ) • vec C.η Q‖) : C.U q * C.U (Q-q) = 0 := by
    by_contra e
    --> e : ¬C.U q * C.U (Q - q) = 0  ⊢ False
    rw [show vec C.η q - (1/2:ℝ) • vec C.η Q = (1/2:ℝ) • vec C.η (q-(Q-q)) by simp only [map_sub]; module, norm_smul_of_nonneg (by norm_num), ← nr] at c
    --> c : 5 < 1 / 2 * nr C.η (q - (Q - q))
    linarith [nr_sub C.η q (Q-q), C.hU.le (left_ne_zero_of_mul e), C.hU.le (right_ne_zero_of_mul e)]
  have e (c t : ℕ) : midV c s b t * max (Numerics.major c p t) 0 = ∑ j ∈ range 160, cellV (t/64) ((t+1:ℕ)/64) j *
      max (midSide s b t (cosT (j+1)) (cosT j) * (if c = 0 then 1 else 1 + midSide s b t (-cosT j) (-cosT (j+1))) * Numerics.major c p t) 0 := by
    rw [midV, sum_mul]; refine sum_congr rfl fun j _ => ?_
    --> j : ℕ;  x✝ : j ∈ range 160
    --> ⊢ (midCell t j * … * …) * max (Numerics.major c p t) 0 = cellV (↑t / 64) (↑(t + 1) / 64) j * max ((midSide s b t (cosT (j + 1)) (cosT j) * if c = 0 then 1 else 1 + midSide s b t (-cosT j) (-cosT (j + 1))) * Numerics.major c p t) 0
    have x (a b : ℝ) (h : 0 ≤ a) : max (a*b) 0 = a * max b 0 := by rw [mul_max_of_nonneg _ _ h, mul_zero]
    rw [x _ _ (by unfold midSide; positivity), midCell]; /-> ⊢ (cellV (↑t / 64) (↑(t + 1) / 64) j * … * …) * max (Numerics.major c p t) 0 = cellV (↑t / 64) (↑(t + 1) / 64) j * (… * max (Numerics.major c p t) 0) -/ ring
  rw [Numerics.kernel, show ∀ x y : ℝ, (x + y^2) / m^2 = x * (1/m^2) + (y * (1/m))^2 by intros; /-> ⊢ (x✝ + y✝ ^ 2) / m ^ 2 = x✝ * (1 / m ^ 2) + (y✝ * (1 / m)) ^ 2 -/ ring]
  --> ⊢ Le … ((∑ t ∈ range 320, midV 1 s b t * max (Numerics.major 1 p t) 0) * (1 / m ^ 2) + ((∑ t ∈ range 320, midV 0 s b t * max (Numerics.major 0 p t) 0) * (1 / m)) ^ 2)
  simp only [e, one_ne_zero, if_true, if_false]
  --> ⊢ Le … ((∑ x ∈ range 320, ∑ x_1 ∈ range 160, cellV (↑x / 64) (↑(x + 1) / 64) x_1 * max (midSide s b x (cosT (x_1 + 1)) (cosT x_1) * (1 + midSide s b x (-cosT x_1) (-cosT (x_1 + 1))) * Numerics.major 1 p x) 0) * (1 / m ^ 2) + ((∑ x ∈ range 320, ∑ x_1 ∈ range 160, cellV (↑x / 64) (↑(x + 1) / 64) x_1 * max (midSide s b x (cosT (x_1 + 1)) (cosT x_1) * 1 * Numerics.major 0 p x) 0) * (1 / m)) ^ 2)
  refine .add (h.B.cells G ((1/2:ℝ) • vec C.η Q) (vec C.η (-k) - (1/2:ℝ) • vec C.η Q) (fun q _ c => by simp only [z q c, zero_mul]) fun q hq t ht j X hj => ?_)
    (.sq (h.B.cells G ((1/2:ℝ) • vec C.η Q) (vec C.η (-k) - (1/2:ℝ) • vec C.η Q) (fun q _ c => by simp only [z q c, zero_mul]) fun q hq t ht j X hj => ?_)) <;>
    have d1 := h.mid s hs hj.mu X B (k+q) (by simp only [map_add, map_neg]; module)
  --> q : Z3;  hq : q ∈ C.B.Bs;  t : ℕ;  ht : t < 320;  j : ℕ
  --> X : Bin (↑t / 64) (↑(t + 1) / 64) ‖(vec C.η) q - (1 / 2) • (vec C.η) Q‖
  --> hj : Ang j ((vec C.η) q - (1 / 2) • (vec C.η) Q) ((vec C.η) (-k) - (1 / 2) • (vec C.η) Q)
  --> d1 : Le (C.B.sec s (k + q)) (midSide s b t (cosT (j + 1)) (cosT j))
  --> ⊢ Le ((fun q => …) q * ((fun q => C.U q * C.U (Q - q) * C.B.sec s (k + q)) q + (fun q => C.U q * C.U (Q - q) * C.B.sec s (k + q)) (Q - q)) * (C.A.s q * C.A.s (Q - q))) (midSide s b t (cosT (j + 1)) (cosT j) * (1 + midSide s b t (-cosT j) (-cosT (j + 1))) * Numerics.major 1 p t * (1 / m ^ 2 / m ^ 2))
  · have d2 := h.mid s hs hj.mu.neg (by rw [norm_neg]; exact X) B (k+(Q-q)) (by simp only [map_add, map_sub, map_neg]; /-> ⊢ (vec C.η) k + ((vec C.η) Q - (vec C.η) q) = -((vec C.η) q - (1 / 2) • (vec C.η) Q) - (-(vec C.η) k - (1 / 2) • (vec C.η) Q) -/ module)
    --> d2 : Le (C.B.sec s (k + (Q - q))) (midSide s b t (-cosT j) (-cosT (j + 1)))
    refine ((h.major hp hQ ht X).2.mul (d1.mul ((Le.refl zero_le_one).add d2))).eq' ?_
    --> ⊢ (C.U q * C.U (Q - q)) ^ 2 * (C.A.s q * C.A.s (Q - q)) * (C.B.sec s (k + q) * (1 + C.B.sec s (k + (Q - q)))) = … * (C.A.s q * C.A.s (Q - q))
    simp only [sub_sub_cancel]
    --> ⊢ … = … * (… + C.U (Q - q) * C.U q * C.B.sec s (k + (Q - q))) * (C.A.s q * C.A.s (Q - q))
    linear_combination (-(C.U q * C.U (Q-q))^2 * (C.A.s q * C.A.s (Q-q))) * C.B.sec_sq s (k+q)
  --> q : Z3;  hq : q ∈ C.B.Bs;  t : ℕ;  ht : t < 320;  j : ℕ
  --> X : Bin (↑t / 64) (↑(t + 1) / 64) ‖(vec C.η) q - (1 / 2) • (vec C.η) Q‖
  --> hj : Ang j ((vec C.η) q - (1 / 2) • (vec C.η) Q) ((vec C.η) (-k) - (1 / 2) • (vec C.η) Q)
  --> d1 : Le (C.B.sec s (k + q)) (midSide s b t (cosT (j + 1)) (cosT j))
  --> ⊢ Le ((fun q => …) q * √(C.A.ov Q q)) (midSide s b t (cosT (j + 1)) (cosT j) * 1 * Numerics.major 0 p t * (1 / m / m ^ 2))
  · exact ((h.major hp hQ ht X).1.mul d1).eq'

lemma endS (s) {k Q i p j} (hk : GB 2 i (nr C.η k)) (hp : GB 0 p (nr C.η Q)) (hj : Ang j (vec C.η Q) (vec C.η (-k))) :
    Le (C.B.sec s (k+Q)) (endSide s i p j) := h.B.side s hj.mu hp (by rwa [← nr, nr_neg]) _ (by simp [add_comm])

lemma row (s) {k i} (hk : GB 2 i (nr C.η k)) (c : s = 1 ∨ k ∈ C.B.F) (hs : s < 2 := by omega) : Le (C.row C.U (C.B.sec s) (C.B.sec (1-s)) k) (rowT s i) := by
  have m0 := h.B.m0
  --> m0 : 0 < m
  refine .eq (h.cellsB (-k) 1 fun Q hQ p j hp hj => ?_) (mul_one _)
  --> Q : Z3;  hQ : Q ∈ C.B.Bs;  p j : ℕ;  hp : GB 0 p (nr C.η Q)
  --> hj : Ang j ((vec C.η) Q) ((vec C.η) (-k))
  --> ⊢ Le (C.B.sec (1 - s) (k + Q) ^ 2 * C.A.bq C.B.Bs Q fun q => C.U q * C.U (Q - q) * C.B.sec s (k + q)) (endSide (1 - s) i p j * maxR s p (binLo (medLo p 2 i j)) (binHi (medHi p 2 i j)) * (1 / m ^ 2))
  have mk (b n) : 0 ≤ maxK s p b n ∧ ∀ t < n, Numerics.kernel s p (b+t) ≤ maxK s p b n := by
    induction n with
    --> ⊢ 0 ≤ maxK s p b 0 ∧ ∀ t < 0, Numerics.kernel s p (b + t) ≤ maxK s p b 0
    | zero => rw [maxK]; /-> ⊢ (0 ≤ if 0 = 0 then 0 else max (maxK s p b (0 - 1)) (Numerics.kernel s p (b + (0 - 1)))) ∧ ∀ t < 0, Numerics.kernel s p (b + t) ≤ if 0 = 0 then 0 else max (maxK s p b (0 - 1)) (Numerics.kernel s p (b + (0 - 1))) -/ simp
    --> ih : 0 ≤ maxK s p b n ∧ ∀ t < n, Numerics.kernel s p (b + t) ≤ maxK s p b n
    --> ⊢ 0 ≤ maxK s p b (n + 1) ∧ ∀ t < n + 1, Numerics.kernel s p (b + t) ≤ maxK s p b (n + 1)
    | succ n ih => rw [maxK, Nat.forall_lt_succ_right]; /-> ⊢ (0 ≤ if n + 1 = 0 then 0 else max (maxK s p b (n + 1 - 1)) (Numerics.kernel s p (b + (n + 1 - 1)))) ∧ (∀ m < n, Numerics.kernel s p (b + m) ≤ if n + 1 = 0 then 0 else max (maxK s p b (n + 1 - 1)) (Numerics.kernel s p (b + (n + 1 - 1)))) ∧ Numerics.kernel s p (b + n) ≤ if n + 1 = 0 then 0 else max (maxK s p b (n + 1 - 1)) (Numerics.kernel s p (b + (n + 1 - 1))) -/ simp +contextual [ih.1, ih.2]
  rw [Sea.sec_sq]
  --> ⊢ Le (C.B.sec (1 - s) (k + Q) * …) …
  by_cases z : C.B.sec (1-s) (k+Q) = 0
  --> z : C.B.sec (1 - s) (k + Q) = 0
  · rw [z, zero_mul]; /-> ⊢ Le 0 (endSide (1 - s) i p j * maxR s p (binLo (medLo p 2 i j)) (binHi (medHi p 2 i j)) * (1 / m ^ 2)) -/ exact ⟨le_rfl, mul_nonneg (mul_nonneg (Nat.cast_nonneg _) (mk _ _).1) (by positivity)⟩
  --> z : ¬C.B.sec (1 - s) (k + Q) = 0
  obtain ⟨b, hb, B⟩ := find_bin (fun t : ℕ => t/64) (n := 1024) (x := ‖vec C.η (-k) - (1/2:ℝ) • vec C.η Q‖) (by simp) (by simp) (by
    --> ⊢ ‖(vec C.η) (-k) - (1 / 2) • (vec C.η) Q‖ ≤ ↑1024 / 64
    have := C.B.mem_Bs.1 hQ
    --> this : nr C.η Q ≤ 20
    rcases c with rfl | c
    --> hs : 1 < 2;  mk : ∀ (b n : ℕ), 0 ≤ maxK 1 p b n ∧ ∀ t < n, Numerics.kernel 1 p (b + t) ≤ maxK 1 p b n
    --> z : ¬C.B.sec (1 - 1) (k + Q) = 0
    · have := C.B.hF (k+Q) (by simpa [Sea.sec, Sea.n] using z)
      --> this : nr C.η (k + Q) ≤ 2
      rw [show vec C.η (-k) - (1/2:ℝ) • vec C.η Q = (1/2:ℝ) • vec C.η Q - vec C.η (k+Q) by simp only [map_add, map_neg]; /-> ⊢ -(vec C.η) k - (1 / 2) • (vec C.η) Q = (1 / 2) • (vec C.η) Q - ((vec C.η) k + (vec C.η) Q) -/ module]
      --> ⊢ ‖(1 / 2) • (vec C.η) Q - (vec C.η) (k + Q)‖ ≤ ↑1024 / 64
      grw [norm_sub_le]; rw [norm_smul_of_nonneg (by norm_num), ← nr, ← nr]; push_cast; /-> ⊢ 1 / 2 * nr C.η Q + nr C.η (k + Q) ≤ 1024 / 64 -/ linarith
    --> c : k ∈ C.B.F
    · grw [norm_sub_le]; rw [norm_smul_of_nonneg (by norm_num), ← nr, ← nr, nr_neg]; push_cast; /-> ⊢ nr C.η k + 1 / 2 * nr C.η Q ≤ 1024 / 64 -/ linarith [C.B.hF k c])
  --> b : ℕ;  hb : b < 1024
  --> B : ↑b / 64 ≤ ‖(vec C.η) (-k) - (1 / 2) • (vec C.η) Q‖ ∧ ‖(vec C.η) (-k) - (1 / 2) • (vec C.η) Q‖ ≤ ↑(b + 1) / 64
  replace B : Bin _ _ _ := ⟨by positivity, B⟩
  --> B : Bin (↑b / 64) (↑(b + 1) / 64) ‖(vec C.η) (-k) - (1 / 2) • (vec C.η) Q‖
  rw [← nr_neg] at hk
  --> hk : GB 2 i (nr C.η (-k))
  obtain ⟨b1, b2⟩ := bin_spec (hj.mu.symm.half.dist hk hp.half) B hb
  --> b1 : binLo (dLo (grid 2 i) (grid 2 (i + 1)) (grid 0 p / 2) (grid 0 (p + 1) / 2) (cosT j)) ≤ b
  --> b2 : b ≤ binHi (dHi (grid 2 i) (grid 2 (i + 1)) (grid 0 p / 2) (grid 0 (p + 1) / 2) (cosT (j + 1)))
  rw [← medLo] at b1; rw [← medHi] at b2
  --> b1 : binLo (medLo p 2 i j) ≤ b;  b2 : b ≤ binHi (medHi p 2 i j)
  obtain ⟨t, rfl⟩ := Nat.exists_eq_add_of_le b1
  --> t : ℕ;  hb : binLo (medLo p 2 i j) + t < 1024
  --> B : Bin (↑(binLo (medLo p 2 i j) + t) / 64) (↑(binLo (medLo p 2 i j) + t + 1) / 64) …
  --> b1 : binLo (medLo p 2 i j) ≤ binLo (medLo p 2 i j) + t
  --> b2 : binLo (medLo p 2 i j) + t ≤ binHi (medHi p 2 i j)
  rw [mul_assoc, mul_one_div]
  --> ⊢ Le … (endSide (1 - s) i p j * (… / m ^ 2))
  rw [nr_neg] at hk
  --> hk : GB 2 i (nr C.η k)
  exact (h.endS _ hk hp hj).mul ((h.kernel s hs hp hQ B).tr (div_le_div_of_nonneg_right ((mk (binLo (medLo p 2 i j)) (binHi (medHi p 2 i j) + 1 - binLo (medLo p 2 i j))).2 t (by omega)) (sq_nonneg m)))

lemma dev (w) (W : Z3 → ℝ) (hW : ∀ {q i}, GB 0 i (nr C.η q) → Le (W q) (wT w i / m^2))
    (lo : ∀ q a b, Bin a b (nr C.η q) → -(W q * C.U q * C.A.s q) * m^2 ≤ radial (4+w) a b) {k i} (hk : GB 2 i (nr C.η k)) :
    Le ((C.mean W C.o k - parU (1+w))^2) (devT w i) := by
  have m0 := h.B.m0
  --> m0 : 0 < m
  have a (s) : Le (C.mean W (C.B.sec s) k) (meanT w s i) := .eq (h.cellsB (-k) 1 fun Q _ p j hp hj =>
    ((((hW hp).mul (h.w0 hp)).mul (h.endS s hk hp hj)).mul (h.A.sHi hp)).eq (by rw [sT]; field_simp)) (mul_one _)
  have b := h.B.radial C.B h.F.2.2.2.2.1 _ (fun q c => by simp [C.hU.sp q (by linarith)]) lo
  --> b : ∑ k ∈ C.B.Bs, -(W k * C.U k * C.A.s k) * m ^ 2 ≤ radSum (4 + w) * m ^ 2
  rw [← sum_mul, mul_le_mul_iff_left₀ (by positivity), sum_neg_distrib, show ∑ q ∈ C.B.Bs, W q * C.U q * C.A.s q = C.mean W (C.B.sec 0) k + C.mean W (C.B.sec 1) k by
    simp only [Cfg.mean, ← sum_add_distrib]; congr! 1; simp [Sea.sec]; ring] at b
  --> b : -(C.mean W (C.B.sec 0) k + C.mean W (C.B.sec 1) k) ≤ radSum (4 + w)
  rw [← sq_abs, show C.o = C.B.sec 1 from rfl]
  --> ⊢ Le (|C.mean W (C.B.sec 1) k - parU (1 + w)| ^ 2) (devT w i)
  exact Le.sq ⟨abs_nonneg _, max_le_max (by linarith [(a 1).2]) (by linarith [(a 0).2])⟩

lemma devU {k i} (hk : GB 2 i (nr C.η k)) : Le ((C.mean C.U C.o k - parU 1)^2) (devT 0 i) :=
  h.dev 0 _ h.w0 (fun q a b B => by
    --> ⊢ -(C.U q * C.U q * C.A.s q) * m ^ 2 ≤ radial (4 + 0) a b
    have m0 := h.B.m0
    --> m0 : 0 < m
    grw [← (((h.uLo B).mul (h.uLo B)).mul (h.A.sLo B)).2]; apply le_of_eq; norm_num [radial]; field_simp) hk
lemma devW {k i} (hk : GB 2 i (nr C.η k)) : Le ((C.mean (C.Wq m) C.o k - parU 2)^2) (devT 1 i) :=
  h.dev 1 _ h.w1 (fun q a b B => by
    --> ⊢ -(C.Wq m q * C.U q * C.A.s q) * m ^ 2 ≤ radial (4 + 1) a b
    have m0 := h.B.m0
    --> m0 : 0 < m
    have x := (h.uLo B).mul (h.A.sLo B)
    --> x : Le (Numerics.uLo a b / m ^ 2 * (sLo a * m ^ 2)) (C.U q * C.A.s q)
    have y : Numerics.vLo a b / m^2 * Numerics.gLo a b ≤ C.Wq m q :=
      (mul_le_mul_of_nonneg_left (h.gLo B) (h.vLo B).1).trans (mul_le_mul_of_nonneg_right (h.vLo B).2 (h.g0 q))
    grw [mul_assoc (C.Wq m q), ← mul_le_mul y x.2 x.1 (h.aW.nn q)]; apply le_of_eq; norm_num [radial]; field_simp) hk

lemma par {i x} (hi : i < sizeU 3) (B : GB 3 i x) : GB 2 (parent i) x :=
  have ⟨a, b, c⟩ := h.F.2.2.2.1 i hi
  ⟨((h.F.gr 2).s _ a).1, b.trans B.2.1, B.2.2.trans c⟩
lemma holes (c) {f : Z3 → ℝ} (H : ∀ k ∈ C.B.F, ∀ i, GB 3 i (nr C.η k) → GB 2 (parent i) (nr C.η k) → Le (f k) (holeV c i)) :
    ∑ k ∈ C.B.F, f k ≤ holeSum c * m^2 :=
  have m0 := h.B.m0
  (h.B.shells (h.F.gr 3) (fun k a b => by linarith [C.B.hF k a]) fun k hk i hi B =>
    ((h.B.side1 0 B).mul (H k hk i B (h.par hi B))).eq' (by simp [Sea.sec, Sea.n, hk])).2
def wt (C : Cfg) (k : Z3) : ℝ := (invW (nr C.η k) (nr C.η k))⁻¹
lemma wt_le (B : Bin a b (nr C.η q)) : Le (wt C q) (invW b a)⁻¹ :=
  ⟨inv_nonneg.2 (h.F.iw_pos ..).le, inv_anti₀ (h.F.iw_pos ..) (h.F.iw_le B.2.2 B.2.1)⟩
lemma rowX {k i} (c : k ∈ C.B.F) (hk : GB 2 i (nr C.η k)) : Le (C.rowX k) (rowT 0 i) := h.row 0 hk (.inr c)
lemma rowM {k i} (c : k ∈ C.B.F) (hk : GB 2 i (nr C.η k)) : Le (C.rowM C.U (parU 1) k) (rowT 1 i + devT 0 i) := by
  rw [Cfg.rowM, Sea.n, if_pos c, one_mul]; /-> ⊢ Le (C.row C.U C.o C.B.n k + (C.mean C.U C.o k - parU 1) ^ 2) (rowT 1 i + devT 0 i) -/ exact (h.row 1 hk (.inl rfl)).add (h.devU hk)

lemma sumA : ∑ k ∈ C.B.F, C.rowM (C.Wq m) (parU 2) k ≤ (Numerics.fourth 2 + holeSum 0) * m^2 := by
  simp only [Cfg.rowM, sum_add_distrib, add_mul]
  --> ⊢ ∑ x ∈ C.B.F, C.row (C.Wq m) C.o C.B.n x + ∑ x ∈ C.B.F, C.B.n x * (C.mean (C.Wq m) C.o x - parU 2) ^ 2 ≤ Numerics.fourth 2 * m ^ 2 + holeSum 0 * m ^ 2
  exact add_le_add (h.fourth 2 (fun Q k => C.B.n (k+Q)) (fun _ k q => C.o (k+q)) fun a b c d => (h.B.shape a b c d).2.2.1)
    (h.holes 0 fun k c i _ B => by simpa [Sea.n, c, holeV] using h.devW B)
lemma sumC : C.dC (C.Wq m) 1 ≤ Numerics.fourth 0 * m^2 ∧ C.dC (C.Wq m) (-1) ≤ Numerics.fourth 1 * m^2 :=
  ⟨h.fourth 0 (fun Q k => C.o (k+Q)) (fun Q k q => max (1 * C.B.sg q (Q-q) k) 0) fun a b c d => by
    --> ⊢ Le (∑ k ∈ C.B.F, C.o (k + Q✝) ^ 2 * max (1 * C.B.sg q✝ (Q✝ - q✝) k) 0 ^ 2) (frac 0 p✝ i✝ j✝ (sT i✝) * m ^ 2) ∧ Le (∑ k ∈ C.B.F, C.o (k + Q✝) ^ 2 * max (1 * C.B.sg (Q✝ - q✝) (Q✝ - (Q✝ - q✝)) k) 0 ^ 2) (frac 0 p✝ i✝ j✝ (s3 p✝ i✝ j✝) * m ^ 2)
    rw [← Sea.op, ← Sea.op, Sea.op_sym]; /-> ⊢ Le (C.B.op Q✝ q✝ 1) (frac 0 p✝ i✝ j✝ (sT i✝) * m ^ 2) ∧ Le (C.B.op Q✝ q✝ 1) … -/ simpa [frac] using (h.B.shape a b c d).1,
   h.fourth 1 (fun Q k => C.o (k+Q)) (fun Q k q => max (-1 * C.B.sg q (Q-q) k) 0) fun a b c d => by
    --> ⊢ Le (∑ k ∈ C.B.F, C.o (k + Q✝) ^ 2 * max (-1 * C.B.sg q✝ (Q✝ - q✝) k) 0 ^ 2) (frac 1 p✝ i✝ j✝ (sT i✝) * m ^ 2) ∧ Le (∑ k ∈ C.B.F, C.o (k + Q✝) ^ 2 * max (-1 * C.B.sg (Q✝ - q✝) (Q✝ - (Q✝ - q✝)) k) 0 ^ 2) (frac 1 p✝ i✝ j✝ (s3 p✝ i✝ j✝) * m ^ 2)
    rw [← Sea.op, ← Sea.op, Sea.op_sym]; /-> ⊢ Le (C.B.op Q✝ q✝ (-1)) (frac 1 p✝ i✝ j✝ (sT i✝) * m ^ 2) ∧ Le (C.B.op Q✝ q✝ (-1)) … -/ simpa [frac] using (h.B.shape a b c d).2.1⟩
lemma sumM : ∑ k ∈ C.B.F, C.rowM C.U (parU 1) k ≤ holeSum 1 * m^2 := h.holes 1 fun k c i _ B => by simpa [holeV] using h.rowM c B
lemma sumX : ∑ k ∈ C.B.F, C.rowX k ≤ holeSum 2 * m^2 := h.holes 2 fun k c i _ B => by simpa [holeV] using h.rowX c B
lemma sumF : ∑ k ∈ C.B.F, (∑ q ∈ C.B.Bs, C.Vq m q * C.B.n (k+q)) * C.rowX k ≤ holeSum 3 * m^2 := h.holes 3 fun k c i _ B => by
  --> ⊢ Le ((∑ q ∈ C.B.Bs, C.Vq m q * C.B.n (k + q)) * C.rowX k) (holeV 3 i)
  norm_num [holeV]
  --> ⊢ Le ((∑ q ∈ C.B.Bs, C.Vq m q * C.B.n (k + q)) * C.rowX k) (fockT (parent i) * rowT 0 (parent i))
  exact .mul (.eq (h.cellsB (-k) 1 fun q _ p j hp hj => ((h.vHi hp).mul (h.endS 0 B hp hj)).eq (by ring)) (mul_one _)) (h.rowX c B)
lemma sumD : ∑ k : C.B.K, wt C k * (1.6 * damp^2 * C.B.n k + 0.742 * C.o k^2) * C.rowM C.U (parU 1) k + 0.61 * ∑ k ∈ C.B.F, wt C k * C.rowX k ≤
    (holeSum 4 + 0.742 * partSum) * m^2 := by
  have m0 := h.B.m0
  --> m0 : 0 < m
  trans ∑ k ∈ C.B.F, (1.6 * damp^2 * C.rowM C.U (parU 1) k + 0.61 * C.rowX k) * wt C k + 0.742 * ∑ k ∈ C.B.K, C.o k * (C.row C.U C.o C.B.n k * wt C k)
  --> ⊢ … ≤ ∑ k ∈ C.B.F, (1.6 * damp ^ 2 * C.rowM C.U (parU 1) k + 0.61 * C.rowX k) * wt C k + 0.742 * ∑ k ∈ C.B.K, C.o k * (C.row C.U C.o C.B.n k * wt C k)
  · rw [← Sea.sum_n, ← Sea.sum_n, ← sum_coe_sort C.B.K, mul_sum, mul_sum, ← sum_add_distrib, ← sum_add_distrib]
    --> ⊢ ∑ x, (wt C ↑x * (1.6 * damp ^ 2 * C.B.n ↑x + 0.742 * C.o ↑x ^ 2) * C.rowM C.U (parU 1) ↑x + 0.61 * (C.B.n ↑x * (wt C ↑x * C.rowX ↑x))) ≤ ∑ x, (C.B.n ↑x * ((1.6 * damp ^ 2 * C.rowM C.U (parU 1) ↑x + 0.61 * C.rowX ↑x) * wt C ↑x) + 0.742 * (C.o ↑x * (C.row C.U C.o C.B.n ↑x * wt C ↑x)))
    refine sum_le_sum fun k _ => ?_
    --> k : ↥C.B.K;  x✝ : k ∈ univ
    --> ⊢ wt C ↑k * (1.6 * damp ^ 2 * C.B.n ↑k + 0.742 * C.o ↑k ^ 2) * C.rowM C.U (parU 1) ↑k + 0.61 * (C.B.n ↑k * (wt C ↑k * C.rowX ↑k)) ≤ C.B.n ↑k * ((1.6 * damp ^ 2 * C.rowM C.U (parU 1) ↑k + 0.61 * C.rowX ↑k) * wt C ↑k) + 0.742 * (C.o ↑k * (C.row C.U C.o C.B.n ↑k * wt C ↑k))
    simp only [Cfg.rowM, Cfg.o, Sea.n.eq_1]; split_ifs <;> linarith
  --> ⊢ ∑ k ∈ C.B.F, (1.6 * damp ^ 2 * C.rowM C.U (parU 1) k + 0.61 * C.rowX k) * wt C k + 0.742 * ∑ k ∈ C.B.K, C.o k * (C.row C.U C.o C.B.n k * wt C k) ≤ …
  rw [add_mul, mul_assoc _ partSum]
  --> ⊢ … ≤ holeSum 4 * m ^ 2 + 0.742 * (partSum * m ^ 2)
  refine add_le_add (h.holes 4 fun k c i B' B => ?_) (mul_le_mul_of_nonneg_left (h.B.shells (h.F.gr 3) (fun k _ c => ?_) fun k _ i hi B => ?_).2 (by norm_num))
  --> k : Z3;  c : k ∈ C.B.F;  i : ℕ;  B' : GB 3 i (nr C.η k);  B : GB 2 (parent i) (nr C.η k)
  --> ⊢ Le ((1.6 * damp ^ 2 * C.rowM C.U (parU 1) k + 0.61 * C.rowX k) * wt C k) (holeV 4 i)
  · simp only [holeV, Nat.reduceEqDiff, if_false]; /-> ⊢ Le … ((1.6 * damp ^ 2 * (rowT 1 (parent i) + devT 0 (parent i)) + 0.61 * rowT 0 (parent i)) / invW (grid 3 (i + 1)) (grid 3 i)) -/ exact (((Le.refl (by positivity)).mul (h.rowM c B)).add ((Le.refl (by norm_num)).mul (h.rowX c B))).mul (h.wt_le B')
  --> k : Z3;  x✝ : k ∈ C.B.K;  c : 23 < nr C.η k  ⊢ C.o k * (C.row C.U C.o C.B.n k * wt C k) = 0
  · rw [Cfg.row, sum_eq_zero, zero_mul, mul_zero]
    --> ⊢ ∀ x ∈ C.B.Bs, (C.B.n (k + x) ^ 2 * C.A.bq C.B.Bs x fun q => C.U q * C.U (x - q) * C.o (k + q)) = 0
    intro Q hQ
    --> Q : Z3;  hQ : Q ∈ C.B.Bs
    --> ⊢ (C.B.n (k + Q) ^ 2 * C.A.bq C.B.Bs Q fun q => C.U q * C.U (Q - q) * C.o (k + q)) = 0
    have : k+Q ∉ C.B.F := fun e => by have := nr_sub C.η (k+Q) Q; rw [add_sub_cancel_right] at this; /-> e : k + Q ∈ C.B.F;  this : nr C.η k ≤ nr C.η (k + Q) + nr C.η Q  ⊢ False -/ linarith [C.B.hF _ e, C.B.mem_Bs.1 hQ]
    simp [Sea.n, this]
  --> k : Z3;  x✝ : k ∈ C.B.K;  i : ℕ;  hi : i < sizeU 3;  B : Bin (grid 3 i) (grid 3 (i + 1)) (nr C.η k)
  --> ⊢ Le (C.o k * (C.row C.U C.o C.B.n k * wt C k)) (↑(side1 1 (grid 3 i) (grid 3 (i + 1))) * (rowT 1 (parent i) / invW (grid 3 (i + 1)) (grid 3 i)) * (m ^ 2 / m ^ 2))
  · exact ((h.B.side1 1 B).mul ((h.row 1 (h.par hi B) (.inl rfl)).mul (h.wt_le B))).eq

lemma lune_gen (s) (hs : s < 2) (q) (x y : Z3 → Z3) (o v : Z3) (hx : ∀ l, x l = l - o) (hy : ∀ l, y l = x l - v) (hv : nr C.η v = nr C.η q) :
    C.Vq m q * ∑ l ∈ C.B.F, C.B.sec s (x l) * C.B.sec (1-s) (y l) / wt C (x l) ≤ 1 := by
  have m0 := h.B.m0
  --> m0 : 0 < m
  rcases lt_or_ge 14 (nr C.η q) with c | c
  --> c : 14 < nr C.η q
  · simp [h.aV.sp q c]
  --> c : nr C.η q ≤ 14
  obtain ⟨p, hp, B⟩ := (h.F.gr 1).find (nr_nonneg C.η q) (by linarith)
  --> p : ℕ;  hp : p < sizeU 1;  B : Bin (grid 1 p) (grid 1 (p + 1)) (nr C.η q)
  have := h.B.cells (h.F.gr 3) (vec C.η o) (vec C.η v) (s := C.B.F) (c := m^2) (f := fun l => C.B.sec s (x l) * C.B.sec (1-s) (y l) / wt C (x l))
    (g := fun i j => side1 s (grid 3 i) (grid 3 (i+1)) * side (1-s) (grid 3 i) (grid 3 (i+1)) (grid 1 p) (grid 1 (p+1)) (cosT (j+1)) (cosT j) * invW (grid 3 i) (grid 3 (i+1)))
    (fun l _ e => by
      --> l : Z3;  x✝ : l ∈ C.B.F;  e : 23 < ‖(vec C.η) l - (vec C.η) o‖
      --> ⊢ C.B.sec s (x l) * C.B.sec (1 - s) (y l) / wt C (x l) = 0
      rw [← map_sub, ← hx, ← nr] at e
      --> e : 23 < nr C.η (x l)
      have a : x l ∉ C.B.F := fun z => by linarith [C.B.hF _ z]
      have b : x l - v ∉ C.B.F := fun z => by linarith [C.B.hF _ z, nr_le C.η (x l) v]
      interval_cases s <;> simp [Sea.sec, Sea.n, hy, a, b])
    (fun l _ i _ j X hj => by
      --> l : Z3;  x✝¹ : l ∈ C.B.F;  i : ℕ;  x✝ : i < sizeU 3;  j : ℕ
      --> X : Bin (grid 3 i) (grid 3 (i + 1)) ‖(vec C.η) l - (vec C.η) o‖
      --> hj : Ang j ((vec C.η) l - (vec C.η) o) ((vec C.η) v)
      --> ⊢ Le (… / wt C (x l)) (↑(side1 s (grid 3 i) (grid 3 (i + 1))) * ↑(side (1 - s) (grid 3 i) (grid 3 (i + 1)) (grid 1 p) (grid 1 (p + 1)) (cosT (j + 1)) (cosT j)) * invW (grid 3 i) (grid 3 (i + 1)) * (m ^ 2 / m ^ 2))
      rw [← map_sub, ← hx] at X hj
      --> X : Bin (grid 3 i) (grid 3 (i + 1)) ‖(vec C.η) (x l)‖;  hj : Ang j ((vec C.η) (x l)) ((vec C.η) v)
      rw [wt, div_inv_eq_mul, div_self (by positivity), mul_one]
      --> ⊢ Le (… * invW (nr C.η (x l)) (nr C.η (x l))) (… * invW (grid 3 i) (grid 3 (i + 1)))
      exact ((h.B.side1 s X).mul (h.B.side _ hj.mu X (by rwa [← nr, hv]) _ (by rw [hy, map_sub]))).mul ⟨(h.F.iw_pos ..).le, h.F.iw_le X.2.1 X.2.2⟩)
  --> this : Le (∑ k ∈ C.B.F, C.B.sec s (x k) * C.B.sec (1 - s) (y k) / wt C (x k)) ((∑ i ∈ range (sizeU 3), ∑ j ∈ range 160, cellV (grid 3 i) (grid 3 (i + 1)) j * max (↑(side1 s (grid 3 i) (grid 3 (i + 1))) * ↑(side (1 - s) (grid 3 i) (grid 3 (i + 1)) (grid 1 p) (grid 1 (p + 1)) (cosT (j + 1)) (cosT j)) * invW (grid 3 i) (grid 3 (i + 1))) 0) * m ^ 2)
  refine ((h.vHi B).mul this).2.trans (le_trans (le_of_eq ?_) (h.F.2.2.2.2.2.2.2.1 s hs p hp))
  --> ⊢ Numerics.vHi (grid 1 p) / m ^ 2 * ((∑ i ∈ range (sizeU 3), ∑ j ∈ range 160, cellV (grid 3 i) (grid 3 (i + 1)) j * max (↑(side1 s (grid 3 i) (grid 3 (i + 1))) * ↑(side (1 - s) (grid 3 i) (grid 3 (i + 1)) (grid 1 p) (grid 1 (p + 1)) (cosT (j + 1)) (cosT j)) * invW (grid 3 i) (grid 3 (i + 1))) 0) * m ^ 2) = luneT s p
  rw [luneT, show ∀ a b : ℝ, a / m^2 * (b * m^2) = a * b by intros; /-> ⊢ a✝ / m ^ 2 * (b✝ * m ^ 2) = a✝ * b✝ -/ field_simp]
  --> ⊢ Numerics.vHi (grid 1 p) * ∑ i ∈ range (sizeU 3), … = Numerics.vHi (grid 1 p) * ∑ i ∈ range (sizeU 3), if side1 s (grid 3 i) (grid 3 (i + 1)) = 0 then 0 else ∑ j ∈ range 160, if side (1 - s) (grid 3 i) (grid 3 (i + 1)) (grid 1 p) (grid 1 (p + 1)) (cosT (j + 1)) (cosT j) = 0 then 0 else luneV i j
  refine congrArg _ (sum_congr rfl fun i _ => ?_)
  --> i : ℕ;  x✝ : i ∈ range (sizeU 3)  ⊢ (long)
  have y : side1 s (grid 3 i) (grid 3 (i+1)) = 1 ∨ side1 s (grid 3 i) (grid 3 (i+1)) = 0 := ite_eq_or_eq ..
  rcases y with y | y <;> rw [y]
  swap; /-> y : side1 s (grid 3 i) (grid 3 (i + 1)) = 0  ⊢ ∑ j ∈ range 160, cellV (grid 3 i) (grid 3 (i + 1)) j * max (↑0 * … * invW (grid 3 i) (grid 3 (i + 1))) 0 = if 0 = 0 then 0 else … -/ simp
  --> y : side1 s (grid 3 i) (grid 3 (i + 1)) = 1
  --> ⊢ ∑ j ∈ range 160, cellV (grid 3 i) (grid 3 (i + 1)) j * max (↑1 * … * invW (grid 3 i) (grid 3 (i + 1))) 0 = if 1 = 0 then 0 else …
  rw [if_neg one_ne_zero]; refine sum_congr rfl fun j _ => ?_
  --> j : ℕ;  x✝ : j ∈ range 160
  --> ⊢ cellV (grid 3 i) (grid 3 (i + 1)) j * max (↑1 * ↑(side (1 - s) (grid 3 i) (grid 3 (i + 1)) (grid 1 p) (grid 1 (p + 1)) (cosT (j + 1)) (cosT j)) * invW (grid 3 i) (grid 3 (i + 1))) 0 = if side (1 - s) (grid 3 i) (grid 3 (i + 1)) (grid 1 p) (grid 1 (p + 1)) (cosT (j + 1)) (cosT j) = 0 then 0 else luneV i j
  have y : side (1-s) (grid 3 i) (grid 3 (i+1)) (grid 1 p) (grid 1 (p+1)) (cosT (j+1)) (cosT j) = 1 ∨ side (1-s) (grid 3 i) (grid 3 (i+1)) (grid 1 p) (grid 1 (p+1)) (cosT (j+1)) (cosT j) = 0 := ite_eq_or_eq ..
  rcases y with y | y <;> rw [y] <;> simp [luneV, (h.F.iw_pos _ _).le]

lemma lunes : C.B.Lune (C.Vq m) (fun k _ => wt C k) ∧ C.B.Lune (C.Vq m) fun _ l => wt C l := by
  refine ⟨fun q => le_of_eq_of_le ?_ (h.lune_gen 1 (by simp) q (· + q) id (-q) q (by simp) (by simp) rfl),
    fun q => le_of_eq_of_le ?_ (h.lune_gen 0 (by simp) q id (· + q) 0 (-q) (by simp) (by simp) (by simp))⟩ <;>
    exact congrArg _ (sum_congr rfl fun l hl => by simp [Sea.sec, show C.B.n l = 1 from if_pos hl])
end Fit
end

-- Upper
noncomputable section
open MeasureTheory Finset Real Numerics Mat Filter

lemma lens_tr {η m : ℝ} (h : Sm η m) {K : Finset Z3} {A : Matrix K K ℂ} (hA : Ctr A) {a b : K → ℂ} (ha : ∀ k, ‖a k‖ ≤ 1) (hb : ∀ k, ‖b k‖ ≤ 1)
    (hz : ∀ k : K, b k ≠ 0 → nr η k ≤ 1.000000000001) {s : ℝ} (s0 : 0 < s) (s1 : s ≤ 30) :
    ‖∑ p : K × K, b p.1 * A p.1 p.2 * a p.2 * Ov (nr η (p.1 - p.2) / s)‖ ≤ (s^3 + 1e-30) * (1.000000000001 + s)^3 / s^3 * m^2 := by
  classical
  let B (k : K) := Metric.closedBall (vec η k) s
  have mB (k l) : MeasurableSet (B k ∩ B l) := measurableSet_closedBall.inter measurableSet_closedBall
  have key := norm_integral_le_of_norm_le (μ := volume) (f := fun x => ∑ p : K × K, (B p.2 ∩ B p.1).indicator (fun _ => b p.1 * A p.1 p.2 * a p.2) x)
    ((integrableOn_const (C := (s^3 + 1e-30) * m^2) (s := Metric.closedBall (0 : Space) (1.000000000001 + s)) measure_closedBall_lt_top.ne).integrable_indicator measurableSet_closedBall)
    (.of_forall fun x => ?_)
  --> key : ‖∫ (x : Space), ∑ p, (B p.2 ∩ B p.1).indicator (fun x => b p.1 * A p.1 p.2 * a p.2) x‖ ≤ ∫ (x : Space), (Metric.closedBall 0 (1.000000000001 + s)).indicator (fun x => (s ^ 3 + 1e-30) * m ^ 2) x
  · rw [integral_finset_sum _ fun p _ => (integrableOn_const (by simp [B, vol_lens _ _ s0])).integrable_indicator (mB _ _)] at key
    --> key : ‖∑ i, ∫ (a_1 : Space), (B i.2 ∩ B i.1).indicator (fun x => b i.1 * A i.1 i.2 * a i.2) a_1‖ ≤ …
    have e (k l : K) : volume.real (B k ∩ B l) = 4*π/3*s^3 * Ov (nr η (l - k) / s) := by
      rw [Measure.real, vol_lens _ _ s0, ENNReal.toReal_ofReal (mul_nonneg (by positivity) (Ov_nonneg (by positivity))), nr, map_sub]
    simp only [integral_indicator_const _ (mB _ _), e, mul_smul (4*π/3*s^3), ← smul_sum] at key
    --> key : ‖(4 * π / 3 * s ^ 3) • ∑ x, Ov (nr η (↑x.1 - ↑x.2) / s) • (b x.1 * A x.1 x.2 * a x.2)‖ ≤ …
    rw [norm_smul_of_nonneg (by positivity), integral_indicator_const _ measurableSet_closedBall, Measure.real, vol_ball _ (by positivity),
      ENNReal.toReal_ofReal (by positivity), ← le_div_iff₀' (by positivity), smul_eq_mul] at key
    --> key : ‖…‖ ≤ 4 * π / 3 * (1.000000000001 + s) ^ 3 * ((s ^ 3 + 1e-30) * m ^ 2) / (4 * π / 3 * s ^ 3)
    simp only [Complex.real_smul, mul_comm (Complex.ofReal _)] at key
    --> key : ‖∑ x, b x.1 * A x.1 x.2 * a x.2 * ↑(Ov (nr η (↑x.1 - ↑x.2) / s))‖ ≤ …
    exact key.trans (le_of_eq (by field_simp))
  --> x : Space
  --> ⊢ ‖∑ p, (B p.2 ∩ B p.1).indicator (fun x => b p.1 * A p.1 p.2 * a p.2) x‖ ≤ (Metric.closedBall 0 (1.000000000001 + s)).indicator (fun x => (s ^ 3 + 1e-30) * m ^ 2) x
  by_cases c : x ∈ Metric.closedBall (0 : Space) (1.000000000001 + s)
  --> c : x ∈ Metric.closedBall 0 (1.000000000001 + s)
  · have n {a : K → ℂ} (ha : ∀ k, ‖a k‖ ≤ 1) : ∑ k, ‖if x ∈ B k then a k else 0‖^2 ≤ (s^3 + 1e-30) * m^2 := by
      refine le_trans ?_ (h.ball_le s0.le s1 x (s := K.filter (‖vec η · - x‖ ≤ s)) (by simp))
      --> ⊢ ∑ k, ‖if x ∈ B k then a k else 0‖ ^ 2 ≤ ↑(#({x_1 ∈ K | ‖(vec η) x_1 - x‖ ≤ s}))
      rw [natCast_card_filter, ← sum_coe_sort K]; gcongr with k
      --> ha✝ : ∀ (k : ↥K), ‖a✝¹ k‖ ≤ 1;  k : ↥K;  a✝ : k ∈ univ
      --> ⊢ ‖if x ∈ B k then a k else 0‖ ^ 2 ≤ if ‖(vec η) ↑k - x‖ ≤ s then 1 else 0
      simp only [B, mem_closedBall_iff_norm']; /-> ⊢ ‖if ‖(vec η) ↑k - x‖ ≤ s then a k else 0‖ ^ 2 ≤ if ‖(vec η) ↑k - x‖ ≤ s then 1 else 0 -/ split_ifs <;> simp [ha]
    rw [Set.indicator_of_mem c, show ∑ p : K × K, (B p.2 ∩ B p.1).indicator (fun _ => b p.1 * A p.1 p.2 * a p.2) x =
      ∑ l, (if x ∈ B l then b l else 0) * ∑ k, A l k * if x ∈ B k then a k else 0 by
        simp only [Fintype.sum_prod_type, mul_sum]; congr! 2; /-> x✝¹ : ↥K;  a✝¹ : x✝¹ ∈ univ;  x✝ : ↥K;  a✝ : x✝ ∈ univ  ⊢ (B x✝ ∩ B x✝¹).indicator (fun x => b x✝¹ * A x✝¹ x✝ * a x✝) x = (if x ∈ B x✝¹ then b x✝¹ else 0) * (A x✝¹ x✝ * if x ∈ B x✝ then a x✝ else 0) -/ split_ifs <;> simp [*, mul_assoc]]
    --> ⊢ ‖∑ l, (if x ∈ B l then b l else 0) * ∑ k, A l k * if x ∈ B k then a k else 0‖ ≤ (s ^ 3 + 1e-30) * m ^ 2
    have y (u v : ℂ) : ‖u * v‖ ≤ (‖u‖^2 + ‖v‖^2) / 2 := by rw [norm_mul]; /-> ⊢ ‖u‖ * ‖v‖ ≤ (‖u‖ ^ 2 + ‖v‖ ^ 2) / 2 -/ linarith [sq_nonneg (‖u‖-‖v‖)]
    refine (norm_sum_le_of_le _ fun l _ => y _ _).trans ?_
    --> ⊢ ∑ b_1, (‖if x ∈ B b_1 then b b_1 else 0‖ ^ 2 + ‖∑ k, A b_1 k * if x ∈ B k then a k else 0‖ ^ 2) / 2 ≤ (s ^ 3 + 1e-30) * m ^ 2
    grw [← sum_div, sum_add_distrib, hA.vec, n ha, n hb]; /-> ⊢ ((s ^ 3 + 1e-30) * m ^ 2 + (s ^ 3 + 1e-30) * m ^ 2) / 2 ≤ (s ^ 3 + 1e-30) * m ^ 2 -/ linarith
  --> c : x ∉ Metric.closedBall 0 (1.000000000001 + s)
  · rw [Set.indicator_of_notMem c, sum_eq_zero, norm_zero]
    --> ⊢ ∀ x_1 ∈ univ, (B x_1.2 ∩ B x_1.1).indicator (fun x => b x_1.1 * A x_1.1 x_1.2 * a x_1.2) x = 0
    intro p _; rw [Set.indicator_apply_eq_zero]; intro e
    --> p : ↥K × ↥K;  a✝ : p ∈ univ;  e : x ∈ B p.2 ∩ B p.1  ⊢ b p.1 * A p.1 p.2 * a p.2 = 0
    contrapose! c
    --> c : b p.1 * A p.1 p.2 * a p.2 ≠ 0  ⊢ x ∈ Metric.closedBall 0 (1.000000000001 + s)
    have := hz p.1 (left_ne_zero_of_mul (left_ne_zero_of_mul c))
    --> this : nr η ↑p.1 ≤ 1.000000000001
    rw [mem_closedBall_zero_iff]; rw [nr] at this; /-> this : ‖(vec η) ↑p.1‖ ≤ 1.000000000001  ⊢ ‖x‖ ≤ 1.000000000001 + s -/ linarith [mem_closedBall_iff_norm.1 e.2, norm_sub_norm_le x (vec η p.1)]

lemma kF_cube : (kF * 6.448)^3 = 3 * π^2 := by
  rw [kF, div_mul_cancel₀ _ (by norm_num), ← exp_nat_mul, Nat.cast_ofNat, mul_div_cancel₀ _ (by norm_num), exp_log (by positivity)]
lemma kF_le : kF ≤ 1 := by
  linarith [le_of_pow_le_pow_left₀ (n := 3) (a := kF * 6.448) (b := 4) (by simp) (by simp) (by grw [kF_cube, pi_le_four]; /-> ⊢ 3 * 4 ^ 2 ≤ 4 ^ 3 -/ norm_num)]

namespace Fit
variable {C : Cfg} {m : ℝ} (h : Fit C m)
include h
lemma tn : C.TN traceN := fun A y hA => by
  --> ⊢ ‖(A * C.Zr fun x => pw C.κ x y).trace‖ ≤ traceN
  have m0 := h.B.m0
  --> m0 : 0 < m
  let a (k : C.B.K) : ℂ := -((1 - C.B.n k : ℝ) * pw C.κ (-k) y)
  let b (k : C.B.K) : ℂ := C.B.n k * pw C.κ k y
  have e : (A * C.Zr (pw C.κ · y)).trace = ∑ j ∈ range (sizeU 4), (lensC j / m^2) •
      ∑ p : C.B.K × C.B.K, b p.1 * A p.1 p.2 * a p.2 * Ov (nr C.η (p.1 - p.2) / lensS j) := by
    simp only [smul_sum]; rw [sum_comm, Fintype.sum_prod_type]
    --> ⊢ … = ∑ x, ∑ y, ∑ x_1 ∈ range (sizeU 4), (lensC x_1 / m ^ 2) • (b (x, y).1 * A (x, y).1 (x, y).2 * a (x, y).2 * ↑(Ov (nr C.η (↑(x, y).1 - ↑(x, y).2) / lensS x_1)))
    refine sum_congr rfl fun l _ => sum_congr rfl fun k _ => ?_
    --> l : ↥C.B.K;  x✝¹ : l ∈ univ;  k : ↥C.B.K;  x✝ : k ∈ univ
    --> ⊢ (fun j => A l j) k * (fun j => C.Zr (fun x => pw C.κ x y) j l) k = ∑ x ∈ range (sizeU 4), (lensC x / m ^ 2) • (b (l, k).1 * A (l, k).1 (l, k).2 * a (l, k).2 * ↑(Ov (nr C.η (↑(l, k).1 - ↑(l, k).2) / lensS x)))
    have : (1 - C.B.n k) * C.B.n l * C.U (l - k) = (1 - C.B.n k) * C.B.n l * (amp (nr C.η (l - k)) / m^2) := by
      rw [h.U]; split_ifs with c
      --> c : ↑l - ↑k = 0
      --> ⊢ (1 - C.B.n ↑k) * C.B.n ↑l * (0 / m ^ 2) = (1 - C.B.n ↑k) * C.B.n ↑l * (amp (nr C.η (↑l - ↑k)) / m ^ 2)
      · rw [sub_eq_zero.1 c]; /-> ⊢ (1 - C.B.n ↑k) * C.B.n ↑k * (0 / m ^ 2) = (1 - C.B.n ↑k) * C.B.n ↑k * (amp (nr C.η (↑k - ↑k)) / m ^ 2) -/ occ
      --> c : ¬↑l - ↑k = 0  ⊢ … = (1 - C.B.n ↑k) * C.B.n ↑l * (amp (nr C.η (↑l - ↑k)) / m ^ 2)
      · rfl
    dsimp only; rw [C.Z_at, this]
    --> ⊢ A l k * -(↑((1 - C.B.n ↑k) * C.B.n ↑l * (amp (nr C.η (↑l - ↑k)) / m ^ 2)) * pw C.κ (↑l - ↑k) y) = ∑ x ∈ range (sizeU 4), (lensC x / m ^ 2) • (b l * A l k * a k * ↑(Ov (nr C.η (↑l - ↑k) / lensS x)))
    simp only [amp, lens_eq, sum_div, mul_sum, Complex.ofReal_sum, sum_mul, ← sum_neg_distrib, a, b, pw_sub, pw_neg, Complex.real_smul]
    --> ⊢ ∑ i ∈ range (sizeU 4), A l k * -(↑((1 - C.B.n ↑k) * C.B.n ↑l * (lensC i * Ov (nr C.η (↑l - ↑k) / lensS i) / m ^ 2)) * (pw C.κ (↑l) y * (starRingEnd ℂ) (pw C.κ (↑k) y))) = ∑ x ∈ range (sizeU 4), ↑(lensC x / m ^ 2) * (↑(C.B.n ↑l) * pw C.κ (↑l) y * A l k * -(↑(1 - C.B.n ↑k) * (starRingEnd ℂ) (pw C.κ (↑k) y)) * ↑(Ov (nr C.η (↑l - ↑k) / lensS x)))
    congr! 1; push_cast; /-> x✝ : ℕ;  a✝ : x✝ ∈ range (sizeU 4)  ⊢ A l k * -((1 - ↑(C.B.n ↑k)) * ↑(C.B.n ↑l) * (↑(lensC x✝) * ↑(Ov (nr C.η (↑l - ↑k) / lensS x✝)) / ↑m ^ 2) * …) = ↑(lensC x✝) / ↑m ^ 2 * (↑(C.B.n ↑l) * pw C.κ (↑l) y * A l k * -((1 - ↑(C.B.n ↑k)) * (starRingEnd ℂ) (pw C.κ (↑k) y)) * ↑(Ov (nr C.η (↑l - ↑k) / lensS x✝))) -/ ring
  rw [e]; refine norm_sum_le_of_le _ fun j hj => ?_
  --> j : ℕ;  hj : j ∈ range (sizeU 4)
  --> ⊢ ‖(lensC j / m ^ 2) • ∑ p, b p.1 * A p.1 p.2 * a p.2 * ↑(Ov (nr C.η (↑p.1 - ↑p.2) / lensS j))‖ ≤ lensC j * ((lensS j ^ 3 + 1e-30) * (1.000000000001 + lensS j) ^ 3 / lensS j ^ 3)
  obtain ⟨c, s0, s1⟩ := h.F.2.2.1 j (mem_range.1 hj)
  --> c : 0 ≤ lensC j;  s0 : 0 < lensS j;  s1 : lensS j ≤ 2.5
  rw [norm_smul_of_nonneg (by positivity)]
  --> ⊢ lensC j / m ^ 2 * ‖…‖ ≤ …
  grw [lens_tr h.B.toSm hA (a := a) (b := b) (fun k => by unfold a Sea.n; split_ifs <;> simp) (fun k => by unfold b Sea.n; /-> k : ↥C.B.K  ⊢ ‖↑(if ↑k ∈ C.B.F then 1 else 0) * pw C.κ (↑k) y‖ ≤ 1 -/ split_ifs <;> simp)
    (fun k z => by linarith [h.B.out k (by contrapose! z; simp [b, Sea.n, z])]) s0 (by linarith)]
  --> ⊢ lensC j / m ^ 2 * (… / lensS j ^ 3 * m ^ 2) ≤ lensC j * ((lensS j ^ 3 + 1e-30) * (1.000000000001 + lensS j) ^ 3 / lensS j ^ 3)
  apply le_of_eq; /-> ⊢ lensC j / m ^ 2 * ((lensS j ^ 3 + 1e-30) * (1.000000000001 + lensS j) ^ 3 / lensS j ^ 3 * m ^ 2) = lensC j * ((lensS j ^ 3 + 1e-30) * (1.000000000001 + lensS j) ^ 3 / lensS j ^ 3) -/ field_simp

lemma nrκ (q) : nr C.κ q = kF * nr C.η q := by
  rw [nr, nr, ← norm_smul_of_nonneg kF_pos.le]; congr 1; ext; /-> i✝ : Fin 3  ⊢ ((vec C.κ) q).ofLp i✝ = (kF • (vec C.η) q).ofLp i✝ -/ simp [h.κ, mul_assoc]
lemma nu : C.nu ≤ radSum 3 * m^2 := h.B.radial C.B h.F.2.2.2.2.1 3 (fun q c => by simp [C.hU.sp q (by linarith)]) fun q a b B => by
  --> ⊢ C.B.s q * (C.U q ^ 2 * C.A.s q) ≤ radial 3 a b
  have m0 := h.B.m0
  --> m0 : 0 < m
  norm_num [radial]; /-> ⊢ C.B.s q * (C.U q ^ 2 * C.A.s q) ≤ sHi b * (amp a ^ 2 * sHi b) -/ exact ((h.B.sHi B).mul ((h.uHi B).sq.mul (h.A.sHi B))).eq.2

lemma kin : ∫ z, kd C.Ψ z ∂C.m _ ≤ kinU * m^2 := by
  have m0 := h.B.m0
  --> m0 : 0 < m
  have k0 := kF_pos
  --> k0 : 0 < kF
  have a {S : Sea C.η} (g : Good m S) : ∑ k ∈ S.F, nr C.κ k^2 ≤ kF^2 * (radSum 1 * m^2) := by
    simp only [h.nrκ, mul_pow, ← mul_sum]; gcongr
    --> ⊢ ∑ i ∈ S.F, nr C.η i ^ 2 ≤ radSum 1 * m ^ 2
    rw [← inter_eq_right.2 (show S.F ⊆ S.Bs from fun k c => S.mem_Bs.2 (by linarith [S.hF k c])), ← sum_ite_mem]
    --> ⊢ (∑ i ∈ S.Bs, if i ∈ S.F then nr C.η i ^ 2 else 0) ≤ radSum 1 * m ^ 2
    refine g.radial S h.F.2.2.2.2.1 1 (fun k c => (if_neg fun e => by linarith [S.hF k e]).le) fun k a b B => ?_
    --> k : Z3;  a b : ℝ;  B : Bin a b (nr C.η k)  ⊢ (if k ∈ S.F then nr C.η k ^ 2 else 0) ≤ radial 1 a b
    rw [radial, if_neg one_ne_zero, if_pos rfl]; split
    --> h✝ : k ∈ S.F  ⊢ nr C.η k ^ 2 ≤ if a ≤ 1.000000000001 then b ^ 2 else 0
    next c => rw [if_pos (by linarith [g.out k c, B.2.1])]; /-> c : k ∈ S.F  ⊢ nr C.η k ^ 2 ≤ b ^ 2 -/ exact (Le.sq ⟨nr_nonneg .., B.2.2⟩).2
    --> h✝ : k ∉ S.F  ⊢ 0 ≤ if a ≤ 1.000000000001 then b ^ 2 else 0
    positivity
  have b {S : Sea C.η} (g : Good m S) : Le (∑ q ∈ C.B.Bs, nr C.κ q^2 * (C.U q^2 * S.s q)) (kF^2 * radSum 2) := by
    refine ⟨sum_nonneg fun q _ => by have := S.s0 q; positivity, ?_⟩
    --> ⊢ ∑ q ∈ C.B.Bs, nr C.κ q ^ 2 * (C.U q ^ 2 * S.s q) ≤ kF ^ 2 * radSum 2
    simp only [h.nrκ, mul_pow, mul_assoc, ← mul_sum]; gcongr
    --> ⊢ ∑ i ∈ C.B.Bs, nr C.η i ^ 2 * (C.U i ^ 2 * S.s i) ≤ radSum 2
    rw [← mul_le_mul_iff_left₀ (pow_pos m0 2), sum_mul]
    --> ⊢ ∑ i ∈ C.B.Bs, nr C.η i ^ 2 * (C.U i ^ 2 * S.s i) * m ^ 2 ≤ radSum 2 * m ^ 2
    refine g.radial C.B h.F.2.2.2.2.1 2 (fun q c => by simp [C.hU.sp q (by linarith)]) fun k a b B => ?_
    --> k : Z3;  a b : ℝ;  B : Bin a b (nr C.η k)
    --> ⊢ nr C.η k ^ 2 * (C.U k ^ 2 * S.s k) * m ^ 2 ≤ radial 2 a b
    norm_num [radial]; /-> ⊢ nr C.η k ^ 2 * (C.U k ^ 2 * S.s k) * m ^ 2 ≤ b ^ 2 * (amp a ^ 2 * sHi b) -/ exact (((Le.sq ⟨nr_nonneg .., B.2.2⟩).mul ((h.uHi B).sq.mul (g.sHi B))).mul (.refl (sq_nonneg m))).eq.2
  have z : C.zs (nr C.κ ·^2) = ∑ q ∈ C.B.Bs, nr C.κ q^2 * (C.U q^2 * C.B.s q) :=
    (C.B.sum_ph' (fun q => C.U q^2 * nr C.κ q^2) fun q c => by simp [C.hU.sp q (by linarith)]).trans (sum_congr rfl fun _ _ => by ring)
  have k := (C.ex_kin (m := (kF * (1+1e-15))^2) (g := kF^2 * 1e-11) (by positivity)
    (fun k c => by have := nr_nonneg C.η k; /-> k : Z3;  c : k ∈ C.B.F;  this : 0 ≤ nr C.η k  ⊢ nr C.κ k ^ 2 ≤ (kF * (1 + 1e-15)) ^ 2 -/ grw [h.nrκ, h.B.out k c])
    fun k c => by grw [h.nrκ, ← not_le.1 (mt (h.B.inn k) c)]; linarith [sq_nonneg kF]).2
  --> k : ∫ (x : ↥C.A.F → Space), (fun x => ((dg C.B.K fun x => nr C.κ x ^ 2) * C.γ x).trace.re) x ∂C.μ ≤ ∑ k ∈ C.B.F, nr C.κ k ^ 2 + ∑ q ∈ C.B.Bs, ↑(#C.B.F) * nr C.κ q ^ 2 * (C.U q ^ 2 * C.A.s q) + kF ^ 2 * 1e-11 * C.nu
  simp only [mul_assoc (C.B.F.card : ℝ), ← mul_sum] at k
  --> k : ∫ (x : ↥C.A.F → Space), … ∂C.μ ≤ ∑ x ∈ C.B.F, nr C.κ x ^ 2 + ↑(#C.B.F) * ∑ i ∈ C.B.Bs, nr C.κ i ^ 2 * (C.U i ^ 2 * C.A.s i) + kF ^ 2 * 1e-11 * C.nu
  grw [C.kin_le, k, z, a h.A, a h.B, (Le.mul ⟨by positivity, h.A.hi⟩ (b h.B)).2, (Le.mul ⟨by positivity, h.B.hi⟩ (b h.A)).2, h.nu, kinU]
  --> ⊢ kF ^ 2 * (radSum 1 * m ^ 2) + ((1 + 1e-15) * m ^ 2 * (kF ^ 2 * radSum 2) + (kF ^ 2 * (radSum 1 * m ^ 2) + (1 + 1e-15) * m ^ 2 * (kF ^ 2 * radSum 2) + kF ^ 2 * 1e-11 * (radSum 3 * m ^ 2))) ≤ kF ^ 2 * (2 * radSum 1 + 2.000000000002 * radSum 2 + 1e-11 * radSum 3) * m ^ 2
  linarith [mul_nonneg ((b h.A).1.trans (b h.A).2) (sq_nonneg m)]

lemma pot : ∑ q ∈ C.B.Bs, C.Vq m q * (C.SF q - 2*m^2) ≤ potU * m^2 := by
  have m0 := h.B.m0; have d0 := h.F.damp0; have p1 := h.F.par 1; have p3 := h.F.par 3
  --> m0 : 0 < m;  d0 : 0 < damp;  p1 : 0 < parU 1;  p3 : 0 < parU 3
  have ha : damp * (1 + parU 1) = 1 := by rw [damp]; /-> ⊢ 1 / (1 + parU 1) * (1 + parU 1) = 1 -/ field_simp
  have s := C.SF_sum h.aV h.aW (fun _ => rfl) (C.ex_pot h.aW ha d0.le (h.F.par 2).le p3 (by
      --> ⊢ C.nu ≤ parU 1 * ↑(#C.B.F)
      grw [h.nu, h.F.2.2.2.2.2.2.1, ← h.B.lo, mul_assoc]; gcongr; /-> ⊢ 0.999999999999 ≤ 1 - 1e-15 -/ norm_num))
    (C.ex_res h.aV ha (w := wt C) (fun _ => inv_pos.2 (h.F.iw_pos ..)) h.lunes.1 h.lunes.2)
  have r := h.B.radial C.B h.F.2.2.2.2.1 0 (f := fun q => C.Vq m q * ((1 - (2*damp*C.U q*C.B.s q)^2) * C.A.s q + C.B.s q) +
      4 * damp * (C.B.s q * -(C.U q * C.Wq m q * C.A.s q)) - C.Vq m q * (2*m^2))
    (fun q c => by simp [C.hU.sp q (by linarith), h.aV.sp q (by linarith)]) fun q a b B => by
      --> q : Z3;  a b : ℝ;  B : Bin a b (nr C.η q)
      --> ⊢ C.Vq m q * ((1 - (2 * damp * C.U q * C.B.s q) ^ 2) * C.A.s q + C.B.s q) + 4 * damp * (C.B.s q * -(C.U q * C.Wq m q * C.A.s q)) - C.Vq m q * (2 * m ^ 2) ≤ radial 0 a b
      rw [radial, if_pos rfl]
      --> ⊢ … ≤ max (Numerics.vLo a b * (Numerics.gHi a b ^ 2 * sHi b + sHi b - 2)) (Numerics.vHi a * (Numerics.gHi a b ^ 2 * sHi b + sHi b - 2))
      trans C.Vq m q * m^2 * (Numerics.gHi a b^2 * sHi b + sHi b - 2)
      --> ⊢ … ≤ C.Vq m q * m ^ 2 * …
      · have := h.aV.nn q
        --> this : 0 ≤ C.Vq m q
        rw [Cfg.Wq]; /-> ⊢ … + 4 * damp * (C.B.s q * -(C.U q * (C.Vq m q * (1 - 2 * damp * C.U q * C.B.s q)) * C.A.s q)) - C.Vq m q * (2 * m ^ 2) ≤ … -/ linear_combination C.Vq m q * (((Le.sq ⟨h.g0 q, h.gHi B⟩).mul (h.A.sHi B)).add (h.B.sHi B)).2
      --> ⊢ C.Vq m q * m ^ 2 * … ≤ max (Numerics.vLo a b * …) (Numerics.vHi a * (Numerics.gHi a b ^ 2 * sHi b + sHi b - 2))
      rw [le_max_iff]
      --> ⊢ … ≤ Numerics.vLo a b * … ∨ C.Vq m q * m ^ 2 * … ≤ Numerics.vHi a * (Numerics.gHi a b ^ 2 * sHi b + sHi b - 2)
      exact (le_total _ 0).imp (mul_le_mul_of_nonpos_right ((div_le_iff₀ (by positivity)).1 (h.vLo B).2))
        (mul_le_mul_of_nonneg_right ((le_div_iff₀ (by positivity)).1 (h.vHi B).2))
  --> r : ∑ k ∈ C.B.Bs, (C.Vq m k * ((1 - (2 * damp * C.U k * C.B.s k) ^ 2) * C.A.s k + C.B.s k) + 4 * damp * (C.B.s k * -(C.U k * C.Wq m k * C.A.s k)) - C.Vq m k * (2 * m ^ 2)) ≤ radSum 0 * m ^ 2
  rw [sum_sub_distrib, sum_add_distrib, ← mul_sum] at r
  --> r : ∑ x ∈ C.B.Bs, C.Vq m x * ((1 - (2 * damp * C.U x * C.B.s x) ^ 2) * C.A.s x + C.B.s x) + 4 * damp * ∑ i ∈ C.B.Bs, C.B.s i * -(C.U i * C.Wq m i * C.A.s i) - ∑ x ∈ C.B.Bs, C.Vq m x * (2 * m ^ 2) ≤ radSum 0 * m ^ 2
  simp only [mul_sub (C.Vq m _), sum_sub_distrib, potU]
  --> ⊢ ∑ x ∈ C.B.Bs, C.Vq m x * C.SF x - ∑ x ∈ C.B.Bs, C.Vq m x * (2 * m ^ 2) ≤ (radSum 0 + 2 * damp * (third + 1 / parU 3 * (Numerics.fourth 2 + holeSum 0) + 1 / (8 * parU 3) * (1.32 * Numerics.fourth 0 + 4.125 * Numerics.fourth 1) + parU 3 * holeSum 1) + 1.1 * (holeSum 4 + 0.742 * partSum) + 5.5 * quadV + 4 * holeSum 3) * m ^ 2
  linear_combination s + r + 2*damp*(h.T3 + 1/parU 3 * h.sumA + 1/(8*parU 3) * (1.32 * h.sumC.1 + 4.125 * h.sumC.2) + parU 3 * h.sumM) + 1.1 * h.sumD + 5.5 * h.PB + 4 * h.sumF

lemma sf_le {q} (h0 : q ≠ 0) (hq : nr C.η q ≤ 20) : C.SF q ≤ sMax * m^2 := by
  grw [C.SF_le h.tn h0 hq, h.A.hi, h.B.hi, h.sumX, sMax]; /-> ⊢ (1 + 1e-15) * m ^ 2 * (11 + 4.4 * traceN ^ 2) + (1 + 1e-15) * m ^ 2 + 4 * (holeSum 2 * m ^ 2) ≤ (1.000000000001 * (12 + 4.4 * traceN ^ 2) + 4 * holeSum 2) * m ^ 2 -/ linarith [sq_nonneg m, sq_nonneg (m * traceN)]

lemma trial {N : ℕ} {L : ℝ} (hN : N = 2*m^2) (hL : L^3 = 6.448^3 * N) :
    Cut.Trial C.toTor (fun i : C.I => i.isLeft) N L (max (max (sMax/2) (kinU/2)) 1) upperE C.Ψ (C.B.Bs.filter fun q => q ≠ 0 ∧ nr C.η q ≤ 14) := by
  have m0 := h.B.m0; have k0 := kF_pos; have v0 := vF_pos
  --> m0 : 0 < m;  k0 : 0 < kF;  v0 : 0 < vF
  refine ⟨C.Ψ_smooth _, fun i j a b => C.Ψ_anti i j a (Bool.eq_iff_iff.2 b), C.Ψ_dens, fun q hq => ?_, fun q hq z => ?_, ?_, ?_⟩
  --> q : Z3;  hq : q ∈ {q ∈ C.B.Bs | q ≠ 0 ∧ nr C.η q ≤ 14}
  --> ⊢ (q ≠ 0 ∧ nr C.κ q ≤ 14) ∧ Cut.sf C.toTor (fun x => ‖C.Ψ x‖ ^ 2) q ≤ max (max (sMax / 2) (kinU / 2)) 1 * ↑N
  · obtain ⟨-, a, b⟩ := mem_filter.1 hq
    --> a : q ≠ 0;  b : nr C.η q ≤ 14
    refine ⟨⟨a, by grw [h.nrκ, b, kF_le, one_mul]⟩, (h.sf_le a (by linarith)).trans ?_⟩
    --> ⊢ sMax * m ^ 2 ≤ max (max (sMax / 2) (kinU / 2)) 1 * ↑N
    grw [← le_max_left, ← le_max_left, hN]; /-> ⊢ sMax * m ^ 2 ≤ sMax / 2 * (2 * m ^ 2) -/ linarith
  --> q : Z3;  hq : q ∉ {q ∈ C.B.Bs | q ≠ 0 ∧ nr C.η q ≤ 14};  z : q ≠ 0
  --> ⊢ Cut.sf C.toTor (fun x => ‖C.Ψ x‖ ^ 2) q = ↑N
  · rw [hN, ← h.N]; refine C.SF_far ?_
    --> ⊢ 14 < nr C.η q
    contrapose! hq; /-> hq : nr C.η q ≤ 14  ⊢ q ∈ {q ∈ C.B.Bs | q ≠ 0 ∧ nr C.η q ≤ 14} -/ exact mem_filter.2 ⟨C.B.mem_Bs.2 (by linarith), z, hq⟩
  --> ⊢ ∫ (x : C.I → Space), kd C.Ψ x ∂C.m C.I ≤ max (max (sMax / 2) (kinU / 2)) 1 * ↑N
  · grw [h.kin, ← le_max_left, ← le_max_right, hN]; /-> ⊢ kinU * m ^ 2 ≤ kinU / 2 * (2 * m ^ 2) -/ linarith
  --> ⊢ ∫ (x : C.I → Space), kd C.Ψ x ∂C.m C.I + ∑ q ∈ C.B.Bs with q ≠ 0 ∧ nr C.η q ≤ 14, 4 * π / nr C.κ q ^ 2 / L ^ 3 * (Cut.sf C.toTor (fun x => ‖C.Ψ x‖ ^ 2) q - ↑N) ≤ 2 * ↑N * upperE
  have s0 : 0 ≤ sMax := by unfold sMax holeSum shellV cellV; /-> ⊢ 0 ≤ 1.000000000001 * (12 + 4.4 * traceN ^ 2) + 4 * ∑ i ∈ range (sizeU 3), (∑ j ∈ range 160, (|(cosT j - cosT (j + 1)) * (grid 3 (i + 1) ^ 3 - grid 3 i ^ 3) / 2| + 1e-30)) * max (↑(side1 0 (grid 3 i) (grid 3 (i + 1))) * holeV 2 i) 0 -/ positivity
  have e (q) : 4*π/nr C.κ q^2/L^3 = vF/nr C.η q^2/m^2 := by
    rw [h.nrκ, hL, hN, vF, show (6.448:ℝ)^3 = 3*π^2/kF^3 by rw [← kF_cube]; field_simp]; field_simp; /-> ⊢ 4 / nr C.η q ^ 2 = 2 ^ 2 / nr C.η q ^ 2 -/ ring
  have a : ∑ q ∈ C.B.Bs with q ≠ 0 ∧ nr C.η q ≤ 14, 4*π/nr C.κ q^2/L^3 * (C.SF q - N) ≤
      ∑ q ∈ C.B.Bs, C.Vq m q * (C.SF q - 2*m^2) + vF * sMax * ∑ q ∈ C.B.Bs with nr C.η q < parU 0, 1/nr C.η q^2 := by
    rw [sum_filter, sum_filter, mul_sum, ← sum_add_distrib]
    --> ⊢ (∑ a ∈ C.B.Bs, if a ≠ 0 ∧ nr C.η a ≤ 14 then 4 * π / nr C.κ a ^ 2 / L ^ 3 * (C.SF a - ↑N) else 0) ≤ ∑ x ∈ C.B.Bs, (C.Vq m x * (C.SF x - 2 * m ^ 2) + vF * sMax * if nr C.η x < parU 0 then 1 / nr C.η x ^ 2 else 0)
    refine sum_le_sum fun q hq => ?_
    --> q : Z3;  hq : q ∈ C.B.Bs
    --> ⊢ (if q ≠ 0 ∧ nr C.η q ≤ 14 then 4 * π / nr C.κ q ^ 2 / L ^ 3 * (C.SF q - ↑N) else 0) ≤ C.Vq m q * (C.SF q - 2 * m ^ 2) + vF * sMax * if nr C.η q < parU 0 then 1 / nr C.η q ^ 2 else 0
    by_cases z : q = 0
    --> z : q = 0
    · simp [z, h.aV.z]
    --> z : ¬q = 0
    rcases lt_or_ge 14 (nr C.η q) with c | c
    --> c : 14 < nr C.η q
    · rw [if_neg (by simp [c]), h.aV.sp q c, zero_mul]; /-> ⊢ 0 ≤ 0 + vF * sMax * if nr C.η q < parU 0 then 1 / nr C.η q ^ 2 else 0 -/ positivity
    --> c : nr C.η q ≤ 14
    rw [if_pos ⟨z, c⟩, e, hN, Cfg.Vq]
    --> ⊢ vF / nr C.η q ^ 2 / m ^ 2 * (C.SF q - 2 * m ^ 2) ≤ (if parU 0 ≤ nr C.η q ∧ nr C.η q ≤ 14 then vF / nr C.η q ^ 2 else 0) / m ^ 2 * (C.SF q - 2 * m ^ 2) + …
    rcases lt_or_ge (nr C.η q) (parU 0) with d | d
    --> d : nr C.η q < parU 0
    · rw [if_neg (by simp [d.not_ge]), if_pos d, zero_div, zero_mul, zero_add]
      --> ⊢ vF / nr C.η q ^ 2 / m ^ 2 * (C.SF q - 2 * m ^ 2) ≤ vF * sMax * (1 / nr C.η q ^ 2)
      grw [sub_le_self _ (by positivity), h.sf_le z (by linarith)]; apply le_of_eq; /-> ⊢ vF / nr C.η q ^ 2 / m ^ 2 * (sMax * m ^ 2) = vF * sMax * (1 / nr C.η q ^ 2) -/ field_simp
    --> d : parU 0 ≤ nr C.η q
    · simp [c, d, d.not_gt]
  refine (add_le_add h.kin a).trans ?_
  --> ⊢ kinU * m ^ 2 + (∑ q ∈ C.B.Bs, C.Vq m q * (C.SF q - 2 * m ^ 2) + vF * sMax * ∑ q ∈ C.B.Bs with nr C.η q < parU 0, 1 / nr C.η q ^ 2) ≤ 2 * ↑N * upperE
  grw [h.pot, sum_inv_sq h.B.pos (h.F.par 0).le _ fun q hq => (mem_filter.1 hq).2.le]
  --> ⊢ kinU * m ^ 2 + (potU * m ^ 2 + vF * sMax * (26 * parU 0 / C.η ^ 3)) ≤ 2 * ↑N * upperE
  rw [hN, upperE, show C.η^3 = 4*π/3/m^2 by rw [h.B.eq]; /-> ⊢ C.η ^ 3 = m ^ 2 * C.η ^ 3 / m ^ 2 -/ field_simp]
  --> ⊢ kinU * m ^ 2 + (potU * m ^ 2 + vF * sMax * (26 * parU 0 / (4 * π / 3 / m ^ 2))) ≤ 2 * (2 * m ^ 2) * ((kinU + potU + vF * parU 0 * 39 / (2 * π) * sMax) / 4)
  apply le_of_eq; field_simp; /-> ⊢ kinU * 4 * π + (potU * 4 * π + vF * sMax * 26 * parU 0 * 3) = 2 * (π * 2 * (kinU + potU) + vF * sMax * parU 0 * 39) -/ ring
end Fit

lemma sym_set (N : ℕ) : ∃ (τ : Z3) (F : Finset Z3), nr 1 τ ≤ 1 ∧ F.card = N ∧ (∀ k ∈ F, τ - k ∈ F) ∧
    ∀ k ∈ F, ∀ l ∉ F, nr 1 (k+k-τ) ≤ nr 1 (l+l-τ) := by
  suffices ∃ (τ : Z3) (F : Finset Z3), (∀ k, τ - k = k → k ∈ F) ∧ nr 1 τ ≤ 1 ∧ F.card = N ∧ (∀ k ∈ F, τ - k ∈ F) ∧
    ∀ k ∈ F, ∀ l ∉ F, nr 1 (k+k-τ) ≤ nr 1 (l+l-τ) from this.imp fun _ h => h.imp fun _ h => h.2
  --> ⊢ ∃ τ F, (∀ (k : Z3), τ - k = k → k ∈ F) ∧ …
  induction N using Nat.twoStepInduction with
  --> ⊢ ∃ τ F, (∀ (k : Z3), τ - k = k → k ∈ F) ∧ nr 1 τ ≤ 1 ∧ #F = 0 ∧ …
  | zero => exact ⟨![1, 0, 0], ∅, fun k e => by have := congrFun e 0; simp at this; omega, le_of_sq_le_sq (by rw [nr_sq]; simp) zero_le_one, by simp⟩
  --> ⊢ ∃ τ F, (∀ (k : Z3), τ - k = k → k ∈ F) ∧ nr 1 τ ≤ 1 ∧ #F = 1 ∧ …
  | one => exact ⟨0, {0}, fun k e => mem_singleton.2 (funext fun i => by have := congrFun e i; simp at this ⊢; omega), by simp [nr_nonneg]⟩
  | more n ih _ =>
    --> n : ℕ
    --> ih : ∃ τ F, (∀ (k : Z3), τ - k = k → k ∈ F) ∧ nr 1 τ ≤ 1 ∧ #F = n ∧ (∀ k ∈ F, τ - k ∈ F) ∧ ∀ k ∈ F, ∀ l ∉ F, nr 1 (k + k - τ) ≤ nr 1 (l + l - τ)
    --> a✝ : ∃ τ F, (∀ (k : Z3), τ - k = k → k ∈ F) ∧ nr 1 τ ≤ 1 ∧ #F = n + 1 ∧ (∀ k ∈ F, τ - k ∈ F) ∧ ∀ k ∈ F, ∀ l ∉ F, nr 1 (k + k - τ) ≤ nr 1 (l + l - τ)
    --> ⊢ ∃ τ F, (∀ (k : Z3), τ - k = k → k ∈ F) ∧ nr 1 τ ≤ 1 ∧ #F = n + 2 ∧ …
    obtain ⟨τ, F, h1, h2, h3, h4, h5⟩ := ih
    --> τ : Z3;  F : Finset Z3;  h1 : ∀ (k : Z3), τ - k = k → k ∈ F;  h2 : nr 1 τ ≤ 1;  h3 : #F = n
    --> h4 : ∀ k ∈ F, τ - k ∈ F;  h5 : ∀ k ∈ F, ∀ l ∉ F, nr 1 (k + k - τ) ≤ nr 1 (l + l - τ)
    obtain ⟨k, hk, mn⟩ := (measure fun k : Z3 => ∑ i, ((k+k-τ) i).natAbs^2).wf.has_min {k | k ∉ F} F.exists_notMem
    --> k : Z3;  hk : k ∈ {k | k ∉ F};  mn : ∀ x ∈ {k | k ∉ F}, ¬WellFoundedRelation.rel x k
    have mn (l) (hl : l ∉ F) : nr 1 (k+k-τ) ≤ nr 1 (l+l-τ) := by
      have : ∑ i, ((k+k-τ) i).natAbs^2 ≤ ∑ i, ((l+l-τ) i).natAbs^2 := not_lt.1 (mn l hl)
      zify at this; simp only [sq_abs, Fin.sum_univ_three] at this
      --> this : (k + k - τ) 0 ^ 2 + (k + k - τ) 1 ^ 2 + (k + k - τ) 2 ^ 2 ≤ (l + l - τ) 0 ^ 2 + (l + l - τ) 1 ^ 2 + (l + l - τ) 2 ^ 2
      exact le_of_sq_le_sq (by simp only [nr_sq, one_pow, one_mul]; exact_mod_cast this) (nr_nonneg ..)
    refine ⟨τ, insert (τ-k) (insert k F), fun l e => by simp [h1 l e], h2, ?_, by simp +contextual [h4], ?_⟩
    --> ⊢ #(insert (τ - k) (insert k F)) = n + 2
    · rw [card_insert_of_notMem, card_insert_of_notMem hk, h3]
      --> ⊢ τ - k ∉ insert k F
      exact fun e => hk ((mem_insert.1 e).elim (h1 k) fun e => by simpa using h4 _ e)
    --> ⊢ ∀ k_1 ∈ insert (τ - k) (insert k F), ∀ l ∉ insert (τ - k) (insert k F), nr 1 (k_1 + k_1 - τ) ≤ nr 1 (l + l - τ)
    · simp only [mem_insert, not_or]
      --> ⊢ ∀ (k_1 : Z3), k_1 = τ - k ∨ k_1 = k ∨ k_1 ∈ F → ∀ (l : Z3), ¬l = τ - k ∧ ¬l = k ∧ l ∉ F → …
      rintro p (rfl | rfl | hp) l ⟨-, -, hl⟩
      --> l : Z3;  hl : l ∉ F  ⊢ nr 1 (τ - k + (τ - k) - τ) ≤ nr 1 (l + l - τ)
      · rw [show τ-k+(τ-k)-τ = -(k+k-τ) by abel, nr_neg]; /-> ⊢ nr 1 (k + k - τ) ≤ nr 1 (l + l - τ) -/ exact mn l hl
      --> p : Z3;  hk : p ∈ {k | k ∉ F};  mn✝ : ∀ x ∈ {k | k ∉ F}, ¬WellFoundedRelation.rel x p
      --> mn : ∀ l ∉ F, nr 1 (p + p - τ) ≤ nr 1 (l + l - τ);  l : Z3;  hl : l ∉ F
      --> ⊢ nr 1 (p + p - τ) ≤ nr 1 (l + l - τ)
      exacts [mn l hl, h5 p hp l hl]

lemma exists_sea {η m : ℝ} (h : Sm η m) (N : ℕ) (hN : |N - m^2| ≤ 1e-20 * m^2) : ∃ (S : Sea η) (τ : Z3), Good m S ∧ S.F.card = N ∧
    (∀ k, τ - k ∈ S.F ↔ k ∈ S.F) ∧ ∀ k, τ - k ∈ S.K ↔ k ∈ S.K := by
  obtain ⟨τ, F, h1, rfl, h2, h3⟩ := sym_set N
  --> τ : Z3;  F : Finset Z3;  h1 : nr 1 τ ≤ 1;  hN : |↑(#F) - m ^ 2| ≤ 1e-20 * m ^ 2
  --> h2 : ∀ k ∈ F, τ - k ∈ F;  h3 : ∀ k ∈ F, ∀ l ∉ F, nr 1 (k + k - τ) ≤ nr 1 (l + l - τ)
  --> ⊢ ∃ S τ, Good m S ∧ #S.F = #F ∧ (∀ (k : Z3), τ - k ∈ S.F ↔ k ∈ S.F) ∧ ∀ (k : Z3), τ - k ∈ S.K ↔ k ∈ S.K
  obtain ⟨n1, n2⟩ := abs_le.1 hN
  --> n1 : -(1e-20 * m ^ 2) ≤ ↑(#F) - m ^ 2;  n2 : ↑(#F) - m ^ 2 ≤ 1e-20 * m ^ 2
  have m0 := pow_pos h.m0 2
  --> m0 : 0 < m ^ 2
  have e (q) : nr η q = η * nr 1 q := by rw [nr, nr, ← norm_smul_of_nonneg h.pos.le]; congr 1; ext; /-> i✝ : Fin 3  ⊢ ((vec η) q).ofLp i✝ = (η • (vec 1) q).ofLp i✝ -/ simp
  have c {k l} (hk : k ∈ F) (hl : l ∉ F) : nr η k ≤ nr η l + η := by
    have d (k) : nr 1 (k+k) = 2 * nr 1 k := by rw [nr, map_add, ← two_smul ℝ, norm_smul_of_nonneg zero_le_two, nr]
    have := h.pos
    --> this : 0 < η
    rw [e, e]; /-> ⊢ η * nr 1 k ≤ η * nr 1 l + η -/ linear_combination η/2 * (h3 k hk l hl + nr_le 1 (k+k) τ + nr_sub 1 (l+l) τ + d l - d k + 2 * h1)
  have out (k) (hk : k ∈ F) : nr η k ≤ 1 + 1e-15 := by
    by_contra z
    --> z : ¬nr η k ≤ 1 + 1e-15  ⊢ False
    linarith [h.ball_ge (r := 1+1e-16) (by norm_num) (by norm_num) (s := F) fun l _ => by by_contra hl; /-> l : Z3;  x✝ : nr η l < 1 + 1e-16;  hl : l ∉ F -/ linarith [c hk hl, h.le]]
  refine ⟨⟨F, zbox ⌊100/η⌋₊ ∪ (zbox ⌊100/η⌋₊).preimage (τ - ·) sub_right_injective.injOn, fun k hk => by linarith [out k hk],
    fun k hk => mem_union_left _ (mem_zbox h.pos hk)⟩, τ, ⟨h, fun l _ => ?_, out, by dsimp only; linarith, by dsimp only; linarith⟩, rfl,
    fun k => ⟨fun e => by simpa using h2 _ e, h2 k⟩, by simp [or_comm]⟩
  --> l : Z3;  x✝ : nr η l ≤ 1 - 1e-15
  --> ⊢ l ∈ { F := F, K := zbox ⌊100 / η⌋₊ ∪ (zbox ⌊100 / η⌋₊).preimage (fun x => τ - x) ⋯, hF := ⋯, hK := ⋯ }.F
  by_contra hl
  --> hl : l ∉ { F := F, K := zbox ⌊100 / η⌋₊ ∪ (zbox ⌊100 / η⌋₊).preimage (fun x => τ - x) ⋯, hF := ⋯, hK := ⋯ }.F
  --> ⊢ False
  linarith [h.ball_le (r := 1-1e-16) (by norm_num) (by norm_num) 0 (s := F) fun k hk => by linarith [c hk hl, h.le, nr_off0 η k]]

theorem upper_bound (F : FactsU) {c : ℝ} (hc : upperE < c) : ¬Claim c := by
  refine Cut.not_claim (le_max_right (max (sMax/2) (kinU/2)) 1) hc ?_
  --> ⊢ ∀ᶠ (n : ℕ) in atTop, ∀ (T : Tor), T.κ = 2 * π / (6.448 * ↑n) → ∃ Ψ s, Cut.Trial T (fun i => ↑i < n ^ 3 / 2) (n ^ 3) (6.448 * ↑n) (max (max (sMax / 2) (kinU / 2)) 1) upperE Ψ s
  filter_upwards [tendsto_natCast_atTop_atTop.eventually_ge_atTop (1e7 : ℝ),
    (((tendsto_const_nhds (x := 2*π)).div_atTop side_top).div_const kF).eventually_le_const (u := 1e-80) (by norm_num)] with n hn hη T hT
  --> n : ℕ;  hn : 1e7 ≤ ↑n;  hη : 2 * π / (6.448 * ↑n) / kF ≤ 1e-80;  T : Tor
  --> hT : T.κ = 2 * π / (6.448 * ↑n)
  have k0 := kF_pos
  --> k0 : 0 < kF
  have n0 : (0:ℝ) < n := by linarith
  obtain ⟨m, m0, hm⟩ : ∃ m : ℝ, 0 < m ∧ m^2 = n^3/2 := ⟨√(n^3/2), by positivity, sq_sqrt (by positivity)⟩
  have sm : Sm (2*π/(6.448*n)/kF) m := ⟨by positivity, hη, m0, by rw [hm]; field_simp; /-> ⊢ 4 * 6.448 ^ 3 * kF ^ 3 = π ^ 2 * 3 * 2 ^ 2 -/ linarith [kF_cube]⟩
  have eκ : T.κ = kF * (2*π/(6.448*n)/kF) := by rw [hT]; /-> ⊢ 2 * π / (6.448 * ↑n) = kF * (2 * π / (6.448 * ↑n) / kF) -/ field_simp
  generalize 2*π/(6.448*n)/kF = η at sm eκ
  --> η : ℝ;  sm : Sm η m;  eκ : T.κ = kF * η
  obtain ⟨b, e, b1, b2⟩ : ∃ b, n^3/2 + b = n^3 ∧ n^3/2 ≤ b ∧ b ≤ n^3/2+1 := ⟨n^3-n^3/2, by omega⟩
  generalize n^3/2 = a at e b1 b2 ⊢
  --> a : ℕ;  e : a + b = n ^ 3;  b1 : a ≤ b;  b2 : b ≤ a + 1
  --> ⊢ ∃ Ψ s, Cut.Trial T (fun i => ↑i < a) (n ^ 3) (6.448 * ↑n) (max (max (sMax / 2) (kinU / 2)) 1) upperE Ψ s
  have n3 : (1e7:ℝ)^3 ≤ n^3 := by gcongr
  have e' := e
  --> e' : a + b = n ^ 3
  rify at e' b1 b2
  --> e' : ↑a + ↑b = ↑n ^ 3;  b1 : ↑a ≤ ↑b;  b2 : ↑b ≤ ↑a + 1
  obtain ⟨A, -, gA, rfl, -⟩ := exists_sea sm a (by rw [abs_le]; /-> ⊢ -(1e-20 * m ^ 2) ≤ ↑a - m ^ 2 ∧ ↑a - m ^ 2 ≤ 1e-20 * m ^ 2 -/ constructor <;> linarith)
  --> A : Sea η;  gA : Good m A;  e : #A.F + b = n ^ 3;  e' : ↑(#A.F) + ↑b = ↑n ^ 3;  b1 : ↑(#A.F) ≤ ↑b
  --> b2 : ↑b ≤ ↑(#A.F) + 1
  --> ⊢ ∃ Ψ s, Cut.Trial T (fun i => ↑i < #A.F) (n ^ 3) (6.448 * ↑n) (max (max (sMax / 2) (kinU / 2)) 1) upperE Ψ s
  obtain ⟨B, τ, gB, rfl, s1, s2⟩ := exists_sea sm b (by rw [abs_le]; /-> ⊢ -(1e-20 * m ^ 2) ≤ ↑b - m ^ 2 ∧ ↑b - m ^ 2 ≤ 1e-20 * m ^ 2 -/ constructor <;> linarith)
  --> B : Sea η;  τ : Z3;  gB : Good m B;  e : #A.F + #B.F = n ^ 3;  e' : ↑(#A.F) + ↑(#B.F) = ↑n ^ 3
  --> b1 : ↑(#A.F) ≤ ↑(#B.F);  b2 : ↑(#B.F) ≤ ↑(#A.F) + 1;  s1 : ∀ (k : Z3), τ - k ∈ B.F ↔ k ∈ B.F
  --> s2 : ∀ (k : Z3), τ - k ∈ B.K ↔ k ∈ B.K
  let C : Cfg := ⟨T, η, A, B, fun q => (if q = 0 then 0 else amp (nr η q)) / m^2,
    ⟨fun q => by have := (F.amp_le (nr_nonneg η q) le_rfl).1; positivity, by simp, by simp, fun q c => by simp [F.amp_zero c]⟩, τ, s1, s2⟩
  have fit : Fit C m := ⟨F, gA, gB, fun _ => rfl, e'.trans (by linarith), eκ⟩
  refine ⟨_, _, (fit.trial (by push_cast; linarith) (by push_cast; ring)).equiv
    (((A.F.equivFin.sumCongr B.F.equivFin).trans finSumFinEquiv).trans (finCongr e)) ?_⟩
  --> ⊢ ∀ (i : C.I), ↑((((A.F.equivFin.sumCongr B.F.equivFin).trans finSumFinEquiv).trans (finCongr e)) i) < #A.F ↔ Sum.isLeft i = true
  rintro (i | i)
  --> i : ↥C.A.F  ⊢ ↑(… (Sum.inl i)) < #A.F ↔ (Sum.inl i).isLeft = true
  · exact iff_of_true (A.F.equivFin i).2 rfl
  --> i : ↥C.B.F  ⊢ ↑(… (Sum.inr i)) < #A.F ↔ (Sum.inr i).isLeft = true
  · exact iff_of_false (Nat.le_add_right ..).not_gt (by simp)
end

-- Fock
noncomputable section
open MeasureTheory Finset
open scoped ComplexConjugate

/-- A graded representation of the anticommutation relations with Gram matrix `G`. -/
structure CAR {J : Type} (G : J → J → ℝ) (E : Type) [AddCommGroup E] [Module ℝ E] where
  (a c : J → E →ₗ[ℝ] E)
  B : ℕ → E →ₗ[ℝ] E →ₗ[ℝ] ℝ
  sym : ∀ n u v, B n u v = B n v u
  pos : ∀ n u, 0 ≤ B n u u
  adj : ∀ n i u v, B (n+1) (c i u) v = B n u (a i v)
  aa : ∀ i j u, a i (a j u) = -a j (a i u)
  ac : ∀ i j u, a i (c j u) = G i j • u - c j (a i u)

namespace Fock
variable {X : Type} [MeasureSpace X] [SigmaFinite (volume : Measure X)]
abbrev V (X : Type) := (n : ℕ) → (Fin n → X) → ℂ
def ev (y : X) : V X →ₗ[ℂ] V X := ⟨⟨fun F n x => F (n+1) (Fin.cons y x), fun _ _ => rfl⟩, fun _ _ => rfl⟩
lemma ev_at (y : X) (F n x) : ev y F n x = F (n+1) (Fin.cons y x) := rfl
def an (f : X → ℂ) (F : V X) : V X := fun n x => ∫ y, f y * F (n+1) (Fin.cons y x)
def cr (f : X → ℂ) : V X →ₗ[ℂ] V X where
  toFun F n := match n with
    | 0 => 0
    | n+1 => fun x => ∑ i : Fin (n+1), (-1)^i.1 * conj (f (x i)) * F n (fun j => x (i.succAbove j))
  map_add' F G := by ext (_ | n) x <;> simp [mul_add, sum_add_distrib]
  map_smul' c F := by ext (_ | n) x <;> simp [mul_sum, mul_left_comm c]
lemma cr_at (f : X → ℂ) (F n x) : cr f F (n+1) x = ∑ i : Fin (n+1), (-1)^i.1 * conj (f (x i)) * F n (fun j => x (i.succAbove j)) := rfl
lemma cr_zero (f : X → ℂ) (F) : cr f F 0 = 0 := rfl
lemma ev_cr (f : X → ℂ) (y F) : ev y (cr f F) = conj (f y) • F - cr f (ev y F) := by
  ext n x
  --> n : ℕ;  x : Fin n → X  ⊢ (ev y) ((cr f) F) n x = ((starRingEnd ℂ) (f y) • F - (cr f) ((ev y) F)) n x
  rw [ev_at, cr_at, Fin.sum_univ_succ]
  --> ⊢ (((-1) ^ ↑0 * (starRingEnd ℂ) (f (Fin.cons y x 0)) * F n fun j => Fin.cons y x (Fin.succAbove 0 j)) + ∑ i, (-1) ^ ↑i.succ * (starRingEnd ℂ) (f (Fin.cons y x i.succ)) * F n fun j => Fin.cons y x (i.succ.succAbove j)) = …
  cases n with
  --> x : Fin 0 → X  ⊢ ((… * F 0 …) + ∑ i, … * F 0 …) = … 0 x
  | zero => simp [cr_zero]
  | succ n =>
    --> x : Fin (n + 1) → X  ⊢ ((… * F (n + 1) …) + ∑ i, … * F (n + 1) …) = … (n + 1) x
    have (i : Fin (n+1)) : (fun j => (Fin.cons y x : Fin _ → X) (i.succ.succAbove j)) = Fin.cons y fun j => x (i.succAbove j) := by
      ext j; /-> j : Fin (n + 1)  ⊢ Fin.cons y x (i.succ.succAbove j) = Fin.cons y (fun j => x (i.succAbove j)) j -/ cases j using Fin.cases <;> simp
    --> this : ∀ (i : Fin (n + 1)), (fun j => Fin.cons y x (i.succ.succAbove j)) = Fin.cons y fun j => x (i.succAbove j)
    simp [cr_at, ev_at, this, pow_succ, sub_eq_add_neg]

def Alt : ℕ → Submodule ℂ (V X)
  | 0 => ⨅ (x) (y), LinearMap.ker (ev x ∘ₗ ev y + ev y ∘ₗ ev x)
  | k+1 => ⨅ y, (Alt k).comap (ev y)
lemma alt0 {F : V X} : F ∈ Alt 0 ↔ ∀ x y, ev x (ev y F) = -ev y (ev x F) := by simp [Alt, eq_neg_iff_add_eq_zero]
lemma altS {F : V X} {k} : F ∈ Alt (k+1) ↔ ∀ y, ev y F ∈ Alt k := by simp [Alt]
lemma alt_cr (f : X → ℂ) {F : V X} (h : ∀ k, F ∈ Alt k) (k) : cr f F ∈ Alt k := by
  induction k generalizing F with
  --> ⊢ (cr f) F ∈ Alt 0
  | zero => refine alt0.2 fun x y => ?_; simp only [ev_cr, map_sub, map_smul, alt0.1 (h 0) x y, map_neg]; /-> x y : X  ⊢ (starRingEnd ℂ) (f y) • (ev x) F - ((starRingEnd ℂ) (f x) • (ev y) F - -(cr f) ((ev y) ((ev x) F))) = -((starRingEnd ℂ) (f x) • (ev y) F - ((starRingEnd ℂ) (f y) • (ev x) F - (cr f) ((ev y) ((ev x) F)))) -/ abel
  --> ih : ∀ {F : V X}, (∀ (k : ℕ), F ∈ Alt k) → (cr f) F ∈ Alt k  ⊢ (cr f) F ∈ Alt (k + 1)
  | succ k ih => exact altS.2 fun y => ev_cr f y F ▸ sub_mem (Submodule.smul_mem _ _ (h k)) (ih fun k => altS.1 (h _) y)
lemma alt_an (f : X → ℂ) {F : V X} (h : ∀ k, F ∈ Alt k) (k) : an f F ∈ Alt k := by
  suffices ∀ G : X → V X, (∀ y, G y ∈ Alt k) → (fun n x => ∫ y, f y * G y n x) ∈ Alt k from this _ (altS.1 (h _))
  --> ⊢ ∀ (G : X → V X), (∀ (y : X), G y ∈ Alt k) → (fun n x => ∫ (y : X), f y * G y n x) ∈ Alt k
  induction k with
  | zero =>
    --> ⊢ ∀ (G : X → V X), (∀ (y : X), G y ∈ Alt 0) → (fun n x => ∫ (y : X), f y * G y n x) ∈ Alt 0
    refine fun G h => alt0.2 fun a b => funext₂ fun n x => ?_
    --> G : X → V X;  h : ∀ (y : X), G y ∈ Alt 0;  a b : X;  n : ℕ;  x : Fin n → X
    --> ⊢ (ev a) ((ev b) fun n x => ∫ (y : X), f y * G y n x) n x = (-(ev b) ((ev a) fun n x => ∫ (y : X), f y * G y n x)) n x
    have := fun y => congrFun₂ (alt0.1 (h y) a b) n x
    --> this : ∀ (y : X), (ev a) ((ev b) (G y)) n x = (-(ev b) ((ev a) (G y))) n x
    simp only [ev_at, Pi.neg_apply] at this ⊢; /-> this : ∀ (y : X), G y (n + 1 + 1) (Fin.cons b (Fin.cons a x)) = -G y (n + 1 + 1) (Fin.cons a (Fin.cons b x))  ⊢ ∫ (y : X), f y * G y (n + 1 + 1) (Fin.cons b (Fin.cons a x)) = -∫ (y : X), f y * G y (n + 1 + 1) (Fin.cons a (Fin.cons b x)) -/ simp [this, integral_neg]
  --> ih : ∀ (G : X → V X), (∀ (y : X), G y ∈ Alt k) → (fun n x => ∫ (y : X), f y * G y n x) ∈ Alt k
  --> ⊢ ∀ (G : X → V X), (∀ (y : X), G y ∈ Alt (k + 1)) → (fun n x => ∫ (y : X), f y * G y n x) ∈ Alt (k + 1)
  | succ k ih => exact fun G h => altS.2 fun a => ih (fun y => ev a (G y)) fun y => altS.1 (h y) a
lemma alt_ins {F : V X} (h : ∀ k, F ∈ Alt k) {n} (i : Fin (n+1)) (y x) : (-1)^i.1 * F (n+1) (i.insertNth y x) = F (n+1) (Fin.cons y x) := by
  induction n generalizing F with
  --> i : Fin (0 + 1);  x : Fin 0 → X  ⊢ (-1) ^ ↑i * F (0 + 1) (i.insertNth y x) = F (0 + 1) (Fin.cons y x)
  | zero => rw [Fin.fin_one_eq_zero i]; /-> ⊢ (-1) ^ ↑0 * F (0 + 1) (Fin.insertNth 0 y x) = F (0 + 1) (Fin.cons y x) -/ simp
  | succ n ih =>
    --> ih : ∀ {F : V X}, (∀ (k : ℕ), F ∈ Alt k) → ∀ (i : Fin (n + 1)) (x : Fin n → X), (-1) ^ ↑i * F (n + 1) (i.insertNth y x) = F (n + 1) (Fin.cons y x)
    --> i : Fin (n + 1 + 1);  x : Fin (n + 1) → X
    --> ⊢ (-1) ^ ↑i * F (n + 1 + 1) (i.insertNth y x) = F (n + 1 + 1) (Fin.cons y x)
    cases i using Fin.cases with
    --> ⊢ (-1) ^ ↑0 * F (n + 1 + 1) (Fin.insertNth 0 y x) = F (n + 1 + 1) (Fin.cons y x)
    | zero => simp
    | succ i =>
      --> i : Fin (n + 1)
      --> ⊢ (-1) ^ ↑i.succ * F (n + 1 + 1) (i.succ.insertNth y x) = F (n + 1 + 1) (Fin.cons y x)
      rw [← Fin.cons_self_tail x, Fin.insertNth_succ_cons]
      --> ⊢ (-1) ^ ↑i.succ * F (n + 1 + 1) (Fin.cons (x 0) (i.insertNth y (Fin.tail x))) = F (n + 1 + 1) (Fin.cons y (Fin.cons (x 0) (Fin.tail x)))
      have a := ih (fun k => altS.1 (h _) (x 0)) i (Fin.tail x)
      --> a : (-1) ^ ↑i * (ev (x 0)) F (n + 1) (i.insertNth y (Fin.tail x)) = (ev (x 0)) F (n + 1) (Fin.cons y (Fin.tail x))
      have b := congrFun₂ (alt0.1 (h 0) y (x 0)) n (Fin.tail x)
      --> b : (ev y) ((ev (x 0)) F) n (Fin.tail x) = (-(ev (x 0)) ((ev y) F)) n (Fin.tail x)
      simp only [ev_at, Pi.neg_apply, Fin.val_succ] at a b ⊢; /-> a : (-1) ^ ↑i * F (n + 1 + 1) (Fin.cons (x 0) (i.insertNth y (Fin.tail x))) = F (n + 1 + 1) (Fin.cons (x 0) (Fin.cons y (Fin.tail x)));  b : F (n + 1 + 1) (Fin.cons (x 0) (Fin.cons y (Fin.tail x))) = -F (n + 1 + 1) (Fin.cons y (Fin.cons (x 0) (Fin.tail x)))  ⊢ (-1) ^ (↑i + 1) * … = … -/ linear_combination -a - b
lemma alt_of {F : V X} (h : ∀ n (i j : Fin n), i ≠ j → ∀ x, F n (x ∘ Equiv.swap i j) = -F n x) (k) : F ∈ Alt k := by
  induction k generalizing F with
  | zero =>
    --> ⊢ F ∈ Alt 0
    refine alt0.2 fun a b => funext₂ fun n x => .trans (congrArg (F _) ?_) (h (n+2) 0 1 (by simp) _)
    --> a b : X;  n : ℕ;  x : Fin n → X
    --> ⊢ Fin.cons b (Fin.cons a x) = Fin.cons a (Fin.cons b x) ∘ ⇑(Equiv.swap 0 1)
    ext i; cases i using Fin.cases with
    --> ⊢ Fin.cons b (Fin.cons a x) 0 = (Fin.cons a (Fin.cons b x) ∘ ⇑(Equiv.swap 0 1)) 0
    | zero => simp
    --> i : Fin (n + 1)
    --> ⊢ Fin.cons b (Fin.cons a x) i.succ = (Fin.cons a (Fin.cons b x) ∘ ⇑(Equiv.swap 0 1)) i.succ
    | succ i => cases i using Fin.cases <;> simp [Equiv.swap_apply_def, Fin.succ_succ_ne_one]
  | succ k ih =>
    --> ih : ∀ {F : V X}, (∀ (n : ℕ) (i j : Fin n), i ≠ j → ∀ (x : Fin n → X), F n (x ∘ ⇑(Equiv.swap i j)) = -F n x) → F ∈ Alt k
    --> ⊢ F ∈ Alt (k + 1)
    refine altS.2 fun y => ih fun n i j e x => .trans (congrArg (F _) ?_) (h (n+1) i.succ j.succ (by simpa) _)
    --> y : X;  n : ℕ;  i j : Fin n;  e : i ≠ j;  x : Fin n → X
    --> ⊢ Fin.cons y (x ∘ ⇑(Equiv.swap i j)) = Fin.cons y x ∘ ⇑(Equiv.swap i.succ j.succ)
    ext l; cases l using Fin.cases
    --> ⊢ Fin.cons y (x ∘ ⇑(Equiv.swap i j)) 0 = (Fin.cons y x ∘ ⇑(Equiv.swap i.succ j.succ)) 0
    · simp [Equiv.swap_apply_def, (Fin.succ_ne_zero _).symm]
    --> ⊢ Fin.cons y (x ∘ ⇑(Equiv.swap i j)) i✝.succ = (Fin.cons y x ∘ ⇑(Equiv.swap i.succ j.succ)) i✝.succ
    · simp [(Fin.succ_injective _).swap_apply]

lemma mp_ins {n} (i : Fin (n+1)) : MeasurePreserving (fun p : X × (Fin n → X) => (i.insertNth p.1 p.2 : Fin _ → X)) :=
  (volume_preserving_piFinSuccAbove (fun _ => X) i).symm
lemma int_ins {E} [NormedAddCommGroup E] [NormedSpace ℝ E] {n} (i : Fin (n+1)) {g : (Fin (n+1) → X) → E} (h : Integrable g) :
    ∫ x, g x = ∫ x, ∫ y, g (i.insertNth y x) := by
  rw [← (volume_preserving_piFinSuccAbove (fun _ => X) i).symm.integral_comp']
  --> ⊢ ∫ (x : X × (Fin n → X)), g ((MeasurableEquiv.piFinSuccAbove (fun x => X) i).symm x) ∂volume = …
  exact integral_prod_symm _ ((mp_ins i).integrable_comp_of_integrable h)

structure Wt (w : X → ℝ) : Prop where
  nn : ∀ x, 0 ≤ w x
  int : Integrable fun x => w x * w x
def Dom {α} [MeasurableSpace α] (w : α → ℝ) : Submodule ℂ (α → ℂ) where
  carrier := {f | Measurable f ∧ ∃ C, ∀ x, ‖f x‖ ≤ C * w x}
  zero_mem' := ⟨measurable_const, 0, by simp⟩
  add_mem' := fun ⟨a, C, h⟩ ⟨b, D, k⟩ => ⟨a.add b, C+D, fun x => add_mul C D _ ▸ norm_add_le_of_le (h x) (k x)⟩
  smul_mem' c f := fun ⟨a, C, h⟩ => ⟨a.const_smul c, ‖c‖*C, fun x => by grw [Pi.smul_apply, norm_smul, h, mul_assoc]⟩
lemma Wt.mul {α} [MeasureSpace α] {w : α → ℝ} (h : Wt w) {f g} : f ∈ Dom w → g ∈ Dom w → Integrable fun x => f x * g x :=
  fun ⟨a, C, p⟩ ⟨b, D, q⟩ => (h.int.const_mul (C*D)).mono' (a.mul b).aestronglyMeasurable (.of_forall fun x => (norm_mul_le_of_le (p x) (q x)).trans (by linarith))
lemma dom_conj {α} [MeasurableSpace α] {w : α → ℝ} {f} (h : f ∈ Dom w) : (fun x => conj (f x)) ∈ Dom w :=
  ⟨Complex.continuous_conj.measurable.comp h.1, by simpa using h.2⟩
def Reg (w : X → ℝ) (F : V X) : Prop := ∀ n, F n ∈ Dom fun x => ∏ i, w (x i)
variable {w : X → ℝ} {f g : X → ℂ} {F G : V X}
lemma Wt.ip (h : Wt w) (a : Reg w F) (b : Reg w G) (n) : Integrable fun x => conj (F n x) * G n x :=
  Wt.mul ⟨fun _ => prod_nonneg fun _ _ => h.nn _, by simp only [← prod_mul_distrib]; exact Integrable.fintype_prod fun _ => h.int⟩ (dom_conj (a n)) (b n)
lemma Reg.slice (h : Reg w F) (n x) : (fun y => F (n+1) (Fin.cons y x)) ∈ Dom w := by
  obtain ⟨a, C, p⟩ := h (n+1)
  --> a : Measurable (F (n + 1));  C : ℝ
  --> p : ∀ (x : Fin (n + 1) → X), ‖F (n + 1) x‖ ≤ C * (fun x => ∏ i, w (x i)) x
  refine ⟨a.comp (by simpa [Function.comp_def] using (mp_ins 0).measurable.comp (measurable_prodMk_right (y := x))), C * ∏ i, w (x i), fun y => (p _).trans ?_⟩
  --> y : X  ⊢ C * (fun x => ∏ i, w (x i)) (Fin.cons y x) ≤ (C * ∏ i, w (x i)) * w y
  simp [Fin.prod_univ_succ]; /-> ⊢ C * (w y * ∏ x_1, w (x x_1)) ≤ (C * ∏ x_1, w (x x_1)) * w y -/ linarith
lemma Reg.an (h : Reg w F) (W : Wt w) (hf : f ∈ Dom w) : Reg w (an f F) := fun n => by
  --> ⊢ Fock.an f F n ∈ Dom fun x => ∏ i, w (x i)
  obtain ⟨a, C, p⟩ := h (n+1); obtain ⟨b, D, q⟩ := hf
  --> a : Measurable (F (n + 1));  C : ℝ
  --> p : ∀ (x : Fin (n + 1) → X), ‖F (n + 1) x‖ ≤ C * (fun x => ∏ i, w (x i)) x;  b : Measurable f;  D : ℝ
  --> q : ∀ (x : X), ‖f x‖ ≤ D * w x
  have m := (mp_ins (X := X) (n := n) 0).measurable
  --> m : Measurable fun p => Fin.insertNth 0 p.1 p.2
  simp only [Fin.insertNth_zero'] at m
  --> m : Measurable fun p => Fin.cons p.1 p.2
  refine ⟨((b.comp measurable_fst).mul (a.comp m)).stronglyMeasurable.integral_prod_left'.measurable, (∫ y, w y * w y) * (C*D), fun x => ?_⟩
  --> x : Fin n → X  ⊢ ‖Fock.an f F n x‖ ≤ (∫ (y : X), w y * w y) * (C * D) * (fun x => ∏ i, w (x i)) x
  rw [mul_assoc, ← integral_mul_const]
  --> ⊢ ‖Fock.an f F n x‖ ≤ ∫ (a : X), w a * w a * (C * D * (fun x => ∏ i, w (x i)) x)
  refine norm_integral_le_of_norm_le (W.int.mul_const _) (.of_forall fun y => (norm_mul_le_of_le (q y) (p _)).trans ?_)
  --> y : X
  --> ⊢ D * w y * (C * (fun x => ∏ i, w (x i)) (Fin.cons y x)) ≤ w y * w y * (C * D * (fun x => ∏ i, w (x i)) x)
  simp [Fin.prod_univ_succ]; /-> ⊢ D * w y * (C * (w y * ∏ x_1, w (x x_1))) ≤ w y * w y * (C * D * ∏ x_1, w (x x_1)) -/ linarith
lemma Reg.term (h : Reg w F) (hf : f ∈ Dom w) {n} (i : Fin (n+1)) :
    (fun x : Fin _ → X => (-1)^i.1 * conj (f (x i)) * F n (fun j => x (i.succAbove j))) ∈ Dom fun x => ∏ i, w (x i) := by
  obtain ⟨a, C, p⟩ := h n; obtain ⟨b, D, q⟩ := hf
  --> a : Measurable (F n);  C : ℝ;  p : ∀ (x : Fin n → X), ‖F n x‖ ≤ C * (fun x => ∏ i, w (x i)) x
  --> b : Measurable f;  D : ℝ;  q : ∀ (x : X), ‖f x‖ ≤ D * w x
  refine ⟨by fun_prop, C*D, fun x => (norm_mul_le_of_le (by simpa using q (x i)) (p _)).trans ?_⟩
  --> x : Fin (n + 1) → X
  --> ⊢ D * w (x i) * (C * (fun x => ∏ i, w (x i)) fun j => x (i.succAbove j)) ≤ C * D * (fun x => ∏ i, w (x i)) x
  dsimp only; rw [Fin.prod_univ_succAbove _ i]; /-> ⊢ D * w (x i) * (C * ∏ i_1, w (x (i.succAbove i_1))) ≤ C * D * (w (x i) * ∏ i_1, w (x (i.succAbove i_1))) -/ linarith
lemma Reg.cr (h : Reg w F) (hf : f ∈ Dom w) : Reg w (cr f F)
  | 0 => zero_mem _
  | n+1 => by convert sum_mem (t := univ) fun (i : Fin (n+1)) _ => h.term hf i using 1; ext; /-> x✝ : Fin (n + 1) → X  ⊢ (Fock.cr f) F (n + 1) x✝ = (∑ c, fun x => (-1) ^ ↑c * (starRingEnd ℂ) (f (x c)) * F n fun j => x (c.succAbove j)) x✝ -/ simp [cr_at]

def Sp (w : X → ℝ) : Submodule ℝ (V X) where
  carrier := {F | Reg w F ∧ ∀ k, F ∈ Alt k}
  zero_mem' := ⟨fun _ => zero_mem _, fun _ => zero_mem _⟩
  add_mem' a b := ⟨fun n => add_mem (a.1 n) (b.1 n), fun n => add_mem (a.2 n) (b.2 n)⟩
  smul_mem' c _ a := ⟨fun n => Submodule.smul_of_tower_mem _ c (a.1 n), fun n => Submodule.smul_of_tower_mem _ c (a.2 n)⟩

lemma adj (W : Wt w) (hf : f ∈ Dom w) (a : F ∈ Sp w) (b : G ∈ Sp w) (n) :
    ∫ x, conj (cr f F (n+1) x) * G (n+1) x = ∑ _i : Fin (n+1), ∫ x, conj (F n x) * an f G n x := by
  have I (i : Fin (n+1)) := Wt.mul ⟨fun _ => prod_nonneg fun _ _ => W.nn _, by simp only [← prod_mul_distrib]; /-> i : Fin (n + 1)  ⊢ Integrable (fun x => ∏ x_1, w (x x_1) * w (x x_1)) volume -/ exact Integrable.fintype_prod fun _ => W.int⟩
    (dom_conj (a.1.term hf i)) (b.1 _)
  --> I : ∀ (i : Fin (n + 1)), Integrable (fun x => (starRingEnd ℂ) ((-1) ^ ↑i * (starRingEnd ℂ) (f (x i)) * F n fun j => x (i.succAbove j)) * G (n + 1) x) volume
  simp only [cr_at, map_sum, sum_mul]
  --> ⊢ ∫ (x : Fin (n + 1) → X), ∑ i, (starRingEnd ℂ) ((-1) ^ ↑i * (starRingEnd ℂ) (f (x i)) * F n fun j => x (i.succAbove j)) * G (n + 1) x = …
  rw [integral_finset_sum _ fun i _ => I i]
  --> ⊢ ∑ i, ∫ (a : Fin (n + 1) → X), (starRingEnd ℂ) ((-1) ^ ↑i * (starRingEnd ℂ) (f (a i)) * F n fun j => a (i.succAbove j)) * G (n + 1) a = …
  refine sum_congr rfl fun i _ => ?_
  --> i : Fin (n + 1);  x✝ : i ∈ univ
  --> ⊢ ∫ (a : Fin (n + 1) → X), (starRingEnd ℂ) ((-1) ^ ↑i * (starRingEnd ℂ) (f (a i)) * F n fun j => a (i.succAbove j)) * G (n + 1) a = ∫ (x : Fin n → X), (starRingEnd ℂ) (F n x) * an f G n x
  rw [int_ins i (I i)]; simp only [an, ← integral_const_mul, ← alt_ins b.2 i]
  --> ⊢ ∫ (x : Fin n → X) (y : X), (starRingEnd ℂ) ((-1) ^ ↑i * (starRingEnd ℂ) (f (i.insertNth y x i)) * F n fun j => i.insertNth y x (i.succAbove j)) * G (n + 1) (i.insertNth y x) = ∫ (x : Fin n → X) (a : X), (starRingEnd ℂ) (F n x) * (f a * ((-1) ^ ↑i * G (n + 1) (i.insertNth a x)))
  congr! 4; simp; /-> x✝¹ : Fin n → X;  x✝ : X  ⊢ (-1) ^ ↑i * f x✝ * (starRingEnd ℂ) (F n fun j => x✝¹ j) * G (n + 1) (i.insertNth x✝ x✝¹) = (starRingEnd ℂ) (F n x✝¹) * (f x✝ * ((-1) ^ ↑i * G (n + 1) (i.insertNth x✝ x✝¹))) -/ ring

lemma an_cr (W : Wt w) (hf : f ∈ Dom w) (hg : g ∈ Dom w) (a : Reg w F) : an f (cr g F) = (∫ y, f y * conj (g y)) • F - cr g (an f F) := by
  ext n x
  --> n : ℕ;  x : Fin n → X
  --> ⊢ an f ((cr g) F) n x = ((∫ (y : X), f y * (starRingEnd ℂ) (g y)) • F - (cr g) (an f F)) n x
  have : Integrable (fun y => f y * cr g (ev y F) n x) ∧ ∫ y, f y * cr g (ev y F) n x = cr g (an f F) n x := by
    cases n with
    --> x : Fin 0 → X
    --> ⊢ Integrable (fun y => f y * (cr g) ((ev y) F) 0 x) volume ∧ ∫ (y : X), f y * (cr g) ((ev y) F) 0 x = (cr g) (an f F) 0 x
    | zero => simp [cr_zero]
    | succ n =>
      --> x : Fin (n + 1) → X
      --> ⊢ Integrable (fun y => f y * (cr g) ((ev y) F) (n + 1) x) volume ∧ ∫ (y : X), f y * (cr g) ((ev y) F) (n + 1) x = (cr g) (an f F) (n + 1) x
      simp only [cr_at, mul_sum, mul_left_comm (f _), ev_at, an, ← integral_const_mul]
      --> ⊢ Integrable (fun y => ∑ x_1, (-1) ^ ↑x_1 * (starRingEnd ℂ) (g (x x_1)) * (f y * F (n + 1) (Fin.cons y fun j => x (x_1.succAbove j)))) volume ∧ ∫ (y : X), ∑ x_1, (-1) ^ ↑x_1 * (starRingEnd ℂ) (g (x x_1)) * (f y * F (n + 1) (Fin.cons y fun j => x (x_1.succAbove j))) = ∑ i, ∫ (a : X), (-1) ^ ↑i * (starRingEnd ℂ) (g (x i)) * (f a * F (n + 1) (Fin.cons a fun j => x (i.succAbove j)))
      exact ⟨integrable_finset_sum _ fun i _ => (W.mul hf (a.slice _ _)).const_mul _, integral_finset_sum _ fun i _ => (W.mul hf (a.slice _ _)).const_mul _⟩
  rw [an]; simp only [← ev_at, ev_cr, Pi.sub_apply, Pi.smul_apply, smul_eq_mul, mul_sub, ← mul_assoc]
  --> ⊢ ∫ (y : X), f y * (starRingEnd ℂ) (g y) * F n x - f y * (cr g) ((ev y) F) n x = … * F n x - (cr g) (an f F) n x
  rw [integral_sub ((W.mul hf (dom_conj hg)).mul_const _) this.1, this.2, integral_mul_const]

lemma an_an (W : Wt w) (hf : f ∈ Dom w) (hg : g ∈ Dom w) (a : F ∈ Sp w) : an f (an g F) = -an g (an f F) := by
  ext n x
  --> n : ℕ;  x : Fin n → X  ⊢ an f (an g F) n x = (-an g (an f F)) n x
  simp only [an, Pi.neg_apply, ← integral_const_mul, ← integral_neg]
  --> ⊢ ∫ (y : X) (a : X), f y * (g a * F (n + 1 + 1) (Fin.cons a (Fin.cons y x))) = ∫ (a : X) (a_1 : X), -(g a * (f a_1 * F (n + 1 + 1) (Fin.cons a_1 (Fin.cons a x))))
  rw [integral_integral_swap]
  --> ⊢ ∫ (y : X) (x_1 : X), f x_1 * (g y * F (n + 1 + 1) (Fin.cons y (Fin.cons x_1 x))) = …
  · congr 1; ext y; congr 1; ext z
    --> y z : X
    --> ⊢ f z * (g y * F (n + 1 + 1) (Fin.cons y (Fin.cons z x))) = -(g y * (f z * F (n + 1 + 1) (Fin.cons z (Fin.cons y x))))
    have := congrFun₂ (alt0.1 (a.2 0) y z) n x
    --> this : (ev y) ((ev z) F) n x = (-(ev z) ((ev y) F)) n x
    simp only [ev_at, Pi.neg_apply] at this; rw [this]; /-> this : F (n + 1 + 1) (Fin.cons z (Fin.cons y x)) = -F (n + 1 + 1) (Fin.cons y (Fin.cons z x))  ⊢ … = -(g y * (f z * -F (n + 1 + 1) (Fin.cons y (Fin.cons z x)))) -/ ring
  --> ⊢ Integrable (Function.uncurry fun y a => …) (volume.prod volume)
  obtain ⟨a, C, p⟩ := a.1 (n+2); obtain ⟨b, D, q⟩ := hf; obtain ⟨c, E, r⟩ := hg
  --> a : Measurable (F (n + 2));  C : ℝ
  --> p : ∀ (x : Fin (n + 2) → X), ‖F (n + 2) x‖ ≤ C * (fun x => ∏ i, w (x i)) x;  b : Measurable f;  D : ℝ
  --> q : ∀ (x : X), ‖f x‖ ≤ D * w x;  c : Measurable g;  E : ℝ;  r : ∀ (x : X), ‖g x‖ ≤ E * w x
  refine ((W.int.mul_prod W.int).const_mul (C*D*E*∏ i, w (x i))).mono' (((b.comp measurable_fst).mul ((c.comp measurable_snd).mul (a.comp ?_))).aestronglyMeasurable)
    (.of_forall fun y => (norm_mul_le_of_le (q _) (norm_mul_le_of_le (r _) (p _))).trans ?_)
  --> ⊢ Measurable fun a => Fin.cons a.2 (Fin.cons a.1 x)
  · simp [measurable_pi_iff, Fin.forall_fin_succ, measurable_fst, measurable_snd]
  --> y : X × X
  --> ⊢ D * w y.1 * (E * w y.2 * (C * (fun x => ∏ i, w (x i)) (Fin.cons y.2 (Fin.cons y.1 x)))) ≤ (C * D * E * ∏ i, w (x i)) * (w y.1 * w y.1 * (w y.2 * w y.2))
  · simp [Fin.prod_univ_succ]; /-> ⊢ D * w y.1 * (E * w y.2 * (C * (w y.2 * (w y.1 * ∏ x_1, w (x x_1))))) ≤ (C * D * E * ∏ x_1, w (x x_1)) * (w y.1 * w y.1 * (w y.2 * w y.2)) -/ linarith

def car {J : Type} {G : J → J → ℝ} (W : Wt w) (f : J → X → ℂ) (hf : ∀ i, f i ∈ Dom w) (hG : ∀ i j, ∫ y, f i y * conj (f j y) = G i j) : CAR G (Sp w) where
  a i := ⟨⟨fun F => ⟨an (f i) F, F.2.1.an W (hf i), alt_an _ F.2.2⟩, fun F G => by
    --> ⊢ ⟨an (f i) ↑(F + G), ⋯⟩ = ⟨an (f i) ↑F, ⋯⟩ + ⟨an (f i) ↑G, ⋯⟩
    ext n x; /-> n : ℕ;  x : Fin n → X  ⊢ ↑⟨an (f i) ↑(F + G), ⋯⟩ n x = ↑(⟨an (f i) ↑F, ⋯⟩ + ⟨an (f i) ↑G, ⋯⟩) n x -/ simp [an, mul_add, integral_add (W.mul (hf i) (F.2.1.slice n x)) (W.mul (hf i) (G.2.1.slice n x))]⟩,
    fun c F => by ext n x; /-> n : ℕ;  x : Fin n → X  ⊢ ↑({ toFun := fun F => ⟨an (f i) ↑F, ⋯⟩, map_add' := ⋯ }.toFun (c • F)) n x = ↑((RingHom.id ℝ) c • { toFun := fun F => ⟨an (f i) ↑F, ⋯⟩, map_add' := ⋯ }.toFun F) n x -/ simp [an, mul_left_comm (f i _), integral_const_mul]⟩
  c i := ((cr (f i)).restrictScalars ℝ).restrict fun F h => ⟨h.1.cr (hf i), alt_cr _ h.2⟩
  B n := .mk₂ ℝ (fun F G => (∫ x, conj (F.1 n x) * G.1 n x).re / n.factorial)
    (fun F G H => by simp [add_mul, integral_add (W.ip F.2.1 H.2.1 n) (W.ip G.2.1 H.2.1 n), add_div])
    (fun c F G => by simp [mul_assoc, integral_const_mul, mul_div_assoc])
    (fun F G H => by simp [mul_add, integral_add (W.ip F.2.1 G.2.1 n) (W.ip F.2.1 H.2.1 n), add_div])
    (fun c F G => by simp [mul_left_comm _ (c:ℂ), integral_const_mul, mul_div_assoc])
  sym n F G := by simp only [LinearMap.mk₂_apply]; rw [← Complex.conj_re, ← integral_conj]; /-> ⊢ (∫ (x : Fin n → X), (starRingEnd ℂ) ((starRingEnd ℂ) (↑F n x) * ↑G n x)).re / ↑n.factorial = (∫ (x : Fin n → X), (starRingEnd ℂ) (↑G n x) * ↑F n x).re / ↑n.factorial -/ simp [mul_comm]
  pos n F := by simp only [LinearMap.mk₂_apply, Complex.conj_mul']; norm_cast; /-> ⊢ 0 ≤ (∫ (x : Fin n → X), ‖↑F n x‖ ^ 2) / ↑n.factorial -/ positivity
  adj n i F G := by
    --> ⊢ ((LinearMap.mk₂ ℝ (fun F G => (∫ (x : Fin (n + 1) → X), (starRingEnd ℂ) (↑F (n + 1) x) * ↑G (n + 1) x).re / ↑(n + 1).factorial) ⋯ ⋯ ⋯ ⋯) (((↑ℝ (cr (f i))).restrict ⋯) F)) G = ((LinearMap.mk₂ ℝ (fun F G => (∫ (x : Fin n → X), (starRingEnd ℂ) (↑F n x) * ↑G n x).re / ↑n.factorial) ⋯ ⋯ ⋯ ⋯) F) ({ toFun := fun F => ⟨an (f i) ↑F, ⋯⟩, map_add' := ⋯, map_smul' := ⋯ } G)
    change (∫ x, conj (cr (f i) F.1 (n+1) x) * G.1 (n+1) x).re / _ = (∫ x, conj (F.1 n x) * an (f i) G n x).re / _
    --> ⊢ (∫ (x : Fin (n + 1) → X), (starRingEnd ℂ) ((cr (f i)) (↑F) (n + 1) x) * ↑G (n + 1) x).re / ↑(n + 1).factorial = (∫ (x : Fin n → X), (starRingEnd ℂ) (↑F n x) * an (f i) (↑G) n x).re / ↑n.factorial
    rw [adj W (hf i) F.2 G.2]; simp [Nat.factorial_succ]; /-> ⊢ (↑n + 1) * … / ((↑n + 1) * ↑n.factorial) = (∫ (x : Fin n → X), (starRingEnd ℂ) (↑F n x) * an (f i) (↑G) n x).re / ↑n.factorial -/ field_simp
  aa i j F := Subtype.ext (an_an W (hf i) (hf j) F.2)
  ac i j F := Subtype.ext ((an_cr W (hf i) (hf j) F.2.1).trans (by rw [hG]; /-> ⊢ ↑(G i j) • ↑F - (cr (f j)) (an (f i) ↑F) = ↑(G i j • F - ((↑ℝ (cr (f j))).restrict ⋯) ({ toFun := fun F => ⟨an (f i) ↑F, ⋯⟩, map_add' := ⋯, map_smul' := ⋯ } F)) -/ rfl))
end Fock
end

-- Sos
noncomputable section
open MeasureTheory Finset

namespace CAR
variable {J E : Type} {G : J → J → ℝ} [AddCommGroup E] [Module ℝ E] (C : CAR G E) (n : ℕ) (ψ : E)
def g (i j : J) : ℝ := C.B (n+2) (C.a i ψ) (C.a j ψ)
def d (i j k l : J) : ℝ := C.B (n+1) (C.a j (C.a i ψ)) (C.a l (C.a k ψ))
lemma adj' (i u v) : C.B (n+1) v (C.c i u) = C.B n (C.a i v) u := by rw [C.sym, C.adj, C.sym]
lemma t2 (a b c a' b' c') : C.B (n+2) (C.c a (C.a b (C.a c ψ))) (C.c a' (C.a b' (C.a c' ψ))) +
    C.B (n+4) (C.c c (C.c b (C.a a ψ))) (C.c c' (C.c b' (C.a a' ψ))) =
    G a a' * C.d n ψ c b c' b' + (G b b' * G c c' - G b c' * G c b') * C.g n ψ a a' + G c c' * C.d n ψ b a' a b' -
      G b b' * C.d n ψ c a' c' a - G b c' * C.d n ψ c a' a b' - G c b' * C.d n ψ c' a a' b := by
  rw [C.adj, C.adj, C.adj]
  --> ⊢ ((C.B (n + 1)) ((C.a b) ((C.a c) ψ))) ((C.a a) ((C.c a') ((C.a b') ((C.a c') ψ)))) + ((C.B (n + 2)) ((C.a a) ψ)) ((C.a b) ((C.a c) ((C.c c') ((C.c b') ((C.a a') ψ))))) = …
  simp only [d, g, C.ac, C.adj', map_sub, map_smul, smul_eq_mul, C.aa b' a, C.aa c' a, C.aa b a', C.aa c a', map_neg, LinearMap.neg_apply, C.sym _ (C.a a' _) (C.a a _)]
  ring
lemma t1 (a b c l) : C.B (n+4) (C.c c (C.c b (C.a a ψ))) (C.c l ψ) = G c l * C.g n ψ a b - G b l * C.g n ψ a c - C.d n ψ c b l a := by
  rw [C.adj, C.adj]
  --> ⊢ ((C.B (n + 2)) ((C.a a) ψ)) ((C.a b) ((C.a c) ((C.c l) ψ))) = …
  simp only [d, g, C.ac, C.adj', map_sub, map_smul, smul_eq_mul, C.aa l a, map_neg, LinearMap.neg_apply, C.sym _ (C.a b _) (C.a a _)]
  --> ⊢ G c l * ((C.B (n + 2)) ((C.a a) ψ)) ((C.a b) ψ) - (G b l * ((C.B (n + 2)) ((C.a a) ψ)) ((C.a c) ψ) - -((C.B (n + 1)) ((C.a a) ((C.a l) ψ))) ((C.a b) ((C.a c) ψ))) = G c l * ((C.B (n + 2)) ((C.a a) ψ)) ((C.a b) ψ) - G b l * ((C.B (n + 2)) ((C.a a) ψ)) ((C.a c) ψ) - ((C.B (n + 1)) ((C.a a) ((C.a l) ψ))) ((C.a b) ((C.a c) ψ))
  ring
lemma t0 (a b c l) : C.B (n+2) (C.c a (C.a b (C.a c ψ))) (C.a l ψ) = C.d n ψ c b l a := C.adj ..
lemma q (a b) : C.B (n+4) (C.c a ψ) (C.c b ψ) = G a b * C.B (n+3) ψ ψ - C.g n ψ b a := by
  rw [C.adj]; /-> ⊢ ((C.B (n + 3)) ψ) ((C.a a) ((C.c b) ψ)) = G a b * ((C.B (n + 3)) ψ) ψ - C.g n ψ b a -/ simp only [g, C.ac, C.adj', map_sub, map_smul, smul_eq_mul]
lemma g2 (a b a' b') : C.B (n+3) (C.c a (C.a b ψ)) (C.c a' (C.a b' ψ)) = G a a' * C.g n ψ b b' + C.d n ψ b a' a b' := by
  rw [C.adj]; simp only [g, d, C.ac, C.adj', map_sub, map_smul, smul_eq_mul, C.aa a b', map_neg]; /-> ⊢ G a a' * ((C.B (n + 2)) ((C.a b) ψ)) ((C.a b') ψ) - -((C.B (n + 1)) ((C.a a') ((C.a b) ψ))) ((C.a b') ((C.a a) ψ)) = G a a' * ((C.B (n + 2)) ((C.a b) ψ)) ((C.a b') ψ) + ((C.B (n + 1)) ((C.a a') ((C.a b) ψ))) ((C.a b') ((C.a a) ψ)) -/ ring
end CAR

abbrev Orb := SchwartzMap Space ℝ
def gram (u v : Orb) : ℝ := ∫ k, u k * v k
lemma gram_comm (u v) : gram u v = gram v u := by simp [gram, mul_comm]
def gramS (i j : Orb × Bool) : ℝ := if i.2 = j.2 then gram i.1 j.1 else 0

structure St where
  E : Type
  [grp : AddCommGroup E]
  [mod : Module ℝ E]
  C : CAR gramS E
  n : ℕ
  ψ : E
attribute [instance] St.grp St.mod
abbrev D1 := Orb → Orb → ℝ
abbrev D2 := Orb → Orb → Orb → Orb → ℝ
abbrev K2 := Space → Space → Space → Space → ℝ

namespace St
variable (S : St) {ι : Type} [Fintype ι]
def N : ℝ := S.C.B (S.n+3) S.ψ S.ψ
def g : D1 := fun a b => ∑ s, S.C.g S.n S.ψ (a, s) (b, s)
def D : D2 := fun a b c d => ∑ s, ∑ t, S.C.d S.n S.ψ (a, s) (b, t) (c, s) (d, t)
lemma D_swap (a b c d) : S.D b a d c = S.D a b c d := by
  simp only [D, CAR.d, S.C.aa (a, _) (b, _), S.C.aa (c, _) (d, _), map_neg, LinearMap.neg_apply, neg_neg]; /-> ⊢ ∑ x, ∑ t, ((S.C.B (S.n + 1)) ((S.C.a (b, x)) ((S.C.a (a, t)) S.ψ))) ((S.C.a (d, x)) ((S.C.a (c, t)) S.ψ)) = ∑ s, ∑ t, ((S.C.B (S.n + 1)) ((S.C.a (b, t)) ((S.C.a (a, s)) S.ψ))) ((S.C.a (d, t)) ((S.C.a (c, s)) S.ψ)) -/ exact sum_comm
lemma expand (n) (u : ι → S.E) (v : S.E) : 0 ≤ ∑ i, ∑ j, S.C.B n (u i) (u j) + 2 * ∑ i, S.C.B n (u i) v + S.C.B n v v := by
  have := S.C.pos n (∑ i, u i + v)
  --> this : 0 ≤ ((S.C.B n) (∑ i, u i + v)) (∑ i, u i + v)
  simp only [map_add, LinearMap.add_apply, S.C.sym n v (∑ i, u i)] at this
  --> this : 0 ≤ ((S.C.B n) (∑ i, u i)) (∑ i, u i) + ((S.C.B n) (∑ i, u i)) v + (((S.C.B n) (∑ i, u i)) v + ((S.C.B n) v) v)
  simp only [map_sum, LinearMap.sum_apply] at this; rw [sum_comm]; /-> this : 0 ≤ ∑ x, ∑ d, ((S.C.B n) (u d)) (u x) + ∑ d, ((S.C.B n) (u d)) v + (∑ d, ((S.C.B n) (u d)) v + ((S.C.B n) v) v)  ⊢ 0 ≤ ∑ y, ∑ x, ((S.C.B n) (u x)) (u y) + 2 * ∑ i, ((S.C.B n) (u i)) v + ((S.C.B n) v) v -/ linarith

lemma sosG (a b : ι → Orb) (c : ℝ) : 0 ≤ ∑ i, ∑ j, S.D (b i) (a j) (a i) (b j) +
    (∑ i, ∑ j, gram (a i) (a j) * S.g (b i) (b j) + 2 * c * ∑ i, S.g (a i) (b i)) + c^2 * S.N := by
  have := S.expand (S.n+3) (fun i => ∑ s, S.C.c (a i, s) (S.C.a (b i, s) S.ψ)) (c • S.ψ)
  --> this : 0 ≤ ∑ i, ∑ j, ((S.C.B (S.n + 3)) (∑ s, (S.C.c (a i, s)) ((S.C.a (b i, s)) S.ψ))) (∑ s, (S.C.c (a j, s)) ((S.C.a (b j, s)) S.ψ)) + 2 * ∑ i, ((S.C.B (S.n + 3)) (∑ s, (S.C.c (a i, s)) ((S.C.a (b i, s)) S.ψ))) (c • S.ψ) + ((S.C.B (S.n + 3)) (c • S.ψ)) (c • S.ψ)
  have e (a b) : S.C.B (S.n+3) (S.C.c a (S.C.a b S.ψ)) S.ψ = S.C.g S.n S.ψ a b := by rw [S.C.adj, S.C.sym]; /-> ⊢ ((S.C.B (S.n + 2)) ((S.C.a a) S.ψ)) ((S.C.a b) S.ψ) = S.C.g S.n S.ψ a b -/ rfl
  simp only [Fintype.sum_bool, map_add, LinearMap.add_apply, map_smul, LinearMap.smul_apply, smul_eq_mul, CAR.g2, e, gramS, D, g, N,
    if_true, Bool.true_eq_false, Bool.false_eq_true, if_false, zero_mul, zero_add, mul_add, sum_add_distrib, ← mul_sum] at this ⊢
  linarith

lemma sosT (a b c : ι → Orb) (l m : Orb) (e : ℝ) : 0 ≤
    (∑ i, ∑ j, (gram (a i) (a j) * S.D (c i) (b i) (c j) (b j) - gram (b i) (b j) * S.D (c i) (a j) (c j) (a i) +
      2 * (gram (c i) (c j) * S.D (b i) (a j) (a i) (b j) - gram (b i) (c j) * S.D (c i) (a j) (a i) (b j))) + 2 * ∑ i, S.D (c i) (b i) l (a i)) +
    (∑ i, ∑ j, (2 * (gram (b i) (b j) * gram (c i) (c j)) - gram (b i) (c j) * gram (c i) (b j)) * S.g (a i) (a j) + S.g l l +
      2 * e * (S.g l m + ∑ i, (2 * gram (c i) m * S.g (a i) (b i) - gram (b i) m * S.g (a i) (c i)))) + 2 * e^2 * gram m m * S.N := by
  have h (s) := add_nonneg (S.expand (S.n+2) (fun i => ∑ t, S.C.c (a i, t) (S.C.a (b i, t) (S.C.a (c i, s) S.ψ))) (S.C.a (l, s) S.ψ + e • S.C.a (m, s) S.ψ))
    (S.expand (S.n+4) (fun i => ∑ t, S.C.c (c i, s) (S.C.c (b i, t) (S.C.a (a i, t) S.ψ))) (e • S.C.c (m, s) S.ψ))
  have h := add_nonneg (h true) (h false)
  have x : ∑ i, ∑ j, gram (b i) (c j) * S.D (c i) (a j) (a i) (b j) = ∑ i, ∑ j, gram (c i) (b j) * S.D (c j) (a i) (a j) (b i) := by
    rw [sum_comm]; /-> ⊢ ∑ y, ∑ x, gram (b x) (c y) * S.D (c x) (a y) (a x) (b y) = … -/ simp only [gram_comm (b _) (c _)]
  simp only [Fintype.sum_bool, map_add, LinearMap.add_apply, map_smul, LinearMap.smul_apply, smul_eq_mul,
    fun a b c d e f => eq_sub_of_add_eq' (S.C.t2 S.n S.ψ a b c d e f), CAR.t1, CAR.t0, S.C.sym _ (S.C.a (m, _) _) (S.C.a (l, _) _)] at h
  simp only [S.C.q S.n S.ψ, ← CAR.g.eq_1, Fintype.sum_bool, gramS, D, g, N, if_true, Bool.true_eq_false, Bool.false_eq_true, if_false, zero_mul, mul_zero,
    mul_add, mul_sub, sub_mul, mul_assoc, sum_add_distrib, sum_sub_distrib, sum_const_zero, ← mul_sum] at h x ⊢
  linarith
lemma sosP (m : Orb) : S.g m m ≤ 2 * gram m m * S.N := by
  have h (s) := S.C.pos (S.n+4) (S.C.c (m, s) S.ψ)
  --> h : ∀ (s : Bool), 0 ≤ ((S.C.B (S.n + 4)) ((S.C.c (m, s)) S.ψ)) ((S.C.c (m, s)) S.ψ)
  simp only [CAR.q, gramS, if_true, g, N, Fintype.sum_bool] at h ⊢; /-> h : ∀ (s : Bool), 0 ≤ gram m m * ((S.C.B (S.n + 3)) S.ψ) S.ψ - S.C.g S.n S.ψ (m, s) (m, s)  ⊢ S.C.g S.n S.ψ (m, true) (m, true) + S.C.g S.n S.ψ (m, false) (m, false) ≤ 2 * gram m m * ((S.C.B (S.n + 3)) S.ψ) S.ψ -/ linarith [h true, h false]
end St

/-- A one-body expression and its symbol. -/
inductive R1 : (D1 → ℝ) → (Space → ℝ) → Prop
  | one (a b : Orb) : R1 (fun g => g a b) fun k => a k * b k
  | add {w h w' h'} : R1 w h → R1 w' h' → R1 (fun g => w g + w' g) fun k => h k + h' k
  | mul {w h} (c : ℝ) : R1 w h → R1 (fun g => c * w g) fun k => c * h k
/-- A two-body expression and its kernel. -/
inductive R2 : (D2 → ℝ) → K2 → Prop
  | one (a b c d : Orb) : R2 (fun g => g a b c d) fun p q r s => a p * b q * c r * d s
  | add {w h w' h'} : R2 w h → R2 w' h' → R2 (fun g => w g + w' g) fun p q r s => h p q r s + h' p q r s
  | mul {w h} (c : ℝ) : R2 w h → R2 (fun g => c * w g) fun p q r s => c * h p q r s
lemma R1.zero : R1 (fun _ => 0) fun _ => 0 := by simpa using (R1.one 0 0).mul 0
lemma R2.zero : R2 (fun _ => 0) fun _ _ _ _ => 0 := by simpa using (R2.one 0 0 0 0).mul 0
lemma R1.sub {w h w' h'} (a : R1 w h) (b : R1 w' h') : R1 (fun g => w g - w' g) fun k => h k - h' k := by simpa [sub_eq_add_neg] using a.add (b.mul (-1))
lemma R2.sub {w h w' h'} (a : R2 w h) (b : R2 w' h') : R2 (fun g => w g - w' g) fun p q r s => h p q r s - h' p q r s := by
  simpa [sub_eq_add_neg] using a.add (b.mul (-1))
lemma R1.sum {ι : Type} (t : Finset ι) {w : ι → _} {h : ι → _} (a : ∀ i, R1 (w i) (h i)) : R1 (fun g => ∑ i ∈ t, w i g) fun k => ∑ i ∈ t, h i k := by
  induction t using Finset.cons_induction with
  --> ⊢ R1 (fun g => ∑ i ∈ ∅, w i g) fun k => ∑ i ∈ ∅, h i k
  | empty => exact .zero
  --> i : ι;  h✝ : i ∉ t;  ih : R1 (fun g => ∑ i ∈ t, w i g) fun k => ∑ i ∈ t, h i k
  --> ⊢ R1 (fun g => ∑ i ∈ cons i t h✝, w i g) fun k => ∑ i ∈ cons i t h✝, h i k
  | cons i t _ ih => simpa only [sum_cons] using (a i).add ih
lemma R2.sum {ι : Type} (t : Finset ι) {w : ι → _} {h : ι → _} (a : ∀ i, R2 (w i) (h i)) : R2 (fun g => ∑ i ∈ t, w i g) fun p q r s => ∑ i ∈ t, h i p q r s := by
  induction t using Finset.cons_induction with
  --> ⊢ R2 (fun g => ∑ i ∈ ∅, w i g) fun p q r s => ∑ i ∈ ∅, h i p q r s
  | empty => exact .zero
  --> i : ι;  h✝ : i ∉ t;  ih : R2 (fun g => ∑ i ∈ t, w i g) fun p q r s => ∑ i ∈ t, h i p q r s
  --> ⊢ R2 (fun g => ∑ i ∈ cons i t h✝, w i g) fun p q r s => ∑ i ∈ cons i t h✝, h i p q r s
  | cons i t _ ih => simpa only [sum_cons] using (a i).add ih

def Valid (W : K2) (h : Space → ℝ) (c : ℝ) : Prop :=
  ∃ w2 w1 w0 h0, R2 w2 W ∧ R1 w1 h ∧ R1 w0 h0 ∧ ∀ S : St, 0 ≤ w2 S.D + w1 S.g + c * S.N ∧ 0 ≤ w2 S.D + w0 S.g
namespace Valid
variable {W W' : K2} {h h' : Space → ℝ} {c c' : ℝ}
lemma congr (v : Valid W h c) (a : ∀ p q r s, W p q r s = W' p q r s) (b : ∀ k, h k = h' k) (d : c = c') : Valid W' h' c' := by
  rwa [← d, ← funext b, ← funext fun p => funext₃ (a p)]
lemma add : Valid W h c → Valid W' h' c' → Valid (fun p q r s => W p q r s + W' p q r s) (fun k => h k + h' k) (c + c') :=
  fun ⟨_, _, _, _, a, b, c, d⟩ ⟨_, _, _, _, a', b', c', d'⟩ => ⟨_, _, _, _, a.add a', b.add b', c.add c', fun S =>
    ⟨by linarith [(d S).1, (d' S).1], by linarith [(d S).2, (d' S).2]⟩⟩
lemma mul {t : ℝ} (ht : 0 ≤ t) : Valid W h c → Valid (fun p q r s => t * W p q r s) (fun k => t * h k) (t * c) :=
  fun ⟨_, _, _, _, a, b, c, d⟩ => ⟨_, _, _, _, a.mul t, b.mul t, c.mul t, fun S =>
    ⟨by linarith [mul_nonneg ht (d S).1], by linarith [mul_nonneg ht (d S).2]⟩⟩
lemma sum (n : ℕ) {W : ℕ → K2} {h : ℕ → Space → ℝ} {c : ℕ → ℝ} (a : ∀ i, Valid (W i) (h i) (c i)) :
    Valid (fun p q r s => ∑ i ∈ range n, W i p q r s) (fun k => ∑ i ∈ range n, h i k) (∑ i ∈ range n, c i) := by
  induction n with
  --> ⊢ Valid (fun p q r s => ∑ i ∈ range 0, W i p q r s) (fun k => ∑ i ∈ range 0, h i k) (∑ i ∈ range 0, c i)
  | zero => exact ⟨_, _, _, _, .zero, .zero, .zero, by simp⟩
  --> ih : Valid (fun p q r s => ∑ i ∈ range n, W i p q r s) (fun k => ∑ i ∈ range n, h i k) (∑ i ∈ range n, c i)
  --> ⊢ Valid (fun p q r s => ∑ i ∈ range (n + 1), W i p q r s) (fun k => ∑ i ∈ range (n + 1), h i k) (∑ i ∈ range (n + 1), c i)
  | succ n ih => simpa only [sum_range_succ] using ih.add (a n)
lemma swap : Valid W h c → Valid (fun p q r s => W q p s r) h c := by
  rintro ⟨w, _, _, _, a, b, c, d⟩
  --> w : D2 → ℝ;  w✝² w✝¹ : D1 → ℝ;  a : R2 w W;  b : R1 w✝² h;  c : R1 w✝¹ w✝
  --> d : ∀ (S : St), 0 ≤ w S.D + w✝² S.g + c✝ * S.N ∧ 0 ≤ w S.D + w✝¹ S.g
  --> ⊢ Valid (fun p q r s => W q p s r) h c✝
  refine ⟨fun D => w fun a b c d => D b a d c, _, _, _, ?_, b, c, fun S => ?_⟩
  --> ⊢ R2 (fun D => w fun a b c d => D b a d c) fun p q r s => W q p s r
  · clear d; induction a with
    --> a b c d : Orb
    --> ⊢ R2 (fun D => (fun g => g a b c d) fun a b c d => D b a d c) fun p q r s => (fun p q r s => a p * b q * c r * d s) q p s r
    | one a b c d => convert R2.one b a d c using 1; ext; /-> x✝³ x✝² x✝¹ x✝ : Space  ⊢ (fun p q r s => a p * b q * c r * d s) x✝² x✝³ x✝ x✝¹ = b x✝³ * a x✝² * d x✝¹ * c x✝ -/ ring
    --> b✝ : R1 w✝³ h;  c : R1 w✝² w✝¹;  a✝¹ : R2 w✝ h✝;  a✝ : R2 w'✝ h'✝
    --> a : R2 (fun D => w✝ fun a b c d => D b a d c) fun p q r s => h✝ q p s r
    --> b : R2 (fun D => w'✝ fun a b c d => D b a d c) fun p q r s => h'✝ q p s r
    --> ⊢ R2 (fun D => (fun g => w✝ g + w'✝ g) fun a b c d => D b a d c) fun p q r s => (fun p q r s => h✝ p q r s + h'✝ p q r s) q p s r
    | add _ _ a b => exact a.add b
    --> b : R1 w✝³ h;  c✝ : R1 w✝² w✝¹;  c : ℝ;  a✝ : R2 w✝ h✝
    --> a : R2 (fun D => w✝ fun a b c d => D b a d c) fun p q r s => h✝ q p s r
    --> ⊢ R2 (fun D => (fun g => c * w✝ g) fun a b c d => D b a d c) fun p q r s => (fun p q r s => c * h✝ p q r s) q p s r
    | mul c _ a => exact a.mul c
  --> S : St
  --> ⊢ 0 ≤ (fun D => w fun a b c d => D b a d c) S.D + w✝² S.g + c✝ * S.N ∧ 0 ≤ (fun D => w fun a b c d => D b a d c) S.D + w✝¹ S.g
  · dsimp only; rw [funext fun a => funext₃ (S.D_swap a)]; /-> ⊢ 0 ≤ w S.D + w✝² S.g + c✝ * S.N ∧ 0 ≤ w S.D + w✝¹ S.g -/ exact d S
lemma pauli (m : Orb) : Valid (fun _ _ _ _ => 0) (fun k => -1 * (m k * m k)) (2 * gram m m) :=
  ⟨_, _, _, _, .zero, (R1.one m m).mul _, .zero, fun S => ⟨by linarith [S.sosP m], by simp⟩⟩
end Valid

lemma con {ι κ : Type} [Fintype ι] [Fintype κ] (u : ι → Orb) (v : κ → Orb) (x : ι → ℝ) (y : κ → ℝ) :
    ∫ k, (∑ i, x i * u i k) * ∑ j, y j * v j k = ∑ i, ∑ j, gram (u i) (v j) * (x i * y j) := by
  simp only [sum_mul_sum, ← Fintype.sum_prod_type', mul_mul_mul_comm (x _)]
  --> ⊢ ∫ (k : Space), ∑ x_1, x x_1.1 * y x_1.2 * ((u x_1.1) k * (v x_1.2) k) = ∑ x_1, gram (u x_1.1) (v x_1.2) * (x x_1.1 * y x_1.2)
  rw [integral_finset_sum _ fun p _ => by exact (((u p.1).memLp 2).integrable_mul ((v p.2).memLp 2)).const_mul _]
  --> ⊢ ∑ i, ∫ (a : Space), x i.1 * y i.2 * ((u i.1) a * (v i.2) a) = …
  simp only [integral_const_mul, gram, mul_comm _ (x _ * y _)]
  all_goals simp only [integral_const_mul]

lemma Valid.G {ι : Type} [Fintype ι] (a b : ι → Orb) {t : Space → Space → ℝ} (ht : ∀ p q, t p q = ∑ i, a i p * b i q) (c : ℝ) :
    Valid (fun p q r s => t r p * t q s) (fun k => (∫ x, t x k * t x k) + 2 * c * t k k) (c^2) := by
  have r (c : ℝ) := (R1.sum univ fun i => .sum univ fun j => (R1.one (b i) (b j)).mul (gram (a i) (a j))).add ((R1.sum univ fun i => .one (a i) (b i)).mul (2*c))
  --> r : ∀ (c : ℝ), R1 (fun g => ∑ i, ∑ i_1, gram (a i) (a i_1) * g (b i) (b i_1) + 2 * c * ∑ i, g (a i) (b i)) fun k => ∑ i, ∑ i_1, gram (a i) (a i_1) * ((b i) k * (b i_1) k) + 2 * c * ∑ i, (a i) k * (b i) k
  refine Valid.congr ⟨_, _, _, _, .sum univ fun i => .sum univ fun j => .one (b i) (a j) (a i) (b j), r c, r 0,
    fun S => ⟨S.sosG a b c, by simpa using S.sosG a b 0⟩⟩ (fun p q r s => ?_) (fun k => ?_) rfl
  --> p q r s : Space  ⊢ ∑ i, ∑ i_1, (b i) p * (a i_1) q * (a i) r * (b i_1) s = t r p * t q s
  · simp only [ht, sum_mul_sum]; congr! 2; /-> x✝¹ : ι;  a✝¹ : x✝¹ ∈ univ;  x✝ : ι;  a✝ : x✝ ∈ univ  ⊢ (b x✝¹) p * (a x✝) q * (a x✝¹) r * (b x✝) s = (a x✝¹) r * (b x✝¹) p * ((a x✝) q * (b x✝) s) -/ ring
  --> k : Space
  --> ⊢ ∑ i, ∑ i_1, gram (a i) (a i_1) * ((b i) k * (b i_1) k) + 2 * c * ∑ i, (a i) k * (b i) k = …
  · simp only [ht, mul_comm (a _ _) (b _ _), con]

lemma Valid.T {ι : Type} [Fintype ι] (a b c : ι → Orb) {t : Space → Space → Space → ℝ} (ht : ∀ p q r, t p q r = ∑ i, a i p * b i q * c i r) (l m : Orb) :
    Valid (fun p q r s => (∫ x, t x q p * t x s r) - (∫ x, t s x p * t q x r) + 2 * ((∫ x, t r p x * t q s x) - ∫ x, t r x p * t q s x) + 2 * (t s q p * l r))
      (fun k => 2 * (∫ x, ∫ y, t k x y * t k x y) - (∫ x, ∫ y, t k x y * t k y x) + l k * l k +
        2 * (l k * m k + (2 * (∫ x, t k k x * m x) - ∫ x, t k x k * m x))) (2 * ∫ x, m x * m x) := by
  have r (e : ℝ) := ((R1.sum univ fun i => .sum univ fun j => (R1.one (a i) (a j)).mul
    (2 * (gram (b i) (b j) * gram (c i) (c j)) - gram (b i) (c j) * gram (c i) (b j))).add (.one l l)).add
    (((R1.one l m).add (.sum univ fun i => ((R1.one (a i) (b i)).mul (2 * gram (c i) m)).sub ((R1.one (a i) (c i)).mul (gram (b i) m)))).mul (2*e))
  have r2 := (R2.sum univ fun i => .sum univ fun j => (((R2.one (c i) (b i) (c j) (b j)).mul (gram (a i) (a j))).sub
    ((R2.one (c i) (a j) (c j) (a i)).mul (gram (b i) (b j)))).add ((((R2.one (b i) (a j) (a i) (b j)).mul (gram (c i) (c j))).sub
    ((R2.one (c i) (a j) (a i) (b j)).mul (gram (b i) (c j)))).mul 2)).add ((R2.sum univ fun i => .one (c i) (b i) l (a i)).mul 2)
  have ta (p q r) : t p q r = ∑ i, b i q * c i r * a i p := by rw [ht]; congr! 1; /-> x✝ : ι;  a✝ : x✝ ∈ univ  ⊢ (a x✝) p * (b x✝) q * (c x✝) r = (b x✝) q * (c x✝) r * (a x✝) p -/ ring
  have tb (p q r) : t p q r = ∑ i, a i p * c i r * b i q := by rw [ht]; congr! 1; /-> x✝ : ι;  a✝ : x✝ ∈ univ  ⊢ (a x✝) p * (b x✝) q * (c x✝) r = (a x✝) p * (c x✝) r * (b x✝) q -/ ring
  refine Valid.congr ⟨_, _, _, _, r2, r 1, r 0, fun S => ⟨S.sosT a b c l m 1, by simpa using S.sosT a b c l m 0⟩⟩ (fun p q r s => ?_) (fun k => ?_) (by simp [gram])
  --> p q r s : Space
  --> ⊢ ∑ i, ∑ i_1, (gram (a i) (a i_1) * ((c i) p * (b i) q * (c i_1) r * (b i_1) s) - gram (b i) (b i_1) * ((c i) p * (a i_1) q * (c i_1) r * (a i) s) + 2 * (gram (c i) (c i_1) * ((b i) p * (a i_1) q * (a i) r * (b i_1) s) - gram (b i) (c i_1) * ((c i) p * (a i_1) q * (a i) r * (b i_1) s))) + 2 * ∑ i, (c i) p * (b i) q * l r * (a i) s = …
  · refine congrArg₂ _ ?_ (congrArg _ ?_)
    · simp only [ta _ q p, ta _ s r, tb s _ p, tb q _ r, ht r p, ht q s, tb r _ p, con]
      --> ⊢ … = ∑ i, ∑ j, gram (a i) (a j) * ((b i) q * (c i) p * ((b j) s * (c j) r)) - ∑ i, ∑ j, gram (b i) (b j) * ((a i) s * (c i) p * ((a j) q * (c j) r)) + 2 * (∑ i, ∑ j, gram (c i) (c j) * ((a i) r * (b i) p * ((a j) q * (b j) s)) - ∑ i, ∑ j, gram (b i) (c j) * ((a i) r * (c i) p * ((a j) q * (b j) s)))
      simp only [← sum_sub_distrib, mul_sum, ← sum_add_distrib]; congr! 2; /-> x✝¹ : ι;  a✝¹ : x✝¹ ∈ univ;  x✝ : ι;  a✝ : x✝ ∈ univ  ⊢ (long) -/ ring
    --> ⊢ ∑ i, (c i) p * (b i) q * l r * (a i) s = t s q p * l r
    · rw [ht, sum_mul]; congr! 1; /-> x✝ : ι;  a✝ : x✝ ∈ univ  ⊢ (c x✝) p * (b x✝) q * l r * (a x✝) s = (a x✝) s * (b x✝) q * (c x✝) p * l r -/ ring
  --> k : Space
  --> ⊢ ∑ i, ∑ i_1, (2 * (gram (b i) (b i_1) * gram (c i) (c i_1)) - gram (b i) (c i_1) * gram (c i) (b i_1)) * ((a i) k * (a i_1) k) + l k * l k + 2 * 1 * (l k * m k + ∑ i, (2 * gram (c i) m * ((a i) k * (b i) k) - gram (b i) m * ((a i) k * (c i) k))) = …
  · have c1 (u : ι → Orb) (x : ι → ℝ) := con u (fun _ : Unit => m) x 1
    --> c1 : ∀ (u : ι → Orb) (x : ι → ℝ), ∫ (k : Space), (∑ i, x i * (u i) k) * ∑ j, 1 j * m k = ∑ i, ∑ j, gram (u i) m * (x i * 1 j)
    simp only [Fintype.sum_unique, Pi.one_apply, one_mul, mul_one] at c1
    --> c1 : ∀ (u : ι → Orb) (x : ι → ℝ), ∫ (k : Space), (∑ i, x i * (u i) k) * m k = ∑ x_1, gram (u x_1) m * x x_1
    have c2 (v : ι → Orb) (g : ι → ι → ℝ) : ∫ x, ∑ i, ∑ j, g i j * (a i k * b i x * (a j k * v j x)) = ∑ i, ∑ j, g i j * (a i k * a j k * gram (b i) (v j)) := by
      simp only [← Fintype.sum_prod_type', mul_mul_mul_comm (a _ _) (b _ _)]
      --> ⊢ ∫ (x : Space), ∑ x_1, g x_1.1 x_1.2 * ((a x_1.1) k * (a x_1.2) k * ((b x_1.1) x * (v x_1.2) x)) = ∑ x, g x.1 x.2 * ((a x.1) k * (a x.2) k * gram (b x.1) (v x.2))
      rw [integral_finset_sum _ fun p _ => by exact ((((b p.1).memLp 2).integrable_mul ((v p.2).memLp 2)).const_mul _).const_mul _]
      --> ⊢ ∑ i, ∫ (a_1 : Space), g i.1 i.2 * ((a i.1) k * (a i.2) k * ((b i.1) a_1 * (v i.2) a_1)) = …
      simp only [integral_const_mul, gram]
    have e (x y) : t k x y * t k y x = _ := congrArg₂ (· * ·) (ht k x y) (tb k y x)
    --> e : ∀ (x y : Space), t k x y * t k y x = (∑ i, (a i) k * (b i) x * (c i) y) * ∑ i, (a i) k * (c i) x * (b i) y
    simp only [e, tb k _ k]; simp only [ht, con, c1, c2]
    --> ⊢ … = 2 * ∑ i, ∑ j, gram (c i) (c j) * ((a i) k * (a j) k * gram (b i) (b j)) - ∑ i, ∑ j, gram (c i) (b j) * ((a i) k * (a j) k * gram (b i) (c j)) + l k * l k + 2 * (l k * m k + (2 * ∑ x, gram (c x) m * ((a x) k * (b x) k) - ∑ x, gram (b x) m * ((a x) k * (c x) k)))
    simp only [mul_sum, ← sum_sub_distrib, mul_one, mul_assoc]; congr 2; congr! 2; /-> x✝¹ : ι;  a✝¹ : x✝¹ ∈ univ;  x✝ : ι;  a✝ : x✝ ∈ univ  ⊢ (2 * (gram (b x✝¹) (b x✝) * gram (c x✝¹) (c x✝)) - gram (b x✝¹) (c x✝) * gram (c x✝¹) (b x✝)) * ((a x✝¹) k * (a x✝) k) = 2 * (gram (c x✝¹) (c x✝) * ((a x✝¹) k * ((a x✝) k * gram (b x✝¹) (b x✝)))) - gram (c x✝¹) (b x✝) * ((a x✝¹) k * ((a x✝) k * gram (b x✝¹) (c x✝))) -/ ring
end

-- Four
noncomputable section
open MeasureTheory Real
open scoped ComplexConjugate RealInnerProductSpace FourierTransform

/-- Integrable and bounded. -/
structure LB {α} [MeasureSpace α] (f : α → ℂ) : Prop where
  int : Integrable f
  bd : ∃ C, ∀ x, ‖f x‖ ≤ C
lemma LB.mul {α} [MeasureSpace α] {f g : α → ℂ} (a : LB f) (m : AEStronglyMeasurable g) (b : ∃ C, ∀ x, ‖g x‖ ≤ C) : LB fun x => f x * g x := by
  obtain ⟨C, h⟩ := b; obtain ⟨D, k⟩ := a.bd
  --> C : ℝ;  h : ∀ (x : α), ‖g x‖ ≤ C;  D : ℝ;  k : ∀ (x : α), ‖f x‖ ≤ D
  exact ⟨a.int.mul_bdd m (.of_forall h), _, fun x => norm_mul_le_of_le (k x) (h x)⟩
lemma LB.l2 {α} [MeasureSpace α] {f : α → ℂ} (a : LB f) : MemLp f 2 :=
  (memLp_two_iff_integrable_sq_norm a.int.1).2 (by simpa [sq] using (a.mul a.int.1 a.bd).int.norm)
structure Cc {α E} [TopologicalSpace α] [NormedAddCommGroup E] (f : α → E) : Prop where
  c : Continuous f
  s : HasCompactSupport f
lemma Cc.lb {α} [TopologicalSpace α] [MeasureSpace α] [OpensMeasurableSpace α] [IsFiniteMeasureOnCompacts (volume : Measure α)] {f : α → ℂ} (h : Cc f) : LB f :=
  ⟨h.c.integrable_of_hasCompactSupport h.s, h.c.bounded_above_of_compact_support h.s⟩
lemma Cc.comp {α β E} [TopologicalSpace α] [TopologicalSpace β] [T2Space α] [NormedAddCommGroup E] {f : α → E} (h : Cc f) (g : β → α) (k : α → β)
    (e : ∀ x, k (g x) = x := by simp) (hg : Continuous g := by fun_prop) (hk : Continuous k := by fun_prop) : Cc fun x => f (g x) :=
  ⟨h.c.comp hg, h.s.comp_isClosedEmbedding (Function.LeftInverse.isClosedEmbedding e hk hg)⟩
lemma l2_ip {α} [MeasureSpace α] {f g : α → ℂ} (a : MemLp f 2) (b : MemLp g 2) : Integrable fun x => conj (f x) * g x := a.star.integrable_mul b

lemma LB.fourier {f : Space → ℂ} (h : LB f) : ⇑(𝓕 (h.l2.toLp f) : Lp ℂ 2 volume) =ᵐ[volume] 𝓕 f := by
  have c : Continuous (𝓕 f) := VectorFourier.fourierIntegral_continuous continuous_fourierChar continuous_inner h.int
  refine ae_eq_of_integral_contDiff_smul_eq ((Lp.memLp _).locallyIntegrable one_le_two) c.locallyIntegrable fun g g1 g2 => ?_
  --> g : Space → ℝ;  g1 : ContDiff ℝ (↑⊤) g;  g2 : HasCompactSupport g
  --> ⊢ ∫ (x : Space), g x • ↑↑(𝓕 (MemLp.toLp f ⋯)) x = ∫ (x : Space), g x • 𝓕 f x
  let G : SchwartzMap Space ℂ := (g2.comp_left Complex.ofReal_zero).toSchwartzMap (Complex.ofRealCLM.contDiff.comp g1)
  have e := congrArg (· G) (Lp.fourier_toTemperedDistribution_eq (h.l2.toLp f))
  --> e : (𝓕 (Lp.toTemperedDistribution (MemLp.toLp f ⋯))) G = (Lp.toTemperedDistribution (𝓕 (MemLp.toLp f ⋯))) G
  simp only [TemperedDistribution.fourier_apply, Lp.toTemperedDistribution_apply] at e
  --> e : ∫ (x : Space), (𝓕 G) x • ↑↑(MemLp.toLp f ⋯) x = ∫ (x : Space), G x • ↑↑(𝓕 (MemLp.toLp f ⋯)) x
  have s := VectorFourier.integral_fourierIntegral_smul_eq_flip (L := innerₗ Space) continuous_fourierChar continuous_inner (G.integrable (μ := volume)) h.int
  --> s : ∫ (ξ : Space), VectorFourier.fourierIntegral 𝐞 volume (innerₗ Space) (⇑G) ξ • f ξ ∂volume = ∫ (x : Space), G x • VectorFourier.fourierIntegral 𝐞 volume (innerₗ Space).flip f x ∂volume
  rw [flip_innerₗ] at s
  --> s : … = ∫ (x : Space), G x • VectorFourier.fourierIntegral 𝐞 volume (innerₗ Space) f x ∂volume
  refine e.symm.trans (.trans (integral_congr_ae ?_) s)
  --> ⊢ (fun x => (𝓕 G) x • ↑↑(MemLp.toLp f ⋯) x) =ᵐ[volume] fun a => VectorFourier.fourierIntegral 𝐞 volume (innerₗ Space) (⇑G) a • f a
  filter_upwards [h.l2.coeFn_toLp] with x hx; rw [hx]; /-> x : Space;  hx : ↑↑(MemLp.toLp f ⋯) x = f x  ⊢ (𝓕 G) x • f x = VectorFourier.fourierIntegral 𝐞 volume (innerₗ Space) (⇑G) x • f x -/ rfl

/-- The Fourier transform, with momenta in units of `1 / 2.6` per bohr. -/
def ft (f : Space → ℂ) (k : Space) : ℂ := ∫ x, f x * ei (-(⟪k, x⟫ / 2.6))
def Om : ℝ := (2*π*2.6)^3
lemma Om_pos : 0 < Om := by unfold Om; /-> ⊢ 0 < (2 * π * 2.6) ^ 3 -/ positivity
lemma ft_eq (f k) : ft f k = 𝓕 f ((2*π*2.6)⁻¹ • k) := by
  rw [fourier_eq', ft]; congr 1; ext x
  --> x : Space
  --> ⊢ f x * ei (-(⟪k, x⟫ / 2.6)) = Complex.exp (↑(-2 * π * ⟪x, (2 * π * 2.6)⁻¹ • k⟫) * Complex.I) • f x
  rw [smul_eq_mul, mul_comm, ei, real_inner_smul_right, real_inner_comm]; congr 4; /-> ⊢ -(⟪x, k⟫ / 2.6) = -2 * π * ((2 * π * 2.6)⁻¹ * ⟪x, k⟫) -/ field_simp
lemma ft_cont {f} (h : Integrable f) : Continuous (ft f) := by
  have c : Continuous (𝓕 f) := VectorFourier.fourierIntegral_continuous continuous_fourierChar continuous_inner h
  rw [funext (ft_eq f)]; /-> ⊢ Continuous fun x => 𝓕 f ((2 * π * 2.6)⁻¹ • x) -/ exact c.comp (by fun_prop)
lemma ft_bd (f k) : ‖ft f k‖ ≤ ∫ x, ‖f x‖ := (norm_integral_le_integral_norm _).trans (by simp)
lemma LB.ft2 {f} (h : LB f) : MemLp (ft f) 2 := by
  rw [memLp_two_iff_integrable_sq_norm (ft_cont h.int).aestronglyMeasurable]; simp only [ft_eq]
  --> ⊢ Integrable (fun x => ‖𝓕 f ((2 * π * 2.6)⁻¹ • x)‖ ^ 2) volume
  exact (((Lp.memLp _).ae_eq h.fourier).integrable_norm_pow two_ne_zero).comp_smul (by positivity)
lemma planch {f g} (a : LB f) (b : LB g) : ∫ k, conj (ft f k) * ft g k = Om * ∫ x, conj (f x) * g x := by
  simp only [ft_eq]
  --> ⊢ ∫ (k : Space), (starRingEnd ℂ) (𝓕 f ((2 * π * 2.6)⁻¹ • k)) * 𝓕 g ((2 * π * 2.6)⁻¹ • k) = …
  rw [Measure.integral_comp_inv_smul_of_nonneg volume (fun k => conj (𝓕 f k) * 𝓕 g k) (by positivity), finrank_euclideanSpace_fin]
  --> ⊢ (2 * π * 2.6) ^ 3 • ∫ (x : Space), (starRingEnd ℂ) (𝓕 f x) * 𝓕 g x = …
  refine congrArg (_ * ·) (.trans (integral_congr_ae ?_) ((Lp.inner_fourier_eq (a.l2.toLp f) (b.l2.toLp g)).trans (integral_congr_ae ?_)))
  --> ⊢ (fun x => (starRingEnd ℂ) (𝓕 f x) * 𝓕 g x) =ᵐ[volume] fun a_1 => inner ℂ (↑↑(𝓕 (MemLp.toLp f ⋯)) a_1) (↑↑(𝓕 (MemLp.toLp g ⋯)) a_1)
  · filter_upwards [a.fourier, b.fourier] with x p q; /-> x : Space;  p : ↑↑(𝓕 (MemLp.toLp f ⋯)) x = 𝓕 f x;  q : ↑↑(𝓕 (MemLp.toLp g ⋯)) x = 𝓕 g x  ⊢ (starRingEnd ℂ) (𝓕 f x) * 𝓕 g x = inner ℂ (↑↑(𝓕 (MemLp.toLp f ⋯)) x) (↑↑(𝓕 (MemLp.toLp g ⋯)) x) -/ rw [p, q, RCLike.inner_apply']
  --> ⊢ (fun a_1 => inner ℂ (↑↑(MemLp.toLp f ⋯) a_1) (↑↑(MemLp.toLp g ⋯) a_1)) =ᵐ[volume] fun x => (starRingEnd ℂ) (f x) * g x
  · filter_upwards [a.l2.coeFn_toLp, b.l2.coeFn_toLp] with x p q; /-> x : Space;  p : ↑↑(MemLp.toLp f ⋯) x = f x;  q : ↑↑(MemLp.toLp g ⋯) x = g x  ⊢ inner ℂ (↑↑(MemLp.toLp f ⋯) x) (↑↑(MemLp.toLp g ⋯) x) = (starRingEnd ℂ) (f x) * g x -/ rw [p, q, RCLike.inner_apply']
lemma planch2 {f} (a : LB f) : ∫ k, ‖ft f k‖^2 = Om * ∫ x, ‖f x‖^2 := by
  have := planch a a; simp only [Complex.conj_mul'] at this; /-> this : ∫ (k : Space), ↑‖ft f k‖ ^ 2 = ↑Om * ∫ (x : Space), ↑‖f x‖ ^ 2 -/ exact_mod_cast this
lemma mul_ei {α} [MeasurableSpace α] {μ : Measure α} {f : α → ℂ} {g : α → ℝ} (h : Integrable f μ) (m : Measurable g := by fun_prop) :
    Integrable (fun x => f x * ei (g x)) μ := h.mul_bdd (c := 1) (ei_meas.comp m).aestronglyMeasurable (by simp)

lemma orb_lb (u : Orb) : LB fun k => (u k : ℂ) := ⟨u.integrable.ofReal, _, fun k => by rw [Complex.norm_real]; /-> ⊢ ‖u k‖ ≤ ?m.27 -/ exact u.norm_le_seminorm ℝ k⟩
def n0 : ℝ := (√Om)⁻¹
lemma n0_sq : (n0 * n0 * Om : ℂ) = 1 := by have := Om_pos; norm_cast; rw [n0]; field_simp; /-> this : 0 < Om  ⊢ Om = √Om ^ 2 -/ rw [sq_sqrt this.le]
def orb (u : Orb) : SchwartzMap Space ℂ := n0 • SchwartzMap.compCLMOfContinuousLinearEquiv ℝ
  (LinearEquiv.smulOfNeZero ℝ Space (2*π*2.6)⁻¹ (by positivity)).toContinuousLinearEquiv (𝓕 (u.postcompCLM Complex.ofRealCLM))
lemma orb_at (u x) : orb u x = n0 * ft (fun k => u k) x := by rw [ft_eq]; /-> ⊢ (orb u) x = ↑n0 * 𝓕 (fun k => ↑(u k)) ((2 * π * 2.6)⁻¹ • x) -/ rfl
attribute [irreducible] orb
lemma orb_gram (u v) : ∫ x, orb u x * conj (orb v x) = gram u v := by
  simp only [orb_at, map_mul, Complex.conj_ofReal, mul_mul_mul_comm _ (ft _ _), mul_comm (ft _ _) (conj _), integral_const_mul, planch (orb_lb _) (orb_lb _)]
  --> ⊢ ↑n0 * ↑n0 * (↑Om * ∫ (x : Space), ↑(v x) * ↑(u x)) = ↑(gram u v)
  rw [← mul_assoc, n0_sq, one_mul, gram_comm]; /-> ⊢ ∫ (x : Space), ↑(v x) * ↑(u x) = ↑(gram v u) -/ norm_cast

def A1 (F : Space → ℂ) (u : Orb) (z : Space) : ℂ := ∫ x, orb u (x-z) * F x
def A2 (F : Space × Space → ℂ) (u v : Orb) (z : Space) : ℂ := ∫ x, orb u (x.1-z) * orb v (x.2-z) * F x
def G1 (F : Space → ℂ) (z : Space) : D1 := fun u v => (conj (A1 F u z) * A1 F v z).re
def G2 (F : Space × Space → ℂ) (z : Space) : D2 := fun a b c d => (conj (A2 F a b z) * A2 F c d z).re

lemma A1_eq {F} (h : Integrable F) (u z) : A1 F u z = n0 * ft (fun k => u k * ft F k) (-z) := by
  have := integral_integral_swap (f := fun x k => F x * u k * ei (-(⟪x-z, k⟫ / 2.6))) (mul_ei (h.mul_prod (orb_lb u).int))
  --> this : ∫ (x : Space), ∫ (y : Space), F x * ↑(u y) * ei (-(⟪x - z, y⟫ / 2.6)) ∂volume ∂volume = ∫ (y : Space), ∫ (x : Space), F x * ↑(u y) * ei (-(⟪x - z, y⟫ / 2.6)) ∂volume ∂volume
  convert congrArg (n0 * · : ℂ → ℂ) this using 1 <;> simp only [A1, orb_at, ft, ← integral_const_mul, ← integral_mul_const] <;> (congr 1; ext a; congr 1; ext b)
  --> a b : Space
  --> ⊢ ↑n0 * (↑(u b) * ei (-(⟪a - z, b⟫ / 2.6))) * F a = ↑n0 * (F a * ↑(u b) * ei (-(⟪a - z, b⟫ / 2.6)))
  · ring
  --> a b : Space
  --> ⊢ ↑n0 * (↑(u a) * (F b * ei (-(⟪a, b⟫ / 2.6))) * ei (-(⟪-z, a⟫ / 2.6))) = ↑n0 * (F b * ↑(u a) * ei (-(⟪b - z, a⟫ / 2.6)))
  · rw [show -(⟪b-z, a⟫ / 2.6) = -(⟪a, b⟫ / 2.6) + -(⟪-z, a⟫ / 2.6) by rw [inner_sub_left, inner_neg_left, real_inner_comm a b]; ring, ei_add]; /-> ⊢ … = ↑n0 * (F b * ↑(u a) * (ei (-(⟪a, b⟫ / 2.6)) * ei (-(⟪-z, a⟫ / 2.6)))) -/ ring

/-- Two integrable functions with the same integral. -/
structure Same {α β} [MeasureSpace α] [MeasureSpace β] (f : α → ℝ) (g : β → ℝ) : Prop where
  l : Integrable f
  r : Integrable g
  eq : ∫ x, f x = ∫ x, g x
lemma Same.add {α β} [MeasureSpace α] [MeasureSpace β] {f f' : α → ℝ} {g g' : β → ℝ} (a : Same f g) (b : Same f' g') :
    Same (fun x => f x + f' x) fun x => g x + g' x := ⟨a.l.add b.l, a.r.add b.r, by rw [integral_add a.l b.l, integral_add a.r b.r, a.eq, b.eq]⟩
lemma Same.mul {α β} [MeasureSpace α] [MeasureSpace β] {f : α → ℝ} {g : β → ℝ} (a : Same f g) (c : ℝ) :
    Same (fun x => c * f x) fun x => c * g x := ⟨a.l.const_mul c, a.r.const_mul c, by simp only [integral_const_mul, a.eq]⟩
lemma same_ft {f g} (a : LB f) (b : LB g) (c : ℝ) :
    Same (fun z => (conj (c * ft f (-z)) * (c * ft g (-z))).re) fun k => c * c * Om * (conj (f k) * g k).re := by
  have i := l2_ip a.ft2 b.ft2; have j := l2_ip a.l2 b.l2
  --> i : Integrable (fun x => (starRingEnd ℂ) (ft f x) * ft g x) volume
  --> j : Integrable (fun x => (starRingEnd ℂ) (f x) * g x) volume
  simp only [map_mul, Complex.conj_ofReal, mul_mul_mul_comm _ (conj _), ← Complex.ofReal_mul, Complex.re_ofReal_mul, mul_assoc (c*c)]
  --> ⊢ Same (fun z => c * c * ((starRingEnd ℂ) (ft f (-z)) * ft g (-z)).re) fun k => c * c * (Om * ((starRingEnd ℂ) (f k) * g k).re)
  refine Same.mul ⟨i.re.comp_neg, j.re.const_mul _, ?_⟩ _
  --> ⊢ ∫ (x : Space), RCLike.re ((starRingEnd ℂ) (ft f (-x)) * ft g (-x)) = ∫ (x : Space), Om * RCLike.re ((starRingEnd ℂ) (f x) * g x)
  rw [← integral_neg_eq_self]; simp only [neg_neg, RCLike.re_to_complex]
  --> ⊢ ∫ (x : Space), ((starRingEnd ℂ) (ft f x) * ft g x).re = ∫ (x : Space), Om * ((starRingEnd ℂ) (f x) * g x).re
  rw [← re_int i, planch a b, Complex.re_ofReal_mul, re_int j, integral_const_mul]

lemma R1.same {w h} (r : R1 w h) {F} (hF : Integrable F) : Same (fun z => w (G1 F z)) fun k => h k * ‖ft F k‖^2 := by
  induction r with
  --> a✝¹ : R1 w✝ h✝;  a✝ : R1 w'✝ h'✝;  a : Same (fun z => w✝ (G1 F z)) fun k => h✝ k * ‖ft F k‖ ^ 2
  --> b : Same (fun z => w'✝ (G1 F z)) fun k => h'✝ k * ‖ft F k‖ ^ 2
  --> ⊢ Same (fun z => (fun g => w✝ g + w'✝ g) (G1 F z)) fun k => (fun k => h✝ k + h'✝ k) k * ‖ft F k‖ ^ 2
  | add _ _ a b => simpa only [add_mul] using a.add b
  --> c : ℝ;  a✝ : R1 w✝ h✝;  a : Same (fun z => w✝ (G1 F z)) fun k => h✝ k * ‖ft F k‖ ^ 2
  --> ⊢ Same (fun z => (fun g => c * w✝ g) (G1 F z)) fun k => (fun k => c * h✝ k) k * ‖ft F k‖ ^ 2
  | mul c _ a => simpa only [mul_assoc] using a.mul c
  | one a b =>
    --> a b : Orb  ⊢ Same (fun z => (fun g => g a b) (G1 F z)) fun k => (fun k => a k * b k) k * ‖ft F k‖ ^ 2
    have l (u) := (orb_lb u).mul (ft_cont hF).aestronglyMeasurable ⟨_, ft_bd F⟩
    --> l : ∀ (u : Orb), LB fun x => ↑(u x) * ft F x
    simp only [G1, A1_eq hF]
    --> ⊢ Same (fun z => ((starRingEnd ℂ) (↑n0 * ft (fun k => ↑(a k) * ft F k) (-z)) * (↑n0 * ft (fun k => ↑(b k) * ft F k) (-z))).re) fun k => a k * b k * ‖ft F k‖ ^ 2
    convert same_ft (l a) (l b) n0 using 2
    --> x✝ : Space
    --> ⊢ a x✝ * b x✝ * ‖ft F x✝‖ ^ 2 = n0 * n0 * Om * ((starRingEnd ℂ) (↑(a x✝) * ft F x✝) * (↑(b x✝) * ft F x✝)).re
    rw [show n0*n0*Om = 1 by exact_mod_cast n0_sq, Complex.sq_norm]; simp [Complex.normSq_apply]; /-> ⊢ a x✝ * b x✝ * ((ft F x✝).re * (ft F x✝).re + (ft F x✝).im * (ft F x✝).im) = a x✝ * (ft F x✝).re * (b x✝ * (ft F x✝).re) + a x✝ * (ft F x✝).im * (b x✝ * (ft F x✝).im) -/ ring

set_option maxHeartbeats 1000000
lemma R1.kin {w h} (r : R1 w h) {μ : ℝ} (H : ∀ k, Om * h k ≤ ‖k‖^2 / 2.6^2 / 2 - μ) {F : Space → ℂ} (hF : Cc F) (sm : ContDiff ℝ 1 F) :
    ∫ z, w (G1 F z) ≤ ∫ x, (∑ d, ‖fderiv ℝ F x (EuclideanSpace.single d 1)‖^2) / 2 - μ * ‖F x‖^2 := by
  have l (v) : LB (fderiv ℝ F · v) := Cc.lb ⟨(sm.continuous_fderiv one_ne_zero).clm_apply continuous_const, hF.s.fderiv_apply ℝ v⟩
  have e (d k) : ‖ft (fderiv ℝ F · (EuclideanSpace.single d 1)) k‖^2 = (k d / 2.6)^2 * ‖ft F k‖^2 := by
    have := integral_bilinear_hasLineDerivAt_right_eq_neg_left_of_integrable (μ := volume) (B := .mul ℝ ℂ) (f := F) (f' := (fderiv ℝ F · (EuclideanSpace.single d 1)))
      (g := fun x => ei (-(⟪k, x⟫ / 2.6))) (g' := fun x => ei (-(⟪k, x⟫ / 2.6)) * ((-(k d / 2.6) : ℝ) * Complex.I)) (v := EuclideanSpace.single d 1)
      (by simp only [ContinuousLinearMap.mul_apply']; exact mul_ei (l _).int) (by simp only [ContinuousLinearMap.mul_apply', ← mul_assoc (F _)]; exact (mul_ei (g := fun x => -(⟪k, x⟫ / 2.6)) hF.lb.int).mul_const _) (by simp only [ContinuousLinearMap.mul_apply']; /-> ⊢ Integrable (fun x => F x * ei (-(⟪k, x⟫ / 2.6))) volume -/ exact mul_ei hF.lb.int)
      (fun x _ => (sm.differentiable one_ne_zero x).hasFDerivAt.hasLineDerivAt _) fun x _ => by
        --> x : Space;  x✝ : x ∈ tsupport F
        --> ⊢ HasLineDerivAt ℝ (fun x => ei (-(⟪k, x⟫ / 2.6))) (ei (-(⟪k, x⟫ / 2.6)) * (↑(-(k.ofLp d / 2.6)) * Complex.I)) x (EuclideanSpace.single d 1)
        simp only [HasLineDerivAt, inner_add_right, inner_smul_right, EuclideanSpace.inner_single_right, one_mul, conj_trivial]
        --> ⊢ HasDerivAt (fun t => ei (-((⟪k, x⟫ + t * k.ofLp d) / 2.6))) … 0
        exact (((((hasDerivAt_id (0:ℝ)).mul_const (k d)).const_add ⟪k, x⟫).div_const 2.6).fun_neg.ofReal_comp.mul_const Complex.I).cexp.congr_deriv (by simp [ei])
    --> this : ∫ (x : Space), ((ContinuousLinearMap.mul ℝ ℂ) (F x)) (ei (-(⟪k, x⟫ / 2.6)) * (↑(-(k.ofLp d / 2.6)) * Complex.I)) = -∫ (x : Space), ((ContinuousLinearMap.mul ℝ ℂ) ((fderiv ℝ F x) (EuclideanSpace.single d 1))) (ei (-(⟪k, x⟫ / 2.6)))
    simp only [ContinuousLinearMap.mul_apply', ← mul_assoc (F _), integral_mul_const] at this
    --> this : (∫ (a : Space), F a * ei (-(⟪k, a⟫ / 2.6))) * (↑(-(k.ofLp d / 2.6)) * Complex.I) = -∫ (x : Space), (fderiv ℝ F x) (EuclideanSpace.single d 1) * ei (-(⟪k, x⟫ / 2.6))
    rw [← norm_neg, ft, ← this, ← ft, norm_mul, norm_mul, Complex.norm_real, Complex.norm_I, mul_one, mul_pow, norm_eq_abs, sq_abs]; /-> ⊢ ‖ft F k‖ ^ 2 * (-(k.ofLp d / 2.6)) ^ 2 = (k.ofLp d / 2.6) ^ 2 * ‖ft F k‖ ^ 2 -/ ring
  have s {f} (a : LB f) : Same (fun x => ‖f x‖^2) fun k => ‖ft f k‖^2 / Om := ⟨a.l2.integrable_norm_pow two_ne_zero,
    (a.ft2.integrable_norm_pow two_ne_zero).div_const _, by rw [integral_div, planch2 a, mul_div_cancel_left₀ _ Om_pos.ne']⟩
  have t := ((((s (l (EuclideanSpace.single 0 1))).add (s (l (EuclideanSpace.single 1 1)))).add (s (l (EuclideanSpace.single 2 1)))).mul (1/2)).add ((s hF.lb).mul (-μ))
  have u := r.same hF.lb.int
  --> u : Same (fun z => w (G1 F z)) fun k => h k * ‖ft F k‖ ^ 2
  refine u.eq.trans_le ((integral_mono u.r t.r fun k => ?_).trans_eq (t.eq.symm.trans ?_))
  --> k : Space
  --> ⊢ h k * ‖ft F k‖ ^ 2 ≤ 1 / 2 * (‖ft (fun x => (fderiv ℝ F x) (EuclideanSpace.single 0 1)) k‖ ^ 2 / Om + ‖ft (fun x => (fderiv ℝ F x) (EuclideanSpace.single 1 1)) k‖ ^ 2 / Om + ‖ft (fun x => (fderiv ℝ F x) (EuclideanSpace.single 2 1)) k‖ ^ 2 / Om) + -μ * (‖ft F k‖ ^ 2 / Om)
  · simp only [e]; grw [(le_div_iff₀' Om_pos).2 (H k), norm3]; apply le_of_eq; /-> ⊢ ((k.ofLp 0 ^ 2 + k.ofLp 1 ^ 2 + k.ofLp 2 ^ 2) / 2.6 ^ 2 / 2 - μ) / Om * ‖ft F k‖ ^ 2 = 1 / 2 * ((k.ofLp 0 / 2.6) ^ 2 * ‖ft F k‖ ^ 2 / Om + (k.ofLp 1 / 2.6) ^ 2 * ‖ft F k‖ ^ 2 / Om + (k.ofLp 2 / 2.6) ^ 2 * ‖ft F k‖ ^ 2 / Om) + -μ * (‖ft F k‖ ^ 2 / Om) -/ ring
  --> ⊢ ∫ (x : Space), 1 / 2 * (‖(fderiv ℝ F x) (EuclideanSpace.single 0 1)‖ ^ 2 + ‖(fderiv ℝ F x) (EuclideanSpace.single 1 1)‖ ^ 2 + ‖(fderiv ℝ F x) (EuclideanSpace.single 2 1)‖ ^ 2) + -μ * ‖F x‖ ^ 2 = …
  · congr 1; ext x; rw [Fin.sum_univ_three]; /-> x : Space  ⊢ … = (‖(fderiv ℝ F x) (EuclideanSpace.single 0 1)‖ ^ 2 + ‖(fderiv ℝ F x) (EuclideanSpace.single 1 1)‖ ^ 2 + ‖(fderiv ℝ F x) (EuclideanSpace.single 2 1)‖ ^ 2) / 2 - μ * ‖F x‖ ^ 2 -/ ring

lemma cc_wt {m : Space → ℝ} (hm : Integrable m) {F : Space → ℂ} (hF : Cc F) : Integrable fun x => m x * ‖F x‖^2 := by
  obtain ⟨C, h⟩ := hF.lb.bd
  --> C : ℝ;  h : ∀ (x : Space), ‖F x‖ ≤ C
  exact hm.mul_bdd (c := C^2) (hF.c.norm.pow 2).aestronglyMeasurable (.of_forall fun x => by grw [norm_pow, norm_norm, h])

lemma R1.tail {w h} (r : R1 w h) : ∃ m : Space → ℝ, Integrable m ∧ ∀ F, Cc F → ∀ z, |w (G1 F z)| ≤ ∫ x, m (x-z) * ‖F x‖^2 := by
  induction r with
  | add _ _ a b =>
    --> a✝¹ : R1 w✝ h✝;  a✝ : R1 w'✝ h'✝
    --> a : ∃ m, Integrable m volume ∧ ∀ (F : Space → ℂ), Cc F → ∀ (z : Space), |w✝ (G1 F z)| ≤ ∫ (x : Space), m (x - z) * ‖F x‖ ^ 2
    --> b : ∃ m, Integrable m volume ∧ ∀ (F : Space → ℂ), Cc F → ∀ (z : Space), |w'✝ (G1 F z)| ≤ ∫ (x : Space), m (x - z) * ‖F x‖ ^ 2
    --> ⊢ ∃ m, Integrable m volume ∧ ∀ (F : Space → ℂ), Cc F → ∀ (z : Space), |(fun g => w✝ g + w'✝ g) (G1 F z)| ≤ …
    obtain ⟨m, i, a⟩ := a; obtain ⟨n, j, b⟩ := b
    --> m : Space → ℝ;  i : Integrable m volume
    --> a : ∀ (F : Space → ℂ), Cc F → ∀ (z : Space), |w✝ (G1 F z)| ≤ ∫ (x : Space), m (x - z) * ‖F x‖ ^ 2
    --> n : Space → ℝ;  j : Integrable n volume
    --> b : ∀ (F : Space → ℂ), Cc F → ∀ (z : Space), |w'✝ (G1 F z)| ≤ ∫ (x : Space), n (x - z) * ‖F x‖ ^ 2
    refine ⟨_, i.add j, fun F hF z => ?_⟩
    --> F : Space → ℂ;  hF : Cc F;  z : Space
    --> ⊢ |(fun g => w✝ g + w'✝ g) (G1 F z)| ≤ ∫ (x : Space), (m + n) (x - z) * ‖F x‖ ^ 2
    simp only [Pi.add_apply, add_mul]
    --> ⊢ |w✝ (G1 F z) + w'✝ (G1 F z)| ≤ ∫ (x : Space), m (x - z) * ‖F x‖ ^ 2 + n (x - z) * ‖F x‖ ^ 2
    grw [abs_add_le, a F hF, b F hF, integral_add (cc_wt (i.comp_sub_right z) hF) (cc_wt (j.comp_sub_right z) hF)]
  | mul c _ a =>
    --> c : ℝ;  a✝ : R1 w✝ h✝
    --> a : ∃ m, Integrable m volume ∧ ∀ (F : Space → ℂ), Cc F → ∀ (z : Space), |w✝ (G1 F z)| ≤ ∫ (x : Space), m (x - z) * ‖F x‖ ^ 2
    --> ⊢ ∃ m, Integrable m volume ∧ ∀ (F : Space → ℂ), Cc F → ∀ (z : Space), |(fun g => c * w✝ g) (G1 F z)| ≤ …
    obtain ⟨m, i, a⟩ := a
    --> m : Space → ℝ;  i : Integrable m volume
    --> a : ∀ (F : Space → ℂ), Cc F → ∀ (z : Space), |w✝ (G1 F z)| ≤ ∫ (x : Space), m (x - z) * ‖F x‖ ^ 2
    refine ⟨_, i.const_mul |c|, fun F hF z => ?_⟩
    --> F : Space → ℂ;  hF : Cc F;  z : Space
    --> ⊢ |(fun g => c * w✝ g) (G1 F z)| ≤ ∫ (x : Space), |c| * m (x - z) * ‖F x‖ ^ 2
    simp only [mul_assoc, integral_const_mul, abs_mul]; /-> ⊢ |c| * |w✝ (G1 F z)| ≤ |c| * ∫ (a : Space), m (a - z) * ‖F a‖ ^ 2 -/ grw [a F hF]
  | one a b =>
    --> a b : Orb
    --> ⊢ ∃ m, Integrable m volume ∧ ∀ (F : Space → ℂ), Cc F → ∀ (z : Space), |(fun g => g a b) (G1 F z)| ≤ …
    have i (u) : Integrable fun x => ‖orb u x‖ := (orb u).integrable.norm
    refine ⟨_, ((i a).const_mul ((∫ x, ‖orb a x‖) + 1)).add ((i b).const_mul ((∫ x, ‖orb b x‖) + 1)), fun F hF z => ?_⟩
    --> F : Space → ℂ;  hF : Cc F;  z : Space
    --> ⊢ |(fun g => g a b) (G1 F z)| ≤ ∫ (x : Space), ((fun x => ((∫ (x : Space), ‖(orb a) x‖) + 1) * ‖(orb a) x‖) + fun x => ((∫ (x : Space), ‖(orb b) x‖) + 1) * ‖(orb b) x‖) (x - z) * ‖F x‖ ^ 2
    have j (u) := cc_wt ((i u).comp_sub_right z) hF
    --> j : ∀ (u : Orb), Integrable (fun x => ‖(orb u) (x - z)‖ * ‖F x‖ ^ 2) volume
    have k (u) : ‖A1 F u z‖^2 ≤ ((∫ x, ‖orb u x‖) + 1) * ∫ x, ‖orb u (x-z)‖ * ‖F x‖^2 := by
      have p : 0 < (∫ x, ‖orb u x‖) + 1 := by positivity
      obtain ⟨t, t0, e⟩ : ∃ t, 0 ≤ t ∧ ‖A1 F u z‖ = t * ((∫ x, ‖orb u x‖) + 1) := ⟨_, div_nonneg (norm_nonneg _) p.le, (div_mul_cancel₀ _ p.ne').symm⟩
      have := norm_integral_le_of_norm_le (f := fun x => (2*t) • (orb u (x-z) * F x)) ((j u).add (((i u).comp_sub_right z).const_mul (t^2))) (.of_forall fun x => by
        --> x : Space
        --> ⊢ ‖(2 * t) • ((orb u) (x - z) * F x)‖ ≤ ((fun x => ‖(orb u) (x - z)‖ * ‖F x‖ ^ 2) + fun x => t ^ 2 * ‖(orb u) (x - z)‖) x
        rw [norm_smul_of_nonneg (by positivity), norm_mul, Pi.add_apply]; /-> ⊢ 2 * t * (‖(orb u) (x - z)‖ * ‖F x‖) ≤ ‖(orb u) (x - z)‖ * ‖F x‖ ^ 2 + t ^ 2 * ‖(orb u) (x - z)‖ -/ linarith [mul_nonneg (norm_nonneg (orb u (x-z))) (sq_nonneg (t-‖F x‖))])
      --> this : ‖∫ (x : Space), (2 * t) • ((orb u) (x - z) * F x)‖ ≤ ∫ (x : Space), ((fun x => ‖(orb u) (x - z)‖ * ‖F x‖ ^ 2) + fun x => t ^ 2 * ‖(orb u) (x - z)‖) x
      rw [integral_smul, norm_smul_of_nonneg (by positivity), ← A1, integral_add' (j u) (((i u).comp_sub_right z).const_mul _), integral_const_mul,
        integral_sub_right_eq_self (fun x => ‖orb u x‖), e] at this
      --> this : 2 * t * (t * ((∫ (x : Space), ‖(orb u) x‖) + 1)) ≤ (∫ (a : Space), ‖(orb u) (a - z)‖ * ‖F a‖ ^ 2) + t ^ 2 * ∫ (x : Space), ‖(orb u) x‖ ∂volume
      rw [e]; /-> ⊢ (t * ((∫ (x : Space), ‖(orb u) x‖) + 1)) ^ 2 ≤ … -/ linear_combination ((∫ x, ‖orb u x‖) + 1) * (this + sq_nonneg t)
    simp only [Pi.add_apply, add_mul _ _ (‖F _‖^2), mul_assoc]
    --> ⊢ |G1 F z a b| ≤ ∫ (x : Space), ((∫ (x : Space), ‖(orb a) x‖) + 1) * (‖(orb a) (x - z)‖ * ‖F x‖ ^ 2) + ((∫ (x : Space), ‖(orb b) x‖) + 1) * (‖(orb b) (x - z)‖ * ‖F x‖ ^ 2)
    grw [integral_add ((j a).const_mul _) ((j b).const_mul _), integral_const_mul, integral_const_mul, ← k, ← k, G1, Complex.abs_re_le_norm, norm_mul, RCLike.norm_conj]
    --> ⊢ ‖A1 F a z‖ * ‖A1 F b z‖ ≤ ‖A1 F a z‖ ^ 2 + ‖A1 F b z‖ ^ 2
    nlinarith [sq_nonneg (‖A1 F a z‖ - ‖A1 F b z‖), norm_nonneg (A1 F a z), norm_nonneg (A1 F b z)]

def com : Space × Space ≃ₜ Space × Space := ⟨⟨fun p => ((1/2:ℝ) • p.1 + p.2, (1/2:ℝ) • p.1 - p.2), fun p => (p.1 + p.2, (1/2:ℝ) • (p.1 - p.2)),
  fun p => by apply Prod.ext <;> dsimp only <;> module, fun p => by apply Prod.ext <;> dsimp only <;> module⟩, by dsimp only; fun_prop, by dsimp only; /-> ⊢ Continuous fun p => (p.1 + p.2, (1 / 2) • (p.1 - p.2)) -/ fun_prop⟩
lemma com_at (p) : com p = ((1/2:ℝ) • p.1 + p.2, (1/2:ℝ) • p.1 - p.2) := rfl
lemma com_mp : MeasurePreserving com := by
  have a := (MeasurePreserving.id (volume : Measure Space)).skew_product (g := fun x (y : Space) => (1/2:ℝ) • x + y) (by fun_prop) (.of_forall fun x => map_add_left_eq_self volume _)
  --> a : MeasurePreserving (fun p => (id p.1, (1 / 2) • p.1 + p.2)) (volume.prod volume) (volume.prod volume)
  have c := ((measurePreserving_prod_sub volume volume).comp Measure.measurePreserving_swap).comp a
  --> c : MeasurePreserving (((fun z => (z.1, z.2 - z.1)) ∘ Prod.swap) ∘ fun p => (id p.1, (1 / 2) • p.1 + p.2)) (volume.prod volume) (volume.prod volume)
  rw [Measure.volume_eq_prod]; convert c using 1
  --> ⊢ ⇑com = ((fun z => (z.1, z.2 - z.1)) ∘ Prod.swap) ∘ fun p => (id p.1, (1 / 2) • p.1 + p.2)
  funext p; refine Prod.ext rfl ?_; simp only [com_at, Function.comp, Prod.swap, id]; /-> p : Space × Space  ⊢ (1 / 2) • p.1 - p.2 = p.1 - ((1 / 2) • p.1 + p.2) -/ module

def ft2 (F : Space × Space → ℂ) (k : Space × Space) : ℂ := ∫ x, F x * ei (-(⟪k.1, x.1⟫ / 2.6) + -(⟪k.2, x.2⟫ / 2.6))
def B2 (F : Space × Space → ℂ) (u v : Orb) (k : Space × Space) : ℂ := u k.1 * v k.2 * ft2 F k
lemma B2_lb {F} (h : Integrable F) (u v) : Integrable (fun p => B2 F u v (com p)) ∧ (∀ P, Integrable fun p => B2 F u v (com (P, p))) ∧
    LB fun P => ∫ p, B2 F u v (com (P, p)) := by
  have c : Continuous (ft2 F) := continuous_of_dominated (bound := (‖F ·‖)) (fun k => (mul_ei h).1) (by simp) h.norm (.of_forall fun _ => by fun_prop)
  have b (k) : ‖ft2 F k‖ ≤ ∫ x, ‖F x‖ := (norm_integral_le_integral_norm _).trans (by simp)
  have i : Integrable fun p => B2 F u v (com p) :=
    com_mp.integrable_comp_of_integrable (g := B2 F u v) (((orb_lb u).int.mul_prod (orb_lb v).int).mul_bdd c.aestronglyMeasurable (.of_forall b))
  obtain ⟨C, hC⟩ := (orb_lb v).bd
  --> C : ℝ;  hC : ∀ (x : Space), ‖↑(v x)‖ ≤ C
  have j := ((orb_lb u).int.norm.mul_const C).mul_const (∫ x, ‖F x‖)
  --> j : Integrable (fun x => ‖↑(u x)‖ * C * ∫ (x : Space × Space), ‖F x‖) volume
  have d (P p) : ‖B2 F u v (com (P, p))‖ ≤ ‖(u ((1/2:ℝ) • P + p) : ℂ)‖ * C * ∫ x, ‖F x‖ := norm_mul_le_of_le (norm_mul_le_of_le le_rfl (hC _)) (b _)
  exact ⟨i, fun P => (j.comp_add_left _).mono' (Continuous.aestronglyMeasurable (by unfold B2; fun_prop)) (.of_forall (d P)), i.integral_prod_left, _,
    fun P => (norm_integral_le_of_norm_le (j.comp_add_left _) (.of_forall (d P))).trans (integral_add_left_eq_self (fun p => ‖(u p : ℂ)‖ * C * ∫ x, ‖F x‖) _).le⟩

lemma A2_eq {F} (h : Integrable F) (u v z) : A2 F u v z = (n0*n0 : ℝ) * ft (fun P => ∫ p, B2 F u v (com (P, p))) (-z) := by
  have := integral_integral_swap (ν := volume) (f := fun x k : Space × Space => F x * (u k.1 * v k.2) * ei (-(⟪x.1-z, k.1⟫ / 2.6) + -(⟪x.2-z, k.2⟫ / 2.6)))
    (mul_ei (h.mul_prod ((orb_lb u).int.mul_prod (orb_lb v).int)))
  --> this : ∫ (x : Space × Space), ∫ (y : Space × Space), F x * (↑(u y.1) * ↑(v y.2)) * ei (-(⟪x.1 - z, y.1⟫ / 2.6) + -(⟪x.2 - z, y.2⟫ / 2.6)) ∂volume = ∫ (y : Space × Space), ∫ (x : Space × Space), F x * (↑(u y.1) * ↑(v y.2)) * ei (-(⟪x.1 - z, y.1⟫ / 2.6) + -(⟪x.2 - z, y.2⟫ / 2.6)) ∂volume
  refine .trans ?_ (congrArg _ (this.trans ?_))
  --> ⊢ A2 F u v z = ↑(n0 * n0) * ∫ (x : Space × Space), ∫ (y : Space × Space), F x * (↑(u y.1) * ↑(v y.2)) * ei (-(⟪x.1 - z, y.1⟫ / 2.6) + -(⟪x.2 - z, y.2⟫ / 2.6)) ∂volume
  · rw [A2, ← integral_const_mul]; congr 1; ext x
    --> x : Space × Space  ⊢ (orb u) (x.1 - z) * (orb v) (x.2 - z) * F x = ↑(n0 * n0) * …
    rw [orb_at, orb_at, mul_mul_mul_comm, ft, ft, ← integral_prod_mul]
    --> ⊢ (↑n0 * ↑n0 * ∫ (z_1 : Space × Space), ↑(u z_1.1) * ei (-(⟪x.1 - z, z_1.1⟫ / 2.6)) * (↑(v z_1.2) * ei (-(⟪x.2 - z, z_1.2⟫ / 2.6))) ∂volume.prod volume) * F x = …
    simp only [← integral_const_mul, ← integral_mul_const, ei_add, Complex.ofReal_mul]
    --> ⊢ ∫ (a : Space × Space), ↑n0 * ↑n0 * (↑(u a.1) * ei (-(⟪x.1 - z, a.1⟫ / 2.6)) * (↑(v a.2) * ei (-(⟪x.2 - z, a.2⟫ / 2.6)))) * F x ∂volume.prod volume = ∫ (a : Space × Space), ↑n0 * ↑n0 * (F x * (↑(u a.1) * ↑(v a.2)) * (ei (-(⟪x.1 - z, a.1⟫ / 2.6)) * ei (-(⟪x.2 - z, a.2⟫ / 2.6))))
    exact integral_congr_ae (.of_forall fun k => by ring)
  --> ⊢ ∫ (y : Space × Space), ∫ (x : Space × Space), F x * (↑(u y.1) * ↑(v y.2)) * ei (-(⟪x.1 - z, y.1⟫ / 2.6) + -(⟪x.2 - z, y.2⟫ / 2.6)) ∂volume = …
  · simp only [ft, ← integral_mul_const]
    --> ⊢ … = ∫ (x : Space) (a : Space), B2 F u v (com (x, a)) * ei (-(⟪-z, x⟫ / 2.6))
    rw [← com_mp.integral_comp com.measurableEmbedding]
    --> ⊢ ∫ (x : Space × Space), ∫ (x_1 : Space × Space), F x_1 * (↑(u (com x).1) * ↑(v (com x).2)) * ei (-(⟪x_1.1 - z, (com x).1⟫ / 2.6) + -(⟪x_1.2 - z, (com x).2⟫ / 2.6)) ∂volume ∂volume = …
    have i := integral_prod _ (mul_ei (g := fun p : Space × Space => -(⟪-z, p.1⟫ / 2.6)) (B2_lb h u v).1)
    --> i : ∫ (z_1 : Space × Space), B2 F u v (com z_1) * ei (-(⟪-z, z_1.1⟫ / 2.6)) ∂volume.prod volume = ∫ (x : Space), ∫ (y : Space), B2 F u v (com (x, y)) * ei (-(⟪-z, (x, y).1⟫ / 2.6)) ∂volume ∂volume
    dsimp only at i; rw [← i]
    --> i : … = ∫ (x : Space), ∫ (y : Space), B2 F u v (com (x, y)) * ei (-(⟪-z, x⟫ / 2.6)) ∂volume ∂volume
    --> ⊢ … = ∫ (z_1 : Space × Space), B2 F u v (com z_1) * ei (-(⟪-z, z_1.1⟫ / 2.6)) ∂volume.prod volume
    refine integral_congr_ae (.of_forall fun p => ?_)
    --> p : Space × Space  ⊢ (fun x => …) p = (fun z_1 => …) p
    simp only [B2, ft2, ← integral_const_mul, ← integral_mul_const]; congr 1; ext x
    --> x : Space × Space
    --> ⊢ F x * (↑(u (com p).1) * ↑(v (com p).2)) * ei (-(⟪x.1 - z, (com p).1⟫ / 2.6) + -(⟪x.2 - z, (com p).2⟫ / 2.6)) = ↑(u (com p).1) * ↑(v (com p).2) * (F x * ei (-(⟪(com p).1, x.1⟫ / 2.6) + -(⟪(com p).2, x.2⟫ / 2.6))) * ei (-(⟪-z, p.1⟫ / 2.6))
    rw [mul_comm (F x)]; simp only [mul_assoc, ← ei_add]; congr 4
    --> ⊢ -(⟪x.1 - z, (com p).1⟫ / 2.6) + -(⟪x.2 - z, (com p).2⟫ / 2.6) = -(⟪(com p).1, x.1⟫ / 2.6) + -(⟪(com p).2, x.2⟫ / 2.6) + -(⟪-z, p.1⟫ / 2.6)
    simp only [com_at, inner3, PiLp.add_apply, PiLp.sub_apply, PiLp.neg_apply, PiLp.smul_apply, smul_eq_mul]; ring

def qf (W : K2) (K : Space) (f : Space → ℂ) (p : Space × Space) : ℝ := W (K+p.1) (K-p.1) (K+p.2) (K-p.2) * (conj (f p.1) * f p.2).re
lemma R2.same {w W} (r : R2 w W) {F} (hF : Integrable F) : (∀ P, Integrable (qf W ((1/2:ℝ) • P) fun p => ft2 F (com (P, p)))) ∧
    Same (fun z => w (G2 F z)) fun P => (∫ p, qf W ((1/2:ℝ) • P) (fun p => ft2 F (com (P, p))) p) / Om := by
  unfold qf
  induction r with
  --> a✝¹ : R2 w✝ h✝;  a✝ : R2 w'✝ h'✝  ⊢ (long)
  | add _ _ a b => simp only [add_mul, integral_add (a.1 _) (b.1 _), add_div]; exact ⟨fun P => (a.1 P).add (b.1 P), a.2.add b.2⟩
  --> c : ℝ;  a✝ : R2 w✝ h✝  ⊢ (long)
  | mul c _ a => simp only [mul_assoc, integral_const_mul, mul_div_assoc]; exact ⟨fun P => (a.1 P).const_mul c, a.2.mul c⟩
  | one a b c d =>
    --> a b c d : Orb  ⊢ (long)
    have i (P) : Integrable (fun p : Space × Space => conj (B2 F a b (com (P, p.1))) * B2 F c d (com (P, p.2))) (volume.prod volume) :=
      (Complex.conjCLE.toContinuousLinearMap.integrable_comp ((B2_lb hF a b).2.1 P)).mul_prod ((B2_lb hF c d).2.1 P)
    refine ⟨fun P => (i P).re.congr (.of_forall fun p => by simp [B2, com_at]; ring), ?_⟩
    --> ⊢ Same (fun z => (fun g => g a b c d) (G2 F z)) fun P => (∫ (p : Space × Space), (fun p q r s => a p * b q * c r * d s) ((1 / 2) • P + p.1) ((1 / 2) • P - p.1) ((1 / 2) • P + p.2) ((1 / 2) • P - p.2) * ((starRingEnd ℂ) ((fun p => ft2 F (com (P, p))) p.1) * (fun p => ft2 F (com (P, p))) p.2).re) / Om
    simp only [G2, A2_eq hF]
    --> ⊢ Same (fun z => ((starRingEnd ℂ) (↑(n0 * n0) * ft (fun P => ∫ (p : Space), B2 F a b (com (P, p))) (-z)) * (↑(n0 * n0) * ft (fun P => ∫ (p : Space), B2 F c d (com (P, p))) (-z))).re) fun P => (∫ (p : Space × Space), a ((1 / 2) • P + p.1) * b ((1 / 2) • P - p.1) * c ((1 / 2) • P + p.2) * d ((1 / 2) • P - p.2) * ((starRingEnd ℂ) (ft2 F (com (P, p.1))) * ft2 F (com (P, p.2))).re) / Om
    convert same_ft (B2_lb hF a b).2.2 (B2_lb hF c d).2.2 (n0*n0) using 2 with P
    --> P : Space
    --> ⊢ … = n0 * n0 * (n0 * n0) * Om * ((starRingEnd ℂ) (∫ (p : Space), B2 F a b (com (P, p))) * ∫ (p : Space), B2 F c d (com (P, p))).re
    have e : n0*n0*Om = 1 := by exact_mod_cast n0_sq
    rw [mul_assoc (n0*n0), e, eq_inv_of_mul_eq_one_left e, mul_one, inv_mul_eq_div, ← integral_conj, ← integral_prod_mul, re_int (i P)]
    --> ⊢ … = (∫ (x : Space × Space), ((starRingEnd ℂ) (B2 F a b (com (P, x.1))) * B2 F c d (com (P, x.2))).re ∂volume.prod volume) / Om
    exact congrArg (· / _) (integral_congr_ae (.of_forall fun p => by simp [B2, com_at]; /-> p : Space × Space  ⊢ (long) -/ ring))

def TwoB (W : K2) (V : Space → ℝ) : Prop := ∀ K f, Cc f → ∫ p, qf W K (ft f) p ≤ ∫ r, V r * ‖f r‖^2

lemma R2.pot {w W V} (r : R2 w W) (H : TwoB W V) (hV : Integrable V) {F} (hF : Cc F) :
    ∫ z, w (G2 F z) ≤ ∫ y, ∫ x, V (x-y) * ‖F (x, y)‖^2 := by
  have c := hF.comp (fun p : Space × Space => (p.1+p.2, p.2)) (fun p => (p.1-p.2, p.2))
  --> c : Cc fun x => F (x.1 + x.2, x.2)
  have c1 (r) : Cc fun y => F (r+y, y) := hF.comp (fun y => (r+y, y)) Prod.snd
  have hc := hF.c
  --> hc : Continuous F
  have k := c.s.image continuous_snd
  --> k : IsCompact (Prod.snd '' tsupport fun x => F (x.1 + x.2, x.2))
  have z (r y) (h : y ∉ Prod.snd '' tsupport fun p : Space × Space => F (p.1+p.2, p.2)) : F (r+y, y) = 0 := by
    contrapose! h; /-> h : F (r + y, y) ≠ 0  ⊢ y ∈ Prod.snd '' tsupport fun p => F (p.1 + p.2, p.2) -/ exact ⟨(r, y), subset_closure h, rfl⟩
  have c2 : Continuous fun p : Space × Space => ft (fun y => F (p.1+y, y)) p.2 :=
    continuousOn_univ.1 (continuousOn_integral_of_compact_support k (Continuous.continuousOn (by fun_prop)) fun p y _ h => by simp [z _ _ h])
  have i : Integrable (fun p : Space × Space => V p.1 * ‖F (p.1+p.2, p.2)‖^2) (volume.prod volume) := by
    obtain ⟨C, h⟩ := hF.lb.bd
    --> C : ℝ;  h : ∀ (x : Space × Space), ‖F x‖ ≤ C
    refine (hV.mul_prod ((integrableOn_const (C := C^2) (μ := volume) k.measure_ne_top).integrable_indicator k.measurableSet)).mono
      (hV.1.comp_fst.mul (Continuous.aestronglyMeasurable (by fun_prop))) (.of_forall fun p => ?_)
    --> p : Space × Space
    --> ⊢ ‖V p.1 * ‖F (p.1 + p.2, p.2)‖ ^ 2‖ ≤ ‖V p.1 * (Prod.snd '' tsupport fun x => F (x.1 + x.2, x.2)).indicator (fun x => C ^ 2) p.2‖
    unfold Set.indicator; split_ifs with e
    --> e : p.2 ∈ Prod.snd '' tsupport fun x => F (x.1 + x.2, x.2)
    --> ⊢ ‖V p.1 * ‖F (p.1 + p.2, p.2)‖ ^ 2‖ ≤ ‖V p.1 * (fun x => C ^ 2) p.2‖
    · simp only [norm_mul, norm_of_nonneg (sq_nonneg _)]; /-> ⊢ ‖V p.1‖ * ‖F (p.1 + p.2, p.2)‖ ^ 2 ≤ ‖V p.1‖ * C ^ 2 -/ grw [h]
    --> e : p.2 ∉ Prod.snd '' tsupport fun x => F (x.1 + x.2, x.2)
    --> ⊢ ‖V p.1 * ‖F (p.1 + p.2, p.2)‖ ^ 2‖ ≤ ‖V p.1 * 0‖
    · simp [z _ _ e]
  have j : Integrable (fun p : Space × Space => V p.1 * ‖ft (fun y => F (p.1+y, y)) p.2‖^2) (volume.prod volume) := by
    rw [integrable_prod_iff (by exact hV.1.comp_fst.mul (c2.norm.pow 2).aestronglyMeasurable)]
    --> ⊢ (∀ᵐ (x : Space), Integrable (fun y => V (x, y).1 * ‖ft (fun y_1 => F ((x, y).1 + y_1, y_1)) (x, y).2‖ ^ 2) volume) ∧ Integrable (fun x => ∫ (y : Space), ‖V (x, y).1 * ‖ft (fun y_1 => F ((x, y).1 + y_1, y_1)) (x, y).2‖ ^ 2‖) volume
    refine ⟨.of_forall fun r => ((c1 r).lb.ft2.integrable_norm_pow two_ne_zero).const_mul (V r), ?_⟩
    --> ⊢ Integrable (fun x => ∫ (y : Space), ‖V (x, y).1 * ‖ft (fun y_1 => F ((x, y).1 + y_1, y_1)) (x, y).2‖ ^ 2‖) volume
    simpa [integral_const_mul, planch2 (c1 _).lb, mul_left_comm Om] using i.integral_norm_prod_left.const_mul Om
  obtain ⟨-, s⟩ := r.same hF.lb.int
  --> s : Same (fun z => w (G2 F z)) fun P => (∫ (p : Space × Space), qf W ((1 / 2) • P) (fun p => ft2 F (com (P, p))) p) / Om
  refine s.eq.trans_le ((integral_mono s.r (j.integral_prod_right.div_const Om) fun P => div_le_div_of_nonneg_right ?_ Om_pos.le).trans_eq ?_)
  --> P : Space
  --> ⊢ ∫ (p : Space × Space), qf W ((1 / 2) • P) (fun p => ft2 F (com (P, p))) p ≤ ∫ (x : Space), V (x, P).1 * ‖ft (fun y => F ((x, P).1 + y, y)) (x, P).2‖ ^ 2
  · have := H ((1/2:ℝ) • P) (fun r => ft (fun y => F (r+y, y)) P * ei (-(⟪P, r⟫ / 2.6 / 2))) ⟨(c2.comp (.prodMk_left P)).mul (by fun_prop),
      .intro (c.s.image continuous_fst) fun r h => by
        --> r : Space;  h : r ∉ Prod.fst '' tsupport fun x => F (x.1 + x.2, x.2)
        --> ⊢ ft (fun y => F (r + y, y)) P * ei (-(⟪P, r⟫ / 2.6 / 2)) = 0
        have z (y) : F (r+y, y) = 0 := by contrapose! h; /-> h : F (r + y, y) ≠ 0  ⊢ r ∈ Prod.fst '' tsupport fun x => F (x.1 + x.2, x.2) -/ exact ⟨(r, y), subset_closure h, rfl⟩
        simp [z, ft]⟩
    --> this : ∫ (p : Space × Space), qf W ((1 / 2) • P) (ft fun r => ft (fun y => F (r + y, y)) P * ei (-(⟪P, r⟫ / 2.6 / 2))) p ≤ ∫ (r : Space), V r * ‖ft (fun y => F (r + y, y)) P * ei (-(⟪P, r⟫ / 2.6 / 2))‖ ^ 2
    simp only [norm_mul, norm_ei, mul_one] at this
    --> this : … ≤ ∫ (r : Space), V r * ‖ft (fun y => F (r + y, y)) P‖ ^ 2
    refine le_of_eq_of_le (congrArg (fun f => ∫ p, qf W _ f p) (funext fun p => ?_)) this
    --> p : Space
    --> ⊢ ft2 F (com (P, p)) = ft (fun r => ft (fun y => F (r + y, y)) P * ei (-(⟪P, r⟫ / 2.6 / 2))) p
    rw [ft2, Measure.volume_eq_prod, integral_prod_symm _ (mul_ei hF.lb.int)]
    --> ⊢ ∫ (y : Space) (x : Space), F (x, y) * ei (-(⟪(com (P, p)).1, (x, y).1⟫ / 2.6) + -(⟪(com (P, p)).2, (x, y).2⟫ / 2.6)) = …
    simp only [ft, ← integral_mul_const]
    --> ⊢ ∫ (y : Space) (x : Space), F (x, y) * ei (-(⟪(com (P, p)).1, x⟫ / 2.6) + -(⟪(com (P, p)).2, y⟫ / 2.6)) = ∫ (x : Space) (a : Space), F (x + a, a) * ei (-(⟪P, a⟫ / 2.6)) * ei (-(⟪P, x⟫ / 2.6 / 2)) * ei (-(⟪p, x⟫ / 2.6))
    rw [integral_integral_swap (f := fun r y => F (r+y, y) * ei (-(⟪P, y⟫ / 2.6)) * ei (-(⟪P, r⟫ / 2.6 / 2)) * ei (-(⟪p, r⟫ / 2.6))) (by unfold Function.uncurry; /-> ⊢ Integrable (fun a => (fun r y => F (r + y, y) * ei (-(⟪P, y⟫ / 2.6)) * ei (-(⟪P, r⟫ / 2.6 / 2)) * ei (-(⟪p, r⟫ / 2.6))) a.1 a.2) (volume.prod volume) -/ exact mul_ei (mul_ei (mul_ei c.lb.int)))]
    --> ⊢ … = ∫ (y : Space), ∫ (x : Space), F (x + y, y) * ei (-(⟪P, y⟫ / 2.6)) * ei (-(⟪P, x⟫ / 2.6 / 2)) * ei (-(⟪p, x⟫ / 2.6)) ∂volume ∂volume
    congr 1; ext y; rw [← integral_add_right_eq_self _ y]; congr 1; ext r
    --> y r : Space
    --> ⊢ F (r + y, y) * ei (-(⟪(com (P, p)).1, r + y⟫ / 2.6) + -(⟪(com (P, p)).2, y⟫ / 2.6)) = F (r + y, y) * ei (-(⟪P, y⟫ / 2.6)) * ei (-(⟪P, r⟫ / 2.6 / 2)) * ei (-(⟪p, r⟫ / 2.6))
    simp only [mul_assoc, ← ei_add]; congr 2
    --> ⊢ -(⟪(com (P, p)).1, r + y⟫ / 2.6) + -(⟪(com (P, p)).2, y⟫ / 2.6) = -(⟪P, y⟫ / 2.6) + -(⟪P, r⟫ / 2.6 / 2) + -(⟪p, r⟫ / 2.6)
    simp only [com_at, inner3, PiLp.add_apply, PiLp.sub_apply, PiLp.smul_apply, smul_eq_mul]; ring
  --> ⊢ ∫ (x : Space), (∫ (x_1 : Space), V (x_1, x).1 * ‖ft (fun y => F ((x_1, x).1 + y, y)) (x_1, x).2‖ ^ 2) / Om = …
  · rw [integral_div, ← integral_prod_symm _ j, integral_prod _ j, div_eq_iff Om_pos.ne', mul_comm]
    --> ⊢ ∫ (x : Space) (y : Space), V (x, y).1 * ‖ft (fun y_1 => F ((x, y).1 + y_1, y_1)) (x, y).2‖ ^ 2 = Om * …
    simp only [integral_const_mul, planch2 (c1 _).lb, mul_left_comm _ Om]; congr 1
    --> ⊢ ∫ (a : Space), V a * ∫ (x : Space), ‖F (a + x, x)‖ ^ 2 = ∫ (y : Space) (x : Space), V (x - y) * ‖F (x, y)‖ ^ 2
    simp only [← integral_const_mul]
    --> ⊢ ∫ (a : Space) (a_1 : Space), V a * ‖F (a + a_1, a_1)‖ ^ 2 = …
    rw [integral_integral_swap i]; congr 1; ext y
    --> y : Space  ⊢ ∫ (x : Space), V x * ‖F (x + y, y)‖ ^ 2 = ∫ (x : Space), V (x - y) * ‖F (x, y)‖ ^ 2
    rw [← integral_sub_right_eq_self _ y]; /-> ⊢ ∫ (x : Space), V (x - y) * ‖F (x - y + y, y)‖ ^ 2 ∂volume = ∫ (x : Space), V (x - y) * ‖F (x, y)‖ ^ 2 -/ simp
end

-- Neut
noncomputable section
open MeasureTheory Set Real Filter Topology

lemma PD.pts {f} (h : PD f) {N} (x : Fin N → Space) (L s : ℝ) :
    2*s * ∑ i, pot f L (x i) ≤ ∑ i, ∑ j, f (x i - x j) + s^2 * ∫ y in box 0 L, pot f L y := by
  have e (g : Space → ℝ) : ∫ y, g y ∂(∑ i, Measure.dirac (x i)) = ∑ i, g (x i) := by
    rw [integral_finset_sum_measure fun _ _ => integrable_dirac (by simp)]; /-> ⊢ ∑ i, ∫ (a : Space), g a ∂Measure.dirac (x i) = ∑ i, g (x i) -/ simp
  simpa only [kk, e, pot] using h.ineq (∑ i, Measure.dirac (x i)) (volume.restrict (box 0 L)) s

/-- `V` is the Coulomb potential less a positive definite part that includes its tail. -/
structure Short (V : Space → ℝ) : Prop where
  int : Integrable V
  nn : 0 ≤ᵐ[volume] V
  pd : ∃ m > 0, ∃ P, PD P ∧ ∀ x, 1/‖x‖ = V x + (vl 0 m x + P x)

lemma Short.low {V} (h : Short V) {C ε : ℝ} (hC : 0 ≤ C) (hε : 0 < ε) : ∃ R ≥ 0, ∀ᶠ n : ℕ in atTop, ∀ N, N = n^3 → ∀ x : Fin N → Space,
    (∑ i, ∑ j, V (x i - x j))/2 - N * (dens * (∫ x, V x)/2 + 3*ε) + C * ∑ i, (box (-R) (6.448*n+R))ᶜ.indicator 1 (x i) ≤ coulomb n x := by
  obtain ⟨m, m0, P, hP, e⟩ := h.pd
  --> m : ℝ;  m0 : m > 0;  P : Space → ℝ;  hP : PD P;  e : ∀ (x : Space), 1 / ‖x‖ = V x + (vl 0 m x + P x)
  have dp := dens_pos
  --> dp : 0 < dens
  obtain ⟨t, ⟨t1, t2⟩, (t0 : 0 < t)⟩ : ∃ t, (8*C*t^2/(3*π*dens) * C < ε ∧ 2*t < m) ∧ t ∈ Ioi 0 :=
    ((((ContinuousAt.eventually_lt (by fun_prop) continuousAt_const (by simpa)).and (ContinuousAt.eventually_lt (by fun_prop) continuousAt_const (by simpa))).filter_mono
      (nhdsWithin_le_nhds (a := 0) (s := Ioi 0))).and self_mem_nhdsWithin).exists
  have tt : t ≤ 2*t := by linarith
  have ae : (fun x => vs t x - vs (2*t) x) =ᵐ[volume] vl t (2*t) := by
    filter_upwards [ae_ne0] with x hx using (eq_sub_of_add_eq (vl_vs _ _ hx)).symm
  have iK := ((vs_int t0).sub (vs_int (by positivity))).congr ae
  --> iK : Integrable (vl t (2 * t)) volume
  have eJ : ∫ x, vl t (2*t) x = 3*π/(4*t^2) := by
    rw [← integral_congr_ae ae, integral_sub (vs_int t0) (vs_int (by positivity)), vs_total t0, vs_total (by positivity)]; /-> ⊢ π / t ^ 2 - π / (2 * t) ^ 2 = 3 * π / (4 * t ^ 2) -/ ring
  have J0 : 0 < ∫ x, vl t (2*t) x := by rw [eJ]; /-> ⊢ 0 < 3 * π / (4 * t ^ 2) -/ positivity
  have el : dens * (8*C*t^2/(3*π*dens)) * ∫ x, vl t (2*t) x = 2*C := by rw [eJ]; field_simp; /-> ⊢ 8 * C = C * 4 * 2 -/ ring
  have l0 : 0 ≤ 8*C*t^2/(3*π*dens) := by positivity
  have pK := pd_vl tt
  --> pK : PD (vl t (2 * t))
  have K0 := vl_nonneg tt
  --> K0 : ∀ (x : Space), 0 ≤ vl t (2 * t) x
  obtain ⟨Q, pQ, e⟩ : ∃ Q, PD Q ∧ ∀ x, 1/‖x‖ = V x + vl t (2*t) x + Q x := ⟨_, ((pd_vl t0.le).add (pd_vl t2.le)).add hP, fun x => by
    --> x : Space  ⊢ 1 / ‖x‖ = V x + vl t (2 * t) x + (vl 0 t x + vl (2 * t) m x + P x)
    rw [e, ← vl_add 0 t m, ← vl_add t (2*t) m]; /-> ⊢ V x + (vl 0 t x + (vl t (2 * t) x + vl (2 * t) m x) + P x) = … -/ ring⟩
  clear ae eJ
  generalize 8*C*t^2/(3*π*dens) = l at *
  --> l : ℝ;  t1 : l * C < ε;  el : dens * l * ∫ (x : Space), vl t (2 * t) x = 2 * C;  l0 : 0 ≤ l
  generalize vl t (2*t) = K at *
  --> K : Space → ℝ;  iK : Integrable K volume;  J0 : 0 < ∫ (x : Space), K x;  pK : PD K
  --> K0 : ∀ (x : Space), 0 ≤ K x;  e : ∀ (x : Space), 1 / ‖x‖ = V x + K x + Q x
  --> el : dens * l * ∫ (x : Space), K x = 2 * C
  obtain ⟨R, R0, hR⟩ := tail_small iK (half_pos J0)
  --> R : ℝ;  R0 : R ≥ 0
  --> hR : ∀ (x : Space) (S : Set Space), (∀ y ∈ S, R ≤ ‖x - y‖) → |∫ (y : Space) in S, K (x - y)| ≤ (∫ (x : Space), K x) / 2
  refine ⟨R, R0, ?_⟩
  --> ⊢ ∀ᶠ (n : ℕ) in atTop, ∀ (N : ℕ), N = n ^ 3 → ∀ (x : Fin N → Space), (∑ i, ∑ j, V (x i - x j)) / 2 - ↑N * ((dens * ∫ (x : Space), V x) / 2 + 3 * ε) + C * ∑ i, (box (-R) (6.448 * ↑n + R))ᶜ.indicator 1 (x i) ≤ coulomb n x
  filter_upwards [side_top.eventually (self_ev h.int h.nn (sub_lt_self _ (show 0 < 2*ε/dens by positivity))),
    side_top.eventually (self_ev (iK.const_mul l) (.of_forall fun x => mul_nonneg l0 (K0 x)) (sub_lt_self _ (div_pos hε dp)))] with n s1 s2 N hN x
  --> n : ℕ
  --> s1 : ∀ a ≤ 1, ((∫ (y : Space), V y) - 2 * ε / dens) * (6.448 * ↑n) ^ 3 ≤ ∫ (x : Space) (y : Space) in box a (6.448 * ↑n), V (x - y)
  --> s2 : ∀ a ≤ 1, ((∫ (y : Space), l * K y) - ε / dens) * (6.448 * ↑n) ^ 3 ≤ ∫ (x : Space) (y : Space) in box a (6.448 * ↑n), l * K (x - y)
  --> N : ℕ;  hN : N = n ^ 3;  x : Fin N → Space
  replace s1 := s1 0 zero_le_one
  --> s1 : … ≤ ∫ (x : Space) (y : Space) in box 0 (6.448 * ↑n), V (x - y)
  replace s2 := s2 0 zero_le_one
  --> s2 : … ≤ ∫ (x : Space) (y : Space) in box 0 (6.448 * ↑n), l * K (x - y)
  simp only [integral_const_mul, ← pot.eq_1] at s1 s2
  --> s1 : … ≤ ∫ (x : Space) in box 0 (6.448 * ↑n), pot V (6.448 * ↑n) x
  --> s2 : ((l * ∫ (a : Space), K a) - ε / dens) * (6.448 * ↑n) ^ 3 ≤ l * ∫ (a : Space) in box 0 (6.448 * ↑n), pot K (6.448 * ↑n) a
  have eN : N = dens * (6.448*n)^3 := by rw [dens_side, hN, Nat.cast_pow]
  have L0 : 0 ≤ 6.448*(n:ℝ) := by positivity
  rw [coulomb_eq]
  --> ⊢ … ≤ (∑ i, ∑ j, 1 / ‖x i - x j‖) / 2 - dens * ∑ i, pot (fun x => 1 / ‖x‖) (6.448 * ↑n) (x i) + dens ^ 2 / 2 * ∫ (y : Space) in box 0 (6.448 * ↑n), pot (fun x => 1 / ‖x‖) (6.448 * ↑n) y
  generalize 6.448*(n:ℝ) = L at *
  --> L : ℝ;  s1 : ((∫ (y : Space), V y) - 2 * ε / dens) * L ^ 3 ≤ ∫ (x : Space) in box 0 L, pot V L x
  --> s2 : ((l * ∫ (a : Space), K a) - ε / dens) * L ^ 3 ≤ l * ∫ (a : Space) in box 0 L, pot K L a
  --> eN : ↑N = dens * L ^ 3;  L0 : 0 ≤ L
  --> ⊢ … + C * ∑ i, (box (-R) (L + R))ᶜ.indicator 1 (x i) ≤ (∑ i, ∑ j, 1 / ‖x i - x j‖) / 2 - dens * ∑ i, pot (fun x => 1 / ‖x‖) L (x i) + dens ^ 2 / 2 * ∫ (y : Space) in box 0 L, pot (fun x => 1 / ‖x‖) L y
  have ep (y) : pot (1/‖·‖) L y = pot V L y + pot K L y + pot Q L y := by
    have a := (h.int.comp_sub_left y).restrict (s := box 0 L)
    --> a : Integrable (fun t => V (y - t)) (volume.restrict (box 0 L))
    simp only [pot, e]; /-> ⊢ ∫ (y_1 : Space) in box 0 L, V (y - y_1) + K (y - y_1) + Q (y - y_1) = ((∫ (y_1 : Space) in box 0 L, V (y - y_1)) + ∫ (y_1 : Space) in box 0 L, K (y - y_1)) + ∫ (y_1 : Space) in box 0 L, Q (y - y_1) -/ rw [integral_add (by exact a.add pK.int) pQ.int, integral_add a pK.int]
  have iQ : IntegrableOn (pot Q L) (box 0 L) := (pQ.int (g := fun p : Space × Space => p.1-p.2)).integral_prod_left
  simp only [ep]; simp only [e, Finset.sum_add_distrib]
  --> ⊢ … ≤ (∑ i, ∑ j, V (x i - x j) + ∑ x_1, ∑ x_2, K (x x_1 - x x_2) + ∑ x_1, ∑ x_2, Q (x x_1 - x x_2)) / 2 - dens * (∑ x_1, pot V L (x x_1) + ∑ x_1, pot K L (x x_1) + ∑ x_1, pot Q L (x x_1)) + dens ^ 2 / 2 * ∫ (y : Space) in box 0 L, pot V L y + pot K L y + pot Q L y
  rw [integral_add (by exact (pot_int h.int _ _).add (pot_int iK _ _)) iQ, integral_add (pot_int h.int _ _) (pot_int iK _ _)]
  --> ⊢ … ≤ … + dens ^ 2 / 2 * (∫ (a : Space) in box 0 L, pot V L a ∂volume + ∫ (a : Space) in box 0 L, pot K L a ∂volume + ∫ (a : Space) in box 0 L, pot Q L a)
  have b1 : ∑ i, pot V L (x i) ≤ ∑ _ : Fin N, ∫ x, V x := Finset.sum_le_sum fun _ _ => set_le h.int h.nn _ _
  --> b1 : ∑ i, pot V L (x i) ≤ ∑ x, ∫ (x : Space), V x
  have b2 : ∑ i, (pot K L (x i) + (∫ x, K x)/2 * (box (-R) (L+R))ᶜ.indicator 1 (x i)) ≤ ∑ _ : Fin N, ∫ x, K x := Finset.sum_le_sum fun i _ => by
    --> i : Fin N;  x✝ : i ∈ Finset.univ
    --> ⊢ pot K L (x i) + (∫ (x : Space), K x) / 2 * (box (-R) (L + R))ᶜ.indicator 1 (x i) ≤ ∫ (x : Space), K x
    by_cases c : x i ∈ box (-R) (L+R)
    --> c : x i ∈ box (-R) (L + R)
    · simpa [c, pot] using set_le iK (.of_forall K0) _ _
    --> c : x i ∉ box (-R) (L + R)
    · have := le_of_abs_le (hR (x i) (box 0 L) fun y hy => (box_far hy c (by simp) le_rfl).trans (norm_sub_rev ..).le)
      --> this : ∫ (y : Space) in box 0 L, K (x i - y) ≤ (∫ (x : Space), K x) / 2
      simp [c, pot]; /-> ⊢ (∫ (y : Space) in box 0 L, K (x i - y)) + (∫ (x : Space), K x) / 2 ≤ ∫ (x : Space), K x -/ linarith
  --> b2 : ∑ i, (pot K L (x i) + (∫ (x : Space), K x) / 2 * (box (-R) (L + R))ᶜ.indicator 1 (x i)) ≤ ∑ x, ∫ (x : Space), K x
  have b3 : ∫ y in box 0 L, pot K L y ≤ ∫ _ in box 0 L, ∫ x, K x := integral_mono (pot_int iK _ _) (integrable_const _) (set_le iK (.of_forall K0) _)
  --> b3 : ∫ (y : Space) in box 0 L, pot K L y ≤ ∫ (x : Space) in box 0 L, ∫ (x : Space), K x
  rw [setIntegral_const, box_vol L0, smul_eq_mul] at b3
  --> b3 : ∫ (y : Space) in box 0 L, pot K L y ≤ (L - 0) ^ 3 * ∫ (x : Space), K x
  simp only [Finset.sum_add_distrib, ← Finset.mul_sum, Finset.sum_const, Finset.card_fin, nsmul_eq_mul, eN] at b1 b2 ⊢
  --> b1 : ∑ i, pot V L (x i) ≤ dens * L ^ 3 * ∫ (x : Space), V x
  --> b2 : ∑ x_1, pot K L (x x_1) + (∫ (x : Space), K x) / 2 * ∑ i, … ≤ dens * L ^ 3 * ∫ (x : Space), K x
  --> ⊢ (∑ i, ∑ j, V (x i - x j)) / 2 - dens * L ^ 3 * … + … ≤ …
  have ed : ε / dens * dens = ε := by field_simp
  linear_combination (pQ.pts x L dens + pK.pts x L (dens*(1-l)))/2 + dens * b1 + dens * l * b2 + dens^2*l^2/2 * b3 + dens^2/2 * s1 + dens^2 * s2 +
    dens*L^3 * (t1 + 2 * ed + l/2 * el) - (∑ i, (box (-R) (L+R))ᶜ.indicator (1 : Space → ℝ) (x i))/2 * el

lemma pair_int {N} {f : Space → ℝ} (hf : Integrable f) {p : (Fin N → Space) → ℝ} (hc : Continuous p) (hs : HasCompactSupport p) (i j : Fin N) :
    Integrable fun x => f (x i - x j) * p x := by
  by_cases e : j = i
  --> e : j = i
  · simpa [e] using (hc.integrable_of_hasCompactSupport hs).const_mul (f 0)
  --> e : ¬j = i
  cases N with | zero => exact i.elim0 | succ N
  --> p : (Fin (N + 1) → Space) → ℝ;  i j : Fin (N + 1)
  obtain ⟨j, rfl⟩ := Fin.exists_succAbove_eq e
  --> j : Fin N;  e : ¬i.succAbove j = i  ⊢ Integrable (fun x => f (x i - x (i.succAbove j)) * p x) volume
  obtain ⟨C, hC⟩ := hc.bounded_above_of_compact_support hs
  --> C : ℝ;  hC : ∀ (x : Fin (N + 1) → Space), ‖p x‖ ≤ C
  have k := hs.image (f := fun x (j : Fin N) => x (i.succAbove j)) (by fun_prop)
  --> k : IsCompact ((fun x j => x (i.succAbove j)) '' tsupport p)
  have a := ((integrableOn_const (C := C) (μ := volume) k.measure_ne_top).integrable_indicator k.measurableSet).mul_prod hf
  --> a : Integrable (fun z => ((fun x j => x (i.succAbove j)) '' tsupport p).indicator (fun x => C) z.1 * f z.2) (volume.prod volume)
  have m := (MeasurePreserving.id (volume : Measure (Fin N → Space))).skew_product (g := fun x (y : Space) => y - x j) (by fun_prop) (.of_forall fun x => map_sub_right_eq_self volume _)
  --> m : MeasurePreserving (fun p => (id p.1, p.2 - p.1 j)) (volume.prod volume) (volume.prod volume)
  have m := (m.comp Measure.measurePreserving_swap).comp (volume_preserving_piFinSuccAbove (fun _ => Space) i)
  --> m : MeasurePreserving (((fun p => (id p.1, p.2 - p.1 j)) ∘ Prod.swap) ∘ ⇑(MeasurableEquiv.piFinSuccAbove (fun x => Space) i)) volume (volume.prod volume)
  have b := hf.1.comp_snd.comp_measurePreserving m
  --> b : AEStronglyMeasurable ((fun z => f z.2) ∘ ((fun p => (id p.1, p.2 - p.1 j)) ∘ Prod.swap) ∘ ⇑(MeasurableEquiv.piFinSuccAbove (fun x => Space) i)) volume
  refine (m.integrable_comp_of_integrable a).mono (b.mul hc.aestronglyMeasurable) (.of_forall fun x => ?_)
  --> x : Fin (N + 1) → Space
  --> ⊢ ‖f (x i - x (i.succAbove j)) * p x‖ ≤ ‖((fun z => ((fun x j => x (i.succAbove j)) '' tsupport p).indicator (fun x => C) z.1 * f z.2) ∘ ((fun p => (id p.1, p.2 - p.1 j)) ∘ Prod.swap) ∘ ⇑(MeasurableEquiv.piFinSuccAbove (fun x => Space) i)) x‖
  by_cases z : p x = 0
  --> z : p x = 0
  · rw [z, mul_zero, norm_zero]; /-> ⊢ 0 ≤ ‖((fun z => ((fun x j => x (i.succAbove j)) '' tsupport p).indicator (fun x => C) z.1 * f z.2) ∘ ((fun p => (id p.1, p.2 - p.1 j)) ∘ Prod.swap) ∘ ⇑(MeasurableEquiv.piFinSuccAbove (fun x => Space) i)) x‖ -/ positivity
  --> z : ¬p x = 0
  dsimp only [Function.comp]
  --> ⊢ ‖f (x i - x (i.succAbove j)) * p x‖ ≤ ‖… (fun x => C) (id (… x).swap.1) * f (((MeasurableEquiv.piFinSuccAbove (fun x => Space) i) x).swap.2 - ((MeasurableEquiv.piFinSuccAbove (fun x => Space) i) x).swap.1 j)‖
  rw [indicator_of_mem (by exact ⟨x, subset_closure z, rfl⟩), mul_comm, norm_mul, norm_mul]
  --> ⊢ ‖p x‖ * ‖f (x i - x (i.succAbove j))‖ ≤ ‖C‖ * ‖…‖
  exact mul_le_mul_of_nonneg_right ((hC x).trans (le_norm_self C)) (norm_nonneg _)

lemma Short.coul_int {V} (h : Short V) {N} {p : (Fin N → Space) → ℝ} (hc : Continuous p) (hs : HasCompactSupport p) (n : ℕ) :
    Integrable fun x => coulomb n x * p x := by
  obtain ⟨m, m0, P, hP, e⟩ := h.pd
  --> m : ℝ;  m0 : m > 0;  P : Space → ℝ;  hP : PD P;  e : ∀ (x : Space), 1 / ‖x‖ = V x + (vl 0 m x + P x)
  obtain ⟨Q, q, e⟩ : ∃ Q, PD Q ∧ ∀ x, 1/‖x‖ = V x + Q x := ⟨_, (pd_vl m0.le).add hP, e⟩
  have ip : Integrable p := hc.integrable_of_hasCompactSupport hs
  have qc := q.cont
  --> qc : Continuous Q
  simp only [coulomb_eq, add_mul, sub_mul, div_mul_eq_mul_div _ 2 (p _), mul_assoc dens, Finset.sum_mul]
  --> ⊢ Integrable (fun x => (∑ x_1, ∑ i, 1 / ‖x x_1 - x i‖ * p x) / 2 - dens * ∑ i, pot (fun x => 1 / ‖x‖) (6.448 * ↑n) (x i) * p x + (dens ^ 2 / 2 * ∫ (y : Space) in box 0 (6.448 * ↑n), pot (fun x => 1 / ‖x‖) (6.448 * ↑n) y) * p x) volume
  refine (((integrable_finset_sum _ fun i _ => integrable_finset_sum _ fun j _ => ?_).div_const _).sub ((integrable_finset_sum _ fun i _ => ?_).const_mul _)).add (ip.const_mul _)
  --> i : Fin N;  x✝¹ : i ∈ Finset.univ;  j : Fin N;  x✝ : j ∈ Finset.univ
  --> ⊢ Integrable (fun a => 1 / ‖a i - a j‖ * p a) volume
  · simp only [e, add_mul]; /-> ⊢ Integrable (fun a => V (a i - a j) * p a + Q (a i - a j) * p a) volume -/ exact (pair_int h.int hc hs i j).add (ip.bdd_mul (by fun_prop) (.of_forall fun _ => q.bd _))
  --> i : Fin N;  x✝ : i ∈ Finset.univ
  --> ⊢ Integrable (fun a => pot (fun x => 1 / ‖x‖) (6.448 * ↑n) (a i) * p a) volume
  generalize 6.448*(n:ℝ) = L
  --> L : ℝ  ⊢ Integrable (fun a => pot (fun x => 1 / ‖x‖) L (a i) * p a) volume
  have m : Measurable (pot (1/‖·‖) L) := (StronglyMeasurable.integral_prod_right (f := fun x y : Space => 1/‖x-y‖) (Measurable.stronglyMeasurable (by fun_prop))).measurable
  refine ip.bdd_mul (c := (∫ x, V x) + Q 0 * (volume.restrict (box 0 L)).real univ) (m.comp (measurable_pi_apply i)).aestronglyMeasurable (.of_forall fun x => ?_)
  --> x : Fin N → Space
  --> ⊢ ‖pot (fun x => 1 / ‖x‖) L (x i)‖ ≤ (∫ (x : Space), V x) + Q 0 * (volume.restrict (box 0 L)).real univ
  simp only [pot, e]; rw [integral_add (h.int.comp_sub_left _).restrict q.int]
  --> ⊢ ‖(∫ (a : Space) in box 0 L, V (x i - a)) + ∫ (a : Space) in box 0 L, Q (x i - a)‖ ≤ …
  exact norm_add_le_of_le ((norm_of_nonneg (set_nonneg h.nn _ _)).trans_le (set_le h.int h.nn _ _)) (norm_integral_le_of_norm_le_const (.of_forall fun _ => q.bd _))
end

-- Many
noncomputable section
open MeasureTheory Finset Filter Topology Fock
open scoped ComplexConjugate
namespace Many
scoped instance : MeasureSpace Bool := ⟨.count⟩
scoped instance : IsFiniteMeasure (volume : Measure Bool) := inferInstanceAs (IsFiniteMeasure .count)
abbrev XS := Space × Bool
scoped instance : SigmaFinite (volume : Measure XS) := inferInstanceAs (SigmaFinite (volume.prod volume))
scoped instance : IsFiniteMeasureOnCompacts (volume : Measure XS) := inferInstanceAs (IsFiniteMeasureOnCompacts (volume.prod volume))
scoped instance (m) : SigmaFinite (volume : Measure (Fin m → XS)) := Measure.pi.sigmaFinite _
scoped instance (m) : IsFiniteMeasureOnCompacts (volume : Measure (Fin m → XS)) := Measure.pi.isFiniteMeasureOnCompacts _
set_option maxHeartbeats 1000000
lemma vol_bool : (volume : Measure Bool) = .count := rfl

lemma spin_pick (s : Bool) (f : Space → ℂ) (g : XS → ℂ) : ∫ x : XS, (if x.2 = s then f x.1 else 0) * g x = ∫ x, f x * g (x, s) := by
  refine .trans (integral_congr_ae (.of_forall ?_)) ((integral_prod_mul (μ := volume) (ν := volume) (fun x => f x * g (x, s)) fun t => if t = s then 1 else 0).trans (by simp [vol_bool]))
  --> ⊢ ∀ (x : XS), (fun x => (if x.2 = s then f x.1 else 0) * g x) x = f x.1 * g (x.1, s) * if x.2 = s then 1 else 0
  rintro ⟨x, t⟩; /-> x : Space;  t : Bool  ⊢ … (x, t) = f (x, t).1 * g ((x, t).1, s) * if (x, t).2 = s then 1 else 0 -/ simp +contextual
lemma cons_int {m} {g : (Fin (m+1) → XS) → ℝ} (h : Integrable g) :
    (∀ s, Integrable fun r => ∫ x, g (Fin.cons (x, s) r)) ∧ ∫ x, g x = ∑ s, ∫ r, ∫ x, g (Fin.cons (x, s) r) := …  -- left out, as it's proved elsewhere

lemma ker_lb {m} {Y} [TopologicalSpace Y] [MeasureSpace Y] [BorelSpace Y] [T2Space Y] [SecondCountableTopology Y] [SigmaFinite (volume : Measure Y)]
    [IsFiniteMeasureOnCompacts (volume : Measure Y)] {H : (Fin m → XS) × Y → ℂ} (h : Cc H) (u : Orb) (p : Y → Space) (hp : Continuous p)
    (k : Space × Y → ℂ) (hk : Continuous k) {C : ℝ} (b : ∀ x, ‖k x‖ ≤ C) :
    LB (fun x : Space × (Fin m → XS) => ∫ y, orb u (p y - x.1) * k (x.1, y) * H (x.2, y)) ∧
    ∀ z, LB fun r => ∫ y, orb u (p y - z) * k (z, y) * H (r, y) := by
  have hc := h.c
  --> hc : Continuous[instTopologicalSpaceProd, _] H
  have oc := (orb u).continuous
  --> oc : Continuous ⇑(orb u)
  have b2 (z y) := norm_mul_le_of_le ((orb u).norm_le_seminorm ℝ (p y - z)) (b (z, y))
  --> b2 : ∀ (z : Space) (y : Y), ‖(orb u) (p y - z) * k (z, y)‖ ≤ (SchwartzMap.seminorm ℝ 0 0) (orb u) * C
  generalize SchwartzMap.seminorm ℝ 0 0 (orb u) * C = D at b2
  --> D : ℝ;  b2 : ∀ (z : Space) (y : Y), ‖(orb u) (p y - z) * k (z, y)‖ ≤ D
  obtain ⟨E, hE⟩ := h.lb.bd
  --> E : ℝ;  hE : ∀ (x : (Fin m → XS) × Y), ‖H x‖ ≤ E
  have c := h.s.image continuous_snd
  --> c : IsCompact (Prod.snd '' tsupport H)
  have b3 (z r) : ‖∫ y, orb u (p y - z) * k (z, y) * H (r, y)‖ ≤ D * E * volume.real (Prod.snd '' tsupport H) := by
    rw [← setIntegral_eq_integral_of_forall_compl_eq_zero (s := Prod.snd '' tsupport H) fun y e => by
      --> y : Y;  e : y ∉ Prod.snd '' tsupport H  ⊢ (orb u) (p y - z) * k (z, y) * H (r, y) = 0
      contrapose! e; /-> e : (orb u) (p y - z) * k (z, y) * H (r, y) ≠ 0  ⊢ y ∈ Prod.snd '' tsupport H -/ exact ⟨(r, y), subset_closure (right_ne_zero_of_mul e), rfl⟩]
    --> ⊢ ‖∫ (x : Y) in Prod.snd '' tsupport H, (orb u) (p x - z) * k (z, x) * H (r, x)‖ ≤ …
    exact norm_setIntegral_le_of_norm_le_const c.measure_lt_top fun y _ => norm_mul_le_of_le (b2 z y) (hE _)
  refine ⟨⟨?_, _, fun x => b3 _ _⟩, fun z => ⟨?_, _, b3 z⟩⟩
  --> ⊢ Integrable (fun x => ∫ (y : Y), (orb u) (p y - x.1) * k (x.1, y) * H (x.2, y)) volume
  · have mp := (MeasurePreserving.id (volume : Measure ((Fin m → XS) × Y))).skew_product (g := fun x (z : Space) => p x.2 - z) (by fun_prop)
      (.of_forall fun x => Measure.map_sub_left_eq_self volume _)
    --> mp : MeasurePreserving (fun p_1 => (id p_1.1, p p_1.1.2 - p_1.2)) (volume.prod volume) (volume.prod volume)
    have i := ((mp.comp Measure.measurePreserving_swap).comp volume_preserving_prodAssoc).integrable_comp_of_integrable (h.lb.int.mul_prod (orb u).integrable)
    --> i : Integrable ((fun z => H z.1 * (orb u) z.2) ∘ ((fun p_1 => (id p_1.1, p p_1.1.2 - p_1.2)) ∘ Prod.swap) ∘ ⇑MeasurableEquiv.prodAssoc) volume
    have j : Integrable fun x : (Space × (Fin m → XS)) × Y => H (x.1.2, x.2) * orb u (p x.2 - x.1.1) := i
    have := (j.mul_bdd (g := fun x => k (x.1.1, x.2)) (Continuous.aestronglyMeasurable (by fun_prop)) (.of_forall fun _ => b _)).integral_prod_left
    --> this : Integrable (fun x => ∫ (y : Y), H ((x, y).1.2, (x, y).2) * (orb u) (p (x, y).2 - (x, y).1.1) * k ((x, y).1.1, (x, y).2)) volume
    simpa only [mul_rotate (H _)] using this
  --> z : Space  ⊢ Integrable (fun r => ∫ (y : Y), (orb u) (p y - z) * k (z, y) * H (r, y)) volume
  · have c : Continuous fun x : (Fin m → XS) × Y => orb u (p x.2 - z) * k (z, x.2) := (oc.comp (by fun_prop)).mul (by fun_prop)
    have := (h.lb.int.bdd_mul c.aestronglyMeasurable (.of_forall fun x => b2 z x.2)).integral_prod_left
    --> this : Integrable (fun x => ∫ (y : Y), (orb u) (p (x, y).2 - z) * k (z, (x, y).2) * H (x, y)) volume
    exact this

def wgt (x : XS) : ℝ := ((1 + ‖x.1‖)^2)⁻¹
lemma wgt_pos (x) : 0 < wgt x := by unfold wgt; positivity
lemma wgt_wt : Wt wgt := ⟨fun x => (wgt_pos x).le, ((integrable_one_add_norm (E := Space) (μ := volume) (r := 4) (by norm_num)).comp_fst volume).congr
  (.of_forall fun x => by simp [wgt]; /-> ⊢ ((1 + ‖x.1‖) ^ 4)⁻¹ = ((1 + ‖x.1‖) ^ 2)⁻¹ * ((1 + ‖x.1‖) ^ 2)⁻¹ -/ field_simp)⟩
def so (z : Space) (i : Orb × Bool) (x : XS) : ℂ := if x.2 = i.2 then orb i.1 (x.1-z) else 0
lemma so_dom (z i) : so z i ∈ Dom wgt := by
  obtain ⟨C, h⟩ : ∃ C, ∀ x, (1+‖x‖)^2 * ‖iteratedFDeriv ℝ 0 (orb i.1) x‖ ≤ C := ⟨_, SchwartzMap.one_add_le_sup_seminorm_apply (𝕜 := ℝ) (m := (2, 0)) le_rfl le_rfl _⟩
  refine ⟨.ite (measurable_snd (measurableSet_singleton _)) ((orb _).continuous.measurable.comp (by fun_prop)) measurable_const, (1+‖z‖)^2 * C, fun x => ?_⟩
  --> x : XS  ⊢ ‖so z i x‖ ≤ (1 + ‖z‖) ^ 2 * C * wgt x
  rw [wgt, le_mul_inv_iff₀ (by positivity)]; grw [← h (x.1-z)]
  --> ⊢ ‖so z i x‖ * (1 + ‖x.1‖) ^ 2 ≤ (1 + ‖z‖) ^ 2 * ((1 + ‖x.1 - z‖) ^ 2 * ‖iteratedFDeriv ℝ 0 (⇑(orb i.1)) (x.1 - z)‖)
  rw [norm_iteratedFDeriv_zero, ← mul_assoc, ← mul_pow, mul_comm]; gcongr
  --> ⊢ 1 + ‖x.1‖ ≤ (1 + ‖z‖) * (1 + ‖x.1 - z‖)
  · linarith [norm_sub_norm_le x.1 z, mul_nonneg (norm_nonneg z) (norm_nonneg (x.1-z))]
  --> ⊢ ‖so z i x‖ ≤ ‖(orb i.1) (x.1 - z)‖
  · unfold so; /-> ⊢ ‖if x.2 = i.2 then (orb i.1) (x.1 - z) else 0‖ ≤ ‖(orb i.1) (x.1 - z)‖ -/ split_ifs <;> simp

structure Fermi {N} (φ : (Fin N → XS) → ℂ) : Prop extends Cc φ where
  anti : ∀ i j, i ≠ j → ∀ x, φ (x ∘ Equiv.swap i j) = -φ x
variable {n : ℕ} {φ : (Fin (n+3) → XS) → ℂ}
def vecF (φ : (Fin (n+3) → XS) → ℂ) : V XS := Pi.single (M := fun n => (Fin n → XS) → ℂ) (n+3) φ
lemma Fermi.mem (h : Fermi φ) : vecF φ ∈ Sp wgt := by
  refine ⟨fun m => ?_, alt_of fun m => ?_⟩ <;> obtain rfl | e := eq_or_ne m (n+3)
  --> ⊢ vecF φ (n + 3) ∈ Dom fun x => ∏ i, wgt (x i)
  · rw [vecF, Pi.single_eq_same]
    --> ⊢ φ ∈ Dom fun x => ∏ i, wgt (x i)
    have c := h.c
    --> c : Continuous φ
    obtain ⟨C, b⟩ := (c.norm.fun_mul (g := fun x => ∏ i, (1+‖(x i).1‖)^2) (by fun_prop)).bounded_above_of_compact_support h.s.norm.mul_right
    --> C : ℝ;  b : ∀ (x : Fin (n + 3) → XS), ‖‖φ x‖ * ∏ i, (1 + ‖(x i).1‖) ^ 2‖ ≤ C
    refine ⟨c.measurable, C, fun x => ?_⟩
    --> x : Fin (n + 3) → XS  ⊢ ‖φ x‖ ≤ C * (fun x => ∏ i, wgt (x i)) x
    simp only [wgt, prod_inv_distrib]; rw [le_mul_inv_iff₀ (by positivity)]; /-> ⊢ ‖φ x‖ * ∏ x_1, (1 + ‖(x x_1).1‖) ^ 2 ≤ C -/ exact (Real.le_norm_self _).trans (b x)
  --> m : ℕ;  e : m ≠ n + 3  ⊢ vecF φ m ∈ Dom fun x => ∏ i, wgt (x i)
  · simp [vecF, e]
  --> ⊢ ∀ (i j : Fin (n + 3)), i ≠ j → ∀ (x : Fin (n + 3) → XS), vecF φ (n + 3) (x ∘ ⇑(Equiv.swap i j)) = -vecF φ (n + 3) x
  · simpa only [vecF, Pi.single_eq_same] using h.anti
  --> m : ℕ;  e : m ≠ n + 3
  --> ⊢ ∀ (i j : Fin m), i ≠ j → ∀ (x : Fin m → XS), vecF φ m (x ∘ ⇑(Equiv.swap i j)) = -vecF φ m x
  · simp [vecF, e]
def Fermi.st (h : Fermi φ) (z : Space) : St :=
  ⟨Sp wgt, car wgt_wt (so z) (so_dom z) fun i j => by
    --> ⊢ ∫ (y : XS), so z i y * (starRingEnd ℂ) (so z j y) = ↑(gramS i j)
    refine (spin_pick i.2 (fun x => orb i.1 (x-z)) _).trans ?_
    --> ⊢ ∫ (x : Space), (orb i.1) (x - z) * (starRingEnd ℂ) (so z j (x, i.2)) = ↑(gramS i j)
    by_cases e : i.2 = j.2 <;> simp [so, gramS, e]
    --> e : i.2 = j.2
    --> ⊢ ∫ (x : Space), (orb i.1) (x - z) * (starRingEnd ℂ) ((orb j.1) (x - z)) = ↑(gram i.1 j.1)
    exact (integral_sub_right_eq_self (fun x => orb i.1 x * conj (orb j.1 x)) z).trans (orb_gram _ _), n, ⟨_, h.mem⟩⟩
def F1 (φ : (Fin (n+3) → XS) → ℂ) (s : Bool) (r : Fin (n+2) → XS) (x : Space) : ℂ := φ (Fin.cons (x, s) r)
def F2 (φ : (Fin (n+3) → XS) → ℂ) (s : Bool × Bool) (r : Fin (n+1) → XS) (x : Space × Space) : ℂ := φ (Fin.cons (x.1, s.1) (Fin.cons (x.2, s.2) r))
lemma Fermi.c1 (h : Fermi φ) (s) : Cc fun p : _ × _ => F1 φ s p.1 p.2 :=
  h.comp (fun p : (Fin (n+2) → XS) × Space => Fin.cons (p.2, s) p.1) fun x => (fun i => x i.succ, (x 0).1)
lemma Fermi.c2 (h : Fermi φ) (s) : Cc fun p : _ × _ => F2 φ s p.1 p.2 :=
  h.comp (fun p : (Fin (n+1) → XS) × Space × Space => Fin.cons (p.2.1, s.1) (Fin.cons (p.2.2, s.2) p.1)) fun x => (fun i => x i.succ.succ, (x 0).1, (x 1).1)
lemma Fermi.s1 (h : Fermi φ) (s r) : Cc (F1 φ s r) := (h.c1 s).comp (r, ·) Prod.snd
lemma Fermi.s2 (h : Fermi φ) (s r) : Cc (F2 φ s r) := (h.c2 s).comp (r, ·) Prod.snd

/-- `f` is the sum of `g` over spins and the other particles' coordinates. -/
structure Avg {ι : Type} [Fintype ι] {m} (f : Space → ℝ) (g : ι → Space → (Fin m → XS) → ℝ) : Prop where
  joint : ∀ s, Integrable fun p : _ × _ => g s p.1 p.2
  each : ∀ s z, Integrable (g s z)
  eq : ∀ z, f z = (∑ s, ∫ r, g s z r) / m.factorial
section
variable {ι : Type} [Fintype ι] {m : ℕ} {f f' : Space → ℝ} {g g' : ι → Space → (Fin m → XS) → ℝ}
lemma Avg.add (a : Avg f g) (b : Avg f' g') : Avg (fun z => f z + f' z) fun s z r => g s z r + g' s z r :=
  ⟨fun s => (a.1 s).add (b.1 s), fun s z => (a.2 s z).add (b.2 s z), fun z => by simp only [a.3, b.3, integral_add (a.2 _ _) (b.2 _ _), sum_add_distrib, add_div]⟩
lemma Avg.mul (a : Avg f g) (c : ℝ) : Avg (fun z => c * f z) fun s z r => c * g s z r :=
  ⟨fun s => (a.1 s).const_mul c, fun s z => (a.2 s z).const_mul c, fun z => by simp only [a.3, integral_const_mul, ← mul_sum, mul_div_assoc]⟩
lemma Avg.int (a : Avg f g) : Integrable f := by
  rw [funext a.3]; /-> ⊢ Integrable (fun x => (∑ s, ∫ (r : Fin m → XS), g s x r) / ↑m.factorial) volume -/ exact (integrable_finset_sum _ fun s _ => (a.1 s).integral_prod_left).div_const _
lemma Avg.le (a : Avg f g) {b : ι → _ → ℝ} (i : ∀ s, Integrable (b s)) (h : ∀ s r, ∫ z, g s z r ≤ b s r) : ∫ z, f z ≤ (∑ s, ∫ r, b s r) / m.factorial := by
  simp only [a.3]; rw [integral_div, integral_finset_sum _ fun s _ => (a.1 s).integral_prod_left]
  --> ⊢ (∑ i, ∫ (a : Space) (y : Fin m → XS), g i (a, y).1 (a, y).2) / ↑m.factorial ≤ …
  refine div_le_div_of_nonneg_right (sum_le_sum fun s _ => ?_) (by positivity)
  --> s : ι;  x✝ : s ∈ univ
  --> ⊢ ∫ (a : Space) (y : Fin m → XS), g s (a, y).1 (a, y).2 ≤ ∫ (r : Fin m → XS), b s r
  rw [integral_integral_swap (f := g s) (a.1 s)]; /-> ⊢ ∫ (y : Fin m → XS) (x : Space), g s x y ≤ ∫ (r : Fin m → XS), b s r -/ exact integral_mono (a.1 s).integral_prod_right (i s) (h s)
end

lemma an_so (z u s) (F : V XS) (m r) : an (so z (u, s)) F m r = ∫ x, orb u (x-z) * F (m+1) (Fin.cons (x, s) r) :=
  spin_pick s (fun x => orb u (x-z)) _
lemma Fermi.av1 (h : Fermi φ) {w k} (r : R1 w k) : Avg (fun z => w (h.st z).g) fun s z r => w (G1 (F1 φ s r) z) := by
  induction r with
  --> a✝¹ : R1 w✝ h✝;  a✝ : R1 w'✝ h'✝;  a : Avg (fun z => w✝ (h.st z).g) fun s z r => w✝ (G1 (F1 φ s r) z)
  --> b : Avg (fun z => w'✝ (h.st z).g) fun s z r => w'✝ (G1 (F1 φ s r) z)
  --> ⊢ Avg (fun z => (fun g => w✝ g + w'✝ g) (h.st z).g) fun s z r => (fun g => w✝ g + w'✝ g) (G1 (F1 φ s r) z)
  | add _ _ a b => exact a.add b
  --> c : ℝ;  a✝ : R1 w✝ h✝;  a : Avg (fun z => w✝ (h.st z).g) fun s z r => w✝ (G1 (F1 φ s r) z)
  --> ⊢ Avg (fun z => (fun g => c * w✝ g) (h.st z).g) fun s z r => (fun g => c * w✝ g) (G1 (F1 φ s r) z)
  | mul c _ a => exact a.mul c
  | one a b =>
    --> a b : Orb
    --> ⊢ Avg (fun z => (fun g => g a b) (h.st z).g) fun s z r => (fun g => g a b) (G1 (F1 φ s r) z)
    have l (s u) := ker_lb (h.c1 s) u id continuous_id 1 continuous_const (C := 1) (by simp)
    --> l : ∀ (s : Bool) (u : Orb), (LB fun x => ∫ (y : Space), (orb u) (id y - x.1) * 1 (x.1, y) * F1 φ s (x.2, y).1 (x.2, y).2) ∧ ∀ (z : Space), LB fun r => ∫ (y : Space), (orb u) (id y - z) * 1 (z, y) * F1 φ s (r, y).1 (r, y).2
    simp only [Pi.one_apply, mul_one, id, ← A1.eq_1] at l
    --> l : ∀ (s : Bool) (u : Orb), (LB fun x => A1 (F1 φ s x.2) u x.1) ∧ ∀ (z : Space), LB fun r => A1 (F1 φ s r) u z
    refine ⟨fun s => (l2_ip (l s a).1.l2 (l s b).1.l2).re, fun s z => (l2_ip ((l s a).2 z).l2 ((l s b).2 z).l2).re, fun z => ?_⟩
    --> z : Space
    --> ⊢ (fun g => g a b) (h.st z).g = (∑ s, ∫ (r : Fin (n + 2) → XS), (fun g => g a b) (G1 (F1 φ s r) z)) / ↑(n + 2).factorial
    rw [sum_div]; refine sum_congr rfl fun s _ => ?_
    --> s : Bool;  x✝ : s ∈ univ
    --> ⊢ (h.st z).C.g (h.st z).n (h.st z).ψ (a, s) (b, s) = (∫ (r : Fin (n + 2) → XS), (fun g => g a b) (G1 (F1 φ s r) z)) / ↑(n + 2).factorial
    change (∫ r, conj (an (so z (a, s)) (vecF φ) (n+2) r) * an (so z (b, s)) (vecF φ) (n+2) r).re / (n+2).factorial = _
    --> ⊢ (∫ (r : Fin (n + 2) → XS), (starRingEnd ℂ) (an (so z (a, s)) (vecF φ) (n + 2) r) * an (so z (b, s)) (vecF φ) (n + 2) r).re / ↑(n + 2).factorial = …
    simp only [an_so, vecF, Pi.single_eq_same, G1, ← re_int (l2_ip ((l s a).2 z).l2 ((l s b).2 z).l2)]; /-> ⊢ (∫ (r : Fin (n + 2) → XS), (starRingEnd ℂ) (∫ (x : Space), (orb a) (x - z) * φ (Fin.cons (x, s) r)) * ∫ (x : Space), (orb b) (x - z) * φ (Fin.cons (x, s) r)).re / ↑(n + 2).factorial = (∫ (x : Fin (n + 2) → XS), (starRingEnd ℂ) (A1 (F1 φ s x) a z) * A1 (F1 φ s x) b z).re / ↑(n + 2).factorial -/ rfl
lemma Fermi.av2 (h : Fermi φ) {w k} (r : R2 w k) : Avg (fun z => w (h.st z).D) fun s z r => w (G2 (F2 φ s r) z) := by
  induction r with
  --> a✝¹ : R2 w✝ h✝;  a✝ : R2 w'✝ h'✝;  a : Avg (fun z => w✝ (h.st z).D) fun s z r => w✝ (G2 (F2 φ s r) z)
  --> b : Avg (fun z => w'✝ (h.st z).D) fun s z r => w'✝ (G2 (F2 φ s r) z)
  --> ⊢ Avg (fun z => (fun g => w✝ g + w'✝ g) (h.st z).D) fun s z r => (fun g => w✝ g + w'✝ g) (G2 (F2 φ s r) z)
  | add _ _ a b => exact a.add b
  --> c : ℝ;  a✝ : R2 w✝ h✝;  a : Avg (fun z => w✝ (h.st z).D) fun s z r => w✝ (G2 (F2 φ s r) z)
  --> ⊢ Avg (fun z => (fun g => c * w✝ g) (h.st z).D) fun s z r => (fun g => c * w✝ g) (G2 (F2 φ s r) z)
  | mul c _ a => exact a.mul c
  | one a b c d =>
    --> a b c d : Orb
    --> ⊢ Avg (fun z => (fun g => g a b c d) (h.st z).D) fun s z r => (fun g => g a b c d) (G2 (F2 φ s r) z)
    have l (s u v) := ker_lb (h.c2 s) u Prod.fst continuous_fst (fun x => orb v (x.2.2-x.1)) ((orb v).continuous.comp (by fun_prop)) fun _ => (orb v).norm_le_seminorm ℝ _
    --> l : ∀ (s : Bool × Bool) (u v : Orb), (LB fun x => ∫ (y : Space × Space), (orb u) (y.1 - x.1) * (orb v) ((x.1, y).2.2 - (x.1, y).1) * F2 φ s (x.2, y).1 (x.2, y).2) ∧ ∀ (z : Space), LB fun r => ∫ (y : Space × Space), (orb u) (y.1 - z) * (orb v) ((z, y).2.2 - (z, y).1) * F2 φ s (r, y).1 (r, y).2
    simp only [← A2.eq_1] at l
    --> l : ∀ (s : Bool × Bool) (u v : Orb), (LB fun x => A2 (F2 φ s x.2) u v x.1) ∧ ∀ (z : Space), LB fun r => A2 (F2 φ s r) u v z
    refine ⟨fun s => (l2_ip (l s a b).1.l2 (l s c d).1.l2).re, fun s z => (l2_ip ((l s a b).2 z).l2 ((l s c d).2 z).l2).re, fun z => ?_⟩
    --> z : Space
    --> ⊢ (fun g => g a b c d) (h.st z).D = (∑ s, ∫ (r : Fin (n + 1) → XS), …) / ↑(n + 1).factorial
    rw [sum_div, Fintype.sum_prod_type]; refine sum_congr rfl fun s _ => sum_congr rfl fun t _ => ?_
    --> s : Bool;  x✝¹ : s ∈ univ;  t : Bool;  x✝ : t ∈ univ
    --> ⊢ (h.st z).C.d (h.st z).n (h.st z).ψ (a, s) (b, t) (c, s) (d, t) = (∫ (r : Fin (n + 1) → XS), (fun g => g a b c d) (G2 (F2 φ (s, t) r) z)) / ↑(n + 1).factorial
    have e (u v r) : an (so z (v, t)) (an (so z (u, s)) (vecF φ)) (n+1) r = A2 (F2 φ (s, t) r) u v z := by
      have := (orb u).continuous; have := (orb v).continuous; have := (h.s2 (s, t) r).c
      --> this✝¹ : Continuous ⇑(orb u);  this✝ : Continuous ⇑(orb v);  this : Continuous (F2 φ (s, t) r)
      rw [A2, Measure.volume_eq_prod, integral_prod_symm _ (Continuous.integrable_of_hasCompactSupport (by fun_prop) (by exact (h.s2 (s, t) r).s.mul_left))]
      --> ⊢ … = ∫ (y : Space) (x : Space), (orb u) ((x, y).1 - z) * (orb v) ((x, y).2 - z) * F2 φ (s, t) r (x, y)
      simp only [an_so, vecF, Pi.single_eq_same, F2, ← integral_const_mul, mul_assoc, mul_left_comm (orb v _)]
    change (∫ r, conj (an (so z (b, t)) (an (so z (a, s)) (vecF φ)) (n+1) r) * an (so z (d, t)) (an (so z (c, s)) (vecF φ)) (n+1) r).re / (n+1).factorial = _
    --> ⊢ (∫ (r : Fin (n + 1) → XS), (starRingEnd ℂ) (an (so z (b, t)) (an (so z (a, s)) (vecF φ)) (n + 1) r) * an (so z (d, t)) (an (so z (c, s)) (vecF φ)) (n + 1) r).re / ↑(n + 1).factorial = …
    simp only [e, G2, ← re_int (l2_ip ((l _ a b).2 z).l2 ((l _ c d).2 z).l2)]

def kap {N} (φ : (Fin N → XS) → ℂ) (i : Fin N) (x : Fin N → XS) : ℝ :=
  ∑ d, ‖fderiv ℝ (fun y => φ (Function.update x i (y, (x i).2))) (x i).1 (EuclideanSpace.single d 1)‖^2
structure Wave {N} (V : Space → ℝ) (φ : (Fin N → XS) → ℂ) : Prop extends Fermi φ where
  sm : ∀ x i s, ContDiff ℝ 1 fun y => φ (Function.update x i (y, s))
  ki : ∀ i, Integrable (kap φ i)
  vi : ∀ i j, Integrable fun x => V ((x i).1 - (x j).1) * ‖φ x‖^2
lemma Fermi.sq {N} {φ : (Fin N → XS) → ℂ} (h : Fermi φ) : Integrable (‖φ ·‖^2) := h.lb.l2.integrable_norm_pow two_ne_zero
lemma Fermi.out {N} {φ : (Fin N → XS) → ℂ} (h : Fermi φ) (a b i) : Integrable fun x => (box a b)ᶜ.indicator 1 (x i).1 * ‖φ x‖^2 :=
  h.sq.bdd_mul (c := 1) ((measurable_one.indicator (box_meas a b).compl).comp (by fun_prop)).aestronglyMeasurable
    (.of_forall fun _ => (norm_indicator_le_norm_self _ _).trans (by simp))

lemma local_bound {W k c V} {μ : ℝ} (v : Valid W k c) (H2 : TwoB W (V · / 2)) (hV : Integrable V) (H1 : ∀ p, Om * k p ≤ ‖p‖^2 / 2.6^2 / 2 - μ) {ε : ℝ} (hε : 0 < ε) :
    ∃ C ≥ 0, ∃ R ≥ 0, ∀ n (φ : (Fin (n+3) → XS) → ℂ), Wave V φ → ∀ a b, a ≤ b →
      0 ≤ (n+3) * ((n+2) * (∫ x, V ((x 0).1 - (x 1).1) * ‖φ x‖^2) / 2 + (∫ x, kap φ 0 x)/2 + (ε-μ) * (∫ x, ‖φ x‖^2) +
        C * ∫ x, (box a b)ᶜ.indicator 1 (x 0).1 * ‖φ x‖^2) + c * (b+R-(a-R))^3 * ∫ x, ‖φ x‖^2 := by
  obtain ⟨w2, w1, w0, k0, r2, r1, r0, v⟩ := v
  --> w2 : D2 → ℝ;  w1 w0 : D1 → ℝ;  k0 : Space → ℝ;  r2 : R2 w2 W;  r1 : R1 w1 k;  r0 : R1 w0 k0
  --> v : ∀ (S : St), 0 ≤ w2 S.D + w1 S.g + c * S.N ∧ 0 ≤ w2 S.D + w0 S.g
  obtain ⟨m, mi, hm⟩ := (r0.sub r1).tail
  --> m : Space → ℝ;  mi : Integrable m volume
  --> hm : ∀ (F : Space → ℂ), Cc F → ∀ (z : Space), |w0 (G1 F z) - w1 (G1 F z)| ≤ ∫ (x : Space), m (x - z) * ‖F x‖ ^ 2
  obtain ⟨R, R0, hR⟩ := tail_small mi hε
  --> R : ℝ;  R0 : R ≥ 0
  --> hR : ∀ (x : Space) (S : Set Space), (∀ y ∈ S, R ≤ ‖x - y‖) → |∫ (y : Space) in S, m (x - y)| ≤ ε
  refine ⟨∫ x, |m x|, by positivity, R, R0, fun n φ h a b ab => ?_⟩
  --> n : ℕ;  φ : (Fin (n + 3) → XS) → ℂ;  h : Wave V φ;  a b : ℝ;  ab : a ≤ b
  --> ⊢ 0 ≤ (↑n + 3) * (… + (∫ (x : Space), |m x|) * …) + …
  have a2 := h.av2 r2; have a1 := h.av1 r1; have a0 := h.av1 (r0.sub r1)
  --> a2 : Avg (fun z => w2 (⋯.st z).D) fun s z r => w2 (G2 (F2 φ s r) z)
  --> a1 : Avg (fun z => w1 (⋯.st z).g) fun s z r => w1 (G1 (F1 φ s r) z)
  --> a0 : Avg (fun z => w0 (⋯.st z).g - w1 (⋯.st z).g) fun s z r => w0 (G1 (F1 φ s r) z) - w1 (G1 (F1 φ s r) z)
  have b2 : ∫ z, w2 (h.st z).D ≤ (∫ x, V ((x 0).1 - (x 1).1) * ‖φ x‖^2) / 2 / (n+1).factorial := by
    obtain ⟨i, e⟩ := cons_int ((h.vi 0 1).div_const 2)
    --> i : ∀ (s : Bool), Integrable (fun r => ∫ (x : Space), V ((Fin.cons (x, s) r 0).1 - (Fin.cons (x, s) r 1).1) * ‖φ (Fin.cons (x, s) r)‖ ^ 2 / 2) volume
    --> e : ∫ (x : Fin (n + 2 + 1) → XS), V ((x 0).1 - (x 1).1) * ‖φ x‖ ^ 2 / 2 = ∑ s, ∫ (r : Fin (n + 2) → XS) (x : Space), V ((Fin.cons (x, s) r 0).1 - (Fin.cons (x, s) r 1).1) * ‖φ (Fin.cons (x, s) r)‖ ^ 2 / 2
    rw [← integral_div, e]; simp only [(cons_int (i _)).2, ← Fintype.sum_prod_type']
    --> ⊢ ∫ (z : Space), w2 (⋯.st z).D ≤ (∑ x, ∫ (r : Fin (n + 1) → XS) (x_1 : Space) (x_2 : Space), V ((Fin.cons (x_2, x.1) (Fin.cons (x_1, x.2) r) 0).1 - (Fin.cons (x_2, x.1) (Fin.cons (x_1, x.2) r) 1).1) * ‖φ (Fin.cons (x_2, x.1) (Fin.cons (x_1, x.2) r))‖ ^ 2 / 2) / ↑(n + 1).factorial
    exact a2.le (fun s => (cons_int (i s.1)).1 s.2) fun s r => (r2.pot H2 (hV.div_const 2) (h.s2 s r)).trans (by simp only [div_mul_eq_mul_div]; /-> s : Bool × Bool;  r : Fin (n + 1) → XS  ⊢ ∫ (y : Space) (x : Space), V (x - y) * ‖F2 φ s r (x, y)‖ ^ 2 / 2 ≤ ∫ (x : Space) (x_1 : Space), V ((Fin.cons (x_1, s.1) (Fin.cons (x, s.2) r) 0).1 - (Fin.cons (x_1, s.1) (Fin.cons (x, s.2) r) 1).1) * ‖φ (Fin.cons (x_1, s.1) (Fin.cons (x, s.2) r))‖ ^ 2 / 2 -/ rfl)
  have b1 : ∫ z, w1 (h.st z).g ≤ ((∫ x, kap φ 0 x)/2 - μ * ∫ x, ‖φ x‖^2) / (n+2).factorial := by
    obtain ⟨i, e⟩ := cons_int (g := fun x => kap φ 0 x/2 - μ * ‖φ x‖^2) (((h.ki 0).div_const 2).sub (h.sq.const_mul μ))
    --> i : ∀ (s : Bool), Integrable (fun r => ∫ (x : Space), kap φ 0 (Fin.cons (x, s) r) / 2 - μ * ‖φ (Fin.cons (x, s) r)‖ ^ 2) volume
    --> e : ∫ (x : Fin (n + 2 + 1) → XS), kap φ 0 x / 2 - μ * ‖φ x‖ ^ 2 = ∑ s, ∫ (r : Fin (n + 2) → XS) (x : Space), kap φ 0 (Fin.cons (x, s) r) / 2 - μ * ‖φ (Fin.cons (x, s) r)‖ ^ 2
    rw [← integral_div, ← integral_const_mul, ← integral_sub ((h.ki 0).div_const 2) (h.sq.const_mul μ), e]
    --> ⊢ ∫ (z : Space), w1 (⋯.st z).g ≤ (∑ s, ∫ (r : Fin (n + 2) → XS) (x : Space), kap φ 0 (Fin.cons (x, s) r) / 2 - μ * ‖φ (Fin.cons (x, s) r)‖ ^ 2) / ↑(n + 2).factorial
    refine a1.le i fun s r => ?_
    --> s : Bool;  r : Fin (n + 2) → XS  ⊢ ∫ (z : Space), w1 (G1 (F1 φ s r) z) ≤ ∫ (x : Space), …
    have sm := h.sm (Fin.cons (0, s) r) 0 s
    --> sm : ContDiff ℝ 1 fun y => φ (Function.update (Fin.cons (0, s) r) 0 (y, s))
    simp only [kap, Fin.update_cons_zero, Fin.cons_zero] at sm ⊢
    --> sm : ContDiff ℝ 1 fun y => φ (Fin.cons (y, s) r)
    --> ⊢ ∫ (z : Space), w1 (G1 (F1 φ s r) z) ≤ ∫ (x : Space), (∑ x_1, ‖(fderiv ℝ (fun y => φ (Fin.cons (y, s) r)) x) (EuclideanSpace.single x_1 1)‖ ^ 2) / 2 - μ * ‖φ (Fin.cons (x, s) r)‖ ^ 2
    exact r1.kin H1 (h.s1 s r) sm
  have j : Integrable (fun p : (Fin (n+3) → XS) × Space => m ((p.1 0).1 - p.2) * ‖φ p.1‖^2) (volume.prod (volume.restrict (box (a-R) (b+R))ᶜ)) := by
    have mp := (MeasurePreserving.id (volume : Measure (Fin (n+3) → XS))).skew_product (g := fun x (z : Space) => (x 0).1 - z) (by fun_prop)
      (.of_forall fun x => Measure.map_sub_left_eq_self volume _)
    --> mp : MeasurePreserving (fun p => (id p.1, (p.1 0).1 - p.2)) (volume.prod volume) (volume.prod volume)
    have := mp.integrable_comp_of_integrable (h.sq.mul_prod mi)
    --> this : Integrable ((fun z => ‖φ z.1‖ ^ 2 * m z.2) ∘ fun p => (id p.1, (p.1 0).1 - p.2)) (volume.prod volume)
    exact (this.mono_measure (Measure.prod_mono le_rfl Measure.restrict_le_self)).congr (.of_forall fun _ => mul_comm _ _)
  have b0 : ∫ z in (box (a-R) (b+R))ᶜ, -(w2 (h.st z).D + w1 (h.st z).g) ≤
      (ε * (∫ x, ‖φ x‖^2) + (∫ x, |m x|) * ∫ x, (box a b)ᶜ.indicator 1 (x 0).1 * ‖φ x‖^2) / (n+2).factorial := by
    refine (integral_mono_ae (a2.int.add a1.int).neg.restrict (j.integral_prod_right.div_const (n+2).factorial) ?_).trans ?_
    --> ⊢ -((fun z => w2 (⋯.st z).D) + fun z => w1 (⋯.st z).g) ≤ᵐ[volume.restrict (_root_.box (a - R) (b + R))ᶜ] fun x => (∫ (x_1 : Fin (n + 3) → XS), m (((x_1, x).1 0).1 - (x_1, x).2) * ‖φ (x_1, x).1‖ ^ 2) / ↑(n + 2).factorial
    · filter_upwards [j.prod_left_ae] with z hz
      --> z : Space;  hz : Integrable (fun x => m ((x 0).1 - z) * ‖φ x‖ ^ 2) volume
      --> ⊢ (-…) z ≤ (∫ (x : Fin (n + 3) → XS), m ((x 0).1 - z) * ‖φ x‖ ^ 2) / ↑(n + 2).factorial
      obtain ⟨i, e⟩ := cons_int hz
      --> i : ∀ (s : Bool), Integrable (fun r => ∫ (x : Space), m ((Fin.cons (x, s) r 0).1 - z) * ‖φ (Fin.cons (x, s) r)‖ ^ 2) volume
      --> e : ∫ (x : Fin (n + 2 + 1) → XS), m ((x 0).1 - z) * ‖φ x‖ ^ 2 = ∑ s, ∫ (r : Fin (n + 2) → XS) (x : Space), m ((Fin.cons (x, s) r 0).1 - z) * ‖φ (Fin.cons (x, s) r)‖ ^ 2
      refine le_trans (b := w0 (h.st z).g - w1 (h.st z).g) (by simp only [Pi.neg_apply, Pi.add_apply]; linarith [(v (h.st z)).2]) ?_
      --> ⊢ w0 (⋯.st z).g - w1 (⋯.st z).g ≤ (∫ (x : Fin (n + 3) → XS), m ((x 0).1 - z) * ‖φ x‖ ^ 2) / ↑(n + 2).factorial
      rw [a0.3, e]
      --> ⊢ (∑ s, ∫ (r : Fin (n + 2) → XS), w0 (G1 (F1 φ s r) z) - w1 (G1 (F1 φ s r) z)) / ↑(n + 2).factorial ≤ (∑ s, ∫ (r : Fin (n + 2) → XS) (x : Space), m ((Fin.cons (x, s) r 0).1 - z) * ‖φ (Fin.cons (x, s) r)‖ ^ 2) / ↑(n + 2).factorial
      exact div_le_div_of_nonneg_right (sum_le_sum fun s _ => integral_mono (a0.2 s z) (i s) fun r => le_of_abs_le (hm _ (h.s1 s r) z)) (by positivity)
    --> ⊢ ∫ (x : Space) in (_root_.box (a - R) (b + R))ᶜ, (∫ (x_1 : Fin (n + 3) → XS), m (((x_1, x).1 0).1 - (x_1, x).2) * ‖φ (x_1, x).1‖ ^ 2) / ↑(n + 2).factorial ≤ …
    rw [integral_div, ← integral_prod_symm _ j, integral_prod _ j, ← integral_const_mul, ← integral_const_mul, ← integral_add (h.sq.const_mul _) ((h.out a b 0).const_mul _)]
    --> ⊢ (∫ (x : Fin (n + 3) → XS), ∫ (y : Space) in (_root_.box (a - R) (b + R))ᶜ, m (((x, y).1 0).1 - (x, y).2) * ‖φ (x, y).1‖ ^ 2) / ↑(n + 2).factorial ≤ (∫ (a_1 : Fin (n + 3) → XS), ε * ‖φ a_1‖ ^ 2 + (∫ (x : Space), |m x|) * ((_root_.box a b)ᶜ.indicator 1 (a_1 0).1 * ‖φ a_1‖ ^ 2)) / ↑(n + 2).factorial
    refine div_le_div_of_nonneg_right (integral_mono j.integral_prod_left ((h.sq.const_mul _).add ((h.out a b 0).const_mul _)) fun x => ?_) (by positivity)
    --> x : Fin (n + 3) → XS
    --> ⊢ … ≤ ε * ‖φ x‖ ^ 2 + (∫ (x : Space), |m x|) * ((_root_.box a b)ᶜ.indicator 1 (x 0).1 * ‖φ x‖ ^ 2)
    simp only [integral_mul_const, ← mul_assoc, ← add_mul]
    --> ⊢ (∫ (a : Space) in (_root_.box (a - R) (b + R))ᶜ, m ((x 0).1 - a)) * ‖φ x‖ ^ 2 ≤ (ε + (∫ (x : Space), |m x|) * …) * ‖φ x‖ ^ 2
    refine mul_le_mul_of_nonneg_right (le_of_abs_le ?_) (sq_nonneg _)
    --> ⊢ |∫ (a : Space) in (_root_.box (a - R) (b + R))ᶜ, m ((x 0).1 - a)| ≤ ε + …
    by_cases e : (x 0).1 ∈ box a b
    --> e : (x 0).1 ∈ _root_.box a b
    · simpa [e] using hR (x 0).1 (box (a-R) (b+R))ᶜ fun y hy => box_far e hy (by simp) le_rfl
    --> e : (x 0).1 ∉ _root_.box a b
    · exact abs_integral_le_integral_abs.trans ((set_le mi.abs (.of_forall fun _ => abs_nonneg _) _ _).trans (by simp [e, hε.le]))
  have b3 := setIntegral_ge_of_const_le_real (c := -(c * ((∫ x, ‖φ x‖^2) / (n+3).factorial))) (box_meas (a-R) (b+R)) (box_cpt ..).measure_ne_top (fun z _ => by
    --> z : Space;  x✝ : z ∈ _root_.box (a - R) (b + R)
    --> ⊢ -(c * ((∫ (x : Fin (n + 3) → XS), ‖φ x‖ ^ 2) / ↑(n + 3).factorial)) ≤ ((fun z => w2 (⋯.st z).D) + fun z => w1 (⋯.st z).g) z
    have : (h.st z).N = (∫ x, conj (vecF φ (n+3) x) * vecF φ (n+3) x).re / (n+3).factorial := rfl
    simp only [vecF, Pi.single_eq_same, Complex.conj_mul', ← Complex.ofReal_pow, integral_complex_ofReal, Complex.ofReal_re] at this
    --> this : (⋯.st z).N = (∫ (x : Fin (n + 3) → XS), ‖φ x‖ ^ 2) / ↑(n + 3).factorial
    rw [← this, Pi.add_apply]; linarith [(v (h.st z)).1]) (a2.int.add a1.int).integrableOn
  --> b3 : -(c * ((∫ (x : Fin (n + 3) → XS), ‖φ x‖ ^ 2) / ↑(n + 3).factorial)) * volume.real (_root_.box (a - R) (b + R)) ≤ ∫ (x : Space) in _root_.box (a - R) (b + R), ((fun z => w2 (⋯.st z).D) + fun z => w1 (⋯.st z).g) x ∂volume
  have e := integral_add_compl (box_meas (a-R) (b+R)) (a2.int.add a1.int)
  --> e : ∫ (x : Space) in _root_.box (a - R) (b + R), ((fun z => w2 (⋯.st z).D) + fun z => w1 (⋯.st z).g) x ∂volume + ∫ (x : Space) in (_root_.box (a - R) (b + R))ᶜ, ((fun z => w2 (⋯.st z).D) + fun z => w1 (⋯.st z).g) x ∂volume = ∫ (x : Space), ((fun z => w2 (⋯.st z).D) + fun z => w1 (⋯.st z).g) x ∂volume
  rw [integral_add' a2.int a1.int] at e
  --> e : … = (∫ (a : Space), w2 (⋯.st a).D) + ∫ (a : Space), w1 (⋯.st a).g
  rw [box_vol (by linarith)] at b3
  --> b3 : … * (b + R - (a - R)) ^ 3 ≤ …
  rw [integral_neg] at b0
  --> b0 : -∫ (a : Space) in (_root_.box (a - R) (b + R))ᶜ, w2 (⋯.st a).D + w1 (⋯.st a).g ≤ …
  simp only [Pi.add_apply] at e b3
  --> b3 : … ≤ ∫ (x : Space) in _root_.box (a - R) (b + R), w2 (⋯.st x).D + w1 (⋯.st x).g ∂volume
  --> e : ∫ (x : Space) in _root_.box (a - R) (b + R), w2 (⋯.st x).D + w1 (⋯.st x).g ∂volume + ∫ (x : Space) in (_root_.box (a - R) (b + R))ᶜ, w2 (⋯.st x).D + w1 (⋯.st x).g ∂volume = (∫ (z : Space), w2 (⋯.st z).D) + ∫ (z : Space), w1 (⋯.st z).g
  have t := add_le_add (add_le_add b2 b1) b0
  rw [← e, add_neg_cancel_right] at t
  refine (mul_nonneg (sub_nonneg.2 (b3.trans t)) (n+3).factorial.cast_nonneg).trans (le_of_eq ?_)
  rw [Nat.factorial_succ (n+2), Nat.factorial_succ (n+1)]; push_cast; field_simp; ring

lemma int_perm {X} [MeasureSpace X] [SigmaFinite (volume : Measure X)] {N} (e : Equiv.Perm (Fin N)) (f : (Fin N → X) → ℝ) : ∫ x, f (x ∘ e) = ∫ x, f x :=
  (volume_measurePreserving_piCongrLeft (fun _ => X) e).symm.integral_comp' f
lemma Fermi.swap {N} {φ : (Fin N → XS) → ℂ} (h : Fermi φ) (i j) (f : _ → ℝ) : ∫ x, f x * ‖φ x‖^2 = ∫ x, f (x ∘ Equiv.swap i j) * ‖φ x‖^2 := by
  by_cases e : i = j
  --> e : i = j
  · simp [e]
  --> e : ¬i = j
  · rw [← int_perm (Equiv.swap i j)]; /-> ⊢ ∫ (x : Fin N → XS), f (x ∘ ⇑(Equiv.swap i j)) * ‖φ (x ∘ ⇑(Equiv.swap i j))‖ ^ 2 = … -/ simp [h.anti i j e]

theorem global_bound {W k c V} {μ b : ℝ} (v : Valid W k c) (H2 : TwoB W (V · / 2)) (hV : Short V) (H1 : ∀ p, Om * k p ≤ ‖p‖^2 / 2.6^2 / 2 - μ)
    (hb : b < μ - c/dens + V 0/2 - dens * (∫ x, V x)/2) : ∀ᶠ n : ℕ in atTop, ∀ N, N = n^3 → ∀ φ : (Fin N → XS) → ℂ, Wave V φ →
    Integrable (fun x => coulomb n (fun i => (x i).1) * ‖φ x‖^2) →
    N * b * ∫ x, ‖φ x‖^2 ≤ (∑ i, ∫ x, kap φ i x)/2 + ∫ x, coulomb n (fun i => (x i).1) * ‖φ x‖^2 := by
  obtain ⟨ε, hε, eb⟩ : ∃ ε > 0, b = μ - c/dens + V 0/2 - dens * (∫ x, V x)/2 - 5*ε := ⟨_, div_pos (sub_pos.2 hb) (show 0 < 5 by simp), by ring⟩
  obtain ⟨C, C0, R, R0, H⟩ := local_bound v H2 hV.int H1 hε
  --> C : ℝ;  C0 : C ≥ 0;  R : ℝ;  R0 : R ≥ 0
  --> H : ∀ (n : ℕ) (φ : (Fin (n + 3) → XS) → ℂ), Wave V φ → ∀ (a b : ℝ), a ≤ b → 0 ≤ (↑n + 3) * ((((↑n + 2) * ∫ (x : Fin (n + 3) → XS), V ((x 0).1 - (x 1).1) * ‖φ x‖ ^ 2) / 2 + (∫ (x : Fin (n + 3) → XS), kap φ 0 x) / 2 + (ε - μ) * ∫ (x : Fin (n + 3) → XS), ‖φ x‖ ^ 2) + C * ∫ (x : Fin (n + 3) → XS), (_root_.box a b)ᶜ.indicator 1 (x 0).1 * ‖φ x‖ ^ 2) + c * (b + R - (a - R)) ^ 3 * ∫ (x : Fin (n + 3) → XS), ‖φ x‖ ^ 2
  obtain ⟨S, S0, low⟩ := hV.low C0 hε
  --> S : ℝ;  S0 : S ≥ 0
  --> low : ∀ᶠ (n : ℕ) in atTop, ∀ (N : ℕ), N = n ^ 3 → ∀ (x : Fin N → Space), (∑ i, ∑ j, V (x i - x j)) / 2 - ↑N * ((_root_.dens * ∫ (x : Space), V x) / 2 + 3 * ε) + C * ∑ i, (_root_.box (-S) (6.448 * ↑n + S))ᶜ.indicator 1 (x i) ≤ coulomb n x
  have dp := dens_pos
  --> dp : 0 < _root_.dens
  filter_upwards [low, eventually_ge_atTop 3, side_top.eventually (cube_ev (a := c) (b := (c/dens+ε)*dens) (by field_simp; nlinarith) (2*R+2*S) 0)] with n low n3 vol N hN φ h ci
  --> n : ℕ
  --> low : ∀ (N : ℕ), N = n ^ 3 → ∀ (x : Fin N → Space), (∑ i, ∑ j, V (x i - x j)) / 2 - ↑N * ((_root_.dens * ∫ (x : Space), V x) / 2 + 3 * ε) + C * ∑ i, (_root_.box (-S) (6.448 * ↑n + S))ᶜ.indicator 1 (x i) ≤ coulomb n x
  --> n3 : 3 ≤ n
  --> vol : c * (6.448 * ↑n + (2 * R + 2 * S)) ^ 3 ≤ (c / _root_.dens + ε) * _root_.dens * (6.448 * ↑n + 0) ^ 3
  --> N : ℕ;  hN : N = n ^ 3;  φ : (Fin N → XS) → ℂ;  h : Wave V φ
  --> ci : Integrable (fun x => (coulomb n fun i => (x i).1) * ‖φ x‖ ^ 2) volume
  obtain ⟨m, rfl⟩ := Nat.exists_eq_add_of_le' (show 3 ≤ N by grw [hN, ← n3]; /-> ⊢ 3 ≤ 3 ^ 3 -/ simp)
  --> m : ℕ;  hN : m + 3 = n ^ 3;  φ : (Fin (m + 3) → XS) → ℂ
  --> ⊢ ↑(m + 3) * b * ∫ (x : Fin (m + 3) → XS), ‖φ x‖ ^ 2 ≤ (∑ i, ∫ (x : Fin (m + 3) → XS), kap φ i x) / 2 + ∫ (x : Fin (m + 3) → XS), …
  replace H := H m φ h (-S) (6.448*n+S) (by linarith [n.cast_nonneg (α := ℝ)])
  --> H : 0 ≤ (↑m + 3) * ((((↑m + 2) * ∫ (x : Fin (m + 3) → XS), V ((x 0).1 - (x 1).1) * ‖φ x‖ ^ 2) / 2 + (∫ (x : Fin (m + 3) → XS), kap φ 0 x) / 2 + (ε - μ) * ∫ (x : Fin (m + 3) → XS), ‖φ x‖ ^ 2) + C * ∫ (x : Fin (m + 3) → XS), (_root_.box (-S) (6.448 * ↑n + S))ᶜ.indicator 1 (x 0).1 * ‖φ x‖ ^ 2) + c * (6.448 * ↑n + S + R - (-S - R)) ^ 3 * ∫ (x : Fin (m + 3) → XS), ‖φ x‖ ^ 2
  rw [add_zero, mul_assoc, dens_side, ← Nat.cast_pow, ← hN] at vol
  --> vol : c * (6.448 * ↑n + (2 * R + 2 * S)) ^ 3 ≤ (c / _root_.dens + ε) * ↑(m + 3)
  have e1 (i) : ∫ x, kap φ i x = ∫ x, kap φ 0 x := by
    by_cases e : i = 0
    --> e : i = 0
    · rw [e]
    --> e : ¬i = 0
    rw [← int_perm (Equiv.swap i 0)]; congr 1; ext x
    --> x : Fin (m + 3) → XS  ⊢ kap φ i (x ∘ ⇑(Equiv.swap i 0)) = kap φ 0 x
    have (y : XS) : Function.update (x ∘ Equiv.swap i 0) i y = Function.update x 0 y ∘ Equiv.swap i 0 := by simp [Function.update_comp_equiv]
    simp only [kap, this, h.anti i 0 e]; /-> ⊢ ∑ x_1, ‖(fderiv ℝ (fun y => -φ (Function.update x 0 (y, ((x ∘ ⇑(Equiv.swap i 0)) i).2))) ((x ∘ ⇑(Equiv.swap i 0)) i).1) (EuclideanSpace.single x_1 1)‖ ^ 2 = ∑ d, ‖(fderiv ℝ (fun y => φ (Function.update x 0 (y, (x 0).2))) (x 0).1) (EuclideanSpace.single d 1)‖ ^ 2 -/ simp
  have e2 (g : Space → ℝ) (i) : ∫ x, g (x i).1 * ‖φ x‖^2 = ∫ x, g (x 0).1 * ‖φ x‖^2 := by rw [h.swap i 0]; /-> ⊢ ∫ (x : Fin (m + 3) → XS), g ((x ∘ ⇑(Equiv.swap i 0)) i).1 * ‖φ x‖ ^ 2 = … -/ simp
  have e3 (i) : ∑ j, ∫ x, V ((x i).1 - (x j).1) * ‖φ x‖^2 = V 0 * (∫ x, ‖φ x‖^2) + (m+2) * ∫ x, V ((x 0).1 - (x 1).1) * ‖φ x‖^2 := by
    rw [Fintype.sum_equiv (Equiv.swap i 0) _ (fun j => ∫ x, V ((x 0).1 - (x j).1) * ‖φ x‖^2) fun j => by rw [h.swap i 0]; simp, Fin.sum_univ_succ,
      sum_congr rfl (g := fun _ => ∫ x, V ((x 0).1 - (x 1).1) * ‖φ x‖^2) fun j _ => by
        --> j : Fin (m + 2);  x✝ : j ∈ univ
        --> ⊢ ∫ (x : Fin (m + 3) → XS), V ((x 0).1 - (x j.succ).1) * ‖φ x‖ ^ 2 = …
        rw [h.swap j.succ 1]; /-> ⊢ ∫ (x : Fin (m + 3) → XS), V (((x ∘ ⇑(Equiv.swap j.succ 1)) 0).1 - ((x ∘ ⇑(Equiv.swap j.succ 1)) j.succ).1) * ‖φ x‖ ^ 2 = … -/ simp [Equiv.swap_apply_of_ne_of_ne (Fin.succ_ne_zero j).symm zero_ne_one]]
    --> ⊢ (∫ (x : Fin (m + 3) → XS), V ((x 0).1 - (x 0).1) * ‖φ x‖ ^ 2) + ∑ x, … = (V 0 * ∫ (x : Fin (m + 3) → XS), ‖φ x‖ ^ 2) + (↑m + 2) * ∫ (x : Fin (m + 3) → XS), V ((x 0).1 - (x 1).1) * ‖φ x‖ ^ 2
    simp [integral_const_mul]
  have i1 := (integrable_finset_sum univ fun i _ => integrable_finset_sum univ fun j _ => h.vi i j).div_const 2
  --> i1 : Integrable (fun x => (∑ i, ∑ i_1, V ((x i).1 - (x i_1).1) * ‖φ x‖ ^ 2) / 2) volume
  have i2 := h.sq.const_mul ((m+3 : ℕ) * (dens * (∫ x, V x)/2 + 3*ε))
  --> i2 : Integrable (fun x => ↑(m + 3) * ((_root_.dens * ∫ (x : Space), V x) / 2 + 3 * ε) * ‖φ x‖ ^ 2) volume
  have i3 := (integrable_finset_sum univ fun i _ => h.out (-S) (6.448*n+S) i).const_mul C
  --> i3 : Integrable (fun x => C * ∑ i, (_root_.box (-S) (6.448 * ↑n + S))ᶜ.indicator 1 (x i).1 * ‖φ x‖ ^ 2) volume
  have t := integral_mono ((i1.sub i2).add i3) ci fun x => by
    --> x : Fin (m + 3) → XS
    --> ⊢ (((fun x => (∑ i, ∑ i_1, V ((x i).1 - (x i_1).1) * ‖φ x‖ ^ 2) / 2) - fun x => ↑(m + 3) * ((_root_.dens * ∫ (x : Space), V x) / 2 + 3 * ε) * ‖φ x‖ ^ 2) + fun x => C * ∑ i, (_root_.box (-S) (6.448 * ↑n + S))ᶜ.indicator 1 (x i).1 * ‖φ x‖ ^ 2) x ≤ …
    simp only [Pi.add_apply, Pi.sub_apply, ← sum_mul]; /-> ⊢ (∑ i, ∑ i_1, V ((x i).1 - (x i_1).1)) * ‖φ x‖ ^ 2 / 2 - … + C * ((∑ i, …) * ‖φ x‖ ^ 2) ≤ … -/ linear_combination ‖φ x‖^2 * low _ hN fun i => (x i).1
  --> t : ∫ (x : Fin (m + 3) → XS), (((fun x => (∑ i, ∑ i_1, V ((x i).1 - (x i_1).1) * ‖φ x‖ ^ 2) / 2) - fun x => ↑(m + 3) * ((_root_.dens * ∫ (x : Space), V x) / 2 + 3 * ε) * ‖φ x‖ ^ 2) + fun x => C * ∑ i, (_root_.box (-S) (6.448 * ↑n + S))ᶜ.indicator 1 (x i).1 * ‖φ x‖ ^ 2) x ∂volume ≤ ∫ (x : Fin (m + 3) → XS), (coulomb n fun i => (x i).1) * ‖φ x‖ ^ 2 ∂volume
  rw [integral_add' (i1.sub i2) i3, integral_sub' i1 i2, integral_div, integral_const_mul, integral_const_mul,
    integral_finset_sum _ fun i _ => integrable_finset_sum univ fun j _ => h.vi i j, integral_finset_sum _ fun i _ => h.out _ _ i,
    sum_congr rfl fun i _ => (integral_finset_sum _ fun j _ => h.vi i j).trans (e3 i), sum_congr rfl fun i _ => e2 _ i] at t
  --> t : (∑ i, ((V 0 * ∫ (x : Fin (m + 3) → XS), ‖φ x‖ ^ 2) + (↑m + 2) * ∫ (x : Fin (m + 3) → XS), V ((x 0).1 - (x 1).1) * ‖φ x‖ ^ 2)) / 2 - … * ∫ (a : Fin (m + 3) → XS), ‖φ a‖ ^ 2 ∂volume + C * ∑ i, ∫ (x : Fin (m + 3) → XS), … 1 (x 0).1 * ‖φ x‖ ^ 2 ≤ …
  rw [sum_congr rfl fun i _ => e1 i, eb]
  --> ⊢ ↑(m + 3) * (μ - c / _root_.dens + V 0 / 2 - (_root_.dens * ∫ (x : Space), V x) / 2 - 5 * ε) * ∫ (x : Fin (m + 3) → XS), ‖φ x‖ ^ 2 ≤ (∑ i, ∫ (x : Fin (m + 3) → XS), kap φ 0 x) / 2 + …
  simp only [sum_const, card_fin, nsmul_eq_mul, Nat.cast_add, Nat.cast_ofNat] at t vol ⊢
  --> t : (↑m + 3) * … / 2 - (↑m + 3) * … * ∫ (x : Fin (m + 3) → XS), ‖φ x‖ ^ 2 ∂volume + C * ((↑m + 3) * …) ≤ …
  --> vol : c * (6.448 * ↑n + (2 * R + 2 * S)) ^ 3 ≤ (c / _root_.dens + ε) * (↑m + 3)
  --> ⊢ (↑m + 3) * … * ∫ (x : Fin (m + 3) → XS), ‖φ x‖ ^ 2 ≤ ((↑m + 3) * ∫ (x : Fin (m + 3) → XS), kap φ 0 x) / 2 + …
  linear_combination H + t + (∫ x, ‖φ x‖^2) * vol

lemma bridge {N} {G : (Fin N → Bool) → (Fin N → Space) → ℝ} (h : ∀ s, Integrable (G s)) :
    Integrable (fun x : Fin N → XS => G (fun i => (x i).2) fun i => (x i).1) ∧ ∫ x : Fin N → XS, G (fun i => (x i).2) (fun i => (x i).1) = ∑ s, ∫ x, G s x := by
  have mp := volume_measurePreserving_arrowProdEquivProdArrow Space Bool (Fin N)
  --> mp : MeasurePreserving (⇑(MeasurableEquiv.arrowProdEquivProdArrow Space Bool (Fin N))) volume volume
  have i (s) := (h s).mul_prod (Integrable.of_finite (μ := volume) (f := fun t => if t = s then (1:ℝ) else 0))
  --> i : ∀ (s : Fin N → Bool), Integrable (fun z => G s z.1 * if z.2 = s then 1 else 0) (volume.prod volume)
  have a := integrable_finset_sum univ fun s _ => i s
  --> a : Integrable (fun a => ∑ i, G i a.1 * if a.2 = i then 1 else 0) (volume.prod volume)
  have b := integral_finset_sum univ fun s _ => i s
  --> b : ∫ (a : (Fin N → Space) × (Fin N → Bool)), ∑ i, G i a.1 * if a.2 = i then 1 else 0 ∂volume.prod volume = ∑ i, ∫ (a : (Fin N → Space) × (Fin N → Bool)), G i a.1 * if a.2 = i then 1 else 0 ∂volume.prod volume
  rw [sum_congr rfl fun s _ => integral_prod_mul (G s) fun t => if t = s then (1:ℝ) else 0] at b
  --> b : … = ∑ s, (∫ (x : Fin N → Space), G s x ∂volume) * ∫ (y : Fin N → Bool), if y = s then 1 else 0 ∂volume
  simp only [mul_ite, mul_one, mul_zero, Fintype.sum_ite_eq] at a b
  --> a : Integrable (fun a => G a.2 a.1) (volume.prod volume)
  --> b : ∫ (a : (Fin N → Space) × (Fin N → Bool)), G a.2 a.1 ∂volume.prod volume = …
  refine ⟨mp.integrable_comp_of_integrable a, (mp.integral_comp' fun p => G p.2 p.1).trans (b.trans ?_)⟩
  --> ⊢ ∑ s, (∫ (x : Fin N → Space), G s x ∂volume) * ∫ (y : Fin N → Bool), if y = s then 1 else 0 ∂volume = ∑ s, ∫ (x : Fin N → Space), G s x
  simp [integral_fintype, Measure.real, volume_pi, vol_bool]

lemma perm_sign {N} {s : Fin N → Bool} {ψ : (Fin N → Space) → ℝ} (h : ∀ i j, i ≠ j → s i = s j → ∀ x, ψ (x ∘ Equiv.swap i j) = -ψ x)
    (π : Equiv.Perm (Fin N)) (e : s ∘ π = s) (x) : ψ (x ∘ π) = π.sign * ψ x := …  -- left out, as it's proved elsewhere

lemma spinor {N} {s : Fin N → Bool} {ψ : (Fin N → Space) → ℝ} (h : ∀ i j, i ≠ j → s i = s j → ∀ x, ψ (x ∘ Equiv.swap i j) = -ψ x) :
    ∃ (a : (Fin N → Bool) → ℝ) (p : (Fin N → Bool) → Equiv.Perm (Fin N)), a s ≠ 0 ∧
      ∀ i j, i ≠ j → ∀ t (x : Fin N → Space), a (t ∘ Equiv.swap i j) * ψ ((x ∘ Equiv.swap i j) ∘ p (t ∘ Equiv.swap i j)) = -(a t * ψ (x ∘ p t)) := by
  have (t : Fin N → Bool) : ∃ (a : ℝ) (p : Equiv.Perm (Fin N)), (t = s → a ≠ 0) ∧
      ∀ x, a * ψ (x ∘ p) = ∑ π ∈ univ.filter (fun π : Equiv.Perm (Fin N) => t ∘ π = s), π.sign * ψ (x ∘ π) := by
    by_cases e : ∃ p : Equiv.Perm (Fin N), t ∘ p = s
    --> e : ∃ p, t ∘ ⇑p = s
    · obtain ⟨p, e⟩ := e
      --> p : Equiv.Perm (Fin N);  e : t ∘ ⇑p = s
      refine ⟨∑ π ∈ univ.filter (fun π : Equiv.Perm (Fin N) => t ∘ π = s), p.sign, p, fun _ => by simpa using ⟨p, e⟩, fun x => ?_⟩
      --> x : Fin N → Space  ⊢ (∑ π with t ∘ ⇑π = s, ↑↑(Equiv.Perm.sign p)) * ψ (x ∘ ⇑p) = …
      rw [sum_mul]; refine sum_congr rfl fun π k => ?_
      --> π : Equiv.Perm (Fin N);  k : π ∈ {π | t ∘ ⇑π = s}
      --> ⊢ ↑↑(Equiv.Perm.sign p) * ψ (x ∘ ⇑p) = ↑↑(Equiv.Perm.sign π) * ψ (x ∘ ⇑π)
      have := perm_sign h (p⁻¹ * π) (.trans (by simp [← e, Function.comp_def]) (mem_filter.1 k).2) (x ∘ p)
      --> this : ψ ((x ∘ ⇑p) ∘ ⇑(p⁻¹ * π)) = ↑↑(Equiv.Perm.sign (p⁻¹ * π)) * ψ (x ∘ ⇑p)
      rw [show (x ∘ p) ∘ ⇑(p⁻¹ * π) = x ∘ π by simp [Function.comp_def]] at this
      --> this : ψ (x ∘ ⇑π) = ↑↑(Equiv.Perm.sign (p⁻¹ * π)) * ψ (x ∘ ⇑p)
      rw [this]; /-> ⊢ ↑↑(Equiv.Perm.sign p) * ψ (x ∘ ⇑p) = ↑↑(Equiv.Perm.sign π) * (↑↑(Equiv.Perm.sign (p⁻¹ * π)) * ψ (x ∘ ⇑p)) -/ rcases Int.units_eq_one_or π.sign with c | c <;> simp [c]
    --> e : ¬∃ p, t ∘ ⇑p = s
    · exact ⟨0, 1, fun k => (e ⟨1, k⟩).elim, by simp [not_exists.1 e]⟩
  choose a p h1 h2 using this
  --> a : (Fin N → Bool) → ℝ;  p : (Fin N → Bool) → Equiv.Perm (Fin N)
  --> h1 : ∀ (t : Fin N → Bool), t = s → a t ≠ 0
  --> h2 : ∀ (t : Fin N → Bool) (x : Fin N → Space), a t * ψ (x ∘ ⇑(p t)) = ∑ π with t ∘ ⇑π = s, ↑↑(Equiv.Perm.sign π) * ψ (x ∘ ⇑π)
  refine ⟨a, p, h1 s rfl, fun i j e t x => ?_⟩
  --> i j : Fin N;  e : i ≠ j;  t : Fin N → Bool;  x : Fin N → Space
  rw [h2, h2, ← sum_neg_distrib]
  --> ⊢ ∑ π with (t ∘ ⇑(Equiv.swap i j)) ∘ ⇑π = s, ↑↑(Equiv.Perm.sign π) * ψ ((x ∘ ⇑(Equiv.swap i j)) ∘ ⇑π) = ∑ x_1 with t ∘ ⇑x_1 = s, -(↑↑(Equiv.Perm.sign x_1) * ψ (x ∘ ⇑x_1))
  exact sum_equiv (Equiv.mulLeft (Equiv.swap i j)) (by simp [Function.comp_assoc]) (by simp [Function.comp_assoc, e])

theorem claim {W k c V} {μ b : ℝ} (v : Valid W k c) (H2 : TwoB W (V · / 2)) (hV : Short V) (H1 : ∀ p, Om * k p ≤ ‖p‖^2 / 2.6^2 / 2 - μ)
    (hb : b < μ - c/dens + V 0/2 - dens * (∫ x, V x)/2) : Claim b := by
  filter_upwards [global_bound v H2 hV H1 hb] with n H
  --> n : ℕ
  --> H : ∀ (N : ℕ), N = n ^ 3 → ∀ (φ : (Fin N → XS) → ℂ), Wave V φ → Integrable (fun x => (coulomb n fun i => (x i).1) * ‖φ x‖ ^ 2) volume → ↑N * b * ∫ (x : Fin N → XS), ‖φ x‖ ^ 2 ≤ (∑ i, ∫ (x : Fin N → XS), kap φ i x) / 2 + ∫ (x : Fin N → XS), (coulomb n fun i => (x i).1) * ‖φ x‖ ^ 2
  --> ⊢ ∀ (ψ : (Fin (n ^ 3) → Space) → ℝ), IsState (n ^ 3) (n ^ 3 / 2) ψ → ↑n ^ 3 * b ≤ energy (coulomb n) ψ
  replace H := H _ rfl
  --> H : ∀ (φ : (Fin (n ^ 3) → XS) → ℂ), Wave V φ → … → ↑(n ^ 3) * b * ∫ (x : Fin (n ^ 3) → XS), ‖φ x‖ ^ 2 ≤ (∑ i, ∫ (x : Fin (n ^ 3) → XS), kap φ i x) / 2 + ∫ (x : Fin (n ^ 3) → XS), …
  rw [← Nat.cast_pow]; generalize n^3/2 = up; generalize n^3 = N at H
  --> up N : ℕ
  --> H : ∀ (φ : (Fin N → XS) → ℂ), Wave V φ → … → ↑N * b * ∫ (x : Fin N → XS), ‖φ x‖ ^ 2 ≤ (∑ i, ∫ (x : Fin N → XS), kap φ i x) / 2 + ∫ (x : Fin N → XS), …
  --> ⊢ ∀ (ψ : (Fin N → Space) → ℝ), IsState N up ψ → ↑N * b ≤ energy (coulomb n) ψ
  rintro ψ ⟨sm, cs, an, one⟩
  --> ψ : (Fin N → Space) → ℝ;  sm : ContDiff ℝ (↑⊤) ψ;  cs : HasCompactSupport ψ
  --> an : ∀ (i j : Fin N), i ≠ j → (↑i < up ↔ ↑j < up) → ∀ (x : Fin N → Space), ψ (x ∘ ⇑(Equiv.swap i j)) = -ψ x
  --> one : ∫ (x : Fin N → Space), ψ x ^ 2 = 1
  obtain ⟨a, p, a0, ha⟩ := spinor (s := fun i : Fin N => i.1 < up) fun i j e k => an i j e (by simpa using k)
  --> a : (Fin N → Bool) → ℝ;  p : (Fin N → Bool) → Equiv.Perm (Fin N)
  --> a0 : (a fun i => decide (↑i < up)) ≠ 0
  --> ha : ∀ (i j : Fin N), i ≠ j → ∀ (t : Fin N → Bool) (x : Fin N → Space), a (t ∘ ⇑(Equiv.swap i j)) * ψ ((x ∘ ⇑(Equiv.swap i j)) ∘ ⇑(p (t ∘ ⇑(Equiv.swap i j)))) = -(a t * ψ (x ∘ ⇑(p t)))
  let φ (x : Fin N → XS) : ℂ := (a (fun i => (x i).2) * ψ ((fun i => (x i).1) ∘ p fun i => (x i).2) : ℝ)
  let D (i : Fin N) (x : Fin N → Space) := ∑ k, fderiv ℝ ψ x (Pi.single i (EuclideanSpace.single k 1))^2
  have cψ := sm.continuous
  --> cψ : Continuous ψ
  have cp (π : Equiv.Perm (Fin N)) {f : (Fin N → Space) → ℝ} (h : Cc f) : Cc fun x => f (x ∘ π) :=
    h.comp (fun x i => x (π i)) fun x i => x (π.symm i)
  have csq {f : (Fin N → Space) → ℝ} (h : Cc f) : Cc (f ·^2) := ⟨h.c.pow 2, h.s.mono (by simp)⟩
  have c2 (π) := csq (cp π ⟨cψ, cs⟩)
  --> c2 : ∀ (π : Equiv.Perm (Fin N)), Cc fun x => ψ (x ∘ ⇑π) ^ 2
  have iD (π : Equiv.Perm (Fin N)) (i) : Integrable fun x => D i (x ∘ π) := integrable_finset_sum _ fun k _ =>
    have h := csq (cp π ⟨(sm.continuous_fderiv (by simp)).clm_apply continuous_const, cs.fderiv_apply ℝ (Pi.single i (EuclideanSpace.single k 1))⟩)
    h.c.integrable_of_hasCompactSupport h.s
  have nφ (x) : ‖φ x‖^2 = a (fun i => (x i).2)^2 * ψ ((fun i => (x i).1) ∘ p fun i => (x i).2)^2 := by simp [φ, mul_pow]
  have uφ (x i s y) : φ (Function.update x i (y, s)) = (a (Function.update (fun i => (x i).2) i s) *
      ψ (Function.update ((fun i => (x i).1) ∘ p (Function.update (fun i => (x i).2) i s)) ((p (Function.update (fun i => (x i).2) i s)).symm i) y) : ℝ) := by
    simp only [φ, Function.apply_update fun _ => Prod.fst, Function.apply_update fun _ => Prod.snd, Function.update_comp_equiv]
  have kφ (i) : kap φ i = fun x => a (fun i => (x i).2)^2 * D ((p fun i => (x i).2).symm i) ((fun i => (x i).1) ∘ p fun i => (x i).2) := by
    ext x
    --> x : Fin N → XS  ⊢ kap φ i x = …
    simp only [kap, uφ, Function.update_eq_self i fun i => (x i).2, D, mul_sum]
    --> ⊢ ∑ x_1, ‖(fderiv ℝ (fun y => ↑((a fun i => (x i).2) * ψ (Function.update … ((Equiv.symm (p fun i => (x i).2)) i) y))) (x i).1) (EuclideanSpace.single x_1 1)‖ ^ 2 = ∑ i_1, (a fun i => (x i).2) ^ 2 * (fderiv ℝ ψ ((fun i => (x i).1) ∘ ⇑(p fun i => (x i).2))) (Pi.single ((Equiv.symm (p fun i => (x i).2)) i) (EuclideanSpace.single i_1 1)) ^ 2
    generalize p _ = π; generalize a _ = t
    --> π : Equiv.Perm (Fin N);  t : ℝ
    --> ⊢ ∑ x_1, ‖(fderiv ℝ (fun y => ↑(t * ψ (Function.update ((fun i => (x i).1) ∘ ⇑π) ((Equiv.symm π) i) y))) (x i).1) (EuclideanSpace.single x_1 1)‖ ^ 2 = ∑ i_1, t ^ 2 * (fderiv ℝ ψ ((fun i => (x i).1) ∘ ⇑π)) (Pi.single ((Equiv.symm π) i) (EuclideanSpace.single i_1 1)) ^ 2
    rw [show (x i).1 = ((fun i => (x i).1) ∘ π) (π.symm i) by simp]
    --> ⊢ ∑ x_1, ‖(fderiv ℝ … (((fun i => (x i).1) ∘ ⇑π) ((Equiv.symm π) i))) (EuclideanSpace.single x_1 1)‖ ^ 2 = …
    generalize _ ∘ π = z; generalize π.symm i = j
    --> z : Fin N → Space;  j : Fin N
    --> ⊢ ∑ x, ‖(fderiv ℝ (fun y => ↑(t * ψ (Function.update z j y))) (z j)) (EuclideanSpace.single x 1)‖ ^ 2 = ∑ i, t ^ 2 * (fderiv ℝ ψ z) (Pi.single j (EuclideanSpace.single i 1)) ^ 2
    have := (Complex.ofRealCLM.hasFDerivAt.comp _ (((sm.differentiable (by simp) _).hasFDerivAt.comp _ (hasFDerivAt_update (𝕜 := ℝ) z (i := j) (z j))).const_mul t)).fderiv
    --> this : fderiv ℝ (⇑Complex.ofRealCLM ∘ fun y => t * (ψ ∘ Function.update z j) y) (z j) = Complex.ofRealCLM ∘SL (t • fderiv ℝ ψ (Function.update z j (z j)) ∘SL ContinuousLinearMap.pi (Pi.single j (ContinuousLinearMap.id ℝ Space)))
    simp only [Function.comp_def, Complex.ofRealCLM_apply] at this
    --> this : fderiv ℝ (fun x => ↑(t * ψ (Function.update z j x))) (z j) = …
    rw [this]; refine sum_congr rfl fun d _ => ?_
    --> d : Fin 3;  x✝ : d ∈ univ
    --> ⊢ ‖(Complex.ofRealCLM ∘SL (t • fderiv ℝ ψ (Function.update z j (z j)) ∘SL ContinuousLinearMap.pi (Pi.single j (ContinuousLinearMap.id ℝ Space)))) (EuclideanSpace.single d 1)‖ ^ 2 = t ^ 2 * (fderiv ℝ ψ z) (Pi.single j (EuclideanSpace.single d 1)) ^ 2
    have e (v : Space) : (ContinuousLinearMap.pi (Pi.single j (.id ℝ Space)) : Space →L[ℝ] Fin N → Space) v = Pi.single j v := by
      funext l; /-> l : Fin N  ⊢ (ContinuousLinearMap.pi (Pi.single j (ContinuousLinearMap.id ℝ Space))) v l = Pi.single j v l -/ by_cases c : l = j <;> simp [c]
    simp only [ContinuousLinearMap.comp_apply, ContinuousLinearMap.smul_apply, e]; /-> ⊢ ‖Complex.ofRealCLM (t • (fderiv ℝ ψ (Function.update z j (z j))) …)‖ ^ 2 = t ^ 2 * (fderiv ℝ ψ z) (Pi.single j (EuclideanSpace.single d 1)) ^ 2 -/ simp [mul_pow]
  have bK (i) := bridge fun s => (iD (p s) ((p s).symm i)).const_mul (a s^2)
  --> bK : ∀ (i : Fin N), Integrable (fun x => (a fun i => (x i).2) ^ 2 * D ((Equiv.symm (p fun i => (x i).2)) i) ((fun i => (x i).1) ∘ ⇑(p fun i => (x i).2))) volume ∧ ∫ (x : Fin N → XS), (a fun i => (x i).2) ^ 2 * D ((Equiv.symm (p fun i => (x i).2)) i) ((fun i => (x i).1) ∘ ⇑(p fun i => (x i).2)) = ∑ s, ∫ (x : Fin N → Space), a s ^ 2 * D ((Equiv.symm (p s)) i) (x ∘ ⇑(p s))
  have bV {f : (Fin N → Space) → ℝ} (h : ∀ π : Equiv.Perm (Fin N), Integrable fun x => f x * ψ (x ∘ π)^2) :
      Integrable (fun x => f (fun i => (x i).1) * ‖φ x‖^2) ∧ ∫ x, f (fun i => (x i).1) * ‖φ x‖^2 = ∑ s, a s^2 * ∫ x, f x * ψ (x ∘ p s)^2 := by
    simpa only [nφ, mul_left_comm (f _), integral_const_mul] using bridge fun s => (h (p s)).const_mul (a s^2)
  have bC := bV fun π => hV.coul_int (c2 π).c (c2 π).s n
  --> bC : Integrable (fun x => (coulomb n fun i => (x i).1) * ‖φ x‖ ^ 2) volume ∧ ∫ (x : Fin N → XS), (coulomb n fun i => (x i).1) * ‖φ x‖ ^ 2 = ∑ s, a s ^ 2 * ∫ (x : Fin N → Space), coulomb n x * ψ (x ∘ ⇑(p s)) ^ 2
  have b1 := (bV (f := fun _ => 1) fun π => ((c2 π).c.integrable_of_hasCompactSupport (c2 π).s).const_mul 1).2
  --> b1 : ∫ (x : Fin N → XS), 1 * ‖φ x‖ ^ 2 = ∑ s, a s ^ 2 * ∫ (x : Fin N → Space), 1 * ψ (x ∘ ⇑(p s)) ^ 2
  have := H φ ⟨⟨⟨?_, ?_⟩, fun i j e x => ?_⟩, fun x i s => ?_, fun i => kφ i ▸ (bK i).1, fun i j => (bV fun π => pair_int hV.int (c2 π).c (c2 π).s i j).1⟩ bC.1
  --> this : ↑N * b * ∫ (x : Fin N → XS), ‖φ x‖ ^ 2 ≤ (∑ i, ∫ (x : Fin N → XS), kap φ i x) / 2 + ∫ (x : Fin N → XS), (coulomb n fun i => (x i).1) * ‖φ x‖ ^ 2
  · have e (π : Equiv.Perm (Fin N)) : ∫ x, coulomb n x * ψ (x ∘ π)^2 = ∫ x, coulomb n x * ψ x^2 := by
      rw [← int_perm π fun x => coulomb n x * ψ x^2]; congr 1; ext x
      --> x : Fin N → Space  ⊢ coulomb n x * ψ (x ∘ ⇑π) ^ 2 = coulomb n (x ∘ ⇑π) * ψ (x ∘ ⇑π) ^ 2
      simp only [coulomb_eq, Function.comp_apply]
      rw [Equiv.sum_comp π fun i => pot _ _ (x i), Equiv.sum_comp π fun i => ∑ j, 1/‖x i - x (π j)‖]
      simp only [fun i => Equiv.sum_comp π fun j => 1/‖x i - x j‖]
    simp only [one_mul, int_perm _ (ψ ·^2), one, mul_one] at b1
    --> b1 : ∫ (x : Fin N → XS), ‖φ x‖ ^ 2 = ∑ x, a x ^ 2
    simp only [kφ, (bK _).2, bC.2, b1, e, integral_const_mul, int_perm] at this
    --> this : ↑N * b * ∑ x, a x ^ 2 ≤ (∑ x, ∑ x_1, a x_1 ^ 2 * ∫ (x_2 : Fin N → Space), D ((Equiv.symm (p x_1)) x) x_2) / 2 + ∑ x, a x ^ 2 * ∫ (x : Fin N → Space), coulomb n x * ψ x ^ 2
    rw [sum_comm] at this
    --> this : ↑N * b * ∑ x, a x ^ 2 ≤ (∑ y, ∑ x, a y ^ 2 * ∫ (x_1 : Fin N → Space), D ((Equiv.symm (p y)) x) x_1) / 2 + …
    simp only [← mul_sum, fun π : Equiv.Perm (Fin N) => Equiv.sum_comp π fun i => ∫ x, D i x, ← sum_mul] at this
    --> this : ↑N * b * ∑ x, a x ^ 2 ≤ ((∑ x, a x ^ 2) * ∑ i, ∫ (x : Fin N → Space), D i x) / 2 + (∑ x, a x ^ 2) * …
    rw [energy, kinetic, integral_finset_sum (f := D) _ fun i _ => iD 1 i]
    --> ⊢ ↑N * b ≤ (1 / 2 * ∑ i, ∫ (a : Fin N → Space), D i a) + ∫ (x : Fin N → Space), coulomb n x * ψ x ^ 2
    exact le_of_mul_le_mul_left (by linarith) (show 0 < ∑ s, a s^2 from sum_pos' (fun _ _ => sq_nonneg _) ⟨_, mem_univ _, sq_pos_iff.2 a0⟩)
  --> ⊢ Continuous φ
  · have : Continuous fun z : (Fin N → Bool) × (Fin N → Space) => a z.1 * ψ (z.2 ∘ p z.1) :=
      continuous_prod_of_discrete_left.2 fun s => (cp (p s) ⟨cψ, cs⟩).c.const_mul (a s)
    exact Complex.continuous_ofReal.comp (this.comp (f := fun x : Fin N → XS => (fun i => (x i).2, fun i => (x i).1)) (by fun_prop))
  --> ⊢ HasCompactSupport φ
  · refine .intro (isCompact_iUnion fun s => (cp (p s) ⟨cψ, cs⟩).s.image (f := fun x i => (x i, s i)) (by fun_prop)) fun x h => ?_
    --> x : Fin N → XS;  h : x ∉ ⋃ i, (fun x i_1 => (x i_1, i i_1)) '' tsupport fun x => ψ (x ∘ ⇑(p i))
    --> ⊢ φ x = 0
    contrapose! h
    --> h : φ x ≠ 0  ⊢ x ∈ ⋃ i, (fun x i_1 => (x i_1, i i_1)) '' tsupport fun x => ψ (x ∘ ⇑(p i))
    exact Set.mem_iUnion.2 ⟨fun i => (x i).2, fun i => (x i).1, subset_closure (right_ne_zero_of_mul (Complex.ofReal_ne_zero.1 h)), rfl⟩
  --> i j : Fin N;  e : i ≠ j;  x : Fin N → XS  ⊢ φ (x ∘ ⇑(Equiv.swap i j)) = -φ x
  · exact (congrArg Complex.ofReal (ha i j e (fun i => (x i).2) fun i => (x i).1)).trans (Complex.ofReal_neg _)
  --> x : Fin N → XS;  i : Fin N;  s : Bool  ⊢ ContDiff ℝ 1 fun y => φ (Function.update x i (y, s))
  · simp only [uφ]; /-> ⊢ ContDiff ℝ 1 fun y => ↑(a (Function.update (fun i => (x i).2) i s) * ψ (Function.update ((fun i => (x i).1) ∘ ⇑(p (Function.update (fun i => (x i).2) i s))) ((Equiv.symm (p (Function.update (fun i => (x i).2) i s))) i) y)) -/ exact Complex.ofRealCLM.contDiff.comp (contDiff_const.mul ((sm.of_le (by simp)).comp (contDiff_update ..)))
end Many
end

-- Gauss
noncomputable section
open MeasureTheory Finset Real Numerics
open scoped ComplexConjugate RealInnerProductSpace

/-- `v` is the finite combination of the `m e` with real coefficients `c e`. -/
def Exp {E : Type} (c : E → ℝ) (m : E → ℂ) (v : ℂ) : Prop := ∃ s : Finset E, (∀ e, c e ≠ 0 → e ∈ s) ∧ ∑ e ∈ s, c e * m e = v

lemma sum_param {E ι M : Type} [AddCommMonoid M] {g : E → M} {s : Finset E} (t : Finset ι) (φ : ι → E) (ψ : E → ι) (h1 : ∀ i ∈ t, ψ (φ i) = i)
    (h2 : ∀ e, g e ≠ 0 → e ∈ s ∧ ψ e ∈ t ∧ φ (ψ e) = e) : ∑ e ∈ s, g e = ∑ i ∈ t, g (φ i) :=
  (sum_bij_ne_zero (fun i _ _ => φ i) (fun i _ h => (h2 _ h).1) (fun i a _ j b _ e => by rw [← h1 i a, e, h1 j b])
    (fun e _ h => ⟨ψ e, (h2 e h).2.1, by rwa [(h2 e h).2.2], (h2 e h).2.2⟩) (by simp)).symm

namespace Exp
variable {E F ι : Type} {c d : E → ℝ} {m n : E → ℂ} {v w : ℂ}
lemma eq (h : Exp c m v) (t : Finset E) (k : ∀ e, c e ≠ 0 → e ∈ t) : v = ∑ e ∈ t, c e * m e := by
  obtain ⟨s, a, rfl⟩ := h
  --> s : Finset E;  a : ∀ (e : E), c e ≠ 0 → e ∈ s  ⊢ ∑ e ∈ s, ↑(c e) * m e = ∑ e ∈ t, ↑(c e) * m e
  exact sum_param t id id (by simp) fun e z => have := Complex.ofReal_ne_zero.1 (left_ne_zero_of_mul z); ⟨a e this, k e this, rfl⟩
lemma congr (h : Exp c m v) (a : ∀ e, c e = d e) (b : ∀ e, m e = n e) (k : v = w) : Exp d n w := by rwa [← funext a, ← funext b, ← k]
lemma zero : Exp (fun _ => 0) m 0 := ⟨∅, by simp⟩
lemma add (h : Exp c m v) (k : Exp d m w) : Exp (fun e => c e + d e) m (v + w) := by
  classical
  obtain ⟨s, a, -⟩ := id h; obtain ⟨t, b, -⟩ := id k
  --> s : Finset E;  a : ∀ (e : E), c e ≠ 0 → e ∈ s;  t : Finset E;  b : ∀ (e : E), d e ≠ 0 → e ∈ t
  refine ⟨s ∪ t, fun e z => ?_, ?_⟩
  --> e : E;  z : (fun e => c e + d e) e ≠ 0  ⊢ e ∈ s ∪ t
  · by_cases x : c e = 0 <;> simp_all
  --> ⊢ ∑ e ∈ s ∪ t, ↑((fun e => c e + d e) e) * m e = v + w
  · simp [h.eq (s ∪ t) (by simp +contextual [a]), k.eq (s ∪ t) (by simp +contextual [b]), add_mul, sum_add_distrib]
lemma smul (h : Exp c m v) (r : ℝ) : Exp (fun e => r * c e) m (r * v) := by
  obtain ⟨s, a, rfl⟩ := h
  --> s : Finset E;  a : ∀ (e : E), c e ≠ 0 → e ∈ s
  --> ⊢ Exp (fun e => r * c e) m (↑r * ∑ e ∈ s, ↑(c e) * m e)
  exact ⟨s, fun e z => a e (right_ne_zero_of_mul z), by simp [mul_sum, mul_assoc]⟩
lemma sum (t : Finset ι) {c : ι → E → ℝ} {v : ι → ℂ} (h : ∀ i, Exp (c i) m (v i)) : Exp (fun e => ∑ i ∈ t, c i e) m (∑ i ∈ t, v i) := by
  induction t using Finset.cons_induction with
  --> ⊢ Exp (fun e => ∑ i ∈ ∅, c i e) m (∑ i ∈ ∅, v i)
  | empty => exact zero
  --> i : ι;  h✝ : i ∉ t;  ih : Exp (fun e => ∑ i ∈ t, c i e) m (∑ i ∈ t, v i)
  --> ⊢ Exp (fun e => ∑ i ∈ cons i t h✝, c i e) m (∑ i ∈ cons i t h✝, v i)
  | cons i t _ ih => simpa only [sum_cons] using (h i).add ih
lemma single [DecidableEq E] (m : E → ℂ) (a : E) : Exp (fun e => if e = a then 1 else 0) m (m a) := ⟨{a}, by simp⟩
lemma mul {d : F → ℝ} {n : F → ℂ} (h : Exp c m v) (k : Exp d n w) : Exp (fun e : E × F => c e.1 * d e.2) (fun e => m e.1 * n e.2) (v * w) := by
  obtain ⟨s, a, rfl⟩ := h; obtain ⟨t, b, rfl⟩ := k
  --> s : Finset E;  a : ∀ (e : E), c e ≠ 0 → e ∈ s;  t : Finset F;  b : ∀ (e : F), d e ≠ 0 → e ∈ t
  --> ⊢ Exp (fun e => c e.1 * d e.2) (fun e => m e.1 * n e.2) ((∑ e ∈ s, ↑(c e) * m e) * ∑ e ∈ t, ↑(d e) * n e)
  exact ⟨s ×ˢ t, by simp +contextual [a, b], by simp [sum_product, sum_mul_sum, mul_mul_mul_comm]⟩
lemma map (h : Exp c m v) (f : E → F) (g : F → E) {d : F → ℝ} {n : F → ℂ} (z : ℂ) (h1 : ∀ e, g (f e) = e) (h2 : ∀ e, d e ≠ 0 → f (g e) = e)
    (h3 : ∀ e, d (f e) = c e) (h4 : ∀ e, n (f e) = z * m e) : Exp d n (z * v) := by
  obtain ⟨s, a, rfl⟩ := h
  --> s : Finset E;  a : ∀ (e : E), c e ≠ 0 → e ∈ s  ⊢ Exp d n (z * ∑ e ∈ s, ↑(c e) * m e)
  exact ⟨s.map ⟨f, Function.LeftInverse.injective h1⟩, fun e k => mem_map.2 ⟨g e, a _ (by rwa [← h3, h2 e k]), h2 e k⟩, by simp [h3, h4, mul_sum, mul_left_comm]⟩
lemma perm (h : Exp c m v) (f : E → F) (g : F → E) {n : F → ℂ} (h4 : ∀ e, n (f e) = m e) (h1 : ∀ e, g (f e) = e := by intro; rfl)
    (h2 : ∀ e, f (g e) = e := by intro; rfl) : Exp (fun e => c (g e)) n v :=
  one_mul v ▸ h.map f g 1 h1 (fun e _ => h2 e) (by simp [h1]) (by simpa)
lemma shift [AddCommMonoid E] [PartialOrder E] [CanonicallyOrderedAdd E] [Sub E] [OrderedSub E] [IsOrderedCancelAddMonoid E] [DecidableLE E]
    (h : Exp c m v) (a : E) (k : ∀ e, m (e + a) = m a * m e) : Exp (fun e => if a ≤ e then c (e - a) else 0) m (m a * v) :=
  h.map (· + a) (· - a) _ (by simp) (by simp +contextual [tsub_add_cancel_of_le]) (by simp) k
lemma bind (h : Exp c m v) {d : E → F → ℝ} {n : F → ℂ} (k : ∀ e, Exp (d e) n (m e)) (t : F → Finset ι) (φ : F → ι → E) (ψ : E → ι)
    (h1 : ∀ f i, ψ (φ f i) = i) (h2 : ∀ f e, d e f ≠ 0 → ψ e ∈ t f ∧ φ f (ψ e) = e) : Exp (fun f => ∑ i ∈ t f, c (φ f i) * d (φ f i) f) n v := by
  obtain ⟨s, a, rfl⟩ := h
  --> s : Finset E;  a : ∀ (e : E), c e ≠ 0 → e ∈ s
  --> ⊢ Exp (fun f => ∑ i ∈ t f, c (φ f i) * d (φ f i) f) n (∑ e ∈ s, ↑(c e) * m e)
  exact (sum s fun e => (k e).smul (c e)).congr (fun f => sum_param (t f) (φ f) ψ (fun i _ => h1 f i)
    fun e z => ⟨a e (left_ne_zero_of_mul z), h2 f e (right_ne_zero_of_mul z)⟩) (fun _ => rfl) rfl
end Exp

abbrev E3 := ℕ × ℕ × ℕ
def cp (k : Space) : ℂ := k 0 + k 1 * Complex.I
def cm (k : Space) : ℂ := k 0 - k 1 * Complex.I
def mono (e : E3) (k : Space) : ℂ := cp k ^ e.1 * cm k ^ e.2.1 * k 2 ^ e.2.2
def deg (e : E3) : ℕ := e.1 + e.2.1 + e.2.2
def bar (e : E3) : E3 := (e.2.1, e.1, e.2.2)
@[fun_prop] lemma mono_cont (e) : Continuous (mono e) := by unfold mono cp cm; /-> ⊢ Continuous fun k => (↑(k.ofLp 0) + ↑(k.ofLp 1) * Complex.I) ^ e.1 * (↑(k.ofLp 0) - ↑(k.ofLp 1) * Complex.I) ^ e.2.1 * ↑(k.ofLp 2) ^ e.2.2 -/ fun_prop
lemma mono_add (a b k) : mono (a+b) k = mono a k * mono b k := by simp [mono]; /-> ⊢ cp k ^ (a.1 + b.1) * cm k ^ (a.2.1 + b.2.1) * ↑(k.ofLp 2) ^ (a.2.2 + b.2.2) = cp k ^ a.1 * cm k ^ a.2.1 * ↑(k.ofLp 2) ^ a.2.2 * (cp k ^ b.1 * cm k ^ b.2.1 * ↑(k.ofLp 2) ^ b.2.2) -/ ring
lemma mono_bar (e k) : mono (bar e) k = conj (mono e k) := by simp [mono, bar, cp, cm, sub_eq_add_neg, mul_comm]
lemma mono_smul (e) (r : ℝ) (k) : mono e (r • k) = r ^ deg e * mono e k := by
  simp only [mono, cp, cm, PiLp.smul_apply, smul_eq_mul, Complex.ofReal_mul, mul_assoc (r:ℂ), ← mul_add, ← mul_sub, mul_pow, deg, pow_add]; /-> ⊢ ↑r ^ e.1 * (↑(k.ofLp 0) + ↑(k.ofLp 1) * Complex.I) ^ e.1 * (↑r ^ e.2.1 * (↑(k.ofLp 0) - ↑(k.ofLp 1) * Complex.I) ^ e.2.1) * (↑r ^ e.2.2 * ↑(k.ofLp 2) ^ e.2.2) = ↑r ^ e.1 * ↑r ^ e.2.1 * ↑r ^ e.2.2 * ((↑(k.ofLp 0) + ↑(k.ofLp 1) * Complex.I) ^ e.1 * (↑(k.ofLp 0) - ↑(k.ofLp 1) * Complex.I) ^ e.2.1 * ↑(k.ofLp 2) ^ e.2.2) -/ ac_rfl
lemma dot_pm (p q : Space) : 2 * (⟪p, q⟫ : ℝ) = cp p * cm q + cm p * cp q + 2 * p 2 * q 2 := by
  simp only [inner3, cp, cm]; push_cast; /-> ⊢ 2 * (↑(p.ofLp 0) * ↑(q.ofLp 0) + ↑(p.ofLp 1) * ↑(q.ofLp 1) + ↑(p.ofLp 2) * ↑(q.ofLp 2)) = (↑(p.ofLp 0) + ↑(p.ofLp 1) * Complex.I) * (↑(q.ofLp 0) - ↑(q.ofLp 1) * Complex.I) + (↑(p.ofLp 0) - ↑(p.ofLp 1) * Complex.I) * (↑(q.ofLp 0) + ↑(q.ofLp 1) * Complex.I) + 2 * ↑(p.ofLp 2) * ↑(q.ofLp 2) -/ linear_combination 2 * p 1 * q 1 * Complex.I_sq

lemma gauss_orb {t : ℝ} (ht : 0 < t) : ∃ u : Orb, ∀ x, u x = exp (-t * ‖x‖^2) := …  -- left out, as it's proved elsewhere

def gw (k : Space) : ℝ := exp (-‖k‖^2) / √π^3
def gh (k : Space) : ℝ := (√(√π^3))⁻¹ * exp (-(1/2) * ‖k‖^2)
lemma gh_sq (k) : gw k = gh k * gh k := by
  rw [gh, mul_mul_mul_comm, ← exp_add, ← mul_inv, mul_self_sqrt (by positivity), gw, div_eq_inv_mul]; congr 2; /-> ⊢ -‖k‖ ^ 2 = -(1 / 2) * ‖k‖ ^ 2 + -(1 / 2) * ‖k‖ ^ 2 -/ ring
lemma temp_orb {f : Space → ℝ} (h : f.HasTemperateGrowth) : ∃ u : Orb, ∀ x, u x = f x * gh x := by
  obtain ⟨u, e⟩ := gauss_orb (t := 1/2) (by simp)
  --> u : Orb;  e : ∀ (x : Space), u x = rexp (-(1 / 2) * ‖x‖ ^ 2)
  exact ⟨SchwartzMap.smulLeftCLM ℝ f ((√(√π^3))⁻¹ • u), fun x => by rw [SchwartzMap.smulLeftCLM_apply_apply h]; /-> x : Space  ⊢ f x • ((√(√π ^ 3))⁻¹ • u) x = f x * gh x -/ simp [e, gh]⟩
lemma mono_int (e) : Integrable fun k => mono e k * gw k := by
  obtain ⟨u, h⟩ := gauss_orb one_pos
  --> u : Orb;  h : ∀ (x : Space), u x = rexp (-1 * ‖x‖ ^ 2)
  have c (i : Fin 3) : Function.HasTemperateGrowth fun k : Space => (k i : ℂ) := (Complex.ofRealCLM.comp (EuclideanSpace.proj i)).hasTemperateGrowth
  have t : (mono e).HasTemperateGrowth := ((((c 0).add ((c 1).mul (.const _))).pow _).mul (((c 0).sub ((c 1).mul (.const _))).pow _)).mul ((c 2).pow _)
  refine ((SchwartzMap.smulLeftCLM ℂ (mono e) (u.postcompCLM Complex.ofRealCLM)).integrable.div_const (√π^3)).congr (.of_forall fun x => ?_)
  --> x : Space
  --> ⊢ (fun x => ((SchwartzMap.smulLeftCLM ℂ (mono e)) ((SchwartzMap.postcompCLM Complex.ofRealCLM) u)) x / ↑√π ^ 3) x = (fun k => mono e k * ↑(gw k)) x
  simp [t, h, gw, mul_div_assoc]

/-- `f` has integral `v`. -/
def HI {α} [MeasureSpace α] (f : α → ℂ) (v : ℂ) : Prop := Integrable f ∧ ∫ k, f k = v
namespace HI
variable {α ι : Type} [MeasureSpace α] {f g : α → ℂ} {v w : ℂ}
lemma add (a : HI f v) (b : HI g w) : HI (fun k => f k + g k) (v + w) := ⟨a.1.add b.1, by rw [integral_add a.1 b.1, a.2, b.2]⟩
lemma mul (a : HI f v) (c : ℂ) : HI (fun k => c * f k) (c * v) := ⟨a.1.const_mul c, by rw [integral_const_mul, a.2]⟩
lemma sum (s : Finset ι) {f : ι → α → ℂ} {v : ι → ℂ} (a : ∀ i ∈ s, HI (f i) (v i)) : HI (fun k => ∑ i ∈ s, f i k) (∑ i ∈ s, v i) :=
  ⟨integrable_finset_sum _ fun i h => (a i h).1, (integral_finset_sum _ fun i h => (a i h).1).trans (sum_congr rfl fun i h => (a i h).2)⟩
lemma congr (a : HI f v) (h : ∀ k, f k = g k) : HI g v := funext h ▸ a
lemma real {g : α → ℝ} (a : HI f v) (h : ∀ k, g k = f k) : (∫ k, g k : ℝ) = v := by rw [← integral_complex_ofReal, ← a.2]; /-> ⊢ ∫ (x : α), ↑(g x) = ∫ (k : α), f k -/ simp only [h]
end HI

def JJ (e : E3) (s : Space) : ℂ := ∫ k, mono e k * gw k * ei (2 * ⟪k, s⟫)
lemma JJ_hi (e s) : HI (fun k => mono e k * gw k * ei (2 * ⟪k, s⟫)) (JJ e s) := ⟨mul_ei (mono_int e), rfl⟩
lemma JJ_ibp (a b c : ℕ) (s v : Space) : a * cp v * JJ (a-1, b, c) s + b * cm v * JJ (a, b-1, c) s + c * v 2 * JJ (a, b, c-1) s +
    -cm v * JJ (a+1, b, c) s + -cp v * JJ (a, b+1, c) s + -2 * v 2 * JJ (a, b, c+1) s + 2 * (⟪v, s⟫ : ℝ) * Complex.I * JJ (a, b, c) s = 0 := by
  have h := (((((((JJ_hi (a-1, b, c) s).mul (a * cp v)).add ((JJ_hi (a, b-1, c) s).mul (b * cm v))).add ((JJ_hi (a, b, c-1) s).mul (c * v 2))).add
    ((JJ_hi (a+1, b, c) s).mul (-cm v))).add ((JJ_hi (a, b+1, c) s).mul (-cp v))).add ((JJ_hi (a, b, c+1) s).mul (-2 * v 2))).add
    ((JJ_hi (a, b, c) s).mul (2 * (⟪v, s⟫ : ℝ) * Complex.I))
  have z {f g : Space → ℂ} (hf : Integrable f) (hg : Integrable g) (d : ∀ x, HasLineDerivAt ℝ f (g x) x v) : ∫ x, g x = 0 := by
    simpa using integral_bilinear_hasLineDerivAt_right_eq_neg_left_of_integrable (μ := volume) (B := .mul ℝ ℂ) (f := fun _ => 1) (f' := fun _ => 0) (g := f) (g' := g) (v := v)
      (by simp) (by simpa) (by simpa) (fun _ _ => by exact hasDerivAt_const (0:ℝ) (1:ℂ)) fun x _ => d x
  refine h.2.symm.trans (z (JJ_hi (a, b, c) s).1 h.1 fun k => ?_)
  --> k : Space  ⊢ (long)
  have l : HasDerivAt (fun t : ℝ => k + t • v) v 0 := by simpa using ((hasDerivAt_id (0:ℝ)).smul_const v).const_add k
  have d (i : Fin 3) : HasDerivAt (fun t : ℝ => ((k + t • v) i : ℂ)) (v i) 0 := (Complex.ofRealCLM.comp (EuclideanSpace.proj i)).hasFDerivAt.comp_hasDerivAt _ l
  have p : HasDerivAt (fun t : ℝ => cp (k + t • v)) (cp v) 0 := (d 0).add ((d 1).mul_const _)
  have m : HasDerivAt (fun t : ℝ => cm (k + t • v)) (cm v) 0 := (d 0).sub ((d 1).mul_const _)
  refine (((((p.fun_pow a).fun_mul (m.fun_pow b)).fun_mul ((d 2).fun_pow c)).fun_mul (l.norm_sq.fun_neg.exp.div_const (√π^3)).ofReal_comp).fun_mul
    (((l.inner ℝ (hasDerivAt_const _ s)).const_mul 2).ofReal_comp.mul_const Complex.I).cexp).congr_deriv ?_
  simp only [zero_smul, add_zero, inner_zero_right, zero_add, mono, gw, ← ei.eq_1]
  simp only [Complex.ofReal_div, Complex.ofReal_mul, Complex.ofReal_neg, Complex.ofReal_ofNat, dot_pm k v]; ring

def P2 (x y : ℂ) : ℕ → ℕ → ℂ
  | 0, b => y^b
  | a+1, b => x * P2 x y a b + b * P2 x y a (b-1)
def P1 (z : ℂ) : ℕ → ℂ
  | 0 => 1
  | c+1 => z * P1 z c + c/2 * P1 z (c-1)
lemma JJ_eq (a b c s) : JJ (a, b, c) s = gs 1 s * (P2 (.I * cp s) (.I * cm s) a b * P1 (.I * s 2) c) := by
  have x (a b c) := JJ_ibp a b c s (EuclideanSpace.single 0 1)
  have y (a b c) := JJ_ibp a b c s (EuclideanSpace.single 1 1)
  have z (a b c) := JJ_ibp a b c s (EuclideanSpace.single 2 1)
  simp [cp, cm, inner3] at x y z
  --> x : ∀ (a b c : ℕ), ↑a * JJ (a - 1, b, c) s + ↑b * JJ (a, b - 1, c) s + -JJ (a + 1, b, c) s + -JJ (a, b + 1, c) s + 2 * ↑(s.ofLp 0) * Complex.I * JJ (a, b, c) s = 0
  --> y : ∀ (a b c : ℕ), ↑a * Complex.I * JJ (a - 1, b, c) s + -(↑b * Complex.I * JJ (a, b - 1, c) s) + Complex.I * JJ (a + 1, b, c) s + -(Complex.I * JJ (a, b + 1, c) s) + 2 * ↑(s.ofLp 1) * Complex.I * JJ (a, b, c) s = 0
  --> z : ∀ (a b c : ℕ), ↑c * JJ (a, b, c - 1) s + -(2 * JJ (a, b, c + 1) s) + 2 * ↑(s.ofLp 2) * Complex.I * JJ (a, b, c) s = 0
  induction a generalizing b with
  | succ a ih =>
    --> ih : ∀ (b : ℕ), JJ (a, b, c) s = ↑(gs 1 s) * (P2 (Complex.I * cp s) (Complex.I * cm s) a b * P1 (Complex.I * ↑(s.ofLp 2)) c)
    --> ⊢ JJ (a + 1, b, c) s = ↑(gs 1 s) * (P2 (Complex.I * cp s) (Complex.I * cm s) (a + 1) b * P1 (Complex.I * ↑(s.ofLp 2)) c)
    rw [P2]
    --> ⊢ JJ (a + 1, b, c) s = ↑(gs 1 s) * ((Complex.I * cp s * P2 (Complex.I * cp s) (Complex.I * cm s) a b + ↑b * P2 (Complex.I * cp s) (Complex.I * cm s) a (b - 1)) * P1 (Complex.I * ↑(s.ofLp 2)) c)
    linear_combination (norm := skip) -(x a b c + .I * y a b c)/2 + .I * cp s * ih b + b * ih (b-1)
    simp only [cp]; ring_nf; simp only [Complex.I_sq]; /-> ⊢ JJ (1 + a, b, c) s * (1 / 2) + JJ (1 + a, b, c) s * -1 * (1 / 2) + ↑a * JJ (a - 1, b, c) s * (1 / 2) + ↑a * JJ (a - 1, b, c) s * -1 * (1 / 2) + ↑b * JJ (a, b - 1, c) s * (-1 / 2) + ↑b * JJ (a, b - 1, c) s * -1 * (-1 / 2) + JJ (a, 1 + b, c) s * (-1 / 2) + JJ (a, 1 + b, c) s * -1 * (-1 / 2) = 0 -/ ring
  --> ⊢ JJ (0, b, c) s = ↑(gs 1 s) * (P2 (Complex.I * cp s) (Complex.I * cm s) 0 b * P1 (Complex.I * ↑(s.ofLp 2)) c)
  | zero => induction b with
    | succ b ih =>
      --> ih : JJ (0, b, c) s = ↑(gs 1 s) * (P2 (Complex.I * cp s) (Complex.I * cm s) 0 b * P1 (Complex.I * ↑(s.ofLp 2)) c)
      --> ⊢ JJ (0, b + 1, c) s = ↑(gs 1 s) * (P2 (Complex.I * cp s) (Complex.I * cm s) 0 (b + 1) * P1 (Complex.I * ↑(s.ofLp 2)) c)
      rw [P2] at ih ⊢
      --> ih : JJ (0, b, c) s = ↑(gs 1 s) * ((Complex.I * cm s) ^ b * P1 (Complex.I * ↑(s.ofLp 2)) c)
      --> ⊢ JJ (0, b + 1, c) s = ↑(gs 1 s) * ((Complex.I * cm s) ^ (b + 1) * P1 (Complex.I * ↑(s.ofLp 2)) c)
      linear_combination (norm := skip) -(x 0 b c - .I * y 0 b c)/2 + .I * cm s * ih
      rw [pow_succ _ b]; generalize (Complex.I * cm s)^b = w
      --> w : ℂ  ⊢ (long)
      simp only [cm]; push_cast; ring_nf; simp only [Complex.I_sq]; /-> ⊢ JJ (0, 1 + b, c) s * (1 / 2) + JJ (0, 1 + b, c) s * -1 * (1 / 2) + ↑b * JJ (0, b - 1, c) s * (1 / 2) + ↑b * JJ (0, b - 1, c) s * -1 * (1 / 2) + JJ (1, b, c) s * (-1 / 2) + JJ (1, b, c) s * -1 * (-1 / 2) = 0 -/ ring
    --> ⊢ JJ (0, 0, c) s = ↑(gs 1 s) * (P2 (Complex.I * cp s) (Complex.I * cm s) 0 0 * P1 (Complex.I * ↑(s.ofLp 2)) c)
    | zero => induction c using Nat.strong_induction_on with | _ c ih => cases c with
      --> ih : ∀ m < c + 1, JJ (0, 0, m) s = ↑(gs 1 s) * (P2 (Complex.I * cp s) (Complex.I * cm s) 0 0 * P1 (Complex.I * ↑(s.ofLp 2)) m)
      --> ⊢ JJ (0, 0, c + 1) s = ↑(gs 1 s) * (… * P1 (Complex.I * ↑(s.ofLp 2)) (c + 1))
      | succ c => rw [P1]; /-> ⊢ JJ (0, 0, c + 1) s = ↑(gs 1 s) * (… * (Complex.I * ↑(s.ofLp 2) * P1 (Complex.I * ↑(s.ofLp 2)) c + ↑c / 2 * P1 (Complex.I * ↑(s.ofLp 2)) (c - 1))) -/ linear_combination -z 0 0 c/2 + .I * s 2 * ih c (by omega) + c/2 * ih (c-1) (by omega)
      | zero =>
        --> ih : ∀ m < 0, JJ (0, 0, m) s = ↑(gs 1 s) * (P2 (Complex.I * cp s) (Complex.I * cm s) 0 0 * P1 (Complex.I * ↑(s.ofLp 2)) m)
        --> ⊢ JJ (0, 0, 0) s = ↑(gs 1 s) * (P2 (Complex.I * cp s) (Complex.I * cm s) 0 0 * P1 (Complex.I * ↑(s.ofLp 2)) 0)
        have := GaussianFourier.integral_cexp_neg_mul_sq_norm_add (b := 1) (by simp) (2 * Complex.I) s
        --> this : ∫ (v : Space), Complex.exp (-1 * ↑‖v‖ ^ 2 + 2 * Complex.I * ↑⟪s, v⟫) = (↑π / 1) ^ (↑(Module.finrank ℝ Space) / 2) * Complex.exp ((2 * Complex.I) ^ 2 * ↑‖s‖ ^ 2 / (4 * 1))
        have e : (π:ℂ)^(3/2:ℂ) = (√π^3 : ℝ) := by
          rw [← rpow_natCast, ← rpow_div_two_eq_sqrt _ pi_pos.le, Complex.ofReal_cpow pi_pos.le]; /-> ⊢ ↑π ^ (3 / 2) = ↑π ^ ↑(↑3 / 2) -/ simp
        simp [Complex.exp_add, e, mul_pow] at this
        --> this : ∫ (v : Space), Complex.exp (-↑‖v‖ ^ 2) * Complex.exp (2 * Complex.I * ↑⟪s, v⟫) = ↑√π ^ 3 * Complex.exp (-(2 ^ 2 * ↑‖s‖ ^ 2) / 4)
        simp [JJ, mono, gw, ei, gs, P1, P2, div_mul_eq_mul_div, integral_div, real_inner_comm s, mul_right_comm (2:ℂ) _ Complex.I, this]
        --> ⊢ ↑√π ^ 3 * Complex.exp (-(2 ^ 2 * ↑‖s‖ ^ 2) / 4) / ↑√π ^ 3 = Complex.exp (-↑‖s‖ ^ 2)
        have : (√π:ℂ) ≠ 0 := by norm_cast; /-> ⊢ ¬√π = 0 -/ positivity
        norm_num [this, neg_div]

def her (e f : E3) : ℝ := her2 e.1 e.2.1 f.1 f.2.1 * her1 e.2.2 f.2.2
lemma her_supp {e f : E3} (h : her e f ≠ 0) : (f.1 ≤ e.1 ∧ e.1 + f.2.1 = f.1 + e.2.1) ∧ f.2.2 ≤ e.2.2 ∧ f.2.2 % 2 = e.2.2 % 2 := by
  obtain ⟨a, b, c⟩ := e; obtain ⟨x, y, z⟩ := f
  --> a b c x y z : ℕ;  h : her (a, b, c) (x, y, z) ≠ 0
  --> ⊢ ((x, y, z).1 ≤ (a, b, c).1 ∧ (a, b, c).1 + (x, y, z).2.1 = (x, y, z).1 + (a, b, c).2.1) ∧ (x, y, z).2.2 ≤ (a, b, c).2.2 ∧ (x, y, z).2.2 % 2 = (a, b, c).2.2 % 2
  refine (mul_ne_zero_iff.1 h).imp ?_ ?_ <;> clear h <;> dsimp only <;> contrapose
  --> ⊢ ¬(x ≤ a ∧ a + y = x + b) → her2 a b x y = 0
  · induction a generalizing b x with
    --> ⊢ ¬(x ≤ 0 ∧ 0 + y = x + b) → her2 0 b x y = 0
    | zero => intro h; rw [her2, if_pos rfl, if_neg (by omega)]; /-> h : ¬(x ≤ 0 ∧ 0 + y = x + b)  ⊢ ↑0 = 0 -/ simp
    | succ a ih =>
      --> ih : ∀ (b x : ℕ), ¬(x ≤ a ∧ a + y = x + b) → her2 a b x y = 0
      --> ⊢ ¬(x ≤ a + 1 ∧ a + 1 + y = x + b) → her2 (a + 1) b x y = 0
      intro h; rw [her2, if_neg (by omega), Nat.add_sub_cancel, ite_eq_right_iff.2 fun _ => ih _ _ (by omega)]
      --> h : ¬(x ≤ a + 1 ∧ a + 1 + y = x + b)  ⊢ 0 + ↑b * her2 a (b - 1) x y = 0
      cases b; simp; rw [ih _ _ (by omega)]; /-> h : ¬(x ≤ a + 1 ∧ a + 1 + y = x + (n✝ + 1))  ⊢ 0 + ↑(n✝ + 1) * 0 = 0 -/ simp
  --> ⊢ ¬(z ≤ c ∧ z % 2 = c % 2) → her1 c z = 0
  · induction c using Nat.strong_induction_on generalizing z with | _ c ih => cases c with
    --> ih : ∀ m < 0, ∀ (z : ℕ), ¬(z ≤ m ∧ z % 2 = m % 2) → her1 m z = 0
    --> ⊢ ¬(z ≤ 0 ∧ z % 2 = 0 % 2) → her1 0 z = 0
    | zero => intro h; rw [her1, if_pos rfl, if_neg (by omega)]; /-> h : ¬(z ≤ 0 ∧ z % 2 = 0 % 2)  ⊢ ↑0 = 0 -/ simp
    | succ c =>
      --> ih : ∀ m < c + 1, ∀ (z : ℕ), ¬(z ≤ m ∧ z % 2 = m % 2) → her1 m z = 0
      --> ⊢ ¬(z ≤ c + 1 ∧ z % 2 = (c + 1) % 2) → her1 (c + 1) z = 0
      intro h; rw [her1, if_neg (by omega), Nat.add_sub_cancel, ite_eq_right_iff.2 fun _ => ih _ (by omega) _ (by omega)]
      --> h : ¬(z ≤ c + 1 ∧ z % 2 = (c + 1) % 2)  ⊢ 0 + ↑c / 2 * her1 (c + 1 - 2) z = 0
      cases c; simp; rw [ih _ (by omega) _ (by omega)]; /-> ih : ∀ m < n✝ + 1 + 1, ∀ (z : ℕ), ¬(z ≤ m ∧ z % 2 = m % 2) → her1 m z = 0;  h : ¬(z ≤ n✝ + 1 + 1 ∧ z % 2 = (n✝ + 1 + 1) % 2)  ⊢ 0 + ↑(n✝ + 1) / 2 * 0 = 0 -/ simp
lemma JJ_exp (e s) : Exp (her e) (fun f => gs 1 s * (.I ^ deg f * mono f s)) (JJ e s) := by
  have p2 (x y : ℂ) (a b : ℕ) : Exp (fun f : ℕ × ℕ => her2 a b f.1 f.2) (fun f => x^f.1 * y^f.2) (P2 x y a b) := by
    induction a generalizing b with
    --> ⊢ Exp (fun f => her2 0 b f.1 f.2) (fun f => x ^ f.1 * y ^ f.2) (P2 x y 0 b)
    | zero => exact (Exp.single _ (0, b)).congr (fun f => by rw [her2]; simp [Prod.ext_iff]) (fun _ => rfl) (by simp [P2])
    | succ a ih =>
      --> ih : ∀ (b : ℕ), Exp (fun f => her2 a b f.1 f.2) (fun f => x ^ f.1 * y ^ f.2) (P2 x y a b)
      --> ⊢ Exp (fun f => her2 (a + 1) b f.1 f.2) (fun f => x ^ f.1 * y ^ f.2) (P2 x y (a + 1) b)
      exact (((ih b).shift (1, 0) fun f => by simp only [Prod.fst_add, Prod.snd_add]; ring).add ((ih (b-1)).smul b)).congr
        (fun f => by symm; rw [her2]; simp [Prod.le_def]) (fun _ => rfl) (by simp [P2])
  have p1 (z : ℂ) (c : ℕ) : Exp (her1 c) (z^·) (P1 z c) := by
    induction c using Nat.strong_induction_on with | _ c ih => cases c with
    --> ih : ∀ m < 0, Exp (her1 m) (fun x => z ^ x) (P1 z m)  ⊢ Exp (her1 0) (fun x => z ^ x) (P1 z 0)
    | zero => exact (Exp.single _ 0).congr (fun f => by rw [her1]; simp) (fun _ => rfl) (by simp [P1])
    | succ c =>
      --> ih : ∀ m < c + 1, Exp (her1 m) (fun x => z ^ x) (P1 z m)
      --> ⊢ Exp (her1 (c + 1)) (fun x => z ^ x) (P1 z (c + 1))
      exact (((ih c (by omega)).shift 1 fun f => by ring).add ((ih (c-1) (by omega)).smul (c/2))).congr
        (fun f => by symm; rw [her1]; simp) (fun _ => rfl) (by simp [P1])
  rw [JJ_eq]
  --> ⊢ Exp (her e) … (↑(gs 1 s) * (P2 (Complex.I * cp s) (Complex.I * cm s) e.1 e.2.1 * P1 (Complex.I * ↑(s.ofLp 2)) e.2.2))
  exact ((p2 ..).mul (p1 ..)).map (fun f => (f.1.1, f.1.2, f.2)) (fun f => ((f.1, f.2.1), f.2.2)) _ (fun _ => rfl) (fun _ _ => rfl) (fun _ => rfl)
    fun f => by simp only [deg, mono]; /-> f : (ℕ × ℕ) × ℕ  ⊢ ↑(gs 1 s) * (Complex.I ^ (f.1.1 + f.1.2 + f.2) * (cp s ^ f.1.1 * cm s ^ f.1.2 * ↑(s.ofLp 2) ^ f.2)) = ↑(gs 1 s) * ((Complex.I * cp s) ^ f.1.1 * (Complex.I * cm s) ^ f.1.2 * (Complex.I * ↑(s.ofLp 2)) ^ f.2) -/ ring

def gm (e : E3) : ℝ := gauss e.1 e.2.1 e.2.2
lemma gm_her (e) : gm e = her e 0 := by
  have p2 (a b : ℕ) : her2 a b 0 0 = if a = b then (a.factorial : ℝ) else 0 := by
    induction a generalizing b with
    --> ⊢ her2 0 b 0 0 = if 0 = b then ↑(Nat.factorial 0) else 0
    | zero => rw [her2]; /-> ⊢ (if 0 = 0 then ↑(if 0 = 0 ∧ 0 = b then 1 else 0) else (if 1 ≤ 0 then her2 (0 - 1) b (0 - 1) 0 else 0) + ↑b * her2 (0 - 1) (b - 1) 0 0) = … -/ simp
    --> ih : ∀ (b : ℕ), her2 a b 0 0 = if a = b then ↑a.factorial else 0
    --> ⊢ her2 (a + 1) b 0 0 = if a + 1 = b then ↑(a + 1).factorial else 0
    | succ a ih => rw [her2]; /-> ⊢ (if a + 1 = 0 then ↑(if 0 = 0 ∧ 0 = b then 1 else 0) else (if 1 ≤ 0 then her2 (a + 1 - 1) b (0 - 1) 0 else 0) + ↑b * her2 (a + 1 - 1) (b - 1) 0 0) = … -/ cases b <;> simp +contextual [ih, Nat.factorial_succ]
  have p1 (c : ℕ) : her1 c 0 = gauss1 c := by
    induction c using Nat.strong_induction_on with | _ c ih => rw [her1, gauss1]; split; simp; /-> ih : ∀ m < c, her1 m 0 = gauss1 m;  h✝ : ¬c = 0  ⊢ (if 1 ≤ 0 then her1 (c - 1) (0 - 1) else 0) + ↑(c - 1) / 2 * her1 (c - 2) 0 = ↑(c - 1) / 2 * gauss1 (c - 2) -/ simp [ih (c-2) (by omega)]
  simp [gm, gauss, her, p1, p2]
lemma gm_supp {e} (h : gm e ≠ 0) : e.1 = e.2.1 ∧ e.2.2 % 2 = 0 := by
  have := her_supp (gm_her e ▸ h); simp at this; /-> this : e.1 = e.2.1 ∧ 0 = e.2.2 % 2 -/ omega
lemma mono_hi (e) : HI (fun k => mono e k * gw k) (gm e) := by
  refine ⟨mono_int e, ?_⟩
  --> ⊢ ∫ (k : Space), (fun k => mono e k * ↑(gw k)) k = ↑(gm e)
  obtain ⟨s, a, b⟩ := JJ_exp e 0
  --> s : Finset E3;  a : ∀ (e_1 : E3), her e e_1 ≠ 0 → e_1 ∈ s
  --> b : ∑ e_1 ∈ s, ↑(her e e_1) * (fun f => ↑(gs 1 0) * (Complex.I ^ deg f * mono f 0)) e_1 = JJ e 0
  rw [sum_eq_single 0] at b
  --> b : ↑(her e 0) * (fun f => ↑(gs 1 0) * (Complex.I ^ deg f * mono f 0)) 0 = JJ e 0
  · simpa [JJ, gs, deg, mono, gm_her] using b.symm
  --> ⊢ ∀ b ∈ s, b ≠ 0 → ↑(her e b) * (fun f => ↑(gs 1 0) * (Complex.I ^ deg f * mono f 0)) b = 0
  · intro f _ h; simp [mono, cp, cm, Prod.ext_iff] at h ⊢; /-> f : E3;  a✝ : f ∈ s;  h : f.1 = 0 → f.2.1 = 0 → ¬f.2.2 = 0  ⊢ her e f = 0 ∨ gs 1 0 = 0 ∨ (¬f.1 = 0 ∨ ¬f.2.1 = 0) ∨ ¬f.2.2 = 0 -/ tauto
  --> ⊢ 0 ∉ s → ↑(her e 0) * (fun f => ↑(gs 1 0) * (Complex.I ^ deg f * mono f 0)) 0 = 0
  · intro h; /-> h : 0 ∉ s -/ simp [not_imp_comm.1 (a 0) h]

lemma mono_polar (e) : ∃ A : ℂ, ∀ w : ℝ → ℝ, ∫ x, mono e x * w ‖x‖ = A * (∫ r in Set.Ioi 0, r^(deg e+2) * w r : ℝ) := by
  refine ⟨∫ x : Metric.sphere (0 : Space) 1, mono e x ∂(volume : Measure Space).toSphere, fun w => ?_⟩
  --> w : ℝ → ℝ
  --> ⊢ ∫ (x : Space), mono e x * ↑(w ‖x‖) = (∫ (x : ↑(Metric.sphere 0 1)), mono e ↑x ∂volume.toSphere) * …
  have a := (volume : Measure Space).measurePreserving_homeomorphUnitSphereProd.integral_comp (Homeomorph.measurableEmbedding _)
    fun p => mono e p.1 * (p.2.1^deg e * w p.2 : ℝ)
  --> a : ∫ (x : ↑{0}ᶜ), mono e ↑((homeomorphUnitSphereProd Space) x).1 * ↑(↑((homeomorphUnitSphereProd Space) x).2 ^ deg e * w ↑((homeomorphUnitSphereProd Space) x).2) ∂Measure.comap Subtype.val volume = ∫ (y : ↑(Metric.sphere 0 1) × ↑(Set.Ioi 0)), mono e ↑y.1 * ↑(↑y.2 ^ deg e * w ↑y.2) ∂volume.toSphere.prod (Measure.volumeIoiPow (Module.finrank ℝ Space - 1))
  rw [integral_prod_mul (fun x : Metric.sphere (0 : Space) 1 => mono e x) fun r : Set.Ioi (0:ℝ) => ((r.1^deg e * w r : ℝ) : ℂ), integral_complex_ofReal,
    Measure.volumeIoiPow, integral_withDensity_eq_integral_toReal_smul (by fun_prop) (by simp)] at a
  --> a : … = (∫ (x : ↑(Metric.sphere 0 1)), mono e ↑x ∂volume.toSphere) * ↑(∫ (x : ↑(Set.Ioi 0)), (ENNReal.ofReal (↑x ^ (Module.finrank ℝ Space - 1))).toReal • (↑x ^ deg e * w ↑x) ∂Measure.comap Subtype.val volume)
  conv_lhs => rw [← restrict_compl_singleton (μ := volume) 0, ← integral_subtype_comap (measurableSet_singleton _).compl]
  --> ⊢ ∫ (x : ↑{0}ᶜ), mono e ↑x * ↑(w ‖↑x‖) ∂Measure.comap Subtype.val volume = …
  rw [← integral_subtype_comap measurableSet_Ioi]
  --> ⊢ … = … * ↑(∫ (x : ↑(Set.Ioi 0)), ↑x ^ (deg e + 2) * w ↑x ∂Measure.comap Subtype.val volume)
  refine .trans (integral_congr_ae (.of_forall fun x => ?_)) (a.trans ?_)
  --> x : { x // x ∈ {0}ᶜ }
  --> ⊢ (fun x => mono e ↑x * ↑(w ‖↑x‖)) x = mono e ↑((homeomorphUnitSphereProd Space) x).1 * ↑(↑((homeomorphUnitSphereProd Space) x).2 ^ deg e * w ↑((homeomorphUnitSphereProd Space) x).2)
  · simp only [homeomorphUnitSphereProd_apply_fst_coe, homeomorphUnitSphereProd_apply_snd_coe, Complex.ofReal_mul, Complex.ofReal_pow]
    --> ⊢ mono e ↑x * ↑(w ‖↑x‖) = mono e (‖↑x‖⁻¹ • ↑x) * (↑‖↑x‖ ^ deg e * ↑(w ‖↑x‖))
    rw [mul_left_comm, ← mul_assoc, ← mono_smul, smul_inv_smul₀ (norm_ne_zero_iff.2 x.2)]
  --> ⊢ … * ↑(∫ (x : ↑(Set.Ioi 0)), (ENNReal.ofReal (↑x ^ (Module.finrank ℝ Space - 1))).toReal • (↑x ^ deg e * w ↑x) ∂Measure.comap Subtype.val volume) = (∫ (x : ↑(Metric.sphere 0 1)), mono e ↑x ∂volume.toSphere) * …
  · congr 3; ext r; simp [sq_nonneg]; /-> r : ↑(Set.Ioi 0)  ⊢ ↑r ^ 2 * (↑r ^ deg e * w ↑r) = ↑r ^ (deg e + 2) * w ↑r -/ ring

lemma halfGamma_eq (d : ℕ) : ∫ r in Set.Ioi 0, r^(2*d+2) * exp (-r^2) = halfGamma d := by
  have := integral_rpow_mul_exp_neg_rpow (p := (2:ℕ)) (q := (2*d+2:ℕ)) (by simp) (neg_one_lt_zero.trans_le (by positivity))
  --> this : ∫ (x : ℝ) in Set.Ioi 0, x ^ ↑(2 * d + 2) * rexp (-x ^ ↑2) = 1 / ↑2 * Gamma ((↑(2 * d + 2) + 1) / ↑2)
  simp only [rpow_natCast] at this; rw [this, show ((2*d+2:ℕ)+1:ℝ)/(2:ℕ) = d+1/2+1 by push_cast; ring]; clear this
  --> ⊢ 1 / ↑2 * Gamma (↑d + 1 / 2 + 1) = halfGamma d
  induction d with
  --> ⊢ 1 / ↑2 * Gamma (↑0 + 1 / 2 + 1) = halfGamma 0
  | zero => rw [Gamma_add_one (by simp), Nat.cast_zero, zero_add, Gamma_one_half_eq, halfGamma, if_pos rfl]; /-> ⊢ 1 / ↑2 * (1 / 2 * √π) = √π / 4 -/ ring
  --> ih : 1 / ↑2 * Gamma (↑d + 1 / 2 + 1) = halfGamma d
  --> ⊢ 1 / ↑2 * Gamma (↑(d + 1) + 1 / 2 + 1) = halfGamma (d + 1)
  | succ d ih => rw [Gamma_add_one (by positivity), halfGamma, if_neg (by omega), Nat.add_sub_cancel, ← ih]; push_cast; /-> ⊢ 1 / 2 * ((↑d + 1 + 1 / 2) * Gamma (↑d + 1 + 1 / 2)) = (↑d + 1 + 0.5) * (1 / 2 * Gamma (↑d + 1 / 2 + 1)) -/ ring_nf
lemma halfGamma_pos (d) : 0 < halfGamma d := by
  induction d with
  --> ⊢ 0 < halfGamma 0
  | zero => rw [halfGamma, if_pos rfl]; /-> ⊢ 0 < √π / 4 -/ positivity
  --> ih : 0 < halfGamma d  ⊢ 0 < halfGamma (d + 1)
  | succ d ih => rw [halfGamma, Nat.add_sub_cancel]; /-> ⊢ 0 < if d + 1 = 0 then √π / 4 else (↑(d + 1) + 0.5) * halfGamma d -/ positivity
lemma mono_radial (e) (w : ℝ → ℝ) :
    ∫ x, mono e x * w ‖x‖ = (√π^3 * (∫ r in Set.Ioi 0, r^(2*(deg e/2)+2) * w r) / halfGamma (deg e/2) * gm e : ℝ) := by
  obtain ⟨d, h | h⟩ := (deg e).even_or_odd'
  --> d : ℕ;  h : deg e = 2 * d
  · obtain ⟨A, hA⟩ := mono_polar e
    --> A : ℂ
    --> hA : ∀ (w : ℝ → ℝ), ∫ (x : Space), mono e x * ↑(w ‖x‖) = A * ↑(∫ (r : ℝ) in Set.Ioi 0, r ^ (deg e + 2) * w r)
    have := (mono_hi e).2.symm.trans (hA fun r => exp (-r^2) / √π^3)
    --> this : ↑(gm e) = A * ↑(∫ (r : ℝ) in Set.Ioi 0, r ^ (deg e + 2) * (rexp (-r ^ 2) / √π ^ 3))
    simp only [h, ← mul_div_assoc, integral_div, halfGamma_eq] at this
    --> this : ↑(gm e) = A * ↑(halfGamma d / √π ^ 3)
    rw [Complex.ofReal_mul, this, hA, mul_left_comm, ← Complex.ofReal_mul, h, Nat.mul_div_cancel_left _ two_pos]
    --> ⊢ A * ↑(∫ (r : ℝ) in Set.Ioi 0, r ^ (2 * d + 2) * w r) = A * ↑((√π ^ 3 * ∫ (r : ℝ) in Set.Ioi 0, r ^ (2 * d + 2) * w r) / halfGamma d * (halfGamma d / √π ^ 3))
    have := halfGamma_pos d
    --> this : 0 < halfGamma d
    congr 2; /-> ⊢ … = (√π ^ 3 * ∫ (r : ℝ) in Set.Ioi 0, r ^ (2 * d + 2) * w r) / halfGamma d * (halfGamma d / √π ^ 3) -/ field_simp
  --> d : ℕ;  h : deg e = 2 * d + 1
  · have z : gm e = 0 := by by_contra z; have := gm_supp z; rw [deg] at h; /-> h : e.1 + e.2.1 + e.2.2 = 2 * d + 1;  z : ¬gm e = 0;  this : e.1 = e.2.1 ∧ e.2.2 % 2 = 0  ⊢ False -/ omega
    have := integral_neg_eq_self (fun x => mono e x * w ‖x‖) volume
    --> this : ∫ (x : Space), mono e (-x) * ↑(w ‖-x‖) = ∫ (x : Space), mono e x * ↑(w ‖x‖)
    simp only [norm_neg] at this
    --> this : ∫ (x : Space), mono e (-x) * ↑(w ‖x‖) = ∫ (x : Space), mono e x * ↑(w ‖x‖)
    simp only [← neg_one_smul ℝ (_ : Space), mono_smul, h] at this
    --> this : ∫ (x : Space), ↑(-1) ^ (2 * d + 1) * mono e x * ↑(w ‖x‖) = ∫ (x : Space), mono e x * ↑(w ‖x‖)
    simpa [z, pow_succ, integral_neg, neg_eq_self] using this
end

-- Pot
noncomputable section
open MeasureTheory Finset Real Numerics
open scoped ComplexConjugate RealInnerProductSpace
namespace Low
open Set in
lemma sinc_rep (q : ℝ) (x : Space) : sinc (q*‖x‖) = 3/(4*π) * ∫ k in {x : Space | ‖x‖ ∈ Set.Icc 0 1}, cos ⟪(q/‖k‖) • k, x⟫ := …  -- left out, as it's much like another proof

lemma sinc_gs {t : ℝ} (ht : 0 < t) (q : ℝ) : Integrable (fun x : Space => sinc (q*‖x‖) * gs t x) ∧
    ∫ x : Space, sinc (q*‖x‖) * gs t x = (√π/t)^3 * exp (-q^2/(4*t^2)) := by
  refine ⟨(gs_int ht).1.bdd_mul (pd_sinc q).cont.aestronglyMeasurable (.of_forall (pd_sinc q).bd), ?_⟩
  --> ⊢ ∫ (x : Space), sinc (q * ‖x‖) * gs t x = (√π / t) ^ 3 * rexp (-q ^ 2 / (4 * t ^ 2))
  have hs : {x : Space | ‖x‖ ∈ Set.Icc 0 1} = Metric.closedBall 0 1 := by ext; /-> x✝ : Space  ⊢ x✝ ∈ {x | ‖x‖ ∈ Set.Icc 0 1} ↔ x✝ ∈ Metric.closedBall 0 1 -/ simp
  have : IsFiniteMeasure (volume.restrict (Metric.closedBall (0 : Space) 1)) := isFiniteMeasure_restrict.2 measure_closedBall_lt_top.ne
  simp only [sinc_rep, hs, mul_assoc, ← integral_mul_const]
  --> ⊢ ∫ (x : Space), 3 / (4 * π) * ∫ (a : Space) in Metric.closedBall 0 1, cos ⟪(q / ‖a‖) • a, x⟫ * gs t x = …
  rw [integral_const_mul, integral_integral_swap, integral_congr_ae (g := fun _ => (√π/t)^3 * exp (-q^2/(4*t^2))), setIntegral_const, Measure.real,
    vol_ball _ zero_le_one, ENNReal.toReal_ofReal (by positivity), smul_eq_mul]
  --> ⊢ 3 / (4 * π) * (4 * π / 3 * 1 ^ 3 * ((√π / t) ^ 3 * rexp (-q ^ 2 / (4 * t ^ 2)))) = …
  · field_simp
  --> ⊢ (fun y => ∫ (x : Space), cos ⟪(q / ‖y‖) • y, x⟫ * gs t x) =ᵐ[volume.restrict (Metric.closedBall 0 1)] fun x => …
  · filter_upwards [ae_restrict_of_ae ae_ne0] with k hk
    --> k : Space;  hk : k ≠ 0
    --> ⊢ ∫ (x : Space), cos ⟪(q / ‖k‖) • k, x⟫ * gs t x = (√π / t) ^ 3 * rexp (-q ^ 2 / (4 * t ^ 2))
    simp only [mul_comm (cos _), (gs_ft ht _).2]; /-> ⊢ (√π / t) ^ 3 * rexp (-‖(q / ‖k‖) • k‖ ^ 2 / (4 * t ^ 2)) = (√π / t) ^ 3 * rexp (-q ^ 2 / (4 * t ^ 2)) -/ simp [norm_smul, hk]
  --> ⊢ Integrable (Function.uncurry fun a a_1 => cos ⟪(q / ‖a_1‖) • a_1, a⟫ * gs t a) (volume.prod (volume.restrict (Metric.closedBall 0 1)))
  · exact ((gs_int ht).1.comp_fst _).bdd_mul (c := 1) (Measurable.aestronglyMeasurable (by fun_prop)) (.of_forall fun _ => abs_cos_le_one _)

def VV (x : Space) : ℝ := 1/‖x‖ - (vl 0 (parL 0) x + ∑ j ∈ range nS, sincC j * (sinc (sincQ j*‖x‖) * gs (parL 2) x))
lemma VV_inv (R : Space ≃ₗᵢ[ℝ] Space) (x) : VV (R x) = VV x := by simp only [VV, vl, gs, R.norm_map]

lemma chord_le {f g h : ℝ → ℝ} (d1 : ∀ x, HasDerivAt f (g x) x) (d2 : ∀ x, HasDerivAt g (h x) x) {a b B x : ℝ} (B0 : 0 ≤ B)
    (hB : ∀ x ∈ Set.Icc a b, h x ≤ B) (hx : x ∈ Set.Icc a b) : min (f a) (f b) - B * (b-a)^2 / 8 ≤ f x := by
  have e (x) : HasDerivAt (fun x => f x - B/2 * (x-(a+b)/2)^2) (g x - B * (x-(a+b)/2)) x :=
    ((d1 x).sub ((((hasDerivAt_id x).sub_const _).fun_pow 2).const_mul _)).congr_deriv (by simp; /-> hx : x✝ ∈ Set.Icc a b  ⊢ B / 2 * (2 * (x - (a + b) / 2)) = B * (x - (a + b) / 2) -/ ring)
  have c := concaveOn_of_hasDerivWithinAt2_nonpos (convex_Icc a b) (fun x _ => (e x).continuousAt.continuousWithinAt) (fun x _ => (e x).hasDerivWithinAt)
    (fun x _ => ((d2 x).sub (((hasDerivAt_id x).sub_const _).const_mul B)).hasDerivWithinAt) fun x k => by linarith [hB x (interior_subset k)]
  --> c : ConcaveOn ℝ (Set.Icc a b) fun x => f x - B / 2 * (x - (a + b) / 2) ^ 2
  have ab := hx.1.trans hx.2
  --> ab : a ≤ b
  rcases min_le_iff.1 (c.min_le_of_mem_Icc ⟨le_rfl, ab⟩ ⟨ab, le_rfl⟩ hx) with k | k <;> linarith [min_le_left (f a) (f b), min_le_right (f a) (f b), mul_nonneg B0 (sq_nonneg (x-(a+b)/2))]

def ww (s : ℝ) : ℝ := exp (-10000) * exp (-s^2) + ∑ i ∈ range nR, (Set.Icc (node i/5.2) (node (i+1)/5.2)).indicator (fun _ => stepT i) s
def sc (x : Space) : Space := (5.2:ℝ)⁻¹ • x
lemma node0 (i) : 0 ≤ node i := by unfold node; /-> ⊢ 0 ≤ 30 * (↑i / ↑nR) + 770 * (↑i / ↑nR) ^ 20 -/ positivity
variable (F : FactsL)
include F
lemma pars : 0 < parL 0 ∧ parL 0 ≤ parL 1 ∧ parL 1 ≤ parL 2 ∧ parL 2 ≤ 0.1 ∧ 0 < nR ∧ 0 < sizeL 6 := F.2.2.2.2.2.1
lemma sincs {j} (h : j ∈ range nS) : 0 < sincQ j ∧ 0 ≤ sincC j := F.2.2.2.2.1 j (mem_range.1 h)
lemma sincM1 : sincM 1 = ∑ j ∈ range nS, sincC j := sum_congr rfl fun j h => by have := (sincs F h).1; /-> this : 0 < sincQ j  ⊢ sincC j / sincQ j * sincQ j ^ 1 = sincC j -/ field_simp
lemma VV_zero : VV 0 = -(2/√π * parL 0 + sincM 1) := by simp [VV, vl_zero, gs, sincM1 F]
lemma VV_int : Integrable VV ∧ ∫ x, VV x = π/parL 0^2 - ∑ j ∈ range nS, sincC j * ((√π/parL 2)^3 * exp (-sincQ j^2/(4*parL 2^2))) := by
  obtain ⟨p0, p1, p2, -⟩ := pars F
  --> p0 : 0 < parL 0;  p1 : parL 0 ≤ parL 1;  p2 : parL 1 ≤ parL 2
  have s := sinc_gs (t := parL 2) (by linarith)
  --> s : ∀ (q : ℝ), Integrable (fun x => sinc (q * ‖x‖) * gs (parL 2) x) volume ∧ ∫ (x : Space), sinc (q * ‖x‖) * gs (parL 2) x = (√π / parL 2) ^ 3 * rexp (-q ^ 2 / (4 * parL 2 ^ 2))
  have e : (fun x => vs (parL 0) x - ∑ j ∈ range nS, sincC j * (sinc (sincQ j*‖x‖) * gs (parL 2) x)) =ᵐ[volume] VV := by
    filter_upwards [ae_ne0] with x h; rw [VV, coul_split (parL 0) h]; /-> x : Space;  h : x ≠ 0  ⊢ … = vl 0 (parL 0) x + vs (parL 0) x - (vl 0 (parL 0) x + ∑ j ∈ range nS, sincC j * (sinc (sincQ j * ‖x‖) * gs (parL 2) x)) -/ ring
  have i (j) (_ : j ∈ range nS) := (s (sincQ j)).1.const_mul (sincC j)
  --> i : ∀ j ∈ range nS, Integrable (fun x => sincC j * (sinc (sincQ j * ‖x‖) * gs (parL 2) x)) volume
  refine ⟨((vs_int p0).sub (integrable_finset_sum _ i)).congr e, ?_⟩
  --> ⊢ ∫ (x : Space), VV x = π / parL 0 ^ 2 - ∑ j ∈ range nS, sincC j * ((√π / parL 2) ^ 3 * rexp (-sincQ j ^ 2 / (4 * parL 2 ^ 2)))
  rw [← integral_congr_ae e, integral_sub (vs_int p0) (integrable_finset_sum _ i), integral_finset_sum _ i, vs_total p0]
  --> ⊢ π / parL 0 ^ 2 - ∑ i ∈ range nS, ∫ (a : Space), sincC i * (sinc (sincQ i * ‖a‖) * gs (parL 2) a) = …
  simp only [integral_const_mul, (s _).2]

lemma VV_pair {x : Space} (h : 0 < ‖x‖) : VV x = pair ‖x‖ / ‖x‖ := by
  rw [VV, pair, sub_sub, sub_div, add_div, sum_mul, sum_div]
  --> ⊢ 1 / ‖x‖ - (vl 0 (parL 0) x + ∑ j ∈ range nS, sincC j * (sinc (sincQ j * ‖x‖) * gs (parL 2) x)) = 1 / ‖x‖ - (erf (parL 0 * ‖x‖) / ‖x‖ + ∑ i ∈ range nS, sincC i / sincQ i * sin (sincQ i * ‖x‖) * rexp (-parL 2 ^ 2 * ‖x‖ ^ 2) / ‖x‖)
  refine congrArg _ (congrArg₂ _ ?_ (sum_congr rfl fun j k => ?_))
  --> ⊢ vl 0 (parL 0) x = erf (parL 0 * ‖x‖) / ‖x‖
  · simp only [vl, erf, gs, neg_mul, ← mul_pow]
    rw [intervalIntegral.integral_comp_mul_right (fun t => exp (-t^2)) h.ne', zero_mul, smul_eq_mul]; /-> ⊢ 2 / √π * (‖x‖⁻¹ * ∫ (x : ℝ) in 0..parL 0 * ‖x‖, rexp (-x ^ 2)) = … -/ ring
  --> j : ℕ;  k : j ∈ range nS
  --> ⊢ … = sincC j / sincQ j * sin (sincQ j * ‖x‖) * rexp (-parL 2 ^ 2 * ‖x‖ ^ 2) / ‖x‖
  · have := (sincs F k).1; rw [sinc_of_ne_zero (by positivity), gs]; /-> this : 0 < sincQ j  ⊢ sincC j * (sin (sincQ j * ‖x‖) / (sincQ j * ‖x‖) * rexp (-parL 2 ^ 2 * ‖x‖ ^ 2)) = … -/ ring

lemma pairT_le (i) : pairT i ≤ pair (node i) := by
  rw [pairT]; split; /-> h✝ : node i < 300.1  ⊢ pair (node i) ≤ pair (node i) -/ rfl
  --> h✝ : ¬node i < 300.1
  --> ⊢ 2 / √π * (3e-2 * rexp (-(parL 0 * node i + 3e-2) ^ 2)) - (∑ j ∈ range nS, sincC j / sincQ j * sin (sincQ j * node i)) * rexp (-parL 2 ^ 2 * node i ^ 2) ≤ pair (node i)
  refine sub_le_sub_right ?_ _
  --> ⊢ 2 / √π * (3e-2 * rexp (-(parL 0 * node i + 3e-2) ^ 2)) ≤ 1 - erf (parL 0 * node i)
  have z0 := mul_nonneg (pars F).1.le (node0 i)
  --> z0 : 0 ≤ parL 0 * node i
  generalize parL 0 * node i = z at *
  --> z : ℝ;  z0 : 0 ≤ z  ⊢ 2 / √π * (3e-2 * rexp (-(z + 3e-2) ^ 2)) ≤ 1 - erf z
  obtain ⟨x, hx, -⟩ := exists_dir 0
  --> x : Space;  hx : ‖x‖ = 1
  have e := coul_split (z+0.03) (x := x) (by rintro rfl; /-> hx : ‖0‖ = 1  ⊢ False -/ simp at hx)
  --> e : 1 / ‖x‖ = vl 0 (z + 3e-2) x + vs (z + 3e-2) x
  rw [← vl_add 0 z] at e
  --> e : 1 / ‖x‖ = vl 0 z x + vl z (z + 3e-2) x + vs (z + 3e-2) x
  simp only [vl, gs, hx, one_pow, mul_one] at e
  have a : ∫ _ in z..z+0.03, exp (-(z+0.03)^2) ≤ ∫ t in z..z+0.03, exp (-t^2) :=
    intervalIntegral.integral_mono_on (by linarith) (by simp) (Continuous.intervalIntegrable (by fun_prop) _ _) fun t ⟨t0, t1⟩ => by
      --> t : ℝ;  x✝ : t ∈ Set.Icc z (z + 3e-2);  t0 : z ≤ t;  t1 : t ≤ z + 3e-2
      --> ⊢ rexp (-(z + 3e-2) ^ 2) ≤ rexp (-t ^ 2)
      have := z0.trans t0; /-> this : 0 ≤ t -/ gcongr
  --> a : ∫ (x : ℝ) in z..z + 3e-2, rexp (-(z + 3e-2) ^ 2) ≤ ∫ (t : ℝ) in z..z + 3e-2, rexp (-t ^ 2)
  rw [intervalIntegral.integral_const, smul_eq_mul, add_sub_cancel_left] at a
  --> a : 3e-2 * rexp (-(z + 3e-2) ^ 2) ≤ ∫ (t : ℝ) in z..z + 3e-2, rexp (-t ^ 2)
  grw [a, erf]; linarith [vs_nonneg (z+0.03) x]

lemma pair_ge {i r} (h : r ∈ Set.Icc (node i) (node (i+1))) : pairLo i ≤ pair r := by
  obtain ⟨p0, p1, p2, -⟩ := pars F
  --> p0 : 0 < parL 0;  p1 : parL 0 ≤ parL 1;  p2 : parL 1 ≤ parL 2
  have p3 := (p0.trans_le p1).trans_le p2
  --> p3 : 0 < parL 2
  have g (t x : ℝ) : HasDerivAt (fun r => exp (-(t*r)^2)) (-2*t^2*x * exp (-(t*x)^2)) x :=
    (((hasDerivAt_id x).const_mul t).fun_pow 2).fun_neg.exp.congr_deriv (by simp; /-> t x : ℝ  ⊢ rexp (-(t * x) ^ 2) * (2 * (t * x) * t) = 2 * t ^ 2 * x * rexp (-(t * x) ^ 2) -/ ring)
  have l (t x : ℝ) : HasDerivAt (t * ·) t x := hasDerivAt_const_mul t
  have e (x : ℝ) : HasDerivAt (fun r => erf (parL 0 * r)) (2/√π * exp (-(parL 0*x)^2) * parL 0) x :=
    (((show Continuous fun t : ℝ => exp (-t^2) by fun_prop).integral_hasStrictDerivAt 0 _).hasDerivAt.const_mul _).comp x (l _ x)
  have s (x : ℝ) := HasDerivAt.fun_sum (u := range nS) fun j _ => (l (sincQ j) x).sin.const_mul (sincC j / sincQ j)
  --> s : ∀ (x : ℝ), HasDerivAt (fun y => ∑ i ∈ range nS, sincC i / sincQ i * sin (sincQ i * y)) (∑ i ∈ range nS, sincC i / sincQ i * (cos (sincQ i * x) * sincQ i)) x
  have c (x : ℝ) := HasDerivAt.fun_sum (u := range nS) fun j _ => ((l (sincQ j) x).cos.mul_const (sincQ j)).const_mul (sincC j / sincQ j)
  --> c : ∀ (x : ℝ), HasDerivAt (fun y => ∑ i ∈ range nS, sincC i / sincQ i * (cos (sincQ i * y) * sincQ i)) (∑ i ∈ range nS, sincC i / sincQ i * (-sin (sincQ i * x) * sincQ i * sincQ i)) x
  refine le_trans (by grw [pairLo, pairT_le F, pairT_le F]; apply le_of_eq; simp only [pair, neg_mul, mul_pow]) ((chord_le (fun x => ((e x).const_sub 1).fun_sub ((s x).fun_mul (g (parL 2) x)))
    (fun x => (((g (parL 0) x).const_mul _).mul_const _).fun_neg.fun_sub (((c x).fun_mul (g (parL 2) x)).fun_add ((s x).fun_mul ((l _ x).fun_mul (g (parL 2) x)))))
    (abs_nonneg (curve (node i) (node (i+1)))) (fun x ⟨x1, x2⟩ => le_trans ?_ (le_abs_self _)) h).trans_eq (by simp only [pair, neg_mul, mul_pow]))
  --> x : ℝ;  x✝ : x ∈ Set.Icc (node i) (node (i + 1));  x1 : node i ≤ x;  x2 : x ≤ node (i + 1)  ⊢ (long)
  have b (n) (f : ℕ → ℝ) (h : ∀ j, 0 < sincQ j → |f j| ≤ sincQ j^n) : |∑ j ∈ range nS, sincC j / sincQ j * f j| ≤ sincM n :=
    (abs_sum_le_sum_abs _ _).trans (sum_le_sum fun j k => by obtain ⟨a, b⟩ := sincs F k; /-> n : ℕ;  f : ℕ → ℝ;  h : ∀ (j : ℕ), 0 < sincQ j → |f j| ≤ sincQ j ^ n;  j : ℕ;  k : j ∈ range nS;  a : 0 < sincQ j;  b : 0 ≤ sincC j  ⊢ |sincC j / sincQ j * f j| ≤ sincC j / sincQ j * sincQ j ^ n -/ grw [abs_mul, h j a, abs_of_nonneg (by positivity)])
  have b0 := b 0 (fun j => sin (sincQ j * x)) fun j _ => by simp [abs_sin_le_one]
  --> b0 : |∑ j ∈ range nS, sincC j / sincQ j * sin (sincQ j * x)| ≤ sincM 0  ⊢ (long)
  have b1 := b 1 (fun j => cos (sincQ j * x) * sincQ j) fun j h => by grw [abs_mul, abs_cos_le_one, abs_of_pos h]; /-> j : ℕ;  h : 0 < sincQ j  ⊢ 1 * sincQ j ≤ sincQ j ^ 1 -/ simp
  --> b1 : |∑ j ∈ range nS, sincC j / sincQ j * (cos (sincQ j * x) * sincQ j)| ≤ sincM 1  ⊢ (long)
  have b2 := b 2 (fun j => -sin (sincQ j * x) * sincQ j * sincQ j) fun j h => by grw [abs_mul, abs_mul, abs_neg, abs_sin_le_one, abs_of_pos h]; /-> j : ℕ;  h : 0 < sincQ j  ⊢ 1 * sincQ j * sincQ j ≤ sincQ j ^ 2 -/ linarith
  --> b2 : |∑ j ∈ range nS, sincC j / sincQ j * (-sin (sincQ j * x) * sincQ j * sincQ j)| ≤ sincM 2
  --> ⊢ (long)
  have := (abs_nonneg _).trans b0; have := (abs_nonneg _).trans b1; have := (abs_nonneg _).trans b2
  --> this✝¹ : 0 ≤ sincM 0;  this✝ : 0 ≤ sincM 1;  this : 0 ≤ sincM 2  ⊢ (long)
  have := node0 i; have := this.trans x1; have := node0 (i+1)
  --> this✝¹ : 0 ≤ node i;  this✝ : 0 ≤ x;  this : 0 ≤ node (i + 1)  ⊢ (long)
  trans curve x x
  · rw [curve]
    linear_combination exp (-(parL 2*x)^2) * (neg_le_of_abs_le b2 + 4*parL 2^2*x * le_of_abs_le b1 + 4*parL 2^4*x^2 * neg_le_of_abs_le b0 + 2*parL 2^2 * le_of_abs_le b0)
  --> ⊢ curve x x ≤ curve (node i) (node (i + 1))
  · unfold curve; /-> ⊢ 4 / √π * parL 0 ^ 3 * x * rexp (-(parL 0 * x) ^ 2) + (sincM 2 + 4 * parL 2 ^ 2 * x * sincM 1 + (4 * parL 2 ^ 4 * x ^ 2 + 2 * parL 2 ^ 2) * sincM 0) * rexp (-(parL 2 * x) ^ 2) ≤ 4 / √π * parL 0 ^ 3 * node (i + 1) * rexp (-(parL 0 * node i) ^ 2) + (sincM 2 + 4 * parL 2 ^ 2 * node (i + 1) * sincM 1 + (4 * parL 2 ^ 4 * node (i + 1) ^ 2 + 2 * parL 2 ^ 2) * sincM 0) * rexp (-(parL 2 * node i) ^ 2) -/ gcongr

lemma VV_tail {x : Space} (h : 800 ≤ ‖x‖) : gs (parL 2) x ≤ VV x := by
  obtain ⟨p0, p1, p2, -⟩ := pars F
  --> p0 : 0 < parL 0;  p1 : parL 0 ≤ parL 1;  p2 : parL 1 ≤ parL 2
  have x0 : x ≠ 0 := norm_pos_iff.1 (by linarith)
  have a : ∫ _ in parL 0..parL 1, gs (parL 2) x * exp ((parL 2^2 - parL 1^2) * 640000) ≤ ∫ t in parL 0..parL 1, gs t x :=
    intervalIntegral.integral_mono_on p1 (by simp) (Continuous.intervalIntegrable (by unfold gs; fun_prop) _ _) fun t ⟨t0, t1⟩ => by
      --> t : ℝ;  x✝ : t ∈ Set.Icc (parL 0) (parL 1);  t0 : parL 0 ≤ t;  t1 : t ≤ parL 1
      --> ⊢ gs (parL 2) x * rexp ((parL 2 ^ 2 - parL 1 ^ 2) * 640000) ≤ gs t x
      rw [gs, gs, ← exp_add, exp_le_exp]
      --> ⊢ -parL 2 ^ 2 * ‖x‖ ^ 2 + (parL 2 ^ 2 - parL 1 ^ 2) * 640000 ≤ -t ^ 2 * ‖x‖ ^ 2
      have : 0 ≤ parL 2^2 - parL 1^2 := by nlinarith
      linear_combination (parL 2^2 - parL 1^2) * pow_le_pow_left₀ (by simp) h 2 + ‖x‖^2 * pow_le_pow_left₀ (by linarith) t1 2
  --> a : ∫ (x_1 : ℝ) in parL 0..parL 1, gs (parL 2) x * rexp ((parL 2 ^ 2 - parL 1 ^ 2) * 640000) ≤ ∫ (t : ℝ) in parL 0..parL 1, gs t x
  have g : 0 < gs (parL 2) x := exp_pos _
  have b : ∑ j ∈ range nS, sincC j * (sinc (sincQ j*‖x‖) * gs (parL 2) x) ≤ sincM 1 * gs (parL 2) x := by
    rw [sincM1 F, sum_mul]; /-> ⊢ ∑ j ∈ range nS, sincC j * (sinc (sincQ j * ‖x‖) * gs (parL 2) x) ≤ ∑ i ∈ range nS, sincC i * gs (parL 2) x -/ exact sum_le_sum fun j k => by have := (sincs F k).2; /-> j : ℕ;  k : j ∈ range nS;  this : 0 ≤ sincC j  ⊢ sincC j * (sinc (sincQ j * ‖x‖) * gs (parL 2) x) ≤ sincC j * gs (parL 2) x -/ grw [sinc_le_one, one_mul]
  rw [intervalIntegral.integral_const, smul_eq_mul] at a
  --> a : (parL 1 - parL 0) * (gs (parL 2) x * …) ≤ ∫ (t : ℝ) in parL 0..parL 1, gs t x
  rw [VV, coul_split (parL 0) x0, ← vl_vs (parL 0) (parL 1) x0, vl.eq_1 (parL 0)]
  --> ⊢ gs (parL 2) x ≤ vl 0 (parL 0) x + ((2 / √π * ∫ (t : ℝ) in parL 0..parL 1, gs t x) + vs (parL 1) x) - (vl 0 (parL 0) x + ∑ j ∈ range nS, sincC j * (sinc (sincQ j * ‖x‖) * gs (parL 2) x))
  linear_combination 2/√π * a + b + vs_nonneg (parL 1) x + gs (parL 2) x * F.2.2.2.2.2.2.1

lemma VV_ww {x : Space} (h : x ≠ 0) : 0 < VV x ∧ gs 1 (sc x)^2 ≤ VV x * ww ‖sc x‖ := by
  obtain ⟨p0, p1, p2, p3, n0, -⟩ := pars F
  --> p0 : 0 < parL 0;  p1 : parL 0 ≤ parL 1;  p2 : parL 1 ≤ parL 2;  p3 : parL 2 ≤ 0.1;  n0 : 0 < nR
  have lo := F.2.2.2.2.2.2.2.1
  --> lo : ∀ i < nR, 0 < pairLo i
  have st (s : ℝ) (i) (hi : i ∈ range nR) : 0 ≤ (Set.Icc (node i/5.2) (node (i+1)/5.2)).indicator (fun _ => stepT i) s :=
    Set.indicator_nonneg (fun _ _ => by have := lo i (mem_range.1 hi); have := node0 (i+1); unfold stepT; positivity) _
  --> st : ∀ (s : ℝ), ∀ i ∈ range nR, 0 ≤ (Set.Icc (node i / 5.2) (node (i + 1) / 5.2)).indicator (fun x => stepT i) s
  have x0 := norm_pos_iff.2 h
  --> x0 : 0 < ‖x‖
  rw [gs, one_pow, neg_one_mul, sc, norm_smul_of_nonneg (by norm_num), inv_mul_eq_div, ww]
  --> ⊢ 0 < VV x ∧ rexp (-(‖x‖ / 5.2) ^ 2) ^ 2 ≤ VV x * (rexp (-10000) * rexp (-(‖x‖ / 5.2) ^ 2) + ∑ i ∈ range nR, (Set.Icc (node i / 5.2) (node (i + 1) / 5.2)).indicator (fun x => stepT i) (‖x‖ / 5.2))
  rcases le_total 800 ‖x‖ with c | c
  --> c : 800 ≤ ‖x‖
  · have v := VV_tail F c
    --> v : gs (parL 2) x ≤ VV x
    have v0 := (exp_pos _).trans_le v
    --> v0 : 0 < VV x
    refine ⟨v0, ?_⟩
    --> ⊢ rexp (-(‖x‖ / 5.2) ^ 2) ^ 2 ≤ VV x * (rexp (-10000) * rexp (-(‖x‖ / 5.2) ^ 2) + ∑ i ∈ range nR, (Set.Icc (node i / 5.2) (node (i + 1) / 5.2)).indicator (fun x => stepT i) (‖x‖ / 5.2))
    grw [← sum_nonneg (st _), add_zero, ← v, gs]
    --> ⊢ rexp (-(‖x‖ / 5.2) ^ 2) ^ 2 ≤ rexp (-parL 2 ^ 2 * ‖x‖ ^ 2) * (rexp (-10000) * rexp (-(‖x‖ / 5.2) ^ 2))
    rw [sq (exp _)]; simp only [← exp_add, exp_le_exp]
    --> ⊢ -(‖x‖ / 5.2) ^ 2 + -(‖x‖ / 5.2) ^ 2 ≤ -parL 2 ^ 2 * ‖x‖ ^ 2 + (-10000 + -(‖x‖ / 5.2) ^ 2)
    linarith [mul_le_mul_of_nonneg_right (pow_le_pow_left₀ (by linarith) p3 2) (sq_nonneg ‖x‖), pow_le_pow_left₀ (by simp) c 2, show (‖x‖/5.2)^2 = ‖x‖^2*25/676 by norm_num; /-> ⊢ (‖x‖ / (26 / 5)) ^ 2 = ‖x‖ ^ 2 * 25 / 676 -/ ring]
  --> c : ‖x‖ ≤ 800
  obtain ⟨i, hi, i1, i2⟩ := find_bin node n0 (x := ‖x‖) (by simp [node]) (by simp [node, n0.ne']; /-> ⊢ ‖x‖ ≤ 30 + 770 -/ linarith)
  --> i : ℕ;  hi : i < nR;  i1 : node i ≤ ‖x‖;  i2 : ‖x‖ ≤ node (i + 1)
  have l := lo i hi
  --> l : 0 < pairLo i
  have n1 := x0.trans_le i2; have := node0 i
  --> n1 : 0 < node (i + 1);  this : 0 ≤ node i
  have v : pairLo i / node (i+1) ≤ VV x := by grw [VV_pair F x0, ← pair_ge F ⟨i1, i2⟩, ← i2]
  have v0 := lt_of_lt_of_le (by positivity) v
  --> v0 : 0 < VV x
  refine ⟨v0, ?_⟩
  --> ⊢ rexp (-(‖x‖ / 5.2) ^ 2) ^ 2 ≤ VV x * (rexp (-10000) * rexp (-(‖x‖ / 5.2) ^ 2) + ∑ i ∈ range nR, (Set.Icc (node i / 5.2) (node (i + 1) / 5.2)).indicator (fun x => stepT i) (‖x‖ / 5.2))
  grw [← le_add_of_nonneg_left (b := exp _ * _) (by positivity), ← single_le_sum (st _) (mem_range.2 hi)]
  --> ⊢ rexp (-(‖x‖ / 5.2) ^ 2) ^ 2 ≤ VV x * …
  rw [Set.indicator_of_mem (by constructor <;> gcongr), stepT]
  --> ⊢ rexp (-(‖x‖ / 5.2) ^ 2) ^ 2 ≤ VV x * (rexp (-(node i / 5.2) ^ 2) ^ 2 * node (i + 1) / pairLo i)
  grw [← v, ← i1]; apply le_of_eq; /-> ⊢ rexp (-(node i / 5.2) ^ 2) ^ 2 = pairLo i / node (i + 1) * … -/ field_simp

lemma VV_short : Short VV := by
  refine ⟨(VV_int F).1, ae_ne0.mono fun x h => (VV_ww F h).1.le, _, (pars F).1, _,
    PD.sum nS fun j => ((pd_sinc (sincQ j)).mul (pd_gs (parL 2))).smul (abs_nonneg (sincC j)), fun x => ?_⟩
  --> x : Space
  --> ⊢ 1 / ‖x‖ = VV x + (vl 0 (parL 0) x + ∑ i ∈ range nS, |sincC i| * (sinc (sincQ i * ‖x‖) * gs (parL 2) x))
  rw [sum_congr rfl fun j h => by rw [abs_of_nonneg (sincs F h).2], VV, sub_add_cancel]

omit F in
lemma ww_hi (e) : HI (fun x => mono e (sc x) * ww ‖sc x‖) (5.2^3 * (ratio (deg e/2) * gm e) : ℝ) := by
  constructor
  --> ⊢ Integrable (fun x => mono e (sc x) * ↑(ww ‖sc x‖)) volume
  · refine Integrable.comp_smul (f := fun x => mono e x * ww ‖x‖) ?_ (by norm_num)
    --> ⊢ Integrable (fun x => mono e x * ↑(ww ‖x‖)) volume
    simp only [ww, Complex.ofReal_add, Complex.ofReal_sum, mul_add, mul_sum]
    --> ⊢ Integrable (fun x => mono e x * ↑(rexp (-10000) * rexp (-‖x‖ ^ 2)) + ∑ i ∈ range nR, mono e x * ↑((Set.Icc (node i / 5.2) (node (i + 1) / 5.2)).indicator (fun x => stepT i) ‖x‖)) volume
    refine (((mono_int e).mul_const (exp (-10000) * √π^3 : ℝ)).congr (.of_forall fun x => ?_)).add (integrable_finset_sum _ fun i _ => ?_)
    --> x : Space
    --> ⊢ (fun x => mono e x * ↑(gw x) * ↑(rexp (-10000) * √π ^ 3)) x = mono e x * ↑(rexp (-10000) * rexp (-‖x‖ ^ 2))
    · dsimp only; rw [mul_assoc, ← Complex.ofReal_mul, gw]; congr 2; /-> ⊢ rexp (-‖x‖ ^ 2) / √π ^ 3 * (rexp (-10000) * √π ^ 3) = rexp (-10000) * rexp (-‖x‖ ^ 2) -/ field_simp
    --> i : ℕ;  x✝ : i ∈ range nR  ⊢ Integrable (fun x => …) volume
    have k : IsCompact ((‖·‖) ⁻¹' Set.Icc (node i/5.2) (node (i+1)/5.2) : Set Space) :=
      (isCompact_closedBall 0 _).of_isClosed_subset (isClosed_Icc.preimage continuous_norm) fun x h => mem_closedBall_zero_iff.2 h.2
    refine ((((mono_cont e).mul_const (stepT i : ℂ)).continuousOn.integrableOn_compact k).integrable_indicator k.measurableSet).congr (.of_forall fun x => ?_)
    --> x : Space
    --> ⊢ ((fun x => ‖x‖) ⁻¹' Set.Icc (node i / 5.2) (node (i + 1) / 5.2)).indicator (fun x => mono e x * ↑(stepT i)) x = … x
    simp [Set.indicator, apply_ite Complex.ofReal]
  --> ⊢ ∫ (k : Space), (fun x => mono e (sc x) * ↑(ww ‖sc x‖)) k = ↑(5.2 ^ 3 * (ratio (deg e / 2) * gm e))
  refine (Measure.integral_comp_inv_smul_of_nonneg volume (fun x => mono e x * ww ‖x‖) (by norm_num)).trans ?_
  --> ⊢ 5.2 ^ Module.finrank ℝ Space • ∫ (x : Space), mono e x * ↑(ww ‖x‖) = ↑(5.2 ^ 3 * (ratio (deg e / 2) * gm e))
  rw [mono_radial, finrank_euclideanSpace_fin, Complex.real_smul, ← Complex.ofReal_mul, ratio, mul_div_assoc]
  --> ⊢ ↑(5.2 ^ 3 * (√π ^ 3 * ((∫ (r : ℝ) in Set.Ioi 0, r ^ (2 * (deg e / 2) + 2) * ww r) / halfGamma (deg e / 2)) * gm e)) = ↑(5.2 ^ 3 * (√π ^ 3 * (rexp (-10000) + (∑ i ∈ range nR, stepT i * (((node (i + 1) / 5.2) ^ (2 * (deg e / 2) + 3) - (node i / 5.2) ^ (2 * (deg e / 2) + 3)) / ↑(2 * (deg e / 2) + 3))) / halfGamma (deg e / 2)) * gm e))
  refine congrArg (fun t : ℝ => ((5.2^3 * (√π^3 * t * gm e) : ℝ) : ℂ)) ?_
  --> ⊢ … / halfGamma (deg e / 2) = rexp (-10000) + …
  generalize deg e/2 = d
  --> d : ℕ
  --> ⊢ (∫ (r : ℝ) in Set.Ioi 0, r ^ (2 * d + 2) * ww r) / halfGamma d = rexp (-10000) + (∑ i ∈ range nR, stepT i * (((node (i + 1) / 5.2) ^ (2 * d + 3) - (node i / 5.2) ^ (2 * d + 3)) / ↑(2 * d + 3))) / halfGamma d
  have p := halfGamma_pos d
  --> p : 0 < halfGamma d
  have e (r i) : r^(2*d+2) * (Set.Icc (node i/5.2) (node (i+1)/5.2)).indicator (fun _ => stepT i) r = (Set.Icc (node i/5.2) (node (i+1)/5.2)).indicator (fun r => stepT i * r^(2*d+2)) r := by
    simp [Set.indicator, mul_comm]
  --> e : ∀ (r : ℝ) (i : ℕ), r ^ (2 * d + 2) * (Set.Icc (node i / 5.2) (node (i + 1) / 5.2)).indicator (fun x => stepT i) r = (Set.Icc (node i / 5.2) (node (i + 1) / 5.2)).indicator (fun r => stepT i * r ^ (2 * d + 2)) r
  have i (i) (_ : i ∈ range nR) : IntegrableOn ((Set.Icc (node i/5.2) (node (i+1)/5.2)).indicator (fun r => stepT i * r^(2*d+2))) (Set.Ioi 0) :=
    ((Continuous.integrableOn_Icc (by fun_prop)).integrable_indicator measurableSet_Icc).integrableOn
  simp only [ww, mul_add, mul_sum, e, mul_left_comm _ (exp (-10000))]
  --> ⊢ (∫ (r : ℝ) in Set.Ioi 0, rexp (-10000) * (r ^ (2 * d + 2) * rexp (-r ^ 2)) + ∑ x ∈ range nR, (Set.Icc (node x / 5.2) (node (x + 1) / 5.2)).indicator (fun r => stepT x * r ^ (2 * d + 2)) r) / halfGamma d = …
  rw [integral_add ((Integrable.of_integral_ne_zero ((halfGamma_eq d).trans_ne p.ne')).const_mul _) (integrable_finset_sum _ i), integral_finset_sum _ i,
    integral_const_mul, halfGamma_eq, add_div, mul_div_cancel_right₀ _ p.ne']
  --> ⊢ rexp (-10000) + (∑ i ∈ range nR, ∫ (a : ℝ) in Set.Ioi 0, (Set.Icc (node i / 5.2) (node (i + 1) / 5.2)).indicator (fun r => stepT i * r ^ (2 * d + 2)) a) / halfGamma d = …
  refine congrArg (_ + · / _) (sum_congr rfl fun i _ => ?_)
  --> i : ℕ;  x✝ : i ∈ range nR
  --> ⊢ ∫ (a : ℝ) in Set.Ioi 0, (Set.Icc (node i / 5.2) (node (i + 1) / 5.2)).indicator (fun r => stepT i * r ^ (2 * d + 2)) a = stepT i * (((node (i + 1) / 5.2) ^ (2 * d + 3) - (node i / 5.2) ^ (2 * d + 3)) / ↑(2 * d + 3))
  rw [← integral_Ici_eq_integral_Ioi, setIntegral_indicator measurableSet_Icc, Set.inter_eq_right.2 (Set.Icc_subset_Ici_self.trans (Set.Ici_subset_Ici.2 (by have := node0 i; /-> this : 0 ≤ node i  ⊢ 0 ≤ node i / 5.2 -/ positivity))),
    integral_Icc_eq_integral_Ioc, ← intervalIntegral.integral_of_le (by unfold node; gcongr <;> simp), intervalIntegral.integral_const_mul, integral_pow]
  --> ⊢ stepT i * (((node (i + 1) / 5.2) ^ (2 * d + 2 + 1) - (node i / 5.2) ^ (2 * d + 2 + 1)) / (↑(2 * d + 2) + 1)) = …
  congr 2; push_cast; /-> ⊢ 2 * ↑d + 2 + 1 = 2 * ↑d + 3 -/ ring
end Low
end

-- Poly
noncomputable section
open MeasureTheory Finset Real Numerics
open scoped ComplexConjugate RealInnerProductSpace
set_option maxHeartbeats 1000000
set_option maxRecDepth 10000
namespace Low

def sel (p q s : Space) (i : ℕ) : Space := if i = 0 then p else if i = 1 then q else s
def dw (p q s : Space) : ℕ → ℕ → ℝ
  | 0, _ => 1
  | n+1, c => 2 * ⟪sel p q s (c%9%3), sel p q s (c%9/3)⟫ * dw p q s n (c/9)
def wc (r w j : ℕ) : ℝ := if weight (wordLen j) (wordCode j) = w ∧ wordLen j ≤ 10 then wordCoef j r else 0
irreducible_def nW : ℕ := 32768
def tf (r : ℕ) (p q s : Space) : ℝ :=
  ∑ w ∈ range nW, ∑ j ∈ range (wordCount w), wc r w (wordStart w + j) * dw p q s (wordLen (wordStart w + j)) (wordCode (wordStart w + j))
lemma tf_inv (R : Space ≃ₗᵢ[ℝ] Space) (r p q s) : tf r (R p) (R q) (R s) = tf r p q s := by
  have e (i) : sel (R p) (R q) (R s) i = R (sel p q s i) := by simp only [sel, apply_ite R]
  have (n c : ℕ) : dw (R p) (R q) (R s) n c = dw p q s n c := by induction n generalizing c <;> simp [dw, *]
  simp only [tf, this]

def Sep (t : Space → Space → Space → ℝ) : Prop := ∃ (ι : Type) (_ : Fintype ι) (a : ι → ℕ → Space → ℝ),
  (∀ i v, (a i v).HasTemperateGrowth) ∧ ∀ p q s, t p q s = ∑ i, a i 0 p * a i 1 q * a i 2 s
lemma Sep.one {f : Space → ℝ} (h : f.HasTemperateGrowth) (i) : Sep fun p q s => f (sel p q s i) :=
  ⟨Unit, inferInstance, fun _ v => if v = min i 2 then f else 1, fun _ v => by dsimp only; split; exacts [h, .const _], by rcases i with _ | _ | i <;> simp [sel]⟩
lemma Sep.const (c : ℝ) : Sep fun _ _ _ => c := .one (.const c) 0
lemma Sep.add {t u} : Sep t → Sep u → Sep fun p q s => t p q s + u p q s := fun ⟨ι, _, a, h, e⟩ ⟨κ, _, b, k, f⟩ =>
  ⟨ι ⊕ κ, inferInstance, Sum.elim a b, by simp [h, k], by simp [e, f]⟩
lemma Sep.mul {t u} : Sep t → Sep u → Sep fun p q s => t p q s * u p q s := fun ⟨ι, _, a, h, e⟩ ⟨κ, _, b, k, f⟩ =>
  ⟨ι × κ, inferInstance, fun i v x => a i.1 v x * b i.2 v x, fun _ _ => (h _ _).mul (k _ _), fun p q s => by
    --> ⊢ (fun p q s => t p q s * u p q s) p q s = ∑ i, (fun i v x => a i.1 v x * b i.2 v x) i 0 p * (fun i v x => a i.1 v x * b i.2 v x) i 1 q * (fun i v x => a i.1 v x * b i.2 v x) i 2 s
    simp only [e, f, sum_mul_sum, Fintype.sum_prod_type]; congr! 2; /-> x✝¹ : ι;  a✝¹ : x✝¹ ∈ univ;  x✝ : κ;  a✝ : x✝ ∈ univ  ⊢ a x✝¹ 0 p * a x✝¹ 1 q * a x✝¹ 2 s * (b x✝ 0 p * b x✝ 1 q * b x✝ 2 s) = a x✝¹ 0 p * b x✝ 0 p * (a x✝¹ 1 q * b x✝ 1 q) * (a x✝¹ 2 s * b x✝ 2 s) -/ ring⟩
lemma Sep.sum {t : ℕ → _} (n) (h : ∀ i, Sep (t i)) : Sep fun p q s => ∑ i ∈ range n, t i p q s := by
  induction n with
  --> ⊢ Sep fun p q s => ∑ i ∈ range 0, t i p q s
  | zero => exact .const 0
  --> ih : Sep fun p q s => ∑ i ∈ range n, t i p q s  ⊢ Sep fun p q s => ∑ i ∈ range (n + 1), t i p q s
  | succ n ih => simpa only [sum_range_succ] using ih.add (h n)
lemma tf_sep (r) : Sep (tf r) := by
  have (n c : ℕ) : Sep fun p q s => dw p q s n c := by
    induction n generalizing c with
    --> ⊢ Sep fun p q s => dw p q s 0 c
    | zero => exact .const 1
    | succ n ih =>
      --> ih : ∀ (c : ℕ), Sep fun p q s => dw p q s n c  ⊢ Sep fun p q s => dw p q s (n + 1) c
      have x (d : Fin 3) (i j) := (Sep.one (EuclideanSpace.proj d).hasTemperateGrowth i).mul (Sep.one (EuclideanSpace.proj d).hasTemperateGrowth j)
      --> x : ∀ (d : Fin 3) (i j : ℕ), Sep fun p q s => (EuclideanSpace.proj d) (sel p q s i) * (EuclideanSpace.proj d) (sel p q s j)
      simp only [dw, inner3]; /-> ⊢ Sep fun p q s => 2 * ((sel p q s (c % 9 % 3)).ofLp 0 * (sel p q s (c % 9 / 3)).ofLp 0 + (sel p q s (c % 9 % 3)).ofLp 1 * (sel p q s (c % 9 / 3)).ofLp 1 + (sel p q s (c % 9 % 3)).ofLp 2 * (sel p q s (c % 9 / 3)).ofLp 2) * dw p q s n (c / 9) -/ exact ((Sep.const 2).mul (((x 0 _ _).add (x 1 _ _)).add (x 2 _ _))).mul (ih _)
  exact Sep.sum _ fun w => .sum _ fun j => (Sep.const _).mul (this _ _)

def ex (n c : ℕ) (e : E3 × E3 × E3) : ℕ := expand n c e.1.1 e.1.2.1 e.1.2.2 e.2.1.1 e.2.1.2.1 e.2.1.2.2 e.2.2.1 e.2.2.2.1 e.2.2.2.2
def nd (c t : ℕ) : E3 × E3 × E3 := ((need c t 0 0, need c t 0 1, need c t 0 2), (need c t 1 0, need c t 1 1, need c t 1 2), (need c t 2 0, need c t 2 1, need c t 2 2))
lemma ex_zero (c e) : ex 0 c e = if e = 0 then 1 else 0 := by
  rw [ex, expand, if_pos rfl]; /-> ⊢ (if e.1.1 + e.1.2.1 + e.1.2.2 + e.2.1.1 + e.2.1.2.1 + e.2.1.2.2 + e.2.2.1 + e.2.2.2.1 + e.2.2.2.2 = 0 then 1 else 0) = if e = 0 then 1 else 0 -/ exact if_congr (by simp [Prod.ext_iff, and_assoc]) rfl rfl
lemma ex_succ (n c e) : ex (n+1) c e = ∑ t ∈ range 3, (t/2+1) * if nd (c%9) t ≤ e then ex n (c/9) (e - nd (c%9) t) else 0 := by
  rw [ex, expand, if_neg (by omega)]; exact sum_congr rfl fun t _ => congrArg _ (if_congr Iff.rfl rfl rfl)
def m3 (p q s : Space) (e : E3 × E3 × E3) : ℂ := mono e.1 p * (mono e.2.1 q * mono e.2.2 s)
lemma dw_exp (p q s n c) : Exp (fun e => ex n c e) (m3 p q s) (dw p q s n c) := by
  induction n generalizing c with
  --> ⊢ Exp (fun e => ↑(ex 0 c e)) (m3 p q s) ↑(dw p q s 0 c)
  | zero => exact (Exp.single _ 0).congr (by simp [ex_zero]) (fun _ => rfl) (by simp [m3, mono, dw])
  | succ n ih =>
    --> ih : ∀ (c : ℕ), Exp (fun e => ↑(ex n c e)) (m3 p q s) ↑(dw p q s n c)
    --> ⊢ Exp (fun e => ↑(ex (n + 1) c e)) (m3 p q s) ↑(dw p q s (n + 1) c)
    refine (Exp.sum (range 3) fun t => ((ih (c/9)).shift (nd (c%9) t) fun e => ?_).smul (t/2+1 : ℕ)).congr (by simp [ex_succ]) (fun _ => rfl) ?_
    --> t : ℕ;  e : E3 × E3 × E3  ⊢ m3 p q s (e + nd (c % 9) t) = m3 p q s (nd (c % 9) t) * m3 p q s e
    · simp only [m3, Prod.fst_add, Prod.snd_add, mono_add]; /-> ⊢ mono e.1 p * mono (nd (c % 9) t).1 p * (mono e.2.1 q * mono (nd (c % 9) t).2.1 q * (mono e.2.2 s * mono (nd (c % 9) t).2.2 s)) = mono (nd (c % 9) t).1 p * (mono (nd (c % 9) t).2.1 q * mono (nd (c % 9) t).2.2 s) * (mono e.1 p * (mono e.2.1 q * mono e.2.2 s)) -/ ring
    --> ⊢ ∑ i ∈ range 3, ↑↑(i / 2 + 1) * (m3 p q s (nd (c % 9) i) * ↑(dw p q s n (c / 9))) = ↑(dw p q s (n + 1) c)
    rw [dw]; push_cast; rw [dot_pm]
    --> ⊢ ∑ x ∈ range 3, (↑(x / 2) + 1) * (m3 p q s (nd (c % 9) x) * ↑(dw p q s n (c / 9))) = (cp (sel p q s (c % 9 % 3)) * cm (sel p q s (c % 9 / 3)) + cm (sel p q s (c % 9 % 3)) * cp (sel p q s (c % 9 / 3)) + 2 * ↑((sel p q s (c % 9 % 3)).ofLp 2) * ↑((sel p q s (c % 9 / 3)).ofLp 2)) * ↑(dw p q s n (c / 9))
    have := c.mod_lt (y := 9) (by simp)
    --> this : c % 9 < 9
    generalize c % 9 = d at *
    --> d : ℕ;  this : d < 9
    --> ⊢ ∑ x ∈ range 3, (↑(x / 2) + 1) * (m3 p q s (nd d x) * ↑(dw p q s n (c / 9))) = (cp (sel p q s (d % 3)) * cm (sel p q s (d / 3)) + cm (sel p q s (d % 3)) * cp (sel p q s (d / 3)) + 2 * ↑((sel p q s (d % 3)).ofLp 2) * ↑((sel p q s (d / 3)).ofLp 2)) * ↑(dw p q s n (c / 9))
    interval_cases d <;> simp [sum_range_succ, m3, nd, need, mono, sel] <;> ring

def neut (e : E3) : Prop := e.1 = e.2.1 ∧ e.2.2 % 2 = 0
def sp (e : E3) : Prop := e.1 = e.2.1 ∧ e.2.2 % 2 = 0 ∧ 2 * e.1 + e.2.2 ≤ 20
instance (e) : Decidable (sp e) := by unfold sp; /-> ⊢ Decidable (e.1 = e.2.1 ∧ e.2.2 % 2 = 0 ∧ 2 * e.1 + e.2.2 ≤ 20) -/ infer_instance
instance (e) : Decidable (neut e) := by unfold neut; /-> ⊢ Decidable (e.1 = e.2.1 ∧ e.2.2 % 2 = 0) -/ infer_instance
def wd (e : E3 × E3 × E3) : ℕ := deg e.1 + 32 * (deg e.2.1 + 32 * deg e.2.2)
irreducible_def bx : Finset E3 := range 11 ×ˢ range 11 ×ˢ range 21
lemma mem_bx {e : E3} : e ∈ bx ↔ e.1 < 11 ∧ e.2.1 < 11 ∧ e.2.2 < 21 := by simp [bx_def]
macro "idx" : tactic => `(tactic| ((try simp only [sp, neut, wd, deg, bar, room, mem_bx, Prod.fst_add, Prod.snd_add, Prod.fst_zero, Prod.snd_zero, Prod.ext_iff,
  Finset.mem_product, Finset.mem_range, Finset.mem_sigma, true_and, and_true, ne_eq] at *) <;> omega))
lemma ex_supp {n c e} (h : ex n c e ≠ 0) : neut (e.1 + e.2.1 + e.2.2) ∧ deg (e.1 + e.2.1 + e.2.2) = 2*n ∧ wd e = weight n c := by
  induction n generalizing c e with
  --> h : ex 0 c e ≠ 0
  --> ⊢ neut (e.1 + e.2.1 + e.2.2) ∧ deg (e.1 + e.2.1 + e.2.2) = 2 * 0 ∧ wd e = weight 0 c
  | zero => obtain rfl : e = 0 := by simpa [ex_zero] using h
            --> ⊢ neut (0.1 + 0.2.1 + 0.2.2) ∧ deg (0.1 + 0.2.1 + 0.2.2) = 2 * 0 ∧ wd 0 = weight 0 c
            rw [weight]; /-> ⊢ neut (0.1 + 0.2.1 + 0.2.2) ∧ deg (0.1 + 0.2.1 + 0.2.2) = 2 * 0 ∧ wd 0 = if 0 = 0 then 0 else weight (0 - 1) (c / 9) + (32 ^ (c % 9 % 3) + 32 ^ (c % 9 / 3)) -/ simp [neut, deg, wd]
  | succ n ih =>
    --> ih : ∀ {c : ℕ} {e : E3 × E3 × E3}, ex n c e ≠ 0 → neut (e.1 + e.2.1 + e.2.2) ∧ deg (e.1 + e.2.1 + e.2.2) = 2 * n ∧ wd e = weight n c
    --> h : ex (n + 1) c e ≠ 0
    --> ⊢ neut (e.1 + e.2.1 + e.2.2) ∧ deg (e.1 + e.2.1 + e.2.2) = 2 * (n + 1) ∧ wd e = weight (n + 1) c
    rw [ex_succ] at h
    --> h : (∑ t ∈ range 3, (t / 2 + 1) * if nd (c % 9) t ≤ e then ex n (c / 9) (e - nd (c % 9) t) else 0) ≠ 0
    obtain ⟨t, ht, z⟩ := exists_ne_zero_of_sum_ne_zero h
    --> t : ℕ;  ht : t ∈ range 3
    --> z : ((t / 2 + 1) * if nd (c % 9) t ≤ e then ex n (c / 9) (e - nd (c % 9) t) else 0) ≠ 0
    obtain ⟨a, b⟩ := ite_ne_right_iff.1 (right_ne_zero_of_mul z)
    --> a : nd (c % 9) t ≤ e;  b : ex n (c / 9) (e - nd (c % 9) t) ≠ 0
    obtain ⟨e, rfl⟩ := exists_add_of_le a
    --> h : (∑ t_1 ∈ range 3, (t_1 / 2 + 1) * if nd (c % 9) t_1 ≤ nd (c % 9) t + e then ex n (c / 9) (nd (c % 9) t + e - nd (c % 9) t_1) else 0) ≠ 0
    --> z : ((t / 2 + 1) * if nd (c % 9) t ≤ nd (c % 9) t + e then ex n (c / 9) (nd (c % 9) t + e - nd (c % 9) t) else 0) ≠ 0
    --> a : nd (c % 9) t ≤ nd (c % 9) t + e;  b : ex n (c / 9) (nd (c % 9) t + e - nd (c % 9) t) ≠ 0
    --> ⊢ neut ((nd (c % 9) t + e).1 + (nd (c % 9) t + e).2.1 + (nd (c % 9) t + e).2.2) ∧ deg ((nd (c % 9) t + e).1 + (nd (c % 9) t + e).2.1 + (nd (c % 9) t + e).2.2) = 2 * (n + 1) ∧ wd (nd (c % 9) t + e) = weight (n + 1) c
    rw [add_tsub_cancel_left] at b
    --> b : ex n (c / 9) e ≠ 0
    have k := (by decide : ∀ c < 9, ∀ t < 3, neut ((nd c t).1 + (nd c t).2.1 + (nd c t).2.2) ∧ deg ((nd c t).1 + (nd c t).2.1 + (nd c t).2.2) = 2 ∧
      wd (nd c t) = 32^(c%3) + 32^(c/3)) (c%9) (by omega) t (mem_range.1 ht)
    --> k : neut ((nd (c % 9) t).1 + (nd (c % 9) t).2.1 + (nd (c % 9) t).2.2) ∧ deg ((nd (c % 9) t).1 + (nd (c % 9) t).2.1 + (nd (c % 9) t).2.2) = 2 ∧ wd (nd (c % 9) t) = 32 ^ (c % 9 % 3) + 32 ^ (c % 9 / 3)
    have i := ih b
    --> i : neut (e.1 + e.2.1 + e.2.2) ∧ deg (e.1 + e.2.1 + e.2.2) = 2 * n ∧ wd e = weight n (c / 9)
    rw [weight, if_neg (by omega), Nat.add_sub_cancel, ← k.2.2, ← i.2.2]
    --> ⊢ … ∧ … ∧ wd (nd (c % 9) t + e) = wd e + wd (nd (c % 9) t)
    replace k := k.imp_right And.left; replace i := i.imp_right And.left
    --> k : neut ((nd (c % 9) t).1 + (nd (c % 9) t).2.1 + (nd (c % 9) t).2.2) ∧ deg ((nd (c % 9) t).1 + (nd (c % 9) t).2.1 + (nd (c % 9) t).2.2) = 2
    --> i : neut (e.1 + e.2.1 + e.2.2) ∧ deg (e.1 + e.2.1 + e.2.2) = 2 * n
    clear * - k i; idx

def pk (e : E3) : ℕ := pack e.1 e.2.1 e.2.2
lemma key_slot (k) : key3 (slot3 k) = k := by simp only [slot3]; /-> ⊢ key3 (if hash3 0 (k % 32768) + hash3 1 (k / 32768 % 32768) + hash3 2 (k / 1073741824) < n3 ∧ keys3 (hash3 0 (k % 32768) + hash3 1 (k / 32768 % 32768) + hash3 2 (k / 1073741824)) = k then hash3 0 (k % 32768) + hash3 1 (k / 32768 % 32768) + hash3 2 (k / 1073741824) else n3 + k) = k -/ split_ifs with h <;> simp [key3, h]
lemma digits {x p q : E3} (h : sp (x+p+q)) : let k := key3 (arrange 0 (pk x) (pk p) (pk q))
    digit k 0 = x.1 ∧ digit k 1 = p.1 ∧ digit k 2 = q.1 ∧ digit k 3 = x.2.1 ∧ digit k 4 = p.2.1 ∧ digit k 5 = q.2.1 ∧
    digit k 6 = x.2.2 ∧ digit k 7 = p.2.2 ∧ digit k 8 = q.2.2 := by
  have a (a b : ℕ) (h : a < 32) : digit (a + 32*b) 0 = a := by rw [digit, if_pos rfl]; /-> ⊢ (a + 32 * b) % 32 = a -/ omega
  have b (a b n : ℕ) (h : a < 32) : digit (a + 32*b) (n+1) = digit b n := by rw [digit, if_neg (by omega), show (a+32*b)/32 = b by omega]; /-> ⊢ digit b (n + 1 - 1) = digit b n -/ rfl
  have c : x.1 < 32 ∧ p.1 < 32 ∧ q.1 < 32 ∧ x.2.1 < 32 ∧ p.2.1 < 32 ∧ q.2.1 < 32 ∧ x.2.2 < 32 ∧ p.2.2 < 32 ∧ q.2.2 < 32 := by idx
  rw [arrange, key_slot, if_pos rfl, show pk x + 32 * (pk p + 32 * pk q) =
    x.1+32*(p.1+32*(q.1+32*(x.2.1+32*(p.2.1+32*(q.2.1+32*(x.2.2+32*(p.2.2+32*(q.2.2+32*0)))))))) by simp only [pk, pack]; /-> ⊢ x.1 + 32768 * (x.2.1 + 32768 * x.2.2) + 32 * (p.1 + 32768 * (p.2.1 + 32768 * p.2.2) + 32 * (q.1 + 32768 * (q.2.1 + 32768 * q.2.2))) = … -/ ring]
  --> ⊢ let k := x.1 + 32 * (p.1 + 32 * (q.1 + 32 * (x.2.1 + 32 * (p.2.1 + 32 * (q.2.1 + 32 * (x.2.2 + 32 * (p.2.2 + 32 * (q.2.2 + 32 * 0)))))))); …
  simp only [a, b, c, and_self]

def cf (y r : ℕ) (x p q : E3) : ℝ := coef y r x.1 x.2.1 x.2.2 p.1 p.2.1 p.2.2 q.1 q.2.1 q.2.2
lemma cf_eq (y r x p q) : cf y r x p q = if sp (x+p+q) then monoT (arrange y (pk x) (pk p) (pk q)) r else 0 := if_congr Iff.rfl rfl rfl
lemma cf_supp {y r x p q} (h : cf y r x p q ≠ 0) : sp (x+p+q) := (ite_ne_right_iff.1 (cf_eq .. ▸ h)).1
lemma tf_exp (r p q s) : Exp (fun e => cf 0 r e.1 e.2.1 e.2.2) (m3 p q s) (tf r p q s) := by
  rw [tf]; push_cast
  --> ⊢ Exp (fun e => cf 0 r e.1 e.2.1 e.2.2) (m3 p q s) (∑ x ∈ range nW, ∑ x_1 ∈ range (wordCount x), ↑(wc r x (wordStart x + x_1)) * ↑(dw p q s (wordLen (wordStart x + x_1)) (wordCode (wordStart x + x_1))))
  refine (Exp.sum _ fun w => .sum _ fun j => (dw_exp ..).smul _).congr (fun e => ?_) (fun _ => rfl) rfl
  --> e : E3 × E3 × E3
  --> ⊢ ∑ i ∈ range nW, ∑ i_1 ∈ range (wordCount i), wc r i (wordStart i + i_1) * ↑(ex (wordLen (wordStart i + i_1)) (wordCode (wordStart i + i_1)) e) = cf 0 r e.1 e.2.1 e.2.2
  have k (w j) (h : ¬(sp (e.1+e.2.1+e.2.2) ∧ w = wd e)) : wc r w j * ex (wordLen j) (wordCode j) e = 0 := by
    contrapose! h
    --> h : wc r w j * ↑(ex (wordLen j) (wordCode j) e) ≠ 0  ⊢ sp (e.1 + e.2.1 + e.2.2) ∧ w = wd e
    obtain ⟨a, b⟩ := (ite_ne_right_iff.1 (left_ne_zero_of_mul h)).1
    --> a : weight (wordLen j) (wordCode j) = w;  b : wordLen j ≤ 10
    obtain ⟨c, d, f⟩ := ex_supp (Nat.cast_ne_zero.1 (right_ne_zero_of_mul h))
    --> c : neut (e.1 + e.2.1 + e.2.2);  d : deg (e.1 + e.2.1 + e.2.2) = 2 * wordLen j
    --> f : wd e = weight (wordLen j) (wordCode j)
    exact ⟨by clear * - b c d; idx, by omega⟩
  rw [cf_eq]; split_ifs with h
  swap; /-> h : ¬sp (e.1 + e.2.1 + e.2.2)  ⊢ ∑ i ∈ range nW, ∑ i_1 ∈ range (wordCount i), wc r i (wordStart i + i_1) * ↑(ex (wordLen (wordStart i + i_1)) (wordCode (wordStart i + i_1)) e) = 0 -/ exact sum_eq_zero fun _ _ => sum_eq_zero fun _ _ => k _ _ (by tauto)
  --> h : sp (e.1 + e.2.1 + e.2.2)  ⊢ … = monoT (arrange 0 (pk e.1) (pk e.2.1) (pk e.2.2)) r
  rw [sum_eq_single_of_mem (wd e) (by clear k; rw [nW_def]; idx) fun w _ z => sum_eq_zero fun _ _ => k _ _ (by tauto)]
  --> ⊢ ∑ x ∈ range (wordCount (wd e)), wc r (wd e) (wordStart (wd e) + x) * ↑(ex (wordLen (wordStart (wd e) + x)) (wordCode (wordStart (wd e) + x)) e) = …
  have d := digits h
  --> d : have k := key3 (arrange 0 (pk e.1) (pk e.2.1) (pk e.2.2)); digit k 0 = e.1.1 ∧ digit k 1 = e.2.1.1 ∧ digit k 2 = e.2.2.1 ∧ digit k 3 = e.1.2.1 ∧ digit k 4 = e.2.1.2.1 ∧ digit k 5 = e.2.2.2.1 ∧ digit k 6 = e.1.2.2 ∧ digit k 7 = e.2.1.2.2 ∧ digit k 8 = e.2.2.2.2
  have w : keyWeight (key3 (arrange 0 (pk e.1) (pk e.2.1) (pk e.2.2))) = wd e := by simp only [keyWeight, d, wd, deg]
  simp only [monoT, wordT, w, d, wc, ex]
  exact sum_congr rfl fun j _ => by split <;> simp

def tp (y r : ℕ) (x p q : Space) : ℝ := if y = 0 then tf r x p q else if y = 1 then tf r p x q else tf r p q x
lemma tp_exp (y r x p q) : Exp (fun e => cf y r e.1 e.2.1 e.2.2) (m3 x p q) (tp y r x p q) := by
  unfold tp; split_ifs with a b
  --> a : y = 0  ⊢ Exp (fun e => cf y r e.1 e.2.1 e.2.2) (m3 x p q) ↑(tf r x p q)
  · rw [a]; /-> ⊢ Exp (fun e => cf 0 r e.1 e.2.1 e.2.2) (m3 x p q) ↑(tf r x p q) -/ apply tf_exp
  --> a : ¬y = 0;  b : y = 1  ⊢ Exp (fun e => cf y r e.1 e.2.1 e.2.2) (m3 x p q) ↑(tf r p x q)
  · exact ((tf_exp r p x q).perm (n := m3 x p q) (fun e => (e.2.1, e.1, e.2.2)) (fun e => (e.2.1, e.1, e.2.2)) fun e => by simp only [m3]; ring).congr
      (fun e => by simp [cf_eq, arrange, b, add_comm e.1]) (fun _ => rfl) rfl
  --> a : ¬y = 0;  b : ¬y = 1  ⊢ Exp (fun e => cf y r e.1 e.2.1 e.2.2) (m3 x p q) ↑(tf r p q x)
  · exact ((tf_exp r p q x).perm (n := m3 x p q) (fun e => (e.2.2, e.1, e.2.1)) (fun e => (e.2.1, e.2.2, e.1)) fun e => by simp only [m3]; ring).congr
      (fun e => by simp [cf_eq, arrange, a, b, add_rotate e.1]) (fun _ => rfl) rfl
def m2 (p q : Space) (e : E3 × E3) : ℂ := mono e.1 p * mono e.2 q
def TT (y r : ℕ) (c : E3) (p q : Space) : ℂ := ∑ e ∈ bx ×ˢ bx, cf y r c e.1 e.2 * m2 p q e
lemma TT_exp (y r c p q) : Exp (fun e => cf y r c e.1 e.2) (m2 p q) (TT y r c p q) := ⟨_, fun e h => by have := cf_supp h; idx, rfl⟩
lemma tp_eq (y r x p q) : tp y r x p q = ∑ c ∈ bx, TT y r c p q * mono c x := by
  rw [(tp_exp ..).eq (bx ×ˢ bx ×ˢ bx) fun e h => by have := cf_supp h; idx, sum_product]
  --> ⊢ ∑ x_1 ∈ bx, ∑ y_1 ∈ bx ×ˢ bx, ↑(cf y r (x_1, y_1).1 (x_1, y_1).2.1 (x_1, y_1).2.2) * m3 x p q (x_1, y_1) = ∑ c ∈ bx, TT y r c p q * mono c x
  simp only [TT, sum_mul, m2, m3]; congr! 2; /-> x✝¹ : E3;  a✝¹ : x✝¹ ∈ bx;  x✝ : E3 × E3;  a✝ : x✝ ∈ bx ×ˢ bx  ⊢ ↑(cf y r x✝¹ x✝.1 x✝.2) * (mono x✝¹ x * (mono x✝.1 p * mono x✝.2 q)) = ↑(cf y r x✝¹ x✝.1 x✝.2) * (mono x✝.1 p * mono x✝.2 q) * mono x✝¹ x -/ ring
lemma G_exp (r p q) : Exp (fun e => cf 2 r 0 e.1 e.2) (m2 p q) (tf r p q 0) := by
  refine (TT_exp 2 r 0 p q).congr (fun _ => rfl) (fun _ => rfl) (.trans ?_ (tp_eq 2 r 0 p q).symm)
  --> ⊢ TT 2 r 0 p q = ∑ c ∈ bx, TT 2 r c p q * mono c 0
  rw [sum_eq_single_of_mem 0 (by idx)]
  --> ⊢ TT 2 r 0 p q = TT 2 r 0 p q * mono 0 0
  · simp [mono]
  --> ⊢ ∀ b ∈ bx, b ≠ 0 → TT 2 r b p q * mono b 0 = 0
  · intro f _ h; simp [mono, cp, cm, Prod.ext_iff] at h ⊢; /-> f : E3;  a✝ : f ∈ bx;  h : f.1 = 0 → f.2.1 = 0 → ¬f.2.2 = 0  ⊢ TT 2 r f p q = 0 ∨ (¬f.1 = 0 ∨ ¬f.2.1 = 0) ∨ ¬f.2.2 = 0 -/ tauto

lemma wick_eq (F : FactsL) {c d} (hc : c ∈ bx) (hd : d ∈ bx) : gm (c+d) = ∑ e ∈ bx, wick e.1 e.2.1 e.2.2 * her c e * her d (bar e) := by
  rw [mem_bx] at hc hd
  --> hc : c.1 < 11 ∧ c.2.1 < 11 ∧ c.2.2 < 21;  hd : d.1 < 11 ∧ d.2.1 < 11 ∧ d.2.2 < 21
  refine (gm_her _).trans ((congrArg₂ (· * ·) (F.1 _ hc.1 _ hc.2.1 _ hd.1 _ hd.2.1) (F.2.1 _ hc.2.2 _ hd.2.2)).symm.trans ?_)
  --> ⊢ (∑ e ∈ range 11, ∑ f ∈ range 11, ↑e.factorial * ↑f.factorial * (her2 c.1 c.2.1 e f * her2 d.1 d.2.1 f e)) * ∑ e ∈ range 21, ↑e.factorial / ↑(2 ^ e) * (her1 c.2.2 e * her1 d.2.2 e) = …
  simp only [sum_mul]; simp only [mul_sum, bx_def, sum_product, wick, her, bar]
  --> ⊢ ∑ x ∈ range 11, ∑ x_1 ∈ range 11, ∑ i ∈ range 21, ↑x.factorial * ↑x_1.factorial * (her2 c.1 c.2.1 x x_1 * her2 d.1 d.2.1 x_1 x) * (↑i.factorial / ↑(2 ^ i) * (her1 c.2.2 i * her1 d.2.2 i)) = ∑ x ∈ range 11, ∑ x_1 ∈ range 11, ∑ x_2 ∈ range 21, ↑x.factorial * ↑x_1.factorial * (↑x_2.factorial / ↑(2 ^ x_2)) * (her2 c.1 c.2.1 x x_1 * her1 c.2.2 x_2) * (her2 d.1 d.2.1 x_1 x * her1 d.2.2 x_2)
  exact sum_congr rfl fun _ _ => sum_congr rfl fun _ _ => sum_congr rfl fun _ _ => by ring
def hc (y r : ℕ) (e p q : E3) : ℝ := ∑ c ∈ bx, her c e * cf y r c p q
lemma hc_supp {y r e p q} (h : hc y r e p q ≠ 0) : sp (e+p+q) := by
  obtain ⟨c, -, z⟩ := exists_ne_zero_of_sum_ne_zero h
  --> c : E3;  z : her c e * cf y r c p q ≠ 0
  have := her_supp (left_ne_zero_of_mul z); have := cf_supp (right_ne_zero_of_mul z); /-> this✝ : (e.1 ≤ c.1 ∧ c.1 + e.2.1 = e.1 + c.2.1) ∧ e.2.2 ≤ c.2.2 ∧ e.2.2 % 2 = c.2.2 % 2;  this : sp (c + p + q) -/ idx
lemma herT0_eq {e p q} (h : sp (e+p+q)) (y r) : herT0 y (arrange 0 (pk e) (pk p) (pk q)) r = hc y r e p q := by
  simp only [herT0, digits h, herCoef]
  --> ⊢ ∑ x ∈ range (room (e.1 + p.1 + q.1) (e.2.2 + p.2.2 + q.2.2)), ∑ x_1 ∈ range (room (e.1 + p.1 + q.1) (e.2.2 + p.2.2 + q.2.2)), her2 (e.1 + x) (e.2.1 + x) e.1 e.2.1 * her1 (e.2.2 + 2 * x_1) e.2.2 * coef y r (e.1 + x) (e.2.1 + x) (e.2.2 + 2 * x_1) p.1 p.2.1 p.2.2 q.1 q.2.1 q.2.2 = hc y r e p q
  rw [hc, sum_param (range (room (e+p+q).1 (e+p+q).2.2) ×ˢ range (room (e+p+q).1 (e+p+q).2.2)) (fun i => (e.1+i.1, e.2.1+i.1, e.2.2+2*i.2))
    (fun c => (c.1-e.1, (c.2.2-e.2.2)/2)) (by simp) fun c z => by
      --> c : ℕ × ℕ × ℕ;  z : her c e * cf y r c p q ≠ 0
      --> ⊢ c ∈ bx ∧ (c.1 - e.1, (c.2.2 - e.2.2) / 2) ∈ range (room (e + p + q).1 (e + p + q).2.2) ×ˢ range (room (e + p + q).1 (e + p + q).2.2) ∧ (e.1 + (c.1 - e.1, (c.2.2 - e.2.2) / 2).1, e.2.1 + (c.1 - e.1, (c.2.2 - e.2.2) / 2).1, e.2.2 + 2 * (c.1 - e.1, (c.2.2 - e.2.2) / 2).2) = c
      have := her_supp (left_ne_zero_of_mul z); have := cf_supp (right_ne_zero_of_mul z); idx, sum_product]
  --> ⊢ … = ∑ x ∈ range (room (e + p + q).1 (e + p + q).2.2), ∑ y_1 ∈ range (room (e + p + q).1 (e + p + q).2.2), her (e.1 + (x, y_1).1, e.2.1 + (x, y_1).1, e.2.2 + 2 * (x, y_1).2) e * cf y r (e.1 + (x, y_1).1, e.2.1 + (x, y_1).1, e.2.2 + 2 * (x, y_1).2) p q
  rfl

abbrev E12 := (E3 × E3) × E3 × E3
def m4 (p q r s : Space) (e : E12) : ℂ := m2 p q e.1 * m2 r s e.2
abbrev tot (e : E12) : E3 := e.1.1 + e.1.2 + (e.2.1 + e.2.2)
def cn (y z : ℕ) (f : E12) : ℝ := ∑ e ∈ bx, ∑ r ∈ range 5, wick e.1 e.2.1 e.2.2 * hc y r e f.1.1 f.1.2 * hc z r (bar e) f.2.1 f.2.2
def ct (y z : ℕ) (f : E12) : ℝ := contract y z f.1.1.1 f.1.1.2.1 f.1.1.2.2 f.1.2.1 f.1.2.2.1 f.1.2.2.2 f.2.1.1 f.2.1.2.1 f.2.1.2.2 f.2.2.1 f.2.2.2.1 f.2.2.2.2
lemma cn_eq {y} (hy : y ≠ 3) (z f) : cn y z f = if neut (tot f) then ct y z f else 0 := by
  have s {e : E3} (h : ∑ r ∈ range 5, wick e.1 e.2.1 e.2.2 * hc y r e f.1.1 f.1.2 * hc z r (bar e) f.2.1 f.2.2 ≠ 0) : sp (e+f.1.1+f.1.2) ∧ sp (bar e+f.2.1+f.2.2) := by
    obtain ⟨c, -, z⟩ := exists_ne_zero_of_sum_ne_zero h
    --> h : ∑ r ∈ range 5, wick e.1 e.2.1 e.2.2 * hc y r e f.1.1 f.1.2 * hc z✝ r (bar e) f.2.1 f.2.2 ≠ 0
    --> c : ℕ;  z : wick e.1 e.2.1 e.2.2 * hc y c e f.1.1 f.1.2 * hc z✝ c (bar e) f.2.1 f.2.2 ≠ 0
    exact ⟨hc_supp (right_ne_zero_of_mul (left_ne_zero_of_mul z)), hc_supp (right_ne_zero_of_mul z)⟩
  obtain ⟨⟨A, B⟩, C, D⟩ := f
  --> A B C D : E3
  --> s : ∀ {e : E3}, ∑ r ∈ range 5, wick e.1 e.2.1 e.2.2 * hc y r e ((A, B), C, D).1.1 ((A, B), C, D).1.2 * hc z r (bar e) ((A, B), C, D).2.1 ((A, B), C, D).2.2 ≠ 0 → sp (e + ((A, B), C, D).1.1 + ((A, B), C, D).1.2) ∧ sp (bar e + ((A, B), C, D).2.1 + ((A, B), C, D).2.2)
  --> ⊢ cn y z ((A, B), C, D) = if neut (tot ((A, B), C, D)) then ct y z ((A, B), C, D) else 0
  split_ifs with h
  swap; refine sum_eq_zero fun e _ => ?_; by_contra k; have := s k; clear s k; /-> h : ¬neut (tot ((A, B), C, D));  e : E3;  x✝ : e ∈ bx;  this : sp (e + ((A, B), C, D).1.1 + ((A, B), C, D).1.2) ∧ sp (bar e + ((A, B), C, D).2.1 + ((A, B), C, D).2.2)  ⊢ False -/ idx
  --> h : neut (tot ((A, B), C, D))  ⊢ cn y z ((A, B), C, D) = ct y z ((A, B), C, D)
  simp only [ct, contract]; rw [sum_sigma']
  refine (sum_param _ (fun i : (_ : ℕ) × ℕ => (A.2.1+B.2.1-(A.1+B.1)+i.1, A.1+B.1-(A.2.1+B.2.1)+i.1, (A.2.2+B.2.2)%2+2*i.2))
    (fun e => ⟨min e.1 e.2.1, e.2.2/2⟩) (fun i _ => Sigma.ext (by dsimp only; omega) (heq_of_eq (by dsimp only; omega))) fun e k => ?_).trans (sum_congr rfl fun i hi => ?_)
  --> e : ℕ × ℕ × ℕ
  --> k : ∑ r ∈ range 5, wick e.1 e.2.1 e.2.2 * hc y r e ((A, B), C, D).1.1 ((A, B), C, D).1.2 * hc z r (bar e) ((A, B), C, D).2.1 ((A, B), C, D).2.2 ≠ 0
  --> ⊢ (long)
  · have := s k; clear s k; /-> this : sp (e + ((A, B), C, D).1.1 + ((A, B), C, D).1.2) ∧ sp (bar e + ((A, B), C, D).2.1 + ((A, B), C, D).2.2)  ⊢ (long) -/ idx
  --> i : (_ : ℕ) × ℕ
  --> hi : i ∈ (range (min (room (max (A.1 + B.1) (A.2.1 + B.2.1)) (A.2.2 + B.2.2)) (room (max (C.1 + D.1) (C.2.1 + D.2.1)) (C.2.2 + D.2.2)))).sigma fun x => range (min (room (max (A.1 + B.1) (A.2.1 + B.2.1)) (A.2.2 + B.2.2)) (room (max (C.1 + D.1) (C.2.1 + D.2.1)) (C.2.2 + D.2.2)) - x)
  --> ⊢ (long)
  have k (e : E3) (a : sp (e+A+B)) (b : sp (bar e+C+D)) : ∑ r ∈ range 5, wick e.1 e.2.1 e.2.2 * hc y r e A B * hc z r (bar e) C D =
      dot5 y z (arrange 0 (pk e) (pk A) (pk B)) (arrange 0 (pk (bar e)) (pk C) (pk D)) := by
    simp only [dot5, herT, if_neg hy, herT0_eq a, herT0_eq b, digits a, sum_range_succ, sum_range_zero, zero_add]
  refine k _ ?_ ?_ <;> clear k s <;> idx

def CT (y z : ℕ) (p q u v : Space) : ℝ := ∑ r ∈ range 5, ∫ x, tp y r x p q * tp z r x u v * gw x
lemma CT_one (F : FactsL) (y z r p q u v) : Exp (fun f : E12 => ∑ e ∈ bx, wick e.1 e.2.1 e.2.2 * hc y r e f.1.1 f.1.2 * hc z r (bar e) f.2.1 f.2.2)
    (m4 p q u v) (∫ x, tp y r x p q * tp z r x u v * gw x : ℝ) := by
  refine (Exp.sum bx fun c => .sum bx fun d => ((TT_exp y r c p q).mul (TT_exp z r d u v)).smul (gm (c+d))).congr (fun f => ?_) (fun _ => rfl) ?_
  --> f : (E3 × E3) × E3 × E3
  --> ⊢ ∑ i ∈ bx, ∑ i_1 ∈ bx, gm (i + i_1) * (cf y r i f.1.1 f.1.2 * cf z r i_1 f.2.1 f.2.2) = …
  · simp only [hc, mul_assoc (wick ..), sum_mul_sum]; simp only [mul_sum]
    --> ⊢ … = ∑ x ∈ bx, ∑ x_1 ∈ bx, ∑ i ∈ bx, wick x.1 x.2.1 x.2.2 * (her x_1 x * cf y r x_1 f.1.1 f.1.2 * (her i (bar x) * cf z r i f.2.1 f.2.2))
    symm; rw [sum_comm]; refine sum_congr rfl fun c h => ?_
    --> c : E3;  h : c ∈ bx
    --> ⊢ ∑ x ∈ bx, ∑ i ∈ bx, wick x.1 x.2.1 x.2.2 * (her c x * cf y r c f.1.1 f.1.2 * …) = ∑ i ∈ bx, gm (c + i) * (cf y r c f.1.1 f.1.2 * cf z r i f.2.1 f.2.2)
    rw [sum_comm]; refine sum_congr rfl fun d k => ?_
    --> d : E3;  k : d ∈ bx
    --> ⊢ ∑ x ∈ bx, wick x.1 x.2.1 x.2.2 * (her c x * cf y r c f.1.1 f.1.2 * (her d (bar x) * cf z r d f.2.1 f.2.2)) = gm (c + d) * (cf y r c f.1.1 f.1.2 * cf z r d f.2.1 f.2.2)
    rw [wick_eq F h k, sum_mul]; congr! 1; /-> a✝ : x✝ ∈ bx  ⊢ wick x✝.1 x✝.2.1 x✝.2.2 * (her c x✝ * cf y r c f.1.1 f.1.2 * (her d (bar x✝) * cf z r d f.2.1 f.2.2)) = wick x✝.1 x✝.2.1 x✝.2.2 * her c x✝ * her d (bar x✝) * … -/ ring
  --> ⊢ ∑ i ∈ bx, ∑ i_1 ∈ bx, ↑(gm (i + i_1)) * (TT y r i p q * TT z r i_1 u v) = …
  · simp only [mul_comm (gm _ : ℂ)]
    --> ⊢ ∑ x ∈ bx, ∑ x_1 ∈ bx, TT y r x p q * TT z r x_1 u v * ↑(gm (x + x_1)) = …
    refine (HI.real (.sum bx fun c _ => .sum bx fun d _ => (mono_hi (c+d)).mul _) fun x => ?_).symm
    --> x : Space
    --> ⊢ ↑(tp y r x p q * tp z r x u v * gw x) = ∑ i ∈ bx, ∑ i_1 ∈ bx, TT y r i p q * TT z r i_1 u v * (mono (i + i_1) x * ↑(gw x))
    simp only [Complex.ofReal_mul, tp_eq, sum_mul_sum]; simp only [sum_mul, mono_add]; congr! 2; /-> x✝¹ : E3;  a✝¹ : x✝¹ ∈ bx;  x✝ : E3;  a✝ : x✝ ∈ bx  ⊢ TT y r x✝¹ p q * mono x✝¹ x * (TT z r x✝ u v * mono x✝ x) * ↑(gw x) = TT y r x✝¹ p q * TT z r x✝ u v * (mono x✝¹ x * mono x✝ x * ↑(gw x)) -/ ring
lemma CT_exp (F : FactsL) (y z p q u v) (hy : y ≠ 3 := by omega) : Exp (fun f => if neut (tot f) then ct y z f else 0) (m4 p q u v) (CT y z p q u v) :=
  (Exp.sum (range 5) fun r => CT_one F y z r p q u v).congr (fun f => sum_comm.trans (cn_eq hy z f)) (fun _ => rfl) (Complex.ofReal_sum ..).symm
lemma ct3 (z f) : ct 3 z f = ct 2 z f - ct 1 z f := by
  simp only [ct, contract, ← sum_sub_distrib]
  refine sum_congr rfl fun _ _ => sum_congr rfl fun _ _ => ?_
  --> x✝² : x✝³ ∈ range (min (room (max (f.1.1.1 + f.1.2.1) (f.1.1.2.1 + f.1.2.2.1)) (f.1.1.2.2 + f.1.2.2.2)) (room (max (f.2.1.1 + f.2.2.1) (f.2.1.2.1 + f.2.2.2.1)) (f.2.1.2.2 + f.2.2.2.2)))
  --> x✝ : x✝¹ ∈ range (min (room (max (f.1.1.1 + f.1.2.1) (f.1.1.2.1 + f.1.2.2.1)) (f.1.1.2.2 + f.1.2.2.2)) (room (max (f.2.1.1 + f.2.2.1) (f.2.1.2.1 + f.2.2.2.1)) (f.2.1.2.2 + f.2.2.2.2)) - x✝³)
  --> ⊢ (long)
  simp only [dot5, herT, Nat.reduceEqDiff, if_true, if_false]; ring

def rad (c : ℕ → ℝ) (n : ℕ) (k : Space) : ℝ := ∑ j ∈ range n, c j * (‖k‖^2)^j
def rc (c : ℕ → ℝ) (n : ℕ) (e : E3) : ℝ := if e.1 = e.2.1 ∧ e.2.2 % 2 = 0 ∧ e.1 + e.2.2/2 < n then c (e.1 + e.2.2/2) * (e.1 + e.2.2/2).choose e.1 else 0
lemma rc_supp {c n e} (h : rc c n e ≠ 0) : e.1 = e.2.1 ∧ e.2.2 % 2 = 0 ∧ e.1 + e.2.2/2 < n := (ite_ne_right_iff.1 h).1
lemma rad_exp (c n k) : Exp (rc c n) (mono · k) (rad c n k) := by
  refine ⟨range n ×ˢ range n ×ˢ range (2*n), fun e h => by have := rc_supp h; idx, ?_⟩
  --> ⊢ ∑ e ∈ range n ×ˢ range n ×ˢ range (2 * n), ↑(rc c n e) * (fun x => mono x k) e = ↑(rad c n k)
  rw [sum_param ((range n).sigma fun j => range (j+1)) (fun i => (i.2, i.2, 2*(i.1-i.2))) (fun e => ⟨e.1+e.2.2/2, e.1⟩)
    (fun i h => Sigma.ext (by idx) .rfl) fun e h => by have := rc_supp (Complex.ofReal_ne_zero.1 (left_ne_zero_of_mul h)); idx, sum_sigma, rad, Complex.ofReal_sum]
  --> ⊢ ∑ a ∈ range n, ∑ s ∈ range (a + 1), ↑(rc c n (⟨a, s⟩.snd, ⟨a, s⟩.snd, 2 * (⟨a, s⟩.fst - ⟨a, s⟩.snd))) * (fun x => mono x k) (⟨a, s⟩.snd, ⟨a, s⟩.snd, 2 * (⟨a, s⟩.fst - ⟨a, s⟩.snd)) = ∑ i ∈ range n, ↑(c i * (‖k‖ ^ 2) ^ i)
  refine sum_congr rfl fun j hj => ?_
  --> j : ℕ;  hj : j ∈ range n
  --> ⊢ ∑ s ∈ range (j + 1), ↑(rc c n (⟨j, s⟩.snd, ⟨j, s⟩.snd, 2 * (⟨j, s⟩.fst - ⟨j, s⟩.snd))) * (fun x => mono x k) (⟨j, s⟩.snd, ⟨j, s⟩.snd, 2 * (⟨j, s⟩.fst - ⟨j, s⟩.snd)) = ↑(c j * (‖k‖ ^ 2) ^ j)
  rw [Complex.ofReal_mul, Complex.ofReal_pow, ← real_inner_self_eq_norm_sq, show ((⟪k, k⟫ : ℝ) : ℂ) = cp k * cm k + k 2^2 by linear_combination dot_pm k k / 2, add_pow, mul_sum]
  --> ⊢ … = ∑ i ∈ range (j + 1), ↑(c j) * ((cp k * cm k) ^ i * (↑(k.ofLp 2) ^ 2) ^ (j - i) * ↑(j.choose i))
  refine sum_congr rfl fun i hi => ?_
  --> i : ℕ;  hi : i ∈ range (j + 1)
  --> ⊢ ↑(rc c n (⟨j, i⟩.snd, ⟨j, i⟩.snd, 2 * (⟨j, i⟩.fst - ⟨j, i⟩.snd))) * (fun x => mono x k) (⟨j, i⟩.snd, ⟨j, i⟩.snd, 2 * (⟨j, i⟩.fst - ⟨j, i⟩.snd)) = …
  simp only [rc, mono, show i + 2*(j-i)/2 = j by idx]
  --> ⊢ ↑(if True ∧ 2 * (j - i) % 2 = 0 ∧ j < n then c j * ↑(j.choose i) else 0) * (cp k ^ i * cm k ^ i * ↑(k.ofLp 2) ^ (2 * (j - i))) = …
  rw [if_pos (by idx)]; push_cast; /-> ⊢ ↑(c j) * ↑(j.choose i) * … = … -/ ring
lemma rad_temp (c n) : (rad c n).HasTemperateGrowth := by
  have := Function.hasTemperateGrowth_norm_sq Space
  --> this : Function.HasTemperateGrowth fun x => ‖x‖ ^ 2
  exact Function.HasTemperateGrowth.sum fun j _ => (Function.HasTemperateGrowth.const _).mul (this.pow j)

def tm (t : ℕ) (f : E12) : ℝ := term t f.1.1.1 f.1.1.2.1 f.1.1.2.2 f.1.2.1 f.1.2.2.1 f.1.2.2.2 f.2.1.1 f.2.1.2.1 f.2.1.2.2 f.2.2.1 f.2.2.2.1 f.2.2.2.2
def WP : K2 := fun p q u v => CT 0 0 q p v u - CT 1 1 v p q u + 2 * (CT 2 2 u p q v - CT 1 2 u p q v) +
  2 * ∑ r ∈ range 5, tf r v q p * rad (linC r) 11 u + ∑ r ∈ range 4, tf (5+r) u p 0 * tf (5+r) q v 0
def w4 (f : E12) : ℝ := if neut (tot f) then ∑ t ∈ range 5, termWeight t * tm t f else 0
lemma WP_exp (F : FactsL) (p q u v) : Exp w4 (m4 p q u v) (WP p q u v) := by
  have a0 := (CT_exp F 0 0 q p v u).perm (n := m4 p q u v) (fun e => (e.1.swap, e.2.swap)) (fun e => (e.1.swap, e.2.swap)) fun e => by simp only [m4, m2, Prod.swap]; /-> e : E12  ⊢ mono e.1.2 p * mono e.1.1 q * (mono e.2.2 u * mono e.2.1 v) = mono e.1.1 q * mono e.1.2 p * (mono e.2.1 v * mono e.2.2 u) -/ ring
  --> a0 : Exp (fun e => if neut (tot (e.1.swap, e.2.swap)) then ct 0 0 (e.1.swap, e.2.swap) else 0) (m4 p q u v) ↑(CT 0 0 q p v u)
  have a1 := (CT_exp F 1 1 v p q u).perm (n := m4 p q u v) (fun e => ((e.1.2, e.2.1), e.2.2, e.1.1)) (fun e => ((e.2.2, e.1.1), e.1.2, e.2.1)) fun e => by simp only [m4, m2]; /-> e : E12  ⊢ mono e.1.2 p * mono e.2.1 q * (mono e.2.2 u * mono e.1.1 v) = mono e.1.1 v * mono e.1.2 p * (mono e.2.1 q * mono e.2.2 u) -/ ring
  --> a1 : Exp (fun e => if neut (tot ((e.2.2, e.1.1), e.1.2, e.2.1)) then ct 1 1 ((e.2.2, e.1.1), e.1.2, e.2.1) else 0) (m4 p q u v) ↑(CT 1 1 v p q u)
  have a2 (y hy) := (CT_exp F y 2 u p q v hy).perm (n := m4 p q u v) (fun e => ((e.1.2, e.2.1), e.1.1, e.2.2)) (fun e => ((e.2.1, e.1.1), e.1.2, e.2.2)) fun e => by simp only [m4, m2]; /-> y : ℕ;  hy : y ≠ 3;  e : E12  ⊢ mono e.1.2 p * mono e.2.1 q * (mono e.1.1 u * mono e.2.2 v) = mono e.1.1 u * mono e.1.2 p * (mono e.2.1 q * mono e.2.2 v) -/ ring
  --> a2 : ∀ (y : ℕ), y ≠ 3 → Exp (fun e => if neut (tot ((e.2.1, e.1.1), e.1.2, e.2.2)) then ct y 2 ((e.2.1, e.1.1), e.1.2, e.2.2) else 0) (m4 p q u v) ↑(CT y 2 u p q v)
  have a3 := (Exp.sum (range 5) fun r => (tf_exp r v q p).mul (rad_exp (linC r) 11 u)).perm (n := m4 p q u v)
    (fun e => ((e.1.2.2, e.1.2.1), e.2, e.1.1)) (fun e => ((e.2.2, e.1.2, e.1.1), e.2.1)) fun e => by simp only [m4, m2, m3]; /-> e : (E3 × E3 × E3) × E3  ⊢ mono e.1.2.2 p * mono e.1.2.1 q * (mono e.2 u * mono e.1.1 v) = mono e.1.1 v * (mono e.1.2.1 q * mono e.1.2.2 p) * mono e.2 u -/ ring
  --> a3 : Exp (fun e => ∑ i ∈ range 5, cf 0 i ((e.2.2, e.1.2, e.1.1), e.2.1).1.1 ((e.2.2, e.1.2, e.1.1), e.2.1).1.2.1 ((e.2.2, e.1.2, e.1.1), e.2.1).1.2.2 * rc (linC i) 11 ((e.2.2, e.1.2, e.1.1), e.2.1).2) (m4 p q u v) (∑ i ∈ range 5, ↑(tf i v q p) * ↑(rad (linC i) 11 u))
  have a4 := (Exp.sum (range 4) fun r => (G_exp (5+r) u p).mul (G_exp (5+r) q v)).perm (n := m4 p q u v)
    (fun e => ((e.1.2, e.2.1), e.1.1, e.2.2)) (fun e => ((e.2.1, e.1.1), e.1.2, e.2.2)) fun e => by simp only [m4, m2]; /-> e : (E3 × E3) × E3 × E3  ⊢ mono e.1.2 p * mono e.2.1 q * (mono e.1.1 u * mono e.2.2 v) = mono e.1.1 u * mono e.1.2 p * (mono e.2.1 q * mono e.2.2 v) -/ ring
  --> a4 : Exp (fun e => ∑ i ∈ range 4, cf 2 (5 + i) 0 ((e.2.1, e.1.1), e.1.2, e.2.2).1.1 ((e.2.1, e.1.1), e.1.2, e.2.2).1.2 * cf 2 (5 + i) 0 ((e.2.1, e.1.1), e.1.2, e.2.2).2.1 ((e.2.1, e.1.1), e.1.2, e.2.2).2.2) (m4 p q u v) (∑ i ∈ range 4, ↑(tf (5 + i) u p 0) * ↑(tf (5 + i) q v 0))
  refine (((((a0.add (a1.smul (-1))).add ((a2 2 (by omega)).smul 2)).add ((a2 1 (by omega)).smul (-2))).add (a3.smul 2)).add a4).congr ?_ (fun _ => rfl)
    (by simp only [WP]; push_cast; /-> ⊢ ↑(CT 0 0 q p v u) + -1 * ↑(CT 1 1 v p q u) + 2 * ↑(CT 2 2 u p q v) + -2 * ↑(CT 1 2 u p q v) + 2 * ∑ i ∈ range 5, ↑(tf i v q p) * ↑(rad (linC i) 11 u) + ∑ i ∈ range 4, ↑(tf (5 + i) u p 0) * ↑(tf (5 + i) q v 0) = ↑(CT 0 0 q p v u) - ↑(CT 1 1 v p q u) + 2 * (↑(CT 2 2 u p q v) - ↑(CT 1 2 u p q v)) + 2 * ∑ i ∈ range 5, ↑(tf i v q p) * ↑(rad (linC i) 11 u) + ∑ i ∈ range 4, ↑(tf (5 + i) u p 0) * ↑(tf (5 + i) q v 0) -/ ring)
  clear * -
  rintro ⟨⟨A, B⟩, C, D⟩
  --> A B C D : E3  ⊢ (long)
  have e3 : ∑ r ∈ range 5, cf 0 r D B A * rc (linC r) 11 C = if neut (A+B+(C+D)) then tm 3 ((A, B), C, D) else 0 := by
    change _ = if _ then if C.1 = C.2.1 ∧ C.2.2 % 2 = 0 then ∑ r ∈ range 5, cf 0 r D B A * rc (linC r) 11 C else 0 else 0
    --> ⊢ … = if neut (A + B + (C + D)) then if C.1 = C.2.1 ∧ C.2.2 % 2 = 0 then ∑ r ∈ range 5, cf 0 r D B A * rc (linC r) 11 C else 0 else 0
    rw [← ite_and, eq_comm, ite_eq_left_iff]
    --> ⊢ ¬(neut (A + B + (C + D)) ∧ C.1 = C.2.1 ∧ C.2.2 % 2 = 0) → 0 = ∑ r ∈ range 5, cf 0 r D B A * rc (linC r) 11 C
    refine fun h => (sum_eq_zero fun r _ => ?_).symm
    --> h : ¬(neut (A + B + (C + D)) ∧ C.1 = C.2.1 ∧ C.2.2 % 2 = 0);  r : ℕ;  x✝ : r ∈ range 5
    --> ⊢ cf 0 r D B A * rc (linC r) 11 C = 0
    by_contra z; have := cf_supp (left_ne_zero_of_mul z); have := rc_supp (right_ne_zero_of_mul z); /-> z : ¬cf 0 r D B A * rc (linC r) 11 C = 0;  this✝ : sp (D + B + A);  this : C.1 = C.2.1 ∧ C.2.2 % 2 = 0 ∧ C.1 + C.2.2 / 2 < 11  ⊢ False -/ idx
  have e4 : ∑ r ∈ range 4, cf 2 (5+r) 0 C A * cf 2 (5+r) 0 B D = if neut (A+B+(C+D)) then tm 4 ((A, B), C, D) else 0 := by
    change _ = if _ then if C.1+A.1 = C.2.1+A.2.1 ∧ (C.2.2+A.2.2) % 2 = 0 then ∑ r ∈ range 4, cf 2 (5+r) 0 C A * cf 2 (5+r) 0 B D else 0 else 0
    --> ⊢ … = if neut (A + B + (C + D)) then if C.1 + A.1 = C.2.1 + A.2.1 ∧ (C.2.2 + A.2.2) % 2 = 0 then ∑ r ∈ range 4, cf 2 (5 + r) 0 C A * cf 2 (5 + r) 0 B D else 0 else 0
    rw [← ite_and, eq_comm, ite_eq_left_iff]
    --> ⊢ ¬(neut (A + B + (C + D)) ∧ …) → 0 = …
    refine fun h => (sum_eq_zero fun r _ => ?_).symm
    --> h : ¬(neut (A + B + (C + D)) ∧ C.1 + A.1 = C.2.1 + A.2.1 ∧ (C.2.2 + A.2.2) % 2 = 0);  r : ℕ
    --> x✝ : r ∈ range 4  ⊢ cf 2 (5 + r) 0 C A * cf 2 (5 + r) 0 B D = 0
    by_contra z; have := cf_supp (left_ne_zero_of_mul z); have := cf_supp (right_ne_zero_of_mul z); /-> z : ¬cf 2 (5 + r) 0 C A * cf 2 (5 + r) 0 B D = 0;  this✝ : sp (0 + C + A);  this : sp (0 + B + D)  ⊢ False -/ idx
  simp only [e3, e4, w4, tot, Prod.swap]
  rw [show B+A+(D+C) = A+B+(C+D) by abel, show D+A+(B+C) = A+B+(C+D) by abel, show C+A+(B+D) = A+B+(C+D) by abel]
  split_ifs
  swap; /-> h✝ : ¬neut (A + B + (C + D))  ⊢ 0 + -1 * 0 + 2 * 0 + -2 * 0 + 2 * 0 + 0 = 0 -/ simp
  --> h✝ : neut (A + B + (C + D))
  --> ⊢ ct 0 0 ((B, A), D, C) + -1 * ct 1 1 ((D, A), B, C) + 2 * ct 2 2 ((C, A), B, D) + -2 * ct 1 2 ((C, A), B, D) + 2 * tm 3 ((A, B), C, D) + tm 4 ((A, B), C, D) = ∑ t ∈ range 5, termWeight t * tm t ((A, B), C, D)
  simp only [sum_range_succ, show tm 0 ((A, B), C, D) = ct 0 0 ((B, A), D, C) from rfl, show tm 1 ((A, B), C, D) = ct 1 1 ((D, A), B, C) from rfl,
    show tm 2 ((A, B), C, D) = ct 3 2 ((C, A), B, D) from rfl, ct3]
  --> ⊢ … = ∑ t ∈ range 0, termWeight t * tm t ((A, B), C, D) + termWeight 0 * ct 0 0 ((B, A), D, C) + termWeight 1 * ct 1 1 ((D, A), B, C) + termWeight 2 * (ct 2 2 ((C, A), B, D) - ct 1 2 ((C, A), B, D)) + termWeight 3 * tm 3 ((A, B), C, D) + termWeight 4 * tm 4 ((A, B), C, D)
  norm_num [termWeight]; /-> ⊢ ct 0 0 ((B, A), D, C) + -ct 1 1 ((D, A), B, C) + 2 * ct 2 2 ((C, A), B, D) + -(2 * ct 1 2 ((C, A), B, D)) = ct 0 0 ((B, A), D, C) + -ct 1 1 ((D, A), B, C) + 2 * … -/ ring

lemma term_supp {t a1 b1 c1 a2 b2 c2 a3 b3 c3 a4 b4 c4} (h : term t a1 b1 c1 a2 b2 c2 a3 b3 c3 a4 b4 c4 ≠ 0) :
    termRoom t a1 c1 a2 c2 a3 c3 a4 c4 ≠ 0 ∧ termRoom t b1 c1 b2 c2 b3 c3 b4 c4 ≠ 0 := by
  have k {y z a1 b1 c1 a2 b2 c2 a3 b3 c3 a4 b4 c4} (h : contract y z a1 b1 c1 a2 b2 c2 a3 b3 c3 a4 b4 c4 ≠ 0) :
      min (room (a1+a2) (c1+c2)) (room (a3+a4) (c3+c4)) ≠ 0 ∧ min (room (b1+b2) (c1+c2)) (room (b3+b4) (c3+c4)) ≠ 0 := by
    obtain ⟨i, hi, -⟩ := exists_ne_zero_of_sum_ne_zero h; /-> i : ℕ;  hi : i ∈ range (min (room (max (a1 + a2) (b1 + b2)) (c1 + c2)) (room (max (a3 + a4) (b3 + b4)) (c3 + c4))) -/ idx
  unfold term at h; unfold termRoom
  split_ifs at h with p q r s <;> try exact (h rfl).elim
  --> p : t = 0;  h : contract 0 0 a2 b2 c2 a1 b1 c1 a4 b4 c4 a3 b3 c3 ≠ 0  ⊢ (long)
  · simp only [if_pos p]; /-> ⊢ min (room (a2 + a1) (c2 + c1)) (room (a4 + a3) (c4 + c3)) ≠ 0 ∧ min (room (b2 + b1) (c2 + c1)) (room (b4 + b3) (c4 + c3)) ≠ 0 -/ exact k h
  --> p : ¬t = 0;  q : t = 1;  h : contract 1 1 a4 b4 c4 a1 b1 c1 a2 b2 c2 a3 b3 c3 ≠ 0  ⊢ (long)
  · simp only [if_neg p, if_pos q]; /-> ⊢ min (room (a4 + a1) (c4 + c1)) (room (a2 + a3) (c2 + c3)) ≠ 0 ∧ min (room (b4 + b1) (c4 + c1)) (room (b2 + b3) (c2 + c3)) ≠ 0 -/ exact k h
  --> p : ¬t = 0;  q : ¬t = 1;  r : t = 2;  h : contract 3 2 a3 b3 c3 a1 b1 c1 a2 b2 c2 a4 b4 c4 ≠ 0
  --> ⊢ (long)
  · simp only [if_neg p, if_neg q, if_neg (show t ≠ 3 by omega)]; /-> ⊢ min (room (a3 + a1) (c3 + c1)) (room (a2 + a4) (c2 + c4)) ≠ 0 ∧ min (room (b3 + b1) (c3 + c1)) (room (b2 + b4) (c2 + c4)) ≠ 0 -/ exact k h
  --> p : ¬t = 0;  q : ¬t = 1;  r : ¬t = 2;  s : t = 3;  h✝ : a3 = b3 ∧ c3 % 2 = 0
  --> h : ∑ r ∈ range 5, coef 0 r a4 b4 c4 a2 b2 c2 a1 b1 c1 * linCoef r a3 b3 c3 ≠ 0  ⊢ (long)
  all_goals obtain ⟨i, -, z⟩ := exists_ne_zero_of_sum_ne_zero h; clear h k
  --> i : ℕ;  z : coef 0 i a4 b4 c4 a2 b2 c2 a1 b1 c1 * linCoef i a3 b3 c3 ≠ 0  ⊢ (long)
  all_goals have := (ite_ne_right_iff.1 (left_ne_zero_of_mul z)).1; have := (ite_ne_right_iff.1 (right_ne_zero_of_mul z)).1
  --> this✝ : a4 + a2 + a1 = b4 + b2 + b1 ∧ (c4 + c2 + c1) % 2 = 0 ∧ 2 * (a4 + a2 + a1) + (c4 + c2 + c1) ≤ 20
  --> this : a3 = b3 ∧ c3 % 2 = 0 ∧ a3 + c3 / 2 < 11  ⊢ (long)
  · simp only [if_neg p, if_neg q, if_pos s]; /-> ⊢ min (room (a4 + a2 + a1) (c4 + c2 + c1)) (room a3 c3) ≠ 0 ∧ min (room (b4 + b2 + b1) (c4 + c2 + c1)) (room b3 c3) ≠ 0 -/ idx
  --> s : ¬t = 3;  h✝ : a3 + a1 = b3 + b1 ∧ (c3 + c1) % 2 = 0
  --> z : coef 2 (5 + i) 0 0 0 a3 b3 c3 a1 b1 c1 * coef 2 (5 + i) 0 0 0 a2 b2 c2 a4 b4 c4 ≠ 0
  --> this✝ : 0 + a3 + a1 = 0 + b3 + b1 ∧ (0 + c3 + c1) % 2 = 0 ∧ 2 * (0 + a3 + a1) + (0 + c3 + c1) ≤ 20
  --> this : 0 + a2 + a4 = 0 + b2 + b4 ∧ (0 + c2 + c4) % 2 = 0 ∧ 2 * (0 + a2 + a4) + (0 + c2 + c4) ≤ 20
  --> ⊢ (long)
  · simp only [if_neg p, if_neg q, if_neg s]; idx
lemma w4_supp {f} (h : w4 f ≠ 0) : neut (tot f) ∧ deg (tot f) ≤ 40 := by
  obtain ⟨a, b⟩ := ite_ne_right_iff.1 h
  --> a : neut (tot f);  b : ∑ t ∈ range 5, termWeight t * tm t f ≠ 0
  obtain ⟨t, -, z⟩ := exists_ne_zero_of_sum_ne_zero b
  --> t : ℕ;  z : termWeight t * tm t f ≠ 0
  have := (term_supp (right_ne_zero_of_mul z)).1
  --> this : termRoom t f.1.1.1 f.1.1.2.2 f.1.2.1 f.1.2.2.2 f.2.1.1 f.2.1.2.2 f.2.2.1 f.2.2.2.2 ≠ 0
  unfold termRoom at this; clear h b z; split_ifs at this <;> idx

lemma memo_eq {a b c d x y z w : ℕ} (h : a+b+c+d+x+y+z+w ≤ 40) : acrossMemo a b c d x y z w = across a b c d x y z w := by
  have k (k i) : key4 (slot4 k i) = k := by unfold slot4; split; assumption; /-> h✝ : ¬key4 i = k  ⊢ key4 (n4 + k) = k -/ simp [key4]
  have p (a b : ℕ) (h : a < 41) : (a + 41*b) % 41 = a ∧ (a + 41*b) / 41 = b := by omega
  have q : a < 41 ∧ b < 41 ∧ c < 41 ∧ d < 41 ∧ x < 41 ∧ y < 41 ∧ z < 41 := by omega
  simp only [acrossMemo, acrossT, k, p, q]
lemma across_eq (a b c d x y z w : ℕ) : ∑ i ∈ range (a+1) ×ˢ range (c+1) ×ˢ range (b+1) ×ˢ range (d+1),
    (-1)^(i.1+i.2.2.1+(i.2.1+i.2.2.2)) * w4 (((a-i.1, b-i.2.2.1, x), i.1, i.2.2.1, y), (c-i.2.1, d-i.2.2.2, z), i.2.1, i.2.2.2, w) =
    if a+c = b+d ∧ (x+y+(z+w)) % 2 = 0 ∧ a+b+c+d+(x+y+(z+w)) ≤ 40 then acrossMemo a b c d x y z w else 0 := by
  split_ifs with h
  swap; refine sum_eq_zero fun i hi => ?_; by_contra k; have := w4_supp (right_ne_zero_of_mul k); clear k; idx
  --> h : a + c = b + d ∧ (x + y + (z + w)) % 2 = 0 ∧ a + b + c + d + (x + y + (z + w)) ≤ 40
  --> ⊢ … = acrossMemo a b c d x y z w
  rw [sum_congr rfl fun i hi => by rw [w4, if_pos (by idx), mul_sum], sum_comm, memo_eq (by omega), across]
  refine sum_congr rfl fun t _ => ?_
  --> t : ℕ;  x✝ : t ∈ range 5  ⊢ (long)
  simp only [sum_product, mul_left_comm _ (termWeight t), ← mul_sum]
  refine congrArg _ (sum_congr rfl fun i _ => sum_congr rfl fun j _ => ?_)
  --> i : ℕ;  x✝¹ : i ∈ range (a + 1);  j : ℕ;  x✝ : j ∈ range (c + 1)  ⊢ (long)
  split
  --> h✝ : termRoom t (a - i) x i y (c - j) z j w = 0
  --> ⊢ ∑ x_1 ∈ range (b + 1), ∑ x_2 ∈ range (d + 1), (-1) ^ (i + x_1 + (j + x_2)) * tm t (((a - i, b - x_1, x), i, x_1, y), (c - j, d - x_2, z), j, x_2, w) = 0
  next p => exact sum_eq_zero fun _ _ => sum_eq_zero fun _ _ => by_contra fun k => (term_supp (right_ne_zero_of_mul k)).1 p
  --> h✝ : ¬termRoom t (a - i) x i y (c - j) z j w = 0
  --> ⊢ ∑ x_1 ∈ range (b + 1), ∑ x_2 ∈ range (d + 1), (-1) ^ (i + x_1 + (j + x_2)) * tm t (((a - i, b - x_1, x), i, x_1, y), (c - j, d - x_2, z), j, x_2, w) = ∑ k ∈ range (b + 1), ∑ l ∈ range (d + 1), if termRoom t (b - k) x k y (d - l) z l w = 0 then 0 else if (i + k + (j + l)) % 2 = 0 then term t (a - i) (b - k) x i k y (c - j) (d - l) z j l w else -term t (a - i) (b - k) x i k y (c - j) (d - l) z j l w
  refine sum_congr rfl fun k _ => sum_congr rfl fun l _ => ?_
  --> k : ℕ;  x✝¹ : k ∈ range (b + 1);  l : ℕ;  x✝ : l ∈ range (d + 1)
  --> ⊢ (-1) ^ (i + k + (j + l)) * tm t (((a - i, b - k, x), i, k, y), (c - j, d - l, z), j, l, w) = …
  split_ifs with p q
  --> p : termRoom t (b - k) x k y (d - l) z l w = 0
  --> ⊢ (-1) ^ (i + k + (j + l)) * tm t (((a - i, b - k, x), i, k, y), (c - j, d - l, z), j, l, w) = 0
  · exact by_contra fun k => (term_supp (right_ne_zero_of_mul k)).2 p
  --> p : ¬termRoom t (b - k) x k y (d - l) z l w = 0;  q : (i + k + (j + l)) % 2 = 0
  --> ⊢ (-1) ^ (i + k + (j + l)) * tm t (((a - i, b - k, x), i, k, y), (c - j, d - l, z), j, l, w) = term t (a - i) (b - k) x i k y (c - j) (d - l) z j l w
  · rw [(Nat.even_iff.2 q).neg_one_pow, one_mul]; /-> ⊢ tm t (((a - i, b - k, x), i, k, y), (c - j, d - l, z), j, l, w) = term t (a - i) (b - k) x i k y (c - j) (d - l) z j l w -/ rfl
  --> p : ¬termRoom t (b - k) x k y (d - l) z l w = 0;  q : ¬(i + k + (j + l)) % 2 = 0
  --> ⊢ (-1) ^ (i + k + (j + l)) * tm t (((a - i, b - k, x), i, k, y), (c - j, d - l, z), j, l, w) = -term t (a - i) (b - k) x i k y (c - j) (d - l) z j l w
  · rw [(Nat.odd_iff.2 (by omega)).neg_one_pow, neg_one_mul]; /-> ⊢ -tm t (((a - i, b - k, x), i, k, y), (c - j, d - l, z), j, l, w) = -term t (a - i) (b - k) x i k y (c - j) (d - l) z j l w -/ rfl

lemma along_zero {a b j n} (h : j + n ≠ a + b) : along a b j n = 0 := by
  induction a generalizing j n with
  --> h : j + n ≠ 0 + b  ⊢ along 0 b j n = 0
  | zero => rw [along, if_pos rfl, if_neg (by omega)]
  --> ih : ∀ {j n : ℕ}, j + n ≠ a + b → along a b j n = 0;  h : j + n ≠ a + 1 + b
  --> ⊢ along (a + 1) b j n = 0
  | succ a ih => rw [along, if_neg (by omega), Nat.add_sub_cancel, ite_eq_right_iff.2 fun _ => ih (by omega), ite_eq_right_iff.2 fun _ => ih (by omega), add_zero]
lemma along_exp (K z : ℂ) (a b) : Exp (fun e : ℕ × ℕ => along a b e.1 e.2) (fun e => z^e.1 * K^e.2) ((K+z)^a * (K-z)^b) := by
  induction a with
  | zero =>
    --> ⊢ Exp (fun e => along 0 b e.1 e.2) (fun e => z ^ e.1 * K ^ e.2) ((K + z) ^ 0 * (K - z) ^ b)
    refine ⟨antidiagonal b, fun e h => by simpa using not_imp_comm.1 along_zero h, ?_⟩
    --> ⊢ ∑ e ∈ HasAntidiagonal.antidiagonal b, ↑((fun e => along 0 b e.1 e.2) e) * (fun e => z ^ e.1 * K ^ e.2) e = (K + z) ^ 0 * (K - z) ^ b
    rw [pow_zero, one_mul, sub_eq_neg_add, (Commute.all _ _).add_pow']
    --> ⊢ … = ∑ m ∈ HasAntidiagonal.antidiagonal b, b.choose m.1 • ((-z) ^ m.1 * K ^ m.2)
    refine sum_congr rfl fun e h => ?_
    --> e : ℕ × ℕ;  h : e ∈ HasAntidiagonal.antidiagonal b
    --> ⊢ ↑((fun e => along 0 b e.1 e.2) e) * (fun e => z ^ e.1 * K ^ e.2) e = b.choose e.1 • ((-z) ^ e.1 * K ^ e.2)
    dsimp only; rw [along, if_pos rfl, if_pos (by simpa using h), neg_pow z]; push_cast; /-> ⊢ ↑(b.choose e.1) * (-1) ^ e.1 * (z ^ e.1 * K ^ e.2) = b.choose e.1 • ((-1) ^ e.1 * z ^ e.1 * K ^ e.2) -/ ring
  | succ a ih =>
    --> ih : Exp (fun e => along a b e.1 e.2) (fun e => z ^ e.1 * K ^ e.2) ((K + z) ^ a * (K - z) ^ b)
    --> ⊢ Exp (fun e => along (a + 1) b e.1 e.2) (fun e => z ^ e.1 * K ^ e.2) ((K + z) ^ (a + 1) * (K - z) ^ b)
    exact ((ih.shift (0, 1) fun e => by simp only [Prod.fst_add, Prod.snd_add]; ring).add (ih.shift (1, 0) fun e => by simp only [Prod.fst_add, Prod.snd_add]; ring)).congr
      (fun e => by symm; rw [along]; simp [Prod.le_def]) (fun _ => rfl) (by ring)

def ez (K : ℝ) : Space := EuclideanSpace.single 2 K
def pc (e : E3 × E3) (f : E3 × ℕ) : ℝ :=
  (-1)^(e.2.1+e.2.2.1) * if f.1.1 = e.1.1+e.2.1 ∧ f.1.2.1 = e.1.2.1+e.2.2.1 then along e.1.2.2 e.2.2.2 f.1.2.2 f.2 else 0
lemma pc_exp (K p e) : Exp (pc e) (fun f => mono f.1 p * (K:ℝ)^f.2) (m2 (ez K + p) (ez K - p) e) := by
  refine (((along_exp K (p 2) e.1.2.2 e.2.2.2).map (F := E3 × ℕ) (fun f => ((e.1.1+e.2.1, e.1.2.1+e.2.2.1, f.1), f.2)) (fun f => (f.1.2.2, f.2))
    (cp p^(e.1.1+e.2.1) * cm p^(e.1.2.1+e.2.2.1)) (fun _ => rfl) ?_ ?_ fun f => ?_).smul ((-1)^(e.2.1+e.2.2.1))).congr (fun _ => rfl) (fun _ => rfl) ?_
  --> ⊢ ∀ (e_1 : E3 × ℕ), (if e_1.1.1 = e.1.1 + e.2.1 ∧ e_1.1.2.1 = e.1.2.1 + e.2.2.1 then along e.1.2.2 e.2.2.2 e_1.1.2.2 e_1.2 else 0) ≠ 0 → ((e.1.1 + e.2.1, e.1.2.1 + e.2.2.1, (e_1.1.2.2, e_1.2).1), (e_1.1.2.2, e_1.2).2) = e_1
  · simp +contextual
  --> ⊢ ∀ (e_1 : ℕ × ℕ), (if ((e.1.1 + e.2.1, e.1.2.1 + e.2.2.1, e_1.1), e_1.2).1.1 = e.1.1 + e.2.1 ∧ ((e.1.1 + e.2.1, e.1.2.1 + e.2.2.1, e_1.1), e_1.2).1.2.1 = e.1.2.1 + e.2.2.1 then along e.1.2.2 e.2.2.2 ((e.1.1 + e.2.1, e.1.2.1 + e.2.2.1, e_1.1), e_1.2).1.2.2 ((e.1.1 + e.2.1, e.1.2.1 + e.2.2.1, e_1.1), e_1.2).2 else 0) = along e.1.2.2 e.2.2.2 e_1.1 e_1.2
  · simp
  --> f : ℕ × ℕ
  --> ⊢ mono ((e.1.1 + e.2.1, e.1.2.1 + e.2.2.1, f.1), f.2).1 p * ↑K ^ ((e.1.1 + e.2.1, e.1.2.1 + e.2.2.1, f.1), f.2).2 = cp p ^ (e.1.1 + e.2.1) * cm p ^ (e.1.2.1 + e.2.2.1) * (↑(p.ofLp 2) ^ f.1 * ↑K ^ f.2)
  · simp only [mono]; /-> ⊢ … * ↑(p.ofLp 2) ^ f.1 * ↑K ^ f.2 = cp p ^ (e.1.1 + e.2.1) * cm p ^ (e.1.2.1 + e.2.2.1) * (↑(p.ofLp 2) ^ f.1 * ↑K ^ f.2) -/ ring
  --> ⊢ ↑((-1) ^ (e.2.1 + e.2.2.1)) * (cp p ^ (e.1.1 + e.2.1) * cm p ^ (e.1.2.1 + e.2.2.1) * ((↑K + ↑(p.ofLp 2)) ^ e.1.2.2 * (↑K - ↑(p.ofLp 2)) ^ e.2.2.2)) = m2 (ez K + p) (ez K - p) e
  · have : cp (ez K + p) = cp p ∧ cm (ez K + p) = cm p ∧ cp (ez K - p) = -1 * cp p ∧ cm (ez K - p) = -1 * cm p := by simp [cp, cm, ez]; /-> ⊢ -↑(p.ofLp 0) + -(↑(p.ofLp 1) * Complex.I) = -(↑(p.ofLp 1) * Complex.I) + -↑(p.ofLp 0) ∧ -↑(p.ofLp 0) + ↑(p.ofLp 1) * Complex.I = ↑(p.ofLp 1) * Complex.I - ↑(p.ofLp 0) -/ constructor <;> ring
    simp only [m2, mono, this, mul_pow]; simp [ez]; /-> ⊢ (-1) ^ (e.2.1 + e.2.2.1) * … = cp p ^ e.1.1 * cm p ^ e.1.2.1 * (↑K + ↑(p.ofLp 2)) ^ e.1.2.2 * ((-1) ^ e.2.1 * cp p ^ e.2.1 * ((-1) ^ e.2.2.1 * cm p ^ e.2.2.1) * (↑K - ↑(p.ofLp 2)) ^ e.2.2.2) -/ ring
lemma pc_supp {e f} (h : pc e f ≠ 0) : (f.1.1 = e.1.1+e.2.1 ∧ f.1.2.1 = e.1.2.1+e.2.2.1) ∧ f.1.2.2 + f.2 = e.1.2.2 + e.2.2.2 :=
  (ite_ne_right_iff.1 (right_ne_zero_of_mul h)).imp_right (not_imp_comm.1 along_zero)

def wk (e : (E3 × E3) × ℕ) : ℝ := if e.1.1.1+e.1.2.1 = e.1.1.2.1+e.1.2.2.1 ∧ (e.1.1.2.2+e.1.2.2.2+e.2) % 2 = 0 ∧ deg e.1.1 + deg e.1.2 + e.2 ≤ 40 then
  ∑ m ∈ range (e.2+1), relative e.1.1.1 e.1.1.2.1 e.1.1.2.2 m e.1.2.1 e.1.2.2.1 e.1.2.2.2 (e.2-m) else 0
lemma wk_exp (F : FactsL) (K p q) : Exp wk (fun e => m2 p q e.1 * (K:ℝ)^e.2) (WP (ez K + p) (ez K - p) (ez K + q) (ez K - q)) := by
  have a := (WP_exp F (ez K + p) (ez K - p) (ez K + q) (ez K - q)).bind (fun e => (pc_exp K p e.1).mul (pc_exp K q e.2))
    (fun f => (range (f.1.1.2.2+f.1.2+1) ×ˢ range (f.2.1.2.2+f.2.2+1)) ×ˢ range (f.1.1.1+1) ×ˢ range (f.2.1.1+1) ×ˢ range (f.1.1.2.1+1) ×ˢ range (f.2.1.2.1+1))
    (fun f i => (((f.1.1.1-i.2.1, f.1.1.2.1-i.2.2.2.1, f.1.1.2.2+f.1.2-i.1.1), i.2.1, i.2.2.2.1, i.1.1),
      (f.2.1.1-i.2.2.1, f.2.1.2.1-i.2.2.2.2, f.2.1.2.2+f.2.2-i.1.2), i.2.2.1, i.2.2.2.2, i.1.2))
    (fun e => ((e.1.2.2.2, e.2.2.2.2), e.1.2.1, e.2.2.1, e.1.2.2.1, e.2.2.2.1)) (fun _ _ => rfl)
    fun f e z => by have := pc_supp (left_ne_zero_of_mul z); have := pc_supp (right_ne_zero_of_mul z); clear z; /-> f : (E3 × ℕ) × E3 × ℕ;  e : E12;  this✝ : (f.1.1.1 = e.1.1.1 + e.1.2.1 ∧ f.1.1.2.1 = e.1.1.2.1 + e.1.2.2.1) ∧ f.1.1.2.2 + f.1.2 = e.1.1.2.2 + e.1.2.2.2;  this : (f.2.1.1 = e.2.1.1 + e.2.2.1 ∧ f.2.1.2.1 = e.2.1.2.1 + e.2.2.2.1) ∧ f.2.1.2.2 + f.2.2 = e.2.1.2.2 + e.2.2.2.2  ⊢ (long) -/ idx
  refine (a.bind (fun e => (Exp.single (fun e : (E3 × E3) × ℕ => m2 p q e.1 * (K:ℝ)^e.2) ((e.1.1, e.2.1), e.1.2+e.2.2)).congr (fun _ => rfl) (fun _ => rfl) (by simp only [m2]; /-> e : (E3 × ℕ) × E3 × ℕ  ⊢ mono e.1.1 p * mono e.2.1 q * ↑K ^ (e.1.2 + e.2.2) = mono e.1.1 p * ↑K ^ e.1.2 * (mono e.2.1 q * ↑K ^ e.2.2) -/ ring))
    (fun f => range (f.2+1)) (fun f m => ((f.1.1, m), f.1.2, f.2-m)) (·.1.2) (fun _ _ => rfl) fun f e z => ?_).congr ?_ (fun _ => rfl) rfl <;> clear a
  --> f : (E3 × E3) × ℕ;  e : (E3 × ℕ) × E3 × ℕ
  --> z : (if f = ((e.1.1, e.2.1), e.1.2 + e.2.2) then 1 else 0) ≠ 0
  --> ⊢ e.1.2 ∈ range (f.2 + 1) ∧ ((f.1.1, e.1.2), f.1.2, f.2 - e.1.2) = e
  · rw [(ite_ne_right_iff.1 z).1]; /-> ⊢ e.1.2 ∈ range (((e.1.1, e.2.1), e.1.2 + e.2.2).2 + 1) ∧ ((((e.1.1, e.2.1), e.1.2 + e.2.2).1.1, e.1.2), ((e.1.1, e.2.1), e.1.2 + e.2.2).1.2, ((e.1.1, e.2.1), e.1.2 + e.2.2).2 - e.1.2) = e -/ simp
  rintro ⟨⟨⟨a, b, y⟩, c, d, z⟩, n⟩
  --> n a b y c d z : ℕ  ⊢ (long)
  simp only [wk, deg]; rw [ite_sum_zero]
  refine sum_congr rfl fun m hm => ?_
  --> m : ℕ;  hm : m ∈ range (n + 1)  ⊢ (long)
  obtain ⟨n, rfl⟩ := Nat.exists_eq_add_of_le (mem_range_succ_iff.1 hm)
  --> hm : m ∈ range (m + n + 1)  ⊢ (long)
  rw [Nat.add_sub_cancel_left, if_pos rfl, mul_one, sum_product, relative]
  conv_rhs => rw [← sum_product', ite_sum_zero]
  refine sum_congr rfl fun i hi => ?_
  --> i : ℕ × ℕ;  hi : i ∈ range (y + m + 1) ×ˢ range (z + n + 1)  ⊢ (long)
  have := congrArg (along (y+m-i.1) i.1 y m * along (z+n-i.2) i.2 z n * ·) (across_eq a b c d (y+m-i.1) i.1 (z+n-i.2) i.2)
  simp only [mul_ite, mul_zero, mul_sum] at this
  refine .trans (sum_congr rfl fun j hj => ?_) (this.trans (if_congr ?_ rfl rfl)) <;> clear this
  --> j : ℕ × ℕ × ℕ × ℕ;  hj : j ∈ range (a + 1) ×ˢ range (c + 1) ×ˢ range (b + 1) ×ˢ range (d + 1)
  --> ⊢ (long)
  · simp only [pc]; rw [if_pos (by idx), if_pos (by idx)]; ring
  --> ⊢ a + c = b + d ∧ (y + m - i.1 + i.1 + (z + n - i.2 + i.2)) % 2 = 0 ∧ a + b + c + d + (y + m - i.1 + i.1 + (z + n - i.2 + i.2)) ≤ 40 ↔ a + c = b + d ∧ (y + z + (m + n)) % 2 = 0 ∧ a + b + y + (c + d + z) + (m + n) ≤ 40
  · idx
end Low
end

-- Block
noncomputable section
open MeasureTheory Finset Real Numerics
open scoped ComplexConjugate RealInnerProductSpace
set_option maxHeartbeats 1000000
namespace Low
def st (b i : ℕ) : E3 := (expo b i 0, expo b i 1, expo b i 2)
def blk (e : E3) : ℕ := 2 * (e.1 + 20 - e.2.1) + e.2.2 % 2
def pos (e : E3) : ℕ := position e.1 e.2.1 e.2.2
def ok (e : E3) : Prop := 2 * max e.1 e.2.1 + e.2.2 ≤ 40
lemma psd_cx {n m} (h : psd n m) (v : ℕ → ℂ) : 0 ≤ ∑ i ∈ range n, ∑ j ∈ range n, m i j * (v i * conj (v j)).re := by
  refine (add_nonneg (h fun i => (v i).re) (h fun i => (v i).im)).trans_eq ?_
  --> ⊢ ∑ i ∈ range n, ∑ j ∈ range n, (v i).re * m i j * (v j).re + ∑ i ∈ range n, ∑ j ∈ range n, (v i).im * m i j * (v j).im = …
  simp only [← sum_add_distrib]; congr! 2; simp; /-> a✝¹ : x✝¹ ∈ range n;  a✝ : x✝ ∈ range n  ⊢ (v x✝¹).re * m x✝¹ x✝ * (v x✝).re + (v x✝¹).im * m x✝¹ x✝ * (v x✝).im = m x✝¹ x✝ * ((v x✝¹).re * (v x✝).re + (v x✝¹).im * (v x✝).im) -/ ring

lemma bern_sum (v : ℕ) {n : ℕ} (hn : n < 21) (t : ℝ) : ∑ c ∈ range 21, t^c * bern v c n =
    ((if v < nX then cutX (v+1) else 1) * t + cutX v)^n * ((if v < nX then 1 else 0) * t + 1)^(20-n) := by
  simp only [bern]
  --> ⊢ (∑ c ∈ range 21, t ^ c * ∑ i ∈ range (n + 1), ∑ k ∈ range (20 - n + 1), if i + k = c then … ^ i * cutX v ^ (n - i) * ↑(n.choose i) * ((if v < nX then 1 else 0) ^ k * ↑((20 - n).choose k)) else 0) = ((if v < nX then cutX (v + 1) else 1) * t + cutX v) ^ n * …
  generalize (if v < nX then cutX (v+1) else 1) = e; generalize (if v < nX then (1:ℝ) else 0) = s
  --> e s : ℝ
  --> ⊢ (∑ c ∈ range 21, t ^ c * ∑ i ∈ range (n + 1), ∑ k ∈ range (20 - n + 1), if i + k = c then e ^ i * cutX v ^ (n - i) * ↑(n.choose i) * (s ^ k * ↑((20 - n).choose k)) else 0) = (e * t + cutX v) ^ n * (s * t + 1) ^ (20 - n)
  rw [add_pow, add_pow, sum_mul_sum]; simp only [mul_sum]
  --> ⊢ (∑ x ∈ range 21, ∑ x_1 ∈ range (n + 1), ∑ i ∈ range (20 - n + 1), t ^ x * if x_1 + i = x then e ^ x_1 * cutX v ^ (n - x_1) * ↑(n.choose x_1) * (s ^ i * ↑((20 - n).choose i)) else 0) = ∑ i ∈ range (n + 1), ∑ j ∈ range (20 - n + 1), (e * t) ^ i * cutX v ^ (n - i) * ↑(n.choose i) * ((s * t) ^ j * 1 ^ (20 - n - j) * ↑((20 - n).choose j))
  rw [sum_comm]; refine sum_congr rfl fun i hi => ?_
  --> i : ℕ;  hi : i ∈ range (n + 1)
  --> ⊢ (∑ x ∈ range 21, ∑ i_1 ∈ range (20 - n + 1), t ^ x * if i + i_1 = x then e ^ i * cutX v ^ (n - i) * ↑(n.choose i) * (s ^ i_1 * ↑((20 - n).choose i_1)) else 0) = …
  rw [sum_comm]; refine sum_congr rfl fun k hk => ?_
  --> k : ℕ;  hk : k ∈ range (20 - n + 1)
  --> ⊢ (∑ x ∈ range 21, t ^ x * if i + k = x then … * (s ^ k * ↑((20 - n).choose k)) else 0) = … * ((s * t) ^ k * 1 ^ (20 - n - k) * ↑((20 - n).choose k))
  simp only [mul_ite, mul_zero, sum_ite_eq]; rw [if_pos (by idx)]; /-> ⊢ t ^ (i + k) * (… * (s ^ k * ↑((20 - n).choose k))) = … -/ ring

lemma bernstein (z : cutX 0 = 0) {A : ℕ → ℝ} {U x : ℝ} (U0 : 0 ≤ U) (x0 : 0 ≤ x)
    (h : ∀ v < nX+1, ∀ c < 21, ∑ n ∈ range 21, bern v c n * A n ≤ bernExp v c * U) : ∑ n ∈ range 21, x^n * A n ≤ exp (2*x) * U := by
  obtain ⟨v, v1, v2, v3⟩ : ∃ v < nX+1, cutX v ≤ x ∧ (v < nX → x < cutX (v+1)) := by
    generalize nX = n
    --> n : ℕ  ⊢ ∃ v < n + 1, cutX v ≤ x ∧ (v < n → x < cutX (v + 1))
    induction n with
    --> ⊢ ∃ v < 0 + 1, cutX v ≤ x ∧ (v < 0 → x < cutX (v + 1))
    | zero => exact ⟨0, by simp [z, x0]⟩
    | succ n ih =>
      --> ih : ∃ v < n + 1, cutX v ≤ x ∧ (v < n → x < cutX (v + 1))
      --> ⊢ ∃ v < n + 1 + 1, cutX v ≤ x ∧ (v < n + 1 → x < cutX (v + 1))
      obtain ⟨v, a, b, c⟩ := ih
      --> v : ℕ;  a : v < n + 1;  b : cutX v ≤ x;  c : v < n → x < cutX (v + 1)
      rcases le_or_gt (cutX (n+1)) x with k | k
      --> k : cutX (n + 1) ≤ x
      · exact ⟨n+1, by simp [k]⟩
      --> k : x < cutX (n + 1)
      · exact ⟨v, by omega, b, fun _ => (Nat.lt_succ_iff_lt_or_eq.1 a).elim c (· ▸ k)⟩
  obtain ⟨t, t0, e⟩ : ∃ t ≥ 0, (if v < nX then cutX (v+1) else 1) * t + cutX v = x * ((if v < nX then 1 else 0) * t + 1) := by
    have := sub_nonneg.2 v2
    --> this : 0 ≤ x - cutX v
    split_ifs with c
    --> c : v < nX  ⊢ ∃ t ≥ 0, cutX (v + 1) * t + cutX v = x * (1 * t + 1)
    · have := sub_pos.2 (v3 c); /-> this : 0 < cutX (v + 1) - x -/ exact ⟨(x - cutX v) / (cutX (v+1) - x), by positivity, by field_simp; /-> ⊢ cutX (v + 1) * (x - cutX v) + cutX v * (cutX (v + 1) - x) = x * (x - cutX v + (cutX (v + 1) - x)) -/ ring⟩
    --> c : ¬v < nX  ⊢ ∃ t ≥ 0, 1 * t + cutX v = x * (0 * t + 1)
    · exact ⟨_, this, by ring⟩
  have d0 : 0 < (if v < nX then 1 else 0) * t + 1 := by positivity
  have b (n) (hn : n < 21) := bern_sum v hn t
  --> b : ∀ n < 21, ∑ c ∈ range 21, t ^ c * bern v c n = ((if v < nX then cutX (v + 1) else 1) * t + cutX v) ^ n * ((if v < nX then 1 else 0) * t + 1) ^ (20 - n)
  rw [e] at b
  --> b : ∀ n < 21, ∑ c ∈ range 21, t ^ c * bern v c n = (x * ((if v < nX then 1 else 0) * t + 1)) ^ n * …
  generalize (if v < nX then (1:ℝ) else 0) * t + 1 = d at d0 b
  --> d : ℝ;  d0 : 0 < d;  b : ∀ n < 21, ∑ c ∈ range 21, t ^ c * bern v c n = (x * d) ^ n * d ^ (20 - n)
  have s (m) (hm : m ≤ 21) (A : ℕ → ℝ) : ∑ c ∈ range 21, t^c * ∑ n ∈ range m, bern v c n * A n = d^20 * ∑ n ∈ range m, x^n * A n := by
    simp only [mul_sum, ← mul_assoc]; rw [sum_comm]; refine sum_congr rfl fun n hn => ?_
    --> n : ℕ;  hn : n ∈ range m  ⊢ ∑ x ∈ range 21, t ^ x * bern v x n * A n = d ^ 20 * x ^ n * A n
    rw [← sum_mul, b n (by idx), mul_pow, mul_assoc (x^n), pow_mul_pow_sub _ (by idx)]; /-> ⊢ x ^ n * d ^ 20 * A n = d ^ 20 * x ^ n * A n -/ ring
  have k := sum_le_sum fun c hc => mul_le_mul_of_nonneg_left (h v v1 c (mem_range.1 hc)) (pow_nonneg t0 c)
  --> k : ∑ i ∈ range 21, t ^ i * ∑ n ∈ range 21, bern v i n * A n ≤ ∑ i ∈ range 21, t ^ i * (bernExp v i * U)
  have e : ∑ c ∈ range 21, t^c * bernExp v c = d^20 * (exp (2 * cutX v) * ∑ i ∈ range 21, (2 * (x + -cutX v))^i / i.factorial) := by
    simp only [bernExp, mul_sum (range 21), mul_comm _ (bern ..)]; rw [sum_comm]; refine sum_congr rfl fun i hi => ?_
    --> i : ℕ;  hi : i ∈ range 21
    --> ⊢ ∑ x ∈ range 21, t ^ x * ∑ x_1 ∈ range (i + 1), bern v x x_1 * (rexp (2 * cutX v) * 2 ^ i / ↑i.factorial * ((-cutX v) ^ (i - x_1) * ↑(i.choose x_1))) = d ^ 20 * (rexp (2 * cutX v) * ((2 * (x + -cutX v)) ^ i / ↑i.factorial))
    rw [s _ (by idx), mul_pow, add_pow]; simp only [mul_sum, sum_div]; congr! 1; /-> a✝ : x✝ ∈ range (i + 1)  ⊢ d ^ 20 * (x ^ x✝ * (… * ((-cutX v) ^ (i - x✝) * ↑(i.choose x✝)))) = d ^ 20 * (rexp (2 * cutX v) * (2 ^ i * (x ^ x✝ * (-cutX v) ^ (i - x✝) * ↑(i.choose x✝)) / ↑i.factorial)) -/ ring
  rw [s _ le_rfl] at k; simp only [← mul_assoc, ← sum_mul] at k
  --> k : d ^ 20 * ∑ n ∈ range 21, x ^ n * A n ≤ (∑ i ∈ range 21, t ^ i * bernExp v i) * U
  grw [e, sum_le_exp_of_nonneg (by linarith), ← exp_add, mul_assoc] at k
  --> k : d ^ 20 * ∑ n ∈ range 21, x ^ n * A n ≤ d ^ 20 * (rexp (2 * cutX v + 2 * (x + -cutX v)) * U)
  exact (le_of_mul_le_mul_left k (by positivity)).trans_eq (by ring_nf)

def WS : K2 := fun p q u v => 1/2 * (WP p q u v * (gh p * gh q * (gh u * gh v)) + WP q p v u * (gh q * gh p * (gh v * gh u)))
lemma tp_inv (R : Space ≃ₗᵢ[ℝ] Space) (y r x p q) : tp y r (R x) (R p) (R q) = tp y r x p q := by simp only [tp, tf_inv]
lemma int_inv (R : Space ≃ₗᵢ[ℝ] Space) {E} [NormedAddCommGroup E] [NormedSpace ℝ E] {f g : Space → E} (h : ∀ x, f (R x) = g x) : ∫ x, f x = ∫ x, g x := by
  rw [← R.measurePreserving.integral_comp R.toHomeomorph.measurableEmbedding]; /-> ⊢ ∫ (x : Space), f (R x) ∂volume = ∫ (x : Space), g x -/ simp only [h]
lemma tf_inv0 (R : Space ≃ₗᵢ[ℝ] Space) (r p q) : tf r (R p) (R q) 0 = tf r p q 0 := by simpa using tf_inv R r p q 0
lemma WP_inv (R : Space ≃ₗᵢ[ℝ] Space) (p q u v) : WP (R p) (R q) (R u) (R v) = WP p q u v := by
  have e (y z p q u v) : CT y z (R p) (R q) (R u) (R v) = CT y z p q u v :=
    sum_congr rfl fun r _ => int_inv R fun x => by simp only [tp_inv, gw, R.norm_map]
  simp only [WP, e, tf_inv, tf_inv0, rad, R.norm_map]

def vv (f : Space → ℂ) (e : E3) : ℂ := ∫ r, conj (f r) * JJ e (sc r)
lemma vv_hi {f} (h : Integrable f) (e) : HI (fun r => conj (f r) * JJ e (sc r)) (vv f e) ∧ HI (fun p => mono e p * gw p * conj (ft f p)) (vv f e) := by
  have i : Integrable (fun z : Space × Space => conj (f z.1) * (mono e z.2 * gw z.2) * ei (2 * ⟪z.2, sc z.1⟫)) (volume.prod volume) :=
    mul_ei ((Complex.conjCLE.toContinuousLinearMap.integrable_comp h).mul_prod (mono_int e)) (by unfold sc; /-> ⊢ Measurable fun z => 2 * ⟪z.2, 5.2⁻¹ • z.1⟫ -/ fun_prop)
  have a := HI.congr (g := fun r => conj (f r) * JJ e (sc r)) ⟨i.integral_prod_left, (integral_prod _ i).symm⟩ fun r => by simp only [mul_assoc, integral_const_mul, JJ]
  --> a : HI (fun r => (starRingEnd ℂ) (f r) * JJ e (sc r)) (∫ (z : Space × Space), (starRingEnd ℂ) (f z.1) * (mono e z.2 * ↑(gw z.2)) * ei (2 * ⟪z.2, sc z.1⟫) ∂volume.prod volume)
  rw [vv, a.2]
  --> ⊢ HI … (∫ (z : Space × Space), (starRingEnd ℂ) (f z.1) * (mono e z.2 * ↑(gw z.2)) * ei (2 * ⟪z.2, sc z.1⟫) ∂volume.prod volume) ∧ HI … (∫ (z : Space × Space), (starRingEnd ℂ) (f z.1) * (mono e z.2 * ↑(gw z.2)) * ei (2 * ⟪z.2, sc z.1⟫) ∂volume.prod volume)
  refine ⟨a, HI.congr ⟨i.integral_prod_right, (integral_prod_symm _ i).symm⟩ fun p => ?_⟩
  --> p : Space
  --> ⊢ ∫ (x : Space), (starRingEnd ℂ) (f (x, p).1) * (mono e (x, p).2 * ↑(gw (x, p).2)) * ei (2 * ⟪(x, p).2, sc (x, p).1⟫) = …
  rw [ft, ← integral_conj, ← integral_const_mul]; congr 1; ext r
  --> r : Space
  --> ⊢ (starRingEnd ℂ) (f (r, p).1) * (mono e (r, p).2 * ↑(gw (r, p).2)) * ei (2 * ⟪(r, p).2, sc (r, p).1⟫) = mono e p * ↑(gw p) * (starRingEnd ℂ) (f r * ei (-(⟪p, r⟫ / 2.6)))
  simp only [map_mul, ← ei_neg, sc, real_inner_smul_right]; /-> ⊢ (starRingEnd ℂ) (f r) * (mono e p * ↑(gw p)) * ei (2 * (5.2⁻¹ * ⟪p, r⟫)) = mono e p * ↑(gw p) * ((starRingEnd ℂ) (f r) * ei (- -(⟪p, r⟫ / 2.6))) -/ ring_nf

def ps (e : E3) (s : Space) : ℂ := .I ^ deg e * mono e s
def gg (b k : ℕ) (s : Space) : ℂ := ∑ j ∈ range (blockSize b), frameH b k j * ps (st b j) s
def oo (f : Space → ℂ) (b k : ℕ) : ℂ := ∑ i ∈ range (blockSize b), frame b k i * vv f (st b i)
variable (F : FactsL)
include F
lemma st_spec {b i} (hb : b ∈ range 82) (hi : i ∈ range (blockSize b)) : ok (st b i) ∧ blk (st b i) = b ∧ pos (st b i) = i :=
  F.2.2.1 b (mem_range.1 hb) i (mem_range.1 hi)
lemma pos_spec {e} (h : ok e) : pos e ∈ range (blockSize (blk e)) ∧ st (blk e) (pos e) = e := by
  rw [ok] at h
  --> h : 2 * max e.1 e.2.1 + e.2.2 ≤ 40
  obtain ⟨a, b, c, d⟩ := F.2.2.2.1 e.1 (by omega) e.2.1 (by omega) e.2.2 (by omega)
  --> a : position e.1 e.2.1 e.2.2 < blockSize (2 * (e.1 + 20 - e.2.1) + e.2.2 % 2)
  --> b : expo (2 * (e.1 + 20 - e.2.1) + e.2.2 % 2) (position e.1 e.2.1 e.2.2) 0 = e.1
  --> c : expo (2 * (e.1 + 20 - e.2.1) + e.2.2 % 2) (position e.1 e.2.1 e.2.2) 1 = e.2.1
  --> d : expo (2 * (e.1 + 20 - e.2.1) + e.2.2 % 2) (position e.1 e.2.1 e.2.2) 2 = e.2.2
  exact ⟨mem_range.2 a, Prod.ext b (Prod.ext c d)⟩

omit F in
def chr (e : (E3 × E3) × ℕ) : ((ℂ × ℝ) × ℂ × ℝ) × ℝ →* ℂ :=
  ⟨⟨fun x => x.1.1.1^e.1.1.1 * conj x.1.1.1^e.1.1.2.1 * x.1.1.2^e.1.1.2.2 * (x.1.2.1^e.1.2.1 * conj x.1.2.1^e.1.2.2.1 * x.1.2.2^e.1.2.2.2) * x.2^e.2, by simp⟩,
    fun x y => by simp only [Prod.fst_mul, Prod.snd_mul, map_mul, Complex.ofReal_mul]; ring⟩
omit F in
lemma chr_inj : Function.Injective chr := by
  have r {a b : ℕ} (h : (2:ℂ)^a = 2^b) : a = b := Nat.pow_right_injective le_rfl (mod_cast h)
  have c {a b c d : ℕ} (h : ∀ w : ℂ, w^a * conj w^b = w^c * conj w^d) : a = c ∧ b = d := by
    have s : a+b = c+d := r (by simpa only [pow_add, map_ofNat] using h 2)
    suffices (a - b - (c - d) : ℝ) = 0 by rify at s ⊢; /-> this : ↑a - ↑b - (↑c - ↑d) = 0;  s : ↑a + ↑b = ↑c + ↑d  ⊢ ↑a = ↑c ∧ ↑b = ↑d -/ constructor <;> linarith
    by_contra z
    --> z : ¬↑a - ↑b - (↑c - ↑d) = 0  ⊢ False
    have p (a b : ℕ) (t : ℝ) : ei t^a * conj (ei t)^b = ei ((a-b)*t) := by
      rw [← ei_neg]; simp only [ei, ← Complex.exp_nat_mul, ← Complex.exp_add]; congr 1; push_cast; /-> ⊢ ↑a * (↑t * Complex.I) + ↑b * (-↑t * Complex.I) = (↑a - ↑b) * ↑t * Complex.I -/ ring
    have := congrArg (fun w => (w * conj (ei ((c-d) * (π/(a-b-(c-d)))))).re) (h (ei (π/(a-b-(c-d)))))
    --> this : (ei (π / (↑a - ↑b - (↑c - ↑d))) ^ a * (starRingEnd ℂ) (ei (π / (↑a - ↑b - (↑c - ↑d)))) ^ b * (starRingEnd ℂ) (ei ((↑c - ↑d) * (π / (↑a - ↑b - (↑c - ↑d)))))).re = (ei (π / (↑a - ↑b - (↑c - ↑d))) ^ c * (starRingEnd ℂ) (ei (π / (↑a - ↑b - (↑c - ↑d)))) ^ d * (starRingEnd ℂ) (ei ((↑c - ↑d) * (π / (↑a - ↑b - (↑c - ↑d)))))).re
    simp only [p, ← ei_sub, ← sub_mul, mul_div_cancel₀ _ z] at this
    --> this : (ei π).re = (ei ((↑c - ↑d - (↑c - ↑d)) * (π / (↑a - ↑b - (↑c - ↑d))))).re
    norm_num at this
  intro e f h
  --> e f : (E3 × E3) × ℕ;  h : chr e = chr f  ⊢ e = f
  have a := @c e.1.1.1 e.1.1.2.1 f.1.1.1 f.1.1.2.1 fun w => by simpa [chr] using DFunLike.congr_fun h (((w, 1), 1), 1)
  --> a : e.1.1.1 = f.1.1.1 ∧ e.1.1.2.1 = f.1.1.2.1
  have b := @c e.1.2.1 e.1.2.2.1 f.1.2.1 f.1.2.2.1 fun w => by simpa [chr] using DFunLike.congr_fun h ((1, w, 1), 1)
  --> b : e.1.2.1 = f.1.2.1 ∧ e.1.2.2.1 = f.1.2.2.1
  exact Prod.ext (Prod.ext (Prod.ext a.1 (Prod.ext a.2 (r (by simpa [chr] using DFunLike.congr_fun h (((1, 2), 1), 1)))))
    (Prod.ext b.1 (Prod.ext b.2 (r (by simpa [chr] using DFunLike.congr_fun h ((1, 1, 2), 1)))))) (r (by simpa [chr] using DFunLike.congr_fun h (1, 2)))

lemma wk_bar (A B n) : wk ((bar A, bar B), n) = wk ((A, B), n) := by
  let R : Space ≃ₗᵢ[ℝ] Space := LinearIsometryEquiv.piLpCongrRight 2 fun i => if i = 1 then .neg ℝ else .refl ℝ ℝ
  have r1 (K) : R (ez K) = ez K := by ext i; /-> i : Fin 3  ⊢ (R (ez K)).ofLp i = (ez K).ofLp i -/ fin_cases i <;> simp [R, ez]
  have r2 (e p) : mono e (R p) = mono (bar e) p := by simp [R, mono, bar, cp, cm, sub_eq_add_neg, mul_comm]
  clear_value R
  have x (K p q) := ((wk_exp F K (R p) (R q)).perm (n := fun e : (E3 × E3) × ℕ => m2 p q e.1 * (K:ℝ)^e.2) (fun e => ((bar e.1.1, bar e.1.2), e.2))
    (fun e => ((bar e.1.1, bar e.1.2), e.2)) fun e => by simp only [m2, r2]).add ((wk_exp F K p q).smul (-1))
  --> x : ∀ (K : ℝ) (p q : Space), Exp (fun e => wk ((bar e.1.1, bar e.1.2), e.2) + -1 * wk e) (fun e => m2 p q e.1 * ↑K ^ e.2) (↑(WP (ez K + R p) (ez K - R p) (ez K + R q) (ez K - R q)) + ↑(-1) * ↑(WP (ez K + p) (ez K - p) (ez K + q) (ez K - q)))
  obtain ⟨s, hs, -⟩ := x 0 0 0
  --> s : Finset ((E3 × E3) × ℕ)
  --> hs : ∀ (e : (E3 × E3) × ℕ), (fun e => wk ((bar e.1.1, bar e.1.2), e.2) + -1 * wk e) e ≠ 0 → e ∈ s
  have l := linearIndependent_iff'.1 ((linearIndependent_monoidHom _ ℂ).comp chr chr_inj) s
    (fun e => (wk ((bar e.1.1, bar e.1.2), e.2) + -1 * wk e : ℝ)) (funext fun ⟨⟨⟨u, y⟩, v, z⟩, K⟩ => by
      --> x✝ : ((ℂ × ℝ) × ℂ × ℝ) × ℝ;  u : ℂ;  y : ℝ;  v : ℂ;  z K : ℝ
      --> ⊢ (∑ i ∈ s, ↑(wk ((bar i.1.1, bar i.1.2), i.2) + -1 * wk i) • ((fun f => ⇑f) ∘ chr) i) (((u, y), v, z), K) = 0 (((u, y), v, z), K)
      have i := WP_inv R (ez K + !₂[u.re, u.im, y]) (ez K - !₂[u.re, u.im, y]) (ez K + !₂[v.re, v.im, z]) (ez K - !₂[v.re, v.im, z])
      --> i : WP (R (ez K + !₂[u.re, u.im, y])) (R (ez K - !₂[u.re, u.im, y])) (R (ez K + !₂[v.re, v.im, z])) (R (ez K - !₂[v.re, v.im, z])) = WP (ez K + !₂[u.re, u.im, y]) (ez K - !₂[u.re, u.im, y]) (ez K + !₂[v.re, v.im, z]) (ez K - !₂[v.re, v.im, z])
      simp only [map_add, map_sub, r1] at i
      --> i : WP (ez K + R !₂[u.re, u.im, y]) (ez K - R !₂[u.re, u.im, y]) (ez K + R !₂[v.re, v.im, z]) (ez K - R !₂[v.re, v.im, z]) = …
      have := (x K !₂[u.re, u.im, y] !₂[v.re, v.im, z]).eq s hs
      --> this : ↑(WP (ez K + R !₂[u.re, u.im, y]) (ez K - R !₂[u.re, u.im, y]) (ez K + R !₂[v.re, v.im, z]) (ez K - R !₂[v.re, v.im, z])) + ↑(-1) * ↑(WP (ez K + !₂[u.re, u.im, y]) (ez K - !₂[u.re, u.im, y]) (ez K + !₂[v.re, v.im, z]) (ez K - !₂[v.re, v.im, z])) = ∑ e ∈ s, ↑(wk ((bar e.1.1, bar e.1.2), e.2) + -1 * wk e) * (m2 !₂[u.re, u.im, y] !₂[v.re, v.im, z] e.1 * ↑K ^ e.2)
      rw [i] at this; rw [Finset.sum_apply]
      --> this : … + ↑(-1) * ↑(WP (ez K + !₂[u.re, u.im, y]) (ez K - !₂[u.re, u.im, y]) (ez K + !₂[v.re, v.im, z]) (ez K - !₂[v.re, v.im, z])) = …
      --> ⊢ ∑ c ∈ s, (↑(wk ((bar c.1.1, bar c.1.2), c.2) + -1 * wk c) • ((fun f => ⇑f) ∘ chr) c) (((u, y), v, z), K) = 0 (((u, y), v, z), K)
      have c (u : ℂ) : u.re - u.im * Complex.I = conj u := by simp [Complex.ext_iff]
      exact .trans (sum_congr rfl fun e _ => congrArg (_ * ·) (by simp [chr, m2, mono, cp, cm, c])) (this.symm.trans (by simp)))
  --> l : ∀ i ∈ s, ↑(wk ((bar i.1.1, bar i.1.2), i.2) + -1 * wk i) = 0
  by_contra z
  --> z : ¬wk ((bar A, bar B), n) = wk ((A, B), n)  ⊢ False
  have z : wk ((bar A, bar B), n) + -1 * wk ((A, B), n) ≠ 0 := fun e => z (by linarith)
  exact z (Complex.ofReal_eq_zero.1 (l ((A, B), n) (hs _ z)))

lemma mirror_size (b) : blockSize (mirror b) = blockSize b := by
  by_cases h : b < 40
  --> h : b < 40
  · exact (F.2.2.2.2.2.2.2.2.2.2.2.2.2.1 b h).1
  --> h : ¬b < 40
  · rw [mirror, if_neg h]
lemma wk_table {b i j} (hb : b ∈ range 82) (hi : i ∈ range (blockSize b)) (hj : j ∈ range (blockSize b)) (n) :
    wk ((st b i, bar (st b j)), 2*n) = kernelT (mirror b) i j n := by
  have k {b} (h : 40 ≤ b) (hb : b ∈ range 82) (hi : i ∈ range (blockSize b)) (hj : j ∈ range (blockSize b)) :
      wk ((st b i, bar (st b j)), 2*n) = kernelT b i j n := if_congr (by
    --> hb✝ : b✝ ∈ range 82;  hi✝ : i ∈ range (blockSize b✝);  hj✝ : j ∈ range (blockSize b✝);  h : 40 ≤ b
    --> ⊢ (long)
    have x := st_spec F hb hi; have y := st_spec F hb hj
    --> x : ok (st b i) ∧ blk (st b i) = b ∧ pos (st b i) = i
    --> y : ok (st b j) ∧ blk (st b j) = b ∧ pos (st b j) = j  ⊢ (long)
    simp only [ok, blk, st, bar, deg, powers, degree, h, and_true] at x y ⊢; clear h; omega) rfl rfl
  by_cases h : b < 40
  swap; rw [mirror, if_neg h]; /-> h : ¬b < 40  ⊢ wk ((st b i, bar (st b j)), 2 * n) = kernelT b i j n -/ exact k (by omega) hb hi hj
  --> h : b < 40
  have s {i} (hi : i ∈ range (blockSize b)) : st (mirror b) i = bar (st b i) := by
    simp only [st, bar, (F.2.2.2.2.2.2.2.2.2.2.2.2.2.1 b h).2 i (mem_range.1 hi)]
  rw [← k (by rw [mirror, if_pos h]; omega) (by rw [mirror, if_pos h, mem_range]; omega) (by rwa [mirror_size F]) (by rwa [mirror_size F]), s hi, s hj, wk_bar F]

lemma WP_blocks (K p q) : ((WP (ez K + p) (ez K - p) (ez K + q) (ez K - q) + WP (ez K - p) (ez K + p) (ez K - q) (ez K + q)) / 2 : ℝ) =
    ∑ n ∈ range 21, ∑ b ∈ range 82, ∑ i ∈ range (blockSize b), ∑ j ∈ range (blockSize b),
      ((K^2)^n * kernelT (mirror b) i j n : ℝ) * (mono (st b i) p * conj (mono (st b j) q)) := by
  have n : ez (-K) = -ez K := by ext i; /-> i : Fin 3  ⊢ (ez (-K)).ofLp i = (-ez K).ofLp i -/ by_cases h : i = 2 <;> simp [ez, h]
  have e := WP_inv (.neg ℝ) (ez K - p) (ez K + p) (ez K - q) (ez K + q)
  --> e : WP ((LinearIsometryEquiv.neg ℝ) (ez K - p)) ((LinearIsometryEquiv.neg ℝ) (ez K + p)) ((LinearIsometryEquiv.neg ℝ) (ez K - q)) ((LinearIsometryEquiv.neg ℝ) (ez K + q)) = WP (ez K - p) (ez K + p) (ez K - q) (ez K + q)
  simp only [LinearIsometryEquiv.coe_neg, neg_sub', sub_neg_eq_add, neg_add', ← n] at e
  --> e : WP (ez (-K) + p) (ez (-K) - p) (ez (-K) + q) (ez (-K) - q) = WP (ez K - p) (ez K + p) (ez K - q) (ez K + q)
  obtain ⟨s, hs, -⟩ := wk_exp F K p q
  --> s : Finset ((E3 × E3) × ℕ);  hs : ∀ (e : (E3 × E3) × ℕ), wk e ≠ 0 → e ∈ s
  rw [← e, Complex.ofReal_div, Complex.ofReal_add, (wk_exp F K p q).eq s hs, (wk_exp F (-K) p q).eq s hs, ← sum_add_distrib, sum_div,
    sum_param (range 21 ×ˢ (range 82).sigma fun b => range (blockSize b) ×ˢ range (blockSize b))
      (fun i => ((st i.2.1 i.2.2.1, bar (st i.2.1 i.2.2.2)), 2*i.1)) (fun e => (e.2/2, ⟨blk e.1.1, pos e.1.1, pos (bar e.1.2)⟩))]
  · simp only [sum_product, sum_sigma]
    --> ⊢ ∑ x ∈ range 21, ∑ x_1 ∈ range 82, ∑ x_2 ∈ range (blockSize x_1), ∑ x_3 ∈ range (blockSize x_1), (↑(wk ((st x_1 x_2, bar (st x_1 x_3)), 2 * x)) * (m2 p q (st x_1 x_2, bar (st x_1 x_3)) * ↑K ^ (2 * x)) + ↑(wk ((st x_1 x_2, bar (st x_1 x_3)), 2 * x)) * (m2 p q (st x_1 x_2, bar (st x_1 x_3)) * ↑(-K) ^ (2 * x))) / ↑2 = …
    refine sum_congr rfl fun n _ => sum_congr rfl fun b hb => sum_congr rfl fun i hi => sum_congr rfl fun j hj => ?_
    --> n : ℕ;  x✝ : n ∈ range 21;  b : ℕ;  hb : b ∈ range 82;  i : ℕ;  hi : i ∈ range (blockSize b);  j : ℕ
    --> hj : j ∈ range (blockSize b)
    --> ⊢ (↑(wk ((st b i, bar (st b j)), 2 * n)) * (m2 p q (st b i, bar (st b j)) * ↑K ^ (2 * n)) + ↑(wk ((st b i, bar (st b j)), 2 * n)) * (m2 p q (st b i, bar (st b j)) * ↑(-K) ^ (2 * n))) / ↑2 = …
    rw [wk_table F hb hi hj]
    --> ⊢ (↑(kernelT (mirror b) i j n) * … + ↑(kernelT (mirror b) i j n) * …) / ↑2 = …
    simp only [m2, mono_bar, pow_mul]; push_cast; rw [neg_sq]; /-> ⊢ (↑(kernelT (mirror b) i j n) * (mono (st b i) p * (starRingEnd ℂ) (mono (st b j) q) * (↑K ^ 2) ^ n) + ↑(kernelT (mirror b) i j n) * (mono (st b i) p * (starRingEnd ℂ) (mono (st b j) q) * (↑K ^ 2) ^ n)) / 2 = (↑K ^ 2) ^ n * ↑(kernelT (mirror b) i j n) * … -/ ring
  --> ⊢ ∀ i ∈ range 21 ×ˢ (range 82).sigma fun b => range (blockSize b) ×ˢ range (blockSize b), (((st i.2.fst i.2.snd.1, bar (st i.2.fst i.2.snd.2)), 2 * i.1).2 / 2, ⟨blk ((st i.2.fst i.2.snd.1, bar (st i.2.fst i.2.snd.2)), 2 * i.1).1.1, (pos ((st i.2.fst i.2.snd.1, bar (st i.2.fst i.2.snd.2)), 2 * i.1).1.1, pos (bar ((st i.2.fst i.2.snd.1, bar (st i.2.fst i.2.snd.2)), 2 * i.1).1.2))⟩) = i
  · rintro ⟨n, b, i, j⟩ h
    --> n b i j : ℕ
    --> h : (n, ⟨b, (i, j)⟩) ∈ range 21 ×ˢ (range 82).sigma fun b => range (blockSize b) ×ˢ range (blockSize b)
    --> ⊢ (long)
    simp only [mem_product, mem_sigma] at h
    --> h : n ∈ range 21 ∧ b ∈ range 82 ∧ i ∈ range (blockSize b) ∧ j ∈ range (blockSize b)  ⊢ (long)
    simp [show ∀ e, bar (bar e) = e from fun _ => rfl, st_spec F h.2.1 h.2.2.1, st_spec F h.2.1 h.2.2.2]
  · rintro ⟨⟨A, B⟩, n⟩ h
    --> n : ℕ;  A B : E3
    --> h : (↑(wk ((A, B), n)) * (m2 p q ((A, B), n).1 * ↑K ^ ((A, B), n).2) + ↑(wk ((A, B), n)) * (m2 p q ((A, B), n).1 * ↑(-K) ^ ((A, B), n).2)) / ↑2 ≠ 0
    --> ⊢ (long)
    have z : wk ((A, B), n) ≠ 0 := by contrapose! h; /-> h : wk ((A, B), n) = 0  ⊢ (↑(wk ((A, B), n)) * (m2 p q ((A, B), n).1 * ↑K ^ ((A, B), n).2) + ↑(wk ((A, B), n)) * (m2 p q ((A, B), n).1 * ↑(-K) ^ ((A, B), n).2)) / ↑2 = 0 -/ simp [h]
    have ev : n % 2 = 0 := by contrapose! h; /-> h : n % 2 ≠ 0  ⊢ (↑(wk ((A, B), n)) * (m2 p q ((A, B), n).1 * ↑K ^ ((A, B), n).2) + ↑(wk ((A, B), n)) * (m2 p q ((A, B), n).1 * ↑(-K) ^ ((A, B), n).2)) / ↑2 = 0 -/ simp [(Nat.odd_iff (n := n)).2 (by omega) |>.neg_pow]
    obtain ⟨a, b, c, d, e⟩ : ok A ∧ ok (bar B) ∧ blk (bar B) = blk A ∧ blk A < 82 ∧ n ≤ 40 := by
      have := (ite_ne_right_iff.1 z).1
      --> this : ((A, B), n).1.1.1 + ((A, B), n).1.2.1 = ((A, B), n).1.1.2.1 + ((A, B), n).1.2.2.1 ∧ (((A, B), n).1.1.2.2 + ((A, B), n).1.2.2.2 + ((A, B), n).2) % 2 = 0 ∧ deg ((A, B), n).1.1 + deg ((A, B), n).1.2 + ((A, B), n).2 ≤ 40
      simp only [ok, blk, bar, deg] at this ⊢; /-> this : A.1 + B.1 = A.2.1 + B.2.1 ∧ (A.2.2 + B.2.2 + n) % 2 = 0 ∧ A.1 + A.2.1 + A.2.2 + (B.1 + B.2.1 + B.2.2) + n ≤ 40  ⊢ 2 * max A.1 A.2.1 + A.2.2 ≤ 40 ∧ 2 * max B.2.1 B.1 + B.2.2 ≤ 40 ∧ 2 * (B.2.1 + 20 - B.1) + B.2.2 % 2 = 2 * (A.1 + 20 - A.2.1) + A.2.2 % 2 ∧ 2 * (A.1 + 20 - A.2.1) + A.2.2 % 2 < 82 ∧ n ≤ 40 -/ omega
    have a := pos_spec F a; have b := pos_spec F b
    --> a : pos A ∈ range (blockSize (blk A)) ∧ st (blk A) (pos A) = A
    --> b : pos (bar B) ∈ range (blockSize (blk (bar B))) ∧ st (blk (bar B)) (pos (bar B)) = bar B  ⊢ (long)
    rw [c] at b
    --> b : pos (bar B) ∈ range (blockSize (blk A)) ∧ st (blk A) (pos (bar B)) = bar B  ⊢ (long)
    simp only [mem_product, mem_sigma, a, b, hs _ z]; clear * - d e ev; /-> ⊢ True ∧ (n / 2 ∈ range 21 ∧ blk A ∈ range 82 ∧ True ∧ True) ∧ ((A, bar (bar B)), 2 * (n / 2)) = ((A, B), n) -/ idx

lemma gg_eq {b} (hb : b ∈ range 82) (k s) : ∑ i ∈ range (blockSize b), frame b k i * JJ (st b i) s = gs 1 s * gg b k s := by
  have e (i) (hi : i ∈ range (blockSize b)) : JJ (st b i) s = ∑ j ∈ range (blockSize b), her (st b i) (st b j) * (gs 1 s * ps (st b j) s) := by
    obtain ⟨t, a, e⟩ := JJ_exp (st b i) s
    --> t : Finset E3;  a : ∀ (e : E3), her (st b i) e ≠ 0 → e ∈ t
    --> e : ∑ e ∈ t, ↑(her (st b i) e) * (fun f => ↑(gs 1 s) * (Complex.I ^ deg f * mono f s)) e = JJ (st b i) s
    refine e.symm.trans (sum_param _ (st b) pos (fun j hj => (st_spec F hb hj).2.2) fun f z => ?_)
    --> f : E3;  z : ↑(her (st b i) f) * (fun f => ↑(gs 1 s) * (Complex.I ^ deg f * mono f s)) f ≠ 0
    --> ⊢ f ∈ t ∧ pos f ∈ range (blockSize b) ∧ st b (pos f) = f
    have z := Complex.ofReal_ne_zero.1 (left_ne_zero_of_mul z)
    --> z : her (st b i) f ≠ 0
    obtain ⟨o, c⟩ : ok f ∧ blk f = b := by
      have x := st_spec F hb hi; have := her_supp z
      --> x : ok (st b i) ∧ blk (st b i) = b ∧ pos (st b i) = i
      --> this : (f.1 ≤ (st b i).1 ∧ (st b i).1 + f.2.1 = f.1 + (st b i).2.1) ∧ f.2.2 ≤ (st b i).2.2 ∧ f.2.2 % 2 = (st b i).2.2 % 2
      simp only [ok, blk] at x ⊢; /-> x : 2 * max (st b i).1 (st b i).2.1 + (st b i).2.2 ≤ 40 ∧ 2 * ((st b i).1 + 20 - (st b i).2.1) + (st b i).2.2 % 2 = b ∧ pos (st b i) = i  ⊢ 2 * max f.1 f.2.1 + f.2.2 ≤ 40 ∧ 2 * (f.1 + 20 - f.2.1) + f.2.2 % 2 = b -/ omega
    exact ⟨a _ z, c ▸ pos_spec F o⟩
  rw [sum_congr rfl fun i hi => by rw [e i hi, mul_sum], sum_comm, gg, mul_sum]
  --> ⊢ ∑ y ∈ range (blockSize b), ∑ x ∈ range (blockSize b), ↑(frame b k x) * (↑(her (st b x) (st b y)) * (↑(gs 1 s) * ps (st b y) s)) = ∑ i ∈ range (blockSize b), ↑(gs 1 s) * (↑(frameH b k i) * ps (st b i) s)
  refine sum_congr rfl fun j hj => ?_
  --> j : ℕ;  hj : j ∈ range (blockSize b)
  --> ⊢ ∑ x ∈ range (blockSize b), ↑(frame b k x) * (↑(her (st b x) (st b j)) * (↑(gs 1 s) * ps (st b j) s)) = ↑(gs 1 s) * (↑(frameH b k j) * ps (st b j) s)
  rw [frameH, if_pos (mem_range.1 hj), Complex.ofReal_sum, sum_mul, mul_sum]
  --> ⊢ … = ∑ i ∈ range (blockSize b), ↑(gs 1 s) * (↑(frame b k i * (her2 (expo b i 0) (expo b i 1) (expo b j 0) (expo b j 1) * her1 (expo b i 2) (expo b j 2))) * ps (st b j) s)
  exact sum_congr rfl fun i _ => by simp only [her, st]; push_cast; /-> i : ℕ;  x✝ : i ∈ range (blockSize b)  ⊢ ↑(frame b k i) * (↑(her2 (expo b i 0) (expo b i 1) (expo b j 0) (expo b j 1)) * ↑(her1 (expo b i 2) (expo b j 2)) * (↑(gs 1 s) * ps (expo b j 0, expo b j 1, expo b j 2) s)) = ↑(gs 1 s) * (↑(frame b k i) * (↑(her2 (expo b i 0) (expo b i 1) (expo b j 0) (expo b j 1)) * ↑(her1 (expo b i 2) (expo b j 2))) * ps (expo b j 0, expo b j 1, expo b j 2) s) -/ ring

lemma gg_hi {b c} (hb : b ∈ range 82) (hc : c ∈ range 82) (k l) : HI (fun r => gg b k (sc r) * conj (gg c l (sc r)) * ww ‖sc r‖)
    (if b = c then (∑ i ∈ range (blockSize b), frameH b k i * frameM b l i : ℝ) else 0) := by
  have p (i) (hi : i ∈ range (blockSize b)) (j) (hj : j ∈ range (blockSize c)) :
      HI (fun r => ps (st b i) (sc r) * conj (ps (st c j) (sc r)) * ww ‖sc r‖) (if b = c then moment b i j else 0) := by
    have x := st_spec F hb hi; have y := st_spec F hc hj
    --> x : ok (st b i) ∧ blk (st b i) = b ∧ pos (st b i) = i
    --> y : ok (st c j) ∧ blk (st c j) = c ∧ pos (st c j) = j
    simp only [ok, blk] at x y
    --> x : 2 * max (st b i).1 (st b i).2.1 + (st b i).2.2 ≤ 40 ∧ 2 * ((st b i).1 + 20 - (st b i).2.1) + (st b i).2.2 % 2 = b ∧ pos (st b i) = i
    --> y : 2 * max (st c j).1 (st c j).2.1 + (st c j).2.2 ≤ 40 ∧ 2 * ((st c j).1 + 20 - (st c j).2.1) + (st c j).2.2 % 2 = c ∧ pos (st c j) = j
    convert (ww_hi (st b i + bar (st c j))).mul (.I ^ (deg (st b i) + deg (st c j)) * (-1) ^ deg (st c j)) using 1
    --> ⊢ … = fun k => Complex.I ^ (deg (st b i) + deg (st c j)) * (-1) ^ deg (st c j) * (mono (st b i + bar (st c j)) (sc k) * ↑(ww ‖sc k‖))
    · ext r; simp only [ps, mono_add, mono_bar, map_mul, map_pow, Complex.conj_I, neg_pow Complex.I]; /-> r : Space  ⊢ Complex.I ^ deg (st b i) * mono (st b i) (sc r) * ((-1) ^ deg (st c j) * Complex.I ^ deg (st c j) * (starRingEnd ℂ) (mono (st c j) (sc r))) * ↑(ww ‖sc r‖) = … * (mono (st b i) (sc r) * (starRingEnd ℂ) (mono (st c j) (sc r)) * ↑(ww ‖sc r‖)) -/ ring
    --> ⊢ … = Complex.I ^ (deg (st b i) + deg (st c j)) * (-1) ^ deg (st c j) * ↑(5.2 ^ 3 * (ratio (deg (st b i + bar (st c j)) / 2) * gm (st b i + bar (st c j))))
    split_ifs with e
    --> e : b = c  ⊢ ↑(moment b i j) = …
    · subst e
      --> hc : b ∈ range 82;  hj : j ∈ range (blockSize b)
      --> y : 2 * max (st b j).1 (st b j).2.1 + (st b j).2.2 ≤ 40 ∧ 2 * ((st b j).1 + 20 - (st b j).2.1) + (st b j).2.2 % 2 = b ∧ pos (st b j) = j
      --> ⊢ ↑(moment b i j) = Complex.I ^ (deg (st b i) + deg (st b j)) * (-1) ^ deg (st b j) * ↑(5.2 ^ 3 * (ratio (deg (st b i + bar (st b j)) / 2) * gm (st b i + bar (st b j))))
      rw [moment, if_pos ⟨mem_range.1 hi, mem_range.1 hj⟩, show deg (st b i + bar (st b j)) = degree b i + degree b j by simp [deg, bar, degree, st]; /-> ⊢ expo b i 0 + expo b j 1 + (expo b i 1 + expo b j 0) + (expo b i 2 + expo b j 2) = expo b i 0 + expo b i 1 + expo b i 2 + (expo b j 0 + expo b j 1 + expo b j 2) -/ omega,
        show deg (st b i) + deg (st b j) = 2 * ((degree b i + degree b j)/2) by
          simp only [deg, degree, st] at x y ⊢
          --> x : 2 * max (expo b i 0) (expo b i 1) + expo b i 2 ≤ 40 ∧ 2 * (expo b i 0 + 20 - expo b i 1) + expo b i 2 % 2 = b ∧ pos (expo b i 0, expo b i 1, expo b i 2) = i
          --> y : 2 * max (expo b j 0) (expo b j 1) + expo b j 2 ≤ 40 ∧ 2 * (expo b j 0 + 20 - expo b j 1) + expo b j 2 % 2 = b ∧ pos (expo b j 0, expo b j 1, expo b j 2) = j
          --> ⊢ expo b i 0 + expo b i 1 + expo b i 2 + (expo b j 0 + expo b j 1 + expo b j 2) = 2 * ((expo b i 0 + expo b i 1 + expo b i 2 + (expo b j 0 + expo b j 1 + expo b j 2)) / 2)
          have a : expo b i 2 % 2 = expo b j 2 % 2 := by omega
          have c : expo b i 0 + expo b j 1 = expo b i 1 + expo b j 0 := by omega
          clear * - a c; omega, pow_mul, Complex.I_sq]
      --> ⊢ ↑(5.2 ^ 3 * ((-1) ^ ((degree b i + degree b j) / 2 + degree b j) * (ratio ((degree b i + degree b j) / 2) * gauss (expo b i 0 + expo b j 1) (expo b i 1 + expo b j 0) (expo b i 2 + expo b j 2)))) = (-1) ^ ((degree b i + degree b j) / 2) * (-1) ^ deg (st b j) * ↑(5.2 ^ 3 * (ratio ((degree b i + degree b j) / 2) * gm (st b i + bar (st b j))))
      simp only [gm, deg, degree, st, bar, Prod.fst_add, Prod.snd_add]; push_cast; ring
    --> e : ¬b = c
    --> ⊢ 0 = Complex.I ^ (deg (st b i) + deg (st c j)) * (-1) ^ deg (st c j) * ↑(5.2 ^ 3 * (ratio (deg (st b i + bar (st c j)) / 2) * gm (st b i + bar (st c j))))
    · rw [show gm (st b i + bar (st c j)) = 0 by by_contra z; have := gm_supp z; idx]; /-> ⊢ 0 = … * ↑(5.2 ^ 3 * (… * 0)) -/ simp
  convert HI.sum _ fun i hi => HI.sum _ fun j hj => (p i hi j hj).mul (frameH b k i * frameH c l j) using 1
  --> ⊢ … = fun k_1 => ∑ i ∈ range (blockSize b), ∑ i_1 ∈ range (blockSize c), ↑(frameH b k i) * ↑(frameH c l i_1) * (ps (st b i) (sc k_1) * (starRingEnd ℂ) (ps (st c i_1) (sc k_1)) * ↑(ww ‖sc k_1‖))
  · ext r; simp only [gg, map_sum, sum_mul_sum]; simp only [sum_mul, map_mul, Complex.conj_ofReal]
    --> r : Space
    --> ⊢ ∑ x ∈ range (blockSize b), ∑ i ∈ range (blockSize c), ↑(frameH b k x) * ps (st b x) (sc r) * (↑(frameH c l i) * (starRingEnd ℂ) (ps (st c i) (sc r))) * ↑(ww ‖sc r‖) = ∑ i ∈ range (blockSize b), ∑ i_1 ∈ range (blockSize c), ↑(frameH b k i) * ↑(frameH c l i_1) * (ps (st b i) (sc r) * (starRingEnd ℂ) (ps (st c i_1) (sc r)) * ↑(ww ‖sc r‖))
    exact sum_congr rfl fun _ _ => sum_congr rfl fun _ _ => by ring
  --> ⊢ … = ∑ i ∈ range (blockSize b), ∑ i_1 ∈ range (blockSize c), ↑(frameH b k i) * ↑(frameH c l i_1) * if b = c then ↑(moment b i i_1) else 0
  split_ifs with e
  --> e : b = c
  --> ⊢ … = ∑ x ∈ range (blockSize b), ∑ x_1 ∈ range (blockSize c), ↑(frameH b k x) * ↑(frameH c l x_1) * ↑(moment b x x_1)
  · subst e; simp only [frameM, mul_sum]; push_cast
    --> hc : b ∈ range 82
    --> p : ∀ i ∈ range (blockSize b), ∀ j ∈ range (blockSize b), HI (fun r => ps (st b i) (sc r) * (starRingEnd ℂ) (ps (st b j) (sc r)) * ↑(ww ‖sc r‖)) (if b = b then ↑(moment b i j) else 0)
    --> ⊢ ∑ x ∈ range (blockSize b), ∑ x_1 ∈ range (blockSize b), ↑(frameH b k x) * (↑(moment b x x_1) * ↑(frameH b l x_1)) = ∑ x ∈ range (blockSize b), ∑ x_1 ∈ range (blockSize b), ↑(frameH b k x) * ↑(frameH b l x_1) * ↑(moment b x x_1)
    exact sum_congr rfl fun _ _ => sum_congr rfl fun _ _ => by ring
  --> e : ¬b = c
  --> ⊢ 0 = ∑ x ∈ range (blockSize b), ∑ x_1 ∈ range (blockSize c), ↑(frameH b k x) * ↑(frameH c l x_1) * 0
  · simp

lemma frame_le {f} (h : Cc f) : ∑ b ∈ range 82, ∑ k ∈ range (blockSize b), (oo f b k * conj (oo f b k)).re ≤ ∫ r, VV r * ‖f r‖^2 := by
  let G (s : Space) := ∑ b ∈ range 82, ∑ k ∈ range (blockSize b), conj (oo f b k) * gg b k s
  have a : HI (fun r => conj (f r) * (gs 1 (sc r) * G (sc r))) (∑ b ∈ range 82, ∑ k ∈ range (blockSize b), conj (oo f b k) * oo f b k) := by
    simp only [G, mul_sum]
    --> ⊢ HI (fun r => ∑ x ∈ range 82, ∑ i ∈ range (blockSize x), (starRingEnd ℂ) (f r) * (↑(gs 1 (sc r)) * ((starRingEnd ℂ) (oo f x i) * gg x i (sc r)))) …
    refine .sum _ fun b hb => .sum _ fun k _ => ((HI.sum _ fun i _ => (vv_hi h.lb.int _).1.mul _).mul _).congr fun r => ?_
    --> b : ℕ;  hb : b ∈ range 82;  k : ℕ;  x✝ : k ∈ range (blockSize b);  r : Space
    --> ⊢ (starRingEnd ℂ) (oo f b k) * ∑ i ∈ range (blockSize b), ↑(frame b k i) * ((starRingEnd ℂ) (f r) * JJ (st b i) (sc r)) = (starRingEnd ℂ) (f r) * (↑(gs 1 (sc r)) * ((starRingEnd ℂ) (oo f b k) * gg b k (sc r)))
    simp only [mul_left_comm _ (conj (f r)), ← mul_sum, gg_eq F hb]; /-> ⊢ (starRingEnd ℂ) (f r) * ((starRingEnd ℂ) (oo f b k) * (↑(gs 1 (sc r)) * gg b k (sc r))) = … -/ ring
  have b := (HI.sum (range 82) fun b hb => HI.sum (range (blockSize b)) fun k _ => HI.sum (range 82) fun c hc => HI.sum (range (blockSize c)) fun l _ =>
    (gg_hi F hb hc k l).mul (conj (oo f b k) * oo f c l)).congr (g := fun r => G (sc r) * conj (G (sc r)) * ww ‖sc r‖) fun r => by
      --> r : Space
      --> ⊢ ∑ i ∈ range 82, ∑ i_1 ∈ range (blockSize i), ∑ i_2 ∈ range 82, ∑ i_3 ∈ range (blockSize i_2), (starRingEnd ℂ) (oo f i i_1) * oo f i_2 i_3 * (gg i i_1 (sc r) * (starRingEnd ℂ) (gg i_2 i_3 (sc r)) * ↑(ww ‖sc r‖)) = G (sc r) * (starRingEnd ℂ) (G (sc r)) * ↑(ww ‖sc r‖)
      simp only [G, sum_mul]; simp only [map_sum, mul_sum, sum_mul, map_mul, Complex.conj_conj]
      --> ⊢ … = ∑ x ∈ range 82, ∑ x_1 ∈ range (blockSize x), ∑ x_2 ∈ range 82, ∑ i ∈ range (blockSize x_2), (starRingEnd ℂ) (oo f x x_1) * gg x x_1 (sc r) * (oo f x_2 i * (starRingEnd ℂ) (gg x_2 i (sc r))) * ↑(ww ‖sc r‖)
      exact sum_congr rfl fun _ _ => sum_congr rfl fun _ _ => sum_congr rfl fun _ _ => sum_congr rfl fun _ _ => by ring
  --> b : HI (fun r => G (sc r) * (starRingEnd ℂ) (G (sc r)) * ↑(ww ‖sc r‖)) (∑ i ∈ range 82, ∑ i_1 ∈ range (blockSize i), ∑ i_2 ∈ range 82, ∑ i_3 ∈ range (blockSize i_2), (starRingEnd ℂ) (oo f i i_1) * oo f i_2 i_3 * if i = i_2 then ↑(∑ i_4 ∈ range (blockSize i), frameH i i_1 i_4 * frameM i i_3 i_4) else 0)
  have b2 : (∫ r, G (sc r) * conj (G (sc r)) * ww ‖sc r‖).re ≤ ∑ b ∈ range 82, ∑ k ∈ range (blockSize b), (oo f b k * conj (oo f b k)).re := by
    rw [b.2, Complex.re_sum]; refine sum_le_sum fun b hb => ?_
    --> b : ℕ;  hb : b ∈ range 82
    --> ⊢ (∑ i ∈ range (blockSize b), ∑ i_1 ∈ range 82, ∑ i_2 ∈ range (blockSize i_1), (starRingEnd ℂ) (oo f b i) * oo f i_1 i_2 * if b = i_1 then ↑(∑ i_3 ∈ range (blockSize b), frameH b i i_3 * frameM b i_2 i_3) else 0).re ≤ …
    have := psd_cx (F.2.2.2.2.2.2.2.2.1 b (mem_range.1 hb)) fun k => conj (oo f b k)
    --> this : 0 ≤ ∑ i ∈ range (blockSize b), ∑ j ∈ range (blockSize b), (↑(if i = j then 1 else 0) - ∑ i_1 ∈ range (blockSize b), frameH b i i_1 * frameM b j i_1) * ((starRingEnd ℂ) (oo f b i) * (starRingEnd ℂ) ((starRingEnd ℂ) (oo f b j))).re
    simp only [sub_mul, sum_sub_distrib, sub_nonneg, Complex.conj_conj, Nat.cast_ite, Nat.cast_one, Nat.cast_zero, ite_mul, one_mul, zero_mul, sum_ite_eq] at this
    --> this : ∑ x ∈ range (blockSize b), ∑ x_1 ∈ range (blockSize b), (∑ i ∈ range (blockSize b), frameH b x i * frameM b x_1 i) * ((starRingEnd ℂ) (oo f b x) * oo f b x_1).re ≤ ∑ x ∈ range (blockSize b), if x ∈ range (blockSize b) then ((starRingEnd ℂ) (oo f b x) * oo f b x).re else 0
    simp only [mul_ite, mul_zero, sum_ite_irrel, sum_const_zero, sum_ite_eq, if_pos hb, Complex.re_sum, Complex.re_mul_ofReal, mul_comm (Complex.re _)]
    --> ⊢ ∑ x ∈ range (blockSize b), ∑ x_1 ∈ range (blockSize b), (∑ i ∈ range (blockSize b), frameH b x i * frameM b x_1 i) * ((starRingEnd ℂ) (oo f b x) * oo f b x_1).re ≤ …
    exact this.trans (sum_le_sum fun k hk => by rw [if_pos hk, mul_comm])
  have i := cc_wt (VV_int F).1 h
  --> i : Integrable (fun x => VV x * ‖f x‖ ^ 2) volume
  have m := integral_mono_ae (a.1.re.const_mul 2) (i.add b.1.re) (ae_ne0.mono fun r hr => by
    --> r : Space;  hr : r ≠ 0
    --> ⊢ (fun x => 2 * RCLike.re ((starRingEnd ℂ) (f x) * (↑(gs 1 (sc x)) * G (sc x)))) r ≤ ((fun x => VV x * ‖f x‖ ^ 2) + fun x => RCLike.re (G (sc x) * (starRingEnd ℂ) (G (sc x)) * ↑(ww ‖sc x‖))) r
    obtain ⟨v0, v1⟩ := VV_ww F hr
    --> v0 : 0 < VV r;  v1 : gs 1 (sc r) ^ 2 ≤ VV r * ww ‖sc r‖
    simp only [Pi.add_apply]; generalize G (sc r) = z
    --> z : ℂ
    --> ⊢ 2 * RCLike.re ((starRingEnd ℂ) (f r) * (↑(gs 1 (sc r)) * z)) ≤ VV r * ‖f r‖ ^ 2 + RCLike.re (z * (starRingEnd ℂ) z * ↑(ww ‖sc r‖))
    refine le_of_mul_le_mul_left ?_ v0
    --> ⊢ VV r * (2 * …) ≤ VV r * (VV r * ‖f r‖ ^ 2 + …)
    simp [Complex.sq_norm, Complex.normSq_apply]
    --> ⊢ VV r * (2 * ((f r).re * (gs 1 (sc r) * z.re) + (f r).im * (gs 1 (sc r) * z.im))) ≤ VV r * (VV r * ((f r).re * (f r).re + (f r).im * (f r).im) + (z.re * z.re + z.im * z.im) * ww ‖sc r‖)
    linear_combination (z.re^2+z.im^2) * v1 + sq_nonneg (VV r * (f r).re - gs 1 (sc r) * z.re) + sq_nonneg (VV r * (f r).im - gs 1 (sc r) * z.im))
  --> m : ∫ (x : Space), 2 * RCLike.re ((starRingEnd ℂ) (f x) * (↑(gs 1 (sc x)) * G (sc x))) ≤ ∫ (x : Space), ((fun x => VV x * ‖f x‖ ^ 2) + fun x => RCLike.re (G (sc x) * (starRingEnd ℂ) (G (sc x)) * ↑(ww ‖sc x‖))) x
  rw [integral_const_mul, integral_add' i b.1.re, integral_re a.1, integral_re b.1, a.2] at m
  --> m : 2 * RCLike.re (∑ b ∈ range 82, ∑ k ∈ range (blockSize b), (starRingEnd ℂ) (oo f b k) * oo f b k) ≤ (∫ (a : Space), VV a * ‖f a‖ ^ 2) + RCLike.re (∫ (x : Space), … * ↑(ww ‖sc x‖))
  simp only [RCLike.re_to_complex, Complex.re_sum, mul_comm _ (oo ..)] at m
  --> m : 2 * ∑ x ∈ range 82, ∑ i ∈ range (blockSize x), (oo f x i * (starRingEnd ℂ) (oo f x i)).re ≤ (∫ (a : Space), VV a * ‖f a‖ ^ 2) + ….re
  linarith

lemma two_axis (K) {f} (h : Cc f) : ∫ p, qf WS (ez K) (ft f) p ≤ (∫ r, VV r * ‖f r‖^2) / 2 := by
  let Q (m : ℕ → ℕ → ℕ → ℝ) := ∑ b ∈ range 82, ∑ i ∈ range (blockSize b), ∑ j ∈ range (blockSize b), m b i j * (vv f (st b i) * conj (vv f (st b j))).re
  have u : Q below = (∑ b ∈ range 82, ∑ k ∈ range (blockSize b), (oo f b k * conj (oo f b k)).re) / 2 := by
    simp only [Q, oo, map_sum, sum_mul_sum]; simp only [below, sum_div, sum_mul, Complex.re_sum]
    --> ⊢ ∑ x ∈ range 82, ∑ x_1 ∈ range (blockSize x), ∑ x_2 ∈ range (blockSize x), ∑ i ∈ range (blockSize x), frame x i x_1 * frame x i x_2 / 2 * (vv f (st x x_1) * (starRingEnd ℂ) (vv f (st x x_2))).re = ∑ x ∈ range 82, ∑ x_1 ∈ range (blockSize x), ∑ x_2 ∈ range (blockSize x), ∑ i ∈ range (blockSize x), (↑(frame x x_1 x_2) * vv f (st x x_2) * (starRingEnd ℂ) (↑(frame x x_1 i) * vv f (st x i))).re / 2
    refine sum_congr rfl fun b _ => .symm (sum_comm.trans (sum_congr rfl fun i _ => sum_comm.trans (sum_congr rfl fun j _ => sum_congr rfl fun k _ => ?_)))
    --> b : ℕ;  x✝³ : b ∈ range 82;  i : ℕ;  x✝² : i ∈ range (blockSize b);  j : ℕ
    --> x✝¹ : j ∈ range (blockSize b);  k : ℕ;  x✝ : k ∈ range (blockSize b)
    --> ⊢ (↑(frame b k i) * vv f (st b i) * (starRingEnd ℂ) (↑(frame b k j) * vv f (st b j))).re / 2 = frame b k i * frame b k j / 2 * (vv f (st b i) * (starRingEnd ℂ) (vv f (st b j))).re
    simp; /-> ⊢ (frame b k i * (vv f (st b i)).re * (frame b k j * (vv f (st b j)).re) + frame b k i * (vv f (st b i)).im * (frame b k j * (vv f (st b j)).im)) / 2 = frame b k i * frame b k j / 2 * ((vv f (st b i)).re * (vv f (st b j)).re + (vv f (st b i)).im * (vv f (st b j)).im) -/ ring
  have b := bernstein F.2.2.2.2.2.2.2.2.2.2.2.1 (A := fun n => Q (fun b i j => kernelT (mirror b) i j n)) (U := Q below)
    (by simp only [u, Complex.mul_conj, Complex.ofReal_re, ← Complex.sq_norm]; positivity) (sq_nonneg K) fun v hv c hc => by
      --> v : ℕ;  hv : v < nX + 1;  c : ℕ;  hc : c < 21
      --> ⊢ (∑ n ∈ range 21, bern v c n * Q fun b i j => kernelT (mirror b) i j n) ≤ bernExp v c * Q below
      simp only [Q, mul_sum]; rw [sum_comm]; refine sum_le_sum fun b hb => ?_
      --> b : ℕ;  hb : b ∈ range 82
      --> ⊢ ∑ x ∈ range 21, ∑ x_1 ∈ range (blockSize b), ∑ i ∈ range (blockSize b), bern v c x * (kernelT (mirror b) x_1 i x * (vv f (st b x_1) * (starRingEnd ℂ) (vv f (st b i))).re) ≤ ∑ x ∈ range (blockSize b), ∑ i ∈ range (blockSize b), bernExp v c * (below b x i * (vv f (st b x) * (starRingEnd ℂ) (vv f (st b i))).re)
      have := psd_cx ((F.2.2.2.2.2.2.2.2.2.2.2.2.1 v hv (mirror b) (by rw [mem_range] at hb; rw [mirror]; split <;> omega) c hc).resolve_left
        (by rw [mirror]; split <;> omega)) fun i => vv f (st b i)
      --> this : 0 ≤ ∑ i ∈ range (blockSize (mirror b)), ∑ j ∈ range (blockSize (mirror b)), (bernExp v c * below (mirror b) i j - ∑ n ∈ range (powers (mirror b) i j), bern v c n * kernelT (mirror b) i j n) * (vv f (st b i) * (starRingEnd ℂ) (vv f (st b j))).re
      have e (i j) : below (mirror b) i j = below b i j := by
        have : mirror b/2 - 20 + (20 - mirror b/2) = b/2 - 20 + (20 - b/2) ∧ mirror b % 2 = b % 2 := by rw [mirror]; /-> ⊢ (if b < 40 then 80 - b + 2 * (b % 2) else b) / 2 - 20 + (20 - (if b < 40 then 80 - b + 2 * (b % 2) else b) / 2) = b / 2 - 20 + (20 - b / 2) ∧ (if b < 40 then 80 - b + 2 * (b % 2) else b) % 2 = b % 2 -/ split <;> omega
        simp only [below, frame, mirror_size F, this]
      simp only [mirror_size F, e] at this
      --> this : 0 ≤ ∑ x ∈ range (blockSize b), ∑ x_1 ∈ range (blockSize b), (bernExp v c * below b x x_1 - ∑ n ∈ range (powers (mirror b) x x_1), bern v c n * kernelT (mirror b) x x_1 n) * (vv f (st b x) * (starRingEnd ℂ) (vv f (st b x_1))).re
      simp only [sub_mul, sum_sub_distrib, sub_nonneg, sum_mul, mul_assoc] at this
      --> this : ∑ x ∈ range (blockSize b), ∑ x_1 ∈ range (blockSize b), ∑ x_2 ∈ range (powers (mirror b) x x_1), bern v c x_2 * (kernelT (mirror b) x x_1 x_2 * …) ≤ ∑ x ∈ range (blockSize b), ∑ x_1 ∈ range (blockSize b), bernExp v c * (below b x x_1 * (vv f (st b x) * (starRingEnd ℂ) (vv f (st b x_1))).re)
      refine le_of_eq_of_le (sum_comm.trans (sum_congr rfl fun i _ => sum_comm.trans (sum_congr rfl fun j _ => ?_))) this
      --> i : ℕ;  x✝¹ : i ∈ range (blockSize b);  j : ℕ;  x✝ : j ∈ range (blockSize b)
      --> ⊢ ∑ x ∈ range 21, bern v c x * (kernelT (mirror b) i j x * (vv f (st b i) * (starRingEnd ℂ) (vv f (st b j))).re) = ∑ x ∈ range (powers (mirror b) i j), bern v c x * (kernelT (mirror b) i j x * (vv f (st b i) * (starRingEnd ℂ) (vv f (st b j))).re)
      exact (sum_subset (range_mono (by rw [powers]; omega)) fun n _ z => by rw [kernelT, if_neg fun k => z (mem_range.2 k.1), zero_mul, mul_zero]).symm
  --> b : (∑ n ∈ range 21, (K ^ 2) ^ n * Q fun b i j => kernelT (mirror b) i j n) ≤ rexp (2 * K ^ 2) * Q below
  have p (a b : E3) : HI (fun p : Space × Space => (mono a p.1 * gw p.1 * conj (ft f p.1)) * conj (mono b p.2 * gw p.2 * conj (ft f p.2))) (vv f a * conj (vv f b)) := by
    have x := (vv_hi h.lb.int a).2; have y := (vv_hi h.lb.int b).2
    --> x : HI (fun p => mono a p * ↑(gw p) * (starRingEnd ℂ) (ft f p)) (vv f a)
    --> y : HI (fun p => mono b p * ↑(gw p) * (starRingEnd ℂ) (ft f p)) (vv f b)
    have := x.1.mul_prod (Complex.conjCLE.toContinuousLinearMap.integrable_comp y.1)
    --> this : Integrable (fun z => mono a z.1 * ↑(gw z.1) * (starRingEnd ℂ) (ft f z.1) * ↑Complex.conjCLE (mono b z.2 * ↑(gw z.2) * (starRingEnd ℂ) (ft f z.2))) (volume.prod volume)
    exact ⟨this, by rw [← x.2, ← y.2, ← integral_conj, ← integral_prod_mul]; /-> ⊢ ∫ (k : Space × Space), … k = ∫ (z : Space × Space), mono a z.1 * ↑(gw z.1) * (starRingEnd ℂ) (ft f z.1) * (starRingEnd ℂ) (mono b z.2 * ↑(gw z.2) * (starRingEnd ℂ) (ft f z.2)) ∂volume.prod volume -/ rfl⟩
  have a := (HI.sum (range 21) fun n _ => HI.sum (range 82) fun b _ => HI.sum (range (blockSize b)) fun i _ => HI.sum (range (blockSize b)) fun j _ =>
    (p (st b i) (st b j)).mul ((K^2)^n * kernelT (mirror b) i j n : ℝ)).congr (g := fun p =>
      ((WP (ez K + p.1) (ez K - p.1) (ez K + p.2) (ez K - p.2) + WP (ez K - p.1) (ez K + p.1) (ez K - p.2) (ez K + p.2)) / 2 : ℝ) *
        (gw p.1 * (gw p.2 * (conj (ft f p.1) * ft f p.2)))) fun p => by
      --> p : Space × Space  ⊢ (long)
      simp only [WP_blocks F, sum_mul, map_mul, Complex.conj_conj, Complex.conj_ofReal]
      exact sum_congr rfl fun _ _ => sum_congr rfl fun _ _ => sum_congr rfl fun _ _ => sum_congr rfl fun _ _ => by ring
  --> a : HI (fun p => ↑((WP (ez K + p.1) (ez K - p.1) (ez K + p.2) (ez K - p.2) + WP (ez K - p.1) (ez K + p.1) (ez K - p.2) (ez K + p.2)) / 2) * (↑(gw p.1) * (↑(gw p.2) * ((starRingEnd ℂ) (ft f p.1) * ft f p.2)))) (∑ i ∈ range 21, ∑ i_1 ∈ range 82, ∑ i_2 ∈ range (blockSize i_1), ∑ i_3 ∈ range (blockSize i_1), ↑((K ^ 2) ^ i * kernelT (mirror i_1) i_2 i_3 i) * (vv f (st i_1 i_2) * (starRingEnd ℂ) (vv f (st i_1 i_3))))
  have e := re_int a.1
  rw [a.2] at e; simp only [Complex.re_sum, Complex.re_ofReal_mul] at e
  --> e : ∑ x ∈ range 21, ∑ x_1 ∈ range 82, ∑ x_2 ∈ range (blockSize x_1), ∑ x_3 ∈ range (blockSize x_1), (K ^ 2) ^ x * kernelT (mirror x_1) x_2 x_3 x * (vv f (st x_1 x_2) * (starRingEnd ℂ) (vv f (st x_1 x_3))).re = ∫ (x : Space × Space), (WP (ez K + x.1) (ez K - x.1) (ez K + x.2) (ez K - x.2) + WP (ez K - x.1) (ez K + x.1) (ez K - x.2) (ez K + x.2)) / 2 * (gw x.1 * (gw x.2 * ((starRingEnd ℂ) (ft f x.1) * ft f x.2).re))
  grw [u, frame_le F h] at b
  --> b : … ≤ rexp (2 * K ^ 2) * ((∫ (r : Space), VV r * ‖f r‖ ^ 2) / 2)
  simp only [Q, mul_sum, ← mul_assoc] at b
  --> b : ∑ x ∈ range 21, ∑ x_1 ∈ range 82, ∑ x_2 ∈ range (blockSize x_1), ∑ x_3 ∈ range (blockSize x_1), (K ^ 2) ^ x * kernelT (mirror x_1) x_2 x_3 x * (vv f (st x_1 x_2) * (starRingEnd ℂ) (vv f (st x_1 x_3))).re ≤ …
  refine le_of_mul_le_mul_left (le_of_eq_of_le ?_ (e.ge.trans b)) (exp_pos _)
  --> ⊢ rexp (2 * K ^ 2) * … = ∫ (x : Space × Space), (WP (ez K + x.1) (ez K - x.1) (ez K + x.2) (ez K - x.2) + WP (ez K - x.1) (ez K + x.1) (ez K - x.2) (ez K + x.2)) / 2 * (gw x.1 * (gw x.2 * ((starRingEnd ℂ) (ft f x.1) * ft f x.2).re))
  rw [← integral_const_mul]; congr 1; ext p
  --> p : Space × Space
  --> ⊢ rexp (2 * K ^ 2) * qf WS (ez K) (ft f) p = (WP (ez K + p.1) (ez K - p.1) (ez K + p.2) (ez K - p.2) + WP (ez K - p.1) (ez K + p.1) (ez K - p.2) (ez K + p.2)) / 2 * (gw p.1 * (gw p.2 * ((starRingEnd ℂ) (ft f p.1) * ft f p.2).re))
  have g (p : Space) : gw p = exp (K^2) * (gh (ez K + p) * gh (ez K - p)) := by
    simp only [gh_sq, gh, mul_mul_mul_comm _ (exp _), mul_left_comm (exp (K^2)), ← exp_add, norm_add_sq_real, norm_sub_sq_real]
    --> ⊢ (√(√π ^ 3))⁻¹ * (√(√π ^ 3))⁻¹ * rexp (-(1 / 2) * ‖p‖ ^ 2 + -(1 / 2) * ‖p‖ ^ 2) = (√(√π ^ 3))⁻¹ * (√(√π ^ 3))⁻¹ * rexp (K ^ 2 + (-(1 / 2) * (‖ez K‖ ^ 2 + 2 * ⟪ez K, p⟫ + ‖p‖ ^ 2) + -(1 / 2) * (‖ez K‖ ^ 2 - 2 * ⟪ez K, p⟫ + ‖p‖ ^ 2)))
    congr 2; simp [ez]; /-> ⊢ -(2⁻¹ * ‖p‖ ^ 2) + -(2⁻¹ * ‖p‖ ^ 2) = K ^ 2 + (-(2⁻¹ * (K ^ 2 + 2 * ⟪EuclideanSpace.single 2 K, p⟫ + ‖p‖ ^ 2)) + -(2⁻¹ * (K ^ 2 - 2 * ⟪EuclideanSpace.single 2 K, p⟫ + ‖p‖ ^ 2))) -/ ring
  rw [qf, WS, g, g, two_mul, exp_add]; ring

lemma two_body : TwoB WS (VV · / 2) := fun K f h => by
  --> ⊢ ∫ (p : Space × Space), qf WS K (ft f) p ≤ ∫ (r : Space), (fun x => VV x / 2) r * ‖f r‖ ^ 2
  obtain ⟨R, e⟩ := exists_iso (x := ez ‖K‖) (y := K) (by simp [ez])
  --> R : Space ≃ₗᵢ[ℝ] Space;  e : R (ez ‖K‖) = K
  generalize ‖K‖ = k at e; subst e
  --> k : ℝ
  --> ⊢ ∫ (p : Space × Space), qf WS (R (ez k)) (ft f) p ≤ ∫ (r : Space), (fun x => VV x / 2) r * ‖f r‖ ^ 2
  convert two_axis F k (h.comp R R.symm) using 1
  --> ⊢ ∫ (p : Space × Space), qf WS (R (ez k)) (ft f) p = ∫ (p : Space × Space), qf WS (ez k) (ft fun x => f (R x)) p
  · have e (p) : ft f (R p) = ft (fun x => f (R x)) p := int_inv R (by simp)
    rw [Measure.volume_eq_prod, ← (R.measurePreserving.prod R.measurePreserving).integral_comp (R.toHomeomorph.prodCongr R.toHomeomorph).measurableEmbedding]
    --> ⊢ ∫ (x : Space × Space), qf WS (R (ez k)) (ft f) (Prod.map (⇑R) (⇑R) x) ∂volume.prod volume = ∫ (p : Space × Space), … ∂volume.prod volume
    simp only [qf, Prod.map, ← R.map_add, ← R.map_sub, WS, WP_inv, gh, R.norm_map, e]
  --> ⊢ ∫ (r : Space), (fun x => VV x / 2) r * ‖f r‖ ^ 2 = (∫ (r : Space), VV r * ‖f (R r)‖ ^ 2) / 2
  · rw [← integral_div]; /-> ⊢ ∫ (r : Space), (fun x => VV x / 2) r * ‖f r‖ ^ 2 = ∫ (a : Space), VV a * ‖f (R a)‖ ^ 2 / 2 -/ exact int_inv R fun x => by simp only [VV_inv]; /-> x : Space  ⊢ VV x / 2 * ‖f (R x)‖ ^ 2 = VV x * ‖f (R x)‖ ^ 2 / 2 -/ ring
end Low
end

-- One
noncomputable section
open MeasureTheory Finset Real Numerics
open scoped ComplexConjugate RealInnerProductSpace
set_option maxHeartbeats 1000000
set_option maxRecDepth 10000
namespace Low
def DD (y r : ℕ) (k : Space) : ℝ := ∫ x, (∫ z, tp y r z k x * tp 2 r z k x * gw z) * gw x
def LL (y r : ℕ) (k : Space) : ℝ := ∫ x, tp y r x k k * rad (lamC r) 21 x * gw x
def GG (r : ℕ) (k : Space) : ℝ := ∫ x, tf r x k 0 * tf r x k 0 * gw x
def hA (k : Space) : ℝ := ∑ r ∈ range 5, (2 * DD 2 r k - DD 1 r k + 2 * (2 * LL 2 r k - LL 1 r k)) + ∑ r ∈ range 4, (GG (5+r) k + 2 * conC r * tf (5+r) k k 0)
def hB (k : Space) : ℝ := ∑ r ∈ range 5, (rad (linC r) 11 k * rad (linC r) 11 k + 2 * (rad (linC r) 11 k * rad (lamC r) 21 k))

lemma lam_eq (r x) : rad (lamC r) 21 x = ∑ i ∈ range 21, ∑ j ∈ range 41, lamCoef r i i j * mono (i, i, j) x := by
  obtain ⟨s, a, e⟩ := rad_exp (lamC r) 21 x
  --> s : Finset E3;  a : ∀ (e : E3), rc (lamC r) 21 e ≠ 0 → e ∈ s
  --> e : ∑ e ∈ s, ↑(rc (lamC r) 21 e) * (fun x_1 => mono x_1 x) e = ↑(rad (lamC r) 21 x)
  rw [← e, sum_param (range 21 ×ˢ range 41) (fun i => (i.1, i.1, i.2)) (fun e => (e.1, e.2.2)) (by simp) fun e z => ?_, sum_product]; /-> ⊢ ∑ x_1 ∈ range 21, ∑ y ∈ range 41, ↑(rc (lamC r) 21 ((x_1, y).1, (x_1, y).1, (x_1, y).2)) * (fun x_2 => mono x_2 x) ((x_1, y).1, (x_1, y).1, (x_1, y).2) = … -/ rfl
  --> e : ℕ × ℕ × ℕ;  z : ↑(rc (lamC r) 21 e) * (fun x_1 => mono x_1 x) e ≠ 0
  --> ⊢ e ∈ s ∧ (e.1, e.2.2) ∈ range 21 ×ˢ range 41 ∧ ((e.1, e.2.2).1, (e.1, e.2.2).1, (e.1, e.2.2).2) = e
  have z := Complex.ofReal_ne_zero.1 (left_ne_zero_of_mul z)
  --> z : rc (lamC r) 21 e ≠ 0
  exact ⟨a e z, by have := rc_supp z; /-> this : e.1 = e.2.1 ∧ e.2.2 % 2 = 0 ∧ e.1 + e.2.2 / 2 < 21  ⊢ (e.1, e.2.2) ∈ range 21 ×ˢ range 41 ∧ ((e.1, e.2.2).1, (e.1, e.2.2).1, (e.1, e.2.2).2) = e -/ idx⟩
lemma lam_hi (r) (c : E3) : HI (fun x => mono c x * (rad (lamC r) 21 x * gw x)) (lamMoment r c.1 c.2.1 c.2.2) := by
  simp only [lam_eq, lamMoment, Complex.ofReal_sum, sum_mul, mul_sum, Complex.ofReal_mul]
  --> ⊢ HI (fun x => ∑ x_1 ∈ range 21, ∑ i ∈ range 41, mono c x * (↑(lamCoef r x_1 x_1 i) * mono (x_1, x_1, i) x * ↑(gw x))) (∑ x ∈ range 21, ∑ x_1 ∈ range 41, ↑(lamCoef r x x x_1) * ↑(gauss (x + c.1) (x + c.2.1) (x_1 + c.2.2)))
  exact .sum _ fun i _ => .sum _ fun j _ => ((mono_hi ((i, i, j) + c)).mul _).congr fun x => by rw [mono_add]; /-> i : ℕ;  x✝¹ : i ∈ range 21;  j : ℕ;  x✝ : j ∈ range 41;  x : Space  ⊢ ↑(lamCoef r i i j) * (mono (i, i, j) x * mono c x * ↑(gw x)) = mono c x * (↑(lamCoef r i i j) * mono (i, i, j) x * ↑(gw x)) -/ ring

lemma valid : Valid WS (fun k => gw k * (hA k + hB k)) vacuum := by
  have im (c : ℝ) {f g : Space → ℝ} (h : ∀ x, f x = c * g x) : ∫ x, f x = c * ∫ x, g x := by simp only [h, integral_const_mul]
  have T (r) : Valid (fun p q u v => ((∫ x, tp 0 r x q p * tp 0 r x v u * gw x) - (∫ x, tp 1 r x v p * tp 1 r x q u * gw x) +
      2 * ((∫ x, tp 2 r x u p * tp 2 r x q v * gw x) - ∫ x, tp 1 r x u p * tp 2 r x q v * gw x) + 2 * (tf r v q p * rad (linC r) 11 u)) * (gh p * gh q * (gh u * gh v)))
      (fun k => gw k * ((2 * DD 2 r k - DD 1 r k + 2 * (2 * LL 2 r k - LL 1 r k)) + (rad (linC r) 11 k * rad (linC r) 11 k + 2 * (rad (linC r) 11 k * rad (lamC r) 21 k))))
      (2 * ∑ a ∈ range 21, ∑ c ∈ range 41, lamCoef r a a c * lamMoment r a a c) := by
    obtain ⟨ι, _, a, h, e⟩ := tf_sep r
    --> ι : Type;  w✝ : Fintype ι;  a : ι → ℕ → Space → ℝ
    --> h : ∀ (i : ι) (v : ℕ), Function.HasTemperateGrowth (a i v)
    --> e : ∀ (p q s : Space), tf r p q s = ∑ i, a i 0 p * a i 1 q * a i 2 s
    choose u hu using fun i v => temp_orb (h i v)
    --> u : ι → ℕ → Orb;  hu : ∀ (i : ι) (v : ℕ) (x : Space), (u i v) x = a i v x * gh x
    obtain ⟨l, hl⟩ := temp_orb (rad_temp (linC r) 11)
    --> l : Orb;  hl : ∀ (x : Space), l x = rad (linC r) 11 x * gh x
    obtain ⟨m, hm⟩ := temp_orb (rad_temp (lamC r) 21)
    --> m : Orb;  hm : ∀ (x : Space), m x = rad (lamC r) 21 x * gh x
    refine (Valid.T (u · 0) (u · 1) (u · 2) (t := fun p q s => tf r p q s * (gh p * gh q * gh s))
      (fun p q s => by simp only [e, hu, sum_mul]; congr! 1; ring) l m).congr (fun p q u v => ?_) (fun k => ?_) (congrArg _ ?_)
    --> hu : ∀ (i : ι) (v : ℕ) (x : Space), (u✝ i v) x = a i v x * gh x;  p q u v : Space
    --> ⊢ ((∫ (x : Space), tf r x q p * (gh x * gh q * gh p) * (tf r x v u * (gh x * gh v * gh u))) - ∫ (x : Space), tf r v x p * (gh v * gh x * gh p) * (tf r q x u * (gh q * gh x * gh u))) + 2 * ((∫ (x : Space), tf r u p x * (gh u * gh p * gh x) * (tf r q v x * (gh q * gh v * gh x))) - ∫ (x : Space), tf r u x p * (gh u * gh x * gh p) * (tf r q v x * (gh q * gh v * gh x))) + 2 * (tf r v q p * (gh v * gh q * gh p) * l u) = …
    · rw [show ∀ a b c d e g : ℝ, (a - b + 2*(c-d) + 2*e) * g = g*a - g*b + 2*(g*c - g*d) + 2*(g*e) by intros; /-> a✝ b✝ c✝ d✝ e✝ g✝ : ℝ  ⊢ (a✝ - b✝ + 2 * (c✝ - d✝) + 2 * e✝) * g✝ = g✝ * a✝ - g✝ * b✝ + 2 * (g✝ * c✝ - g✝ * d✝) + 2 * (g✝ * e✝) -/ ring]
      --> ⊢ … = ((gh p * gh q * (gh u * gh v) * ∫ (x : Space), tp 0 r x q p * tp 0 r x v u * gw x) - gh p * gh q * (gh u * gh v) * …) + 2 * ((gh p * gh q * (gh u * gh v) * ∫ (x : Space), tp 2 r x u p * tp 2 r x q v * gw x) - gh p * gh q * (gh u * gh v) * …) + 2 * (gh p * gh q * (gh u * gh v) * (tf r v q p * rad (linC r) 11 u))
      refine congrArg₂ _ (congrArg₂ _ (congrArg₂ _ (im _ fun x => ?_) (im _ fun x => ?_)) (congrArg _ (congrArg₂ _ (im _ fun x => ?_) (im _ fun x => ?_)))) ?_ <;>
        simp only [tp, gh_sq, hl, Nat.reduceEqDiff, if_true, if_false, one_ne_zero] <;> ring
    --> k : Space
    --> ⊢ ((2 * ∫ (x : Space) (y : Space), tf r k x y * (gh k * gh x * gh y) * (tf r k x y * (gh k * gh x * gh y))) - ∫ (x : Space) (y : Space), tf r k x y * (gh k * gh x * gh y) * (tf r k y x * (gh k * gh y * gh x))) + l k * l k + 2 * (l k * m k + ((2 * ∫ (x : Space), tf r k k x * (gh k * gh k * gh x) * m x) - ∫ (x : Space), tf r k x k * (gh k * gh x * gh k) * m x)) = …
    · rw [show ∀ a b c d e f g : ℝ, g * (2*a - b + 2*(2*c-d) + (e + 2*f)) = 2*(g*a) - g*b + g*e + 2*(g*f + (2*(g*c) - g*d)) by intros; /-> a✝ b✝ c✝ d✝ e✝ f✝ g✝ : ℝ  ⊢ g✝ * (2 * a✝ - b✝ + 2 * (2 * c✝ - d✝) + (e✝ + 2 * f✝)) = 2 * (g✝ * a✝) - g✝ * b✝ + g✝ * e✝ + 2 * (g✝ * f✝ + (2 * (g✝ * c✝) - g✝ * d✝)) -/ ring]
      --> ⊢ … = 2 * (gw k * DD 2 r k) - gw k * DD 1 r k + gw k * (rad (linC r) 11 k * rad (linC r) 11 k) + 2 * (gw k * … + (2 * (gw k * LL 2 r k) - gw k * LL 1 r k))
      refine congrArg₂ _ (congrArg₂ _ (congrArg₂ _ (congrArg _ (im _ fun x => ?_)) (im _ fun x => ?_)) ?_)
        (congrArg _ (congrArg₂ _ ?_ (congrArg₂ _ (congrArg _ (im _ fun x => ?_)) (im _ fun x => ?_))))
      --> x : Space  ⊢ ∫ (y : Space), … = gw k * ((∫ (z : Space), tp 2 r z k x * tp 2 r z k x * gw z) * gw x)
      all_goals try (rw [← integral_mul_const, ← integral_const_mul]; congr 1; ext y)
      --> y : Space  ⊢ … = gw k * (tp 2 r y k x * tp 2 r y k x * gw y * gw x)
      all_goals simp only [tp, gh_sq, hl, hm, Nat.reduceEqDiff, if_true, if_false, one_ne_zero]; ring
    --> ⊢ ∫ (x : Space), m x * m x = ∑ a ∈ range 21, ∑ c ∈ range 41, lamCoef r a a c * lamMoment r a a c
    · apply Complex.ofReal_injective; push_cast
      --> ⊢ ↑(∫ (x : Space), m x * m x) = ∑ x ∈ range 21, ∑ x_1 ∈ range 41, ↑(lamCoef r x x x_1) * ↑(lamMoment r x x x_1)
      refine HI.real (.sum _ fun a _ => .sum _ fun c _ => (lam_hi r (a, a, c)).mul _) fun x => ?_
      --> x : Space
      --> ⊢ ↑(m x * m x) = ∑ i ∈ range 21, ∑ i_1 ∈ range 41, ↑(lamCoef r i i i_1) * (mono (i, i, i_1) x * (↑(rad (lamC r) 21 x) * ↑(gw x)))
      simp only [← mul_assoc, ← sum_mul, ← lam_eq, hm, gh_sq]; push_cast; /-> ⊢ ↑(rad (lamC r) 21 x) * ↑(gh x) * ↑(rad (lamC r) 21 x) * ↑(gh x) = ↑(rad (lamC r) 21 x) * ↑(rad (lamC r) 21 x) * (↑(gh x) * ↑(gh x)) -/ ring
  have G (r) : Valid (fun p q u v => tf (5+r) u p 0 * tf (5+r) q v 0 * (gh p * gh q * (gh u * gh v))) (fun k => gw k * (GG (5+r) k + 2 * conC r * tf (5+r) k k 0)) (conC r^2) := by
    obtain ⟨ι, _, a, h, e⟩ := tf_sep (5+r)
    --> ι : Type;  w✝ : Fintype ι;  a : ι → ℕ → Space → ℝ
    --> h : ∀ (i : ι) (v : ℕ), Function.HasTemperateGrowth (a i v)
    --> e : ∀ (p q s : Space), tf (5 + r) p q s = ∑ i, a i 0 p * a i 1 q * a i 2 s
    choose u hu using fun i v => temp_orb (h i v)
    --> u : ι → ℕ → Orb;  hu : ∀ (i : ι) (v : ℕ) (x : Space), (u i v) x = a i v x * gh x
    refine (Valid.G (u · 0) (fun i => a i 2 0 • u i 1) (t := fun p q => tf (5+r) p q 0 * (gh p * gh q))
      (fun p q => by simp only [e, hu, sum_mul, SchwartzMap.smul_apply, smul_eq_mul]; congr! 1; ring) _).congr (fun p q u v => by ring) (fun k => ?_) rfl
    --> k : Space
    --> ⊢ (∫ (x : Space), tf (5 + r) x k 0 * (gh x * gh k) * (tf (5 + r) x k 0 * (gh x * gh k))) + 2 * conC r * (tf (5 + r) k k 0 * (gh k * gh k)) = …
    rw [mul_add]; /-> ⊢ … = gw k * GG (5 + r) k + gw k * (2 * conC r * tf (5 + r) k k 0) -/ refine congrArg₂ _ (im _ fun x => ?_) ?_ <;> simp only [gh_sq] <;> ring
  have v : Valid (fun p q u v => WP p q u v * (gh p * gh q * (gh u * gh v))) (fun k => gw k * (hA k + hB k)) vacuum :=
    ((Valid.sum 5 T).add (.sum 4 G)).congr (fun p q u v => by simp only [← sum_mul]; simp only [WP, CT, sum_add_distrib, sum_sub_distrib, ← mul_sum]; /-> p q u v : Space  ⊢ (long) -/ ring)
      (fun k => by rw [← mul_sum, ← mul_sum, sum_add_distrib, hA, hB]; ring) rfl
  exact ((v.add v.swap).mul (t := 1/2) (by simp)).congr (fun _ _ _ _ => rfl) (fun _ => by ring) (by ring)

lemma hA_inv (R : Space ≃ₗᵢ[ℝ] Space) (k) : hA (R k) = hA k := by
  have g (x) : gw (R x) = gw x := by simp [gw]
  have a (y r) : DD y r (R k) = DD y r k := int_inv R fun x => congrArg₂ _ (int_inv R fun z => by simp only [tp_inv, g]) (g x)
  have b (y r) : LL y r (R k) = LL y r k := int_inv R fun x => by simp only [tp_inv, g, rad, R.norm_map]
  have c (r) : GG r (R k) = GG r k := int_inv R fun x => by simp only [tf_inv0, g]
  simp only [hA, a, b, c, tf_inv0]

def PK (K : ℝ) : (ℕ × ℕ → ℝ) →ₗ[ℝ] ℝ := ∑ e ∈ range 21 ×ˢ range 21, K^(e.1+e.2) • LinearMap.proj e
lemma PK_at (K c) : PK K c = ∑ e ∈ range 21 ×ˢ range 21, K^(e.1+e.2) * c e := by simp [PK]
lemma axis (K) (c : E3 × E3 → ℝ) : ∑ e ∈ bx ×ˢ bx, c e * m2 (ez K) (ez K) e = PK K fun e => c ((0, 0, e.1), 0, 0, e.2) := by
  rw [PK_at, Complex.ofReal_sum]; symm
  --> ⊢ ∑ i ∈ range 21 ×ˢ range 21, ↑(K ^ (i.1 + i.2) * c ((0, 0, i.1), 0, 0, i.2)) = …
  refine sum_bij_ne_zero (fun e _ _ => ((0, 0, e.1), 0, 0, e.2)) (fun e h _ => by idx) (by simp +contextual [Prod.ext_iff]) ?_ (by intros; simp [m2, mono, ez]; /-> a✝ : ℕ × ℕ;  h₁✝ : a✝ ∈ range 21 ×ˢ range 21;  h₂✝ : ↑(K ^ (a✝.1 + a✝.2) * c ((0, 0, a✝.1), 0, 0, a✝.2)) ≠ 0  ⊢ ↑K ^ (a✝.1 + a✝.2) * ↑(c ((0, 0, a✝.1), 0, 0, a✝.2)) = ↑(c ((0, 0, a✝.1), 0, 0, a✝.2)) * (↑K ^ a✝.1 * ↑K ^ a✝.2) -/ ring)
  --> ⊢ ∀ b ∈ bx ×ˢ bx, ↑(c b) * m2 (ez K) (ez K) b ≠ 0 → ∃ a, ∃ (_ : a ∈ range 21 ×ˢ range 21) (_ : ↑(K ^ (a.1 + a.2) * c ((0, 0, a.1), 0, 0, a.2)) ≠ 0), ((0, 0, a.1), 0, 0, a.2) = b
  rintro ⟨⟨a, b, y⟩, d, e, z⟩ h k
  --> a b y d e z : ℕ;  h : ((a, b, y), d, e, z) ∈ bx ×ˢ bx
  --> k : ↑(c ((a, b, y), d, e, z)) * m2 (ez K) (ez K) ((a, b, y), d, e, z) ≠ 0
  --> ⊢ ∃ a_1, ∃ (_ : a_1 ∈ range 21 ×ˢ range 21) (_ : ↑(K ^ (a_1.1 + a_1.2) * c ((0, 0, a_1.1), 0, 0, a_1.2)) ≠ 0), ((0, 0, a_1.1), 0, 0, a_1.2) = ((a, b, y), d, e, z)
  obtain ⟨rfl, rfl, rfl, rfl⟩ : a = 0 ∧ b = 0 ∧ d = 0 ∧ e = 0 := by simp [m2, mono, ez, cp, cm] at k; /-> k : ¬c ((a, b, y), d, e, z) = 0 ∧ ((a = 0 ∧ b = 0) ∧ (K = 0 → y = 0)) ∧ (d = 0 ∧ e = 0) ∧ (K = 0 → z = 0) -/ tauto
  --> ⊢ ∃ a, ∃ (_ : a ∈ range 21 ×ˢ range 21) (_ : ↑(K ^ (a.1 + a.2) * c ((0, 0, a.1), 0, 0, a.2)) ≠ 0), ((0, 0, a.1), 0, 0, a.2) = ((0, 0, y), 0, 0, z)
  exact ⟨(y, z), by idx, by convert k using 1; simp [m2, mono, ez]; ring, rfl⟩
lemma av4 {K} {c : E12 → ℝ} {v : Space → ℝ} (h : ∀ x, Exp c (m4 (ez K) x (ez K) x) (v x)) (s : ∀ e, c e ≠ 0 → e ∈ (bx ×ˢ bx) ×ˢ bx ×ˢ bx) :
    ∫ x, v x * gw x = PK K fun e => ∑ B ∈ bx ×ˢ bx, gm (B.1+B.2) * c (((0, 0, e.1), B.1), (0, 0, e.2), B.2) := by
  have ax := axis K fun A => ∑ B ∈ bx ×ˢ bx, gm (B.1+B.2) * c ((A.1, B.1), A.2, B.2)
  --> ax : ∑ e ∈ bx ×ˢ bx, ↑(∑ B ∈ bx ×ˢ bx, gm (B.1 + B.2) * c ((e.1, B.1), e.2, B.2)) * m2 (ez K) (ez K) e = ↑((PK K) fun e => ∑ B ∈ bx ×ˢ bx, gm (B.1 + B.2) * c ((((0, 0, e.1), 0, 0, e.2).1, B.1), ((0, 0, e.1), 0, 0, e.2).2, B.2))
  dsimp only at ax; rw [← Complex.ofReal_inj, ← ax]
  --> ax : … = ↑((PK K) fun e => ∑ B ∈ bx ×ˢ bx, gm (B.1 + B.2) * c (((0, 0, e.1), B.1), (0, 0, e.2), B.2))
  --> ⊢ ↑(∫ (x : Space), v x * gw x) = ∑ e ∈ bx ×ˢ bx, ↑(∑ B ∈ bx ×ˢ bx, gm (B.1 + B.2) * c ((e.1, B.1), e.2, B.2)) * m2 (ez K) (ez K) e
  refine (HI.real (.sum (bx ×ˢ bx) fun A _ => .sum (bx ×ˢ bx) fun B _ => (mono_hi (B.1+B.2)).mul (c ((A.1, B.1), A.2, B.2) * m2 (ez K) (ez K) A)) fun x => ?_).trans ?_
  --> x : Space
  --> ⊢ ↑(v x * gw x) = ∑ i ∈ bx ×ˢ bx, ∑ i_1 ∈ bx ×ˢ bx, ↑(c ((i.1, i_1.1), i.2, i_1.2)) * m2 (ez K) (ez K) i * (mono (i_1.1 + i_1.2) x * ↑(gw x))
  · simp only [Complex.ofReal_mul, (h x).eq _ s, sum_product, sum_mul, m4, m2, mono_add]
    --> ⊢ ∑ x_1 ∈ bx, ∑ x_2 ∈ bx, ∑ x_3 ∈ bx, ∑ i ∈ bx, ↑(c ((x_1, x_2), x_3, i)) * (mono x_1 (ez K) * mono x_2 x * (mono x_3 (ez K) * mono i x)) * ↑(gw x) = ∑ x_1 ∈ bx, ∑ x_2 ∈ bx, ∑ x_3 ∈ bx, ∑ x_4 ∈ bx, ↑(c ((x_1, x_3), x_2, x_4)) * (mono x_1 (ez K) * mono x_2 (ez K)) * (mono x_3 x * mono x_4 x * ↑(gw x))
    exact sum_congr rfl fun _ _ => sum_comm.trans (by congr! 3; /-> x✝⁴ : E3;  x✝³ : x✝⁴ ∈ bx;  x✝² : E3;  a✝² : x✝² ∈ bx;  x✝¹ : E3;  a✝¹ : x✝¹ ∈ bx;  x✝ : E3;  a✝ : x✝ ∈ bx  ⊢ ↑(c ((x✝⁴, x✝¹), x✝², x✝)) * (mono x✝⁴ (ez K) * mono x✝¹ x * (mono x✝² (ez K) * mono x✝ x)) * ↑(gw x) = ↑(c ((x✝⁴, x✝¹), x✝², x✝)) * (mono x✝⁴ (ez K) * mono x✝² (ez K)) * (mono x✝¹ x * mono x✝ x * ↑(gw x)) -/ ring)
  --> ⊢ ∑ i ∈ bx ×ˢ bx, ∑ i_1 ∈ bx ×ˢ bx, ↑(c ((i.1, i_1.1), i.2, i_1.2)) * m2 (ez K) (ez K) i * ↑(gm (i_1.1 + i_1.2)) = …
  · push_cast; simp only [sum_mul]; congr! 2; /-> x✝¹ : E3 × E3;  a✝¹ : x✝¹ ∈ bx ×ˢ bx;  x✝ : E3 × E3;  a✝ : x✝ ∈ bx ×ˢ bx  ⊢ ↑(c ((x✝¹.1, x✝.1), x✝¹.2, x✝.2)) * m2 (ez K) (ez K) x✝¹ * ↑(gm (x✝.1 + x✝.2)) = ↑(gm (x✝.1 + x✝.2)) * ↑(c ((x✝¹.1, x✝.1), x✝¹.2, x✝.2)) * m2 (ez K) (ez K) x✝¹ -/ ring

variable (F : FactsL)
include F
lemma hA_axis (K) : hA (ez K) = PK K fun e => oneT e.1 e.2 := by
  have a (y r) : DD y r (ez K) = _ := av4 (fun x => CT_one F y 2 r _ x _ x) fun e h => by
    --> y r : ℕ;  e : E12
    --> h : ∑ e_1 ∈ bx, wick e_1.1 e_1.2.1 e_1.2.2 * hc y r e_1 e.1.1 e.1.2 * hc 2 r (bar e_1) e.2.1 e.2.2 ≠ 0
    --> ⊢ e ∈ (bx ×ˢ bx) ×ˢ bx ×ˢ bx
    obtain ⟨c, -, z⟩ := exists_ne_zero_of_sum_ne_zero h
    --> c : E3;  z : wick c.1 c.2.1 c.2.2 * hc y r c e.1.1 e.1.2 * hc 2 r (bar c) e.2.1 e.2.2 ≠ 0
    have := hc_supp (right_ne_zero_of_mul (left_ne_zero_of_mul z)); have := hc_supp (right_ne_zero_of_mul z); clear h z; /-> this✝ : sp (c + e.1.1 + e.1.2);  this : sp (bar c + e.2.1 + e.2.2) -/ idx
  --> a : ∀ (y r : ℕ), DD y r (ez K) = (PK K) fun e => ∑ B ∈ bx ×ˢ bx, gm (B.1 + B.2) * ∑ e_1 ∈ bx, wick e_1.1 e_1.2.1 e_1.2.2 * hc y r e_1 (((0, 0, e.1), B.1), (0, 0, e.2), B.2).1.1 (((0, 0, e.1), B.1), (0, 0, e.2), B.2).1.2 * hc 2 r (bar e_1) (((0, 0, e.1), B.1), (0, 0, e.2), B.2).2.1 (((0, 0, e.1), B.1), (0, 0, e.2), B.2).2.2
  have b (r) : GG r (ez K) = _ := av4 (K := K) (fun x => Complex.ofReal_mul .. ▸ ((G_exp r x (ez K)).mul (G_exp r x (ez K))).perm (fun e => (e.1.swap, e.2.swap)) (fun e => (e.1.swap, e.2.swap))
    fun e => by simp only [m4, m2, Prod.swap]; ring) fun e z => by
      --> r : ℕ;  e : E12
      --> z : cf 2 r 0 (e.1.swap, e.2.swap).1.1 (e.1.swap, e.2.swap).1.2 * cf 2 r 0 (e.1.swap, e.2.swap).2.1 (e.1.swap, e.2.swap).2.2 ≠ 0
      --> ⊢ e ∈ (bx ×ˢ bx) ×ˢ bx ×ˢ bx
      have x := cf_supp (left_ne_zero_of_mul z); have y := cf_supp (right_ne_zero_of_mul z); simp only [Prod.swap] at x y; clear * - x y; /-> x : sp (0 + e.1.2 + e.1.1);  y : sp (0 + e.2.2 + e.2.1) -/ idx
  have c (y r) : LL y r (ez K) = ∑ c ∈ bx, lamMoment r c.1 c.2.1 c.2.2 * PK K fun e => cf y r c (0, 0, e.1) (0, 0, e.2) := by
    apply Complex.ofReal_injective; simp only [mul_comm (lamMoment ..)]; push_cast
    --> ⊢ ↑(LL y r (ez K)) = ∑ x ∈ bx, ↑((PK K) fun e => cf y r x (0, 0, e.1) (0, 0, e.2)) * ↑(lamMoment r x.1 x.2.1 x.2.2)
    exact HI.real (.sum _ fun c _ => (lam_hi r c).mul _) fun x => by simp only [Complex.ofReal_mul, tp_eq, TT, axis, sum_mul, mul_assoc]
  have d (r) : tf r (ez K) (ez K) 0 = _ := Complex.ofReal_injective (((G_exp r _ _).eq (bx ×ˢ bx) fun e h => by have := cf_supp h; clear * - this; idx).trans (axis K _))
  --> d : ∀ (r : ℕ), tf r (ez K) (ez K) 0 = (PK K) fun e => cf 2 r 0 ((0, 0, e.1), 0, 0, e.2).1 ((0, 0, e.1), 0, 0, e.2).2
  have s (t : ℝ) (c) : t * PK K c = PK K (t • c) := by simp
  simp only [hA, a, b, c, d, s, ← map_sum, ← map_sub, ← map_add]
  clear * -
  refine congrArg _ (funext fun ⟨y, z⟩ => ?_)
  --> x✝ : ℕ × ℕ;  y z : ℕ  ⊢ (long)
  have e (t) (h : t ≠ 3) : ∑ r ∈ range 5, ∑ B ∈ bx ×ˢ bx, gm (B.1+B.2) * ∑ e ∈ bx, wick e.1 e.2.1 e.2.2 * hc t r e (0, 0, y) B.1 * hc 2 r (bar e) (0, 0, z) B.2 =
      ∑ B ∈ bx ×ˢ bx, gm (B.1+B.2) * cn t 2 (((0, 0, y), B.1), (0, 0, z), B.2) := by
    rw [sum_comm]; /-> ⊢ ∑ y_1 ∈ bx ×ˢ bx, ∑ x ∈ range 5, gm (y_1.1 + y_1.2) * ∑ e ∈ bx, wick e.1 e.2.1 e.2.2 * hc t x e (0, 0, y) y_1.1 * hc 2 x (bar e) (0, 0, z) y_1.2 = … -/ exact sum_congr rfl fun B _ => by rw [← mul_sum, sum_comm]; /-> B : E3 × E3;  x✝ : B ∈ bx ×ˢ bx  ⊢ gm (B.1 + B.2) * ∑ y_1 ∈ bx, ∑ x ∈ range 5, wick y_1.1 y_1.2.1 y_1.2.2 * hc t x y_1 (0, 0, y) B.1 * hc 2 x (bar y_1) (0, 0, z) B.2 = … -/ rfl
  have k : oneT y z = ∑ B ∈ bx ×ˢ bx, (2 * (gm (B.1+B.2) * cn 2 2 (((0, 0, y), B.1), (0, 0, z), B.2)) - gm (B.1+B.2) * cn 1 2 (((0, 0, y), B.1), (0, 0, z), B.2) +
      ∑ r ∈ range 4, gm (B.1+B.2) * (cf 2 (5+r) 0 B.1 (0, 0, y) * cf 2 (5+r) 0 B.2 (0, 0, z))) +
      2 * ∑ r ∈ range 5, ∑ c ∈ bx, (2 * (lamMoment r c.1 c.2.1 c.2.2 * cf 2 r c (0, 0, y) (0, 0, z)) - lamMoment r c.1 c.2.1 c.2.2 * cf 1 r c (0, 0, y) (0, 0, z)) +
      2 * ∑ r ∈ range 4, conC r * cf 2 (5+r) 0 (0, 0, y) (0, 0, z) := by
    clear e; rw [oneT]
    refine congrArg (· + _) (congrArg₂ _ ?_ (congrArg _ (sum_congr rfl fun r _ => ?_))) <;> simp only [bx_def, sum_product] <;>
      refine sum_congr rfl fun a _ => sum_congr rfl fun b _ => sum_congr rfl fun c _ => ?_
    swap; simp only [cf]; /-> r : ℕ;  x✝³ : r ∈ range 5;  a : ℕ;  x✝² : a ∈ range 11;  b : ℕ;  x✝¹ : b ∈ range 11;  c : ℕ;  x✝ : c ∈ range 21  ⊢ (2 * coef 2 r a b c 0 0 y 0 0 z - coef 1 r a b c 0 0 y 0 0 z) * lamMoment r a b c = 2 * (lamMoment r a b c * coef 2 r a b c 0 0 y 0 0 z) - lamMoment r a b c * coef 1 r a b c 0 0 y 0 0 z -/ ring
    --> a : ℕ;  x✝² : a ∈ range 11;  b : ℕ;  x✝¹ : b ∈ range 11;  c : ℕ;  x✝ : c ∈ range 21  ⊢ (long)
    refine sum_congr rfl fun d _ => sum_congr rfl fun e _ => ?_
    --> d : ℕ;  x✝¹ : d ∈ range 11;  e : ℕ;  x✝ : e ∈ range 11  ⊢ (long)
    rw [ite_sum_zero]; refine sum_congr rfl fun f _ => ?_
    --> f : ℕ;  x✝ : f ∈ range 21  ⊢ (long)
    rw [← ite_and, ← mul_sum, cn_eq (by omega), cn_eq (by omega)]
    split
    --> h✝ : a + d = b + e ∧ (y + c + z + f) % 2 = 0 ∧ (c + f) % 2 = 0  ⊢ (long)
    · rw [if_pos (by idx), if_pos (by idx), show contract 3 2 0 0 y a b c 0 0 z d e f = _ from ct3 2 (((0, 0, y), a, b, c), (0, 0, z), d, e, f)]
      simp only [gm, ct, cf, Prod.fst_zero, Prod.snd_zero, Prod.fst_add, Prod.snd_add]; ring
    --> h✝ : ¬(a + d = b + e ∧ (y + c + z + f) % 2 = 0 ∧ (c + f) % 2 = 0)  ⊢ (long)
    by_cases g : gm ((a, b, c) + (d, e, f)) = 0
    --> g : gm ((a, b, c) + (d, e, f)) = 0  ⊢ (long)
    · rw [g]; /-> ⊢ 0 = (2 * (0 * if neut (tot (((0, 0, y), a, b, c), (0, 0, z), d, e, f)) then ct 2 2 (((0, 0, y), a, b, c), (0, 0, z), d, e, f) else 0) - 0 * if neut (tot (((0, 0, y), a, b, c), (0, 0, z), d, e, f)) then ct 1 2 (((0, 0, y), a, b, c), (0, 0, z), d, e, f) else 0) + 0 * ∑ i ∈ range 4, cf 2 (5 + i) 0 (a, b, c) (0, 0, y) * cf 2 (5 + i) 0 (d, e, f) (0, 0, z) -/ simp
    --> g : ¬gm ((a, b, c) + (d, e, f)) = 0  ⊢ (long)
    have := gm_supp g
    --> this : ((a, b, c) + (d, e, f)).1 = ((a, b, c) + (d, e, f)).2.1 ∧ ((a, b, c) + (d, e, f)).2.2 % 2 = 0
    --> ⊢ (long)
    rw [if_neg (by idx), if_neg (by idx), sum_eq_zero]; /-> ⊢ 0 = 2 * (gm ((a, b, c) + (d, e, f)) * 0) - gm ((a, b, c) + (d, e, f)) * 0 + gm ((a, b, c) + (d, e, f)) * 0 -/ simp
    --> ⊢ ∀ x ∈ range 4, cf 2 (5 + x) 0 (a, b, c) (0, 0, y) * cf 2 (5 + x) 0 (d, e, f) (0, 0, z) = 0
    intro r _; by_contra z; have := cf_supp (left_ne_zero_of_mul z); have := cf_supp (right_ne_zero_of_mul z); /-> h✝ : ¬(a + d = b + e ∧ (y + c + z✝ + f) % 2 = 0 ∧ (c + f) % 2 = 0);  r : ℕ;  a✝ : r ∈ range 4;  z : ¬cf 2 (5 + r) 0 (a, b, c) (0, 0, y) * cf 2 (5 + r) 0 (d, e, f) (0, 0, z✝) = 0;  this✝ : sp (0 + (a, b, c) + (0, 0, y));  this : sp (0 + (d, e, f) + (0, 0, z✝))  ⊢ False -/ idx
  simp only [k, Pi.add_apply, Pi.sub_apply, Pi.smul_apply, Finset.sum_apply, smul_eq_mul, sum_add_distrib, sum_sub_distrib, mul_assoc (2:ℝ), ← mul_sum _ _ (2:ℝ),
    e 1 (by omega), e 2 (by omega), Prod.swap, sum_comm (s := range 4)]
  ring

lemma symbol_eq (k) : Om * (gw k * (hA k + hB k)) = exp (-‖k‖^2) * ∑ n ∈ range 31, symbol n * (‖k‖^2)^n := by
  have e (K : ℝ) (h : |K| = ‖k‖) : hA k = PK K fun e => oneT e.1 e.2 := by
    obtain ⟨R, rfl⟩ := exists_iso (x := ez K) (y := k) (by simpa [ez]); /-> R : Space ≃ₗᵢ[ℝ] Space;  h : |K| = ‖R (ez K)‖  ⊢ hA (R (ez K)) = (PK K) fun e => oneT e.1 e.2 -/ rw [hA_inv, hA_axis F]
  have s (A B : ℕ) (d : ℕ → ℕ → ℕ) (h : ∀ y < A, ∀ z < B, d y z < 31) (c : ℕ → ℕ → ℝ) (x : ℝ) :
      ∑ n ∈ range 31, (∑ y ∈ range A, ∑ z ∈ range B, if d y z = n then c y z else 0) * x^n = ∑ y ∈ range A, ∑ z ∈ range B, c y z * x^d y z := by
    simp only [sum_mul]
    --> ⊢ ∑ x_1 ∈ range 31, ∑ x_2 ∈ range A, ∑ i ∈ range B, (if d x_2 i = x_1 then c x_2 i else 0) * x ^ x_1 = …
    refine sum_comm.trans (sum_congr rfl fun y hy => sum_comm.trans (sum_congr rfl fun z hz => ?_))
    --> y : ℕ;  hy : y ∈ range A;  z : ℕ;  hz : z ∈ range B
    --> ⊢ ∑ x_1 ∈ range 31, (if d y z = x_1 then c y z else 0) * x ^ x_1 = c y z * x ^ d y z
    simp [h y (mem_range.1 hy) z (mem_range.1 hz)]
  rw [sum_congr rfl fun n hn => by rw [symbol, if_pos (mem_range.1 hn), mul_assoc, add_mul], ← mul_sum, sum_add_distrib, ← mul_assoc, ← mul_assoc]
  refine congrArg₂ _ (by rw [Om, gw]; ring) (congrArg₂ _ ?_ ?_)
  --> ⊢ hA k = ∑ x ∈ range 31, (∑ y ∈ range 21, ∑ z ∈ range 21, if (y + z) / 2 = x then if (y + z) % 2 = 0 then oneT y z else 0 else 0) * (‖k‖ ^ 2) ^ x
  · rw [s _ _ _ (by omega), ← add_self_div_two (hA k)]
    --> ⊢ (hA k + hA k) / 2 = ∑ y ∈ range 21, ∑ z ∈ range 21, (if (y + z) % 2 = 0 then oneT y z else 0) * (‖k‖ ^ 2) ^ ((y + z) / 2)
    nth_rw 1 [e ‖k‖ (by simp), e (-‖k‖) (by simp)]
    --> ⊢ (((PK ‖k‖) fun e => oneT e.1 e.2) + (PK (-‖k‖)) fun e => oneT e.1 e.2) / 2 = …
    simp only [PK_at, ← sum_add_distrib, sum_div, sum_product]
    --> ⊢ ∑ x ∈ range 21, ∑ i ∈ range 21, (‖k‖ ^ (x + i) * oneT x i + (-‖k‖) ^ (x + i) * oneT x i) / 2 = …
    refine sum_congr rfl fun y _ => sum_congr rfl fun z _ => ?_
    --> y : ℕ;  x✝¹ : y ∈ range 21;  z : ℕ;  x✝ : z ∈ range 21
    --> ⊢ (‖k‖ ^ (y + z) * oneT y z + (-‖k‖) ^ (y + z) * oneT y z) / 2 = …
    split_ifs with c
    --> c : (y + z) % 2 = 0
    --> ⊢ (‖k‖ ^ (y + z) * oneT y z + (-‖k‖) ^ (y + z) * oneT y z) / 2 = oneT y z * (‖k‖ ^ 2) ^ ((y + z) / 2)
    · rw [(Nat.even_iff.2 c).neg_pow, ← pow_mul, show 2*((y+z)/2) = y+z by omega]; /-> ⊢ (‖k‖ ^ (y + z) * oneT y z + ‖k‖ ^ (y + z) * oneT y z) / 2 = oneT y z * ‖k‖ ^ (y + z) -/ ring
    --> c : ¬(y + z) % 2 = 0
    --> ⊢ (‖k‖ ^ (y + z) * oneT y z + (-‖k‖) ^ (y + z) * oneT y z) / 2 = 0 * (‖k‖ ^ 2) ^ ((y + z) / 2)
    · rw [(Nat.odd_iff.2 (by omega)).neg_pow]; /-> ⊢ (‖k‖ ^ (y + z) * oneT y z + -‖k‖ ^ (y + z) * oneT y z) / 2 = 0 * (‖k‖ ^ 2) ^ ((y + z) / 2) -/ ring
  --> ⊢ hB k = ∑ x ∈ range 31, (∑ r ∈ range 5, ((∑ y ∈ range 11, ∑ z ∈ range 11, if y + z = x then linC r y * linC r z else 0) + 2 * ∑ y ∈ range 11, ∑ z ∈ range 21, if y + z = x then linC r y * lamC r z else 0)) * (‖k‖ ^ 2) ^ x
  · simp only [sum_mul (range 5)]; rw [sum_comm]; refine sum_congr rfl fun r _ => ?_
    --> r : ℕ;  x✝ : r ∈ range 5
    --> ⊢ rad (linC r) 11 k * rad (linC r) 11 k + 2 * (rad (linC r) 11 k * rad (lamC r) 21 k) = ∑ x ∈ range 31, … * (‖k‖ ^ 2) ^ x
    simp only [add_mul, sum_add_distrib, mul_assoc (2:ℝ), ← mul_sum _ _ (2:ℝ)]
    --> ⊢ … = ∑ x ∈ range 31, … * (‖k‖ ^ 2) ^ x + 2 * ∑ i ∈ range 31, (∑ y ∈ range 11, ∑ z ∈ range 21, if y + z = i then linC r y * lamC r z else 0) * (‖k‖ ^ 2) ^ i
    rw [s _ _ _ (by omega), s _ _ _ (by omega)]
    --> ⊢ … = ∑ y ∈ range 11, ∑ z ∈ range 11, linC r y * linC r z * (‖k‖ ^ 2) ^ (y + z) + 2 * ∑ y ∈ range 11, ∑ z ∈ range 21, linC r y * lamC r z * (‖k‖ ^ 2) ^ (y + z)
    simp only [rad, sum_mul_sum, pow_add, mul_mul_mul_comm _ ((‖k‖^2)^_)]

lemma excess_tail {x} (h : 225 ≤ x) : excess x ≤ 0 := by
  have : exp (-x) * ∑ n ∈ range 31, symbol n * x^n ≤ exp (-225) * ∑ n ∈ range 31, |symbol n| * 225^n := by
    simp only [mul_sum]; refine sum_le_sum fun n hn => ?_
    --> n : ℕ;  hn : n ∈ range 31  ⊢ rexp (-x) * (symbol n * x ^ n) ≤ rexp (-225) * (|symbol n| * 225 ^ n)
    have x0 : 0 ≤ x := by linarith
    have n1 : (n:ℝ) ≤ 225 := by norm_cast; /-> ⊢ n ≤ 225 -/ idx
    trans exp (-x + n * (x/225-1)) * (|symbol n| * 225^n)
    --> ⊢ rexp (-x) * (symbol n * x ^ n) ≤ rexp (-x + ↑n * (x / 225 - 1)) * (|symbol n| * 225 ^ n)
    · rw [exp_add, exp_nat_mul, mul_assoc, mul_left_comm (_^n), ← mul_pow]; gcongr
      --> ⊢ symbol n ≤ |symbol n|
      · apply le_abs_self
      --> ⊢ x ≤ rexp (x / 225 - 1) * 225
      · linarith [add_one_le_exp (x/225-1)]
    --> ⊢ rexp (-x + ↑n * (x / 225 - 1)) * (|symbol n| * 225 ^ n) ≤ rexp (-225) * (|symbol n| * 225 ^ n)
    · gcongr; /-> ⊢ -x + ↑n * (x / 225 - 1) ≤ -225 -/ nlinarith
  rw [excess, show (13.52:ℝ) = 338/25 by norm_num]; /-> ⊢ rexp (-x) * ∑ n ∈ range 31, symbol n * x ^ n + parL 3 - x / (338 / 25) ≤ 0 -/ linarith [F.2.2.2.2.2.2.2.2.2.1]
omit F

lemma excess_le {a b x} (h1 : a ≤ x) (h2 : x ≤ b) : excess x ≤ excessHi a b := by
  have d (x : ℝ) : HasDerivAt excess (exp (-x) * (∑ n ∈ range 31, ((n+1 : ℕ) * symbol (n+1) - symbol n) * x^n) - 1/13.52) x := by
    refine ((((hasDerivAt_neg x).exp.mul (HasDerivAt.fun_sum fun n _ => (hasDerivAt_pow n x).const_mul (symbol n))).add_const _).sub
      ((hasDerivAt_id x).div_const _)).congr_deriv ?_
    --> ⊢ rexp (-x) * -1 * ∑ i ∈ range 31, symbol i * x ^ i + rexp (-x) * ∑ i ∈ range 31, symbol i * (↑i * x ^ (i - 1)) - 1 / 13.52 = … - 1 / 13.52
    have : ∑ n ∈ range 31, symbol n * (n * x^(n-1)) = ∑ n ∈ range 31, (n+1 : ℕ) * symbol (n+1) * x^n := by
      rw [sum_range_succ' _ 30, sum_range_succ _ 30, show symbol (30+1) = 0 from if_neg (by omega)]
      --> ⊢ ∑ k ∈ range 30, symbol (k + 1) * (↑(k + 1) * x ^ (k + 1 - 1)) + symbol 0 * (↑0 * x ^ (0 - 1)) = ∑ x_1 ∈ range 30, ↑(x_1 + 1) * symbol (x_1 + 1) * x ^ x_1 + ↑(30 + 1) * 0 * x ^ 30
      exact congrArg₂ _ (sum_congr rfl fun n _ => by rw [Nat.add_sub_cancel]; ring) (by simp)
    simp only [this, sub_mul, sum_sub_distrib]; /-> ⊢ … + rexp (-x) * ∑ n ∈ range 31, ↑(n + 1) * symbol (n + 1) * x ^ n - 1 / 13.52 = rexp (-x) * (∑ x_1 ∈ range 31, ↑(x_1 + 1) * symbol (x_1 + 1) * x ^ x_1 - ∑ x_1 ∈ range 31, symbol x_1 * x ^ x_1) - 1 / 13.52 -/ ring
  simp only [excessHi]
  --> ⊢ excess x ≤ excess a + max (max (rexp (-a) * (∑ x ∈ range 31, slopeC 0 x * a ^ x + ∑ x ∈ range 30, |∑ x_1 ∈ range 31, slopeC (x + 1) x_1 * a ^ (x_1 - (x + 1))| * (b - a) ^ (x + 1))) (rexp (-b) * (∑ x ∈ range 31, slopeC 0 x * a ^ x + ∑ x ∈ range 30, |∑ x_1 ∈ range 31, slopeC (x + 1) x_1 * a ^ (x_1 - (x + 1))| * (b - a) ^ (x + 1))) - 1 / 13.52) 0 * (b - a)
  generalize hD : ∑ n ∈ range 31, slopeC 0 n * a^n + _ = D
  --> D : ℝ
  --> hD : ∑ n ∈ range 31, slopeC 0 n * a ^ n + ∑ x ∈ range 30, |∑ x_1 ∈ range 31, slopeC (x + 1) x_1 * a ^ (x_1 - (x + 1))| * (b - a) ^ (x + 1) = D
  --> ⊢ excess x ≤ excess a + max (max (rexp (-a) * D) (rexp (-b) * D) - 1 / 13.52) 0 * (b - a)
  have := (convex_Icc a b).image_sub_le_mul_sub_of_deriv_le (f := excess) (fun x _ => (d x).continuousAt.continuousWithinAt)
    (fun x _ => (d x).differentiableAt.differentiableWithinAt) (C := max (max (exp (-a) * D) (exp (-b) * D) - 1/13.52) 0) (fun y hy => ?_) a ⟨le_rfl, h1.trans h2⟩ x ⟨h1, h2⟩ h1
  --> this : excess x - excess a ≤ max (max (rexp (-a) * D) (rexp (-b) * D) - 1 / 13.52) 0 * (x - a)
  · grw [sub_le_sub_right h2 a] at this; /-> this : excess x - excess a ≤ max (max (rexp (-a) * D) (rexp (-b) * D) - 1 / 13.52) 0 * (b - a) -/ linarith
  --> y : ℝ;  hy : y ∈ interior (Set.Icc a b)
  --> ⊢ deriv excess y ≤ max (max (rexp (-a) * D) (rexp (-b) * D) - 1 / 13.52) 0
  obtain ⟨y1, y2⟩ := interior_subset hy
  --> y1 : a ≤ y;  y2 : y ≤ b
  have : ∑ n ∈ range 31, ((n+1 : ℕ) * symbol (n+1) - symbol n) * y^n ≤ D := by
    trans ∑ j ∈ range 31, (∑ n ∈ range 31, slopeC j n * a^(n-j)) * (y-a)^j
    --> ⊢ … ≤ ∑ j ∈ range 31, (∑ n ∈ range 31, slopeC j n * a ^ (n - j)) * (y - a) ^ j
    · simp only [sum_mul]; rw [sum_comm]; refine sum_le_sum fun n hn => le_of_eq ?_
      --> n : ℕ;  hn : n ∈ range 31
      --> ⊢ (↑(n + 1) * symbol (n + 1) - symbol n) * y ^ n = ∑ x ∈ range 31, slopeC x n * a ^ (n - x) * (y - a) ^ x
      conv_lhs => rw [← sub_add_cancel y a, add_pow]
      --> ⊢ … * ∑ m ∈ range (n + 1), (y - a) ^ m * a ^ (n - m) * ↑(n.choose m) = …
      rw [sum_subset (range_mono (mem_range.1 hn)) fun j _ z => by rw [Nat.choose_eq_zero_of_lt (by idx)]; simp, mul_sum]
      --> ⊢ ∑ i ∈ range 31, … * ((y - a) ^ i * a ^ (n - i) * ↑(n.choose i)) = …
      exact sum_congr rfl fun j _ => by rw [slopeC]; /-> j : ℕ;  x✝ : j ∈ range 31  ⊢ … * ((y - a) ^ j * a ^ (n - j) * ↑(n.choose j)) = (↑(n + 1) * symbol (n + 1) - symbol n) * ↑(n.choose j) * a ^ (n - j) * (y - a) ^ j -/ ring
    --> ⊢ ∑ j ∈ range 31, (∑ n ∈ range 31, slopeC j n * a ^ (n - j)) * (y - a) ^ j ≤ D
    rw [← hD, sum_range_succ' _ 30, add_comm, pow_zero, mul_one]
    --> ⊢ ∑ n ∈ range 31, slopeC 0 n * a ^ (n - 0) + ∑ k ∈ range 30, (∑ n ∈ range 31, slopeC (k + 1) n * a ^ (n - (k + 1))) * (y - a) ^ (k + 1) ≤ ∑ n ∈ range 31, slopeC 0 n * a ^ n + ∑ x ∈ range 30, |∑ x_1 ∈ range 31, slopeC (x + 1) x_1 * a ^ (x_1 - (x + 1))| * (b - a) ^ (x + 1)
    have := sub_nonneg.2 y1
    --> this : 0 ≤ y - a
    exact add_le_add le_rfl (sum_le_sum fun j _ => by gcongr; /-> j : ℕ;  x✝ : j ∈ range 30  ⊢ ∑ n ∈ range 31, slopeC (j + 1) n * a ^ (n - (j + 1)) ≤ |∑ x ∈ range 31, slopeC (j + 1) x * a ^ (x - (j + 1))| -/ apply le_abs_self)
  grw [(d y).deriv, this, ← le_max_left _ (0:ℝ), sub_le_sub_iff_right, le_max_iff]
  --> ⊢ rexp (-y) * D ≤ rexp (-a) * D ∨ rexp (-y) * D ≤ rexp (-b) * D
  exact (le_total 0 D).imp (mul_le_mul_of_nonneg_right (by gcongr)) (mul_le_mul_of_nonpos_right (by gcongr))

lemma sqrt_orb {g : Space → ℝ} (hc : Continuous g) (g0 : ∀ k, 0 ≤ g k) (z : ∀ k, 15 < ‖k‖ → g k = 0) {ε : ℝ} (hε : 0 < ε) :
    ∃ m : Orb, (∀ k, g k ≤ m k * m k) ∧ gram m m ≤ (∫ k, g k) + ε := by
  let χ : ContDiffBump (0 : Space) := ⟨15, 16, by simp, by norm_num⟩
  obtain ⟨δ, δ0, hδ⟩ := exists_pos_mul_lt hε (3 * ∫ k, χ k)
  --> δ : ℝ;  δ0 : 0 < δ;  hδ : (3 * ∫ (k : Space), ↑χ k) * δ < ε
  have cs : HasCompactSupport g := .intro (isCompact_closedBall 0 15) fun k h => z k (by simpa using h)
  obtain ⟨h, sm, e⟩ := (cs.uniformContinuous_of_continuous hc).exists_contDiff_dist_le δ0
  --> h : Space → ℝ;  sm : ContDiff ℝ (↑⊤) h;  e : ∀ (a : Space), dist (h a) (g a) < δ
  simp only [Real.dist_eq, abs_lt] at e
  --> e : ∀ (a : Space), -δ < h a - g a ∧ h a - g a < δ
  have p (k) : 0 < h k + 2*δ := by linarith [(e k).1, g0 k]
  obtain ⟨m, hm⟩ : ∃ m : Orb, ∀ k, m k * m k = χ k * χ k * (h k + 2*δ) :=
    ⟨χ.hasCompactSupport.mul_right.toSchwartzMap (χ.contDiff.mul ((sm.add contDiff_const).sqrt fun k => (p k).ne')), fun k =>
      (mul_mul_mul_comm ..).trans (congrArg _ (mul_self_sqrt (p k).le))⟩
  refine ⟨m, fun k => ?_, ?_⟩
  --> k : Space  ⊢ g k ≤ m k * m k
  · rcases lt_or_ge 15 ‖k‖ with c | c
    --> c : 15 < ‖k‖
    · rw [z k c]; /-> ⊢ 0 ≤ m k * m k -/ apply mul_self_nonneg
    --> c : ‖k‖ ≤ 15
    · rw [hm, χ.one_of_mem_closedBall (by simpa)]; /-> ⊢ g k ≤ 1 * 1 * (h k + 2 * δ) -/ linarith [(e k).1]
  --> ⊢ gram m m ≤ (∫ (k : Space), g k) + ε
  have i : Integrable g := hc.integrable_of_hasCompactSupport cs
  refine (integral_mono_of_nonneg (.of_forall fun _ => mul_self_nonneg _) (i.add (χ.integrable.mul_const (3*δ))) (.of_forall fun k => ?_)).trans ?_
  --> k : Space  ⊢ (fun x => m x * m x) k ≤ (g + fun x => ↑χ x * (3 * δ)) k
  · have := p k; have := χ.nonneg (x := k); have := g0 k
    --> this✝¹ : 0 < h k + 2 * δ;  this✝ : 0 ≤ ↑χ k;  this : 0 ≤ g k
    simp only [hm, Pi.add_apply]
    --> ⊢ ↑χ k * ↑χ k * (h k + 2 * δ) ≤ g k + ↑χ k * (3 * δ)
    linear_combination (χ k * (h k + 2*δ) + g k) * χ.le_one (x := k) + χ k * (e k).2.le
  --> ⊢ ∫ (a : Space), (g + fun x => ↑χ x * (3 * δ)) a ≤ (∫ (k : Space), g k) + ε
  · rw [integral_add' i (χ.integrable.mul_const _), integral_mul_const]; /-> ⊢ (∫ (a : Space), g a) + (∫ (a : Space), ↑χ a) * (3 * δ) ≤ (∫ (k : Space), g k) + ε -/ linarith

include F
lemma pauli_le : ∫ k : Space, max (excess (‖k‖^2)) 0 ≤ pauli := by
  have n0 := (pars F).2.2.2.2.2
  --> n0 : 0 < sizeL 6
  have k0 (i) : 0 ≤ knot i := by unfold knot; /-> ⊢ 0 ≤ 5 * (↑i / ↑(sizeL 6)) + 10 * (↑i / ↑(sizeL 6)) ^ 8 -/ positivity
  let S (i : ℕ) := Metric.closedBall (0 : Space) (knot (i+1)) \ Metric.ball 0 (knot i)
  have m (i) : MeasurableSet (S i) := measurableSet_closedBall.diff measurableSet_ball
  let f (i : ℕ) := (S i).indicator fun _ => max (excessHi (knot i^2) (knot (i+1)^2)) 0
  have f0 (i k) : 0 ≤ f i k := Set.indicator_nonneg (by simp) _
  have i (i) (_ : i ∈ range (sizeL 6)) : Integrable (f i) :=
    (integrableOn_const (measure_ne_top_of_subset Set.diff_subset measure_closedBall_lt_top.ne)).integrable_indicator (m i)
  refine (integral_mono_of_nonneg (.of_forall fun _ => le_max_right _ _) (integrable_finset_sum _ i) (.of_forall fun k => ?_)).trans_eq
    ((integral_finset_sum _ i).trans (sum_congr rfl fun i _ => ?_))
  --> k : Space  ⊢ (fun x => max (excess (‖x‖ ^ 2)) (0 x)) k ≤ (fun a => ∑ i ∈ range (sizeL 6), f i a) k
  · have p := sum_nonneg (s := range (sizeL 6)) fun i _ => f0 i k
    --> p : 0 ≤ ∑ i ∈ range (sizeL 6), f i k
    rcases le_total 15 ‖k‖ with c | c
    --> c : 15 ≤ ‖k‖
    · exact max_le ((excess_tail F (by nlinarith)).trans p) p
    --> c : ‖k‖ ≤ 15
    obtain ⟨i, hi, i1, i2⟩ := find_bin knot n0 (x := ‖k‖) (by simp [knot]) (by simp [knot, n0.ne']; /-> ⊢ ‖k‖ ≤ 5 + 10 -/ linarith)
    --> i : ℕ;  hi : i < sizeL 6;  i1 : knot i ≤ ‖k‖;  i2 : ‖k‖ ≤ knot (i + 1)
    refine le_trans ?_ (single_le_sum (fun i _ => f0 i k) (mem_range.2 hi))
    --> ⊢ (fun x => max (excess (‖x‖ ^ 2)) (0 x)) k ≤ f i k
    simp only [f]; rw [Set.indicator_of_mem (by simp [S, i1, i2])]
    --> ⊢ max (excess (‖k‖ ^ 2)) (0 k) ≤ max (excessHi (knot i ^ 2) (knot (i + 1) ^ 2)) 0
    have := k0 i
    --> this : 0 ≤ knot i
    exact max_le_max (excess_le (by gcongr) (by gcongr)) le_rfl
  --> i : ℕ;  x✝ : i ∈ range (sizeL 6)
  --> ⊢ ∫ (a : Space), f i a = 4 * π / 3 * (knot (i + 1) ^ 3 - knot i ^ 3) * max (excessHi (knot i ^ 2) (knot (i + 1) ^ 2)) 0
  · rw [integral_indicator_const _ (m i), measureReal_diff (Metric.ball_subset_closedBall.trans (Metric.closedBall_subset_closedBall (by unfold knot; /-> ⊢ 5 * (↑i / ↑(sizeL 6)) + 10 * (↑i / ↑(sizeL 6)) ^ 8 ≤ 5 * (↑(i + 1) / ↑(sizeL 6)) + 10 * (↑(i + 1) / ↑(sizeL 6)) ^ 8 -/ gcongr <;> simp)))
      measurableSet_ball measure_closedBall_lt_top.ne, ← Measure.addHaar_real_closedBall_eq_addHaar_real_ball]
    --> ⊢ (volume.real (Metric.closedBall 0 (knot (i + 1))) - volume.real (Metric.closedBall 0 (knot i))) • … = 4 * π / 3 * (knot (i + 1) ^ 3 - knot i ^ 3) * max (excessHi (knot i ^ 2) (knot (i + 1) ^ 2)) 0
    have v (i) : volume.real (Metric.closedBall (0 : Space) (knot i)) = 4*π/3 * knot i^3 := by
      have := k0 i; /-> this : 0 ≤ knot i -/ rw [Measure.real, vol_ball _ this, ENNReal.toReal_ofReal (by positivity)]
    rw [v, v, smul_eq_mul]; /-> ⊢ (4 * π / 3 * knot (i + 1) ^ 3 - 4 * π / 3 * knot i ^ 3) * … = … -/ ring

theorem lower_bound {b : ℝ} (hb : b < lowerE) : Claim b := by
  have o := Om_pos; have dp := dens_pos; have := sub_pos.2 hb
  --> o : 0 < Om;  dp : 0 < _root_.dens;  this : 0 < lowerE - b
  obtain ⟨m, m1, m2⟩ := sqrt_orb (g := fun k => max (excess (‖k‖^2)) 0 / Om) (by unfold excess; fun_prop) (fun _ => by positivity)
    (fun k c => by rw [max_eq_right (excess_tail F (by nlinarith)), zero_div]) (ε := (lowerE - b) * dens / 4) (by positivity)
  --> m : Orb;  m1 : ∀ (k : Space), max (excess (‖k‖ ^ 2)) 0 / Om ≤ m k * m k
  --> m2 : gram m m ≤ (∫ (k : Space), max (excess (‖k‖ ^ 2)) 0 / Om) + (lowerE - b) * _root_.dens / 4
  refine Many.claim (μ := parL 3) ((valid.add (.pauli m)).congr (fun _ _ _ _ => add_zero _) (fun _ => rfl) rfl) (two_body F) (VV_short F) (fun k => ?_) ?_
  --> k : Space  ⊢ Om * (gw k * (hA k + hB k) + -1 * (m k * m k)) ≤ ‖k‖ ^ 2 / 2.6 ^ 2 / 2 - parL 3
  · have := (le_max_left _ _).trans ((div_le_iff₀ o).1 (m1 k))
    --> this : excess (‖k‖ ^ 2) ≤ m k * m k * Om
    rw [excess, ← symbol_eq F, show (13.52:ℝ) = 2.6^2*2 by norm_num, ← div_div] at this; /-> this : Om * (gw k * (hA k + hB k)) + parL 3 - ‖k‖ ^ 2 / 2.6 ^ 2 / 2 ≤ m k * m k * Om -/ linarith
  --> ⊢ b < parL 3 - (vacuum + 2 * gram m m) / _root_.dens + VV 0 / 2 - (_root_.dens * ∫ (x : Space), VV x) / 2
  · grw [integral_div, pauli_le F] at m2
    --> m2 : gram m m ≤ pauli / Om + (lowerE - b) * _root_.dens / 4
    rw [VV_zero F, (VV_int F).2]
    --> ⊢ b < … + -(2 / √π * parL 0 + sincM 1) / 2 - _root_.dens * (π / parL 0 ^ 2 - ∑ j ∈ range nS, sincC j * ((√π / parL 2) ^ 3 * rexp (-sincQ j ^ 2 / (4 * parL 2 ^ 2)))) / 2
    simp only [lowerE, _root_.dens, Om] at hb m2 ⊢
    --> hb : b < parL 3 - (vacuum + 2 * pauli / (2 * π * 2.6) ^ 3) * 6.448 ^ 3 - (2 / √π * parL 0 + sincM 1) / 2 - (π / parL 0 ^ 2 - ∑ j ∈ range nS, sincC j * ((√π / parL 2) ^ 3 * rexp (-sincQ j ^ 2 / (4 * parL 2 ^ 2)))) / 6.448 ^ 3 / 2
    --> m2 : gram m m ≤ pauli / (2 * π * 2.6) ^ 3 + (parL 3 - (vacuum + 2 * pauli / (2 * π * 2.6) ^ 3) * 6.448 ^ 3 - (2 / √π * parL 0 + sincM 1) / 2 - (π / parL 0 ^ 2 - ∑ j ∈ range nS, sincC j * ((√π / parL 2) ^ 3 * rexp (-sincQ j ^ 2 / (4 * parL 2 ^ 2)))) / 6.448 ^ 3 / 2 - b) * (1 / 6.448 ^ 3) / 4
    --> ⊢ b < parL 3 - (vacuum + 2 * gram m m) / (1 / 6.448 ^ 3) + -(2 / √π * parL 0 + sincM 1) / 2 - 1 / 6.448 ^ 3 * … / 2
    linear_combination hb / 2 + 2 * 6.448^3 * m2
end Low
end

theorem main : Facts → Claim (-0.08628) ∧ ¬Claim (-0.0590012) := by
  rintro ⟨u0, u1, u2, u3, u4, u5, u6, u7, u8, l0, l1, l2, l3, l4, l5, l6, l7, l8, l9, l10, l11, l12, l13, -⟩
  --> u0 : ∀ g < 4, Numerics.grid g 0 = 0 ∧ 23 ≤ Numerics.grid g (Numerics.sizeU g) ∧ ∀ i < Numerics.sizeU g, 0 ≤ Numerics.grid g i ∧ Numerics.grid g i ≤ Numerics.grid g (i + 1) ∧ Numerics.grid g (i + 1) ≤ 30
  --> u1 : ∀ i < 8, 0 < Numerics.parU i
  --> u2 : ∀ i < Numerics.sizeU 4, 0 ≤ Numerics.lensC i ∧ 0 < Numerics.lensS i ∧ Numerics.lensS i ≤ 2.5
  --> u3 : ∀ i < Numerics.sizeU 3, Numerics.parent i < Numerics.sizeU 2 ∧ Numerics.grid 2 (Numerics.parent i) ≤ Numerics.grid 3 i ∧ Numerics.grid 3 (i + 1) ≤ Numerics.grid 2 (Numerics.parent i + 1)
  --> u4 : 0 < Numerics.sizeU 5
  --> u5 : ∀ i < Numerics.sizeU 1, 0 ≤ Numerics.gLo (Numerics.grid 1 i) (Numerics.grid 1 (i + 1))
  --> u6 : Numerics.radSum 3 ≤ Numerics.parU 1 * 0.999999999999
  --> u7 : ∀ s < 2, ∀ p < Numerics.sizeU 1, Numerics.luneT s p ≤ 1;  u8 : Numerics.upperE < -590012e-7
  --> l0 : ∀ a < 11, ∀ b < 11, ∀ c < 11, ∀ d < 11, ∑ e ∈ Finset.range 11, ∑ f ∈ Finset.range 11, ↑e.factorial * ↑f.factorial * (Numerics.her2 a b e f * Numerics.her2 c d f e) = Numerics.her2 (a + c) (b + d) 0 0
  --> l1 : ∀ a < 21, ∀ c < 21, ∑ e ∈ Finset.range 21, ↑e.factorial / ↑(2 ^ e) * (Numerics.her1 a e * Numerics.her1 c e) = Numerics.her1 (a + c) 0
  --> l2 : ∀ b < 82, ∀ i < Numerics.blockSize b, 2 * max (Numerics.expo b i 0) (Numerics.expo b i 1) + Numerics.expo b i 2 ≤ 40 ∧ 2 * (Numerics.expo b i 0 + 20 - Numerics.expo b i 1) + Numerics.expo b i 2 % 2 = b ∧ Numerics.position (Numerics.expo b i 0) (Numerics.expo b i 1) (Numerics.expo b i 2) = i
  --> l3 : ∀ a < 21, ∀ b < 21, ∀ c < 41 - 2 * max a b, Numerics.position a b c < Numerics.blockSize (2 * (a + 20 - b) + c % 2) ∧ Numerics.expo (2 * (a + 20 - b) + c % 2) (Numerics.position a b c) 0 = a ∧ Numerics.expo (2 * (a + 20 - b) + c % 2) (Numerics.position a b c) 1 = b ∧ Numerics.expo (2 * (a + 20 - b) + c % 2) (Numerics.position a b c) 2 = c
  --> l4 : ∀ j < Numerics.nS, 0 < Numerics.sincQ j ∧ 0 ≤ Numerics.sincC j
  --> l5 : 0 < Numerics.parL 0 ∧ Numerics.parL 0 ≤ Numerics.parL 1 ∧ Numerics.parL 1 ≤ Numerics.parL 2 ∧ Numerics.parL 2 ≤ 0.1 ∧ 0 < Numerics.nR ∧ 0 < Numerics.sizeL 6
  --> l6 : 1 + Numerics.sincM 1 ≤ 2 / √Real.pi * (Numerics.parL 1 - Numerics.parL 0) * Real.exp ((Numerics.parL 2 ^ 2 - Numerics.parL 1 ^ 2) * 640000)
  --> l7 : ∀ i < Numerics.nR, 0 < Numerics.pairLo i
  --> l8 : ∀ b < 82, Numerics.psd (Numerics.blockSize b) fun k l => ↑(if k = l then 1 else 0) - ∑ i ∈ Finset.range (Numerics.blockSize b), Numerics.frameH b k i * Numerics.frameM b l i
  --> l9 : Real.exp (-225) * ∑ n ∈ Finset.range 31, |Numerics.symbol n| * 225 ^ n + Numerics.parL 3 ≤ 16
  --> l10 : -8628e-5 < Numerics.lowerE;  l11 : Numerics.cutX 0 = 0
  --> l12 : ∀ v < Numerics.nX + 1, ∀ b < 82, ∀ c < 21, b < 40 ∨ Numerics.psd (Numerics.blockSize b) fun i j => Numerics.bernExp v c * Numerics.below b i j - ∑ n ∈ Finset.range (Numerics.powers b i j), Numerics.bern v c n * Numerics.kernelT b i j n
  --> l13 : ∀ b < 40, Numerics.blockSize (Numerics.mirror b) = Numerics.blockSize b ∧ ∀ i < Numerics.blockSize b, Numerics.expo (Numerics.mirror b) i 0 = Numerics.expo b i 1 ∧ Numerics.expo (Numerics.mirror b) i 1 = Numerics.expo b i 0 ∧ Numerics.expo (Numerics.mirror b) i 2 = Numerics.expo b i 2
  exact ⟨Low.lower_bound ⟨l0, l1, l2, l3, l4, l5, l6, l7, l8, l9, lt_trans (by norm_num) l10, l11, l12, l13, trivial⟩ l10,
    upper_bound ⟨u0, u1, u2, u3, u4, u5, u6, u7, u8.trans (by norm_num), trivial⟩ u8⟩
```
